# BeBS⁺ in a magnetic field: bounds proved in Lean

## Problem

I want rigorous lower and upper bounds on the ground-state energy of the ion BeBS⁺ (SMILES [Be+][B]=S) in a magnetic field, in hartree. The field is uniform, along z, and of strength 1.3 in atomic units (one unit is 235,052 tesla). It acts on the electrons' motion and on their spins, with g = 2, and the energy is the lowest over all spin states. Otherwise the Hamiltonian is the nonrelativistic Coulomb one, with fixed point nuclei, and the energy includes their repulsion. The Lean file below gives their positions in bohr.

## Result

The exact value is between -445.6059 and -440.7687. The bounds differ by 1.1% of the size of the lower one.

## The claim in Lean 4

```lean
import Mathlib

open MeasureTheory

abbrev Space := EuclideanSpace ℝ (Fin 3)

/-- `N` quantum particles: their masses, their potential energy, and a condition on their wave function. -/
structure Particles (N : ℕ) where
  mass : Fin N → ℝ
  potential : (Fin N → Space) → ℝ
  Allowed : ((Fin N → Space) → ℝ) → Prop

def Particles.IsState {N : ℕ} (S : Particles N) (ψ : (Fin N → Space) → ℝ) : Prop :=
  ContDiff ℝ (⊤ : ℕ∞) ψ ∧ HasCompactSupport ψ ∧ S.Allowed ψ ∧ ∫ x, ψ x ^ 2 = 1

noncomputable def kinetic {N : ℕ} (mass : Fin N → ℝ) (ψ : (Fin N → Space) → ℝ)
    (x : Fin N → Space) : ℝ :=
  ∑ i, ∑ k, fderiv ℝ ψ x (Pi.single i (EuclideanSpace.single k 1)) ^ 2 / (2 * mass i)

noncomputable def Particles.energy {N : ℕ} (S : Particles N) (ψ : (Fin N → Space) → ℝ) : ℝ :=
  ∫ x, (kinetic S.mass ψ x + S.potential x * ψ x ^ 2)

noncomputable def Particles.groundEnergy {N : ℕ} (S : Particles N) : ℝ :=
  sInf (S.energy '' {ψ | S.IsState ψ})

/-- The Pauli principle for electrons, of which the first `up` have spin up and the rest spin down. -/
def Pauli {N : ℕ} (up : ℕ) (ψ : (Fin N → Space) → ℝ) : Prop :=
  ∀ i j : Fin N, i ≠ j → (i.val < up ↔ j.val < up) → ∀ x, ψ (x ∘ Equiv.swap i j) = -ψ x

/-- The Coulomb energy of electrons at `x`, among nuclei given as (charge, position). -/
noncomputable def coulomb {N : ℕ} (nuclei : List (ℝ × Space)) (x : Fin N → Space) : ℝ :=
  ∑ i, ((∑ j ∈ Finset.Iio i, 1 / ‖x i - x j‖) - (nuclei.map fun n => n.1 / ‖x i - n.2‖).sum)

/-- The Coulomb repulsion of the nuclei, with each pair counted once. -/
noncomputable def nuclearRepulsion : List (ℝ × Space) → ℝ
  | [] => 0
  | n :: rest => (rest.map fun m => n.1 * m.1 / ‖n.2 - m.2‖).sum + nuclearRepulsion rest

/-- `N` electrons, `up` of them with spin up, among fixed nuclei. -/
noncomputable def molecule (N up : ℕ) (nuclei : List (ℝ × Space)) : Particles N where
  mass _ := 1
  potential x := coulomb nuclei x + nuclearRepulsion nuclei
  Allowed := Pauli up

/-- The same particles, with a further condition on their wave function. -/
def Particles.restrict {N : ℕ} (S : Particles N) (P : ((Fin N → Space) → ℝ) → Prop) : Particles N :=
  { S with Allowed := fun ψ => S.Allowed ψ ∧ P ψ }

/-- The same particles, with `V` added to their potential energy. -/
def Particles.perturb {N : ℕ} (S : Particles N) (V : (Fin N → Space) → ℝ) : Particles N :=
  { S with potential := fun x => S.potential x + V x }

/-- The energy levels, by the min-max principle. They are counted from 0, with multiplicity. -/
noncomputable def Particles.level {N : ℕ} (S : Particles N) (k : ℕ) : ℝ :=
  sInf {E | ∃ ψ : Fin (k + 1) → (Fin N → Space) → ℝ, ∀ c : Fin (k + 1) → ℝ, ∑ a, c a ^ 2 = 1 →
    S.IsState (∑ a, c a • ψ a) ∧ S.energy (∑ a, c a • ψ a) ≤ E}

noncomputable def mean {N : ℕ} (f ψ : (Fin N → Space) → ℝ) : ℝ :=
  ∫ x, f x * ψ x ^ 2

/-- The value of `A` in the ground state, or its least value if there are several: the lower limit of
`A ψ` as the energy of `ψ` tends to the lowest. -/
noncomputable def Particles.groundValue {N : ℕ} (S : Particles N) (A : ((Fin N → Space) → ℝ) → ℝ) : ℝ :=
  sSup {a | ∃ ε > 0, ∀ ψ, S.IsState ψ → S.energy ψ ≤ S.groundEnergy + ε → a ≤ A ψ}

/-- The lowest energy of particles of charge -1 in a magnetic field with vector potential `A`, without
their spins' energy. The wave function is complex. -/
noncomputable def Particles.magneticEnergy {N : ℕ} (S : Particles N) (A : Space → Space) : ℝ :=
  sInf {E | ∃ ψ : (Fin N → Space) → ℂ, ContDiff ℝ (⊤ : ℕ∞) ψ ∧ HasCompactSupport ψ ∧
    S.Allowed (fun x => (ψ x).re) ∧ S.Allowed (fun x => (ψ x).im) ∧ (∫ x, ‖ψ x‖ ^ 2) = 1 ∧
    E = ∫ x, ((∑ i, ∑ k, ‖fderiv ℝ ψ x (Pi.single i (EuclideanSpace.single k 1)) +
      Complex.I * (A (x i) k : ℝ) * ψ x‖ ^ 2 / (2 * S.mass i)) + S.potential x * ‖ψ x‖ ^ 2)}

/-- The lowest energy in a uniform field `B` along z, if `up` of the `N` electrons have spin along it. -/
noncomputable def energyInField (B : ℝ) (N up : ℕ) (nuclei : List (ℝ × Space)) : ℝ :=
  (molecule N up nuclei).magneticEnergy (fun r => !₂[-B * r 1 / 2, B * r 0 / 2, 0]) +
    B * ((up : ℝ) - (N : ℝ) / 2)

noncomputable def nuclei : List (ℝ × Space) :=
  [(4, !₂[-4.769, 0, 0]), (5, !₂[-1.4, 0, 0]), (16, !₂[1.63, 0, 0])]

noncomputable def quantity : ℝ :=
  ⨅ up : Fin 25, energyInField 1.3 24 up.val nuclei

def Claim (bound : ℝ) : Prop :=
  bound ≤ quantity
```

## Numerical facts

These assertions were checked in ball arithmetic. The proof assumes them, as the proposition `Facts` about exact real numbers, with their definitions in the namespace `Numerics`. A body of `...` stands for an array in the certificate.

```python
# Ragged tables are looked up through index data. A lookup that misses reads outside this table and stops the check.
@table(1)
def Miss(n: Nat) -> Real:
    return 0
@table(200)
def DF(n: Nat) -> Real:
    return 1 if n==0 else (0 if n==1 else (n-1)*DF(n-2))
@table(90, 90)
def CH(n: Nat, k: Nat) -> Real:
    return choose(n,k)
@table(90)
def FC(n: Nat) -> Real:
    return factorial(n)
@table(3)
def Xn(c: Nat) -> Real:
    return 1.63 if c==0 else -1.4 if c==1 else -4.769
def Zn(c: Nat) -> Real:
    return 16 if c==0 else 5 if c==1 else real(4)
# Orthonormal atomic orbitals: a solid harmonic times a sum of Gaussians.
def an(i0: Nat) -> Nat: ...
def am(i0: Nat) -> Nat: ...
def nco(i0: Nat) -> Nat: ...
def nE(i0: Nat) -> Nat: ...
def nA(i0: Nat) -> Nat: ...
def ya(i0: Nat, i1: Nat) -> Nat: ...
def na(i0: Nat, i1: Nat) -> Nat: ...
def yl(i0: Nat) -> Nat: ...
def yn(i0: Nat) -> Nat: ...
def ym(i0: Nat, i1: Nat, i2: Nat) -> Nat: ...
def nr(i0: Nat, i1: Nat) -> Nat: ...
def ea(i0: Nat, i1: Nat) -> Real: ...
def yc(i0: Nat, i1: Nat) -> Real: ...
def C0(i0: Nat, i1: Nat, i2: Nat, i3: Nat) -> Real: ...
def Dr0(i0: Nat, i1: Nat, i2: Nat, i3: Nat) -> Real: ...
RM0 = sqrt(2*pi)**3
def rm(d: Nat, a: Real) -> Real:
    return RM0*sqrt(1/(2*a))**(d+3)
def mo3(a: Nat, b: Nat, c: Nat) -> Real:
    return DF(a)*DF(b)*DF(c)
def AYf(y: Nat, z: Nat, a: Nat, b: Nat, c: Nat) -> Real:
    return sum((yc(y,u)*yc(z,v)*mo3(ym(y,u,0)+ym(z,v,0)+a, ym(y,u,1)+ym(z,v,1)+b, ym(y,u,2)+ym(z,v,2)+c)) for u in range(yn(y)) for v in range(yn(z)))
assert all((yl(y)<5 and all((ym(y,u,0)+ym(y,u,1)+ym(y,u,2)==yl(y)) for u in range(yn(y))) and 0<AYf(y,y,0,0,0) and all((y==z or AYf(y,z,0,0,0)==0) for z in range(25))) for y in range(25))
@table(25)
def yN(y: Nat) -> Real:
    return 1/sqrt(AYf(y,y,0,0,0))
@table(3, 5, 16, 16)
def AGr(c: Nat, l: Nat, i: Nat, j: Nat) -> Real:
    return sum((C0(c,l,i,e)*C0(c,l,j,f)*rm(l+l,ea(c,e)+ea(c,f))) for e in range(nE(c)) for f in range(nE(c)))
@table(3, 5, 16, 16)
def AGs(c: Nat, l: Nat, n: Nat, e: Nat) -> Real:
    return (real(1) if n==e else 0)-sum((sum((AGs(c,l,j,f)*AGr(c,l,f,n)) for f in range(nr(c,l)))/sum((AGs(c,l,j,f)*AGs(c,l,j,g)*AGr(c,l,f,g)) for f in range(nr(c,l)) for g in range(nr(c,l)))*AGs(c,l,j,e)) for j in range(n)) if n<nr(c,l) else 0
def AGn(c: Nat, l: Nat, j: Nat) -> Real:
    return sum((AGs(c,l,j,f)*AGs(c,l,j,g)*AGr(c,l,f,g)) for f in range(nr(c,l)) for g in range(nr(c,l)))
@table(3, 5, 16, 16)
def CR(c: Nat, l: Nat, n: Nat, e: Nat) -> Real:
    return sum((AGs(c,l,n,j)/sqrt(AGn(c,l,n))*C0(c,l,j,e)) for j in range(nr(c,l)))
def lq(c: Nat, p: Nat) -> Nat:
    return yl(ya(c,p))
def Cq(c: Nat, p: Nat, e: Nat) -> Real:
    return CR(c,lq(c,p),na(c,p),e)
assert all((0.29<ea(c,e)) for c in range(3) for e in range(nE(c)))
assert all((0<AGn(c,l,n)) for c in range(3) for l in range(5) for n in range(nr(c,l)))
assert all((ya(c,p)<25 and na(c,p)<nr(c,lq(c,p)) and all((p==q or not (ya(c,p)==ya(c,q) and na(c,p)==na(c,q))) for q in range(an(c)))) for c in range(3) for p in range(an(c)))
def Del(c: Nat, a: Nat, b: Nat) -> Real:
    return Dr0(c,lq(c,a),na(c,a),na(c,b)) if ya(c,a)==ya(c,b) else 0
# Short-range kernels and weights.
def nK(i0: Nat) -> Nat: ...
def aS(i0: Nat) -> Real: ...
def cS(i0: Nat) -> Real: ...
def lam(i0: Nat, i1: Nat) -> Real: ...
def tk(i0: Nat, i1: Nat) -> Real: ...
def tc(i0: Nat, i1: Nat, i2: Nat) -> Real: ...
def envk(i0: Nat) -> Real: ...
def omw(i0: Nat, i1: Nat) -> Real: ...
def ck(c: Nat, k: Nat) -> Real:
    return cS(k)*lam(c,k)
@table(3, 5)
def oc(c: Nat, w: Nat) -> Real:
    return omw(c,2)*choose(4,w)*(-1)**w+(omw(c,0)-omw(c,1) if w==0 else omw(c,1) if w==1 else 0)
assert all((0<aS(k) and 0<=cS(k)) for k in range(11))
assert all((nK(c)<=11 and 0<=envk(c) and 0<omw(c,0) and 0<=omw(c,1) and 0<=omw(c,2) and all((0<=lam(c,k) and 0<=tk(c,k) and tk(c,k)<=1) for k in range(11))) for c in range(3))
# Potentials: 0 one, 1 mean field, 2 residual weight, 3 to 5 tail weights, 6 trial attraction, 7 and 8 radial envelopes.
def gn(i0: Nat) -> Nat: ...
def ns() -> Nat: ...
def sC(i0: Nat) -> Nat: ...
def jC(i0: Nat) -> Nat: ...
def ga(i0: Nat, i1: Nat) -> Real: ...
def gz(i0: Nat, i1: Nat) -> Real: ...
def gd(i0: Nat, i1: Nat, i2: Nat) -> Real: ...
def gc(i0: Nat, i1: Nat, i2: Nat) -> Real: ...
def sa(i0: Nat) -> Real: ...
def sz(i0: Nat) -> Real: ...
def ja(i0: Nat) -> Real: ...
def Xout() -> Real: ...
def gX(p: Nat, g: Nat, s: Nat) -> Real:
    return Xn(s)+gd(p,g,s)
@table(9, 48, 3)
def gb(p: Nat, g: Nat, s: Nat) -> Real:
    return ga(p,g)*gX(p,g,s)
@table(9, 48, 3)
def gE(p: Nat, g: Nat, s: Nat) -> Real:
    return ga(p,g)*gX(p,g,s)**2
assert all((0<=ga(p,g) and 0<=gz(p,g)) for p in range(9) for g in range(gn(p)))
assert gn(0)==1 and ga(0,0)==0 and gz(0,0)==0 and gc(0,0,0)==1 and gc(0,0,1)==0 and gc(0,0,2)==0
@table(4)
def cX(c: Nat) -> Real:
    return Xn(c) if c<3 else Xout()
def sX(s: Nat) -> Real:
    return cX(sC(s))
assert all((0<sa(s) and 0<sz(s) and 0<=ja(s)) for s in range(ns()))
# One-electron integrals of London Gaussians against products of three potentials.
def wP(i0: Nat, i1: Nat) -> Nat: ...
def dgT(i0: Nat, i1: Nat, i2: Nat) -> Nat: ...
def dgP(i0: Nat, i1: Nat, i2: Nat) -> Nat: ...
assert all((wP(w,i)<9) for w in range(9) for i in range(3))
@table(ns())
def sA(s: Nat) -> Real:
    return sa(s)+ja(s)
@table(ns())
def sZ(s: Nat) -> Real:
    return sz(s)+ja(s)
@table(ns(), ns())
def pA(s: Nat, r: Nat) -> Real:
    return sA(s)+sA(r)
@table(ns(), ns())
def pZ(s: Nat, r: Nat) -> Real:
    return sZ(s)+sZ(r)
@table(ns(), ns())
def pB(s: Nat, r: Nat) -> Real:
    return sa(s)*sX(s)+ja(s)*Xn(jC(s))+sa(r)*sX(r)+ja(r)*Xn(jC(r))+13/40*(sX(s)-sX(r))
@table(ns(), ns())
def pD(s: Nat, r: Nat) -> Real:
    return 13/20*(sX(r)-sX(s))
@table(ns(), ns())
def pE(s: Nat, r: Nat) -> Real:
    return sa(s)*sX(s)**2+ja(s)*Xn(jC(s))**2+sa(r)*sX(r)**2+ja(r)*Xn(jC(r))**2
@table(9, 48, 48, 4)
def cA(w: Nat, h: Nat, g: Nat, f: Nat) -> Real:
    return ga(wP(w,2),h)+ga(wP(w,1),g)+ga(wP(w,0),f)
@table(9, 48, 48, 4)
def cZ(w: Nat, h: Nat, g: Nat, f: Nat) -> Real:
    return gz(wP(w,2),h)+gz(wP(w,1),g)+gz(wP(w,0),f)
def Xt(u: Real, d: Real, x: Real, b: Real, e: Real, t: Nat) -> Real:
    y = b*u
    return exp(y*(b+d)-e)*(y-x)**t
def Xu(p: Nat, f: Nat, u: Real, d: Real, x: Real, b: Real, e: Real, t: Nat) -> Real:
    return sum(((0 if gc(p,f,i) == 0 else gc(p,f,i)*(Xt(u,d,x,b+gb(p,f,i),e+gE(p,f,i),t)))) for i in range(3))
def Xv(q: Nat, g: Nat, p: Nat, f: Nat, u: Real, d: Real, x: Real, b: Real, e: Real, t: Nat) -> Real:
    return sum(((0 if gc(q,g,i) == 0 else gc(q,g,i)*(Xu(p,f,u,d,x,b+gb(q,g,i),e+gE(q,g,i),t)))) for i in range(3))
def Xm0(w: Nat, s: Nat, r: Nat, h: Nat, t: Nat, g: Nat, f: Nat) -> Real:
    u = 1/(pA(s,r)+cA(w,h,g,f))
    return pi*u*sqrt(pi/(pZ(s,r)+cZ(w,h,g,f)))*sum(((0 if gc(wP(w,0),f,i) == 0 else gc(wP(w,0),f,i)*(Xv(wP(w,2),h,wP(w,1),g,u,pD(s,r),sX(s),pB(s,r)+gb(wP(w,0),f,i),pE(s,r)+gE(wP(w,0),f,i),t)))) for i in range(3))
def xN(i0: Nat, i1: Nat, i2: Nat, i3: Nat) -> Nat: ...
def xO(i0: Nat, i1: Nat, i2: Nat, i3: Nat) -> Nat: ...
def xD(i0: Nat, i1: Nat, i2: Nat) -> Nat: ...
def xC(w: Nat, h: Nat, g: Nat, f: Nat, m: Nat) -> Real:
    return gc(wP(w,0),f,m//3//3)*gc(wP(w,2),h,m//3%3)*gc(wP(w,1),g,m%3)
assert all((xN(w,h,g,f)==0 or (all((xD(w,xO(w,h,g,f)+k,3)<27 and xD(w,xO(w,h,g,f)+k,0)==h and xD(w,xO(w,h,g,f)+k,1)==g and xD(w,xO(w,h,g,f)+k,2)==f) for k in range(xN(w,h,g,f))) and all((xC(w,h,g,f,m)==0 or sum((real(1) if xD(w,xO(w,h,g,f)+k,3)==m else 0) for k in range(xN(w,h,g,f)))==1) for m in range(27)))) for w in range(9) for h in range(48) for g in range(48) for f in range(4))
def xT0(w: Nat, h: Nat, g: Nat, f: Nat, m: Nat, e: Nat) -> Real:
    return xC(w,h,g,f,m) if e==0 else gb(wP(w,0),f,m//3//3)+gb(wP(w,2),h,m//3%3)+gb(wP(w,1),g,m%3) if e==1 else gE(wP(w,0),f,m//3//3)+gE(wP(w,2),h,m//3%3)+gE(wP(w,1),g,m%3)
@table(9, 24000, 3)
def xT(w: Nat, z: Nat, e: Nat) -> Real:
    return xT0(w,xD(w,z,0),xD(w,z,1),xD(w,z,2),xD(w,z,3),e)
def Iv_f(w: Nat, s: Nat, r: Nat, h: Nat, g: Nat, f: Nat, e: Nat) -> Real:
    return 1/(pA(s,r)+cA(w,h,g,f)) if e==0 else 1/(pZ(s,r)+cZ(w,h,g,f))
def Iv_i(i0: Nat, i1: Nat, i2: Nat) -> Nat: ...
def Iv_k(i0: Nat, i1: Nat) -> Nat: ...
def Iv_j(i0: Nat) -> Nat: ...
def Iv_n() -> Nat: ...
def Iv_g(w: Nat, s: Nat, r: Nat, h: Nat, g: Nat, f: Nat, e: Nat) -> Nat:
    return 1
def Iv_h(w: Nat, s: Nat, r: Nat, h: Nat, g: Nat, f: Nat, e: Nat) -> Real:
    return Iv_f(w, s, r, h, g, f, e) if Iv_g(w, s, r, h, g, f, e) == 1 else 0
@table(Iv_n())
def Iv_t(zz: Nat) -> Real:
    return 0 if zz < 4000 else Iv_h(Iv_k(Iv_j(zz), 0), Iv_k(Iv_j(zz), 1), Iv_k(Iv_j(zz), 2), (zz-Iv_k(Iv_j(zz), 7))//Iv_k(Iv_j(zz), 3), (zz-Iv_k(Iv_j(zz), 7))%Iv_k(Iv_j(zz), 3)//Iv_k(Iv_j(zz), 4), (zz-Iv_k(Iv_j(zz), 7))%Iv_k(Iv_j(zz), 3)%Iv_k(Iv_j(zz), 4)//Iv_k(Iv_j(zz), 5), (zz-Iv_k(Iv_j(zz), 7))%Iv_k(Iv_j(zz), 3)%Iv_k(Iv_j(zz), 4)%Iv_k(Iv_j(zz), 5)//Iv_k(Iv_j(zz), 6))
def Iv(w: Nat, s: Nat, r: Nat, h: Nat, g: Nat, f: Nat, e: Nat) -> Real:
    jj = Iv_i(w, s, r)
    zz = Iv_k(jj, 7)+(h*Iv_k(jj, 3)+(g*Iv_k(jj, 4)+(f*Iv_k(jj, 5)+(e*Iv_k(jj, 6)+0))))
    return Iv_t(zz) if not zz < 4000 and Iv_j(zz) == jj and Iv_g(w, s, r, h, g, f, e) == 1 and Iv_k(jj, 0) == w and Iv_k(jj, 1) == s and Iv_k(jj, 2) == r and (g*Iv_k(jj, 4)+(f*Iv_k(jj, 5)+(e*Iv_k(jj, 6)+0))) < Iv_k(jj, 3) and (f*Iv_k(jj, 5)+(e*Iv_k(jj, 6)+0)) < Iv_k(jj, 4) and (e*Iv_k(jj, 6)+0) < Iv_k(jj, 5) and 0 < Iv_k(jj, 6) else Iv_f(w, s, r, h, g, f, e)+Miss(12)
def Ex0(w: Nat, s: Nat, r: Nat, z: Nat, u: Real, v: Real, b: Real, e: Nat) -> Real:
    return b*u-sX(s) if e==0 else xT(w,z,0)*(pi*u*sqrt(pi*v)*exp(b*u*(b+pD(s,r))-(pE(s,r)+xT(w,z,2))))
def Exm_f(w: Nat, s: Nat, r: Nat, z: Nat, e: Nat) -> Real:
    return Ex0(w,s,r,z,Iv(w,s,r,xD(w,z,0),xD(w,z,1),xD(w,z,2),0),Iv(w,s,r,xD(w,z,0),xD(w,z,1),xD(w,z,2),1),pB(s,r)+xT(w,z,1),e)
def Exm_i(i0: Nat, i1: Nat, i2: Nat) -> Nat: ...
def Exm_k(i0: Nat, i1: Nat) -> Nat: ...
def Exm_j(i0: Nat) -> Nat: ...
def Exm_n() -> Nat: ...
def Exm_g(w: Nat, s: Nat, r: Nat, z: Nat, e: Nat) -> Nat:
    return 1
def Exm_h(w: Nat, s: Nat, r: Nat, z: Nat, e: Nat) -> Real:
    return Exm_f(w, s, r, z, e) if Exm_g(w, s, r, z, e) == 1 else 0
@table(Exm_n())
def Exm_t(zz: Nat) -> Real:
    return 0 if zz < 4000 else Exm_h(Exm_k(Exm_j(zz), 0), Exm_k(Exm_j(zz), 1), Exm_k(Exm_j(zz), 2), (zz-Exm_k(Exm_j(zz), 5))//Exm_k(Exm_j(zz), 3), (zz-Exm_k(Exm_j(zz), 5))%Exm_k(Exm_j(zz), 3)//Exm_k(Exm_j(zz), 4))
def Exm(w: Nat, s: Nat, r: Nat, z: Nat, e: Nat) -> Real:
    jj = Exm_i(w, s, r)
    zz = Exm_k(jj, 5)+(z*Exm_k(jj, 3)+(e*Exm_k(jj, 4)+0))
    return Exm_t(zz) if not zz < 4000 and Exm_j(zz) == jj and Exm_g(w, s, r, z, e) == 1 and Exm_k(jj, 0) == w and Exm_k(jj, 1) == s and Exm_k(jj, 2) == r and (e*Exm_k(jj, 4)+0) < Exm_k(jj, 3) and 0 < Exm_k(jj, 4) else Exm_f(w, s, r, z, e)+Miss(13)
def Pwm(e: Real, y: Real, t: Nat, n: Nat) -> Real:
    return e*y**t if n==0 else (e if t==0 else e*y if t==1 else e*y*y if t==2 else Pwm(e if t%2==0 else e*y,y*y,t//2,n-1))
def Xm1(w: Nat, s: Nat, r: Nat, z: Nat, t: Nat) -> Real:
    return Pwm(Exm(w,s,r,z,1),Exm(w,s,r,z,0),t,9)
def Xm_f(w: Nat, s: Nat, r: Nat, h: Nat, t: Nat, g: Nat, f: Nat) -> Real:
    return sum((Xm1(w,s,r,xO(w,h,g,f)+k,t)) for k in range(xN(w,h,g,f))) if w<9 and h<48 and g<48 and f<4 and 0<xN(w,h,g,f) else Xm0(w,s,r,h,t,g,f)
def Xm_i(i0: Nat, i1: Nat, i2: Nat, i3: Nat) -> Nat: ...
def Xm_k(i0: Nat, i1: Nat) -> Nat: ...
def Xm_j(i0: Nat) -> Nat: ...
def Xm_n() -> Nat: ...
def Xm_g(w: Nat, s: Nat, r: Nat, h: Nat, t: Nat, g: Nat, f: Nat) -> Nat:
    return 1
def Xm_h(w: Nat, s: Nat, r: Nat, h: Nat, t: Nat, g: Nat, f: Nat) -> Real:
    return Xm_f(w, s, r, h, t, g, f) if Xm_g(w, s, r, h, t, g, f) == 1 else 0
@table(Xm_n())
def Xm_t(zz: Nat) -> Real:
    return 0 if zz < 4000 else Xm_h(Xm_k(Xm_j(zz), 0), Xm_k(Xm_j(zz), 1), Xm_k(Xm_j(zz), 2), Xm_k(Xm_j(zz), 3), (zz-Xm_k(Xm_j(zz), 7))//Xm_k(Xm_j(zz), 4), (zz-Xm_k(Xm_j(zz), 7))%Xm_k(Xm_j(zz), 4)//Xm_k(Xm_j(zz), 5), (zz-Xm_k(Xm_j(zz), 7))%Xm_k(Xm_j(zz), 4)%Xm_k(Xm_j(zz), 5)//Xm_k(Xm_j(zz), 6))
def Xm(w: Nat, s: Nat, r: Nat, h: Nat, t: Nat, g: Nat, f: Nat) -> Real:
    jj = Xm_i(w, s, r, h)
    zz = Xm_k(jj, 7)+(t*Xm_k(jj, 4)+(g*Xm_k(jj, 5)+(f*Xm_k(jj, 6)+0)))
    return Xm_t(zz) if not zz < 4000 and Xm_j(zz) == jj and Xm_g(w, s, r, h, t, g, f) == 1 and Xm_k(jj, 0) == w and Xm_k(jj, 1) == s and Xm_k(jj, 2) == r and Xm_k(jj, 3) == h and (g*Xm_k(jj, 5)+(f*Xm_k(jj, 6)+0)) < Xm_k(jj, 4) and (f*Xm_k(jj, 6)+0) < Xm_k(jj, 5) and 0 < Xm_k(jj, 6) else Xm_f(w, s, r, h, t, g, f)+Miss(14)
def gl2(w: Nat, h: Nat) -> Nat:
    return h+1 if wP(w,1)==wP(w,2) else gn(wP(w,1))
def gmu(w: Nat, h: Nat, g: Nat) -> Nat:
    return 2 if wP(w,1)==wP(w,2) and g<h else 1
def Rm0(w: Nat, s: Nat, r: Nat, v: Nat, j: Nat, t: Nat) -> Real:
    return sum((gmu(w,h,g)*sum((Xm(w,s,r,h,t,g,f)/((pA(s,r)+cA(w,h,g,f))**j*(pZ(s,r)+cZ(w,h,g,f))**v)) for f in range(gn(wP(w,0))))) for h in range(gn(wP(w,2))) for g in range(gl2(w,h)))/real(2)**v
def Rm1(w: Nat, s: Nat, r: Nat, h: Nat, g: Nat, f: Nat, t: Nat, j: Nat) -> Real:
    return Xm(w,s,r,h,t,g,f) if j==0 else Pwm(Xm(w,s,r,h,t,g,f),Iv(w,s,r,h,g,f,0),j,9)
def Rm2(w: Nat, s: Nat, r: Nat, h: Nat, g: Nat, f: Nat, t: Nat, j: Nat, v: Nat) -> Real:
    return Rm1(w,s,r,h,g,f,t,j) if v==0 else Pwm(Rm1(w,s,r,h,g,f,t,j),Iv(w,s,r,h,g,f,1),v,9)
def Rm_f(w: Nat, s: Nat, r: Nat, v: Nat, j: Nat, t: Nat) -> Real:
    return sum((gmu(w,h,g)*sum((Rm2(w,s,r,h,g,f,t,j,v)) for f in range(gn(wP(w,0))))) for h in range(gn(wP(w,2))) for g in range(gl2(w,h)))/real(2)**v
def Rm_i(i0: Nat, i1: Nat, i2: Nat) -> Nat: ...
def Rm_k(i0: Nat, i1: Nat) -> Nat: ...
def Rm_j(i0: Nat) -> Nat: ...
def Rm_n() -> Nat: ...
def Rm_g(w: Nat, s: Nat, r: Nat, v: Nat, j: Nat, t: Nat) -> Nat:
    return 1 if t+(2 if sC(s)==sC(r) else 1)*j+2*v<=dgT(w,s,r) and j+2*v<=dgP(w,s,r) else 0
def Rm_h(w: Nat, s: Nat, r: Nat, v: Nat, j: Nat, t: Nat) -> Real:
    return Rm_f(w, s, r, v, j, t) if Rm_g(w, s, r, v, j, t) == 1 else 0
@table(Rm_n())
def Rm_t(zz: Nat) -> Real:
    return 0 if zz < 4000 else Rm_h(Rm_k(Rm_j(zz), 0), Rm_k(Rm_j(zz), 1), Rm_k(Rm_j(zz), 2), (zz-Rm_k(Rm_j(zz), 6))//Rm_k(Rm_j(zz), 3), (zz-Rm_k(Rm_j(zz), 6))%Rm_k(Rm_j(zz), 3)//Rm_k(Rm_j(zz), 4), (zz-Rm_k(Rm_j(zz), 6))%Rm_k(Rm_j(zz), 3)%Rm_k(Rm_j(zz), 4)//Rm_k(Rm_j(zz), 5))
def Rm(w: Nat, s: Nat, r: Nat, v: Nat, j: Nat, t: Nat) -> Real:
    jj = Rm_i(w, s, r)
    zz = Rm_k(jj, 6)+(v*Rm_k(jj, 3)+(j*Rm_k(jj, 4)+(t*Rm_k(jj, 5)+0)))
    return Rm_t(zz) if not zz < 4000 and Rm_j(zz) == jj and Rm_g(w, s, r, v, j, t) == 1 and Rm_k(jj, 0) == w and Rm_k(jj, 1) == s and Rm_k(jj, 2) == r and (j*Rm_k(jj, 4)+(t*Rm_k(jj, 5)+0)) < Rm_k(jj, 3) and (t*Rm_k(jj, 5)+0) < Rm_k(jj, 4) and 0 < Rm_k(jj, 5) else Rm_f(w, s, r, v, j, t)+Miss(15)
def rng(s: Nat, r: Nat, n: Nat) -> Nat:
    return 1 if sC(s)==sC(r) else n+1
def Mo_f(w: Nat, s: Nat, r: Nat, v: Nat, p: Nat, q: Nat) -> Real:
    return sum((FC(k)*CH(p,k)*CH(q,k)*sum((CH(p-k,i)*pD(s,r)**i*Rm(w,s,r,v,k+i,p-k-i+(q-k))) for i in range(rng(s,r,p-k)))) for k in range(min(p,q)+1))
def Mo_i(i0: Nat, i1: Nat, i2: Nat) -> Nat: ...
def Mo_k(i0: Nat, i1: Nat) -> Nat: ...
def Mo_j(i0: Nat) -> Nat: ...
def Mo_n() -> Nat: ...
def Mo_g(w: Nat, s: Nat, r: Nat, v: Nat, p: Nat, q: Nat) -> Nat:
    return 1 if p+q+2*v<=dgT(w,s,r) and p+2*v<=dgP(w,s,r) else 0
def Mo_h(w: Nat, s: Nat, r: Nat, v: Nat, p: Nat, q: Nat) -> Real:
    return Mo_f(w, s, r, v, p, q) if Mo_g(w, s, r, v, p, q) == 1 else 0
@table(Mo_n())
def Mo_t(zz: Nat) -> Real:
    return 0 if zz < 4000 else Mo_h(Mo_k(Mo_j(zz), 0), Mo_k(Mo_j(zz), 1), Mo_k(Mo_j(zz), 2), (zz-Mo_k(Mo_j(zz), 6))//Mo_k(Mo_j(zz), 3), (zz-Mo_k(Mo_j(zz), 6))%Mo_k(Mo_j(zz), 3)//Mo_k(Mo_j(zz), 4), (zz-Mo_k(Mo_j(zz), 6))%Mo_k(Mo_j(zz), 3)%Mo_k(Mo_j(zz), 4)//Mo_k(Mo_j(zz), 5))
def Mo(w: Nat, s: Nat, r: Nat, v: Nat, p: Nat, q: Nat) -> Real:
    jj = Mo_i(w, s, r)
    zz = Mo_k(jj, 6)+(v*Mo_k(jj, 3)+(p*Mo_k(jj, 4)+(q*Mo_k(jj, 5)+0)))
    return Mo_t(zz) if not zz < 4000 and Mo_j(zz) == jj and Mo_g(w, s, r, v, p, q) == 1 and Mo_k(jj, 0) == w and Mo_k(jj, 1) == s and Mo_k(jj, 2) == r and (p*Mo_k(jj, 4)+(q*Mo_k(jj, 5)+0)) < Mo_k(jj, 3) and (q*Mo_k(jj, 5)+0) < Mo_k(jj, 4) and 0 < Mo_k(jj, 5) else Mo_f(w, s, r, v, p, q)+Miss(16)
@table(4, 4, 60, 60)
def bs(a: Nat, b: Nat, n: Nat, i: Nat) -> Real:
    return CH(n,i)*(cX(a)-cX(b))**i
def I0(w: Nat, s: Nat, p: Nat, q: Nat, v: Nat, r: Nat, m: Nat, n: Nat, l: Nat) -> Real:
    return DF(v+l)*sum((bs(sC(s),sC(r),m,i)*sum((bs(sC(s),sC(r),n,j)*Mo(w,s,r,(v+l)//2,q+(m-i),p+(n-j))) for j in range(rng(s,r,n)))) for i in range(rng(s,r,m)))
def I1(w: Nat, s: Nat, p: Nat, q: Nat, v: Nat, r: Nat, m: Nat, n: Nat, l: Nat) -> Real:
    return I0(w,s,p,q,v,r,m,n,l) if s<=r else I0(w,r,m,n,l,s,p,q,v)
def Tc(s: Nat, p: Nat, q: Nat, v: Nat, t: Nat) -> Real:
    return 2*sa(s)*(real(p)+q+1)+13/20*(real(p)-q)+sz(s)*(2*real(v)+1) if t==0 else -(2*real(p)*q) if t==1 else 169/800-2*sa(s)*sa(s) if t==2 else -(real(v)*(v-1))/2 if t==3 else -(2*sz(s)*sz(s))
def Tp(p: Nat, t: Nat) -> Nat:
    return p-1 if t==1 else p+1 if t==2 else p
def Tv(v: Nat, t: Nat) -> Nat:
    return v-2 if t==3 else v+2 if t==4 else v
# Windows. Number 0 is the outer one, and 1+3i+c is radial about nucleus c.
def nw() -> Nat: ...
def wS(i0: Nat, i1: Nat) -> Nat: ...
def nP() -> Nat: ...
def pT(i0: Nat, i1: Nat) -> Nat: ...
def wk(i0: Nat, i1: Nat, i2: Nat, i3: Nat) -> Nat: ...
def nV() -> Nat: ...
def nL() -> Nat: ...
def uW() -> Nat: ...
def grN(i0: Nat) -> Nat: ...
def g3N(i0: Nat) -> Nat: ...
def wJ(i0: Nat, i1: Nat) -> Real: ...
def wB(i0: Nat) -> Real: ...
def wG(i0: Nat) -> Real: ...
def wE(i0: Nat) -> Real: ...
def sL(i0: Nat) -> Real: ...
def aL(i0: Nat) -> Real: ...
def cL(i0: Nat) -> Real: ...
def vk(i0: Nat, i1: Nat) -> Real: ...
def chem() -> Real: ...
def epsK(i0: Nat) -> Real: ...
def grK(i0: Nat, i1: Nat) -> Real: ...
def g3K(i0: Nat, i1: Nat) -> Real: ...
def uWa(i0: Nat) -> Real: ...
def uWc(i0: Nat) -> Real: ...
def uW0() -> Real: ...
def uWb() -> Real: ...
TAU = 1-24/1000000
def wO(w: Nat) -> Real:
    return 2*(sa(wS(w,0))-wB(w))
def wZ(w: Nat) -> Real:
    return 2*(sz(wS(w,0))-wG(w))
def wX(w: Nat) -> Real:
    return sX(wS(w,0))
def wEn(w: Nat, a: Nat, b: Nat, c: Nat) -> Real:
    return (wO(w)+(13/20+2*wB(w)))*a+(wO(w)-(13/20+2*wB(w)))*b+wZ(w)*c
def wa(w: Nat, t: Nat) -> Real:
    return ja(wS(w,t))
def wY(w: Nat, t: Nat) -> Real:
    return Xn(jC(wS(w,t)))
def w0(w: Nat) -> Real:
    return wE(w)+(wO(w)-(13/20+2*wB(w)))+(wZ(w)-2*wG(w))/2
def w1(w: Nat) -> Real:
    return (wO(w)**2-(13/20+2*wB(w))**2)/2
def w2(w: Nat) -> Real:
    return (wZ(w)**2-(2*wG(w))**2)/2
assert all((0<wZ(w) and 0<=wB(w) and 0<=wG(w) and 13/20+2*wB(w)<=wO(w) and 0<wE(w) and wE(w)<wEn(w,12,0,0) and wE(w)<wEn(w,0,60,0) and wE(w)<wEn(w,0,0,16) and all((wS(w,t)<ns() and sa(wS(w,t))==sa(wS(w,0)) and sz(wS(w,t))==sz(wS(w,0)) and sC(wS(w,t))==sC(wS(w,0))) for t in range(4)) and all((wE(w)<wEn(w,a,b,c) or (wk(w,a,b,c)<nP() and pT(wk(w,a,b,c),0)==0 and pT(wk(w,a,b,c),1)==w and pT(wk(w,a,b,c),2)==a and pT(wk(w,a,b,c),3)==b and pT(wk(w,a,b,c),4)==c)) for a in range(12) for b in range(60) for c in range(16))) for w in range(nw()*3+1))
assert all((sC(wS(i*3+c+1,0))==c and wG(i*3+c+1)==wB(i*3+c+1) and w1(i*3+c+1)<=w2(i*3+c+1) and all((jC(wS(i*3+c+1,t))==c and 0<wa(i*3+c+1,t)) for t in range(4))) for c in range(3) for i in range(nw()))
def gR(p: Nat) -> Nat:
    return nV()+1 if p==1 else gn(p)
assert nV()+1<=gn(1) and ga(1,0)==0 and all((0<ga(1,g+1)) for g in range(nV())) and all((0<ga(6,g)) for g in range(gn(6))) and all((p==2 or all((gz(p,g)==ga(p,g) and all((gd(p,g,s)==0) for s in range(3))) for g in range(gR(p)))) for p in range(9)) and all((s==c or gc(3+c,g,s)==0) for c in range(3) for g in range(gn(3+c)) for s in range(3))
assert all((0<aL(k) and 0<cL(k)) for k in range(nL()))
assert 0<=uW0() and 0<=uWb() and all((0<uWa(k)) for k in range(uW()))
# One-sided piecewise linear bounds for (x-y)^n exp(-a(x-z)^2).
def Nff(n: Nat, y: Real, a: Real, z: Real, x: Real) -> Real:
    return (x-y)**n*exp(-a*(x-z)**2)
def Nerr(n: Nat, y: Real, a: Real, z: Real, l: Real, h: Real) -> Real:
    m = max(h-y,y-l)
    d = max(h-z,z-l)
    return (h-l)**2/8*((n*((n-1)*m**(n-1-1)+4*a*m**(n-1)*d)+(4*a**2*d**2+2*a)*m**n)*exp(-a*max(0,max(l-z,z-h))**2))
def Ncell(c: Real, n: Nat, y: Real, a: Real, z: Real, l: Real, h: Real, v: Real) -> Real:
    e = Nerr(n,y,a,z,l,h)
    return v+e if c<0 else v-e if e<Nff(n,y,a,z,l) and e<Nff(n,y,a,z,h) else 0
def Npick(c: Real, u: Real, v: Real) -> Real:
    return max(u,v) if c<0 else min(u,v)
def Nnode(c: Real, n: Nat, y: Real, a: Real, z: Real, l: Real, x: Real, h: Real) -> Real:
    f = Nff(n,y,a,z,x)
    v = Npick(c,Ncell(c,n,y,a,z,l,x,f),Ncell(c,n,y,a,z,x,h,f))
    return v if abs(x)<1050 else Npick(c,v,(1 if n==0 else v) if a==0 else real(2)**n*factorial(20)/(a**20*real(1000)**(40-n)) if c<0 else 0)
def Grid(q: Nat, i: Nat) -> Real:
    return grK(q,i//32)+(i%32)/32*(grK(q,i//32+1)-grK(q,i//32))
assert all((0<grN(q) and Grid(q,0)==0 and Grid(q,grN(q))==1100 and all((Grid(q,i)<=Grid(q,i+1)) for i in range(grN(q)))) for q in range(17))
def T1(q: Nat, i: Nat, c: Real, n: Nat, a: Real) -> Real:
    return (0 if c == 0 else c*(Nnode(c,n,0,a,0,Grid(q,i-1),Grid(q,i),Grid(q,i+1))))
def Pol(q: Nat, i: Nat, a: Real, b: Real, c: Real) -> Real:
    return min(T1(q,i,a,0,0)+T1(q,i,b,1,0)+T1(q,i,c,2,0),a+b*1100+c*1210000)
@table(48, 3)
def vn(g: Nat, c: Nat) -> Real:
    return gc(1,g,c)-sum((vk(k,g*3+c)) for k in range(nL()))
assert all((Zn(c)<2200*(-chem()/3-vn(0,c)) and all((0<=Pol(c,i,1/1000000,-Zn(c),-chem()/3-vn(0,c))+sum((T1(c,i,-vn(g+1,c),2,ga(1,g+1))) for g in range(nV())) +sum((T1(c,i,ck(c,k)*tk(c,k)*tc(c,k,0),2,aS(k))+T1(c,i,ck(c,k)*tk(c,k)*tc(c,k,1)*2*aS(k)**2,4,aS(k))+sum((T1(c,i,-ck(c,k)*tk(c,k)/2*(2*aS(k))**n/factorial(n),2*n+2,2*aS(k))) for n in range(4))) for k in range(nK(c)))) for i in range(grN(c)+1))) for c in range(3))
assert all((0<=sum((sum((T1(3+c,i,oc(c,w)*gc(3+c,g,c),0,(4-w)*(9/100)+ga(3+c,g))) for g in range(gn(3+c)))+T1(3+c,i,-oc(c,w)/1000000000,0,(4-w)*(9/100))) for w in range(5))+T1(3+c,i,-1,0,36/100)) for c in range(3) for i in range(grN(3+c)+1))
def WinT(q: Nat, i: Nat, w: Nat, c: Real, a: Real, b: Real) -> Real:
    return T1(q,i,c*(13/20-3*b),0,a+b)+T1(q,i,c*(2*b**2),2,a+b)+T1(q,i,c*w0(w),0,a+b+2*wB(w))+T1(q,i,-c*w2(w),2,a+b+2*wB(w))
assert all((0<=sum((WinT(6+c,i,j*3+c+1,TAU*wJ(j*3+c+1,t)*wJ(j*3+c+1,u),wa(j*3+c+1,t),wa(j*3+c+1,u))) for j in range(nw()) for t in range(4) for u in range(4)) +sum((T1(6+c,i,1*gc(1,g,c),0,ga(1,g))) for g in range(gR(1)))+sum((T1(6+c,i,-(1+sL(c))*gc(3+c,g,c),0,ga(3+c,g))) for g in range(gR(3+c)))+sum((T1(6+c,i,-1*gc(7,g,c),0,ga(7,g))) for g in range(gR(7)))) for c in range(3) for i in range(grN(6+c)+1))
assert all((0<=sum((T1(9+c,i,-wJ(j*3+c+1,t)*wJ(j*3+c+1,u),0,wa(j*3+c+1,t)+wa(j*3+c+1,u))) for j in range(nw()) for t in range(4) for u in range(4))+sum((T1(9+c,i,-1*gc(8,g,c),0,ga(8,g))) for g in range(gR(8)))) for c in range(3) for i in range(grN(9+c)+1))
assert all((0<=T1(12+c,i,Zn(c),0,0)+sum((T1(12+c,i,gc(6,g,c),1,ga(6,g))) for g in range(gn(6)))) for c in range(3) for i in range(grN(12+c)+1))
assert all((0<=T1(15,i,1,0,0)+sum((T1(15,i,-cL(k),1,aL(k))) for k in range(nL()))+sum((T1(15,i,-cS(k),1,aS(k))) for k in range(11))) for i in range(grN(15)+1))
assert 1<2200*uW0() and all((0<=Pol(16,i,uWb(),-1,uW0())+sum((T1(16,i,uWc(k),2,uWa(k))) for k in range(uW()))) for i in range(grN(16)+1))
# Lists of separable terms for the check in three dimensions.
def Ln(l: Nat) -> Nat:
    return 4*4 if l<9 else (gn(l-9)-(gR(1) if l==10 else 0))*3
def Lg(l: Nat, u: Nat) -> Nat:
    return (gR(1) if l==10 else 0)+u//3
def Lc(l: Nat, u: Nat) -> Real:
    return wJ(0,u//4)*wJ(0,u%4)*(13/20-3*wa(0,u%4) if l==0 else 2*wa(0,u%4)**2 if l<4 else w0(0) if l==4 else -w1(0) if l<7 else -w2(0) if l==7 else -1) if l<9 else gc(l-9,Lg(l,u),u%3)
def Lw(l: Nat) -> Real:
    return real(2) if l//4==1 else 0
def La(l: Nat, u: Nat) -> Real:
    return wa(0,u//4)+wa(0,u%4)+Lw(l)*wB(0) if l<9 else ga(l-9,Lg(l,u))
def Lz(l: Nat, u: Nat) -> Real:
    return wa(0,u//4)+wa(0,u%4)+Lw(l)*wG(0) if l<9 else gz(l-9,Lg(l,u))
def Lb(l: Nat, u: Nat) -> Real:
    return wa(0,u//4)*wY(0,u//4)+wa(0,u%4)*wY(0,u%4)+Lw(l)*wB(0)*wX(0) if l<9 else gb(l-9,Lg(l,u),u%3)
def Le(l: Nat, u: Nat) -> Real:
    return wa(0,u//4)*wY(0,u//4)**2+wa(0,u%4)*wY(0,u%4)**2+Lw(l)*wB(0)*wX(0)**2 if l<9 else gE(l-9,Lg(l,u),u%3)
def LY(l: Nat, u: Nat) -> Real:
    return wY(0,u%4) if l<4 else wX(0)
def LX(l: Nat, u: Nat) -> Real:
    return 0 if La(l,u)==0 else Lb(l,u)/La(l,u)
def Ld(l: Nat, d: Nat) -> Nat:
    return 2 if l<8 and l%4==d else 0
assert all((abs(LX(l,u))<=50 and abs(LY(l,u))<=50 and ((0<La(l,u) and 0<Lz(l,u)) or (La(l,u)==0 and Lz(l,u)==0 and Lb(l,u)==0 and (Lc(l,u)==0 or Ld(l,1)+Ld(l,2)+Ld(l,3)==0)))) for l in range(18) for u in range(Ln(l)))
assert all((0<g3N(d) and g3K(d,0)<=(-1050 if d==0 else 0) and 1050<=g3K(d,g3N(d)) and all((g3K(d,i)<=g3K(d,i+1)) for i in range(g3N(d)))) for d in range(3))
def N3d(d: Nat, i: Nat, c: Real, n: Nat, y: Real, a: Real, z: Real) -> Real:
    return Nnode(c,n,y,a,z,g3K(d,i-1),g3K(d,i),g3K(d,i+1))
@table(18, g3N(0)+1, 144)
def TX(l: Nat, i: Nat, u: Nat) -> Real:
    return Lc(l,u)*exp(Lb(l,u)*LX(l,u)-Le(l,u))*N3d(0,i,Lc(l,u),Ld(l,1),LY(l,u),La(l,u),LX(l,u)) if u<Ln(l) else 0
@table(18, g3N(1)+1, 144)
def TY(l: Nat, i: Nat, u: Nat) -> Real:
    return N3d(1,i,Lc(l,u),Ld(l,2),0,La(l,u),0) if u<Ln(l) else 0
@table(18, g3N(2)+1, 144)
def TZ(l: Nat, i: Nat, u: Nat) -> Real:
    return N3d(2,i,Lc(l,u),Ld(l,3),0,Lz(l,u),0) if u<Ln(l) else 0
def Lv(l: Nat, i: Nat, j: Nat, k: Nat) -> Real:
    return sum((TX(l,i,u)*TY(l,j,u)*TZ(l,k,u)) for u in range(Ln(l)))
def TYZ_f(l: Nat, j: Nat, k: Nat, u: Nat) -> Real:
    return TY(l,j,u)*TZ(l,k,u)
def TYZ_i(i0: Nat) -> Nat: ...
def TYZ_k(i0: Nat, i1: Nat) -> Nat: ...
def TYZ_j(i0: Nat) -> Nat: ...
def TYZ_n() -> Nat: ...
def TYZ_g(l: Nat, j: Nat, k: Nat, u: Nat) -> Nat:
    return 1
def TYZ_h(l: Nat, j: Nat, k: Nat, u: Nat) -> Real:
    return TYZ_f(l, j, k, u) if TYZ_g(l, j, k, u) == 1 else 0
@table(TYZ_n())
def TYZ_t(zz: Nat) -> Real:
    return 0 if zz < 4000 else TYZ_h(TYZ_k(TYZ_j(zz), 0), (zz-TYZ_k(TYZ_j(zz), 4))//TYZ_k(TYZ_j(zz), 1), (zz-TYZ_k(TYZ_j(zz), 4))%TYZ_k(TYZ_j(zz), 1)//TYZ_k(TYZ_j(zz), 2), (zz-TYZ_k(TYZ_j(zz), 4))%TYZ_k(TYZ_j(zz), 1)%TYZ_k(TYZ_j(zz), 2)//TYZ_k(TYZ_j(zz), 3))
def TYZ(l: Nat, j: Nat, k: Nat, u: Nat) -> Real:
    jj = TYZ_i(l)
    zz = TYZ_k(jj, 4)+(j*TYZ_k(jj, 1)+(k*TYZ_k(jj, 2)+(u*TYZ_k(jj, 3)+0)))
    return TYZ_t(zz) if not zz < 4000 and TYZ_j(zz) == jj and TYZ_g(l, j, k, u) == 1 and TYZ_k(jj, 0) == l and (k*TYZ_k(jj, 2)+(u*TYZ_k(jj, 3)+0)) < TYZ_k(jj, 1) and (u*TYZ_k(jj, 3)+0) < TYZ_k(jj, 2) and 0 < TYZ_k(jj, 3) else TYZ_f(l, j, k, u)+Miss(32)
def Lvf(l: Nat, i: Nat, j: Nat, k: Nat) -> Real:
    return sum((TX(l,i,u)*TYZ(l,j,k,u)) for u in range(Ln(l)))
assert all((-1<=Lvf(8,i,j,k)+Lvf(17,i,j,k) and 0<Lvf(11,i,j,k) and 1<=(TAU*sum((Lvf(l,i,j,k)) for l in range(8))+Lvf(10,i,j,k)+Lvf(16,i,j,k))*Lvf(11,i,j,k)) for i in range(g3N(0)+1) for j in range(g3N(1)+1) for k in range(g3N(2)+1))
# Overlap of the three clusters.
def Ntay(u: Real) -> Real:
    return exp(-u)*(1+u+u**2/2+u**3/6)
def Nclu(a: Real, t: Real, k: Real, x: Real, i: Nat, j: Nat) -> Real:
    d = max(0,max(7*real(i)/400-5-x,x-(7*(real(i)+1)/400-5)))**2
    p = t*(Ntay(max(0,2*a*d-3*(real(j)+1)/50)) if j<150 else 1)
    return p+(1-p)/(1+k*(exp((d+3*real(j)/50/(2*a))/4)-1)**4)
assert all((0<=epsK(k) and all((exp(-(3*real(j)/25))*(sum((lam(c,k)*Nclu(aS(k),tk(c,k),envk(c),Xn(c),i,j) if k<nK(c) else 0) for c in range(3))-1)<=epsK(k)) for i in range(401) for j in range(151))) for k in range(11))
# Onsager's bound for the long range.
def oA(k: Nat, m: Nat) -> Real:
    return aL(k) if vk(k,m)==0 else ga(1,m//3)
def oZ(k: Nat, m: Nat) -> Real:
    return aL(k) if vk(k,m)==0 else gz(1,m//3)
def oX(m: Nat) -> Real:
    return gX(1,m//3,m%3)
assert all((0<oA(k,m) and oA(k,m)<2*aL(k) and 0<oZ(k,m) and oZ(k,m)<2*aL(k)) for k in range(nL()) for m in range(gn(1)*3)) and all((g<gR(1) or vn(g,c)==0) for g in range(gn(1)) for c in range(3))
def Nov(a: Real, b: Real, d: Real) -> Real:
    return sqrt(pi/(a+b))*exp(-(a*b/(a+b))*d**2)
def Ndc(a: Real, e: Real) -> Real:
    return e*(2*a)/(2*a-e)
def Nons(k: Nat) -> Real:
    a = aL(k)
    def w(m: Nat) -> Real:
        return vk(k,m)/(Nov(Ndc(a,oA(k,m)),2*a,0)**2*Nov(Ndc(a,oZ(k,m)),2*a,0))
    return Nov(2*a,2*a,0)**3/(2*cL(k))*sum((w(m)*w(l)*(Nov(Ndc(a,oA(k,m)),Ndc(a,oA(k,l)),oX(m)-oX(l))*Nov(Ndc(a,oA(k,m)),Ndc(a,oA(k,l)),0)*Nov(Ndc(a,oZ(k,m)),Ndc(a,oZ(k,l)),0))) for m in range(gn(1)*3) for l in range(gn(1)*3))
ELong = show(sum((Nons(k)+12*cL(k)) for k in range(nL()))+276*sum((cS(k)*epsK(k)) for k in range(11)))
def KW(w: Nat, m: Nat, n: Nat, l: Nat) -> Real:
    return max(0,wE(w)-wEn(w,m,n,l))/(FC(m)*FC(n)*FC(l)/(wO(w)**(m+n)*(2*wZ(w))**l)*(pi/wO(w)*sqrt(pi/wZ(w))))
# Long-range fluctuations: modes, valence orbitals, and their products.
def glO() -> Nat: ...
def glR() -> Nat: ...
def glA() -> Nat: ...
def glG() -> Nat: ...
def glM() -> Nat: ...
def glL() -> Nat: ...
def glZ() -> Nat: ...
def glN(i0: Nat) -> Nat: ...
def glD(i0: Nat, i1: Nat) -> Nat: ...
def glJ(i0: Nat) -> Nat: ...
def glP(i0: Nat) -> Nat: ...
def glI(i0: Nat, i1: Nat) -> Nat: ...
def glK(i0: Nat, i1: Nat) -> Nat: ...
def glS(i0: Nat, i1: Nat, i2: Nat) -> Nat: ...
def glQ(i0: Nat, i1: Nat) -> Nat: ...
def glT(i0: Nat, i1: Nat, i2: Nat) -> Nat: ...
def glSh(i0: Nat, i1: Nat) -> Nat: ...
def glU(i0: Nat) -> Nat: ...
def glIx(i0: Nat, i1: Nat, i2: Nat) -> Nat: ...
def glY(i0: Nat, i1: Nat, i2: Nat, i3: Nat) -> Nat: ...
def glE(i0: Nat) -> Real: ...
def glW(i0: Nat, i1: Nat, i2: Nat) -> Real: ...
def glC(i0: Nat, i1: Nat) -> Real: ...
def glX(i0: Nat, i1: Nat) -> Real: ...
def dC0(i0: Nat) -> Real: ...
def Ngm(i: Nat, a: Real) -> Real:
    return DF(i)*(sqrt(2*pi)*sqrt(1/(2*a))**(i+1))
def Npo(n: Nat, a: Real, m: Real) -> Real:
    return sum((CH(n,i)*Ngm(i,a)*m**(n-i)) for i in range(n+1))
def Nmo(n: Nat, b: Real, x: Real, g: Real, y: Real) -> Real:
    return exp(-(b*g/(b+g))*(x-y)**2)*Npo(n,b+g,(b*x+g*y)/(b+g))
def glB(k: Nat, u: Nat) -> Real:
    return Ndc(aL(k),glE(glD(u,0)))
def glXc(u: Nat) -> Real:
    return Xn(glJ(glD(u,0)))
assert all((glD(u,0)<glG() and 0<glE(glD(u,0)) and glE(glD(u,0))<2*aL(k) and glD(u,1)+glD(u,2)+glD(u,3)<5 and all((glD(u,1)+glD(u,2)+glD(u,3)<p+q+v or (glS(p,q,v)<glM() and glQ(glS(p,q,v),0)==p and glQ(glS(p,q,v),1)==q and glQ(glS(p,q,v),2)==v)) for p in range(5) for q in range(5) for v in range(5))) for k in range(nL()) for u in range(glN(k)))
@table(nL(), 200, 200)
def glGr(k: Nat, u: Nat, v: Nat) -> Real:
    return Nmo(glD(u,1)+glD(v,1),glB(k,u),glXc(u),glB(k,v),glXc(v))*Nmo(glD(u,2)+glD(v,2),glB(k,u),0,glB(k,v),0)*Nmo(glD(u,3)+glD(v,3),glB(k,u),0,glB(k,v),0) if u<glN(k) and v<glN(k) else 0
@table(glR(), glR())
def glMG(r: Nat, s: Nat) -> Real:
    return sum((Nov(2*aL(k),2*aL(k),0)**3/cL(k)*sum((glW(k,r,u)*glW(k,s,v)*glGr(k,u,v)) for u in range(glN(k)) for v in range(glN(k)))) for k in range(nL()))
assert psd(glR(), lambda r, s: (real(1) if r==s else 0)-glMG(r,s))
def Nex(a: Nat, b: Nat, d: Nat, z: Nat, s: Real, t: Real, l: Real) -> Real:
    return sum((CH(a,i)*Ngm(i,s)*sum((CH(a-i,m)*l**(a-i-m)*(t/2)**m*sum((CH(m,e)*sum((CH(b,j)*Ngm(j,s)*(-1)**(j//2)*(t/2)**(b-j)*sum((CH(b-j,f)*(-1)**(b-j-f)*sum((CH(d,n)*Ngm(n,s)*t**(d-n)*(real(1) if glS(e+f,m-e+(b-j-f),d-n)==z else 0)) for n in range(d+1))) for f in range(b-j+1))) for j in range(b+1))) for e in range(m+1))) for m in range(a-i+1))) for i in range(a+1))
@table(nL(), 200, 4, glM())
def glT0(k: Nat, u: Nat, c: Nat, z: Nat) -> Real:
    return (-1)**(glD(u,2)//2)*Nex(glD(u,1),glD(u,2),glD(u,3),z,glB(k,u)+2*aL(k),2*aL(k)/(glB(k,u)+2*aL(k)),(glB(k,u)*glXc(u)+2*aL(k)*cX(c))/(glB(k,u)+2*aL(k))) if u<glN(k) else 0
@table(4, glG(), glM(), glR())
def glT1(c: Nat, g: Nat, z: Nat, r: Nat) -> Real:
    return sum((glW(k,r,u)*glT0(k,u,c,z) if glD(u,0)==g else 0) for k in range(nL()) for u in range(glN(k)))
def glXf(r: Nat, p: Nat, q: Nat) -> Real:
    return glX(r,glIx(0,p,q)) if glIx(0,p,q)<glU(0) else 0
assert all((all((glXf(r,q,p)==-((-1)**glP(r)*glXf(r,p,q))) for p in range(glO()) for q in range(glO())) and all((glD(u,2)%2==glP(r) or glW(k,r,u)==0) for k in range(nL()) for u in range(glN(k)))) for r in range(glR()))
@table(glO(), glA(), glR())
def glXC(q: Nat, a: Nat, r: Nat) -> Real:
    return sum((glXf(r,p,q)*glC(p,a)) for p in range(glO()))
@table(glO(), glA(), glG(), glM())
def glPc(q: Nat, a: Nat, g: Nat, m: Nat) -> Real:
    return sum((glXC(q,a,r)*glT1(sC(glI(a,0)),g,m,r)) for r in range(glR()))
assert all((glT(a,g,m)<glL() and glK(glT(a,g,m),0)==glSh(a,g) and glSh(a,g)<ns() and glI(a,0)<ns() and ja(glI(a,0))==0 and ja(glSh(a,g))==glE(g) and jC(glSh(a,g))==glJ(g) and sa(glSh(a,g))==sa(glI(a,0)) and sz(glSh(a,g))==sz(glI(a,0)) and sC(glSh(a,g))==sC(glI(a,0)) and glK(glT(a,g,m),1)==glI(a,1)+glQ(m,0) and glK(glT(a,g,m),2)==glI(a,2)+glQ(m,1) and glK(glT(a,g,m),3)==glI(a,3)+glQ(m,2)) for a in range(glA()) for g in range(glG()) for m in range(glM()))
@table(glO(), glL())
def glPz(q: Nat, z: Nat) -> Real:
    return sum((sum((glPc(q,a,g,m) if glT(a,g,m)==z else 0) for m in range(glM())) if glSh(a,g)==glK(z,0) else 0) for a in range(glA()) for g in range(glG()))
def dC(z: Nat) -> Real:
    return dC0(z) if z<glZ() else glPz((z-glZ())//glL(),(z-glZ())%glL())
def I1m_f(w: Nat, s: Nat, p: Nat, q: Nat, v: Nat, z: Nat) -> Real:
    return I1(w,s,p,q,v,glK(z,0),glK(z,1),glK(z,2),glK(z,3))
def I1m_i(i0: Nat, i1: Nat, i2: Nat, i3: Nat, i4: Nat) -> Nat: ...
def I1m_k(i0: Nat, i1: Nat) -> Nat: ...
def I1m_j(i0: Nat) -> Nat: ...
def I1m_n() -> Nat: ...
def I1m_g(w: Nat, s: Nat, p: Nat, q: Nat, v: Nat, z: Nat) -> Nat:
    return 1
def I1m_h(w: Nat, s: Nat, p: Nat, q: Nat, v: Nat, z: Nat) -> Real:
    return I1m_f(w, s, p, q, v, z) if I1m_g(w, s, p, q, v, z) == 1 else 0
@table(I1m_n())
def I1m_t(zz: Nat) -> Real:
    return 0 if zz < 4000 else I1m_h(I1m_k(I1m_j(zz), 0), I1m_k(I1m_j(zz), 1), I1m_k(I1m_j(zz), 2), I1m_k(I1m_j(zz), 3), I1m_k(I1m_j(zz), 4), (zz-I1m_k(I1m_j(zz), 6))//I1m_k(I1m_j(zz), 5))
def I1m(w: Nat, s: Nat, p: Nat, q: Nat, v: Nat, z: Nat) -> Real:
    jj = I1m_i(w, s, p, q, v)
    zz = I1m_k(jj, 6)+(z*I1m_k(jj, 5)+0)
    return I1m_t(zz) if not zz < 4000 and I1m_j(zz) == jj and I1m_g(w, s, p, q, v, z) == 1 and I1m_k(jj, 0) == w and I1m_k(jj, 1) == s and I1m_k(jj, 2) == p and I1m_k(jj, 3) == q and I1m_k(jj, 4) == v and 0 < I1m_k(jj, 5) else I1m_f(w, s, p, q, v, z)+Miss(40)
def I1c(w: Nat, s: Nat, p: Nat, q: Nat, v: Nat, r: Nat, m: Nat, n: Nat, l: Nat, z: Nat) -> Real:
    return I1m(w,s,p,q,v,z) if z<glL() and glK(z,0)==r and glK(z,1)==m and glK(z,2)==n and glK(z,3)==l else I1(w,s,p,q,v,r,m,n,l)
# Sums of squares: particle-hole, two-particle, two-hole.
def glYs(n: Nat) -> Real:
    return (real(n//2) if n%2==0 else -real(n//2))/16777216
def glYv(k: Nat, t: Nat, u: Nat) -> Real:
    return glYs(glY(0,k,t,u)+256*(glY(1,k,t,u)+256*(glY(2,k,t,u)+256*glY(3,k,t,u))))
@table(3, glU(0), glU(0))
def glMt(k: Nat, t: Nat, u: Nat) -> Real:
    return glYv(k,max(t,u),min(t,u))
def glM4(k: Nat, p: Nat, q: Nat, r: Nat, s: Nat) -> Real:
    return glMt(k,glIx(k,p,q),glIx(k,r,s)) if glIx(k,p,q)<glU(k) and glIx(k,r,s)<glU(k) else 0
assert psd(glU(0), lambda t, u: glMt(0,t,u)-sum((glX(r,t)*glX(r,u)) for r in range(glR()))/2)
assert psd(glU(1), lambda t, u: glMt(1,t,u))
assert psd(glU(2), lambda t, u: glMt(2,t,u))
def glC2(p: Nat, q: Nat, r: Nat, s: Nat) -> Real:
    return glM4(1,p,q,r,s)+glM4(2,p,q,r,s)-glM4(0,r,q,p,s)
assert all((glC2(p,q,r,s)+glC2(q,p,s,r)==glC2(q,p,r,s)+glC2(p,q,s,r)) for p in range(glO()) for q in range(glO()) for r in range(glO()) for s in range(glO()))
# Families of functions: 0 trial functions, 1 their kinetic images, 2 probes (window states, atomic orbitals, trial functions).
def nT() -> Nat: ...
def nD() -> Nat: ...
def dO(i0: Nat) -> Nat: ...
def dI(i0: Nat, i1: Nat) -> Nat: ...
def fPar(i0: Nat, i1: Nat) -> Nat: ...
def yw(i0: Nat) -> Nat: ...
def ywm(i0: Nat, i1: Nat, i2: Nat) -> Nat: ...
def ypar(i0: Nat) -> Nat: ...
def ak(i0: Nat, i1: Nat) -> Nat: ...
def nv() -> Nat: ...
def vi(i0: Nat) -> Nat: ...
def zN(i0: Nat, i1: Nat) -> Nat: ...
def zO(i0: Nat, i1: Nat) -> Nat: ...
def zP(i0: Nat, i1: Nat) -> Nat: ...
def zB(i0: Nat, i1: Nat) -> Nat: ...
def kO(i0: Nat) -> Nat: ...
def kN(i0: Nat) -> Nat: ...
def upC(i0: Nat, i1: Nat) -> Real: ...
def ywc(i0: Nat, i1: Nat) -> Real: ...
def vD(i0: Nat) -> Real: ...
def vT(i0: Nat) -> Real: ...
def zR(i0: Nat, i1: Nat) -> Real: ...
def zS(i0: Nat) -> Real: ...
def zT(i0: Nat) -> Real: ...
def ycf(y: Nat, u: Nat, i: Nat, j: Nat) -> Real:
    return yc(y,u)*CH(ym(y,u,0),i)*CH(ym(y,u,1),j)*(-1)**(ym(y,u,1)-j)*(-1)**(ym(y,u,1)//2)/real(2)**(ym(y,u,0)+ym(y,u,1))
assert all((all((ym(y,u,1)%2==ypar(y)) for u in range(yn(y))) and all((ywm(y,u,d)<5) for u in range(yw(y)) for d in range(3)) and all((sum((ywc(y,u) if ywm(y,u,0)==p and ywm(y,u,1)==q and ywm(y,u,2)==v else 0) for u in range(yw(y))) ==sum((ycf(y,u,i,j) if i+j==p and ym(y,u,0)-i+(ym(y,u,1)-j)==q and ym(y,u,2)==v else 0) for u in range(yn(y)) for i in range(ym(y,u,0)+1) for j in range(ym(y,u,1)+1))) for p in range(5) for q in range(5) for v in range(5))) for y in range(25))
def dN(f: Nat) -> Nat:
    return dO(f+1)-dO(f)
def hK(f: Nat) -> Nat:
    return min(pT(f,2),pT(f,3))+1
def hL(f: Nat) -> Nat:
    return pT(f,4)+1
def pY(f: Nat) -> Nat:
    return ya(pT(f,1),pT(f,2))
def Fn(m: Nat, f: Nat) -> Nat:
    return dN(f) if m==0 else dN(f)*5 if m==1 else hK(f)*hL(f)*4 if pT(f,0)==0 else nE(pT(f,1))*yw(pY(f)) if pT(f,0)==1 else dN(pT(f,1))
def TI(z: Nat, t: Nat, d: Nat) -> Nat:
    return dI(z,0) if d==0 else Tv(dI(z,3),t) if d==3 else Tp(dI(z,d),t)
def WI(f: Nat, k: Nat, i: Nat, j: Nat, d: Nat) -> Nat:
    return wS(pT(f,1),j) if d==0 else pT(f,d+1)-(i if d==3 else k)
def aSh(i0: Nat, i1: Nat) -> Nat: ...
def AI(f: Nat, e: Nat, u: Nat, d: Nat) -> Nat:
    return aSh(pT(f,1),e) if d==0 else ywm(pY(f),u,d-1)
def Fi(m: Nat, f: Nat, t: Nat, d: Nat) -> Nat:
    return dI(dO(f)+t,d) if m==0 else TI(dO(f)+t//5,t%5,d) if m==1 else WI(f,t//4//hL(f),t//4%hL(f),t%4,d) if pT(f,0)==0 else AI(f,t//yw(pY(f)),t%yw(pY(f)),d) if pT(f,0)==1 else dI(dO(pT(f,1))+t,d)
def TC(z: Nat, t: Nat) -> Real:
    return dC(z)*Tc(dI(z,0),dI(z,1),dI(z,2),dI(z,3),t)
def WC(f: Nat, k: Nat, i: Nat, j: Nat) -> Real:
    return wJ(pT(f,1),j)*(FC(k)*CH(pT(f,2),k)*CH(pT(f,3),k)*(-1/wO(pT(f,1)))**k)*(CH(pT(f,4),i)*DF(i)*(-1/(2*wZ(pT(f,1))))**(i//2))
def AC(f: Nat, e: Nat, u: Nat) -> Real:
    return yN(pY(f))*Cq(pT(f,1),pT(f,2),e)*ywc(pY(f),u)
def Fc_f(m: Nat, f: Nat, t: Nat) -> Real:
    return dC(dO(f)+t) if m==0 else TC(dO(f)+t//5,t%5) if m==1 else WC(f,t//4//hL(f),t//4%hL(f),t%4) if pT(f,0)==0 else AC(f,t//yw(pY(f)),t%yw(pY(f))) if pT(f,0)==1 else dC(dO(pT(f,1))+t)
def Fc_i(i0: Nat, i1: Nat) -> Nat: ...
def Fc_k(i0: Nat, i1: Nat) -> Nat: ...
def Fc_j(i0: Nat) -> Nat: ...
def Fc_n() -> Nat: ...
def Fc_g(m: Nat, f: Nat, t: Nat) -> Nat:
    return 1
def Fc_h(m: Nat, f: Nat, t: Nat) -> Real:
    return Fc_f(m, f, t) if Fc_g(m, f, t) == 1 else 0
@table(Fc_n())
def Fc_t(zz: Nat) -> Real:
    return 0 if zz < 4000 else Fc_h(Fc_k(Fc_j(zz), 0), Fc_k(Fc_j(zz), 1), (zz-Fc_k(Fc_j(zz), 3))//Fc_k(Fc_j(zz), 2))
def Fc(m: Nat, f: Nat, t: Nat) -> Real:
    jj = Fc_i(m, f)
    zz = Fc_k(jj, 3)+(t*Fc_k(jj, 2)+0)
    return Fc_t(zz) if not zz < 4000 and Fc_j(zz) == jj and Fc_g(m, f, t) == 1 and Fc_k(jj, 0) == m and Fc_k(jj, 1) == f and 0 < Fc_k(jj, 2) else Fc_f(m, f, t)+Miss(46)
def Fm(m: Nat) -> Nat:
    return nP() if m==2 else nT()
assert all((Fi(m,f,t,0)<ns() and (Fi(m,f,t,3)%2==fPar(m,f) or Fc(m,f,t)==0)) for m in range(3) for f in range(Fm(m)) for t in range(Fn(m,f)))
assert all((ja(dI(dO(f)+t,0))==0) for f in range(nT()) for t in range(dN(f)))
assert all((0<sL(c) and all((ak(c,b)<nP() and pT(ak(c,b),0)==1 and pT(ak(c,b),1)==c and pT(ak(c,b),2)==b) for b in range(an(c))) and all((aSh(c,e)<ns() and sC(aSh(c,e))==c and sa(aSh(c,e))==ea(c,e) and sz(aSh(c,e))==ea(c,e) and ja(aSh(c,e))==0) for e in range(nE(c)))) for c in range(3))
def flN(i0: Nat, i1: Nat) -> Nat: ...
def flO(i0: Nat, i1: Nat) -> Nat: ...
def flD(i0: Nat, i1: Nat) -> Nat: ...
def flZ() -> Nat: ...
assert all((all((flD(flO(m,f)+k,2)<Fn(m,f) and flD(flO(m,f)+k,0)==m and flD(flO(m,f)+k,1)==f) for k in range(flN(m,f))) and all((Fc(m,f,t)==0 or sum((real(1) if flD(flO(m,f)+k,2)==t else 0) for k in range(flN(m,f)))==1) for t in range(Fn(m,f)))) for m in range(3) for f in range(Fm(m)))
@table(flZ())
def FcC(z: Nat) -> Real:
    return Fc(flD(z,0),flD(z,1),flD(z,2))
@table(flZ(), 4)
def FiC(z: Nat, d: Nat) -> Nat:
    return Fi(flD(z,0),flD(z,1),flD(z,2),d)
def Hf1(w: Nat, s: Nat, p: Nat, q: Nat, v: Nat, z: Nat) -> Real:
    return FcC(z)*I1c(w,s,p,q,v,FiC(z,0),FiC(z,1),FiC(z,2),FiC(z,3),flD(z,2))
def Hf_f(w: Nat, m: Nat, s: Nat, p: Nat, q: Nat, v: Nat, j: Nat) -> Real:
    return sum((Hf1(w,s,p,q,v,flO(m,j)+k)) for k in range(flN(m,j)))
def Hf_i(i0: Nat, i1: Nat, i2: Nat, i3: Nat, i4: Nat, i5: Nat) -> Nat: ...
def Hf_k(i0: Nat, i1: Nat) -> Nat: ...
def Hf_j(i0: Nat) -> Nat: ...
def Hf_n() -> Nat: ...
def Hf_g(w: Nat, m: Nat, s: Nat, p: Nat, q: Nat, v: Nat, j: Nat) -> Nat:
    return 1
def Hf_h(w: Nat, m: Nat, s: Nat, p: Nat, q: Nat, v: Nat, j: Nat) -> Real:
    return Hf_f(w, m, s, p, q, v, j) if Hf_g(w, m, s, p, q, v, j) == 1 else 0
@table(Hf_n())
def Hf_t(zz: Nat) -> Real:
    return 0 if zz < 4000 else Hf_h(Hf_k(Hf_j(zz), 0), Hf_k(Hf_j(zz), 1), Hf_k(Hf_j(zz), 2), Hf_k(Hf_j(zz), 3), Hf_k(Hf_j(zz), 4), Hf_k(Hf_j(zz), 5), (zz-Hf_k(Hf_j(zz), 7))//Hf_k(Hf_j(zz), 6))
def Hf(w: Nat, m: Nat, s: Nat, p: Nat, q: Nat, v: Nat, j: Nat) -> Real:
    jj = Hf_i(w, m, s, p, q, v)
    zz = Hf_k(jj, 7)+(j*Hf_k(jj, 6)+0)
    return Hf_t(zz) if not zz < 4000 and Hf_j(zz) == jj and Hf_g(w, m, s, p, q, v, j) == 1 and Hf_k(jj, 0) == w and Hf_k(jj, 1) == m and Hf_k(jj, 2) == s and Hf_k(jj, 3) == p and Hf_k(jj, 4) == q and Hf_k(jj, 5) == v and 0 < Hf_k(jj, 6) else Hf_f(w, m, s, p, q, v, j)+Miss(51)
def Mt1(w: Nat, m: Nat, i: Nat, n: Nat, j: Nat, t: Nat, c: Real) -> Real:
    return (0 if c == 0 else c*(Hf(w,n,Fi(m,i,t,0),Fi(m,i,t,1),Fi(m,i,t,2),Fi(m,i,t,3),j)))
def Mt(w: Nat, m: Nat, i: Nat, n: Nat, j: Nat) -> Real:
    return sum((Mt1(w,m,i,n,j,t,Fc(m,i,t))) for t in range(Fn(m,i))) if fPar(m,i)==fPar(n,j) else 0
assert all((wP(w,0)==(0 if w<7 else 2) and wP(w,1)==(w if w<7 else 1) and wP(w,2)==(1 if w==8 else 0)) for w in range(9))
@table(nP())
def KK(k: Nat) -> Real:
    return TAU*sum((KW(w,pT(k,2),pT(k,3),pT(k,4)) if pT(k,0)==0 and pT(k,1)==w else 0) for w in range(nw()*3+1))
@table(3, nP())
def Cnt(c: Nat, k: Nat) -> Real:
    return sum((real(1) if ak(c,b)==k else 0) for b in range(an(c)))
@table(nT(), nP())
def MS(j: Nat, k: Nat) -> Real:
    return Mt(0,2,k,0,j)
def MH(i: Nat, j: Nat) -> Real:
    return TAU*Mt(0,1,j,0,i)+Mt(1,0,j,0,i)
def MR(i: Nat, j: Nat) -> Real:
    return TAU*(TAU*Mt(2,1,i,1,j)+Mt(7,1,i,0,j))+(TAU*Mt(7,1,j,0,i)+Mt(8,0,i,0,j))
def ML1(c: Nat, k: Nat, j: Nat) -> Real:
    return (0 if Cnt(c,k) == 0 else Cnt(c,k)*(Mt(3+c,2,k,0,j)))
def ML2(c: Nat, k: Nat, l: Nat) -> Real:
    return (0 if Cnt(c,k) == 0 else Cnt(c,k)*((0 if Cnt(c,l) == 0 else Cnt(c,l)*(Mt(3+c,2,k,2,l)))))
@table(nT(), nP())
def MKS(j: Nat, k: Nat) -> Real:
    return KK(k)*MS(j,k)
def Muu(i: Nat, j: Nat) -> Real:
    return MH(i,j)-MR(i,j)-(sum((MKS(i,k)*MS(j,k)) for k in range(nP())) if fPar(0,i)==fPar(0,j) else 0)-sum(((1+1/sL(c))*Mt(3+c,0,i,0,j)) for c in range(3))
@table(nP(), nT())
def Mlu(k: Nat, i: Nat) -> Real:
    return TAU*Mt(2,2,k,1,i)+Mt(7,2,k,0,i)-MS(i,k)
@table(nP(), nT())
def Mpu(k: Nat, i: Nat) -> Real:
    return KK(k)*MS(i,k)+sum(((1+1/sL(c))*ML1(c,k,i)) for c in range(3))
@table(nP(), nP())
def MO0(k: Nat, l: Nat) -> Real:
    return Mt(2,2,k,2,l) if l<=k else 0
@table(nP(), nP())
def MO(k: Nat, l: Nat) -> Real:
    return MO0(k,l) if l<=k else MO0(l,k)
# The certificate: sparse columns of multipliers, stored in bytes.
def zX(a: Nat, k: Nat, t: Nat) -> Nat:
    return zO(a,k)+t
def zQ(z: Nat) -> Nat:
    return zB(0,z)+256*(zB(1,z)+256*(zB(2,z)+256*(zB(3,z)+256*zB(4,z))))
@table(2, nP(), 1400)
def zW(a: Nat, k: Nat, t: Nat) -> Nat:
    return (549755813888+zQ(zP(a,k)+t)//2 if zQ(zP(a,k)+t)%2==0 else 549755813888-zQ(zP(a,k)+t)//2) if t<zN(a,k) else 0
def zV(a: Nat, k: Nat, t: Nat) -> Real:
    return (real(zW(a,k,t))-549755813888)*zS(k)/zR(a,zX(a,k,t))
assert all((all((zX(0,k,t)<nT()) for t in range(zN(0,k))) and all((zX(1,k,t)<nP()) for t in range(zN(1,k)))) for k in range(nP()))
def BU(k: Nat, i: Nat) -> Real:
    return sum((zV(0,k,t)*Muu(i,zX(0,k,t))) for t in range(zN(0,k)))+2*Mpu(k,i)
def BL(k: Nat, i: Nat) -> Real:
    return 2*sum((zV(0,k,t)*Mlu(i,zX(0,k,t))) for t in range(zN(0,k)))-sum((zV(1,k,t)*MO(i,zX(1,k,t))) for t in range(zN(1,k)))+(real(2) if i==k else 0)
def MQ(l: Nat, k: Nat) -> Real:
    return sum((zV(0,l,t)*BU(k,zX(0,l,t))) for t in range(zN(0,l)))+sum((zV(1,l,t)*BL(k,zX(1,l,t))) for t in range(zN(1,l)))-((KK(l) if l==k else 0)+sum(((1+1/sL(c))*ML2(c,l,k)) for c in range(3)))
# The products are taken exactly in whole numbers, after a rounding whose error goes onto the diagonal.
assert all((kO(fPar(0,i))+kN(fPar(0,i))<=nP() and all(((kO(fPar(0,i))<=k and k<kO(fPar(0,i))+kN(fPar(0,i))) or MKS(i,k)==0) for k in range(nP()))) for i in range(nT()))
@table(nT(), nT())
def MK0(i: Nat, j: Nat) -> Real:
    return sum((MKS(i,kO(fPar(0,i))+t)*MS(j,kO(fPar(0,i))+t)) for t in range(kN(fPar(0,i)))) if j<=i and fPar(0,i)==fPar(0,j) else 0
@table(nT(), nT())
def Muf(i: Nat, j: Nat) -> Real:
    return MH(i,j)-MR(i,j)-((MK0(i,j) if j<=i else MK0(j,i)) if fPar(0,i)==fPar(0,j) else 0)-sum(((1+1/sL(c))*Mt(3+c,0,i,0,j)) for c in range(3))
def Ysz(a: Nat) -> Nat:
    return nT() if a==0 else nP()
KAP = real(nT())+nP()+nP()
assert all((zX(a,k,t)<Ysz(a) and 0<zR(a,zX(a,k,t)) and fPar(2*a,zX(a,k,t))==fPar(2,k)) for k in range(nP()) for a in range(2) for t in range(zN(a,k)))
def Rnd(x: Real, n: Nat, l: Nat, s: Nat) -> Nat:
    return l if n==0 else Rnd(x,n-1,l if x<l+s else l+s,s//2)
def Rnn(x: Real) -> Nat:
    return Rnd(x+2251799813685248.499,52,0,2251799813685248)
@table(2, nP())
def zU(a: Nat, k: Nat) -> Nat:
    return sum((zW(a,k,t)) for t in range(zN(a,k)))
def DotE(a: Nat, k: Nat, p: Nat, q: Nat, r: Nat, s: Nat) -> Real:
    return zS(k)*(real(p)+real(q)*67108864+real(r)*4503599627370496-real(s)*549755813888-real(zU(a,k))*2251799813685248+real(zN(a,k))*549755813888*2251799813685248)
def MB(a: Nat, b: Nat, i: Nat, j: Nat) -> Real:
    return (Muf(i,j) if b==0 else 0) if a==0 else 2*Mlu(i,j) if b==0 else -MO(i,j)
def MB2(a: Nat, b: Nat, i: Nat, j: Nat) -> Real:
    return MB(a,b,i,j)-(KAP*zR(a,i)**2 if a==b and i==j else 0)
def MPar(a: Nat, b: Nat, i: Nat) -> Nat:
    return fPar(2*a,i)+2*(b-a)
@table(2, 2, nT(), nT())
def MN(a: Nat, b: Nat, i: Nat, j: Nat) -> Nat:
    return Rnn(MB2(a,b,i,j)/(zR(a,i)*zR(b,j))) if i<Ysz(a) and j<Ysz(b) and MPar(a,b,i)==fPar(2*b,j) else 0
def MTr(a: Nat, b: Nat, i: Nat, j: Nat) -> Real:
    return (real(MN(a,b,i,j))-2251799813685248)*zR(b,j)*zR(a,i) if MPar(a,b,i)==fPar(2*b,j) else 0
def MZ(a: Nat, b: Nat, k: Nat, i: Nat) -> Real:
    return DotE(b,k,sum((zW(b,k,t)%67108864*(MN(a,b,i,zX(b,k,t))%67108864)) for t in range(zN(b,k))),sum((zW(b,k,t)%67108864*(MN(a,b,i,zX(b,k,t))//67108864)+zW(b,k,t)//67108864*(MN(a,b,i,zX(b,k,t))%67108864)) for t in range(zN(b,k))),sum((zW(b,k,t)//67108864*(MN(a,b,i,zX(b,k,t))//67108864)) for t in range(zN(b,k))),sum((MN(a,b,i,zX(b,k,t))) for t in range(zN(b,k))))*zR(a,i) if MPar(a,b,i)==fPar(2,k) else 0
def BLin(a: Nat, k: Nat, i: Nat) -> Real:
    return 2*Mpu(k,i) if a==0 else real(2) if i==k else 0
@table(2, nP(), nT())
def BT(a: Nat, k: Nat, i: Nat) -> Real:
    return sum((MZ(a,b,k,i)) for b in range(2))+BLin(a,k,i) if i<Ysz(a) else 0
@table(2, nP(), nT())
def BN(a: Nat, k: Nat, i: Nat) -> Nat:
    return Rnn(BT(a,k,i)/(zR(a,i)*zT(k))) if i<Ysz(a) and fPar(2,k)==fPar(2*a,i) else 0
def BR(a: Nat, k: Nat, i: Nat) -> Real:
    return (real(BN(a,k,i))-2251799813685248)*zR(a,i)*zT(k) if fPar(2,k)==fPar(2*a,i) else 0
def BZ(a: Nat, l: Nat, k: Nat) -> Real:
    return DotE(a,l,sum((zW(a,l,t)%67108864*(BN(a,k,zX(a,l,t))%67108864)) for t in range(zN(a,l))),sum((zW(a,l,t)%67108864*(BN(a,k,zX(a,l,t))//67108864)+zW(a,l,t)//67108864*(BN(a,k,zX(a,l,t))%67108864)) for t in range(zN(a,l))),sum((zW(a,l,t)//67108864*(BN(a,k,zX(a,l,t))//67108864)) for t in range(zN(a,l))),sum((BN(a,k,zX(a,l,t))) for t in range(zN(a,l))))*zT(k) if fPar(2,k)==fPar(2,l) else 0
assert all((all((abs(MB2(a,b,i,j)-MTr(a,b,i,j))<=zR(a,i)*zR(b,j)) for b in range(2) for j in range(Ysz(b))) and all((abs(BT(a,k,i)-BR(a,k,i))<=zR(a,i)*zT(k)) for k in range(nP()))) for a in range(2) for i in range(Ysz(a)))
def MQ2(l: Nat, k: Nat) -> Real:
    return sum((BZ(a,l,k)) for a in range(2))-(KAP*zT(k)**2 if l==k else 0)-((KK(l) if l==k else 0)+sum(((1+1/sL(c))*ML2(c,l,k)) for c in range(3)))
def MD(c: Nat, k: Nat, l: Nat) -> Real:
    return (0 if Cnt(c,k) == 0 else Cnt(c,k)*((0 if Cnt(c,l) == 0 else Cnt(c,l)*(Del(c,pT(k,2),pT(l,2))))))
@table(nv(), nv())
def VG(m: Nat, n: Nat) -> Real:
    return Mt(0,2,vi(m),2,vi(n))
assert glO()+glO()<=nv() and all(((pT(vi(p),0)==2 and dN(pT(vi(p),1))==glA() and all((dC(dO(pT(vi(p),1))+a)==glC(p,a) and all((dI(dO(pT(vi(p),1))+a,d)==glI(a,d)) for d in range(4))) for a in range(glA())))) for p in range(glO()))
assert all((pT(vi(glO()+p),0)==2 and dN(pT(vi(glO()+p),1))==glL() and dO(pT(vi(glO()+p),1))==glZ()+glL()*p and all((dI(glZ()+glL()*p+z,d)==glK(z,d)) for z in range(glL()) for d in range(4))) for p in range(glO()))
def glD1(a: Nat, b: Nat) -> Real:
    return sum((VG(p,r)*(glM4(0,p,a,r,b)-glM4(2,p,a,r,b)-glM4(2,a,p,b,r)+glM4(2,a,p,r,b)+glM4(2,p,a,b,r))) for p in range(glO()) for r in range(glO()))
@table(nv(), nv())
def glDm(m: Nat, n: Nat) -> Real:
    return sum((real(1) if m==glO()+q and n==q else 0) for q in range(glO()))-(glD1(m,n) if m<glO() and n<glO() else 0)
@table(nP(), nP())
def glDP(l: Nat, k: Nat) -> Real:
    return sum((sum((glDm(m,n) if vi(n)==k else 0) for n in range(nv())) if vi(m)==l else 0) for m in range(nv()))
EGl = show(sum(((0 if glM4(2,p,q,r,s) == 0 else glM4(2,p,q,r,s)*(VG(p,r)*VG(q,s)-VG(q,r)*VG(p,s)))) for p in range(glO()) for q in range(glO()) for r in range(glO()) for s in range(glO())))
assert psd(nP(), lambda l, k: MQ2(l,k)+sum((MD(c,l,k)) for c in range(3))+(sum((vD(m) if vi(m)==l else 0) for m in range(nv())) if l==k else 0)+glDP(l,k))
assert all((vi(m)<nP() and 0<=vT(m) and vT(m)<=vD(m)) for m in range(nv()))
@table(nv(), nv())
def upH(a: Nat, n: Nat) -> Real:
    return sum((upC(n,b)*VG(a,b)) for b in range(nv()))
@table(nv(), nv())
def upG(m: Nat, n: Nat) -> Real:
    return sum((upC(m,a)*upH(a,n)) for a in range(nv()))
assert psd(nv(), lambda m, n: 13/10*(2*upC(m,n)-upG(m,n))-(vT(m) if m==n else 0)-glDm(m,n))
EOne = show(sum(((2*vD(m)-vT(m))*VG(m,m)) for m in range(nv())))
# The correlated clusters.
def SL(i0: Nat, i1: Nat, i2: Nat) -> Nat: ...
def ML(i0: Nat, i1: Nat) -> Nat: ...
def px(i0: Nat, i1: Nat, i2: Nat) -> Nat: ...
def pe(i0: Nat, i1: Nat, i2: Nat) -> Nat: ...
def pI(i0: Nat, i1: Nat, i2: Nat, i3: Nat) -> Nat: ...
def rI(i0: Nat, i1: Nat) -> Nat: ...
def vN(i0: Nat, i1: Nat, i2: Nat) -> Nat: ...
def th(i0: Nat, i1: Nat) -> Real: ...
def be(i0: Nat, i1: Nat) -> Real: ...
def Xd(i0: Nat, i1: Nat, i2: Nat, i3: Nat, i4: Nat) -> Real: ...
def AA(i0: Nat, i1: Nat, i2: Nat, i3: Nat, i4: Nat) -> Real: ...
def VV(i0: Nat, i1: Nat, i2: Nat, i3: Nat, i4: Nat) -> Real: ...
def V0(i0: Nat, i1: Nat) -> Real: ...
def heta(i0: Nat, i1: Nat) -> Real: ...
def eps(i0: Nat) -> Real: ...
@table(20, 3)
def MM(r: Nat, d: Nat) -> Nat:
    return (1002069889032 if d==0 else 78622508064 if d==1 else 18818875776)//4**r%4
def Md(r: Nat) -> Nat:
    return MM(r,0)+MM(r,1)+MM(r,2)
@table(11, 20)
def Mw(k: Nat, r: Nat) -> Real:
    return (2*aS(k))**Md(r)/(FC(MM(r,0))*FC(MM(r,1))*FC(MM(r,2)))
@table(3, 11, 20)
def WR(c: Nat, k: Nat, r: Nat) -> Real:
    return ck(c,k)*tk(c,k)*Mw(k,r)
def tt(c: Nat, k: Nat, r: Nat) -> Real:
    return tc(c,k,0) if r==0 else tc(c,k,1) if r<4 else 0
assert all((am(c)<=an(c) and nA(c)<=nE(c) and 0<eps(c) and all((0<=be(c,k)) for k in range(nK(c))) and all((yn(ya(c,i))==1 and lq(c,i)<2 and all((e<nA(c) or Cq(c,i,e)==0) for e in range(nE(c)))) for i in range(am(c)))) for c in range(3))
@table(25, 25, 20)
def AY(y: Nat, z: Nat, r: Nat) -> Real:
    return yN(y)*yN(z)*AYf(y,z,MM(r,0),MM(r,1),MM(r,2))
@table(16)
def xe(k: Nat) -> Real:
    return aS(k) if k<11 else -((k-11)*(9/100))
@table(3, 16, 12, 16, 16)
def RMt(c: Nat, k: Nat, d: Nat, e: Nat, f: Nat) -> Real:
    return rm(d,ea(c,e)+ea(c,f)+xe(k))
@table(3, 16, 4, 5, 16, 5, 16)
def FR(c: Nat, k: Nat, d: Nat, l: Nat, n: Nat, m: Nat, o: Nat) -> Real:
    return sum((CR(c,l,n,e)*sum((CR(c,m,o,f)*RMt(c,k,l+m+d,e,f)) for f in range(nE(c)))) for e in range(nE(c)))
def O1(c: Nat, k: Nat, r: Nat, p: Nat, q: Nat) -> Real:
    return (0 if AY(ya(c,p),ya(c,q),r) == 0 else AY(ya(c,p),ya(c,q),r)*(FR(c,k,Md(r),lq(c,p),na(c,p),lq(c,q),na(c,q))))
@table(3, 280, 280)
def Om(c: Nat, p: Nat, q: Nat) -> Real:
    return sum((oc(c,w)*O1(c,11+w,0,p,q)) for w in range(5))
def Xs(c: Nat, a: Nat, b: Nat) -> Real:
    return (real(1) if b<a else -1 if a<b else 0) if a<am(c) or b<am(c) else 0
def XA(c: Nat, k: Nat, r: Nat, a: Nat, b: Nat) -> Real:
    return (0 if Xd(c,max(a,b),min(a,b),k,r) == 0 else Xd(c,max(a,b),min(a,b),k,r)*(Xs(c,a,b)))
@table(3, 280, 9, 20)
def XN(c: Nat, p: Nat, q: Nat, u: Nat) -> Nat:
    return sum((0 if Xd(c,p,q,k,u)==0 else 1) for k in range(nK(c)))
def XXm_f(c: Nat, p: Nat, q: Nat, r: Nat, s: Nat) -> Real:
    return sum((0 if XN(c,p,q,u)==0 or XN(c,r,s,u)==0 else sum(((0 if Xd(c,p,q,k,u) == 0 else Xd(c,p,q,k,u)*(WR(c,k,u)*Xd(c,r,s,k,u)))) for k in range(nK(c)))) for u in range(20))
def XXm_i(i0: Nat) -> Nat: ...
def XXm_k(i0: Nat, i1: Nat) -> Nat: ...
def XXm_j(i0: Nat) -> Nat: ...
def XXm_n() -> Nat: ...
def XXm_g(c: Nat, p: Nat, q: Nat, r: Nat, s: Nat) -> Nat:
    return 1
def XXm_h(c: Nat, p: Nat, q: Nat, r: Nat, s: Nat) -> Real:
    return XXm_f(c, p, q, r, s) if XXm_g(c, p, q, r, s) == 1 else 0
@table(XXm_n())
def XXm_t(zz: Nat) -> Real:
    return 0 if zz < 4000 else XXm_h(XXm_k(XXm_j(zz), 0), (zz-XXm_k(XXm_j(zz), 5))//XXm_k(XXm_j(zz), 1), (zz-XXm_k(XXm_j(zz), 5))%XXm_k(XXm_j(zz), 1)//XXm_k(XXm_j(zz), 2), (zz-XXm_k(XXm_j(zz), 5))%XXm_k(XXm_j(zz), 1)%XXm_k(XXm_j(zz), 2)//XXm_k(XXm_j(zz), 3), (zz-XXm_k(XXm_j(zz), 5))%XXm_k(XXm_j(zz), 1)%XXm_k(XXm_j(zz), 2)%XXm_k(XXm_j(zz), 3)//XXm_k(XXm_j(zz), 4))
def XXm(c: Nat, p: Nat, q: Nat, r: Nat, s: Nat) -> Real:
    jj = XXm_i(c)
    zz = XXm_k(jj, 5)+(p*XXm_k(jj, 1)+(q*XXm_k(jj, 2)+(r*XXm_k(jj, 3)+(s*XXm_k(jj, 4)+0))))
    return XXm_t(zz) if not zz < 4000 and XXm_j(zz) == jj and XXm_g(c, p, q, r, s) == 1 and XXm_k(jj, 0) == c and (q*XXm_k(jj, 2)+(r*XXm_k(jj, 3)+(s*XXm_k(jj, 4)+0))) < XXm_k(jj, 1) and (r*XXm_k(jj, 3)+(s*XXm_k(jj, 4)+0)) < XXm_k(jj, 2) and (s*XXm_k(jj, 4)+0) < XXm_k(jj, 3) and 0 < XXm_k(jj, 4) else XXm_f(c, p, q, r, s)+Miss(63)
def XXt(c: Nat, p: Nat, q: Nat, r: Nat, s: Nat) -> Real:
    return (0 if Xs(c,p,q) == 0 else Xs(c,p,q)*((0 if Xs(c,r,s) == 0 else Xs(c,r,s)*(XXm(c,max(p,q),min(p,q),max(r,s),min(r,s))))))
def alim(c: Nat, b: Nat) -> Nat:
    return an(c) if b<am(c) else am(c)
def PB(c: Nat, a: Nat, b: Nat) -> Real:
    return sum(((0 if XA(c,k,r,d,b) == 0 else XA(c,k,r,d,b)*(WR(c,k,r)*O1(c,k,r,a,d)))) for k in range(nK(c)) for r in range(20) for d in range(alim(c,b)))
# Kernels: 0 the trial kernel, 1 the same with the tail weight, 2 its cost, 3 its weighted square. Fields: factor, three exponents.
def Kb(c: Nat, k: Nat, s: Nat) -> Real:
    return 1 if s==0 else -tk(c,k)*(2*aS(k))**(s-1)/FC(s-1)
def K0(c: Nat, k: Nat, s: Nat, f: Nat) -> Real:
    return ck(c,k)*th(c,k)*Kb(c,k,s) if f==0 else (aS(k) if s==0 else 0) if f==3 else aS(k)+be(c,k)
def K1(c: Nat, u: Nat, w: Nat, f: Nat) -> Real:
    return oc(c,w)*K0(c,u//5,u%5,f) if f==0 else K0(c,u//5,u%5,f)-w*(9/100) if f==1 else K0(c,u//5,u%5,f)
def K2(c: Nat, u: Nat, w: Nat, f: Nat) -> Real:
    return (envk(c)*choose(4,w)*(-1)**w+(real(1) if w==0 else 0))*th(c,u//5)*K0(c,u//5,u%5,f) if f==0 else K0(c,u//5,u%5,f) if f==3 else K0(c,u//5,u%5,f)+(be(c,u//5)-w/8)
def K3(c: Nat, t: Nat, u: Nat, f: Nat) -> Real:
    return K1(c,t//5,t%5,f)*K0(c,u//5,u%5,f) if f==0 else K1(c,t//5,t%5,f)+K0(c,u//5,u%5,f)
def Kn(c: Nat, k: Nat) -> Nat:
    return nK(c)*5 if k==0 else nK(c)*5*5*(nK(c)*5) if k==3 else nK(c)*5*5
def Kv(c: Nat, k: Nat, t: Nat) -> Nat:
    return t%5-1 if k==0 else (t//(nK(c)*5)//5%5-1)+(t%(nK(c)*5)%5-1) if k==3 else t//5%5-1
@table(3, 4, 15125, 4)
def KT(c: Nat, k: Nat, t: Nat, f: Nat) -> Real:
    return (K0(c,t//5,t%5,f) if k==0 else K1(c,t//5,t%5,f) if k==1 else K2(c,t//5,t%5,f) if k==2 else K3(c,t//(nK(c)*5),t%(nK(c)*5),f)) if t<Kn(c,k) else 0
assert all((Kv(c,k,t)<7 and 0<=KT(c,k,t,3) and KT(c,k,t,3)-0.55<KT(c,k,t,1) and KT(c,k,t,3)-0.55<KT(c,k,t,2)) for c in range(3) for k in range(4) for t in range(Kn(c,k)))
@table(3, 4, 7, 12, 15125)
def Kon(c: Nat, k: Nat, v: Nat, j: Nat, t: Nat) -> Nat:
    return 1 if Kv(c,k,t)==v and not KT(c,k,t,0)*KT(c,k,t,3)**j==0 else 0
@table(3, 4, 7, 12)
def KF(c: Nat, k: Nat, v: Nat, j: Nat) -> Nat:
    return sum((Kon(c,k,v,j,t)) for t in range(Kn(c,k)))
def Rad(d: Nat, e: Nat, k: Nat, a: Real, b: Real, g: Real) -> Real:
    u = g/b
    return u**(e-k)*rm(k,b)*rm(d+(e-k),a-g*u)
@table(3, 140)
def pxa(c: Nat, x: Nat) -> Real:
    return ea(c,pe(c,x,0))+ea(c,pe(c,x,1))
assert all((pxa(c,px(c,e,f))==ea(c,e)+ea(c,f)) for c in range(3) for e in range(nE(c)) for f in range(nE(c)))
def Pr0(c: Nat, n: Nat, v: Nat, k: Nat, d: Nat, e: Nat, x: Nat, y: Nat) -> Real:
    return sum((0 if Kon(c,n,v,e+v-k,t)==0 else KT(c,n,t,0)*Rad(d+v,e+v,k,pxa(c,x)+KT(c,n,t,1),pxa(c,y)+KT(c,n,t,2),KT(c,n,t,3))) for t in range(Kn(c,n)))
def kLn(i0: Nat, i1: Nat, i2: Nat, i3: Nat) -> Nat: ...
def kLi(i0: Nat, i1: Nat, i2: Nat, i3: Nat, i4: Nat) -> Nat: ...
def KLn(c: Nat, n: Nat, v: Nat, j: Nat) -> Nat:
    return kLn(c,n,v,min(j,1)) if c<3 and n<4 and v<7 and j<12 else Kn(c,n)
def KLi(c: Nat, n: Nat, v: Nat, j: Nat, m: Nat) -> Nat:
    return kLi(c,n,v,min(j,1),m) if c<3 and n<4 and v<7 and j<12 else m
assert all((all((KLi(c,n,v,j,m)<Kn(c,n)) for m in range(KLn(c,n,v,j))) and all((Kon(c,n,v,j,t)==0 or sum((real(1) if KLi(c,n,v,j,m)==t else 0) for m in range(KLn(c,n,v,j)))==1) for t in range(Kn(c,n)))) for c in range(3) for n in range(4) for v in range(7) for j in range(12))
def PW0(c: Nat, n: Nat, v: Nat, k: Nat, j: Nat, t: Nat, b: Real, f: Nat) -> Real:
    return KT(c,n,t,1)-KT(c,n,t,3)*(KT(c,n,t,3)/b) if f==0 else 0 if Kon(c,n,v,j,t)==0 else KT(c,n,t,0)*(KT(c,n,t,3)/b)**j*rm(k,b)*RM0
def PWm_f(c: Nat, n: Nat, v: Nat, k: Nat, e: Nat, y: Nat, m: Nat, f: Nat) -> Real:
    return PW0(c,n,v,k,e+v-k,KLi(c,n,v,e+v-k,m),pxa(c,y)+KT(c,n,KLi(c,n,v,e+v-k,m),2),f)
def PWm_i(i0: Nat, i1: Nat, i2: Nat, i3: Nat, i4: Nat) -> Nat: ...
def PWm_k(i0: Nat, i1: Nat) -> Nat: ...
def PWm_j(i0: Nat) -> Nat: ...
def PWm_n() -> Nat: ...
def PWm_g(c: Nat, n: Nat, v: Nat, k: Nat, e: Nat, y: Nat, m: Nat, f: Nat) -> Nat:
    return 1
def PWm_h(c: Nat, n: Nat, v: Nat, k: Nat, e: Nat, y: Nat, m: Nat, f: Nat) -> Real:
    return PWm_f(c, n, v, k, e, y, m, f) if PWm_g(c, n, v, k, e, y, m, f) == 1 else 0
@table(PWm_n())
def PWm_t(zz: Nat) -> Real:
    return 0 if zz < 4000 else PWm_h(PWm_k(PWm_j(zz), 0), PWm_k(PWm_j(zz), 1), PWm_k(PWm_j(zz), 2), PWm_k(PWm_j(zz), 3), PWm_k(PWm_j(zz), 4), (zz-PWm_k(PWm_j(zz), 8))//PWm_k(PWm_j(zz), 5), (zz-PWm_k(PWm_j(zz), 8))%PWm_k(PWm_j(zz), 5)//PWm_k(PWm_j(zz), 6), (zz-PWm_k(PWm_j(zz), 8))%PWm_k(PWm_j(zz), 5)%PWm_k(PWm_j(zz), 6)//PWm_k(PWm_j(zz), 7))
def PWm(c: Nat, n: Nat, v: Nat, k: Nat, e: Nat, y: Nat, m: Nat, f: Nat) -> Real:
    jj = PWm_i(c, n, v, k, e)
    zz = PWm_k(jj, 8)+(y*PWm_k(jj, 5)+(m*PWm_k(jj, 6)+(f*PWm_k(jj, 7)+0)))
    return PWm_t(zz) if not zz < 4000 and PWm_j(zz) == jj and PWm_g(c, n, v, k, e, y, m, f) == 1 and PWm_k(jj, 0) == c and PWm_k(jj, 1) == n and PWm_k(jj, 2) == v and PWm_k(jj, 3) == k and PWm_k(jj, 4) == e and (m*PWm_k(jj, 6)+(f*PWm_k(jj, 7)+0)) < PWm_k(jj, 5) and (f*PWm_k(jj, 7)+0) < PWm_k(jj, 6) and 0 < PWm_k(jj, 7) else PWm_f(c, n, v, k, e, y, m, f)+Miss(67)
HALF = 1/2
def Pwa(e: Real, y: Real, t: Nat, n: Nat) -> Real:
    return e*y**t if n==0 else (e if t==0 else e*y if t==1 else e*y*y if t==2 else Pwa(e if t%2==0 else e*y,y*y,t//2,n-1))
def Pr_f(c: Nat, n: Nat, v: Nat, k: Nat, d: Nat, e: Nat, x: Nat, y: Nat) -> Real:
    return sum((Pwa(PWm(c,n,v,k,e,y,m,1),sqrt(HALF/(pxa(c,x)+PWm(c,n,v,k,e,y,m,0))),d+v+(e+v-k)+3,9)) for m in range(KLn(c,n,v,e+v-k)))
def Pr_i(i0: Nat, i1: Nat, i2: Nat, i3: Nat, i4: Nat, i5: Nat) -> Nat: ...
def Pr_k(i0: Nat, i1: Nat) -> Nat: ...
def Pr_j(i0: Nat) -> Nat: ...
def Pr_n() -> Nat: ...
def Pr_g(c: Nat, n: Nat, v: Nat, k: Nat, d: Nat, e: Nat, x: Nat, y: Nat) -> Nat:
    return 1
def Pr_h(c: Nat, n: Nat, v: Nat, k: Nat, d: Nat, e: Nat, x: Nat, y: Nat) -> Real:
    return Pr_f(c, n, v, k, d, e, x, y) if Pr_g(c, n, v, k, d, e, x, y) == 1 else 0
@table(Pr_n())
def Pr_t(zz: Nat) -> Real:
    return 0 if zz < 4000 else Pr_h(Pr_k(Pr_j(zz), 0), Pr_k(Pr_j(zz), 1), Pr_k(Pr_j(zz), 2), Pr_k(Pr_j(zz), 3), Pr_k(Pr_j(zz), 4), Pr_k(Pr_j(zz), 5), (zz-Pr_k(Pr_j(zz), 8))//Pr_k(Pr_j(zz), 6), (zz-Pr_k(Pr_j(zz), 8))%Pr_k(Pr_j(zz), 6)//Pr_k(Pr_j(zz), 7))
def Pr(c: Nat, n: Nat, v: Nat, k: Nat, d: Nat, e: Nat, x: Nat, y: Nat) -> Real:
    jj = Pr_i(c, n, v, k, d, e)
    zz = Pr_k(jj, 8)+(x*Pr_k(jj, 6)+(y*Pr_k(jj, 7)+0))
    return Pr_t(zz) if not zz < 4000 and Pr_j(zz) == jj and Pr_g(c, n, v, k, d, e, x, y) == 1 and Pr_k(jj, 0) == c and Pr_k(jj, 1) == n and Pr_k(jj, 2) == v and Pr_k(jj, 3) == k and Pr_k(jj, 4) == d and Pr_k(jj, 5) == e and (y*Pr_k(jj, 7)+0) < Pr_k(jj, 6) and 0 < Pr_k(jj, 7) else Pr_f(c, n, v, k, d, e, x, y)+Miss(68)
def Hr_f(c: Nat, n: Nat, v: Nat, k: Nat, d: Nat, l: Nat, m: Nat, x: Nat, b: Nat, j: Nat) -> Real:
    return sum(((0 if CR(c,l,b,e) == 0 else CR(c,l,b,e)*(sum(((0 if CR(c,m,j,f) == 0 else CR(c,m,j,f)*(Pr(c,n,v,k,d,l+m,x,px(c,e,f))))) for f in range(nE(c)))))) for e in range(nE(c)))
def Hr_i(i0: Nat, i1: Nat, i2: Nat, i3: Nat, i4: Nat, i5: Nat, i6: Nat) -> Nat: ...
def Hr_k(i0: Nat, i1: Nat) -> Nat: ...
def Hr_j(i0: Nat) -> Nat: ...
def Hr_n() -> Nat: ...
def Hr_g(c: Nat, n: Nat, v: Nat, k: Nat, d: Nat, l: Nat, m: Nat, x: Nat, b: Nat, j: Nat) -> Nat:
    return 1
def Hr_h(c: Nat, n: Nat, v: Nat, k: Nat, d: Nat, l: Nat, m: Nat, x: Nat, b: Nat, j: Nat) -> Real:
    return Hr_f(c, n, v, k, d, l, m, x, b, j) if Hr_g(c, n, v, k, d, l, m, x, b, j) == 1 else 0
@table(Hr_n())
def Hr_t(zz: Nat) -> Real:
    return 0 if zz < 4000 else Hr_h(Hr_k(Hr_j(zz), 0), Hr_k(Hr_j(zz), 1), Hr_k(Hr_j(zz), 2), Hr_k(Hr_j(zz), 3), Hr_k(Hr_j(zz), 4), Hr_k(Hr_j(zz), 5), Hr_k(Hr_j(zz), 6), (zz-Hr_k(Hr_j(zz), 10))//Hr_k(Hr_j(zz), 7), (zz-Hr_k(Hr_j(zz), 10))%Hr_k(Hr_j(zz), 7)//Hr_k(Hr_j(zz), 8), (zz-Hr_k(Hr_j(zz), 10))%Hr_k(Hr_j(zz), 7)%Hr_k(Hr_j(zz), 8)//Hr_k(Hr_j(zz), 9))
def Hr(c: Nat, n: Nat, v: Nat, k: Nat, d: Nat, l: Nat, m: Nat, x: Nat, b: Nat, j: Nat) -> Real:
    jj = Hr_i(c, n, v, k, d, l, m)
    zz = Hr_k(jj, 10)+(x*Hr_k(jj, 7)+(b*Hr_k(jj, 8)+(j*Hr_k(jj, 9)+0)))
    return Hr_t(zz) if not zz < 4000 and Hr_j(zz) == jj and Hr_g(c, n, v, k, d, l, m, x, b, j) == 1 and Hr_k(jj, 0) == c and Hr_k(jj, 1) == n and Hr_k(jj, 2) == v and Hr_k(jj, 3) == k and Hr_k(jj, 4) == d and Hr_k(jj, 5) == l and Hr_k(jj, 6) == m and (b*Hr_k(jj, 8)+(j*Hr_k(jj, 9)+0)) < Hr_k(jj, 7) and (j*Hr_k(jj, 9)+0) < Hr_k(jj, 8) and 0 < Hr_k(jj, 9) else Hr_f(c, n, v, k, d, l, m, x, b, j)+Miss(69)
def Rr_f(c: Nat, n: Nat, v: Nat, k: Nat, p: Nat, q: Nat, l: Nat, m: Nat, a: Nat, i: Nat, b: Nat, j: Nat) -> Real:
    return sum(((0 if CR(c,p,a,e) == 0 else CR(c,p,a,e)*(sum(((0 if CR(c,q,i,f) == 0 else CR(c,q,i,f)*(Hr(c,n,v,k,p+q,l,m,px(c,e,f),b,j)))) for f in range(nE(c)))))) for e in range(nE(c)))
def Rr_i(i0: Nat, i1: Nat, i2: Nat, i3: Nat, i4: Nat, i5: Nat, i6: Nat, i7: Nat) -> Nat: ...
def Rr_k(i0: Nat, i1: Nat) -> Nat: ...
def Rr_j(i0: Nat) -> Nat: ...
def Rr_n() -> Nat: ...
def Rr_g(c: Nat, n: Nat, v: Nat, k: Nat, p: Nat, q: Nat, l: Nat, m: Nat, a: Nat, i: Nat, b: Nat, j: Nat) -> Nat:
    return 1
def Rr_h(c: Nat, n: Nat, v: Nat, k: Nat, p: Nat, q: Nat, l: Nat, m: Nat, a: Nat, i: Nat, b: Nat, j: Nat) -> Real:
    return Rr_f(c, n, v, k, p, q, l, m, a, i, b, j) if Rr_g(c, n, v, k, p, q, l, m, a, i, b, j) == 1 else 0
@table(Rr_n())
def Rr_t(zz: Nat) -> Real:
    return 0 if zz < 4000 else Rr_h(Rr_k(Rr_j(zz), 0), Rr_k(Rr_j(zz), 1), Rr_k(Rr_j(zz), 2), Rr_k(Rr_j(zz), 3), Rr_k(Rr_j(zz), 4), Rr_k(Rr_j(zz), 5), Rr_k(Rr_j(zz), 6), Rr_k(Rr_j(zz), 7), (zz-Rr_k(Rr_j(zz), 12))//Rr_k(Rr_j(zz), 8), (zz-Rr_k(Rr_j(zz), 12))%Rr_k(Rr_j(zz), 8)//Rr_k(Rr_j(zz), 9), (zz-Rr_k(Rr_j(zz), 12))%Rr_k(Rr_j(zz), 8)%Rr_k(Rr_j(zz), 9)//Rr_k(Rr_j(zz), 10), (zz-Rr_k(Rr_j(zz), 12))%Rr_k(Rr_j(zz), 8)%Rr_k(Rr_j(zz), 9)%Rr_k(Rr_j(zz), 10)//Rr_k(Rr_j(zz), 11))
def Rr(c: Nat, n: Nat, v: Nat, k: Nat, p: Nat, q: Nat, l: Nat, m: Nat, a: Nat, i: Nat, b: Nat, j: Nat) -> Real:
    jj = Rr_i(c, n, v, k, p, q, l, m)
    zz = Rr_k(jj, 12)+(a*Rr_k(jj, 8)+(i*Rr_k(jj, 9)+(b*Rr_k(jj, 10)+(j*Rr_k(jj, 11)+0))))
    return Rr_t(zz) if not zz < 4000 and Rr_j(zz) == jj and Rr_g(c, n, v, k, p, q, l, m, a, i, b, j) == 1 and Rr_k(jj, 0) == c and Rr_k(jj, 1) == n and Rr_k(jj, 2) == v and Rr_k(jj, 3) == k and Rr_k(jj, 4) == p and Rr_k(jj, 5) == q and Rr_k(jj, 6) == l and Rr_k(jj, 7) == m and (i*Rr_k(jj, 9)+(b*Rr_k(jj, 10)+(j*Rr_k(jj, 11)+0))) < Rr_k(jj, 8) and (b*Rr_k(jj, 10)+(j*Rr_k(jj, 11)+0)) < Rr_k(jj, 9) and (j*Rr_k(jj, 11)+0) < Rr_k(jj, 10) and 0 < Rr_k(jj, 11) else Rr_f(c, n, v, k, p, q, l, m, a, i, b, j)+Miss(70)
@table(16, 16)
def cb(n: Nat, k: Nat) -> Real:
    return CH(n,k)*DF(k)
def Wn(v: Nat, k: Nat, a: Nat, b: Nat, c: Nat, d: Nat, e: Nat, f: Nat) -> Real:
    return sum((cb(d,x)*cb(e,y)*cb(f,z)*mo3(a+(d-x),b+(e-y),c+(f-z)) if x+y+z==k else 0) for x in range(d+1) for y in range(e+1) for z in range(f+1)) if v==0 else Wn(v-1,k,a+1,b,c,d+1,e,f)+Wn(v-1,k,a,b+1,c,d,e+1,f)+Wn(v-1,k,a,b,c+1,d,e,f+1)
def AN_f(v: Nat, k: Nat, a: Nat, i: Nat, b: Nat, j: Nat) -> Real:
    return sum((yc(a,s)*yc(i,t)*sum((yc(b,u)*yc(j,w)*Wn(v,k,ym(a,s,0)+ym(i,t,0),ym(a,s,1)+ym(i,t,1),ym(a,s,2)+ym(i,t,2),ym(b,u,0)+ym(j,w,0),ym(b,u,1)+ym(j,w,1),ym(b,u,2)+ym(j,w,2))) for u in range(yn(b)) for w in range(yn(j)))) for s in range(yn(a)) for t in range(yn(i)))
def AN_i(i0: Nat, i1: Nat) -> Nat: ...
def AN_k(i0: Nat, i1: Nat) -> Nat: ...
def AN_j(i0: Nat) -> Nat: ...
def AN_n() -> Nat: ...
def AN_g(v: Nat, k: Nat, a: Nat, i: Nat, b: Nat, j: Nat) -> Nat:
    return 1
def AN_h(v: Nat, k: Nat, a: Nat, i: Nat, b: Nat, j: Nat) -> Real:
    return AN_f(v, k, a, i, b, j) if AN_g(v, k, a, i, b, j) == 1 else 0
@table(AN_n())
def AN_t(zz: Nat) -> Real:
    return 0 if zz < 4000 else AN_h(AN_k(AN_j(zz), 0), AN_k(AN_j(zz), 1), (zz-AN_k(AN_j(zz), 6))//AN_k(AN_j(zz), 2), (zz-AN_k(AN_j(zz), 6))%AN_k(AN_j(zz), 2)//AN_k(AN_j(zz), 3), (zz-AN_k(AN_j(zz), 6))%AN_k(AN_j(zz), 2)%AN_k(AN_j(zz), 3)//AN_k(AN_j(zz), 4), (zz-AN_k(AN_j(zz), 6))%AN_k(AN_j(zz), 2)%AN_k(AN_j(zz), 3)%AN_k(AN_j(zz), 4)//AN_k(AN_j(zz), 5))
def AN(v: Nat, k: Nat, a: Nat, i: Nat, b: Nat, j: Nat) -> Real:
    jj = AN_i(v, k)
    zz = AN_k(jj, 6)+(a*AN_k(jj, 2)+(i*AN_k(jj, 3)+(b*AN_k(jj, 4)+(j*AN_k(jj, 5)+0))))
    return AN_t(zz) if not zz < 4000 and AN_j(zz) == jj and AN_g(v, k, a, i, b, j) == 1 and AN_k(jj, 0) == v and AN_k(jj, 1) == k and (i*AN_k(jj, 3)+(b*AN_k(jj, 4)+(j*AN_k(jj, 5)+0))) < AN_k(jj, 2) and (b*AN_k(jj, 4)+(j*AN_k(jj, 5)+0)) < AN_k(jj, 3) and (j*AN_k(jj, 5)+0) < AN_k(jj, 4) and 0 < AN_k(jj, 5) else AN_f(v, k, a, i, b, j)+Miss(71)
def I2_f(c: Nat, n: Nat, i: Nat, j: Nat, a: Nat, b: Nat) -> Real:
    return yN(ya(c,a))*yN(ya(c,i))*(yN(ya(c,b))*yN(ya(c,j)))*sum((0 if KF(c,n,v,lq(c,b)+lq(c,j)+v-k)==0 else (0 if AN(v,k,ya(c,a),ya(c,i),ya(c,b),ya(c,j)) == 0 else AN(v,k,ya(c,a),ya(c,i),ya(c,b),ya(c,j))*(Rr(c,n,v,k,lq(c,a),lq(c,i),lq(c,b),lq(c,j),na(c,a),na(c,i),na(c,b),na(c,j))))) for v in range(7) for k in range(lq(c,b)+lq(c,j)+v+1))
def I2_i(i0: Nat, i1: Nat) -> Nat: ...
def I2_k(i0: Nat, i1: Nat) -> Nat: ...
def I2_j(i0: Nat) -> Nat: ...
def I2_n() -> Nat: ...
def I2_g(c: Nat, n: Nat, i: Nat, j: Nat, a: Nat, b: Nat) -> Nat:
    return 1
def I2_h(c: Nat, n: Nat, i: Nat, j: Nat, a: Nat, b: Nat) -> Real:
    return I2_f(c, n, i, j, a, b) if I2_g(c, n, i, j, a, b) == 1 else 0
@table(I2_n())
def I2_t(zz: Nat) -> Real:
    return 0 if zz < 4000 else I2_h(I2_k(I2_j(zz), 0), I2_k(I2_j(zz), 1), (zz-I2_k(I2_j(zz), 6))//I2_k(I2_j(zz), 2), (zz-I2_k(I2_j(zz), 6))%I2_k(I2_j(zz), 2)//I2_k(I2_j(zz), 3), (zz-I2_k(I2_j(zz), 6))%I2_k(I2_j(zz), 2)%I2_k(I2_j(zz), 3)//I2_k(I2_j(zz), 4), (zz-I2_k(I2_j(zz), 6))%I2_k(I2_j(zz), 2)%I2_k(I2_j(zz), 3)%I2_k(I2_j(zz), 4)//I2_k(I2_j(zz), 5))
def I2(c: Nat, n: Nat, i: Nat, j: Nat, a: Nat, b: Nat) -> Real:
    jj = I2_i(c, n)
    zz = I2_k(jj, 6)+(i*I2_k(jj, 2)+(j*I2_k(jj, 3)+(a*I2_k(jj, 4)+(b*I2_k(jj, 5)+0))))
    return I2_t(zz) if not zz < 4000 and I2_j(zz) == jj and I2_g(c, n, i, j, a, b) == 1 and I2_k(jj, 0) == c and I2_k(jj, 1) == n and (j*I2_k(jj, 3)+(a*I2_k(jj, 4)+(b*I2_k(jj, 5)+0))) < I2_k(jj, 2) and (a*I2_k(jj, 4)+(b*I2_k(jj, 5)+0)) < I2_k(jj, 3) and (b*I2_k(jj, 5)+0) < I2_k(jj, 4) and 0 < I2_k(jj, 5) else I2_f(c, n, i, j, a, b)+Miss(72)
def msk(c: Nat, i: Nat, j: Nat) -> Real:
    return real(1) if i<nco(c) or j<nco(c) else 0
def TN(c: Nat, i: Nat, j: Nat, k: Nat, l: Nat) -> Real:
    return I2(c,3,k,l,i,j)-sum((I2(c,0,i,j,a,b)*I2(c,1,k,l,a,b)+I2(c,0,k,l,a,b)*I2(c,1,i,j,a,b)) for a in range(an(c)) for b in range(an(c)))+sum(((0 if Om(c,a,d) == 0 else Om(c,a,d)*(sum((I2(c,0,i,j,a,b)*I2(c,0,k,l,d,b)) for b in range(an(c)))))) for a in range(an(c)) for d in range(an(c)))
@table(3, 9, 9, 2)
def TM(c: Nat, i: Nat, j: Nat, s: Nat) -> Real:
    return (0 if msk(c,i,j) == 0 else msk(c,i,j)*(msk(c,i,j)*(TN(c,i,j,i,j) if s==0 else TN(c,i,j,j,i)))) if i<am(c) and j<am(c) else 0
@table(3, 18, 18)
def tb(c: Nat, i: Nat, j: Nat) -> Real:
    return sqrt(abs(real(i%2)**2*TM(c,i//2,j//2,0)-2*real(i%2)*(j%2)*TM(c,i//2,j//2,1)+real(j%2)**2*TM(c,j//2,i//2,0))+1/100000000000000)
@table(3, 18)
def Kap(c: Nat, k: Nat) -> Real:
    return sum((sum((tb(c,p,q)) for p in range(am(c)*2) for q in range(am(c)*2))*((tb(c,k,i) if k<=i else 0)+(0 if i<=k else tb(c,i,k)))+4*sum((tb(c,i,l)*exp(heta(c,l))) for l in range(am(c)*2))*tb(c,i,k)/exp(heta(c,k))) for i in range(am(c)*2))
# One-electron tails, split into jobs.
def MLd(s: Nat) -> Nat:
    return ML(s,0)+ML(s,1)+ML(s,2)
assert all((7<a+b+c or (SL(a,b,c)<(35 if a+b+c<5 else 120) and ML(SL(a,b,c),0)==a and ML(SL(a,b,c),1)==b and ML(SL(a,b,c),2)==c)) for a in range(8) for b in range(8) for c in range(8))
def jT(c: Nat, j: Nat) -> Nat:
    return nK(c)*nE(c) if j==0 else nK(c)*2*nA(c)
def jS(j: Nat) -> Nat:
    return 120 if j==0 else 35
def jN(c: Nat, b: Nat) -> Nat:
    return (nA(c)*nA(c) if b<am(c) else 0)+1
def jB(c: Nat, j: Nat, k: Nat) -> Real:
    return ea(c,(j-1)//nA(c))+ea(c,(j-1)%nA(c))+(aS(k)+be(c,k))
def jG(c: Nat, j: Nat, k: Nat, q: Nat) -> Real:
    return aS(k)+be(c,k)-(aS(k)*(aS(k)/jB(c,j,k)) if q==0 else 0)
def jA_f(c: Nat, j: Nat, t: Nat) -> Real:
    return ea(c,t%nE(c))+aS(t//nE(c)) if j==0 else ea(c,t%nA(c))+jG(c,j,t//nA(c)//2,t//nA(c)%2)
def jA_i(i0: Nat, i1: Nat) -> Nat: ...
def jA_k(i0: Nat, i1: Nat) -> Nat: ...
def jA_j(i0: Nat) -> Nat: ...
def jA_n() -> Nat: ...
def jA_g(c: Nat, j: Nat, t: Nat) -> Nat:
    return 1
def jA_h(c: Nat, j: Nat, t: Nat) -> Real:
    return jA_f(c, j, t) if jA_g(c, j, t) == 1 else 0
@table(jA_n())
def jA_t(zz: Nat) -> Real:
    return 0 if zz < 4000 else jA_h(jA_k(jA_j(zz), 0), jA_k(jA_j(zz), 1), (zz-jA_k(jA_j(zz), 3))//jA_k(jA_j(zz), 2))
def jA(c: Nat, j: Nat, t: Nat) -> Real:
    jj = jA_i(c, j)
    zz = jA_k(jj, 3)+(t*jA_k(jj, 2)+0)
    return jA_t(zz) if not zz < 4000 and jA_j(zz) == jj and jA_g(c, j, t) == 1 and jA_k(jj, 0) == c and jA_k(jj, 1) == j and 0 < jA_k(jj, 2) else jA_f(c, j, t)+Miss(74)
assert all((0.29<jA(c,j,t)) for c in range(3) for j in range(nA(c)*nA(c)+1) for t in range(jT(c,j)))
def rmw(c: Nat, w: Nat, d: Nat, a: Real) -> Real:
    return rm(d,a) if w==0 else sum((oc(c,u)*rm(d,a+xe(11+u))) for u in range(5))
def jWm_f(c: Nat, j: Nat, d: Nat, t: Nat, u: Nat) -> Real:
    return rmw(c,1,d,jA(c,j,t)+jA(c,j,u))
def jWm_i(i0: Nat, i1: Nat, i2: Nat) -> Nat: ...
def jWm_k(i0: Nat, i1: Nat) -> Nat: ...
def jWm_j(i0: Nat) -> Nat: ...
def jWm_n() -> Nat: ...
def jWm_g(c: Nat, j: Nat, d: Nat, t: Nat, u: Nat) -> Nat:
    return 1 if u<=t else 0
def jWm_h(c: Nat, j: Nat, d: Nat, t: Nat, u: Nat) -> Real:
    return jWm_f(c, j, d, t, u) if jWm_g(c, j, d, t, u) == 1 else 0
@table(jWm_n())
def jWm_t(zz: Nat) -> Real:
    return 0 if zz < 4000 else jWm_h(jWm_k(jWm_j(zz), 0), jWm_k(jWm_j(zz), 1), jWm_k(jWm_j(zz), 2), (zz-jWm_k(jWm_j(zz), 5))//jWm_k(jWm_j(zz), 3), (zz-jWm_k(jWm_j(zz), 5))%jWm_k(jWm_j(zz), 3)//jWm_k(jWm_j(zz), 4))
def jWm(c: Nat, j: Nat, d: Nat, t: Nat, u: Nat) -> Real:
    jj = jWm_i(c, j, d)
    zz = jWm_k(jj, 5)+(t*jWm_k(jj, 3)+(u*jWm_k(jj, 4)+0))
    return jWm_t(zz) if not zz < 4000 and jWm_j(zz) == jj and jWm_g(c, j, d, t, u) == 1 and jWm_k(jj, 0) == c and jWm_k(jj, 1) == j and jWm_k(jj, 2) == d and (u*jWm_k(jj, 4)+0) < jWm_k(jj, 3) and 0 < jWm_k(jj, 4) else jWm_f(c, j, d, t, u)+Miss(76)
def jW(c: Nat, j: Nat, d: Nat, t: Nat, u: Nat) -> Real:
    return jWm(c,j,d,t,u) if u<=t else jWm(c,j,d,u,t)
def jP_f(c: Nat, j: Nat, d: Nat, w: Nat, e: Nat, t: Nat) -> Real:
    return rmw(c,w,d,ea(c,e)+jA(c,j,t))
def jP_i(i0: Nat, i1: Nat, i2: Nat, i3: Nat) -> Nat: ...
def jP_k(i0: Nat, i1: Nat) -> Nat: ...
def jP_j(i0: Nat) -> Nat: ...
def jP_n() -> Nat: ...
def jP_g(c: Nat, j: Nat, d: Nat, w: Nat, e: Nat, t: Nat) -> Nat:
    return 1
def jP_h(c: Nat, j: Nat, d: Nat, w: Nat, e: Nat, t: Nat) -> Real:
    return jP_f(c, j, d, w, e, t) if jP_g(c, j, d, w, e, t) == 1 else 0
@table(jP_n())
def jP_t(zz: Nat) -> Real:
    return 0 if zz < 4000 else jP_h(jP_k(jP_j(zz), 0), jP_k(jP_j(zz), 1), jP_k(jP_j(zz), 2), jP_k(jP_j(zz), 3), (zz-jP_k(jP_j(zz), 6))//jP_k(jP_j(zz), 4), (zz-jP_k(jP_j(zz), 6))%jP_k(jP_j(zz), 4)//jP_k(jP_j(zz), 5))
def jP(c: Nat, j: Nat, d: Nat, w: Nat, e: Nat, t: Nat) -> Real:
    jj = jP_i(c, j, d, w)
    zz = jP_k(jj, 6)+(e*jP_k(jj, 4)+(t*jP_k(jj, 5)+0))
    return jP_t(zz) if not zz < 4000 and jP_j(zz) == jj and jP_g(c, j, d, w, e, t) == 1 and jP_k(jj, 0) == c and jP_k(jj, 1) == j and jP_k(jj, 2) == d and jP_k(jj, 3) == w and (t*jP_k(jj, 5)+0) < jP_k(jj, 4) and 0 < jP_k(jj, 5) else jP_f(c, j, d, w, e, t)+Miss(77)
@table(25, 120)
def AM(y: Nat, s: Nat) -> Real:
    return yN(y)*sum((yc(y,u)*mo3(ym(y,u,0)+ML(s,0),ym(y,u,1)+ML(s,1),ym(y,u,2)+ML(s,2))) for u in range(yn(y)))
@table(20, 25, 120)
def YS(r: Nat, y: Nat, s: Nat) -> Real:
    return sum((yc(y,u) if SL(ym(y,u,0)+MM(r,0),ym(y,u,1)+MM(r,1),ym(y,u,2)+MM(r,2))==s else 0) for u in range(yn(y)))
def jc0(c: Nat, b: Nat, k: Nat, e: Nat, s: Nat) -> Real:
    return sum(((0 if YS(r,ya(c,d),s) == 0 else YS(r,ya(c,d),s)*(XA(c,k,r,d,b)*WR(c,k,r)*yN(ya(c,d))*Cq(c,d,e)))) for r in range(20) for d in range(alim(c,b)))
@table(3, 280, 11, 120)
def JZ(c: Nat, b: Nat, k: Nat, s: Nat) -> Nat:
    return sum((0 if YS(r,ya(c,d),s)==0 or XA(c,k,r,d,b)==0 else 1) for r in range(20) for d in range(alim(c,b)))
def jcz(c: Nat, b: Nat, k: Nat, e: Nat, s: Nat) -> Real:
    return 0 if JZ(c,b,k,s)==0 else jc0(c,b,k,e,s)
def mq(c: Nat, i: Nat, d: Nat) -> Nat:
    return ym(ya(c,i),0,d)
def Zc0(k: Nat, a: Nat, b: Nat, c: Nat, d: Nat, e: Nat, f: Nat, s: Nat, g: Real) -> Real:
    return sum((cb(d,x)*cb(e,y)*cb(f,z)*((aS(k)/g)**(d+e+f-(x+y+z))*rm(x+y+z,g)) if SL(a+(d-x),b+(e-y),c+(f-z))==s else 0) for x in range(d+1) for y in range(e+1) for z in range(f+1))
def Zc1(k: Nat, a: Nat, b: Nat, c: Nat, d: Nat, e: Nat, f: Nat, s: Nat, g: Real) -> Real:
    return sum((Mw(k,r)*(mo3(d+MM(r,0),e+MM(r,1),f+MM(r,2))*rm(d+e+f+Md(r),g)) if SL(a+MM(r,0),b+MM(r,1),c+MM(r,2))==s else 0) for r in range(20))
def Zc(c: Nat, k: Nat, q: Nat, i: Nat, m: Nat, n: Nat, s: Nat, g: Real) -> Real:
    return Zc0(k,mq(c,i,0),mq(c,i,1),mq(c,i,2),mq(c,m,0)+mq(c,n,0),mq(c,m,1)+mq(c,n,1),mq(c,m,2)+mq(c,n,2),s,g) if q==0 else -tk(c,k)*Zc1(k,mq(c,i,0),mq(c,i,1),mq(c,i,2),mq(c,m,0)+mq(c,n,0),mq(c,m,1)+mq(c,n,1),mq(c,m,2)+mq(c,n,2),s,g)
@table(3, 9, 16)
def Ca(c: Nat, i: Nat, e: Nat) -> Real:
    return yN(ya(c,i))*yc(ya(c,i),0)*Cq(c,i,e)
def Zd(c: Nat, j: Nat, t: Nat, i: Nat, m: Nat, n: Nat, s: Nat) -> Real:
    return ck(c,t//nA(c)//2)*th(c,t//nA(c)//2)*Ca(c,m,(j-1)//nA(c))*Ca(c,n,(j-1)%nA(c))*Ca(c,i,t%nA(c))*Zc(c,t//nA(c)//2,t//nA(c)%2,i,m,n,s,jB(c,j,t//nA(c)//2))
def jc(c: Nat, j: Nat, b: Nat, s: Nat, t: Nat) -> Real:
    return jcz(c,b,t//nE(c),t%nE(c),s) if j==0 else sum(((0 if msk(c,b,m) == 0 else msk(c,b,m)*(4*Zd(c,j,t,b,m,m,s)-2*Zd(c,j,t,m,m,b,s)))) for m in range(am(c)))
def hD(i0: Nat, i1: Nat, i2: Nat, i3: Nat) -> Real: ...
def jQ(i0: Nat, i1: Nat, i2: Nat, i3: Nat) -> Real: ...
def jY(i0: Nat, i1: Nat) -> Nat: ...
def jX(c: Nat, j: Nat, b: Nat, s: Nat, t: Nat) -> Real:
    return 0 if j==0 else 0 if t//nA(c)%2==0 else jQ(c,b,j-1,t) if s==jY(c,b) else 0
def jd(c: Nat, j: Nat, b: Nat, s: Nat, t: Nat) -> Real:
    return jc(c,j,b,s,t)+jX(c,j,b,s,t)
assert all((sum((jQ(c,b,j,t)) for j in range(nA(c)*nA(c)))==0) for c in range(3) for b in range(am(c)) for t in range(nK(c)*2*nA(c)))
def hDD(c: Nat, b: Nat, j: Nat, p: Nat) -> Real:
    return hD(c,b,j,p) if b<9 else 0
assert all((sum((hDD(c,b,j,p)) for j in range(jN(c,b)))==0) for c in range(3) for b in range(an(c)) for p in range(an(c)))
def jU(j: Nat, r: Nat, d: Nat) -> Nat:
    return (d+MLd(r))%2+(d-(7 if j==0 else 4))
def JN_f(c: Nat, b: Nat, j: Nat) -> Real:
    @table(jS(j), jT(c,j))
    def cf(s: Nat, t: Nat) -> Real:
        return jd(c,j,b,s,t)
    @table(jS(j))
    def nz(s: Nat) -> Real:
        return sum((abs(cf(s,t))) for t in range(jT(c,j)))
    @table(2, jS(j), 5, nE(c))
    def hh(w: Nat, s: Nat, l: Nat, e: Nat) -> Real:
        return 0 if nz(s)==0 else sum((cf(s,t)*jP(c,j,l+MLd(s),w,e,t)) for t in range(jT(c,j)))
    @table(2, an(c))
    def oo(w: Nat, p: Nat) -> Real:
        return sum(((0 if AM(ya(c,p),s) == 0 else AM(ya(c,p),s)*(sum((Cq(c,p,e)*hh(w,s,lq(c,p),e)) for e in range(nE(c)))))) for s in range(jS(j)))
    def wf(r: Nat, d: Nat, t: Nat) -> Real:
        return 0 if nz(r)==0 else sum((cf(r,u)*jW(c,j,d+MLd(r),t,u)) for u in range(jT(c,j)))
    @table(jS(j), 8, jT(c,j))
    def wq(r: Nat, d: Nat, t: Nat) -> Real:
        return wf(r,d,t) if jU(j,r,d)==0 else 0
    @table(an(c))
    def oh(p: Nat) -> Real:
        return oo(0,p)+hDD(c,b,j,p)
    return sum(((0 if mo3(ML(s,0)+ML(r,0),ML(s,1)+ML(r,1),ML(s,2)+ML(r,2)) == 0 else mo3(ML(s,0)+ML(r,0),ML(s,1)+ML(r,1),ML(s,2)+ML(r,2))*(0 if nz(s)==0 else sum((cf(s,t)*(wq(r,MLd(s),t) if jU(j,r,MLd(s))==0 else wf(r,MLd(s),t))) for t in range(jT(c,j)))))) for s in range(jS(j)) for r in range(jS(j)))-sum((oh(p)*oo(1,p)+oh(p)*oo(1,p)) for p in range(an(c)))+sum((oh(p)*sum((oh(q)*Om(c,p,q)) for q in range(an(c)))) for p in range(an(c)))
def JN_i(i0: Nat, i1: Nat) -> Nat: ...
def JN_k(i0: Nat, i1: Nat) -> Nat: ...
def JN_j(i0: Nat) -> Nat: ...
def JN_n() -> Nat: ...
def JN_g(c: Nat, b: Nat, j: Nat) -> Nat:
    return 1
def JN_h(c: Nat, b: Nat, j: Nat) -> Real:
    return JN_f(c, b, j) if JN_g(c, b, j) == 1 else 0
@table(JN_n())
def JN_t(zz: Nat) -> Real:
    return 0 if zz < 4000 else JN_h(JN_k(JN_j(zz), 0), JN_k(JN_j(zz), 1), (zz-JN_k(JN_j(zz), 3))//JN_k(JN_j(zz), 2))
def JN(c: Nat, b: Nat, j: Nat) -> Real:
    jj = JN_i(c, b)
    zz = JN_k(jj, 3)+(j*JN_k(jj, 2)+0)
    return JN_t(zz) if not zz < 4000 and JN_j(zz) == jj and JN_g(c, b, j) == 1 and JN_k(jj, 0) == c and JN_k(jj, 1) == b and 0 < JN_k(jj, 2) else JN_f(c, b, j)+Miss(80)
def jw(c: Nat, b: Nat, j: Nat) -> Real:
    return sqrt(abs(JN(c,b,j)))+1/1000000000000
def tsb(c: Nat, b: Nat) -> Real:
    return sum((jw(c,b,j)) for j in range(jN(c,b)))*sum((JN(c,b,j)/jw(c,b,j)) for j in range(jN(c,b)))
# Sums of squares: 0 and 1 particle-hole singlet and triplet, 2 two-particle, 3 two-hole.
@table(2, 25, 25, 25, 25, 6)
def AG(t: Nat, p: Nat, q: Nat, r: Nat, s: Nat, l: Nat) -> Real:
    return sum((AA(t,l,p,q,u)*AA(t,l,r,s,u)) for u in range(22))
@table(2, 25, 25, 25, 25)
def AZ(t: Nat, p: Nat, q: Nat, r: Nat, s: Nat) -> Nat:
    return 0 if sum((abs(AG(t,p,q,r,s,l))) for l in range(6))==0 else 1
def RG_f(c: Nat, k: Nat, l: Nat, i: Nat, j: Nat) -> Real:
    return sum((VV(c,k,l,i,u)*VV(c,k,l,j,u)) for u in range(vN(c,k,l)))
def RG_i(i0: Nat, i1: Nat, i2: Nat) -> Nat: ...
def RG_k(i0: Nat, i1: Nat) -> Nat: ...
def RG_j(i0: Nat) -> Nat: ...
def RG_n() -> Nat: ...
def RG_g(c: Nat, k: Nat, l: Nat, i: Nat, j: Nat) -> Nat:
    return 1
def RG_h(c: Nat, k: Nat, l: Nat, i: Nat, j: Nat) -> Real:
    return RG_f(c, k, l, i, j) if RG_g(c, k, l, i, j) == 1 else 0
@table(RG_n())
def RG_t(zz: Nat) -> Real:
    return 0 if zz < 4000 else RG_h(RG_k(RG_j(zz), 0), RG_k(RG_j(zz), 1), RG_k(RG_j(zz), 2), (zz-RG_k(RG_j(zz), 5))//RG_k(RG_j(zz), 3), (zz-RG_k(RG_j(zz), 5))%RG_k(RG_j(zz), 3)//RG_k(RG_j(zz), 4))
def RG(c: Nat, k: Nat, l: Nat, i: Nat, j: Nat) -> Real:
    jj = RG_i(c, k, l)
    zz = RG_k(jj, 5)+(i*RG_k(jj, 3)+(j*RG_k(jj, 4)+0))
    return RG_t(zz) if not zz < 4000 and RG_j(zz) == jj and RG_g(c, k, l, i, j) == 1 and RG_k(jj, 0) == c and RG_k(jj, 1) == k and RG_k(jj, 2) == l and (j*RG_k(jj, 4)+0) < RG_k(jj, 3) and 0 < RG_k(jj, 4) else RG_f(c, k, l, i, j)+Miss(81)
def pJ(c: Nat, l: Nat, p: Nat, q: Nat) -> Nat:
    return pI(c,l,rI(c,p),rI(c,q))
def SM(c: Nat, k: Nat, p: Nat, q: Nat, r: Nat, s: Nat) -> Real:
    return (0 if AZ(k//2,ya(c,p),ya(c,q),ya(c,r),ya(c,s))==0 else sum((AG(k//2,ya(c,p),ya(c,q),ya(c,r),ya(c,s),l)*RG(c,k,l,pJ(c,l,p,q),pJ(c,l,r,s))) for l in range(6))) if (p<am(c) or q<am(c)) and (r<am(c) or s<am(c)) else 0
def Sz0(c: Nat) -> Real:
    return sum((V0(c,u)*V0(c,u)) for u in range(vN(c,0,0)))
def Sz1(c: Nat, p: Nat, q: Nat) -> Real:
    return sum((V0(c,u)*(AA(0,0,ya(c,p),ya(c,q),0)*VV(c,0,0,pJ(c,0,p,q),u))) for u in range(vN(c,0,0))) if p<am(c) or q<am(c) else 0
def Scc(c: Nat, p: Nat, q: Nat, r: Nat, s: Nat) -> Real:
    return msk(c,r,s)*(I2(c,0,r,s,p,q)-(msk(c,p,q)*I2(c,2,r,s,p,q)/2 if p<am(c) and q<am(c) else 0)) if r<am(c) and s<am(c) else 0
def Sc2(c: Nat, p: Nat, q: Nat, r: Nat, s: Nat) -> Real:
    return Scc(c,p,q,r,s)-(SM(c,0,r,p,q,s)+(XXt(c,r,p,q,s)-SM(c,1,r,p,q,s))/2)+SM(c,1,s,p,q,r)-SM(c,2,p,q,r,s)-SM(c,3,p,q,r,s)
def Sc1(c: Nat, a: Nat, b: Nat) -> Real:
    return PB(c,a,b)+sum(((1+eps(c))/4*Kap(c,k) if k//2==a and k//2==b else 0) for k in range(am(c)*2))
def act(c: Nat, p: Nat) -> Nat:
    return 1 if p<am(c) else 0
def slim(c: Nat, n: Nat) -> Nat:
    return 0 if n==0 else am(c) if n==1 else an(c)
def Sr2(c: Nat, p: Nat, q: Nat) -> Real:
    return sum((abs(Sc2(c,p,q,r,s)+Sc2(c,q,p,s,r)+Sc2(c,r,s,p,q)+Sc2(c,s,r,q,p))) for r in range(an(c)) for s in range(slim(c,act(c,p)+act(c,q)+act(c,r))))
@table(3, 280, 9, 280, 9)
def XZ(c: Nat, p: Nat, q: Nat, r: Nat, s: Nat) -> Nat:
    return sum((0 if XN(c,p,q,u)==0 or XN(c,r,s,u)==0 else 1) for u in range(20))
def SZ(c: Nat, t: Nat, p: Nat, q: Nat, r: Nat, s: Nat) -> Nat:
    return AZ(t,ya(c,p),ya(c,q),ya(c,r),ya(c,s))
def Sc2n(c: Nat, p: Nat, q: Nat, r: Nat, s: Nat) -> Nat:
    return 0 if SZ(c,0,r,p,q,s)==0 and SZ(c,0,s,p,q,r)==0 and SZ(c,1,p,q,r,s)==0 and (not (r<am(c) or p<am(c)) or not (q<am(c) or s<am(c)) or XZ(c,max(r,p),min(r,p),max(q,s),min(q,s))==0) and (not (r<am(c) and s<am(c)) or Scc(c,p,q,r,s)==0) else 1
def Sr3(c: Nat, p: Nat, q: Nat) -> Real:
    return sum((0 if Sc2n(c,p,q,r,s)==0 and Sc2n(c,q,p,s,r)==0 and Sc2n(c,r,s,p,q)==0 and Sc2n(c,s,r,q,p)==0 else abs(Sc2(c,p,q,r,s)+Sc2(c,q,p,s,r)+Sc2(c,r,s,p,q)+Sc2(c,s,r,q,p))) for r in range(an(c)) for s in range(slim(c,act(c,p)+act(c,q)+act(c,r))))
def Sr1(c: Nat, a: Nat, b: Nat) -> Real:
    return 2*abs(Sc1(c,a,b)-2*Sz1(c,a,b)-Del(c,a,b)-sum((SM(c,0,p,a,p,b)+(XXt(c,p,a,p,b)+3*SM(c,1,p,a,p,b))/2-2*SM(c,3,p,a,p,b)+SM(c,3,p,a,b,p)-2*SM(c,3,a,p,b,p)+SM(c,3,a,p,p,b)) for p in range(an(c))))
@table(2, 3, 280, 280)
def SR(t: Nat, c: Nat, q: Nat, p: Nat) -> Real:
    return (Sr1(c,p,q) if t==0 else Sr3(c,p,q)) if p<an(c) and q<an(c) else 0
def ESos(c: Nat) -> Real:
    return show(Sz0(c)+sum((4*SM(c,3,a,b,a,b)-2*SM(c,3,a,b,b,a)) for a in range(an(c)) for b in range(an(c))))+show(sum((SR(0,c,q,p)) for p in range(an(c)) for q in range(an(c))))+show(sum((SR(1,c,q,p)) for p in range(an(c)) for q in range(an(c))))
@table(3)
def EAt(c: Nat) -> Real:
    return show(sum((WR(c,k,r)*(tt(c,k,r)**2/2)) for k in range(nK(c)) for r in range(20)))+(1+eps(c))*show(sum((tb(c,i,j)**2) for i in range(am(c)*2) for j in range(am(c)*2)))+(1+eps(c))/2*show(sum((Kap(c,k)) for k in range(am(c)*2)))+(1+1/eps(c))/2*show(sum((tsb(c,b)) for b in range(an(c))))+ESos(c)
# The upper bound: a determinant with 7 and 17 orbitals, and its double excitations.
def uN() -> Nat: ...
def uS(i0: Nat) -> Nat: ...
def uK(i0: Nat) -> Nat: ...
def uM(i0: Nat, i1: Nat, i2: Nat) -> Nat: ...
def uD(i0: Nat, i1: Nat) -> Nat: ...
def uI(i0: Nat, i1: Nat) -> Nat: ...
def uO() -> Nat: ...
def uA() -> Nat: ...
def uB() -> Nat: ...
def uT() -> Nat: ...
def uOc(i0: Nat) -> Nat: ...
def tI(i0: Nat, i1: Nat, i2: Nat, i3: Nat) -> Nat: ...
def tN(i0: Nat, i1: Nat) -> Nat: ...
def tL(i0: Nat, i1: Nat, i2: Nat) -> Nat: ...
def sN(i0: Nat) -> Nat: ...
def sI(i0: Nat, i1: Nat) -> Nat: ...
def uQ(i0: Nat, i1: Nat, i2: Nat, i3: Nat) -> Nat: ...
def uC(i0: Nat, i1: Nat) -> Real: ...
def tV(i0: Nat) -> Real: ...
TAUU = 1+192*uWb()
assert all((uS(a)<ns() and ja(uS(a))==0) for a in range(uN())) and wP(0,0)==0 and wP(0,1)==0 and wP(0,2)==0 and wP(6,0)==0 and wP(6,1)==6 and wP(6,2)==0
def UJ(w: Nat, a: Nat, b: Nat, x: Nat, y: Nat, t: Nat) -> Real:
    return I1(w,uS(a),uM(a,x,0),uM(a,x,1),uM(a,x,2),uS(b),Tp(uM(b,y,0),t),Tp(uM(b,y,1),t),Tv(uM(b,y,2),t))
@table(3, uN(), uN(), 20, 20)
def UI(w: Nat, a: Nat, b: Nat, x: Nat, y: Nat) -> Real:
    return (UJ(0,a,b,x,y,0) if w==0 else UJ(6,a,b,x,y,0) if w==1 else sum((Tc(uS(b),uM(b,y,0),uM(b,y,1),uM(b,y,2),t)*UJ(0,a,b,x,y,t)) for t in range(5))) if x<uK(a) and y<uK(b) else 0
@table(uN(), 20)
def UX(a: Nat, x: Nat) -> Nat:
    return uI(a,x)%uT()
@table(uO(), uO())
def UGr(i: Nat, j: Nat) -> Real:
    return sum((uC(i,UX(a,x))*uC(j,UX(b,y))*UI(0,a,b,x,y)) for a in range(uN()) for b in range(uN()) for x in range(uK(a)) for y in range(uK(b)))
@table(uO(), uO())
def UGs(n: Nat, e: Nat) -> Real:
    return (real(1) if n==e else 0)-sum(((0 if UGs(j,e) == 0 else UGs(j,e)*(sum((UGs(j,f)*UGr(f,n)) for f in range(uO()))/sum((UGs(j,f)*UGs(j,g)*UGr(f,g)) for f in range(uO()) for g in range(uO()))))) for j in range(n))
def UGn(j: Nat) -> Real:
    return sum((UGs(j,f)*UGs(j,g)*UGr(f,g)) for f in range(uO()) for g in range(uO()))
assert 0<uT() and all((0<UGn(n)) for n in range(uO()))
@table(uO(), uO())
def UU(n: Nat, j: Nat) -> Real:
    return UGs(n,j)/sqrt(UGn(n))
@table(uO(), uT())
def UC(n: Nat, u: Nat) -> Real:
    return sum((UU(n,j)*uC(j,u)) for j in range(uO()))
def cI(p: Nat, q: Nat, r: Nat, s: Nat) -> Nat:
    return tI(p,q,r,s) if p<uA()*2 and q<uA()*2 and r<uA()*2 and s<uA()*2 else 0
def cT(p: Nat, q: Nat, r: Nat, s: Nat) -> Real:
    return 0 if cI(p,q,r,s)==0 else tV(cI(p,q,r,s))
def cW(t: Nat, p: Nat) -> Real:
    return real(1) if p%2==t else 0
def cQ(t: Nat, p: Nat) -> Real:
    return cW(t,p) if uOc(p)==0 else -cW(t,p)
assert all((cI(p,q,r,s)==0 or (cT(p,q,r,s)==-cT(q,p,r,s) and cT(p,q,r,s)==-cT(p,r,q,s) and cT(p,q,r,s)==-cT(p,q,s,r) and all((cQ(t,p)+cQ(t,q)+cQ(t,r)+cQ(t,s)==0) for t in range(2)) and sum((real(1) if tL(p,q,k)==r*(uO()*2)+s else 0) for k in range(tN(p,q)))==1)) for p in range(uA()*2) for q in range(uA()*2) for r in range(uA()*2) for s in range(uA()*2))
assert all((tL(p,q,k)<uO()*2*(uO()*2)) for p in range(uO()*2) for q in range(uO()*2) for k in range(tN(p,q))) and all((sum((0 if uOc(p)==0 else cW(t,p)) for p in range(uO()*2))==(real(7) if t==0 else 17)) for t in range(2))
def cM2(p: Nat, q: Nat, r: Nat, s: Nat) -> Real:
    return sum((cT(p,q,tL(p,q,k)//(uO()*2),tL(p,q,k)%(uO()*2))*cT(r,s,tL(p,q,k)//(uO()*2),tL(p,q,k)%(uO()*2))) for k in range(tN(p,q)))/2
@table(uO()*2, uO()*2)
def cM1(p: Nat, r: Nat) -> Real:
    return sum((cM2(p,q,r,q)) for q in range(uO()*2))/3
cZn = show(1+sum((cM1(p,p)) for p in range(uO()*2))/4)
def cNv(p: Nat, q: Nat, r: Nat, s: Nat) -> Real:
    return ((cM2(p,q,r,s) if uOc(s)==0 else 0) if uOc(r)==0 else 0 if uOc(s)==0 else cT(p,q,s,r)) if uOc(q)==0 else (0 if uOc(s)==0 else -cM2(p,s,r,q)) if uOc(r)==0 else cM2(p,r,s,q) if uOc(s)==0 else 0
def cNo(p: Nat, q: Nat, r: Nat, s: Nat) -> Real:
    return ((0 if uOc(s)==0 else cM2(q,s,r,p)) if uOc(r)==0 else -cM2(q,r,s,p) if uOc(s)==0 else 0) if uOc(q)==0 else (cT(r,s,q,p) if uOc(s)==0 else 0) if uOc(r)==0 else 0 if uOc(s)==0 else cM2(s,r,q,p)
def cNO(p: Nat, q: Nat, r: Nat, s: Nat) -> Real:
    return cNv(p,q,r,s) if uOc(p)==0 else cNo(p,q,r,s)
def cN(p: Nat, r: Nat) -> Real:
    return 0 if uOc(p)==0 or uOc(r)==0 else real(1) if p==r else 0
def cG(p: Nat, r: Nat) -> Real:
    return ((cM1(p,r) if uOc(r)==0 else 0) if uOc(p)==0 else 0 if uOc(r)==0 else -cM1(r,p))+cZn*cN(p,r)/2
@table(3, 2, uO(), uO())
def cD(k: Nat, s: Nat, p: Nat, r: Nat) -> Real:
    return cN(p*2+s,r*2+s) if k==0 else cG(p*2+s,r*2+s) if k==1 else cG(p*2+s,r*2+s)+cZn*cN(p*2+s,r*2+s)/2
@table(3, 2, uO(), uT())
def UH(k: Nat, s: Nat, p: Nat, v: Nat) -> Real:
    return sum((UC(r,v)*cD(k,s,p,r)) for r in range(uO()))
@table(3, 2, uT(), uT())
def UD(k: Nat, s: Nat, u: Nat, v: Nat) -> Real:
    return sum((UC(p,u)*UH(k,s,p,v)) for p in range(uO()))
@table(3, uT(), uT())
def UT(k: Nat, u: Nat, v: Nat) -> Real:
    return UD(k,0,u,v)+UD(k,1,u,v)
def UE(w: Nat) -> Real:
    return sum((UT(2,UX(a,x),UX(b,y))*UI(w,a,b,x,y)) for a in range(uN()) for b in range(uN()) for x in range(uK(a)) for y in range(uK(b)))
@table(uO(), uO(), uO(), uO())
def cL0(p: Nat, r: Nat, q: Nat, s: Nat) -> Real:
    return sum((cNO(p*2+a,q*2+b,r*2+a,s*2+b)) for a in range(2) for b in range(2))
assert all(((p<uA() and r<uA() and q<uA() and s<uA()) or cL0(p,r,q,s)==0) for p in range(uO()) for r in range(uO()) for q in range(uO()) for s in range(uO()))
assert all((all((sI(u,k)<uO()) for k in range(sN(u))) and all((sum((real(1) if sI(u,k)==p else 0) for k in range(sN(u)))==1 or UC(p,u)==0) for p in range(uA()))) for u in range(uT()))
def SN(u: Nat) -> Nat:
    return sN(u) if u<uT() else uO()
def SI(u: Nat, k: Nat) -> Nat:
    return sI(u,k) if u<uT() else k
@table(uB(), uA(), uA(), uA())
def cL1(z: Nat, p: Nat, r: Nat, q: Nat) -> Real:
    return sum((UC(SI(z,k),z)*cL0(p,r,q,SI(z,k))) for k in range(SN(z)))
@table(uB(), uB(), uA(), uA())
def cL2(w: Nat, z: Nat, p: Nat, r: Nat) -> Real:
    return sum((UC(SI(w,k),w)*cL1(z,p,r,SI(w,k))) for k in range(SN(w)))
@table(uB(), uB(), uB(), uA())
def cL3(v: Nat, w: Nat, z: Nat, p: Nat) -> Real:
    return sum((UC(SI(v,k),v)*cL2(w,z,p,SI(v,k))) for k in range(SN(v)))
def cL4(u: Nat, v: Nat, w: Nat, z: Nat) -> Real:
    return 0 if SN(v)==0 or SN(w)==0 or SN(z)==0 else sum((UC(SI(u,k),u)*cL3(v,w,z,SI(u,k))) for k in range(SN(u)))
def Ga(u: Nat, v: Nat, w: Nat, z: Nat) -> Real:
    return cL4(u,v,w,z)+UT(0,u,v)*UT(1,w,z)+UT(1,u,v)*UT(0,w,z)-(UD(0,0,u,z)*UD(1,0,w,v)+UD(1,0,u,z)*UD(0,0,w,v)+UD(0,1,u,z)*UD(1,1,w,v)+UD(1,1,u,z)*UD(0,1,w,v))
def NHH(u: Real, v: Real, s: Real, p: Nat, q: Nat) -> Real:
    return sum((FC(k)*CH(p,k)*CH(q,k)*s**k*(u**(p-k)*v**(q-k))) for k in range(min(p,q)+1))
def hB1(s: Nat, r: Nat) -> Real:
    return pB(s,r)/pA(s,r)
def hB2(s: Nat, r: Nat) -> Real:
    return (pB(s,r)+pD(s,r))/pA(s,r)
def hPf(s: Nat, r: Nat) -> Real:
    return pi/pA(s,r)*sqrt(pi/pZ(s,r))*exp(pB(s,r)*(pB(s,r)+pD(s,r))/pA(s,r)-pE(s,r))
def hXY(s: Nat, r: Nat, p: Nat, q: Nat, m: Nat, n: Nat) -> Real:
    return CH(p,m)*CH(q,n)*NHH(hB2(s,r)-sX(s),hB1(s,r)-sX(s),1/pA(s,r),p-m,q-n)/pA(s,r)**(m+n)
def hZZ(s: Nat, r: Nat, v: Nat, k: Nat) -> Real:
    return CH(v,k)*DF(k)*(1/(2*pZ(s,r)))**(k//2+(v-k))*hPf(s,r)
def hP(a: Nat, b: Nat, x: Nat, y: Nat) -> Nat:
    return uM(a,x,1)+uM(b,y,0)+1
def hQ(a: Nat, b: Nat, x: Nat, y: Nat) -> Nat:
    return uM(a,x,0)+uM(b,y,1)+1
def hV(a: Nat, b: Nat, x: Nat, y: Nat) -> Nat:
    return uM(a,x,2)+uM(b,y,2)
def hNo(a: Nat, b: Nat, x: Nat, y: Nat) -> Nat:
    return hP(a,b,x,y)*hQ(a,b,x,y)*(hV(a,b,x,y)+1)
def hM(a: Nat, b: Nat, x: Nat, y: Nat, h: Nat) -> Nat:
    return h//(hV(a,b,x,y)+1)//hQ(a,b,x,y)
def hO(a: Nat, b: Nat, x: Nat, y: Nat, h: Nat) -> Nat:
    return h//(hV(a,b,x,y)+1)%hQ(a,b,x,y)
def hW(a: Nat, b: Nat, x: Nat, y: Nat, h: Nat) -> Nat:
    return hV(a,b,x,y)-h%(hV(a,b,x,y)+1)
def hCf(s: Nat, p: Nat, q: Nat, v: Nat, r: Nat, m: Nat, n: Nat, l: Nat, d: Nat, e: Nat, k: Nat) -> Real:
    return sum((bs(sC(s),sC(r),m,i)*sum((bs(sC(s),sC(r),n,j)*hXY(s,r,q+(m-i),p+(n-j),d,e)) for j in range(rng(s,r,n)))) for i in range(rng(s,r,m)))*hZZ(s,r,v+l,k)
@table(uN(), uN(), 20, 20, 48)
def hC(a: Nat, b: Nat, x: Nat, y: Nat, h: Nat) -> Real:
    return hCf(uS(a),uM(a,x,0),uM(a,x,1),uM(a,x,2),uS(b),uM(b,y,0),uM(b,y,1),uM(b,y,2),hM(a,b,x,y,h),hO(a,b,x,y,h),h%(hV(a,b,x,y)+1)) if x<uK(a) and y<uK(b) and h<hNo(a,b,x,y) else 0
@table(uW())
def uWn(t: Nat) -> Real:
    return uWc(t)/2/(pi/(1/uWa(t)/4)*sqrt(pi/(1/uWa(t)/4)))
@table(uW())
def uWi(t: Nat) -> Real:
    return 1/uWa(t)
def Gam(a: Nat, b: Nat, c: Nat, d: Nat, x: Nat, y: Nat, z: Nat, w: Nat) -> Real:
    return Ga(UX(a,x),UX(b,y),UX(c,z),UX(d,w))
def Qd(a: Nat, b: Nat, c: Nat, d: Nat) -> Real:
    u = hB2(uS(a),uS(b))-hB2(uS(c),uS(d))
    v = hB1(uS(a),uS(b))-hB1(uS(c),uS(d))
    e = 1/pA(uS(a),uS(b))+1/pA(uS(c),uS(d))
    f = 1/pZ(uS(a),uS(b))+1/pZ(uS(c),uS(d))
    @table(uW())
    def ss(t: Nat) -> Real:
        return -1/(e+uWi(t))
    @table(uW())
    def zz(t: Nat) -> Real:
        return -2/(f+uWi(t))
    @table(uW())
    def pf(t: Nat) -> Real:
        return uWn(t)*(pi/((e+uWi(t))/4)*sqrt(pi/((f+uWi(t))/4))*exp(u*v*ss(t)))
    mm = uD(a,1)+uD(b,0)+uD(c,1)+uD(d,0)
    nn = uD(a,0)+uD(b,1)+uD(c,0)+uD(d,1)
    ll = uD(a,2)+uD(b,2)+uD(c,2)+uD(d,2)
    @table(mm+nn+1, uW())
    def ps(j: Nat, t: Nat) -> Real:
        return pf(t)*ss(t)**j
    @table(ll//2+1, uW())
    def pz(l: Nat, t: Nat) -> Real:
        return zz(t)**l
    @table(mm+nn+1, ll//2+1)
    def bo(j: Nat, l: Nat) -> Real:
        return sum((ps(j,t)*pz(l,t)) for t in range(uW()))
    @table(mm+1, nn+1, ll+1)
    def rq(m: Nat, n: Nat, l: Nat) -> Real:
        return (0 if DF(l) == 0 else DF(l)*(sum((FC(k)*CH(m,k)*CH(n,k)*(u**(m-k)*v**(n-k))*bo(k+(m-k)+(n-k),l//2)) for k in range(min(m,n)+1))))
    @table(uK(a), uK(b), uD(c,1)+uD(d,0)+1, uD(c,0)+uD(d,1)+1, uD(c,2)+uD(d,2)+1)
    def tq(x: Nat, y: Nat, m: Nat, n: Nat, l: Nat) -> Real:
        return (-1)**(m+n+l)*sum((hC(a,b,x,y,h)*rq(hM(a,b,x,y,h)+m,hO(a,b,x,y,h)+n,hW(a,b,x,y,h)+l)) for h in range(hNo(a,b,x,y)))
    def one(x: Nat, y: Nat, z: Nat, w: Nat, g: Real) -> Real:
        return g*(sum((hC(c,d,z,w,h)*tq(x,y,hM(c,d,z,w,h),hO(c,d,z,w,h),hW(c,d,z,w,h))) for h in range(hNo(c,d,z,w))))
    return sum((one(x,y,z,w,Gam(a,b,c,d,x,y,z,w))) for x in range(uK(a)) for y in range(uK(b)) for z in range(uK(c)) for w in range(uK(d)))
@table(uN(), uN())
def Qrow(a: Nat, b: Nat) -> Real:
    return sum(((0 if real(uQ(a,b,c,d)) == 0 else real(uQ(a,b,c,d))*(Qd(a,b,c,d)))) for c in range(uN()) for d in range(uN()))
assert 0<cZn and all((uQ(a,b,c,d)+uQ(c,d,a,b)+uQ(b,a,d,c)+uQ(d,c,b,a)==4) for a in range(uN()) for b in range(uN()) for c in range(uN()) for d in range(uN()))
EUp = show((TAUU*show(UE(2))+show(UE(1))+show(sum((Qrow(a,b)) for a in range(uN()) for b in range(uN()))))/cZn+276*uW0()+(20/3.369+64/6.399+80/3.03)-13/2)
ELo = show(20/3.369+64/6.399+80/3.03+24*chem()-ELong-EOne-EGl-sum((EAt(c)) for c in range(3))-78/5)
assert -445.6059<=ELo and EUp<-440.7687
```

## Proof

Comments that start with `-->` or `/->` are Lean's own output: what is new in the first goal and its hypotheses before the next tactic, apart from very long entries. In them, … is a subterm that hasn't changed since that goal or hypothesis was last shown.

```lean
-- Left out here: 12 repetitive declarations (HF, fY, fE, …, fXl).
lemma Iv_e (x0 x1 x2 x3 x4 x5 x6 : ℕ) : Numerics.Iv x0 x1 x2 x3 x4 x5 x6 = Numerics.Iv_f x0 x1 x2 x3 x4 x5 x6 := by
  unfold Numerics.Iv; extract_lets j z; have e : z - Numerics.Iv_k j 7 = _ := Nat.add_sub_cancel_left _ _
  --> j z : ℕ
  --> e : z - Numerics.Iv_k j 7 = x3 * Numerics.Iv_k j 3 + (x4 * Numerics.Iv_k j 4 + (x5 * Numerics.Iv_k j 5 + (x6 * Numerics.Iv_k j 6 + 0)))
  --> ⊢ (long)
  clear_value z j; split_ifs with h
  --> h : ¬z < 4000 ∧ Numerics.Iv_j z = j ∧ Numerics.Iv_g x0 x1 x2 x3 x4 x5 x6 = 1 ∧ Numerics.Iv_k j 0 = x0 ∧ Numerics.Iv_k j 1 = x1 ∧ Numerics.Iv_k j 2 = x2 ∧ x4 * Numerics.Iv_k j 4 + (x5 * Numerics.Iv_k j 5 + (x6 * Numerics.Iv_k j 6 + 0)) < Numerics.Iv_k j 3 ∧ x5 * Numerics.Iv_k j 5 + (x6 * Numerics.Iv_k j 6 + 0) < Numerics.Iv_k j 4 ∧ x6 * Numerics.Iv_k j 6 + 0 < Numerics.Iv_k j 5 ∧ 0 < Numerics.Iv_k j 6
  --> ⊢ Numerics.Iv_t z = Numerics.Iv_f x0 x1 x2 x3 x4 x5 x6
  · have a : ∀ x s r : ℕ, r < s → (x * s + r) / s = x ∧ (x * s + r) % s = r := fun x s r h => (Nat.div_mod_unique (by omega)).2 ⟨by ring, h⟩
    simp only [Numerics.Iv_t, Numerics.Iv_h, h, e, a, if_true, if_false]
  --> h : ¬(¬z < 4000 ∧ Numerics.Iv_j z = j ∧ Numerics.Iv_g x0 x1 x2 x3 x4 x5 x6 = 1 ∧ Numerics.Iv_k j 0 = x0 ∧ Numerics.Iv_k j 1 = x1 ∧ Numerics.Iv_k j 2 = x2 ∧ x4 * Numerics.Iv_k j 4 + (x5 * Numerics.Iv_k j 5 + (x6 * Numerics.Iv_k j 6 + 0)) < Numerics.Iv_k j 3 ∧ x5 * Numerics.Iv_k j 5 + (x6 * Numerics.Iv_k j 6 + 0) < Numerics.Iv_k j 4 ∧ x6 * Numerics.Iv_k j 6 + 0 < Numerics.Iv_k j 5 ∧ 0 < Numerics.Iv_k j 6)
  --> ⊢ Numerics.Iv_f x0 x1 x2 x3 x4 x5 x6 + Numerics.Miss 12 = Numerics.Iv_f x0 x1 x2 x3 x4 x5 x6
  · exact add_zero _
lemma Exm_e (x0 x1 x2 x3 x4 : ℕ) : Numerics.Exm x0 x1 x2 x3 x4 = Numerics.Exm_f x0 x1 x2 x3 x4 := by
  unfold Numerics.Exm; extract_lets j z; have e : z - Numerics.Exm_k j 5 = _ := Nat.add_sub_cancel_left _ _
  --> j z : ℕ;  e : z - Numerics.Exm_k j 5 = x3 * Numerics.Exm_k j 3 + (x4 * Numerics.Exm_k j 4 + 0)
  --> ⊢ (if ¬z < 4000 ∧ Numerics.Exm_j z = j ∧ Numerics.Exm_g x0 x1 x2 x3 x4 = 1 ∧ Numerics.Exm_k j 0 = x0 ∧ Numerics.Exm_k j 1 = x1 ∧ Numerics.Exm_k j 2 = x2 ∧ x4 * Numerics.Exm_k j 4 + 0 < Numerics.Exm_k j 3 ∧ 0 < Numerics.Exm_k j 4 then Numerics.Exm_t z else Numerics.Exm_f x0 x1 x2 x3 x4 + Numerics.Miss 13) = Numerics.Exm_f x0 x1 x2 x3 x4
  clear_value z j; split_ifs with h
  --> h : ¬z < 4000 ∧ Numerics.Exm_j z = j ∧ Numerics.Exm_g x0 x1 x2 x3 x4 = 1 ∧ Numerics.Exm_k j 0 = x0 ∧ Numerics.Exm_k j 1 = x1 ∧ Numerics.Exm_k j 2 = x2 ∧ x4 * Numerics.Exm_k j 4 + 0 < Numerics.Exm_k j 3 ∧ 0 < Numerics.Exm_k j 4
  --> ⊢ Numerics.Exm_t z = Numerics.Exm_f x0 x1 x2 x3 x4
  · have a : ∀ x s r : ℕ, r < s → (x * s + r) / s = x ∧ (x * s + r) % s = r := fun x s r h => (Nat.div_mod_unique (by omega)).2 ⟨by ring, h⟩
    simp only [Numerics.Exm_t, Numerics.Exm_h, h, e, a, if_true, if_false]
  --> h : ¬(¬z < 4000 ∧ Numerics.Exm_j z = j ∧ Numerics.Exm_g x0 x1 x2 x3 x4 = 1 ∧ Numerics.Exm_k j 0 = x0 ∧ Numerics.Exm_k j 1 = x1 ∧ Numerics.Exm_k j 2 = x2 ∧ x4 * Numerics.Exm_k j 4 + 0 < Numerics.Exm_k j 3 ∧ 0 < Numerics.Exm_k j 4)
  --> ⊢ Numerics.Exm_f x0 x1 x2 x3 x4 + Numerics.Miss 13 = Numerics.Exm_f x0 x1 x2 x3 x4
  · exact add_zero _
lemma Xm_e (x0 x1 x2 x3 x4 x5 x6 : ℕ) : Numerics.Xm x0 x1 x2 x3 x4 x5 x6 = Numerics.Xm_f x0 x1 x2 x3 x4 x5 x6 := by
  unfold Numerics.Xm; extract_lets j z; have e : z - Numerics.Xm_k j 7 = _ := Nat.add_sub_cancel_left _ _
  --> j z : ℕ
  --> e : z - Numerics.Xm_k j 7 = x4 * Numerics.Xm_k j 4 + (x5 * Numerics.Xm_k j 5 + (x6 * Numerics.Xm_k j 6 + 0))
  --> ⊢ (long)
  clear_value z j; split_ifs with h
  --> h : ¬z < 4000 ∧ Numerics.Xm_j z = j ∧ Numerics.Xm_g x0 x1 x2 x3 x4 x5 x6 = 1 ∧ Numerics.Xm_k j 0 = x0 ∧ Numerics.Xm_k j 1 = x1 ∧ Numerics.Xm_k j 2 = x2 ∧ Numerics.Xm_k j 3 = x3 ∧ x5 * Numerics.Xm_k j 5 + (x6 * Numerics.Xm_k j 6 + 0) < Numerics.Xm_k j 4 ∧ x6 * Numerics.Xm_k j 6 + 0 < Numerics.Xm_k j 5 ∧ 0 < Numerics.Xm_k j 6
  --> ⊢ Numerics.Xm_t z = Numerics.Xm_f x0 x1 x2 x3 x4 x5 x6
  · have a : ∀ x s r : ℕ, r < s → (x * s + r) / s = x ∧ (x * s + r) % s = r := fun x s r h => (Nat.div_mod_unique (by omega)).2 ⟨by ring, h⟩
    simp only [Numerics.Xm_t, Numerics.Xm_h, h, e, a, if_true, if_false]
  --> h : ¬(¬z < 4000 ∧ Numerics.Xm_j z = j ∧ Numerics.Xm_g x0 x1 x2 x3 x4 x5 x6 = 1 ∧ Numerics.Xm_k j 0 = x0 ∧ Numerics.Xm_k j 1 = x1 ∧ Numerics.Xm_k j 2 = x2 ∧ Numerics.Xm_k j 3 = x3 ∧ x5 * Numerics.Xm_k j 5 + (x6 * Numerics.Xm_k j 6 + 0) < Numerics.Xm_k j 4 ∧ x6 * Numerics.Xm_k j 6 + 0 < Numerics.Xm_k j 5 ∧ 0 < Numerics.Xm_k j 6)
  --> ⊢ Numerics.Xm_f x0 x1 x2 x3 x4 x5 x6 + Numerics.Miss 14 = Numerics.Xm_f x0 x1 x2 x3 x4 x5 x6
  · exact add_zero _
lemma Rm_e (x0 x1 x2 x3 x4 x5 : ℕ) : Numerics.Rm x0 x1 x2 x3 x4 x5 = Numerics.Rm_f x0 x1 x2 x3 x4 x5 := by
  unfold Numerics.Rm; extract_lets j z; have e : z - Numerics.Rm_k j 6 = _ := Nat.add_sub_cancel_left _ _
  --> j z : ℕ
  --> e : z - Numerics.Rm_k j 6 = x3 * Numerics.Rm_k j 3 + (x4 * Numerics.Rm_k j 4 + (x5 * Numerics.Rm_k j 5 + 0))
  --> ⊢ (if ¬z < 4000 ∧ Numerics.Rm_j z = j ∧ Numerics.Rm_g x0 x1 x2 x3 x4 x5 = 1 ∧ Numerics.Rm_k j 0 = x0 ∧ Numerics.Rm_k j 1 = x1 ∧ Numerics.Rm_k j 2 = x2 ∧ x4 * Numerics.Rm_k j 4 + (x5 * Numerics.Rm_k j 5 + 0) < Numerics.Rm_k j 3 ∧ x5 * Numerics.Rm_k j 5 + 0 < Numerics.Rm_k j 4 ∧ 0 < Numerics.Rm_k j 5 then Numerics.Rm_t z else Numerics.Rm_f x0 x1 x2 x3 x4 x5 + Numerics.Miss 15) = Numerics.Rm_f x0 x1 x2 x3 x4 x5
  clear_value z j; split_ifs with h
  --> h : ¬z < 4000 ∧ Numerics.Rm_j z = j ∧ Numerics.Rm_g x0 x1 x2 x3 x4 x5 = 1 ∧ Numerics.Rm_k j 0 = x0 ∧ Numerics.Rm_k j 1 = x1 ∧ Numerics.Rm_k j 2 = x2 ∧ x4 * Numerics.Rm_k j 4 + (x5 * Numerics.Rm_k j 5 + 0) < Numerics.Rm_k j 3 ∧ x5 * Numerics.Rm_k j 5 + 0 < Numerics.Rm_k j 4 ∧ 0 < Numerics.Rm_k j 5
  --> ⊢ Numerics.Rm_t z = Numerics.Rm_f x0 x1 x2 x3 x4 x5
  · have a : ∀ x s r : ℕ, r < s → (x * s + r) / s = x ∧ (x * s + r) % s = r := fun x s r h => (Nat.div_mod_unique (by omega)).2 ⟨by ring, h⟩
    simp only [Numerics.Rm_t, Numerics.Rm_h, h, e, a, if_true, if_false]
  --> h : ¬(¬z < 4000 ∧ Numerics.Rm_j z = j ∧ Numerics.Rm_g x0 x1 x2 x3 x4 x5 = 1 ∧ Numerics.Rm_k j 0 = x0 ∧ Numerics.Rm_k j 1 = x1 ∧ Numerics.Rm_k j 2 = x2 ∧ x4 * Numerics.Rm_k j 4 + (x5 * Numerics.Rm_k j 5 + 0) < Numerics.Rm_k j 3 ∧ x5 * Numerics.Rm_k j 5 + 0 < Numerics.Rm_k j 4 ∧ 0 < Numerics.Rm_k j 5)
  --> ⊢ Numerics.Rm_f x0 x1 x2 x3 x4 x5 + Numerics.Miss 15 = Numerics.Rm_f x0 x1 x2 x3 x4 x5
  · exact add_zero _
lemma Mo_e (x0 x1 x2 x3 x4 x5 : ℕ) : Numerics.Mo x0 x1 x2 x3 x4 x5 = Numerics.Mo_f x0 x1 x2 x3 x4 x5 := by
  unfold Numerics.Mo; extract_lets j z; have e : z - Numerics.Mo_k j 6 = _ := Nat.add_sub_cancel_left _ _
  --> j z : ℕ
  --> e : z - Numerics.Mo_k j 6 = x3 * Numerics.Mo_k j 3 + (x4 * Numerics.Mo_k j 4 + (x5 * Numerics.Mo_k j 5 + 0))
  --> ⊢ (if ¬z < 4000 ∧ Numerics.Mo_j z = j ∧ Numerics.Mo_g x0 x1 x2 x3 x4 x5 = 1 ∧ Numerics.Mo_k j 0 = x0 ∧ Numerics.Mo_k j 1 = x1 ∧ Numerics.Mo_k j 2 = x2 ∧ x4 * Numerics.Mo_k j 4 + (x5 * Numerics.Mo_k j 5 + 0) < Numerics.Mo_k j 3 ∧ x5 * Numerics.Mo_k j 5 + 0 < Numerics.Mo_k j 4 ∧ 0 < Numerics.Mo_k j 5 then Numerics.Mo_t z else Numerics.Mo_f x0 x1 x2 x3 x4 x5 + Numerics.Miss 16) = Numerics.Mo_f x0 x1 x2 x3 x4 x5
  clear_value z j; split_ifs with h
  --> h : ¬z < 4000 ∧ Numerics.Mo_j z = j ∧ Numerics.Mo_g x0 x1 x2 x3 x4 x5 = 1 ∧ Numerics.Mo_k j 0 = x0 ∧ Numerics.Mo_k j 1 = x1 ∧ Numerics.Mo_k j 2 = x2 ∧ x4 * Numerics.Mo_k j 4 + (x5 * Numerics.Mo_k j 5 + 0) < Numerics.Mo_k j 3 ∧ x5 * Numerics.Mo_k j 5 + 0 < Numerics.Mo_k j 4 ∧ 0 < Numerics.Mo_k j 5
  --> ⊢ Numerics.Mo_t z = Numerics.Mo_f x0 x1 x2 x3 x4 x5
  · have a : ∀ x s r : ℕ, r < s → (x * s + r) / s = x ∧ (x * s + r) % s = r := fun x s r h => (Nat.div_mod_unique (by omega)).2 ⟨by ring, h⟩
    simp only [Numerics.Mo_t, Numerics.Mo_h, h, e, a, if_true, if_false]
  --> h : ¬(¬z < 4000 ∧ Numerics.Mo_j z = j ∧ Numerics.Mo_g x0 x1 x2 x3 x4 x5 = 1 ∧ Numerics.Mo_k j 0 = x0 ∧ Numerics.Mo_k j 1 = x1 ∧ Numerics.Mo_k j 2 = x2 ∧ x4 * Numerics.Mo_k j 4 + (x5 * Numerics.Mo_k j 5 + 0) < Numerics.Mo_k j 3 ∧ x5 * Numerics.Mo_k j 5 + 0 < Numerics.Mo_k j 4 ∧ 0 < Numerics.Mo_k j 5)
  --> ⊢ Numerics.Mo_f x0 x1 x2 x3 x4 x5 + Numerics.Miss 16 = Numerics.Mo_f x0 x1 x2 x3 x4 x5
  · exact add_zero _

-- Left out here: 15 repetitive declarations (fWin, fRad, fIso, …, fG3).
lemma TYZ_e (x0 x1 x2 x3 : ℕ) : Numerics.TYZ x0 x1 x2 x3 = Numerics.TYZ_f x0 x1 x2 x3 := by
  unfold Numerics.TYZ; extract_lets j z; have e : z - Numerics.TYZ_k j 4 = _ := Nat.add_sub_cancel_left _ _
  --> j z : ℕ
  --> e : z - Numerics.TYZ_k j 4 = x1 * Numerics.TYZ_k j 1 + (x2 * Numerics.TYZ_k j 2 + (x3 * Numerics.TYZ_k j 3 + 0))
  --> ⊢ (if ¬z < 4000 ∧ Numerics.TYZ_j z = j ∧ Numerics.TYZ_g x0 x1 x2 x3 = 1 ∧ Numerics.TYZ_k j 0 = x0 ∧ x2 * Numerics.TYZ_k j 2 + (x3 * Numerics.TYZ_k j 3 + 0) < Numerics.TYZ_k j 1 ∧ x3 * Numerics.TYZ_k j 3 + 0 < Numerics.TYZ_k j 2 ∧ 0 < Numerics.TYZ_k j 3 then Numerics.TYZ_t z else Numerics.TYZ_f x0 x1 x2 x3 + Numerics.Miss 32) = Numerics.TYZ_f x0 x1 x2 x3
  clear_value z j; split_ifs with h
  --> h : ¬z < 4000 ∧ Numerics.TYZ_j z = j ∧ Numerics.TYZ_g x0 x1 x2 x3 = 1 ∧ Numerics.TYZ_k j 0 = x0 ∧ x2 * Numerics.TYZ_k j 2 + (x3 * Numerics.TYZ_k j 3 + 0) < Numerics.TYZ_k j 1 ∧ x3 * Numerics.TYZ_k j 3 + 0 < Numerics.TYZ_k j 2 ∧ 0 < Numerics.TYZ_k j 3
  --> ⊢ Numerics.TYZ_t z = Numerics.TYZ_f x0 x1 x2 x3
  · have a : ∀ x s r : ℕ, r < s → (x * s + r) / s = x ∧ (x * s + r) % s = r := fun x s r h => (Nat.div_mod_unique (by omega)).2 ⟨by ring, h⟩
    simp only [Numerics.TYZ_t, Numerics.TYZ_h, h, e, a, if_true, if_false]
  --> h : ¬(¬z < 4000 ∧ Numerics.TYZ_j z = j ∧ Numerics.TYZ_g x0 x1 x2 x3 = 1 ∧ Numerics.TYZ_k j 0 = x0 ∧ x2 * Numerics.TYZ_k j 2 + (x3 * Numerics.TYZ_k j 3 + 0) < Numerics.TYZ_k j 1 ∧ x3 * Numerics.TYZ_k j 3 + 0 < Numerics.TYZ_k j 2 ∧ 0 < Numerics.TYZ_k j 3)
  --> ⊢ Numerics.TYZ_f x0 x1 x2 x3 + Numerics.Miss 32 = Numerics.TYZ_f x0 x1 x2 x3
  · exact add_zero _

-- Left out here: 7 repetitive declarations (fCube2, fOv, fOns, …, fGlT).
lemma I1m_e (x0 x1 x2 x3 x4 x5 : ℕ) : Numerics.I1m x0 x1 x2 x3 x4 x5 = Numerics.I1m_f x0 x1 x2 x3 x4 x5 := by
  unfold Numerics.I1m; extract_lets j z; have e : z - Numerics.I1m_k j 6 = _ := Nat.add_sub_cancel_left _ _
  --> j z : ℕ;  e : z - Numerics.I1m_k j 6 = x5 * Numerics.I1m_k j 5 + 0
  --> ⊢ (if ¬z < 4000 ∧ Numerics.I1m_j z = j ∧ Numerics.I1m_g x0 x1 x2 x3 x4 x5 = 1 ∧ Numerics.I1m_k j 0 = x0 ∧ Numerics.I1m_k j 1 = x1 ∧ Numerics.I1m_k j 2 = x2 ∧ Numerics.I1m_k j 3 = x3 ∧ Numerics.I1m_k j 4 = x4 ∧ 0 < Numerics.I1m_k j 5 then Numerics.I1m_t z else Numerics.I1m_f x0 x1 x2 x3 x4 x5 + Numerics.Miss 40) = Numerics.I1m_f x0 x1 x2 x3 x4 x5
  clear_value z j; split_ifs with h
  --> h : ¬z < 4000 ∧ Numerics.I1m_j z = j ∧ Numerics.I1m_g x0 x1 x2 x3 x4 x5 = 1 ∧ Numerics.I1m_k j 0 = x0 ∧ Numerics.I1m_k j 1 = x1 ∧ Numerics.I1m_k j 2 = x2 ∧ Numerics.I1m_k j 3 = x3 ∧ Numerics.I1m_k j 4 = x4 ∧ 0 < Numerics.I1m_k j 5
  --> ⊢ Numerics.I1m_t z = Numerics.I1m_f x0 x1 x2 x3 x4 x5
  · have a : ∀ x s r : ℕ, r < s → (x * s + r) / s = x ∧ (x * s + r) % s = r := fun x s r h => (Nat.div_mod_unique (by omega)).2 ⟨by ring, h⟩
    simp only [Numerics.I1m_t, Numerics.I1m_h, h, e, a, if_true, if_false]
  --> h : ¬(¬z < 4000 ∧ Numerics.I1m_j z = j ∧ Numerics.I1m_g x0 x1 x2 x3 x4 x5 = 1 ∧ Numerics.I1m_k j 0 = x0 ∧ Numerics.I1m_k j 1 = x1 ∧ Numerics.I1m_k j 2 = x2 ∧ Numerics.I1m_k j 3 = x3 ∧ Numerics.I1m_k j 4 = x4 ∧ 0 < Numerics.I1m_k j 5)
  --> ⊢ Numerics.I1m_f x0 x1 x2 x3 x4 x5 + Numerics.Miss 40 = Numerics.I1m_f x0 x1 x2 x3 x4 x5
  · exact add_zero _
lemma fGlP0 [HF] : (Numerics.psd (Numerics.«glU» (0 : ℕ)) fun «t» «u» : ℕ => ((Numerics.«glMt» (0 : ℕ) «t» «u») - ((∑ «r» ∈ Finset.range (Numerics.«glR»), ((Numerics.«glX» «r» «t») * (Numerics.«glX» «r» «u»))) / (2 : ℝ)))) := HF.h.2.2.2.2.2.2.2.2.2.2.2.2.2.2.2.2.2.2.2.2.2.2.2.2.2.2.2.2.2.2.2.2.2.1
lemma fGlP1 [HF] : (Numerics.psd (Numerics.«glU» (1 : ℕ)) fun «t» «u» : ℕ => (Numerics.«glMt» (1 : ℕ) «t» «u»)) := HF.h.2.2.2.2.2.2.2.2.2.2.2.2.2.2.2.2.2.2.2.2.2.2.2.2.2.2.2.2.2.2.2.2.2.2.1
lemma fGlP2 [HF] : (Numerics.psd (Numerics.«glU» (2 : ℕ)) fun «t» «u» : ℕ => (Numerics.«glMt» (2 : ℕ) «t» «u»)) := HF.h.2.2.2.2.2.2.2.2.2.2.2.2.2.2.2.2.2.2.2.2.2.2.2.2.2.2.2.2.2.2.2.2.2.2.2.1
lemma fGlZ [HF] : (∀ «p» : ℕ, «p» < (Numerics.«glO») → (∀ «q» : ℕ, «q» < (Numerics.«glO») → (∀ «r» : ℕ, «r» < (Numerics.«glO») → (∀ «s» : ℕ, «s» < (Numerics.«glO») → (((Numerics.«glC2» «p» «q» «r» «s») + (Numerics.«glC2» «q» «p» «s» «r»)) = ((Numerics.«glC2» «q» «p» «r» «s») + (Numerics.«glC2» «p» «q» «s» «r»))))))) := HF.h.2.2.2.2.2.2.2.2.2.2.2.2.2.2.2.2.2.2.2.2.2.2.2.2.2.2.2.2.2.2.2.2.2.2.2.2.1
lemma fYw [HF] : (∀ «y» : ℕ, «y» < (25 : ℕ) → ((∀ «u» : ℕ, «u» < (Numerics.«yn» «y») → (((Numerics.«ym» «y» «u» (1 : ℕ)) % (2 : ℕ)) = (Numerics.«ypar» «y»))) ∧ ((∀ «u» : ℕ, «u» < (Numerics.«yw» «y») → (∀ «d» : ℕ, «d» < (3 : ℕ) → ((Numerics.«ywm» «y» «u» «d») < (5 : ℕ)))) ∧ (∀ «p» : ℕ, «p» < (5 : ℕ) … (the rest restates the numerics in Lean)
lemma Fc_e (x0 x1 x2 : ℕ) : Numerics.Fc x0 x1 x2 = Numerics.Fc_f x0 x1 x2 := by
  unfold Numerics.Fc; extract_lets j z; have e : z - Numerics.Fc_k j 3 = _ := Nat.add_sub_cancel_left _ _
  --> j z : ℕ;  e : z - Numerics.Fc_k j 3 = x2 * Numerics.Fc_k j 2 + 0
  --> ⊢ (if ¬z < 4000 ∧ Numerics.Fc_j z = j ∧ Numerics.Fc_g x0 x1 x2 = 1 ∧ Numerics.Fc_k j 0 = x0 ∧ Numerics.Fc_k j 1 = x1 ∧ 0 < Numerics.Fc_k j 2 then Numerics.Fc_t z else Numerics.Fc_f x0 x1 x2 + Numerics.Miss 46) = Numerics.Fc_f x0 x1 x2
  clear_value z j; split_ifs with h
  --> h : ¬z < 4000 ∧ Numerics.Fc_j z = j ∧ Numerics.Fc_g x0 x1 x2 = 1 ∧ Numerics.Fc_k j 0 = x0 ∧ Numerics.Fc_k j 1 = x1 ∧ 0 < Numerics.Fc_k j 2
  --> ⊢ Numerics.Fc_t z = Numerics.Fc_f x0 x1 x2
  · have a : ∀ x s r : ℕ, r < s → (x * s + r) / s = x ∧ (x * s + r) % s = r := fun x s r h => (Nat.div_mod_unique (by omega)).2 ⟨by ring, h⟩
    simp only [Numerics.Fc_t, Numerics.Fc_h, h, e, a, if_true, if_false]
  --> h : ¬(¬z < 4000 ∧ Numerics.Fc_j z = j ∧ Numerics.Fc_g x0 x1 x2 = 1 ∧ Numerics.Fc_k j 0 = x0 ∧ Numerics.Fc_k j 1 = x1 ∧ 0 < Numerics.Fc_k j 2)
  --> ⊢ Numerics.Fc_f x0 x1 x2 + Numerics.Miss 46 = Numerics.Fc_f x0 x1 x2
  · exact add_zero _
lemma fFam [HF] : (∀ «m» : ℕ, «m» < (3 : ℕ) → (∀ «f» : ℕ, «f» < (Numerics.«Fm» «m») → (∀ «t» : ℕ, «t» < (Numerics.«Fn» «m» «f») → (((Numerics.«Fi» «m» «f» «t» (0 : ℕ)) < (Numerics.«ns»)) ∧ ((((Numerics.«Fi» «m» «f» «t» (3 : ℕ)) % (2 : ℕ)) = (Numerics.«fPar» «m» «f»)) ∨ ((Numerics.«Fc» «m» «f» «t») = (0 : ℝ))))))) := HF.h.2.2.2.2.2.2.2.2.2.2.2.2.2.2.2.2.2.2.2.2.2.2.2.2.2.2.2.2.2.2.2.2.2.2.2.2.2.2.1
lemma fTr [HF] : (∀ «f» : ℕ, «f» < (Numerics.«nT») → (∀ «t» : ℕ, «t» < (Numerics.«dN» «f») → ((Numerics.«ja» (Numerics.«dI» ((Numerics.«dO» «f») + «t») (0 : ℕ))) = (0 : ℝ)))) := HF.h.2.2.2.2.2.2.2.2.2.2.2.2.2.2.2.2.2.2.2.2.2.2.2.2.2.2.2.2.2.2.2.2.2.2.2.2.2.2.2.1
lemma fAk [HF] : (∀ «c» : ℕ, «c» < (3 : ℕ) → (((0 : ℝ) < (Numerics.«sL» «c»)) ∧ ((∀ «b» : ℕ, «b» < (Numerics.«an» «c») → (((Numerics.«ak» «c» «b») < (Numerics.«nP»)) ∧ (((Numerics.«pT» (Numerics.«ak» «c» «b») (0 : ℕ)) = (1 : ℕ)) ∧ (((Numerics.«pT» (Numerics.«ak» «c» «b») (1 : ℕ)) = «c») ∧ ((Numerics.«pT» (Numerics.«ak» «c» «b») (2 : ℕ)) = «b»))))) ∧ (∀ «e» : ℕ, «e» < (Numerics.«nE» «c») → (((Numerics.«aSh» «c» «e») < (Numerics.«ns»)) ∧ (((Numerics.«sC» (Numerics.«aSh» «c» «e»)) = «c») ∧ (((Numerics.«sa» (Numerics.«aSh» «c» «e»)) = (Numerics.«ea» «c» «e»)) ∧ (((Numerics.«sz» (Numerics.«aSh» «c» «e»)) = (Numerics.«ea» «c» «e»)) ∧ ((Numerics.«ja» (Numerics.«aSh» «c» «e»)) = (0 : ℝ)))))))))) := HF.h.2.2.2.2.2.2.2.2.2.2.2.2.2.2.2.2.2.2.2.2.2.2.2.2.2.2.2.2.2.2.2.2.2.2.2.2.2.2.2.2.1
lemma fFl [HF] : (∀ «m» : ℕ, «m» < (3 : ℕ) → (∀ «f» : ℕ, «f» < (Numerics.«Fm» «m») → ((∀ «k» : ℕ, «k» < (Numerics.«flN» «m» «f») → (((Numerics.«flD» ((Numerics.«flO» «m» «f») + «k») (2 : ℕ)) < (Numerics.«Fn» «m» «f»)) ∧ (((Numerics.«flD» ((Numerics.«flO» «m» «f») + «k») (0 : ℕ)) = «m») ∧ ((Numerics.«flD» ((Numerics.«flO» «m» «f») + «k») (1 : ℕ)) = «f»)))) ∧ (∀ «t» : ℕ, «t» < (Numerics.«Fn» «m» «f») → (((Numerics.«Fc» «m» «f» «t») = (0 : ℝ)) ∨ ((∑ «k» ∈ Finset.range (Numerics.«flN» «m» «f»), (if ((Numerics.«flD» ((Numerics.«flO» «m» «f») + «k») (2 : ℕ)) = «t») then ((1 : ℝ)) else (0 : ℝ))) = (1 : ℝ))))))) := HF.h.2.2.2.2.2.2.2.2.2.2.2.2.2.2.2.2.2.2.2.2.2.2.2.2.2.2.2.2.2.2.2.2.2.2.2.2.2.2.2.2.2.1
lemma Hf_e (x0 x1 x2 x3 x4 x5 x6 : ℕ) : Numerics.Hf x0 x1 x2 x3 x4 x5 x6 = Numerics.Hf_f x0 x1 x2 x3 x4 x5 x6 := by
  unfold Numerics.Hf; extract_lets j z; have e : z - Numerics.Hf_k j 7 = _ := Nat.add_sub_cancel_left _ _
  --> j z : ℕ;  e : z - Numerics.Hf_k j 7 = x6 * Numerics.Hf_k j 6 + 0
  --> ⊢ (if ¬z < 4000 ∧ Numerics.Hf_j z = j ∧ Numerics.Hf_g x0 x1 x2 x3 x4 x5 x6 = 1 ∧ Numerics.Hf_k j 0 = x0 ∧ Numerics.Hf_k j 1 = x1 ∧ Numerics.Hf_k j 2 = x2 ∧ Numerics.Hf_k j 3 = x3 ∧ Numerics.Hf_k j 4 = x4 ∧ Numerics.Hf_k j 5 = x5 ∧ 0 < Numerics.Hf_k j 6 then Numerics.Hf_t z else Numerics.Hf_f x0 x1 x2 x3 x4 x5 x6 + Numerics.Miss 51) = Numerics.Hf_f x0 x1 x2 x3 x4 x5 x6
  clear_value z j; split_ifs with h
  --> h : ¬z < 4000 ∧ Numerics.Hf_j z = j ∧ Numerics.Hf_g x0 x1 x2 x3 x4 x5 x6 = 1 ∧ Numerics.Hf_k j 0 = x0 ∧ Numerics.Hf_k j 1 = x1 ∧ Numerics.Hf_k j 2 = x2 ∧ Numerics.Hf_k j 3 = x3 ∧ Numerics.Hf_k j 4 = x4 ∧ Numerics.Hf_k j 5 = x5 ∧ 0 < Numerics.Hf_k j 6
  --> ⊢ Numerics.Hf_t z = Numerics.Hf_f x0 x1 x2 x3 x4 x5 x6
  · have a : ∀ x s r : ℕ, r < s → (x * s + r) / s = x ∧ (x * s + r) % s = r := fun x s r h => (Nat.div_mod_unique (by omega)).2 ⟨by ring, h⟩
    simp only [Numerics.Hf_t, Numerics.Hf_h, h, e, a, if_true, if_false]
  --> h : ¬(¬z < 4000 ∧ Numerics.Hf_j z = j ∧ Numerics.Hf_g x0 x1 x2 x3 x4 x5 x6 = 1 ∧ Numerics.Hf_k j 0 = x0 ∧ Numerics.Hf_k j 1 = x1 ∧ Numerics.Hf_k j 2 = x2 ∧ Numerics.Hf_k j 3 = x3 ∧ Numerics.Hf_k j 4 = x4 ∧ Numerics.Hf_k j 5 = x5 ∧ 0 < Numerics.Hf_k j 6)
  --> ⊢ Numerics.Hf_f x0 x1 x2 x3 x4 x5 x6 + Numerics.Miss 51 = Numerics.Hf_f x0 x1 x2 x3 x4 x5 x6
  · exact add_zero _

-- Left out here: 11 repetitive declarations (fWt, fZ, fZk, …, fAct).
lemma XXm_e (x0 x1 x2 x3 x4 : ℕ) : Numerics.XXm x0 x1 x2 x3 x4 = Numerics.XXm_f x0 x1 x2 x3 x4 := by
  unfold Numerics.XXm; extract_lets j z; have e : z - Numerics.XXm_k j 5 = _ := Nat.add_sub_cancel_left _ _
  --> j z : ℕ
  --> e : z - Numerics.XXm_k j 5 = x1 * Numerics.XXm_k j 1 + (x2 * Numerics.XXm_k j 2 + (x3 * Numerics.XXm_k j 3 + (x4 * Numerics.XXm_k j 4 + 0)))
  --> ⊢ (long)
  clear_value z j; split_ifs with h
  --> h : ¬z < 4000 ∧ Numerics.XXm_j z = j ∧ Numerics.XXm_g x0 x1 x2 x3 x4 = 1 ∧ Numerics.XXm_k j 0 = x0 ∧ x2 * Numerics.XXm_k j 2 + (x3 * Numerics.XXm_k j 3 + (x4 * Numerics.XXm_k j 4 + 0)) < Numerics.XXm_k j 1 ∧ x3 * Numerics.XXm_k j 3 + (x4 * Numerics.XXm_k j 4 + 0) < Numerics.XXm_k j 2 ∧ x4 * Numerics.XXm_k j 4 + 0 < Numerics.XXm_k j 3 ∧ 0 < Numerics.XXm_k j 4
  --> ⊢ Numerics.XXm_t z = Numerics.XXm_f x0 x1 x2 x3 x4
  · have a : ∀ x s r : ℕ, r < s → (x * s + r) / s = x ∧ (x * s + r) % s = r := fun x s r h => (Nat.div_mod_unique (by omega)).2 ⟨by ring, h⟩
    simp only [Numerics.XXm_t, Numerics.XXm_h, h, e, a, if_true, if_false]
  --> h : ¬(¬z < 4000 ∧ Numerics.XXm_j z = j ∧ Numerics.XXm_g x0 x1 x2 x3 x4 = 1 ∧ Numerics.XXm_k j 0 = x0 ∧ x2 * Numerics.XXm_k j 2 + (x3 * Numerics.XXm_k j 3 + (x4 * Numerics.XXm_k j 4 + 0)) < Numerics.XXm_k j 1 ∧ x3 * Numerics.XXm_k j 3 + (x4 * Numerics.XXm_k j 4 + 0) < Numerics.XXm_k j 2 ∧ x4 * Numerics.XXm_k j 4 + 0 < Numerics.XXm_k j 3 ∧ 0 < Numerics.XXm_k j 4)
  --> ⊢ Numerics.XXm_f x0 x1 x2 x3 x4 + Numerics.Miss 63 = Numerics.XXm_f x0 x1 x2 x3 x4
  · exact add_zero _
lemma fKt [HF] : (∀ «c» : ℕ, «c» < (3 : ℕ) → (∀ «k» : ℕ, «k» < (4 : ℕ) → (∀ «t» : ℕ, «t» < (Numerics.«Kn» «c» «k») → (((Numerics.«Kv» «c» «k» «t») < (7 : ℕ)) ∧ (((0 : ℝ) ≤ (Numerics.«KT» «c» «k» «t» (3 : ℕ))) ∧ ((((Numerics.«KT» «c» «k» «t» (3 : ℕ)) - (0.55 : ℝ)) < (Numerics.«KT» «c» «k» «t» (1 : ℕ))) ∧ (((Numerics.«KT» «c» «k» «t» (3 : ℕ)) - (0.55 : ℝ)) < (Numerics.«KT» «c» «k» «t» (2 : ℕ))))))))) := …  -- left out, as it's much like another proof
lemma fPx [HF] : (∀ «c» : ℕ, «c» < (3 : ℕ) → (∀ «e» : ℕ, «e» < (Numerics.«nE» «c») → (∀ «f» : ℕ, «f» < (Numerics.«nE» «c») → ((Numerics.«pxa» «c» (Numerics.«px» «c» «e» «f»)) = ((Numerics.«ea» «c» «e») + (Numerics.«ea» «c» «f»)))))) := …  -- left out, as it's much like another proof
lemma fKL [HF] : (∀ «c» : ℕ, «c» < (3 : ℕ) → (∀ «n» : ℕ, «n» < (4 : ℕ) → (∀ «v» : ℕ, «v» < (7 : ℕ) → (∀ «j» : ℕ, «j» < (12 : ℕ) → ((∀ «m» : ℕ, «m» < (Numerics.«KLn» «c» «n» «v» «j») → ((Numerics.«KLi» «c» «n» «v» «j» «m») < (Numerics.«Kn» «c» «n»))) ∧ (∀ «t» : ℕ, «t» < (Numerics.«Kn» «c» «n») → (((Numerics.«Kon» «c» «n» «v» «j» «t») = (0 : ℕ)) ∨ ((∑ «m» ∈ Finset.range (Numerics.«KLn» «c» «n» «v» «j»), (if ((Numerics.«KLi» «c» «n» «v» «j» «m») = «t») then ((1 : ℝ)) else (0 : ℝ))) = (1 : ℝ))))))))) := …  -- left out, as it's much like another proof
lemma PWm_e (x0 x1 x2 x3 x4 x5 x6 x7 : ℕ) : Numerics.PWm x0 x1 x2 x3 x4 x5 x6 x7 = Numerics.PWm_f x0 x1 x2 x3 x4 x5 x6 x7 := by
  unfold Numerics.PWm; extract_lets j z; have e : z - Numerics.PWm_k j 8 = _ := Nat.add_sub_cancel_left _ _
  --> j z : ℕ
  --> e : z - Numerics.PWm_k j 8 = x5 * Numerics.PWm_k j 5 + (x6 * Numerics.PWm_k j 6 + (x7 * Numerics.PWm_k j 7 + 0))
  --> ⊢ (long)
  clear_value z j; split_ifs with h
  --> h : ¬z < 4000 ∧ Numerics.PWm_j z = j ∧ Numerics.PWm_g x0 x1 x2 x3 x4 x5 x6 x7 = 1 ∧ Numerics.PWm_k j 0 = x0 ∧ Numerics.PWm_k j 1 = x1 ∧ Numerics.PWm_k j 2 = x2 ∧ Numerics.PWm_k j 3 = x3 ∧ Numerics.PWm_k j 4 = x4 ∧ x6 * Numerics.PWm_k j 6 + (x7 * Numerics.PWm_k j 7 + 0) < Numerics.PWm_k j 5 ∧ x7 * Numerics.PWm_k j 7 + 0 < Numerics.PWm_k j 6 ∧ 0 < Numerics.PWm_k j 7
  --> ⊢ Numerics.PWm_t z = Numerics.PWm_f x0 x1 x2 x3 x4 x5 x6 x7
  · have a : ∀ x s r : ℕ, r < s → (x * s + r) / s = x ∧ (x * s + r) % s = r := fun x s r h => (Nat.div_mod_unique (by omega)).2 ⟨by ring, h⟩
    simp only [Numerics.PWm_t, Numerics.PWm_h, h, e, a, if_true, if_false]
  --> h : ¬(¬z < 4000 ∧ Numerics.PWm_j z = j ∧ Numerics.PWm_g x0 x1 x2 x3 x4 x5 x6 x7 = 1 ∧ Numerics.PWm_k j 0 = x0 ∧ Numerics.PWm_k j 1 = x1 ∧ Numerics.PWm_k j 2 = x2 ∧ Numerics.PWm_k j 3 = x3 ∧ Numerics.PWm_k j 4 = x4 ∧ x6 * Numerics.PWm_k j 6 + (x7 * Numerics.PWm_k j 7 + 0) < Numerics.PWm_k j 5 ∧ x7 * Numerics.PWm_k j 7 + 0 < Numerics.PWm_k j 6 ∧ 0 < Numerics.PWm_k j 7)
  --> ⊢ Numerics.PWm_f x0 x1 x2 x3 x4 x5 x6 x7 + Numerics.Miss 67 = Numerics.PWm_f x0 x1 x2 x3 x4 x5 x6 x7
  · exact add_zero _
lemma Pr_e (x0 x1 x2 x3 x4 x5 x6 x7 : ℕ) : Numerics.Pr x0 x1 x2 x3 x4 x5 x6 x7 = Numerics.Pr_f x0 x1 x2 x3 x4 x5 x6 x7 := by
  unfold Numerics.Pr; extract_lets j z; have e : z - Numerics.Pr_k j 8 = _ := Nat.add_sub_cancel_left _ _
  --> j z : ℕ;  e : z - Numerics.Pr_k j 8 = x6 * Numerics.Pr_k j 6 + (x7 * Numerics.Pr_k j 7 + 0)
  --> ⊢ (if ¬z < 4000 ∧ Numerics.Pr_j z = j ∧ Numerics.Pr_g x0 x1 x2 x3 x4 x5 x6 x7 = 1 ∧ Numerics.Pr_k j 0 = x0 ∧ Numerics.Pr_k j 1 = x1 ∧ Numerics.Pr_k j 2 = x2 ∧ Numerics.Pr_k j 3 = x3 ∧ Numerics.Pr_k j 4 = x4 ∧ Numerics.Pr_k j 5 = x5 ∧ x7 * Numerics.Pr_k j 7 + 0 < Numerics.Pr_k j 6 ∧ 0 < Numerics.Pr_k j 7 then Numerics.Pr_t z else … + Numerics.Miss 68) = Numerics.Pr_f x0 x1 x2 x3 x4 x5 x6 x7
  clear_value z j; split_ifs with h
  --> h : ¬z < 4000 ∧ Numerics.Pr_j z = j ∧ Numerics.Pr_g x0 x1 x2 x3 x4 x5 x6 x7 = 1 ∧ Numerics.Pr_k j 0 = x0 ∧ Numerics.Pr_k j 1 = x1 ∧ Numerics.Pr_k j 2 = x2 ∧ Numerics.Pr_k j 3 = x3 ∧ Numerics.Pr_k j 4 = x4 ∧ Numerics.Pr_k j 5 = x5 ∧ x7 * Numerics.Pr_k j 7 + 0 < Numerics.Pr_k j 6 ∧ 0 < Numerics.Pr_k j 7
  --> ⊢ Numerics.Pr_t z = Numerics.Pr_f x0 x1 x2 x3 x4 x5 x6 x7
  · have a : ∀ x s r : ℕ, r < s → (x * s + r) / s = x ∧ (x * s + r) % s = r := fun x s r h => (Nat.div_mod_unique (by omega)).2 ⟨by ring, h⟩
    simp only [Numerics.Pr_t, Numerics.Pr_h, h, e, a, if_true, if_false]
  --> h : ¬(¬z < 4000 ∧ Numerics.Pr_j z = j ∧ Numerics.Pr_g x0 x1 x2 x3 x4 x5 x6 x7 = 1 ∧ Numerics.Pr_k j 0 = x0 ∧ Numerics.Pr_k j 1 = x1 ∧ Numerics.Pr_k j 2 = x2 ∧ Numerics.Pr_k j 3 = x3 ∧ Numerics.Pr_k j 4 = x4 ∧ Numerics.Pr_k j 5 = x5 ∧ x7 * Numerics.Pr_k j 7 + 0 < Numerics.Pr_k j 6 ∧ 0 < Numerics.Pr_k j 7)
  --> ⊢ Numerics.Pr_f x0 x1 x2 x3 x4 x5 x6 x7 + Numerics.Miss 68 = Numerics.Pr_f x0 x1 x2 x3 x4 x5 x6 x7
  · exact add_zero _
lemma Hr_e (x0 x1 x2 x3 x4 x5 x6 x7 x8 x9 : ℕ) : Numerics.Hr x0 x1 x2 x3 x4 x5 x6 x7 x8 x9 = Numerics.Hr_f x0 x1 x2 x3 x4 x5 x6 x7 x8 x9 := by
  unfold Numerics.Hr; extract_lets j z; have e : z - Numerics.Hr_k j 10 = _ := Nat.add_sub_cancel_left _ _
  --> j z : ℕ
  --> e : z - Numerics.Hr_k j 10 = x7 * Numerics.Hr_k j 7 + (x8 * Numerics.Hr_k j 8 + (x9 * Numerics.Hr_k j 9 + 0))
  --> ⊢ (long)
  clear_value z j; split_ifs with h
  --> h : ¬z < 4000 ∧ Numerics.Hr_j z = j ∧ Numerics.Hr_g x0 x1 x2 x3 x4 x5 x6 x7 x8 x9 = 1 ∧ Numerics.Hr_k j 0 = x0 ∧ Numerics.Hr_k j 1 = x1 ∧ Numerics.Hr_k j 2 = x2 ∧ Numerics.Hr_k j 3 = x3 ∧ Numerics.Hr_k j 4 = x4 ∧ Numerics.Hr_k j 5 = x5 ∧ Numerics.Hr_k j 6 = x6 ∧ x8 * Numerics.Hr_k j 8 + (x9 * Numerics.Hr_k j 9 + 0) < Numerics.Hr_k j 7 ∧ x9 * Numerics.Hr_k j 9 + 0 < Numerics.Hr_k j 8 ∧ 0 < Numerics.Hr_k j 9
  --> ⊢ Numerics.Hr_t z = Numerics.Hr_f x0 x1 x2 x3 x4 x5 x6 x7 x8 x9
  · have a : ∀ x s r : ℕ, r < s → (x * s + r) / s = x ∧ (x * s + r) % s = r := fun x s r h => (Nat.div_mod_unique (by omega)).2 ⟨by ring, h⟩
    simp only [Numerics.Hr_t, Numerics.Hr_h, h, e, a, if_true, if_false]
  --> h : ¬(¬z < 4000 ∧ Numerics.Hr_j z = j ∧ Numerics.Hr_g x0 x1 x2 x3 x4 x5 x6 x7 x8 x9 = 1 ∧ Numerics.Hr_k j 0 = x0 ∧ Numerics.Hr_k j 1 = x1 ∧ Numerics.Hr_k j 2 = x2 ∧ Numerics.Hr_k j 3 = x3 ∧ Numerics.Hr_k j 4 = x4 ∧ Numerics.Hr_k j 5 = x5 ∧ Numerics.Hr_k j 6 = x6 ∧ x8 * Numerics.Hr_k j 8 + (x9 * Numerics.Hr_k j 9 + 0) < Numerics.Hr_k j 7 ∧ x9 * Numerics.Hr_k j 9 + 0 < Numerics.Hr_k j 8 ∧ 0 < Numerics.Hr_k j 9)
  --> ⊢ Numerics.Hr_f x0 x1 x2 x3 x4 x5 x6 x7 x8 x9 + Numerics.Miss 69 = Numerics.Hr_f x0 x1 x2 x3 x4 x5 x6 x7 x8 x9
  · exact add_zero _
lemma Rr_e (x0 x1 x2 x3 x4 x5 x6 x7 x8 x9 x10 x11 : ℕ) : Numerics.Rr x0 x1 x2 x3 x4 x5 x6 x7 x8 x9 x10 x11 = Numerics.Rr_f x0 x1 x2 x3 x4 x5 x6 x7 x8 x9 x10 x11 := by
  unfold Numerics.Rr; extract_lets j z; have e : z - Numerics.Rr_k j 12 = _ := Nat.add_sub_cancel_left _ _
  --> j z : ℕ
  --> e : z - Numerics.Rr_k j 12 = x8 * Numerics.Rr_k j 8 + (x9 * Numerics.Rr_k j 9 + (x10 * Numerics.Rr_k j 10 + (x11 * Numerics.Rr_k j 11 + 0)))
  --> ⊢ (long)
  clear_value z j; split_ifs with h
  --> ⊢ Numerics.Rr_t z = Numerics.Rr_f x0 x1 x2 x3 x4 x5 x6 x7 x8 x9 x10 x11
  · have a : ∀ x s r : ℕ, r < s → (x * s + r) / s = x ∧ (x * s + r) % s = r := fun x s r h => (Nat.div_mod_unique (by omega)).2 ⟨by ring, h⟩
    simp only [Numerics.Rr_t, Numerics.Rr_h, h, e, a, if_true, if_false]
  --> ⊢ … + Numerics.Miss 70 = Numerics.Rr_f x0 x1 x2 x3 x4 x5 x6 x7 x8 x9 x10 x11
  · exact add_zero _
lemma AN_e (x0 x1 x2 x3 x4 x5 : ℕ) : Numerics.AN x0 x1 x2 x3 x4 x5 = Numerics.AN_f x0 x1 x2 x3 x4 x5 := by
  unfold Numerics.AN; extract_lets j z; have e : z - Numerics.AN_k j 6 = _ := Nat.add_sub_cancel_left _ _
  --> j z : ℕ
  --> e : z - Numerics.AN_k j 6 = x2 * Numerics.AN_k j 2 + (x3 * Numerics.AN_k j 3 + (x4 * Numerics.AN_k j 4 + (x5 * Numerics.AN_k j 5 + 0)))
  --> ⊢ (long)
  clear_value z j; split_ifs with h
  --> h : ¬z < 4000 ∧ Numerics.AN_j z = j ∧ Numerics.AN_g x0 x1 x2 x3 x4 x5 = 1 ∧ Numerics.AN_k j 0 = x0 ∧ Numerics.AN_k j 1 = x1 ∧ x3 * Numerics.AN_k j 3 + (x4 * Numerics.AN_k j 4 + (x5 * Numerics.AN_k j 5 + 0)) < Numerics.AN_k j 2 ∧ x4 * Numerics.AN_k j 4 + (x5 * Numerics.AN_k j 5 + 0) < Numerics.AN_k j 3 ∧ x5 * Numerics.AN_k j 5 + 0 < Numerics.AN_k j 4 ∧ 0 < Numerics.AN_k j 5
  --> ⊢ Numerics.AN_t z = Numerics.AN_f x0 x1 x2 x3 x4 x5
  · have a : ∀ x s r : ℕ, r < s → (x * s + r) / s = x ∧ (x * s + r) % s = r := fun x s r h => (Nat.div_mod_unique (by omega)).2 ⟨by ring, h⟩
    simp only [Numerics.AN_t, Numerics.AN_h, h, e, a, if_true, if_false]
  --> h : ¬(¬z < 4000 ∧ Numerics.AN_j z = j ∧ Numerics.AN_g x0 x1 x2 x3 x4 x5 = 1 ∧ Numerics.AN_k j 0 = x0 ∧ Numerics.AN_k j 1 = x1 ∧ x3 * Numerics.AN_k j 3 + (x4 * Numerics.AN_k j 4 + (x5 * Numerics.AN_k j 5 + 0)) < Numerics.AN_k j 2 ∧ x4 * Numerics.AN_k j 4 + (x5 * Numerics.AN_k j 5 + 0) < Numerics.AN_k j 3 ∧ x5 * Numerics.AN_k j 5 + 0 < Numerics.AN_k j 4 ∧ 0 < Numerics.AN_k j 5)
  --> ⊢ Numerics.AN_f x0 x1 x2 x3 x4 x5 + Numerics.Miss 71 = Numerics.AN_f x0 x1 x2 x3 x4 x5
  · exact add_zero _
lemma I2_e (x0 x1 x2 x3 x4 x5 : ℕ) : Numerics.I2 x0 x1 x2 x3 x4 x5 = Numerics.I2_f x0 x1 x2 x3 x4 x5 := by
  unfold Numerics.I2; extract_lets j z; have e : z - Numerics.I2_k j 6 = _ := Nat.add_sub_cancel_left _ _
  --> j z : ℕ
  --> e : z - Numerics.I2_k j 6 = x2 * Numerics.I2_k j 2 + (x3 * Numerics.I2_k j 3 + (x4 * Numerics.I2_k j 4 + (x5 * Numerics.I2_k j 5 + 0)))
  --> ⊢ (long)
  clear_value z j; split_ifs with h
  --> h : ¬z < 4000 ∧ Numerics.I2_j z = j ∧ Numerics.I2_g x0 x1 x2 x3 x4 x5 = 1 ∧ Numerics.I2_k j 0 = x0 ∧ Numerics.I2_k j 1 = x1 ∧ x3 * Numerics.I2_k j 3 + (x4 * Numerics.I2_k j 4 + (x5 * Numerics.I2_k j 5 + 0)) < Numerics.I2_k j 2 ∧ x4 * Numerics.I2_k j 4 + (x5 * Numerics.I2_k j 5 + 0) < Numerics.I2_k j 3 ∧ x5 * Numerics.I2_k j 5 + 0 < Numerics.I2_k j 4 ∧ 0 < Numerics.I2_k j 5
  --> ⊢ Numerics.I2_t z = Numerics.I2_f x0 x1 x2 x3 x4 x5
  · have a : ∀ x s r : ℕ, r < s → (x * s + r) / s = x ∧ (x * s + r) % s = r := fun x s r h => (Nat.div_mod_unique (by omega)).2 ⟨by ring, h⟩
    simp only [Numerics.I2_t, Numerics.I2_h, h, e, a, if_true, if_false]
  --> h : ¬(¬z < 4000 ∧ Numerics.I2_j z = j ∧ Numerics.I2_g x0 x1 x2 x3 x4 x5 = 1 ∧ Numerics.I2_k j 0 = x0 ∧ Numerics.I2_k j 1 = x1 ∧ x3 * Numerics.I2_k j 3 + (x4 * Numerics.I2_k j 4 + (x5 * Numerics.I2_k j 5 + 0)) < Numerics.I2_k j 2 ∧ x4 * Numerics.I2_k j 4 + (x5 * Numerics.I2_k j 5 + 0) < Numerics.I2_k j 3 ∧ x5 * Numerics.I2_k j 5 + 0 < Numerics.I2_k j 4 ∧ 0 < Numerics.I2_k j 5)
  --> ⊢ Numerics.I2_f x0 x1 x2 x3 x4 x5 + Numerics.Miss 72 = Numerics.I2_f x0 x1 x2 x3 x4 x5
  · exact add_zero _
lemma fSl [HF] : (∀ «a» : ℕ, «a» < (8 : ℕ) → (∀ «b» : ℕ, «b» < (8 : ℕ) → (∀ «c» : ℕ, «c» < (8 : ℕ) → (((7 : ℕ) < ((«a» + «b») + «c»)) ∨ (((Numerics.«SL» «a» «b» «c») < (if (((«a» + «b») + «c») < (5 : ℕ)) then (35 : ℕ) else (120 : ℕ))) ∧ (((Numerics.«ML» (Numerics.«SL» «a» «b» «c») (0 : ℕ)) = «a») ∧ (((Numerics.«ML» (Numerics.«SL» «a» «b» «c») (1 : ℕ)) = «b») ∧ ((Numerics.«ML» (Numerics.«SL» «a» «b» «c») (2 : ℕ)) = «c»)))))))) := …  -- left out, as it's much like another proof
lemma jA_e (x0 x1 x2 : ℕ) : Numerics.jA x0 x1 x2 = Numerics.jA_f x0 x1 x2 := by
  unfold Numerics.jA; extract_lets j z; have e : z - Numerics.jA_k j 3 = _ := Nat.add_sub_cancel_left _ _
  --> j z : ℕ;  e : z - Numerics.jA_k j 3 = x2 * Numerics.jA_k j 2 + 0
  --> ⊢ (if ¬z < 4000 ∧ Numerics.jA_j z = j ∧ Numerics.jA_g x0 x1 x2 = 1 ∧ Numerics.jA_k j 0 = x0 ∧ Numerics.jA_k j 1 = x1 ∧ 0 < Numerics.jA_k j 2 then Numerics.jA_t z else Numerics.jA_f x0 x1 x2 + Numerics.Miss 74) = Numerics.jA_f x0 x1 x2
  clear_value z j; split_ifs with h
  --> h : ¬z < 4000 ∧ Numerics.jA_j z = j ∧ Numerics.jA_g x0 x1 x2 = 1 ∧ Numerics.jA_k j 0 = x0 ∧ Numerics.jA_k j 1 = x1 ∧ 0 < Numerics.jA_k j 2
  --> ⊢ Numerics.jA_t z = Numerics.jA_f x0 x1 x2
  · have a : ∀ x s r : ℕ, r < s → (x * s + r) / s = x ∧ (x * s + r) % s = r := fun x s r h => (Nat.div_mod_unique (by omega)).2 ⟨by ring, h⟩
    simp only [Numerics.jA_t, Numerics.jA_h, h, e, a, if_true, if_false]
  --> h : ¬(¬z < 4000 ∧ Numerics.jA_j z = j ∧ Numerics.jA_g x0 x1 x2 = 1 ∧ Numerics.jA_k j 0 = x0 ∧ Numerics.jA_k j 1 = x1 ∧ 0 < Numerics.jA_k j 2)
  --> ⊢ Numerics.jA_f x0 x1 x2 + Numerics.Miss 74 = Numerics.jA_f x0 x1 x2
  · exact add_zero _
lemma fJob [HF] : (∀ «c» : ℕ, «c» < (3 : ℕ) → (∀ «j» : ℕ, «j» < (((Numerics.«nA» «c») * (Numerics.«nA» «c»)) + (1 : ℕ)) → (∀ «t» : ℕ, «t» < (Numerics.«jT» «c» «j») → ((0.29 : ℝ) < (Numerics.«jA» «c» «j» «t»))))) := …  -- left out, as it's much like another proof
lemma jWm_e (x0 x1 x2 x3 x4 : ℕ) : Numerics.jWm x0 x1 x2 x3 x4 = Numerics.jWm_f x0 x1 x2 x3 x4 := by
  unfold Numerics.jWm; extract_lets j z; have e : z - Numerics.jWm_k j 5 = _ := Nat.add_sub_cancel_left _ _
  --> j z : ℕ;  e : z - Numerics.jWm_k j 5 = x3 * Numerics.jWm_k j 3 + (x4 * Numerics.jWm_k j 4 + 0)
  --> ⊢ (if ¬z < 4000 ∧ Numerics.jWm_j z = j ∧ Numerics.jWm_g x0 x1 x2 x3 x4 = 1 ∧ Numerics.jWm_k j 0 = x0 ∧ Numerics.jWm_k j 1 = x1 ∧ Numerics.jWm_k j 2 = x2 ∧ x4 * Numerics.jWm_k j 4 + 0 < Numerics.jWm_k j 3 ∧ 0 < Numerics.jWm_k j 4 then Numerics.jWm_t z else Numerics.jWm_f x0 x1 x2 x3 x4 + Numerics.Miss 76) = Numerics.jWm_f x0 x1 x2 x3 x4
  clear_value z j; split_ifs with h
  --> h : ¬z < 4000 ∧ Numerics.jWm_j z = j ∧ Numerics.jWm_g x0 x1 x2 x3 x4 = 1 ∧ Numerics.jWm_k j 0 = x0 ∧ Numerics.jWm_k j 1 = x1 ∧ Numerics.jWm_k j 2 = x2 ∧ x4 * Numerics.jWm_k j 4 + 0 < Numerics.jWm_k j 3 ∧ 0 < Numerics.jWm_k j 4
  --> ⊢ Numerics.jWm_t z = Numerics.jWm_f x0 x1 x2 x3 x4
  · have a : ∀ x s r : ℕ, r < s → (x * s + r) / s = x ∧ (x * s + r) % s = r := fun x s r h => (Nat.div_mod_unique (by omega)).2 ⟨by ring, h⟩
    simp only [Numerics.jWm_t, Numerics.jWm_h, h, e, a, if_true, if_false]
  --> h : ¬(¬z < 4000 ∧ Numerics.jWm_j z = j ∧ Numerics.jWm_g x0 x1 x2 x3 x4 = 1 ∧ Numerics.jWm_k j 0 = x0 ∧ Numerics.jWm_k j 1 = x1 ∧ Numerics.jWm_k j 2 = x2 ∧ x4 * Numerics.jWm_k j 4 + 0 < Numerics.jWm_k j 3 ∧ 0 < Numerics.jWm_k j 4)
  --> ⊢ Numerics.jWm_f x0 x1 x2 x3 x4 + Numerics.Miss 76 = Numerics.jWm_f x0 x1 x2 x3 x4
  · exact add_zero _
lemma jP_e (x0 x1 x2 x3 x4 x5 : ℕ) : Numerics.jP x0 x1 x2 x3 x4 x5 = Numerics.jP_f x0 x1 x2 x3 x4 x5 := by
  unfold Numerics.jP; extract_lets j z; have e : z - Numerics.jP_k j 6 = _ := Nat.add_sub_cancel_left _ _
  --> j z : ℕ;  e : z - Numerics.jP_k j 6 = x4 * Numerics.jP_k j 4 + (x5 * Numerics.jP_k j 5 + 0)
  --> ⊢ (if ¬z < 4000 ∧ Numerics.jP_j z = j ∧ Numerics.jP_g x0 x1 x2 x3 x4 x5 = 1 ∧ Numerics.jP_k j 0 = x0 ∧ Numerics.jP_k j 1 = x1 ∧ Numerics.jP_k j 2 = x2 ∧ Numerics.jP_k j 3 = x3 ∧ x5 * Numerics.jP_k j 5 + 0 < Numerics.jP_k j 4 ∧ 0 < Numerics.jP_k j 5 then Numerics.jP_t z else Numerics.jP_f x0 x1 x2 x3 x4 x5 + Numerics.Miss 77) = Numerics.jP_f x0 x1 x2 x3 x4 x5
  clear_value z j; split_ifs with h
  --> h : ¬z < 4000 ∧ Numerics.jP_j z = j ∧ Numerics.jP_g x0 x1 x2 x3 x4 x5 = 1 ∧ Numerics.jP_k j 0 = x0 ∧ Numerics.jP_k j 1 = x1 ∧ Numerics.jP_k j 2 = x2 ∧ Numerics.jP_k j 3 = x3 ∧ x5 * Numerics.jP_k j 5 + 0 < Numerics.jP_k j 4 ∧ 0 < Numerics.jP_k j 5
  --> ⊢ Numerics.jP_t z = Numerics.jP_f x0 x1 x2 x3 x4 x5
  · have a : ∀ x s r : ℕ, r < s → (x * s + r) / s = x ∧ (x * s + r) % s = r := fun x s r h => (Nat.div_mod_unique (by omega)).2 ⟨by ring, h⟩
    simp only [Numerics.jP_t, Numerics.jP_h, h, e, a, if_true, if_false]
  --> h : ¬(¬z < 4000 ∧ Numerics.jP_j z = j ∧ Numerics.jP_g x0 x1 x2 x3 x4 x5 = 1 ∧ Numerics.jP_k j 0 = x0 ∧ Numerics.jP_k j 1 = x1 ∧ Numerics.jP_k j 2 = x2 ∧ Numerics.jP_k j 3 = x3 ∧ x5 * Numerics.jP_k j 5 + 0 < Numerics.jP_k j 4 ∧ 0 < Numerics.jP_k j 5)
  --> ⊢ Numerics.jP_f x0 x1 x2 x3 x4 x5 + Numerics.Miss 77 = Numerics.jP_f x0 x1 x2 x3 x4 x5
  · exact add_zero _
lemma fJQ [HF] : (∀ «c» : ℕ, «c» < (3 : ℕ) → (∀ «b» : ℕ, «b» < (Numerics.«am» «c») → (∀ «t» : ℕ, «t» < (((Numerics.«nK» «c») * (2 : ℕ)) * (Numerics.«nA» «c»)) → ((∑ «j» ∈ Finset.range ((Numerics.«nA» «c») * (Numerics.«nA» «c»)), (Numerics.«jQ» «c» «b» «j» «t»)) = (0 : ℝ))))) := …  -- left out, as it's much like another proof
lemma fHD [HF] : (∀ «c» : ℕ, «c» < (3 : ℕ) → (∀ «b» : ℕ, «b» < (Numerics.«an» «c») → (∀ «p» : ℕ, «p» < (Numerics.«an» «c») → ((∑ «j» ∈ Finset.range (Numerics.«jN» «c» «b»), (Numerics.«hDD» «c» «b» «j» «p»)) = (0 : ℝ))))) := …  -- left out, as it's much like another proof
lemma JN_e (x0 x1 x2 : ℕ) : Numerics.JN x0 x1 x2 = Numerics.JN_f x0 x1 x2 := by
  unfold Numerics.JN; extract_lets j z; have e : z - Numerics.JN_k j 3 = _ := Nat.add_sub_cancel_left _ _
  --> j z : ℕ;  e : z - Numerics.JN_k j 3 = x2 * Numerics.JN_k j 2 + 0
  --> ⊢ (if ¬z < 4000 ∧ Numerics.JN_j z = j ∧ Numerics.JN_g x0 x1 x2 = 1 ∧ Numerics.JN_k j 0 = x0 ∧ Numerics.JN_k j 1 = x1 ∧ 0 < Numerics.JN_k j 2 then Numerics.JN_t z else Numerics.JN_f x0 x1 x2 + Numerics.Miss 80) = Numerics.JN_f x0 x1 x2
  clear_value z j; split_ifs with h
  --> h : ¬z < 4000 ∧ Numerics.JN_j z = j ∧ Numerics.JN_g x0 x1 x2 = 1 ∧ Numerics.JN_k j 0 = x0 ∧ Numerics.JN_k j 1 = x1 ∧ 0 < Numerics.JN_k j 2
  --> ⊢ Numerics.JN_t z = Numerics.JN_f x0 x1 x2
  · have a : ∀ x s r : ℕ, r < s → (x * s + r) / s = x ∧ (x * s + r) % s = r := fun x s r h => (Nat.div_mod_unique (by omega)).2 ⟨by ring, h⟩
    simp only [Numerics.JN_t, Numerics.JN_h, h, e, a, if_true, if_false]
  --> h : ¬(¬z < 4000 ∧ Numerics.JN_j z = j ∧ Numerics.JN_g x0 x1 x2 = 1 ∧ Numerics.JN_k j 0 = x0 ∧ Numerics.JN_k j 1 = x1 ∧ 0 < Numerics.JN_k j 2)
  --> ⊢ Numerics.JN_f x0 x1 x2 + Numerics.Miss 80 = Numerics.JN_f x0 x1 x2
  · exact add_zero _
lemma RG_e (x0 x1 x2 x3 x4 : ℕ) : Numerics.RG x0 x1 x2 x3 x4 = Numerics.RG_f x0 x1 x2 x3 x4 := by
  unfold Numerics.RG; extract_lets j z; have e : z - Numerics.RG_k j 5 = _ := Nat.add_sub_cancel_left _ _
  --> j z : ℕ;  e : z - Numerics.RG_k j 5 = x3 * Numerics.RG_k j 3 + (x4 * Numerics.RG_k j 4 + 0)
  --> ⊢ (if ¬z < 4000 ∧ Numerics.RG_j z = j ∧ Numerics.RG_g x0 x1 x2 x3 x4 = 1 ∧ Numerics.RG_k j 0 = x0 ∧ Numerics.RG_k j 1 = x1 ∧ Numerics.RG_k j 2 = x2 ∧ x4 * Numerics.RG_k j 4 + 0 < Numerics.RG_k j 3 ∧ 0 < Numerics.RG_k j 4 then Numerics.RG_t z else Numerics.RG_f x0 x1 x2 x3 x4 + Numerics.Miss 81) = Numerics.RG_f x0 x1 x2 x3 x4
  clear_value z j; split_ifs with h
  --> h : ¬z < 4000 ∧ Numerics.RG_j z = j ∧ Numerics.RG_g x0 x1 x2 x3 x4 = 1 ∧ Numerics.RG_k j 0 = x0 ∧ Numerics.RG_k j 1 = x1 ∧ Numerics.RG_k j 2 = x2 ∧ x4 * Numerics.RG_k j 4 + 0 < Numerics.RG_k j 3 ∧ 0 < Numerics.RG_k j 4
  --> ⊢ Numerics.RG_t z = Numerics.RG_f x0 x1 x2 x3 x4
  · have a : ∀ x s r : ℕ, r < s → (x * s + r) / s = x ∧ (x * s + r) % s = r := fun x s r h => (Nat.div_mod_unique (by omega)).2 ⟨by ring, h⟩
    simp only [Numerics.RG_t, Numerics.RG_h, h, e, a, if_true, if_false]
  --> h : ¬(¬z < 4000 ∧ Numerics.RG_j z = j ∧ Numerics.RG_g x0 x1 x2 x3 x4 = 1 ∧ Numerics.RG_k j 0 = x0 ∧ Numerics.RG_k j 1 = x1 ∧ Numerics.RG_k j 2 = x2 ∧ x4 * Numerics.RG_k j 4 + 0 < Numerics.RG_k j 3 ∧ 0 < Numerics.RG_k j 4)
  --> ⊢ Numerics.RG_f x0 x1 x2 x3 x4 + Numerics.Miss 81 = Numerics.RG_f x0 x1 x2 x3 x4
  · exact add_zero _

-- Left out here: 7 repetitive declarations (fU, fUN, fCT, …, fUQ).
lemma fFin [HF] : (((-(445.6059 : ℝ)) ≤ Numerics.«ELo») ∧ (Numerics.«EUp» < (-(440.7687 : ℝ)))) := HF.h.2.2.2.2.2.2.2.2.2.2.2.2.2.2.2.2.2.2.2.2.2.2.2.2.2.2.2.2.2.2.2.2.2.2.2.2.2.2.2.2.2.2.2.2.2.2.2.2.2.2.2.2.2.2.2.2.2.2.2.2.2.2.2.2.2.2.2.1
set_option maxHeartbeats 400000
section PartBase
open MeasureTheory ComplexConjugate Finset
noncomputable section

def Dom {α : Type*} [MeasurableSpace α] (w : α → ℝ) (f : α → ℂ) : Prop :=
  Measurable f ∧ ∃ C, 0 ≤ C ∧ ∀ x, ‖f x‖ ≤ C * w x

namespace Dom
variable {α β : Type*} [MeasurableSpace α] [MeasurableSpace β] {w w' : α → ℝ} {f g : α → ℂ}
lemma zero : Dom w (fun _ => 0) := ⟨measurable_const, 0, le_rfl, by simp⟩
lemma add (hf : Dom w f) (hg : Dom w g) : Dom w (fun x => f x + g x) := …  -- left out, as it's much like another proof
lemma mul (hf : Dom w f) (hg : Dom w' g) : Dom (fun x => w x * w' x) (fun x => f x * g x) := …  -- left out, as it's much like another proof
lemma mono (hf : Dom w f) (h : ∀ x, w x ≤ w' x) : Dom w' f := by
  obtain ⟨a, C, c, k⟩ := hf
  --> a : Measurable f;  C : ℝ;  c : 0 ≤ C;  k : ∀ (x : α), ‖f x‖ ≤ C * w x
  exact ⟨a, C, c, fun x => (k x).trans (by gcongr; /-> x : α  ⊢ w x ≤ w' x -/ exact h x)⟩
lemma const (c : ℂ) : Dom (fun _ : α => 1) (fun _ => c) := ⟨measurable_const, ‖c‖, norm_nonneg _, by simp⟩
lemma bmul (hf : Dom (fun _ => 1) f) (hg : Dom w g) : Dom w (fun x => f x * g x) :=
  (hf.mul hg).mono (by simp)
lemma cmul (c : ℂ) (hg : Dom w g) : Dom w (fun x => c * g x) := (const c).bmul hg
lemma sub (hf : Dom w f) (hg : Dom w g) : Dom w (fun x => f x - g x) := by
  simpa [sub_eq_add_neg] using hf.add (hg.cmul (-1))
lemma cj (hf : Dom w f) : Dom w (fun x => conj (f x)) :=
  ⟨Complex.continuous_conj.measurable.comp hf.1, by simpa using hf.2⟩
lemma comp (hf : Dom w f) {k : β → α} (hk : Measurable k) : Dom (fun x => w (k x)) (fun x => f (k x)) := by
  obtain ⟨a, C, c, h⟩ := hf
  exact ⟨a.comp hk, C, c, fun x => h _⟩
lemma sum {ι : Type*} (s : Finset ι) {f : ι → α → ℂ} (h : ∀ i ∈ s, Dom w (f i)) :
    Dom w (fun x => ∑ i ∈ s, f i x) := by
  classical
  induction s using Finset.induction_on with
  --> h : ∀ i ∈ ∅, Dom w (f i)  ⊢ Dom w fun x => ∑ i ∈ ∅, f i x
  | empty => simpa using zero
  | insert a s ha ih =>
    --> a : ι;  ha : a ∉ s;  ih : (∀ i ∈ s, Dom w (f i)) → Dom w fun x => ∑ i ∈ s, f i x
    --> h : ∀ i ∈ insert a s, Dom w (f i)  ⊢ Dom w fun x => ∑ i ∈ insert a s, f i x
    simp only [sum_insert ha]
    --> ⊢ Dom w fun x => f a x + ∑ i ∈ s, f i x
    exact (h a (by simp)).add (ih fun i hi => h i (by simp [hi]))
lemma int {μ : Measure α} (hf : Dom w f) (hw : Integrable w μ) : Integrable f μ := by
  obtain ⟨a, C, c, h⟩ := hf
  exact (hw.const_mul C).mono' a.aestronglyMeasurable (ae_of_all _ h)
lemma integral {μ : Measure α} [SFinite μ] {v : β → ℝ} {F : α × β → ℂ}
    (hF : Dom (fun p => w p.1 * v p.2) F) (hw : Integrable w μ) (h0 : ∀ x, 0 ≤ w x) :
    Dom v (fun y => ∫ x, F (x, y) ∂μ) := by
  obtain ⟨a, C, c, h⟩ := hF
  --> a : Measurable F;  C : ℝ;  c : 0 ≤ C;  h : ∀ (x : α × β), ‖F x‖ ≤ C * (fun p => w p.1 * v p.2) x
  refine ⟨a.stronglyMeasurable.integral_prod_left'.measurable, C * ∫ x, w x ∂μ,
    mul_nonneg c (integral_nonneg h0), fun y => ?_⟩
  --> y : β  ⊢ ‖(fun y => ∫ (x : α), F (x, y) ∂μ) y‖ ≤ (C * ∫ (x : α), w x ∂μ) * v y
  refine (norm_integral_le_of_norm_le ((hw.mul_const (v y)).const_mul C) (ae_of_all _ fun x => h (x, y))).trans ?_
  --> ⊢ ∫ (x : α), C * (w x * v y) ∂μ ≤ (C * ∫ (x : α), w x ∂μ) * v y
  rw [integral_const_mul, integral_mul_const, mul_assoc]
end Dom

/-- bounded measurable real functions -/
def Bd {α : Type*} [MeasurableSpace α] (f : α → ℝ) : Prop := Dom (fun _ => 1) (fun x => (f x : ℂ))
namespace Bd
variable {α β : Type*} [MeasurableSpace α] [MeasurableSpace β] {f g : α → ℝ}
lemma mk (h : Measurable f) (C : ℝ) (k : ∀ x, |f x| ≤ C) : Bd f :=
  ⟨by fun_prop, |C|, abs_nonneg _, fun x => by simpa using (k x).trans (le_abs_self C)⟩
lemma meas (h : Bd f) : Measurable f := Complex.measurable_re.comp h.1
lemma bound (h : Bd f) : ∃ C, ∀ x, |f x| ≤ C := by
  obtain ⟨_, C, _, h⟩ := h; /-> left✝¹ : Measurable fun x => ↑(f x);  C : ℝ;  left✝ : 0 ≤ C;  h : ∀ (x : α), ‖(fun x => ↑(f x)) x‖ ≤ C * (fun x => 1) x -/ exact ⟨C, by simpa using h⟩
lemma const (c : ℝ) : Bd (fun _ : α => c) := Dom.const _
lemma add (hf : Bd f) (hg : Bd g) : Bd (fun x => f x + g x) := by
  simpa [Bd] using Dom.add hf hg
lemma sub (hf : Bd f) (hg : Bd g) : Bd (fun x => f x - g x) := by
  simpa [Bd] using Dom.sub hf hg
lemma mul (hf : Bd f) (hg : Bd g) : Bd (fun x => f x * g x) := by
  simpa [Bd] using Dom.bmul hf hg
lemma cmul (c : ℝ) (hg : Bd g) : Bd (fun x => c * g x) := (const c).mul hg
lemma comp (hf : Bd f) {k : β → α} (hk : Measurable k) : Bd (fun x => f (k x)) := Dom.comp hf hk
lemma sum {ι : Type*} (s : Finset ι) {f : ι → α → ℝ} (h : ∀ i ∈ s, Bd (f i)) :
    Bd (fun x => ∑ i ∈ s, f i x) := by
  simpa [Bd] using Dom.sum s h
lemma imul {μ : Measure α} (hf : Bd f) (hg : Integrable g μ) : Integrable (fun x => f x * g x) μ := by
  obtain ⟨C, h⟩ := hf.bound
  --> C : ℝ;  h : ∀ (x : α), |f x| ≤ C
  exact hg.bdd_mul hf.meas.aestronglyMeasurable (ae_of_all _ h)
end Bd

def env (x : Space) : ℝ := (1 + ‖x‖) ^ (-4 : ℝ)
lemma env_pos (x : Space) : 0 < env x := by unfold env; positivity
lemma env_le (x : Space) : env x ≤ 1 :=
  Real.rpow_le_one_of_one_le_of_nonpos (by simp) (by norm_num)
lemma env_int : Integrable env := integrable_one_add_norm (by simp; norm_num)

def orbSub : Submodule ℂ (Space → ℂ) where
  carrier := {f | Dom env f}
  add_mem' := Dom.add
  zero_mem' := Dom.zero
  smul_mem' c _ h := Dom.cmul c h

def Orb : Type := orbSub
instance : AddCommGroup Orb := inferInstanceAs (AddCommGroup orbSub)
instance : Module ℂ Orb := inferInstanceAs (Module ℂ orbSub)
@[coe] def Orb.f (u : Orb) : Space → ℂ := u.1
instance : CoeFun Orb (fun _ => Space → ℂ) := ⟨Orb.f⟩
namespace Orb
lemma dom (u : Orb) : Dom env u := u.2
lemma bd (u : Orb) : Dom (fun _ => 1) u := u.dom.mono env_le
@[ext] lemma ext {u v : Orb} (h : ∀ x, u x = v x) : u = v := Subtype.ext (funext h)
def mk (f : Space → ℂ) (h : Dom env f) : Orb := ⟨f, h⟩
@[simp] lemma mk_apply (f h x) : mk f h x = f x := rfl
open Classical in
def of (f : Space → ℂ) : Orb := if h : Dom env f then mk f h else 0
lemma of_apply {f : Space → ℂ} (h : Dom env f) (x : Space) : of f x = f x := by
  unfold of; rw [dif_pos h]; /-> ⊢ ↑(mk f h) x = f x -/ rfl
@[simp] lemma add_apply (u v : Orb) (x) : (u + v) x = u x + v x := rfl
@[simp] lemma sub_apply (u v : Orb) (x) : (u - v) x = u x - v x := rfl
@[simp] lemma neg_apply (u : Orb) (x) : (-u) x = -u x := rfl
@[simp] lemma zero_apply (x) : (0 : Orb) x = 0 := rfl
@[simp] lemma smul_apply (c : ℂ) (u : Orb) (x) : (c • u) x = c * u x := rfl
@[simp] lemma rsmul_apply (c : ℝ) (u : Orb) (x) : (c • u) x = c * u x := rfl
@[simp] lemma sum_apply {ι : Type*} (s : Finset ι) (u : ι → Orb) (x) :
    (∑ i ∈ s, u i) x = ∑ i ∈ s, u i x := by
  classical
  induction s using Finset.induction_on <;> simp [*]
lemma int (u v : Orb) : Integrable (fun x => conj (u x) * v x) := (u.bd.cj.bmul v.dom).int env_int
@[reducible] def core : PreInnerProductSpace.Core ℂ Orb where
  inner u v := ∫ x, conj (u x) * v x
  conj_inner_symm u v := by rw [← integral_conj]; /-> ⊢ ∫ (x : Space), (starRingEnd ℂ) ((starRingEnd ℂ) (↑v x) * ↑u x) = ∫ (x : Space), (starRingEnd ℂ) (↑u x) * ↑v x -/ simp [mul_comm]
  re_inner_nonneg u := by
    --> ⊢ 0 ≤ RCLike.re (∫ (x : Space), (starRingEnd ℂ) (↑u x) * ↑u x)
    rw [← integral_re (int u u)]
    --> ⊢ 0 ≤ ∫ (x : Space), RCLike.re ((starRingEnd ℂ) (↑u x) * ↑u x)
    exact integral_nonneg fun x => by simp; /-> x : Space  ⊢ 0 ≤ (↑u x).re * (↑u x).re + (↑u x).im * (↑u x).im -/ nlinarith
  add_left u v w := by simp only [add_apply, map_add, add_mul]; /-> ⊢ ∫ (x : Space), (starRingEnd ℂ) (↑u x) * ↑w x + (starRingEnd ℂ) (↑v x) * ↑w x = (∫ (x : Space), (starRingEnd ℂ) (↑u x) * ↑w x) + ∫ (x : Space), (starRingEnd ℂ) (↑v x) * ↑w x -/ exact integral_add (int _ _) (int _ _)
  smul_left u v c := by simp only [smul_apply, map_mul, mul_assoc, integral_const_mul]
instance : SeminormedAddCommGroup Orb := InnerProductSpace.Core.toSeminormedAddCommGroup (c := core)
instance : InnerProductSpace ℂ Orb := InnerProductSpace.ofCore core
instance : InnerProductSpace ℝ Orb := InnerProductSpace.rclikeToReal ℂ Orb
lemma inner_def (u v : Orb) : inner ℂ u v = ∫ x, conj (u x) * v x := rfl
lemma rinner (u v : Orb) : inner ℝ u v = (inner ℂ u v).re := rfl
lemma int2 (u : Orb) : Integrable (fun x => ‖u x‖ ^ 2) := by
  simpa [sq] using (int u u).norm
lemma norm_sq (u : Orb) : ‖u‖ ^ 2 = ∫ x, ‖u x‖ ^ 2 := by
  rw [← real_inner_self_eq_norm_sq, rinner, inner_def]
  --> ⊢ (∫ (x : Space), (starRingEnd ℂ) (↑u x) * ↑u x).re = ∫ (x : Space), ‖↑u x‖ ^ 2
  simp only [Complex.conj_mul']; /-> ⊢ (∫ (x : Space), ↑‖↑u x‖ ^ 2).re = ∫ (x : Space), ‖↑u x‖ ^ 2 -/ norm_cast
def mul (f : Space → ℂ) (u : Orb) : Orb := of fun x => f x * u x
lemma mul_apply {f : Space → ℂ} (h : Dom (fun _ => 1) f) (u : Orb) (x) : mul f u x = f x * u x :=
  of_apply (h.bmul u.dom) x
end Orb
end
end PartBase
section PartFock
open MeasureTheory ComplexConjugate Finset
noncomputable section

abbrev XX := Fin 2 × Space
abbrev Cf (n : ℕ) := Fin n → Space
def envN {n : ℕ} (x : Cf n) : ℝ := ∏ i, env (x i)
lemma envN_pos {n} (x : Cf n) : 0 < envN x := prod_pos fun _ _ => env_pos _
lemma envN_le {n} (x : Cf n) : envN x ≤ 1 := prod_le_one (fun _ _ => (env_pos _).le) fun _ _ => env_le _
lemma envN_int {n} : Integrable (envN (n := n)) := Integrable.fintype_prod (f := fun _ => env) fun _ => env_int
def lst {n : ℕ} (s : Fin n → Fin 2) (x : Cf n) : List XX := List.ofFn fun i => (s i, x i)
lemma lst_succ {n} (s : Fin (n + 1) → Fin 2) (x : Cf (n + 1)) :
    lst s x = (s 0, x 0) :: lst (Fin.tail s) (Fin.tail x) := by simp [lst, List.ofFn_succ, Fin.tail]
@[simp] lemma lst_cons {n} (σ) (s : Fin n → Fin 2) (y) (x : Cf n) :
    lst (Fin.cons σ s) (Fin.cons y x) = (σ, y) :: lst s x := by simp [lst_succ]
@[simp] lemma lst_zero (s : Fin 0 → Fin 2) (x : Cf 0) : lst s x = [] := rfl
@[simp] lemma lst_len {n} (s : Fin n → Fin 2) (x : Cf n) : (lst s x).length = n := by simp [lst]
lemma meas_cons {n} : Measurable (fun p : Space × Cf n => (Fin.cons p.1 p.2 : Cf (n + 1))) := by
  refine measurable_pi_iff.2 fun i => ?_
  refine Fin.cases ?_ (fun j => ?_) i <;> simp <;> fun_prop
lemma cons_mp {n} : ∃ e : Space × Cf n ≃ᵐ Cf (n + 1), MeasurePreserving e ∧ ∀ p, e p = Fin.cons p.1 p.2 :=
  ⟨(MeasurableEquiv.piFinSuccAbove (fun _ => Space) 0).symm,
    (volume_preserving_piFinSuccAbove (fun _ => Space) 0).symm _, fun p => by simp [Fin.consEquiv]⟩
lemma int_cons {E : Type*} [NormedAddCommGroup E] [NormedSpace ℝ E] {n} (F : Cf (n + 1) → E) :
    ∫ x, F x = ∫ p : Space × Cf n, F (Fin.cons p.1 p.2) := by
  obtain ⟨e, h, k⟩ := cons_mp (n := n)
  --> e : Space × Cf n ≃ᵐ Cf (n + 1);  h : MeasurePreserving (⇑e) volume volume
  --> k : ∀ (p : Space × Cf n), e p = Fin.cons p.1 p.2
  simp only [← k]; /-> ⊢ ∫ (x : Cf (n + 1)), F x = ∫ (p : Space × Cf n), F (e p) -/ exact (h.integral_comp' F).symm
lemma integrable_cons {E : Type*} [NormedAddCommGroup E] {n} {F : Cf (n + 1) → E} :
    Integrable (fun p : Space × Cf n => F (Fin.cons p.1 p.2)) ↔ Integrable F := by
  obtain ⟨e, h, k⟩ := cons_mp (n := n)
  --> e : Space × Cf n ≃ᵐ Cf (n + 1);  h : MeasurePreserving (⇑e) volume volume
  --> k : ∀ (p : Space × Cf n), e p = Fin.cons p.1 p.2
  simp only [← k]; /-> ⊢ Integrable (fun p => F (e p)) volume ↔ Integrable F volume -/ exact h.integrable_comp_emb e.measurableEmbedding
lemma sum_cons2 {E : Type*} [AddCommMonoid E] {n} (F : (Fin (n + 1) → Fin 2) → E) :
    ∑ s, F s = ∑ σ, ∑ s, F (Fin.cons σ s) := by
  rw [← (Fin.consEquiv fun _ => Fin 2).sum_comp, Fintype.sum_prod_type]; /-> ⊢ ∑ x, ∑ y, F ((Fin.consEquiv fun x => Fin 2) (x, y)) = ∑ σ, ∑ s, F (Fin.cons σ s) -/ rfl

abbrev Raw := List XX → ℂ
def Reg (n : ℕ) (Φ : Raw) : Prop := ∀ s : Fin n → Fin 2, Dom envN fun x => Φ (lst s x)
def Anti (Φ : Raw) : Prop := ∀ k x y l, Φ (k ++ x :: y :: l) = -Φ (k ++ y :: x :: l)
structure Good (Φ : Raw) : Prop where
  reg : ∀ n, Reg n Φ
  anti : Anti Φ
  fin : ∃ N, ∀ l, N ≤ l.length → Φ l = 0

lemma Reg.prod {n Φ} (h : Reg (n + 1) Φ) (σ) (s : Fin n → Fin 2) :
    Dom (fun p : Space × Cf n => env p.1 * envN p.2) fun p => Φ ((σ, p.1) :: lst s p.2) := by
  simpa [envN, Fin.prod_univ_succ] using (h (Fin.cons σ s)).comp meas_cons
lemma Reg.pt {n Φ} (h : Reg (n + 1) Φ) (y : XX) : Reg n fun l => Φ (y :: l) := fun s =>
  ((h.prod y.1 s).comp (measurable_prodMk_left (x := y.2))).mono fun x =>
    mul_le_of_le_one_left (envN_pos _).le (env_le _)
lemma Anti.pt {Φ} (h : Anti Φ) (y : XX) : Anti fun l => Φ (y :: l) := fun k => h (y :: k)

def goodSub : Submodule ℂ Raw where
  carrier := {f | Good f}
  add_mem' := fun {a b} ⟨r, s, N, h⟩ ⟨r', s', N', h'⟩ => ⟨fun n t => (r n t).add (r' n t),
    fun k x y l => by simp only [Pi.add_apply]; rw [s, s']; /-> ⊢ -a (k ++ y :: x :: l) + -b (k ++ y :: x :: l) = -(a (k ++ y :: x :: l) + b (k ++ y :: x :: l)) -/ ring,
    N + N', fun l hl => by simp [h l (by omega), h' l (by omega)]⟩
  zero_mem' := ⟨fun _ _ => Dom.zero, by simp [Anti], 0, by simp⟩
  smul_mem' := fun c a ⟨r, s, N, h⟩ => ⟨fun n t => (r n t).cmul c,
    fun k x y l => by simp only [Pi.smul_apply]; rw [s]; simp, N, fun l hl => by simp [h l hl]⟩

def FS : Type := goodSub
instance : AddCommGroup FS := inferInstanceAs (AddCommGroup goodSub)
instance : Module ℂ FS := inferInstanceAs (Module ℂ goodSub)
@[coe] def FS.f (u : FS) : Raw := u.1
instance : CoeFun FS (fun _ => List XX → ℂ) := ⟨FS.f⟩
namespace FS
lemma good (u : FS) : Good u := u.2
@[ext] lemma ext {u v : FS} (h : ∀ x, u x = v x) : u = v := Subtype.ext (funext h)
def mk (f : Raw) (h : Good f) : FS := ⟨f, h⟩
@[simp] lemma mk_apply (f h x) : mk f h x = f x := rfl
@[simp] lemma add_apply (u v : FS) (x) : (u + v) x = u x + v x := rfl
@[simp] lemma sub_apply (u v : FS) (x) : (u - v) x = u x - v x := rfl
@[simp] lemma neg_apply (u : FS) (x) : (-u) x = -u x := rfl
@[simp] lemma zero_apply (x) : (0 : FS) x = 0 := rfl
@[simp] lemma smul_apply (c : ℂ) (u : FS) (x) : (c • u) x = c * u x := rfl
@[simp] lemma rsmul_apply (c : ℝ) (u : FS) (x) : (c • u) x = c * u x := rfl
@[simp] lemma sum_apply {ι : Type*} (s : Finset ι) (u : ι → FS) (x) :
    (∑ i ∈ s, u i) x = ∑ i ∈ s, u i x := by
  classical
  induction s using Finset.induction_on <;> simp [*]
lemma int (u v : FS) {n} (s : Fin n → Fin 2) : Integrable fun x => conj (u (lst s x)) * v (lst s x) :=
  (((u.good.reg n s).mono envN_le).cj.bmul (v.good.reg n s)).int envN_int
def I (n : ℕ) (u v : FS) : ℂ := (n.factorial : ℂ)⁻¹ * ∑ s : Fin n → Fin 2, ∫ x, conj (u (lst s x)) * v (lst s x)
def Top (u : FS) (N : ℕ) : Prop := ∀ l, N ≤ l.length → u l = 0
lemma I_zero {u : FS} {N} (h : Top u N) (v) : ∀ n ∉ range N, I n u v = 0 := fun n hn => by
  --> ⊢ I n u v = 0
  have : ∀ (s : Fin n → Fin 2) x, u (lst s x) = 0 := fun s x => h _ (by simpa using hn)
  simp [I, this]
lemma summ (u v : FS) : Summable fun n => I n u v := by
  obtain ⟨N, h⟩ := u.good.fin
  --> N : ℕ;  h : ∀ (l : List XX), N ≤ l.length → ↑u l = 0
  exact summable_of_ne_finset_zero (I_zero h v)
lemma I_self (n) (u : FS) : I n u u = (((n.factorial : ℝ)⁻¹ * ∑ s : Fin n → Fin 2, ∫ x, ‖u (lst s x)‖ ^ 2 : ℝ) : ℂ) := by
  simp only [I, Complex.conj_mul']; push_cast; congr 2; ext s; /-> s : Fin n → Fin 2  ⊢ ∫ (x : Cf n), ↑‖↑u (lst s x)‖ ^ 2 = ↑(∫ (x : Cf n), ‖↑u (lst s x)‖ ^ 2) -/ norm_cast
@[reducible] def core : PreInnerProductSpace.Core ℂ FS where
  inner u v := ∑' n, I n u v
  conj_inner_symm u v := by simp [Complex.conj_tsum, I, ← integral_conj, mul_comm]
  re_inner_nonneg u := by
    --> ⊢ 0 ≤ RCLike.re (∑' (n : ℕ), I n u u)
    simp only [I_self, ← Complex.ofReal_tsum]
    --> ⊢ 0 ≤ RCLike.re ↑(∑' (a : ℕ), (↑a.factorial)⁻¹ * ∑ s, ∫ (x : Cf a), ‖↑u (lst s x)‖ ^ 2)
    exact tsum_nonneg fun n => by positivity
  add_left u v w := by
    --> ⊢ ∑' (n : ℕ), I n (u + v) w = ∑' (n : ℕ), I n u w + ∑' (n : ℕ), I n v w
    rw [← (summ _ _).tsum_add (summ _ _)]; congr 1; ext n
    --> n : ℕ  ⊢ I n (u + v) w = I n u w + I n v w
    simp only [I, add_apply, map_add, add_mul, integral_add (int _ _ _) (int _ _ _), sum_add_distrib, mul_add]
  smul_left u v c := by
    --> ⊢ ∑' (n : ℕ), I n (c • u) v = (starRingEnd ℂ) c * ∑' (n : ℕ), I n u v
    rw [← tsum_mul_left]; congr 1; ext n
    --> n : ℕ  ⊢ I n (c • u) v = (starRingEnd ℂ) c * I n u v
    simp only [I, smul_apply, map_mul, mul_assoc, integral_const_mul, ← mul_sum]; /-> ⊢ (↑n.factorial)⁻¹ * ((starRingEnd ℂ) c * ∑ i, ∫ (a : Cf n), (starRingEnd ℂ) (↑u (lst i a)) * ↑v (lst i a)) = (starRingEnd ℂ) c * ((↑n.factorial)⁻¹ * ∑ s, ∫ (x : Cf n), (starRingEnd ℂ) (↑u (lst s x)) * ↑v (lst s x)) -/ ring
instance : SeminormedAddCommGroup FS := InnerProductSpace.Core.toSeminormedAddCommGroup (c := core)
instance : InnerProductSpace ℂ FS := InnerProductSpace.ofCore core
instance : InnerProductSpace ℝ FS := InnerProductSpace.rclikeToReal ℂ FS
lemma inner_def (u v : FS) : inner ℂ u v = ∑' n, I n u v := rfl
lemma rinner (u v : FS) : inner ℝ u v = (inner ℂ u v).re := rfl
lemma inner_top {u : FS} {N} (h : Top u N) (v) : inner ℂ u v = ∑ n ∈ range N, I n u v :=
  tsum_eq_sum (I_zero h v)
end FS
open FS

def pt (σ : Fin 2) (x : Space) : FS →ₗ[ℂ] FS where
  toFun u := FS.mk (fun l => u ((σ, x) :: l)) ⟨fun n => (u.good.reg _).pt _, u.good.anti.pt _,
    u.good.fin.imp fun N h l hl => h _ (by simp; /-> ⊢ N ≤ l.length + 1 -/ omega)⟩
  map_add' _ _ := rfl
  map_smul' _ _ := rfl
@[simp] lemma pt_apply (σ x) (u : FS) (l) : pt σ x u l = u ((σ, x) :: l) := rfl
lemma FS.Top.pt {u : FS} {N} (h : Top u N) (σ x) : Top (pt σ x u) N := fun l hl => h _ (by simp; omega)

lemma slice_dom (u : FS) (σ l) : Dom env fun x => u ((σ, x) :: l) := by
  have e : l = lst (fun i : Fin l.length => l[i].1) (fun i => l[i].2) := by simp [lst]
  have := (((u.good.reg _).prod σ (fun i : Fin l.length => l[i].1)).comp
    (measurable_prodMk_right (y := fun i => l[i].2))).mono fun x =>
    mul_le_of_le_one_right (env_pos _).le (envN_le _)
  --> this : Dom (fun x => env (x, fun i => l[i].2).1) fun x => ↑u ((σ, (x, fun i => l[i].2).1) :: lst (fun i => l[i].1) (x, fun i => l[i].2).2)
  simpa only [← e] using this
def slice (u : FS) (σ : Fin 2) (l : List XX) : Orb := Orb.mk _ (slice_dom u σ l)
@[simp] lemma slice_apply (u σ l x) : slice u σ l x = u ((σ, x) :: l) := rfl

def ann0 (σ : Fin 2) (f : Orb) (u : FS) : FS := FS.mk (fun l => inner ℂ f (slice u σ l))
  ⟨fun n s => ((f.bd.cj.comp measurable_fst).bmul ((u.good.reg _).prod σ s)).integral env_int fun _ => (env_pos _).le,
   fun k x y l => by
    --> ⊢ inner ℂ f (_root_.slice u σ (k ++ x :: y :: l)) = -inner ℂ f (_root_.slice u σ (k ++ y :: x :: l))
    rw [← inner_neg_right]; /-> ⊢ inner ℂ f (_root_.slice u σ (k ++ x :: y :: l)) = inner ℂ f (-_root_.slice u σ (k ++ y :: x :: l)) -/ exact congrArg _ (Orb.ext fun z => u.good.anti (_ :: k) _ _ _),
   u.good.fin.imp fun N h l hl => by
    --> ⊢ inner ℂ f (_root_.slice u σ l) = 0
    rw [show slice u σ l = 0 from Orb.ext fun x => h _ (by simp; omega)]; /-> ⊢ inner ℂ f 0 = 0 -/ simp⟩
def ann (σ : Fin 2) : Orb →ₗ⋆[ℂ] FS →ₗ[ℂ] FS := LinearMap.mk₂'ₛₗ _ _ (ann0 σ)
  (fun f g u => FS.ext fun l => inner_add_left _ _ _) (fun c f u => FS.ext fun l => inner_smul_left _ _ _)
  (fun f u v => FS.ext fun l => inner_add_right f (slice u σ l) (slice v σ l))
  (fun c f u => FS.ext fun l => inner_smul_right f (slice u σ l) c)
lemma ann_slice (σ f u l) : ann σ f u l = inner ℂ f (slice u σ l) := rfl
lemma ann_apply (σ f u l) : ann σ f u l = ∫ x, conj (f x) * u ((σ, x) :: l) := rfl

def cr (f : XX → ℂ) : Raw → Raw
  | _, [] => 0
  | Φ, x :: l => f x * Φ l - cr f (fun k => Φ (x :: k)) l
lemma cr_lin (f) (a b : ℂ) (Φ Ψ : Raw) (l) : cr f (fun k => a * Φ k + b * Ψ k) l = a * cr f Φ l + b * cr f Ψ l := by
  induction l generalizing Φ Ψ with
  --> ⊢ cr f (fun k => a * Φ k + b * Ψ k) [] = a * cr f Φ [] + b * cr f Ψ []
  | nil => simp [cr]
  --> x : XX;  ih : ∀ (Φ Ψ : Raw), cr f (fun k => a * Φ k + b * Ψ k) l = a * cr f Φ l + b * cr f Ψ l
  --> ⊢ cr f (fun k => a * Φ k + b * Ψ k) (x :: l) = a * cr f Φ (x :: l) + b * cr f Ψ (x :: l)
  | cons x l ih => simp only [cr, ih]; /-> ⊢ f x * (a * Φ l + b * Ψ l) - (a * cr f (fun k => Φ (x :: k)) l + b * cr f (fun k => Ψ (x :: k)) l) = a * (f x * Φ l - cr f (fun k => Φ (x :: k)) l) + b * (f x * Ψ l - cr f (fun k => Ψ (x :: k)) l) -/ ring
lemma cr_ofFn (f) (Φ : Raw) {n} (x : Fin (n + 1) → XX) :
    cr f Φ (List.ofFn x) = ∑ i : Fin (n + 1), (-1) ^ i.val * (f (x i) * Φ (List.ofFn fun j => x (i.succAbove j))) := by
  induction n generalizing Φ with
  --> x : Fin (0 + 1) → XX
  | zero => simp [cr]
  | succ n ih =>
    --> ih : ∀ (Φ : Raw) (x : Fin (n + 1) → XX), cr f Φ (List.ofFn x) = ∑ i, (-1) ^ ↑i * (f (x i) * Φ (List.ofFn fun j => x (i.succAbove j)))
    --> x : Fin (n + 1 + 1) → XX
    rw [List.ofFn_succ, cr, ih, Fin.sum_univ_succ (n := n + 1), sub_eq_add_neg, ← sum_neg_distrib]
    --> ⊢ f (x 0) * Φ (List.ofFn fun i => x i.succ) + ∑ x_1, -((-1) ^ ↑x_1 * (f (x x_1.succ) * Φ (x 0 :: List.ofFn fun j => x (x_1.succAbove j).succ))) = (-1) ^ ↑0 * (f (x 0) * Φ (List.ofFn fun j => x (Fin.succAbove 0 j))) + ∑ i, (-1) ^ ↑i.succ * (f (x i.succ) * Φ (List.ofFn fun j => x (i.succ.succAbove j)))
    congr 1
    --> ⊢ f (x 0) * Φ (List.ofFn fun i => x i.succ) = (-1) ^ ↑0 * (f (x 0) * Φ (List.ofFn fun j => x (Fin.succAbove 0 j)))
    · simp
    --> ⊢ ∑ x_1, -((-1) ^ ↑x_1 * (f (x x_1.succ) * Φ (x 0 :: List.ofFn fun j => x (x_1.succAbove j).succ))) = ∑ i, (-1) ^ ↑i.succ * (f (x i.succ) * Φ (List.ofFn fun j => x (i.succ.succAbove j)))
    · refine sum_congr rfl fun i _ => ?_
      --> i : Fin (n + 1);  x✝ : i ∈ univ
      --> ⊢ -((-1) ^ ↑i * (f (x i.succ) * Φ (x 0 :: List.ofFn fun j => x (i.succAbove j).succ))) = …
      simp [List.ofFn_succ, pow_succ]
lemma cr_anti (f) {Φ : Raw} (h : Anti Φ) : Anti (cr f Φ) := by
  intro k
  --> k : List XX  ⊢ ∀ (x y : XX) (l : List XX), cr f Φ (k ++ x :: y :: l) = -cr f Φ (k ++ y :: x :: l)
  induction k generalizing Φ with
  | nil =>
    --> ⊢ ∀ (x y : XX) (l : List XX), cr f Φ ([] ++ x :: y :: l) = -cr f Φ ([] ++ y :: x :: l)
    intro x y l
    --> x y : XX;  l : List XX
    have e : (fun k => Φ (x :: y :: k)) = fun k => -1 * Φ (y :: x :: k) + 0 * Φ k := by
      ext k; /-> ⊢ Φ (x :: y :: k) = -1 * Φ (y :: x :: k) + 0 * Φ k -/ simpa using h [] x y k
    simp only [List.nil_append, cr]; rw [e, cr_lin]; /-> ⊢ f x * Φ (y :: l) - (f y * Φ (x :: l) - (-1 * cr f (fun k => Φ (y :: x :: k)) l + 0 * cr f Φ l)) = -(f y * Φ (x :: l) - (f x * Φ (y :: l) - cr f (fun k => Φ (y :: x :: k)) l)) -/ ring
  --> z : XX
  --> ih : ∀ {Φ : Raw}, Anti Φ → ∀ (x y : XX) (l : List XX), cr f Φ (k ++ x :: y :: l) = -cr f Φ (k ++ y :: x :: l)
  --> ⊢ ∀ (x y : XX) (l : List XX), cr f Φ (z :: k ++ x :: y :: l) = -cr f Φ (z :: k ++ y :: x :: l)
  | cons z k ih => intro x y l; simp only [List.cons_append, cr]; rw [h, ih (h.pt z)]; /-> x y : XX;  l : List XX  ⊢ f z * -Φ (k ++ y :: x :: l) - -cr f (fun l => Φ (z :: l)) (k ++ y :: x :: l) = -(f z * Φ (k ++ y :: x :: l) - cr f (fun k => Φ (z :: k)) (k ++ y :: x :: l)) -/ ring
lemma cr_fin (f) (Φ : Raw) (l : List XX) (h : ∀ k, k.length + 1 = l.length → Φ k = 0) : cr f Φ l = 0 := by
  induction l generalizing Φ with
  --> h : ∀ (k : List XX), k.length + 1 = [].length → Φ k = 0  ⊢ cr f Φ [] = 0
  | nil => rfl
  --> x : XX;  ih : ∀ (Φ : Raw), (∀ (k : List XX), k.length + 1 = l.length → Φ k = 0) → cr f Φ l = 0
  --> h : ∀ (k : List XX), k.length + 1 = (x :: l).length → Φ k = 0  ⊢ cr f Φ (x :: l) = 0
  | cons x l ih => rw [cr, h l rfl, ih _ fun k hk => h _ (by simpa using hk)]; /-> ⊢ f x * 0 - 0 = 0 -/ simp
def spo (σ : Fin 2) (f : Orb) (x : XX) : ℂ := (if x.1 = σ then 1 else 0) * f x.2
lemma cr_good (σ f) (u : FS) : Good (cr (spo σ f) u) := by
  refine ⟨fun n s => ?_, cr_anti _ u.good.anti, ?_⟩
  --> n : ℕ;  s : Fin n → Fin 2  ⊢ Dom envN fun x => cr (spo σ f) (↑u) (lst s x)
  · cases n with
    --> s : Fin 0 → Fin 2
    | zero => exact Dom.zero
    | succ n =>
      --> s : Fin (n + 1) → Fin 2
      simp only [lst, cr_ofFn]
      --> ⊢ Dom envN fun x => ∑ i, (-1) ^ ↑i * (spo σ f (s i, x i) * ↑u (List.ofFn fun j => (s (i.succAbove j), x (i.succAbove j))))
      refine Dom.sum _ fun i _ => Dom.cmul _ ?_
      --> i : Fin (n + 1);  x✝ : i ∈ univ
      --> ⊢ Dom envN fun x => spo σ f (s i, x i) * ↑u (List.ofFn fun j => (s (i.succAbove j), x (i.succAbove j)))
      have h1 : Dom (fun x : Cf (n + 1) => env (x i)) fun x => spo σ f (s i, x i) :=
        Dom.cmul (if s i = σ then 1 else 0) (f.dom.comp (k := fun x : Cf (n + 1) => x i) (by fun_prop))
      have h2 := Dom.comp (u.good.reg n fun j => s (i.succAbove j))
        (k := fun (x : Cf (n + 1)) j => x (i.succAbove j)) (by fun_prop)
      --> h2 : Dom (fun x => envN fun j => x (i.succAbove j)) fun x => ↑u (lst (fun j => s (i.succAbove j)) fun j => x (i.succAbove j))
      simp only [lst] at h2
      --> h2 : Dom … fun x => ↑u (List.ofFn fun i_1 => (s (i.succAbove i_1), x (i.succAbove i_1)))
      refine (h1.mul h2).mono fun x => ?_
      --> x : Cf (n + 1)  ⊢ (env (x i) * envN fun j => x (i.succAbove j)) ≤ envN x
      simp [envN, Fin.prod_univ_succAbove _ i]
  --> ⊢ ∃ N, ∀ (l : List XX), N ≤ l.length → cr (spo σ f) (↑u) l = 0
  · obtain ⟨N, h⟩ := u.good.fin
    --> N : ℕ;  h : ∀ (l : List XX), N ≤ l.length → ↑u l = 0
    exact ⟨N + 1, fun l hl => cr_fin _ _ _ fun k hk => h _ (by omega)⟩
def cre0 (σ : Fin 2) (f : Orb) (u : FS) : FS := FS.mk _ (cr_good σ f u)
lemma cre0_nil (σ f u) : cre0 σ f u [] = 0 := rfl
lemma cre0_cons (σ f u x l) : cre0 σ f u (x :: l) = spo σ f x * u l - cre0 σ f (pt x.1 x.2 u) l := rfl
def cre (σ : Fin 2) : Orb →ₗ[ℂ] FS →ₗ[ℂ] FS := LinearMap.mk₂ ℂ (cre0 σ)
  (fun f g u => FS.ext fun l => by
    --> ⊢ ↑(cre0 σ (f + g) u) l = ↑(cre0 σ f u + cre0 σ g u) l
    induction l generalizing u <;> simp [cre0_nil, cre0_cons, spo, -ite_mul, *]; ring)
  (fun c f u => FS.ext fun l => by
    --> ⊢ ↑(cre0 σ (c • f) u) l = ↑(c • cre0 σ f u) l
    induction l generalizing u <;> simp [cre0_nil, cre0_cons, spo, -ite_mul, *]; /-> head✝ : XX;  tail_ih✝ : ∀ (u : FS), ↑(cre0 σ (c • f) u) tail✝ = ↑(c • cre0 σ f u) tail✝  ⊢ (if head✝.1 = σ then 1 else 0) * (c * ↑f head✝.2) * ↑u tail✝ - c * ↑(cre0 σ f ((pt head✝.1 head✝.2) u)) tail✝ = c * ((if head✝.1 = σ then 1 else 0) * ↑f head✝.2 * ↑u tail✝ - ↑(cre0 σ f ((pt head✝.1 head✝.2) u)) tail✝) -/ ring)
  (fun f u v => FS.ext fun l => by
    --> ⊢ ↑(cre0 σ f (u + v)) l = ↑(cre0 σ f u + cre0 σ f v) l
    induction l generalizing u v <;> simp [cre0_nil, cre0_cons, *]; /-> head✝ : XX;  tail_ih✝ : ∀ (u v : FS), ↑(cre0 σ f (u + v)) tail✝ = ↑(cre0 σ f u + cre0 σ f v) tail✝  ⊢ spo σ f head✝ * (↑u tail✝ + ↑v tail✝) - (↑(cre0 σ f ((pt head✝.1 head✝.2) u)) tail✝ + ↑(cre0 σ f ((pt head✝.1 head✝.2) v)) tail✝) = spo σ f head✝ * ↑u tail✝ - ↑(cre0 σ f ((pt head✝.1 head✝.2) u)) tail✝ + (spo σ f head✝ * ↑v tail✝ - ↑(cre0 σ f ((pt head✝.1 head✝.2) v)) tail✝) -/ ring)
  (fun c f u => FS.ext fun l => by
    --> ⊢ ↑(cre0 σ f (c • u)) l = ↑(c • cre0 σ f u) l
    induction l generalizing u <;> simp [cre0_nil, cre0_cons, *]; /-> head✝ : XX;  tail_ih✝ : ∀ (u : FS), ↑(cre0 σ f (c • u)) tail✝ = ↑(c • cre0 σ f u) tail✝  ⊢ spo σ f head✝ * (c * ↑u tail✝) - c * ↑(cre0 σ f ((pt head✝.1 head✝.2) u)) tail✝ = c * (spo σ f head✝ * ↑u tail✝ - ↑(cre0 σ f ((pt head✝.1 head✝.2) u)) tail✝) -/ ring)
lemma cre_nil (σ f u) : cre σ f u [] = 0 := rfl
lemma cre_cons (σ f u x l) : cre σ f u (x :: l) = spo σ f x * u l - cre σ f (pt x.1 x.2 u) l := rfl

lemma pt_pt (σ x τ y u) : pt σ x (pt τ y u) = -pt τ y (pt σ x u) := FS.ext fun l => u.good.anti [] _ _ l
lemma pt_ann (σ x τ f u) : pt σ x (ann τ f u) = -ann τ f (pt σ x u) := by
  ext l; simp only [pt_apply, FS.neg_apply, ann_slice, ← inner_neg_right]
  --> l : List XX
  --> ⊢ inner ℂ f (_root_.slice u τ ((σ, x) :: l)) = inner ℂ f (-_root_.slice ((pt σ x) u) τ l)
  exact congrArg _ (Orb.ext fun z => u.good.anti [] _ _ _)
lemma ann_cre (σ τ f g u) : ann σ f (cre τ g u) = (if σ = τ then inner ℂ f g else 0) • u - cre τ g (ann σ f u) := by
  have key : ∀ (l) (u : FS), Integrable (fun x => conj (f x) * cre τ g (pt σ x u) l) ∧
      ∫ x, conj (f x) * cre τ g (pt σ x u) l = cre τ g (ann σ f u) l := by
    intro l
    --> l : List XX  ⊢ ∀ (u : FS), …
    induction l with
    --> ⊢ ∀ (u : FS), Integrable (fun x => (starRingEnd ℂ) (↑f x) * ↑(((cre τ) g) ((pt σ x) u)) []) volume ∧ ∫ (x : Space), (starRingEnd ℂ) (↑f x) * ↑(((cre τ) g) ((pt σ x) u)) [] = ↑(((cre τ) g) (((ann σ) f) u)) []
    | nil => simp [cre_nil]
    | cons y l ih =>
      --> y : XX
      --> ih : ∀ (u : FS), Integrable (fun x => (starRingEnd ℂ) (↑f x) * ↑(((cre τ) g) ((pt σ x) u)) l) volume ∧ ∫ (x : Space), (starRingEnd ℂ) (↑f x) * ↑(((cre τ) g) ((pt σ x) u)) l = ↑(((cre τ) g) (((ann σ) f) u)) l
      --> ⊢ ∀ (u : FS), Integrable (fun x => (starRingEnd ℂ) (↑f x) * ↑(((cre τ) g) ((pt σ x) u)) (y :: l)) volume ∧ ∫ (x : Space), (starRingEnd ℂ) (↑f x) * ↑(((cre τ) g) ((pt σ x) u)) (y :: l) = ↑(((cre τ) g) (((ann σ) f) u)) (y :: l)
      intro u
      have i1 := (Orb.int f (slice u σ l)).const_mul (spo τ g y)
      --> i1 : Integrable (fun x => spo τ g y * ((starRingEnd ℂ) (↑f x) * ↑(_root_.slice u σ l) x)) volume
      have e : ∀ x, conj (f x) * cre τ g (pt σ x u) (y :: l) = spo τ g y * (conj (f x) * slice u σ l x) +
          conj (f x) * cre τ g (pt σ x (pt y.1 y.2 u)) l := fun x => by
        --> x : Space
        --> ⊢ … = spo τ g y * ((starRingEnd ℂ) (↑f x) * ↑(_root_.slice u σ l) x) + (starRingEnd ℂ) (↑f x) * ↑(((cre τ) g) ((pt σ x) ((pt y.1 y.2) u))) l
        rw [cre_cons, pt_pt]; simp; /-> ⊢ (starRingEnd ℂ) (↑f x) * (spo τ g y * ↑u ((σ, x) :: l) + …) = spo τ g y * ((starRingEnd ℂ) (↑f x) * ↑u ((σ, x) :: l)) + (starRingEnd ℂ) (↑f x) * ↑(((cre τ) g) ((pt σ x) ((pt y.1 y.2) u))) l -/ ring
      simp only [e]
      --> ⊢ Integrable (fun x => spo τ g y * ((starRingEnd ℂ) (↑f x) * ↑(_root_.slice u σ l) x) + (starRingEnd ℂ) (↑f x) * ↑(((cre τ) g) ((pt σ x) ((pt y.1 y.2) u))) l) volume ∧ ∫ (x : Space), spo τ g y * ((starRingEnd ℂ) (↑f x) * ↑(_root_.slice u σ l) x) + (starRingEnd ℂ) (↑f x) * ↑(((cre τ) g) ((pt σ x) ((pt y.1 y.2) u))) l = …
      refine ⟨i1.add (ih _).1, ?_⟩
      --> ⊢ ∫ (x : Space), spo τ g y * ((starRingEnd ℂ) (↑f x) * ↑(_root_.slice u σ l) x) + (starRingEnd ℂ) (↑f x) * ↑(((cre τ) g) ((pt σ x) ((pt y.1 y.2) u))) l = ↑(((cre τ) g) (((ann σ) f) u)) (y :: l)
      rw [integral_add i1 (ih _).1, (ih _).2, cre_cons, pt_ann, integral_const_mul]; /-> ⊢ (spo τ g y * ∫ (a : Space), (starRingEnd ℂ) (↑f a) * ↑(_root_.slice u σ l) a) + ↑(((cre τ) g) (((ann σ) f) ((pt y.1 y.2) u))) l = spo τ g y * ↑(((ann σ) f) u) l - ↑(((cre τ) g) (-((ann σ) f) ((pt y.1 y.2) u))) l -/ simp [ann_apply]
  ext l
  --> l : List XX
  --> ⊢ ↑(((ann σ) f) (((cre τ) g) u)) l = ↑((if σ = τ then inner ℂ f g else 0) • u - ((cre τ) g) (((ann σ) f) u)) l
  have e : ∀ x, conj (f x) * cre τ g u ((σ, x) :: l) = (if σ = τ then u l else 0) * (conj (f x) * g x) -
      conj (f x) * cre τ g (pt σ x u) l := fun x => by
    --> x : Space
    --> ⊢ (starRingEnd ℂ) (↑f x) * ↑(((cre τ) g) u) ((σ, x) :: l) = (if σ = τ then ↑u l else 0) * ((starRingEnd ℂ) (↑f x) * ↑g x) - (starRingEnd ℂ) (↑f x) * ↑(((cre τ) g) ((pt σ x) u)) l
    rw [cre_cons, spo]; /-> ⊢ (starRingEnd ℂ) (↑f x) * ((if (σ, x).1 = τ then 1 else 0) * ↑g (σ, x).2 * ↑u l - ↑(((cre τ) g) ((pt (σ, x).1 (σ, x).2) u)) l) = … -/ split_ifs <;> ring
  simp only [ann_apply, e]
  --> ⊢ ∫ (x : Space), (if σ = τ then ↑u l else 0) * ((starRingEnd ℂ) (↑f x) * ↑g x) - (starRingEnd ℂ) (↑f x) * ↑(((cre τ) g) ((pt σ x) u)) l = …
  rw [integral_sub ((Orb.int f g).const_mul _) (key l u).1, (key l u).2, integral_const_mul]
  --> ⊢ ((if σ = τ then ↑u l else 0) * ∫ (a : Space), (starRingEnd ℂ) (↑f a) * ↑g a) - ↑(((cre τ) g) (((ann σ) f) u)) l = …
  split_ifs <;> simp [Orb.inner_def, mul_comm]

lemma I_dom (u v : FS) (n σ) (s : Fin n → Fin 2) : Dom (fun p : Space × Cf n => env p.1 * envN p.2)
    fun p => conj (u ((σ, p.1) :: lst s p.2)) * v ((σ, p.1) :: lst s p.2) :=
  (((u.good.reg _).prod σ s).mono fun p => mul_le_one₀ (env_le _) (envN_pos _).le (envN_le _)).cj.bmul
    ((v.good.reg _).prod σ s)
lemma env2_int {n} : Integrable (fun p : Space × Cf n => env p.1 * envN p.2) := env_int.mul_prod envN_int
lemma I_int (u v : FS) (n σ) : Integrable fun x => I n (pt σ x u) (pt σ x v) :=
  (integrable_finset_sum _ fun s _ => ((I_dom u v n σ s).int env2_int).integral_prod_left).const_mul _
lemma I_succ (u v : FS) (n : ℕ) : (n + 1) * I (n + 1) u v = ∑ σ, ∫ x, I n (pt σ x u) (pt σ x v) := by
  simp only [I, integral_const_mul, ← mul_sum, ← mul_assoc]
  --> ⊢ (↑n + 1) * (↑(n + 1).factorial)⁻¹ * ∑ s, ∫ (x : Cf (n + 1)), (starRingEnd ℂ) (↑u (lst s x)) * ↑v (lst s x) = (↑n.factorial)⁻¹ * ∑ i, ∫ (a : Space), ∑ s, ∫ (x : Cf n), (starRingEnd ℂ) (↑((pt i a) u) (lst s x)) * ↑((pt i a) v) (lst s x)
  congr 1
  --> ⊢ (↑n + 1) * (↑(n + 1).factorial)⁻¹ = (↑n.factorial)⁻¹
  · rw [Nat.factorial_succ]; push_cast; /-> ⊢ (↑n + 1) * ((↑n + 1) * ↑n.factorial)⁻¹ = (↑n.factorial)⁻¹ -/ field_simp
  --> ⊢ ∑ s, ∫ (x : Cf (n + 1)), (starRingEnd ℂ) (↑u (lst s x)) * ↑v (lst s x) = ∑ i, ∫ (a : Space), ∑ s, ∫ (x : Cf n), (starRingEnd ℂ) (↑((pt i a) u) (lst s x)) * ↑((pt i a) v) (lst s x)
  rw [sum_cons2]
  --> ⊢ ∑ σ, ∑ s, ∫ (x : Cf (n + 1)), (starRingEnd ℂ) (↑u (lst (Fin.cons σ s) x)) * ↑v (lst (Fin.cons σ s) x) = …
  refine sum_congr rfl fun σ _ => ?_
  --> σ : Fin 2;  x✝ : σ ∈ univ
  --> ⊢ … = ∫ (a : Space), ∑ s, ∫ (x : Cf n), (starRingEnd ℂ) (↑((pt σ a) u) (lst s x)) * ↑((pt σ a) v) (lst s x)
  simp only [pt_apply]
  --> ⊢ … = ∫ (a : Space), ∑ s, ∫ (x : Cf n), (starRingEnd ℂ) (↑u ((σ, a) :: lst s x)) * ↑v ((σ, a) :: lst s x)
  rw [integral_finset_sum _ fun s _ => ((I_dom u v n σ s).int env2_int).integral_prod_left]
  --> ⊢ … = ∑ i, ∫ (a : Space) (y : Cf n), (starRingEnd ℂ) (↑u ((σ, (a, y).1) :: lst i (a, y).2)) * ↑v ((σ, (a, y).1) :: lst i (a, y).2)
  refine sum_congr rfl fun s _ => ?_
  --> s : Fin n → Fin 2;  x✝ : s ∈ univ
  --> ⊢ … = ∫ (a : Space) (y : Cf n), (starRingEnd ℂ) (↑u ((σ, (a, y).1) :: lst s (a, y).2)) * ↑v ((σ, (a, y).1) :: lst s (a, y).2)
  rw [int_cons]; simp only [lst_cons]
  --> ⊢ ∫ (p : Space × Cf n), (starRingEnd ℂ) (↑u ((σ, p.1) :: lst s p.2)) * ↑v ((σ, p.1) :: lst s p.2) = ∫ (a : Space) (y : Cf n), (starRingEnd ℂ) (↑u ((σ, a) :: lst s y)) * ↑v ((σ, a) :: lst s y)
  exact integral_prod _ ((I_dom u v n σ s).int env2_int)
lemma I_ann (u v : FS) (n σ) (f : Orb) : Integrable (fun x => conj (f x) * I n u (pt σ x v)) ∧
    ∫ x, conj (f x) * I n u (pt σ x v) = I n u (ann σ f v) := by
  have h : ∀ s : Fin n → Fin 2, Integrable (fun p : Space × Cf n =>
      conj (u (lst s p.2)) * (conj (f p.1) * v ((σ, p.1) :: lst s p.2))) := fun s =>
    ((((u.good.reg n s).mono envN_le).cj.comp measurable_snd).bmul
      ((f.bd.cj.comp measurable_fst).bmul ((v.good.reg _).prod σ s))).int env2_int
  have e : ∀ x, conj (f x) * I n u (pt σ x v) = (n.factorial : ℂ)⁻¹ * ∑ s : Fin n → Fin 2, ∫ y,
      conj (u (lst s y)) * (conj (f x) * v ((σ, x) :: lst s y)) := fun x => by
    --> x : Space
    --> ⊢ … = (↑n.factorial)⁻¹ * ∑ s, ∫ (y : Cf n), (starRingEnd ℂ) (↑u (lst s y)) * ((starRingEnd ℂ) (↑f x) * ↑v ((σ, x) :: lst s y))
    simp only [I, mul_left_comm _ (conj (f x)), integral_const_mul, ← mul_sum, pt_apply]
  simp only [e]
  --> ⊢ Integrable (fun x => (↑n.factorial)⁻¹ * ∑ s, ∫ (y : Cf n), (starRingEnd ℂ) (↑u (lst s y)) * ((starRingEnd ℂ) (↑f x) * ↑v ((σ, x) :: lst s y))) volume ∧ ∫ (x : Space), (↑n.factorial)⁻¹ * ∑ s, ∫ (y : Cf n), (starRingEnd ℂ) (↑u (lst s y)) * ((starRingEnd ℂ) (↑f x) * ↑v ((σ, x) :: lst s y)) = I n u (((ann σ) f) v)
  refine ⟨(integrable_finset_sum _ fun s _ => (h s).integral_prod_left).const_mul _, ?_⟩
  --> ⊢ ∫ (x : Space), (↑n.factorial)⁻¹ * ∑ s, ∫ (y : Cf n), (starRingEnd ℂ) (↑u (lst s y)) * ((starRingEnd ℂ) (↑f x) * ↑v ((σ, x) :: lst s y)) = I n u (((ann σ) f) v)
  rw [integral_const_mul, integral_finset_sum _ fun s _ => (h s).integral_prod_left, I]
  --> ⊢ (↑n.factorial)⁻¹ * ∑ i, ∫ (a : Space) (y : Cf n), (starRingEnd ℂ) (↑u (lst i (a, y).2)) * ((starRingEnd ℂ) (↑f (a, y).1) * ↑v ((σ, (a, y).1) :: lst i (a, y).2)) = (↑n.factorial)⁻¹ * ∑ s, ∫ (x : Cf n), (starRingEnd ℂ) (↑u (lst s x)) * ↑(((ann σ) f) v) (lst s x)
  congr 2; ext s
  --> s : Fin n → Fin 2
  --> ⊢ ∫ (a : Space) (y : Cf n), (starRingEnd ℂ) (↑u (lst s (a, y).2)) * ((starRingEnd ℂ) (↑f (a, y).1) * ↑v ((σ, (a, y).1) :: lst s (a, y).2)) = …
  rw [integral_integral_swap (h s)]; /-> ⊢ ∫ (y : Cf n) (x : Space), (starRingEnd ℂ) (↑u (lst s (x, y).2)) * ((starRingEnd ℂ) (↑f (x, y).1) * ↑v ((σ, (x, y).1) :: lst s (x, y).2)) = … -/ simp only [integral_const_mul, ann_apply]

lemma I_cre (σ f) (n : ℕ) (u v : FS) : I (n + 1) (cre σ f u) v = I n u (ann σ f v) := by
  have step : ∀ (n : ℕ) (u v : FS), (n + 1) * I (n + 1) (cre σ f u) v = ∑ τ, ∫ x,
      ((if τ = σ then 1 else 0) * (conj (f x) * I n u (pt τ x v)) - I n (cre σ f (pt τ x u)) (pt τ x v)) := by
    intro n u v
    rw [I_succ]; congr 1; ext τ; congr 1; ext x
    --> τ : Fin 2;  x : Space  ⊢ I n ((pt τ x) (((cre σ) f) u)) ((pt τ x) v) = …
    simp only [I, pt_apply (u := cre σ f u), cre_cons, map_sub, map_mul, sub_mul, mul_assoc,
      integral_sub ((FS.int _ _ _).const_mul _) (FS.int _ _ _), integral_const_mul, sum_sub_distrib, ← mul_sum]
    simp only [spo]; split_ifs <;> simp; /-> h✝ : τ = σ  ⊢ (long) -/ ring
  induction n generalizing u v with
  | zero =>
    --> ⊢ I (0 + 1) (((cre σ) f) u) v = I 0 u (((ann σ) f) v)
    have z : ∀ u v, I 0 (cre σ f u) v = 0 := by simp [I, cre_nil]
    have := step 0 u v
    --> this : (↑0 + 1) * I (0 + 1) (((cre σ) f) u) v = ∑ τ, ∫ (x : Space), (if τ = σ then 1 else 0) * ((starRingEnd ℂ) (↑f x) * I 0 u ((pt τ x) v)) - I 0 (((cre σ) f) ((pt τ x) u)) ((pt τ x) v)
    simp only [z, sub_zero, integral_const_mul, (I_ann _ _ _ _ _).2] at this
    --> this : (↑0 + 1) * I (0 + 1) (((cre σ) f) u) v = ∑ x, (if x = σ then 1 else 0) * I 0 u (((ann x) f) v)
    simpa using this
  | succ n ih =>
    --> ih : ∀ (u v : FS), I (n + 1) (((cre σ) f) u) v = I n u (((ann σ) f) v)
    --> ⊢ I (n + 1 + 1) (((cre σ) f) u) v = I (n + 1) u (((ann σ) f) v)
    have := step (n + 1) u v
    --> this : (↑(n + 1) + 1) * I (n + 1 + 1) (((cre σ) f) u) v = ∑ τ, ∫ (x : Space), (if τ = σ then 1 else 0) * ((starRingEnd ℂ) (↑f x) * I (n + 1) u ((pt τ x) v)) - I (n + 1) (((cre σ) f) ((pt τ x) u)) ((pt τ x) v)
    have z : ∀ τ x, I n (pt τ x u) (ann σ f (pt τ x v)) = -I n (pt τ x u) (pt τ x (ann σ f v)) := by
      intro τ x; rw [pt_ann]; /-> τ : Fin 2;  x : Space  ⊢ I n ((pt τ x) u) (((ann σ) f) ((pt τ x) v)) = -I n ((pt τ x) u) (-((ann σ) f) ((pt τ x) v)) -/ simp [I, integral_neg]
    simp only [ih, z, sub_neg_eq_add, integral_add ((I_ann _ _ _ _ _).1.const_mul _) (I_int _ _ _ _),
      integral_const_mul, (I_ann _ _ _ _ _).2, sum_add_distrib, ← I_succ] at this
    --> this : … = ∑ x, (if x = σ then 1 else 0) * I (n + 1) u (((ann x) f) v) + (↑n + 1) * I (n + 1) u (((ann σ) f) v)
    refine mul_left_cancel₀ (Nat.cast_add_one_ne_zero (n + 1)) (this.trans ?_)
    --> ⊢ ∑ x, (if x = σ then 1 else 0) * I (n + 1) u (((ann x) f) v) + (↑n + 1) * I (n + 1) u (((ann σ) f) v) = (↑(n + 1) + 1) * I (n + 1) u (((ann σ) f) v)
    simp; /-> ⊢ I (n + 1) u (((ann σ) f) v) + … = (↑n + 1 + 1) * I (n + 1) u (((ann σ) f) v) -/ ring

lemma cre_adj (σ f) (u v : FS) : inner ℂ (cre σ f u) v = inner ℂ u (ann σ f v) := by
  rw [FS.inner_def, (summ _ _).tsum_eq_zero_add]
  --> ⊢ I 0 (((cre σ) f) u) v + ∑' (b : ℕ), I (b + 1) (((cre σ) f) u) v = inner ℂ u (((ann σ) f) v)
  simp only [I_cre]; /-> ⊢ I 0 (((cre σ) f) u) v + ∑' (b : ℕ), I b u (((ann σ) f) v) = inner ℂ u (((ann σ) f) v) -/ simp [I, cre_nil, FS.inner_def]
lemma inner_ann (σ f) (u v : FS) : inner ℂ u (ann σ f v) = ∫ x, conj (f x) * inner ℂ u (pt σ x v) := by
  obtain ⟨N, h⟩ := u.good.fin
  --> N : ℕ;  h : ∀ (l : List XX), N ≤ l.length → ↑u l = 0
  simp only [inner_top h, mul_sum]
  --> ⊢ ∑ n ∈ range N, I n u (((ann σ) f) v) = ∫ (x : Space), ∑ i ∈ range N, (starRingEnd ℂ) (↑f x) * I i u ((pt σ x) v)
  rw [integral_finset_sum _ fun n _ => (I_ann _ _ _ _ _).1]; /-> ⊢ … = ∑ i ∈ range N, ∫ (a : Space), (starRingEnd ℂ) (↑f a) * I i u ((pt σ a) v) -/ simp only [(I_ann _ _ _ _ _).2]
lemma cre_cre (σ f τ g u) : cre σ f (cre τ g u) = -cre τ g (cre σ f u) := by
  have e : ∀ σ f (x : XX) u, pt x.1 x.2 (cre σ f u) = spo σ f x • u - cre σ f (pt x.1 x.2 u) := fun _ _ _ _ => rfl
  ext l
  --> l : List XX  ⊢ ↑(((cre σ) f) (((cre τ) g) u)) l = ↑(-((cre τ) g) (((cre σ) f) u)) l
  induction l generalizing u with
  --> ⊢ ↑(((cre σ) f) (((cre τ) g) u)) [] = ↑(-((cre τ) g) (((cre σ) f) u)) []
  | nil => simp [cre_nil]
  --> x : XX;  ih : ∀ (u : FS), ↑(((cre σ) f) (((cre τ) g) u)) l = ↑(-((cre τ) g) (((cre σ) f) u)) l
  --> ⊢ ↑(((cre σ) f) (((cre τ) g) u)) (x :: l) = ↑(-((cre τ) g) (((cre σ) f) u)) (x :: l)
  | cons x l ih => simp [cre_cons, e, ih]; /-> ⊢ spo σ f x * ↑(((cre τ) g) u) l - (spo τ g x * ↑(((cre σ) f) u) l + ↑(((cre τ) g) (((cre σ) f) ((pt x.1 x.2) u))) l) = spo σ f x * ↑(((cre τ) g) u) l - ↑(((cre τ) g) (((cre σ) f) ((pt x.1 x.2) u))) l - spo τ g x * ↑(((cre σ) f) u) l -/ ring
lemma ann_ann (σ f τ g u) : ann σ f (ann τ g u) = -ann τ g (ann σ f u) := by
  have z : ∀ (l) (u : FS), (∃ v, ∀ w : FS, inner ℂ v w = w []) →
      ann σ f (ann τ g u) l = -ann τ g (ann σ f u) l := by
    intro l
    --> l : List XX  ⊢ ∀ (u : FS), …
    induction l with
    | nil =>
      --> ⊢ ∀ (u : FS), … → ↑(((ann σ) f) (((ann τ) g) u)) [] = -↑(((ann τ) g) (((ann σ) f) u)) []
      rintro u ⟨v, h⟩
      --> v : FS;  h : ∀ (w : FS), inner ℂ v w = ↑w []
      simp only [← h, ← cre_adj]; rw [cre_cre]; /-> ⊢ inner ℂ (-((cre σ) f) (((cre τ) g) v)) u = -inner ℂ (((cre σ) f) (((cre τ) g) v)) u -/ simp
    | cons x l ih =>
      --> x : XX
      --> ih : ∀ (u : FS), (∃ v, ∀ (w : FS), inner ℂ v w = ↑w []) → ↑(((ann σ) f) (((ann τ) g) u)) l = -↑(((ann τ) g) (((ann σ) f) u)) l
      --> ⊢ ∀ (u : FS), … → ↑(((ann σ) f) (((ann τ) g) u)) (x :: l) = -↑(((ann τ) g) (((ann σ) f) u)) (x :: l)
      intro u h
      --> h : ∃ v, ∀ (w : FS), inner ℂ v w = ↑w []
      have e : ∀ w : FS, w (x :: l) = pt x.1 x.2 w l := fun _ => rfl
      simp only [e, pt_ann, map_neg, neg_neg]; /-> ⊢ ↑(((ann σ) f) (((ann τ) g) ((pt x.1 x.2) u))) l = -↑(((ann τ) g) (((ann σ) f) ((pt x.1 x.2) u))) l -/ exact ih _ h
  refine FS.ext fun l => z l u ⟨FS.mk (fun l => if l.length = 0 then 1 else 0) ⟨fun n s => ?_, by simp [Anti], 1, ?_⟩, fun w => ?_⟩
  --> l : List XX;  n : ℕ;  s : Fin n → Fin 2  ⊢ Dom envN fun x => if (lst s x).length = 0 then 1 else 0
  · cases n
    --> s : Fin 0 → Fin 2
    · exact (Dom.const 1).mono (by simp [envN])
    --> s : Fin (n✝ + 1) → Fin 2
    · simp only [lst_len]; /-> ⊢ Dom envN fun x => if n✝ + 1 = 0 then 1 else 0 -/ exact Dom.zero
  --> l : List XX  ⊢ ∀ (l : List XX), 1 ≤ l.length → (if l.length = 0 then 1 else 0) = 0
  · intro l h; rw [if_neg]; /-> h : 1 ≤ l.length  ⊢ ¬l.length = 0 -/ omega
  --> l : List XX;  w : FS  ⊢ inner ℂ (FS.mk (fun l => if l.length = 0 then 1 else 0) ⋯) w = ↑w []
  · rw [inner_top (N := 1) (fun l h => by rw [mk_apply, if_neg]; omega)]
    --> ⊢ ∑ n ∈ range 1, I n (FS.mk (fun l => if l.length = 0 then 1 else 0) ⋯) w = ↑w []
    simp [I, Measure.real, volume_pi]

/-- measurable dominated families of vectors -/
structure VD {α : Type*} [MeasurableSpace α] (w : α → ℝ) (V : α → FS) : Prop where
  dom : ∀ n (s : Fin n → Fin 2), Dom (fun p : Cf n × α => envN p.1 * w p.2) fun p => V p.2 (lst s p.1)
  fin : ∃ N, ∀ a, Top (V a) N
namespace VD
variable {α β : Type*} [MeasurableSpace α] [MeasurableSpace β] {w w' : α → ℝ} {V U : α → FS}
lemma const (u : FS) : VD (fun _ : α => 1) fun _ => u :=
  ⟨fun n s => ((u.good.reg n s).comp measurable_fst).mono (by simp), u.good.fin.imp fun _ h _ => h⟩
lemma mono (h : VD w V) (k : ∀ x, w x ≤ w' x) : VD w' V :=
  ⟨fun n s => (h.dom n s).mono fun p => mul_le_mul_of_nonneg_left (k _) (envN_pos _).le, h.fin⟩
lemma smul {f : α → ℂ} (k : Dom w' f) (h : VD w V) : VD (fun x => w' x * w x) fun x => f x • V x :=
  ⟨fun n s => ((k.comp measurable_snd).mul (h.dom n s)).mono fun p => by linarith,
    h.fin.imp fun N h a l hl => by simp [h a l hl]⟩
lemma smulc {f : α → ℂ} (k : Dom w f) (u : FS) : VD w fun x => f x • u := (smul k (const u)).mono (by simp)
lemma add (h : VD w V) (k : VD w U) : VD w fun x => V x + U x := by
  obtain ⟨N, a⟩ := h.fin; obtain ⟨M, b⟩ := k.fin
  --> N : ℕ;  a : ∀ (a : α), (V a).Top N;  M : ℕ;  b : ∀ (a : α), (U a).Top M
  exact ⟨fun n s => (h.dom n s).add (k.dom n s), N + M, fun x l hl => by simp [a x l (by omega), b x l (by omega)]⟩
lemma sub (h : VD w V) (k : VD w U) : VD w fun x => V x - U x := by
  simpa [sub_eq_add_neg] using h.add ((smul (Dom.const (-1)) k).mono (by simp))
lemma sum {ι : Type*} (s : Finset ι) {f : ι → α → FS} (h : ∀ i, VD w (f i)) :
    VD w (fun x => ∑ i ∈ s, f i x) := by
  classical
  induction s using Finset.induction_on with
  --> ⊢ VD w fun x => ∑ i ∈ ∅, f i x
  | empty => exact ⟨fun _ _ => Dom.zero, 0, fun _ _ _ => rfl⟩
  --> a : ι;  ha : a ∉ s;  ih : VD w fun x => ∑ i ∈ s, f i x  ⊢ VD w fun x => ∑ i ∈ insert a s, f i x
  | insert a s ha ih => simp only [sum_insert ha]; /-> ⊢ VD w fun x => f a x + ∑ i ∈ s, f i x -/ exact (h a).add ih
lemma pt (h : VD w V) (σ) {g : α → Space} (hg : Measurable g) :
    VD (fun x => w x * env (g x)) fun x => pt σ (g x) (V x) := by
  refine ⟨fun n s => ?_, h.fin.imp fun N h a => (h a).pt _ _⟩
  --> n : ℕ;  s : Fin n → Fin 2
  --> ⊢ Dom (fun p => envN p.1 * (w p.2 * env (g p.2))) fun p => ↑((_root_.pt σ (g p.2)) (V p.2)) (lst s p.1)
  have := (h.dom _ (Fin.cons σ s)).comp (k := fun p : Cf n × α => (Fin.cons (g p.2) p.1, p.2))
    ((meas_cons.comp ((hg.comp measurable_snd).prodMk measurable_fst)).prodMk measurable_snd)
  --> this : Dom (fun x => envN (Fin.cons (g x.2) x.1, x.2).1 * w (Fin.cons (g x.2) x.1, x.2).2) fun x => ↑(V (Fin.cons (g x.2) x.1, x.2).2) (lst (Fin.cons σ s) (Fin.cons (g x.2) x.1, x.2).1)
  simp only [lst_cons] at this
  --> this : Dom (fun x => envN (Fin.cons (g x.2) x.1) * w x.2) fun x => ↑(V x.2) ((σ, g x.2) :: lst s x.1)
  exact this.mono fun p => by simp [envN, Fin.prod_univ_succ]; /-> p : Cf n × α  ⊢ (env (g p.2) * ∏ x, env (p.1 x)) * w p.2 ≤ (∏ x, env (p.1 x)) * (w p.2 * env (g p.2)) -/ linarith
lemma inner (h : VD w V) (k : VD w' U) (h0 : ∀ x, 0 ≤ w x * w' x) :
    Dom (fun x => w x * w' x) fun x => inner ℂ (V x) (U x) := by
  obtain ⟨N, a⟩ := h.fin
  --> N : ℕ;  a : ∀ (a : α), (V a).Top N
  simp only [inner_top (a _)]
  --> ⊢ Dom (fun x => w x * w' x) fun x => ∑ n ∈ range N, I n (V x) (U x)
  refine Dom.sum _ fun n _ => Dom.cmul _ (Dom.sum _ fun s _ => ?_)
  --> n : ℕ;  x✝¹ : n ∈ range N;  s : Fin n → Fin 2;  x✝ : s ∈ univ
  --> ⊢ Dom (fun x => w x * w' x) fun x => ∫ (x_1 : Cf n), (starRingEnd ℂ) (↑(V x) (lst s x_1)) * ↑(U x) (lst s x_1)
  refine Dom.integral (((h.dom n s).cj.mul (k.dom n s)).mono fun p => ?_) envN_int fun _ => (envN_pos _).le
  --> p : Cf n × α  ⊢ envN p.1 * w p.2 * (envN p.1 * w' p.2) ≤ envN p.1 * (w p.2 * w' p.2)
  nlinarith [mul_nonneg (mul_nonneg (h0 p.2) (envN_pos p.1).le) (sub_nonneg.2 (envN_le p.1))]
lemma inner' (h : VD w V) (k : VD w U) (h0 : ∀ x, 0 < w x) (h1 : ∀ x, w x ≤ 1) :
    Dom w fun x => Inner.inner ℂ (V x) (U x) :=
  ((h.mono h1).inner k (by simp [(h0 _).le])).mono (by simp)
lemma pt1 (σ) (u : FS) : VD env fun x => _root_.pt σ x u := ((const u).pt σ measurable_id).mono (by simp)
lemma int {V U : Space → FS} (h : VD env V) (k : VD env U) : Integrable fun x => Inner.inner ℂ (V x) (U x) :=
  (h.inner' k env_pos env_le).int env_int
lemma intr {V U : Space → FS} (h : VD env V) (k : VD env U) : Integrable fun x => Inner.inner ℝ (V x) (U x) :=
  (h.int k).re
lemma int2 {V : Space → FS} (h : VD env V) : Integrable fun x => ‖V x‖ ^ 2 := by
  simpa using h.intr h
end VD

def BF := {f : Fin 2 → Space → ℂ // ∀ σ, Dom (fun _ => 1) (f σ)}
def dG (f : BF) (u : FS) : FS := FS.mk (fun l => (l.map fun x => f.1 x.1 x.2).sum * u l)
  ⟨fun n s => by
    --> ⊢ Dom envN fun x => (List.map (fun x => ↑f x.1 x.2) (lst s x)).sum * ↑u (lst s x)
    refine Dom.bmul ?_ (u.good.reg n s)
    --> ⊢ Dom (fun x => 1) fun x => (List.map (fun x => ↑f x.1 x.2) (lst s x)).sum
    simp only [lst, List.map_ofFn, List.sum_ofFn]
    --> ⊢ Dom (fun x => 1) fun x => ∑ i, ((fun x => ↑f x.1 x.2) ∘ fun i => (s i, x i)) i
    exact Dom.sum _ fun i _ => (f.2 (s i)).comp (measurable_pi_apply i),
   fun k x y l => by beta_reduce; rw [u.good.anti]; simp; left; /-> ⊢ ↑f x.1 x.2 + (↑f y.1 y.2 + (List.map (fun x => ↑f x.1 x.2) l).sum) = ↑f y.1 y.2 + (↑f x.1 x.2 + (List.map (fun x => ↑f x.1 x.2) l).sum) -/ ring,
   u.good.fin.imp fun N h l hl => by simp [h l hl]⟩
lemma dG_apply (f u l) : dG f u l = (l.map fun x => f.1 x.1 x.2).sum * u l := rfl
lemma pt_dG (σ x f u) : pt σ x (dG f u) = f.1 σ x • pt σ x u + dG f (pt σ x u) := by
  ext l; /-> l : List XX  ⊢ ↑((pt σ x) (dG f u)) l = ↑(↑f σ x • (pt σ x) u + dG f ((pt σ x) u)) l -/ simp [dG_apply, add_mul]
lemma ann_dG (σ g f u) : ann σ g (dG f u) = ann σ (Orb.mul (fun x => conj (f.1 σ x)) g) u + dG f (ann σ g u) := by
  ext l
  --> l : List XX  ⊢ ↑(((ann σ) g) (dG f u)) l = ↑(… + dG f (((ann σ) g) u)) l
  simp only [FS.add_apply, dG_apply, ann_slice, Orb.inner_def, ← integral_const_mul]
  --> ⊢ ∫ (x : Space), (starRingEnd ℂ) (↑g x) * ↑(_root_.slice (dG f u) σ l) x = (∫ (x : Space), (starRingEnd ℂ) (↑… x) * ↑(_root_.slice u σ l) x) + ∫ (a : Space), (List.map (fun x => ↑f x.1 x.2) l).sum * ((starRingEnd ℂ) (↑g a) * ↑(_root_.slice u σ l) a)
  rw [← integral_add (Orb.int _ _) ((Orb.int _ _).const_mul _)]
  --> ⊢ … = ∫ (a : Space), (starRingEnd ℂ) (… a) * ↑(_root_.slice u σ l) a + …
  congr 1; ext x; simp [Orb.mul_apply (f.2 σ).cj, dG_apply]; /-> x : Space  ⊢ (starRingEnd ℂ) (↑g x) * ((↑f σ x + …) * ↑u ((σ, x) :: l)) = ↑f σ x * (starRingEnd ℂ) (↑g x) * ↑u ((σ, x) :: l) + (List.map (fun x => ↑f x.1 x.2) l).sum * ((starRingEnd ℂ) (↑g x) * ↑u ((σ, x) :: l)) -/ ring
lemma dG_adj (f : BF) (c : ℂ) (h : ∀ σ x, conj (f.1 σ x) = c * f.1 σ x) (u v) :
    inner ℂ (dG f u) v = c * inner ℂ u (dG f v) := by
  rw [← inner_smul_right]
  --> ⊢ inner ℂ (dG f u) v = inner ℂ u (c • dG f v)
  simp only [FS.inner_def, I]
  --> ⊢ ∑' (n : ℕ), (↑n.factorial)⁻¹ * ∑ s, ∫ (x : Cf n), (starRingEnd ℂ) (↑(dG f u) (lst s x)) * ↑v (lst s x) = ∑' (n : ℕ), (↑n.factorial)⁻¹ * ∑ s, ∫ (x : Cf n), (starRingEnd ℂ) (↑u (lst s x)) * ↑(c • dG f v) (lst s x)
  congr 1; ext n; congr 2; ext s; congr 1; ext x
  --> n : ℕ;  s : Fin n → Fin 2;  x : Cf n
  --> ⊢ (starRingEnd ℂ) (↑(dG f u) (lst s x)) * ↑v (lst s x) = (starRingEnd ℂ) (↑u (lst s x)) * ↑(c • dG f v) (lst s x)
  simp only [dG_apply, FS.smul_apply, lst, List.map_ofFn, List.sum_ofFn, map_mul, map_sum, Function.comp, h, ← mul_sum]
  --> ⊢ (c * ∑ x_1, ↑f (s x_1) (x x_1)) * (starRingEnd ℂ) (↑u (List.ofFn fun i => (s i, x i))) * ↑v (List.ofFn fun i => (s i, x i)) = (starRingEnd ℂ) (↑u (List.ofFn fun i => (s i, x i))) * (c * ((∑ x_1, ↑f (s x_1) (x x_1)) * ↑v (List.ofFn fun i => (s i, x i))))
  ring
lemma inner_dG (f : BF) (u v) : inner ℂ u (dG f v) = ∑ σ, ∫ x, f.1 σ x * inner ℂ (pt σ x u) (pt σ x v) := by
  have bi : ∀ σ {g : Space → ℂ}, Integrable g → Integrable fun x => f.1 σ x * g x := fun σ g h => by
    --> σ : Fin 2;  g : Space → ℂ;  h : Integrable g volume  ⊢ Integrable (fun x => ↑f σ x * g x) volume
    obtain ⟨m, C, _, k⟩ := f.2 σ
    --> m : Measurable (↑f σ);  C : ℝ;  left✝ : 0 ≤ C;  k : ∀ (x : Space), ‖↑f σ x‖ ≤ C * (fun x => 1) x
    exact h.bdd_mul m.aestronglyMeasurable (ae_of_all _ k)
  have key : ∀ n, I (n + 1) u (dG f v) = ∑ σ, ∫ x, f.1 σ x * I n (pt σ x u) (pt σ x v) := by
    intro n
    --> n : ℕ
    have mv : ∀ (n : ℕ) (w : FS) (i : Fin (n + 1)) (x : Fin (n + 1) → XX),
        w (List.ofFn x) = (-1) ^ i.val * w (x i :: List.ofFn fun j => x (i.succAbove j)) := by
      intro n
      --> ⊢ ∀ (w : FS) (i : Fin (n + 1)) (x : Fin (n + 1) → XX), …
      induction n with
      --> ⊢ ∀ (w : FS) (i : Fin (0 + 1)) (x : Fin (0 + 1) → XX), …
      | zero => intro w i x; fin_cases i; /-> w : FS;  x : Fin (0 + 1) → XX  ⊢ ↑w (List.ofFn x) = (-1) ^ ↑((fun i => i) ⟨0, ⋯⟩) * ↑w (x ((fun i => i) ⟨0, ⋯⟩) :: List.ofFn fun j => x (((fun i => i) ⟨0, ⋯⟩).succAbove j)) -/ simp
      | succ n ih =>
        --> ih : ∀ (w : FS) (i : Fin (n + 1)) (x : Fin (n + 1) → XX), ↑w (List.ofFn x) = (-1) ^ ↑i * ↑w (x i :: List.ofFn fun j => x (i.succAbove j))
        --> ⊢ ∀ (w : FS) (i : Fin (n + 1 + 1)) (x : Fin (n + 1 + 1) → XX), …
        intro w i x
        --> w : FS;  i : Fin (n + 1 + 1);  x : Fin (n + 1 + 1) → XX
        refine Fin.cases (by simp [List.ofFn_succ]) (fun j => ?_) i
        --> j : Fin (n + 1)
        --> ⊢ ↑w (List.ofFn x) = (-1) ^ ↑j.succ * ↑w (x j.succ :: List.ofFn fun j_1 => x (j.succ.succAbove j_1))
        rw [List.ofFn_succ]
        --> ⊢ ↑w (x 0 :: List.ofFn fun i => x i.succ) = …
        refine (ih (pt (x 0).1 (x 0).2 w) j _).trans ?_
        --> ⊢ (-1) ^ ↑j * ↑((pt (x 0).1 (x 0).2) w) (x j.succ :: List.ofFn fun j_1 => x (j.succAbove j_1).succ) = …
        have := w.good.anti [] (x 0) (x j.succ)
        --> this : ∀ (l : List XX), ↑w ([] ++ x 0 :: x j.succ :: l) = -↑w ([] ++ x j.succ :: x 0 :: l)
        simp only [List.nil_append] at this
        --> this : ∀ (l : List XX), ↑w (x 0 :: x j.succ :: l) = -↑w (x j.succ :: x 0 :: l)
        simp [List.ofFn_succ, pow_succ, this]
    have hi : ∀ σ (s : Fin n → Fin 2), _ := fun σ s => (((f.2 σ).comp measurable_fst).bmul (I_dom u v n σ s)).int env2_int
    --> hi : ∀ (σ : Fin 2) (s : Fin n → Fin 2), Integrable (fun x => ↑f σ x.1 * ((starRingEnd ℂ) (↑u ((σ, x.1) :: lst s x.2)) * ↑v ((σ, x.1) :: lst s x.2))) volume
    have e : ∀ i : Fin (n + 1), ∑ s : Fin (n + 1) → Fin 2, ∫ x, f.1 (s i) (x i) * (conj (u (lst s x)) * v (lst s x)) =
        ∑ σ, ∫ x, f.1 σ x * ∑ s : Fin n → Fin 2, ∫ y, conj (u ((σ, x) :: lst s y)) * v ((σ, x) :: lst s y) := by
      intro i
      --> i : Fin (n + 1)
      rw [← (Fin.insertNthEquiv (fun _ => Fin 2) i).sum_comp, Fintype.sum_prod_type]
      --> ⊢ ∑ x, ∑ y, ∫ (x_1 : Cf (n + 1)), ↑f ((Fin.insertNthEquiv (fun x => Fin 2) i) (x, y) i) (x_1 i) * ((starRingEnd ℂ) (↑u (lst ((Fin.insertNthEquiv (fun x => Fin 2) i) (x, y)) x_1)) * ↑v (lst ((Fin.insertNthEquiv (fun x => Fin 2) i) (x, y)) x_1)) = …
      refine sum_congr rfl fun σ _ => ?_
      --> σ : Fin 2;  x✝ : σ ∈ univ
      --> ⊢ ∑ y, ∫ (x : Cf (n + 1)), ↑f (… (σ, y) i) (x i) * ((starRingEnd ℂ) (↑u (lst (… (σ, y)) x)) * ↑v (lst (… (σ, y)) x)) = …
      simp only [mul_sum, ← integral_const_mul]
      --> ⊢ … = ∫ (x : Space), ∑ x_1, ∫ (a : Cf n), ↑f σ x * ((starRingEnd ℂ) (↑u ((σ, x) :: lst x_1 a)) * ↑v ((σ, x) :: lst x_1 a))
      rw [integral_finset_sum _ fun s _ => (hi σ s).integral_prod_left]
      --> ⊢ … = ∑ i, ∫ (a : Space) (y : Cf n), ↑f σ (a, y).1 * ((starRingEnd ℂ) (↑u ((σ, (a, y).1) :: lst i (a, y).2)) * ↑v ((σ, (a, y).1) :: lst i (a, y).2))
      refine sum_congr rfl fun s _ => ?_
      --> s : Fin n → Fin 2;  x✝ : s ∈ univ
      --> ⊢ ∫ (x : Cf (n + 1)), ↑f (… (σ, s) i) (x i) * ((starRingEnd ℂ) (↑u (lst (… (σ, s)) x)) * ↑v (lst (… (σ, s)) x)) = ∫ (a : Space) (y : Cf n), ↑f σ (a, y).1 * ((starRingEnd ℂ) (↑u ((σ, (a, y).1) :: lst s (a, y).2)) * ↑v ((σ, (a, y).1) :: lst s (a, y).2))
      rw [← ((volume_preserving_piFinSuccAbove (fun _ => Space) i).symm _).integral_comp', ← integral_prod _ (hi σ s)]
      --> ⊢ ∫ (x : Space × (Fin n → Space)), ↑f … ((MeasurableEquiv.piFinSuccAbove (fun x => Space) i).symm x i) * ((starRingEnd ℂ) (↑u (lst … ((MeasurableEquiv.piFinSuccAbove (fun x => Space) i).symm x))) * ↑v (lst … ((MeasurableEquiv.piFinSuccAbove (fun x => Space) i).symm x))) ∂volume = ∫ (z : Space × Cf n), ↑f σ z.1 * ((starRingEnd ℂ) (↑u ((σ, z.1) :: lst s z.2)) * ↑v ((σ, z.1) :: lst s z.2)) ∂volume.prod volume
      congr 1; ext p
      --> p : Space × (Fin n → Space)
      --> ⊢ ↑f … (… p i) * ((starRingEnd ℂ) (↑u (lst … (… p))) * ↑v (lst … (… p))) = ↑f σ p.1 * ((starRingEnd ℂ) (↑u ((σ, p.1) :: lst s p.2)) * ↑v ((σ, p.1) :: lst s p.2))
      simp only [lst]; rw [mv n u i, mv n v i]
      rcases neg_one_pow_eq_or ℂ i.val with h | h <;> simp [h, Fin.insertNthEquiv]
    have e2 : ∀ (s : Fin (n + 1) → Fin 2), ∫ x, conj (u (lst s x)) * dG f v (lst s x) =
        ∑ i, ∫ x, f.1 (s i) (x i) * (conj (u (lst s x)) * v (lst s x)) := fun s => by
      --> s : Fin (n + 1) → Fin 2
      --> ⊢ ∫ (x : Cf (n + 1)), (starRingEnd ℂ) (↑u (lst s x)) * ↑(dG f v) (lst s x) = ∑ i, ∫ (x : Cf (n + 1)), ↑f (s i) (x i) * ((starRingEnd ℂ) (↑u (lst s x)) * ↑v (lst s x))
      rw [← integral_finset_sum _ fun i _ => (((f.2 (s i)).comp (measurable_pi_apply i)).bmul
        (((u.good.reg _ s).mono envN_le).cj.bmul (v.good.reg _ s))).int envN_int]
      --> ⊢ … = ∫ (a : Cf (n + 1)), ∑ i, ↑f (s i) (a i) * ((starRingEnd ℂ) (↑u (lst s a)) * ↑v (lst s a)) ∂volume
      congr 1; ext x
      --> x : Cf (n + 1)  ⊢ … = ∑ i, ↑f (s i) (x i) * ((starRingEnd ℂ) (↑u (lst s x)) * ↑v (lst s x))
      simp only [dG_apply, lst, List.map_ofFn, List.sum_ofFn, Function.comp, ← sum_mul]; /-> ⊢ (starRingEnd ℂ) (↑u (List.ofFn fun i => (s i, x i))) * ((∑ x_1, ↑f (s x_1) (x x_1)) * ↑v (List.ofFn fun i => (s i, x i))) = (∑ x_1, ↑f (s x_1) (x x_1)) * ((starRingEnd ℂ) (↑u (List.ofFn fun i => (s i, x i))) * ↑v (List.ofFn fun i => (s i, x i))) -/ ring
    simp only [I, e2]; rw [sum_comm]
    --> ⊢ (↑(n + 1).factorial)⁻¹ * ∑ y, ∑ x, ∫ (x_1 : Cf (n + 1)), ↑f (x y) (x_1 y) * ((starRingEnd ℂ) (↑u (lst x x_1)) * ↑v (lst x x_1)) = ∑ σ, ∫ (x : Space), ↑f σ x * ((↑n.factorial)⁻¹ * ∑ s, ∫ (x_1 : Cf n), (starRingEnd ℂ) (↑((pt σ x) u) (lst s x_1)) * ↑((pt σ x) v) (lst s x_1))
    simp only [e]
    --> ⊢ (↑(n + 1).factorial)⁻¹ * ∑ x, ∑ σ, ∫ (x : Space), ↑f σ x * ∑ s, ∫ (y : Cf n), (starRingEnd ℂ) (↑u ((σ, x) :: lst s y)) * ↑v ((σ, x) :: lst s y) = …
    simp only [mul_left_comm (f.1 _ _), integral_const_mul, ← mul_sum, pt_apply, sum_const, card_univ,
      Fintype.card_fin, nsmul_eq_mul, Nat.factorial_succ]
    --> ⊢ (↑((n + 1) * n.factorial))⁻¹ * (↑(n + 1) * …) = (↑n.factorial)⁻¹ * ∑ i, ∫ (a : Space), ↑f i a * ∑ s, ∫ (x : Cf n), (starRingEnd ℂ) (↑u ((i, a) :: lst s x)) * ↑v ((i, a) :: lst s x)
    push_cast; /-> ⊢ ((↑n + 1) * ↑n.factorial)⁻¹ * ((↑n + 1) * …) = … -/ field_simp
  obtain ⟨N, h⟩ := u.good.fin
  --> N : ℕ;  h : ∀ (l : List XX), N ≤ l.length → ↑u l = 0
  rw [inner_top (N := N + 1) (fun l hl => h l (by omega)), sum_range_succ']
  --> ⊢ ∑ k ∈ range N, I (k + 1) u (dG f v) + I 0 u (dG f v) = …
  simp only [inner_top (Top.pt h _ _), mul_sum, key, integral_finset_sum _ fun n _ => bi _ (I_int u v n _)]
  --> ⊢ (∑ x ∈ range N, ∑ σ, ∫ (x_1 : Space), ↑f σ x_1 * I x ((pt σ x_1) u) ((pt σ x_1) v)) + I 0 u (dG f v) = ∑ x, ∑ i ∈ range N, ∫ (a : Space), ↑f x a * I i ((pt x a) u) ((pt x a) v) ∂volume
  rw [sum_comm]; /-> ⊢ (∑ y, ∑ x ∈ range N, ∫ (x_1 : Space), ↑f y x_1 * I x ((pt y x_1) u) ((pt y x_1) v)) + I 0 u (dG f v) = … -/ simp [I, dG_apply]
end
end PartFock
section PartSm
open MeasureTheory ComplexConjugate Finset
noncomputable section

def ee (k : Fin 3) : Space := EuclideanSpace.single k 1
section
variable {E : Type*} [NormedAddCommGroup E] [NormedSpace ℝ E]
def HD (v : E) (f f' : E → ℂ) : Prop := ∀ x, HasDerivAt (fun t : ℝ => f (x + t • v)) (f' x) 0
namespace HD
variable {v : E} {f g f' g' : E → ℂ}
lemma const (c : ℂ) : HD v (fun _ => c) fun _ => 0 := fun _ => hasDerivAt_const _ _
lemma add (h : HD v f f') (k : HD v g g') : HD v (fun x => f x + g x) fun x => f' x + g' x := fun x => (h x).add (k x)
lemma sub (h : HD v f f') (k : HD v g g') : HD v (fun x => f x - g x) fun x => f' x - g' x := fun x => (h x).sub (k x)
lemma mul (h : HD v f f') (k : HD v g g') : HD v (fun x => f x * g x) fun x => f' x * g x + f x * g' x := fun x =>
  ((h x).fun_mul (k x)).congr_deriv (by simp)
lemma cmul (c : ℂ) (h : HD v f f') : HD v (fun x => c * f x) fun x => c * f' x := fun x => (h x).const_mul c
lemma pow (h : HD v f f') (n : ℕ) : HD v (fun x => f x ^ n) fun x => n * f x ^ (n - 1) * f' x := fun x =>
  ((h x).fun_pow n).congr_deriv (by simp)
lemma exp (h : HD v f f') : HD v (fun x => Complex.exp (f x)) fun x => Complex.exp (f x) * f' x := fun x =>
  (h x).cexp.congr_deriv (by simp)
lemma sum {ι : Type*} (s : Finset ι) {f f' : ι → E → ℂ} (h : ∀ i, HD v (f i) (f' i)) :
    HD v (fun x => ∑ i ∈ s, f i x) fun x => ∑ i ∈ s, f' i x := fun x => HasDerivAt.fun_sum fun i _ => h i x
lemma congr (h : HD v f f') (a : ∀ x, f x = g x) (b : ∀ x, f' x = g' x) : HD v g g' := by
  rwa [← funext a, ← funext b]
lemma fd (h : Differentiable ℝ f) (v : E) : HD v f fun x => fderiv ℝ f x v := fun x => (h x).hasFDerivAt.hasLineDerivAt v
lemma eq (h : HD v f f') (k : HD v f g') (x) : f' x = g' x := (h x).unique (k x)
end HD
end
lemma HD.co (k j : Fin 3) : HD (ee k) (fun x : Space => (x j : ℂ)) fun _ => if j = k then 1 else 0 := fun x => by
  --> ⊢ HasDerivAt (fun t => (fun x => ↑(x.ofLp j)) (x + t • ee k)) ((fun x => if j = k then 1 else 0) x) 0
  by_cases h : j = k
  --> h : j = k
  · simpa [ee, h] using (hasDerivAt_id (0 : ℝ)).ofReal_comp
  --> h : ¬j = k
  · simpa [ee, h] using hasDerivAt_const (0 : ℝ) (x j : ℂ)

def gx (a : Fin 3 → ℝ) (b : Fin 3 → ℂ) (x : Space) : ℂ := Complex.exp (∑ k, (b k * x k - a k * (x k : ℂ) ^ 2))
inductive Sw : (Space → ℂ) → Prop
  | cs {f} : ContDiff ℝ (⊤ : ℕ∞) f → HasCompactSupport f → Sw f
  | ga (a b) : (∀ k, 0 < a k) → Sw (gx a b)
  | add {f g} : Sw f → Sw g → Sw fun x => f x + g x
  | cmul (c : ℂ) {f} : Sw f → Sw fun x => c * f x
  | co (k : Fin 3) {f} : Sw f → Sw fun x => (x k : ℂ) * f x
@[fun_prop] lemma cd_co (k : Fin 3) {n} : ContDiff ℝ n fun x : Space => (x k : ℂ) :=
  Complex.ofRealCLM.contDiff.comp (EuclideanSpace.proj k : Space →L[ℝ] ℝ).contDiff
lemma co_le (x : Space) (k) : |x k| ≤ ‖x‖ := PiLp.norm_apply_le x k
lemma nsq (x : Space) : ‖x‖ ^ 2 = x 0 ^ 2 + x 1 ^ 2 + x 2 ^ 2 := by
  simp [EuclideanSpace.norm_sq_eq, Fin.sum_univ_three]
namespace Sw
variable {f g : Space → ℂ}
lemma congr (h : Sw f) (k : ∀ x, f x = g x) : Sw g := funext k ▸ h
lemma smooth (h : Sw f) : ContDiff ℝ (⊤ : ℕ∞) f := by
  induction h with
  --> h : ContDiff ℝ (↑⊤) f✝;  a✝ : HasCompactSupport f✝  ⊢ ContDiff ℝ (↑⊤) f✝
  | cs h _ => exact h
  --> a : Fin 3 → ℝ;  b : Fin 3 → ℂ;  a✝ : ∀ (k : Fin 3), 0 < a k  ⊢ ContDiff ℝ (↑⊤) (gx a b)
  | ga a b _ => unfold gx; /-> ⊢ ContDiff ℝ ↑⊤ fun x => Complex.exp (∑ k, (b k * ↑(x.ofLp k) - ↑(a k) * ↑(x.ofLp k) ^ 2)) -/ fun_prop
  --> a✝¹ : Sw f✝;  a✝ : Sw g✝;  a : ContDiff ℝ (↑⊤) f✝;  b : ContDiff ℝ (↑⊤) g✝
  --> ⊢ ContDiff ℝ ↑⊤ fun x => f✝ x + g✝ x
  | add _ _ a b => exact a.add b
  --> c : ℂ;  a✝ : Sw f✝;  a : ContDiff ℝ (↑⊤) f✝  ⊢ ContDiff ℝ ↑⊤ fun x => c * f✝ x
  | cmul c _ a => exact contDiff_const.mul a
  --> k : Fin 3;  a✝ : Sw f✝;  a : ContDiff ℝ (↑⊤) f✝  ⊢ ContDiff ℝ ↑⊤ fun x => ↑(x.ofLp k) * f✝ x
  | co k _ a => exact (cd_co k).mul a
lemma diff (h : Sw f) : Differentiable ℝ f := h.smooth.differentiable (by simp)
lemma der (h : Sw f) (k) : ∃ g, Sw g ∧ HD (ee k) f g := by
  induction h with
  --> h : ContDiff ℝ (↑⊤) f✝;  c : HasCompactSupport f✝  ⊢ ∃ g, Sw g ∧ HD (ee k) f✝ g
  | cs h c => exact ⟨_, cs ((h.fderiv_right (by simp)).clm_apply contDiff_const) (c.fderiv_apply ℝ _), HD.fd (cs h c).diff _⟩
  | ga a b h =>
    --> a : Fin 3 → ℝ;  b : Fin 3 → ℂ;  h : ∀ (k : Fin 3), 0 < a k  ⊢ ∃ g, Sw g ∧ HD (ee k) (gx a b) g
    refine ⟨_, ((ga a b h).cmul (b k)).add (((ga a b h).co k).cmul (-2 * a k)),
      (HD.sum univ fun j => ((HD.co k j).cmul (b j)).sub (((HD.co k j).pow 2).cmul (a j))).exp.congr (fun _ => rfl) fun x => ?_⟩
    --> x : Space
    --> ⊢ Complex.exp (∑ i, (b i * ↑(x.ofLp i) - ↑(a i) * ↑(x.ofLp i) ^ 2)) * ∑ i, ((b i * if i = k then 1 else 0) - ↑(a i) * (↑2 * ↑(x.ofLp i) ^ (2 - 1) * if i = k then 1 else 0)) = b k * gx a b x + -2 * ↑(a k) * (↑(x.ofLp k) * gx a b x)
    simp [gx]; /-> ⊢ Complex.exp (∑ x_1, b x_1 * ↑(x.ofLp x_1) - ∑ x_1, ↑(a x_1) * ↑(x.ofLp x_1) ^ 2) * (b k - ↑(a k) * (2 * ↑(x.ofLp k))) = b k * Complex.exp (∑ x_1, b x_1 * ↑(x.ofLp x_1) - ∑ x_1, ↑(a x_1) * ↑(x.ofLp x_1) ^ 2) + -(2 * ↑(a k) * (↑(x.ofLp k) * Complex.exp (∑ x_1, b x_1 * ↑(x.ofLp x_1) - ∑ x_1, ↑(a x_1) * ↑(x.ofLp x_1) ^ 2))) -/ ring
  --> a✝¹ : Sw f✝;  a✝ : Sw g✝;  a : ∃ g, Sw g ∧ HD (ee k) f✝ g;  b : ∃ g, Sw g ∧ HD (ee k) g✝ g
  --> ⊢ ∃ g, Sw g ∧ HD (ee k) (fun x => f✝ x + g✝ x) g
  | add _ _ a b => obtain ⟨_, a, c⟩ := a; obtain ⟨_, b, d⟩ := b; /-> a : Sw w✝¹;  c : HD (ee k) f✝ w✝¹;  b : Sw w✝;  d : HD (ee k) g✝ w✝ -/ exact ⟨_, a.add b, c.add d⟩
  --> c : ℂ;  a✝ : Sw f✝;  a : ∃ g, Sw g ∧ HD (ee k) f✝ g  ⊢ ∃ g, Sw g ∧ HD (ee k) (fun x => c * f✝ x) g
  | cmul c _ a => obtain ⟨_, a, b⟩ := a; /-> a : Sw w✝;  b : HD (ee k) f✝ w✝ -/ exact ⟨_, a.cmul c, b.cmul c⟩
  --> j : Fin 3;  h : Sw f✝;  a : ∃ g, Sw g ∧ HD (ee k) f✝ g
  --> ⊢ ∃ g, Sw g ∧ HD (ee k) (fun x => ↑(x.ofLp j) * f✝ x) g
  | co j h a => obtain ⟨_, a, b⟩ := a; exact ⟨_, (h.cmul _).add (a.co j), (HD.co k j).mul b⟩
lemma gmul (h : Sw f) (a b) (ha : ∀ k, 0 ≤ a k) : Sw fun x => gx a b x * f x := by
  induction h with
  --> h : ContDiff ℝ (↑⊤) f✝;  c : HasCompactSupport f✝  ⊢ Sw fun x => gx a b x * f✝ x
  | cs h c => exact cs (by unfold gx; fun_prop) c.mul_left
  | ga c d h =>
    --> c : Fin 3 → ℝ;  d : Fin 3 → ℂ;  h : ∀ (k : Fin 3), 0 < c k  ⊢ Sw fun x => gx a b x * gx c d x
    refine (ga (a + c) (b + d) fun k => add_pos_of_nonneg_of_pos (ha k) (h k)).congr fun x => ?_
    --> x : Space  ⊢ gx (a + c) (b + d) x = gx a b x * gx c d x
    simp only [gx, ← Complex.exp_add, ← sum_add_distrib]; congr 2; ext k; simp; /-> k : Fin 3  ⊢ (b k + d k) * ↑(x.ofLp k) - (↑(a k) + ↑(c k)) * ↑(x.ofLp k) ^ 2 = b k * ↑(x.ofLp k) - ↑(a k) * ↑(x.ofLp k) ^ 2 + (d k * ↑(x.ofLp k) - ↑(c k) * ↑(x.ofLp k) ^ 2) -/ ring
  --> ha : ∀ (k : Fin 3), 0 ≤ a✝² k;  a✝¹ : Sw f✝;  a✝ : Sw g✝;  a : Sw fun x => gx a✝² b✝ x * f✝ x
  --> b : Sw fun x => gx a✝² b✝ x * g✝ x  ⊢ Sw fun x => gx a✝² b✝ x * (fun x => f✝ x + g✝ x) x
  | add _ _ a b => exact (a.add b).congr fun x => by ring
  --> ha : ∀ (k : Fin 3), 0 ≤ a✝¹ k;  c : ℂ;  a✝ : Sw f✝;  a : Sw fun x => gx a✝¹ b x * f✝ x
  --> ⊢ Sw fun x => gx a✝¹ b x * (fun x => c * f✝ x) x
  | cmul c _ a => exact (a.cmul c).congr fun x => by ring
  --> ha : ∀ (k : Fin 3), 0 ≤ a✝¹ k;  k : Fin 3;  a✝ : Sw f✝;  a : Sw fun x => gx a✝¹ b x * f✝ x
  --> ⊢ Sw fun x => gx a✝¹ b x * (fun x => ↑(x.ofLp k) * f✝ x) x
  | co k _ a => exact (a.co k).congr fun x => by ring
lemma decay (h : Sw f) : ∀ n : ℕ, ∃ C, ∀ x, (1 + ‖x‖) ^ n * ‖f x‖ ≤ C := by
  induction h with
  | @cs f h c =>
    --> h : ContDiff ℝ (↑⊤) f;  c : HasCompactSupport f
    intro n
    --> n : ℕ
    have := h.continuous
    --> this : Continuous f
    obtain ⟨C, h⟩ := Continuous.bounded_above_of_compact_support (f := fun x => (1 + ‖x‖) ^ n * ‖f x‖) (by fun_prop) c.norm.mul_left
    --> C : ℝ;  h : ∀ (x : Space), ‖(1 + ‖x‖) ^ n * ‖f x‖‖ ≤ C
    exact ⟨C, fun x => (le_abs_self _).trans (h x)⟩
  | ga a b h =>
    --> a : Fin 3 → ℝ;  b : Fin 3 → ℂ;  h : ∀ (k : Fin 3), 0 < a k
    --> ⊢ ∀ (n : ℕ), ∃ C, ∀ (x : Space), (1 + ‖x‖) ^ n * ‖gx a b x‖ ≤ C
    refine fun n => ⟨Real.exp (∑ k, (n + |(b k).re|) ^ 2 / a k), fun x => ?_⟩
    --> n : ℕ;  x : Space  ⊢ (1 + ‖x‖) ^ n * ‖gx a b x‖ ≤ Real.exp (∑ k, (↑n + |(b k).re|) ^ 2 / a k)
    have h1 : 1 + ‖x‖ ≤ Real.exp (∑ k, |x k|) := by
      refine le_trans ?_ (Real.add_one_le_exp _)
      --> ⊢ 1 + ‖x‖ ≤ ∑ k, |x.ofLp k| + 1
      rw [add_comm, add_le_add_iff_right]
      --> ⊢ ‖x‖ ≤ ∑ k, |x.ofLp k|
      refine (sq_le_sq₀ (by positivity) (by positivity)).1 ?_
      --> ⊢ ‖x‖ ^ 2 ≤ (∑ k, |x.ofLp k|) ^ 2
      rw [EuclideanSpace.norm_sq_eq]; /-> ⊢ ∑ i, ‖x.ofLp i‖ ^ 2 ≤ (∑ k, |x.ofLp k|) ^ 2 -/ exact sum_sq_le_sq_sum_of_nonneg fun _ _ => abs_nonneg _
    grw [h1]
    --> ⊢ Real.exp (∑ k, |x.ofLp k|) ^ n * ‖gx a b x‖ ≤ Real.exp (∑ k, (↑n + |(b k).re|) ^ 2 / a k)
    rw [gx, Complex.norm_exp, ← Real.exp_nat_mul, ← Real.exp_add, Complex.re_sum, mul_sum, ← sum_add_distrib]
    --> ⊢ Real.exp (∑ x_1, (↑n * |x.ofLp x_1| + (b x_1 * ↑(x.ofLp x_1) - ↑(a x_1) * ↑(x.ofLp x_1) ^ 2).re)) ≤ …
    gcongr with k
    --> k : Fin 3;  a✝ : k ∈ univ
    --> ⊢ ↑n * |x.ofLp k| + (b k * ↑(x.ofLp k) - ↑(a k) * ↑(x.ofLp k) ^ 2).re ≤ (↑n + |(b k).re|) ^ 2 / a k
    rw [le_div_iff₀ (h k)]
    --> ⊢ (↑n * |x.ofLp k| + (b k * ↑(x.ofLp k) - ↑(a k) * ↑(x.ofLp k) ^ 2).re) * a k ≤ (↑n + |(b k).re|) ^ 2
    have e : (b k * x k - a k * (x k : ℂ) ^ 2).re = (b k).re * x k - a k * |x k| ^ 2 := by simp [sq]
    have := le_abs_self ((b k).re * x k); rw [abs_mul] at this
    --> this : (b k).re * x.ofLp k ≤ |(b k).re| * |x.ofLp k|
    rw [e]; /-> ⊢ (↑n * |x.ofLp k| + ((b k).re * x.ofLp k - a k * |x.ofLp k| ^ 2)) * a k ≤ (↑n + |(b k).re|) ^ 2 -/ nlinarith [sq_nonneg (n + |(b k).re| - 2 * a k * |x k|), sq_nonneg (n + |(b k).re|), mul_le_mul_of_nonneg_left this (h k).le]
  | add _ _ a b =>
    --> a✝¹ : Sw f✝;  a✝ : Sw g✝;  a : ∀ (n : ℕ), ∃ C, ∀ (x : Space), (1 + ‖x‖) ^ n * ‖f✝ x‖ ≤ C
    --> b : ∀ (n : ℕ), ∃ C, ∀ (x : Space), (1 + ‖x‖) ^ n * ‖g✝ x‖ ≤ C
    --> ⊢ ∀ (n : ℕ), ∃ C, ∀ (x : Space), (1 + ‖x‖) ^ n * ‖(fun x => f✝ x + g✝ x) x‖ ≤ C
    intro n; obtain ⟨C, a⟩ := a n; obtain ⟨D, b⟩ := b n
    --> n : ℕ;  C : ℝ;  a : ∀ (x : Space), (1 + ‖x‖) ^ n * ‖f✝ x‖ ≤ C;  D : ℝ
    --> b : ∀ (x : Space), (1 + ‖x‖) ^ n * ‖g✝ x‖ ≤ D
    exact ⟨C + D, fun x => by grw [norm_add_le]; /-> x : Space  ⊢ (1 + ‖x‖) ^ n * (‖f✝ x‖ + ‖g✝ x‖) ≤ C + D -/ linarith [a x, b x]⟩
  | cmul c _ a =>
    --> c : ℂ;  a✝ : Sw f✝;  a : ∀ (n : ℕ), ∃ C, ∀ (x : Space), (1 + ‖x‖) ^ n * ‖f✝ x‖ ≤ C
    --> ⊢ ∀ (n : ℕ), ∃ C, ∀ (x : Space), (1 + ‖x‖) ^ n * ‖(fun x => c * f✝ x) x‖ ≤ C
    intro n; obtain ⟨C, a⟩ := a n
    --> n : ℕ;  C : ℝ;  a : ∀ (x : Space), (1 + ‖x‖) ^ n * ‖f✝ x‖ ≤ C
    exact ⟨‖c‖ * C, fun x => by rw [norm_mul, mul_left_comm]; gcongr; /-> x : Space  ⊢ (1 + ‖x‖) ^ n * ‖f✝ x‖ ≤ C -/ exact a x⟩
  | co k _ a =>
    --> k : Fin 3;  a✝ : Sw f✝;  a : ∀ (n : ℕ), ∃ C, ∀ (x : Space), (1 + ‖x‖) ^ n * ‖f✝ x‖ ≤ C
    --> ⊢ ∀ (n : ℕ), ∃ C, ∀ (x : Space), (1 + ‖x‖) ^ n * ‖(fun x => ↑(x.ofLp k) * f✝ x) x‖ ≤ C
    intro n; obtain ⟨C, a⟩ := a (n + 1)
    --> n : ℕ;  C : ℝ;  a : ∀ (x : Space), (1 + ‖x‖) ^ (n + 1) * ‖f✝ x‖ ≤ C
    refine ⟨C, fun x => le_trans ?_ (a x)⟩
    --> x : Space  ⊢ (1 + ‖x‖) ^ n * ‖(fun x => ↑(x.ofLp k) * f✝ x) x‖ ≤ (1 + ‖x‖) ^ (n + 1) * ‖f✝ x‖
    rw [norm_mul, pow_succ, mul_assoc]; gcongr; simp; /-> ⊢ |x.ofLp k| ≤ 1 + ‖x‖ -/ linarith [co_le x k]
lemma dom (h : Sw f) : Dom env f := by
  obtain ⟨C, k⟩ := h.decay 4
  --> C : ℝ;  k : ∀ (x : Space), (1 + ‖x‖) ^ 4 * ‖f x‖ ≤ C
  refine ⟨h.smooth.continuous.measurable, C, le_trans (by positivity) (k 0), fun x => ?_⟩
  --> x : Space  ⊢ ‖f x‖ ≤ C * env x
  rw [env, Real.rpow_neg (by positivity), le_mul_inv_iff₀ (by positivity), mul_comm]
  --> ⊢ (1 + ‖x‖) ^ 4 * ‖f x‖ ≤ C
  exact_mod_cast k x
lemma zero : Sw fun _ => 0 := cs contDiff_const HasCompactSupport.zero
end Sw
def swSub : Submodule ℂ Orb where
  carrier := {f | Sw f}
  add_mem' := Sw.add
  zero_mem' := Sw.zero
  smul_mem' c _ h := Sw.cmul c h
def SW : Type := swSub
instance : SeminormedAddCommGroup SW := inferInstanceAs (SeminormedAddCommGroup swSub)
instance : InnerProductSpace ℂ SW := inferInstanceAs (InnerProductSpace ℂ swSub)
instance : InnerProductSpace ℝ SW := InnerProductSpace.rclikeToReal ℂ SW
def SW.o (u : SW) : Orb := u.1
@[coe] def SW.f (u : SW) : Space → ℂ := u.o
instance : CoeFun SW (fun _ => Space → ℂ) := ⟨SW.f⟩
namespace SW
lemma sw (u : SW) : Sw u := u.2
@[simp] lemma o_apply (u : SW) (x) : u.o x = u x := rfl
@[ext] lemma ext {u v : SW} (h : ∀ x, u x = v x) : u = v := Subtype.ext (Orb.ext h)
def mk (f : Space → ℂ) (h : Sw f) : SW := ⟨Orb.mk f h.dom, h⟩
@[simp] lemma mk_apply (f h x) : mk f h x = f x := rfl
open Classical in
def of (f : Space → ℂ) : SW := if h : Sw f then mk f h else 0
lemma of_apply {f : Space → ℂ} (h : Sw f) (x : Space) : of f x = f x := by
  unfold of; rw [dif_pos h]; rfl
@[simp] lemma add_apply (u v : SW) (x) : (u + v) x = u x + v x := rfl
@[simp] lemma sub_apply (u v : SW) (x) : (u - v) x = u x - v x := rfl
@[simp] lemma neg_apply (u : SW) (x) : (-u) x = -u x := rfl
@[simp] lemma zero_apply (x) : (0 : SW) x = 0 := rfl
@[simp] lemma smul_apply (c : ℂ) (u : SW) (x) : (c • u) x = c * u x := rfl
@[simp] lemma rsmul_apply (c : ℝ) (u : SW) (x) : (c • u) x = c * u x := rfl
lemma rsmul (c : ℝ) (u : SW) : c • u = (c : ℂ) • u := rfl
@[simp] lemma sum_apply {ι : Type*} (s : Finset ι) (u : ι → SW) (x) :
    (∑ i ∈ s, u i) x = ∑ i ∈ s, u i x := by
  classical
  induction s using Finset.induction_on <;> simp [*]
lemma inner_def (u v : SW) : inner ℂ u v = ∫ x, conj (u x) * v x := rfl
lemma rinner (u v : SW) : inner ℝ u v = (inner ℂ u v).re := rfl
lemma int (u v : SW) : Integrable (fun x => conj (u x) * v x) := Orb.int u.o v.o
lemma int1 (u : SW) : Integrable (fun x => u x) := u.sw.dom.int env_int
lemma int2 (u : SW) : Integrable (fun x => ‖u x‖ ^ 2) := Orb.int2 u.o
lemma norm_sq (u : SW) : ‖u‖ ^ 2 = ∫ x, ‖u x‖ ^ 2 := Orb.norm_sq u.o
end SW
def Xo (k : Fin 3) : SW →ₗ[ℂ] SW where
  toFun u := SW.mk _ (u.sw.co k)
  map_add' u v := by ext; simp; /-> x✝ : Space  ⊢ ↑(x✝.ofLp k) * (↑u x✝ + ↑v x✝) = ↑(x✝.ofLp k) * ↑u x✝ + ↑(x✝.ofLp k) * ↑v x✝ -/ ring
  map_smul' u v := by ext; simp; /-> x✝ : Space  ⊢ ↑(x✝.ofLp k) * (u * ↑v x✝) = u * (↑(x✝.ofLp k) * ↑v x✝) -/ ring
@[simp] lemma Xo_apply (k) (u : SW) (x) : Xo k u x = x k * u x := rfl
def Do0 (k : Fin 3) (u : SW) : SW := SW.mk _ (u.sw.der k).choose_spec.1
lemma Do0_hd (k) (u : SW) : HD (ee k) u (Do0 k u) := (u.sw.der k).choose_spec.2
def Do (k : Fin 3) : SW →ₗ[ℂ] SW where
  toFun := Do0 k
  map_add' u v := SW.ext ((Do0_hd k (u + v)).eq ((Do0_hd k u).add (Do0_hd k v)))
  map_smul' c u := SW.ext ((Do0_hd k (c • u)).eq ((Do0_hd k u).cmul c))
lemma SW.hd (u : SW) (k) : HD (ee k) u (Do k u) := Do0_hd k u
lemma Do_eq {u : SW} {k f g} (h : HD (ee k) f g) (e : ∀ x, u x = f x) (x) : Do k u x = g x :=
  ((u.hd k).congr e fun _ => rfl).eq h x
lemma Do_fd (u : SW) (k x) : Do k u x = fderiv ℝ u x (ee k) := Do_eq (HD.fd u.sw.diff _) (fun _ => rfl) x
lemma Do_Xo (k j u) : Do k (Xo j u) = Xo j (Do k u) + if j = k then u else 0 := by
  ext x; rw [Do_eq ((HD.co k j).mul (u.hd k)) (Xo_apply j u)]; /-> x : Space  ⊢ (if j = k then 1 else 0) * ↑u x + ↑(x.ofLp j) * ↑((Do k) u) x = ↑((Xo j) ((Do k) u) + if j = k then u else 0) x -/ split_ifs <;> simp [add_comm]
lemma Do_Do (k j u) : Do k (Do j u) = Do j (Do k u) := by
  ext x
  --> x : Space  ⊢ ↑((Do k) ((Do j) u)) x = ↑((Do j) ((Do k) u)) x
  have d : Differentiable ℝ (fderiv ℝ u) := (u.sw.smooth.fderiv_right (m := (⊤ : ℕ∞)) (by simp)).differentiable (by simp)
  have e : ∀ k j, Do k (Do j u) x = fderiv ℝ (fderiv ℝ u) x (ee k) (ee j) := fun k j => by
    --> ⊢ ↑((Do k) ((Do j) u)) x = ((fderiv ℝ (fderiv ℝ ↑u) x) (ee k)) (ee j)
    rw [Do_fd, funext (Do_fd u j), fderiv_clm_apply (d x) (by fun_prop)]; /-> ⊢ (fderiv ℝ (↑u) x ∘SL fderiv ℝ (fun x => ee j) x + (fderiv ℝ (fderiv ℝ ↑u) x).flip (ee j)) (ee k) = … -/ simp
  rw [e, e]
  --> ⊢ ((fderiv ℝ (fderiv ℝ ↑u) x) (ee k)) (ee j) = ((fderiv ℝ (fderiv ℝ ↑u) x) (ee j)) (ee k)
  exact u.sw.smooth.contDiffAt.isSymmSndFDerivAt (by simp; exact WithTop.coe_le_coe.2 le_top) _ _
lemma HD.int0 {E : Type*} [NormedAddCommGroup E] [NormedSpace ℝ E] [FiniteDimensional ℝ E] [MeasurableSpace E] [BorelSpace E]
    {μ : Measure E} [μ.IsAddHaarMeasure] {v : E} {f g : E → ℂ} (h : HD v f g) (a : Integrable f μ) (b : Integrable g μ) :
    ∫ x, g x ∂μ = 0 := by
  have := integral_bilinear_hasLineDerivAt_right_eq_neg_left_of_integrable (μ := μ) (f := fun _ => (1 : ℂ)) (f' := fun _ => 0)
    (g := f) (g' := g) (v := v) (B := ContinuousLinearMap.mul ℝ ℂ) (by simp) (by simpa) (by simpa)
    (by intro x; intros; exact HD.const (v := v) 1 x) (by intro x; intros; /-> x : E;  a✝ : x ∈ tsupport fun x => 1  ⊢ HasLineDerivAt ℝ f (g x) x v -/ exact h x)
  --> this : ∫ (x : E), ((ContinuousLinearMap.mul ℝ ℂ) 1) (g x) ∂μ = -∫ (x : E), ((ContinuousLinearMap.mul ℝ ℂ) 0) (f x) ∂μ
  simpa using this
lemma HD.cj {E : Type*} [NormedAddCommGroup E] [NormedSpace ℝ E] {v : E} {f g : E → ℂ} (h : HD v f g) :
    HD v (fun x => conj (f x)) fun x => conj (g x) := fun x => (h x).star
lemma inner_Do (k) (u v : SW) : inner ℂ (Do k u) v = -inner ℂ u (Do k v) := by
  have := ((u.hd k).cj.mul (v.hd k)).int0 (SW.int _ _) ((SW.int _ _).add (SW.int _ _))
  --> this : ∫ (x : Space), (starRingEnd ℂ) (↑((Do k) u) x) * ↑v x + (starRingEnd ℂ) (↑u x) * ↑((Do k) v) x ∂volume = 0
  rw [integral_add (SW.int _ _) (SW.int _ _)] at this
  --> this : (∫ (a : Space), (starRingEnd ℂ) (↑((Do k) u) a) * ↑v a) + ∫ (a : Space), (starRingEnd ℂ) (↑u a) * ↑((Do k) v) a = 0
  exact eq_neg_of_add_eq_zero_left this
lemma inner_Xo (k) (u v : SW) : inner ℂ (Xo k u) v = inner ℂ u (Xo k v) := by
  simp only [SW.inner_def]; congr 1; ext x; simp; /-> x : Space  ⊢ ↑(x.ofLp k) * (starRingEnd ℂ) (↑u x) * ↑v x = (starRingEnd ℂ) (↑u x) * (↑(x.ofLp k) * ↑v x) -/ ring
def Io : SW →ₗ[ℂ] ℂ where
  toFun u := ∫ x, u x
  map_add' u v := integral_add u.int1 v.int1
  map_smul' c u := integral_const_mul c _
lemma Io_def (u : SW) : Io u = ∫ x, u x := rfl
lemma Io_Do (k u) : Io (Do k u) = 0 := (SW.hd u k).int0 (SW.int1 _) (SW.int1 _)

/-- real multipliers -/
def Mu (g : Space → ℝ) : Prop := ∀ f, Sw f → Sw fun x => g x * f x
namespace Mu
variable {f g : Space → ℝ}
lemma congr (h : Mu f) (k : ∀ x, f x = g x) : Mu g := funext k ▸ h
lemma const (c : ℝ) : Mu fun _ => c := fun _ h => h.cmul c
lemma co (k : Fin 3) : Mu fun x => x k := fun _ h => h.co k
lemma add (a : Mu f) (b : Mu g) : Mu fun x => f x + g x := fun u h => ((a u h).add (b u h)).congr fun x => by push_cast; /-> ⊢ ↑(f x) * u x + ↑(g x) * u x = (↑(f x) + ↑(g x)) * u x -/ ring
lemma mul (a : Mu f) (b : Mu g) : Mu fun x => f x * g x := fun u h => (a _ (b u h)).congr fun x => by push_cast; /-> ⊢ ↑(f x) * (↑(g x) * u x) = ↑(f x) * ↑(g x) * u x -/ ring
lemma cmul (c : ℝ) (b : Mu g) : Mu fun x => c * g x := (const c).mul b
lemma sub (a : Mu f) (b : Mu g) : Mu fun x => f x - g x := (a.add (b.cmul (-1))).congr fun x => by ring
lemma sq (a : Mu f) : Mu fun x => f x ^ 2 := (a.mul a).congr fun x => by ring
lemma sum {ι : Type*} (s : Finset ι) {f : ι → Space → ℝ} (h : ∀ i ∈ s, Mu (f i)) : Mu fun x => ∑ i ∈ s, f i x := …  -- left out, as it's much like another proof
end Mu
def mu (g : Space → ℝ) (u : SW) : SW := SW.of fun x => g x * u x
def Vq (g : Space → ℝ) (u : SW) : ℝ := ∫ x, g x * ‖u x‖ ^ 2
namespace Mu
variable {f g : Space → ℝ}
lemma ap (h : Mu g) (u : SW) (x) : mu g u x = g x * u x := SW.of_apply (h _ u.sw) x
lemma pw (h : Mu g) (u : SW) (x) : conj (u x) * mu g u x = (g x * ‖u x‖ ^ 2 : ℝ) := by
  rw [h.ap, mul_left_comm, Complex.conj_mul']; /-> ⊢ ↑(g x) * ↑‖↑u x‖ ^ 2 = ↑(g x * ‖↑u x‖ ^ 2) -/ simp
lemma int (h : Mu g) (u : SW) : Integrable fun x => g x * ‖u x‖ ^ 2 := by
  have := (SW.int u (mu g u)).re; simp only [h.pw] at this; /-> this : Integrable (fun x => RCLike.re ↑(g x * ‖↑u x‖ ^ 2)) volume -/ exact this
lemma vq (h : Mu g) (u : SW) : inner ℂ u (mu g u) = Vq g u := by
  simp only [SW.inner_def, h.pw]; /-> ⊢ ∫ (x : Space), ↑(g x * ‖↑u x‖ ^ 2) = ↑(Vq g u) -/ exact integral_ofReal
lemma vqr (h : Mu g) (u : SW) : inner ℝ u (mu g u) = Vq g u := by rw [SW.rinner, h.vq]; /-> ⊢ (↑(Vq g u)).re = Vq g u -/ rfl
lemma adj (h : Mu g) (u v : SW) : inner ℂ (mu g u) v = inner ℂ u (mu g v) := by
  simp only [SW.inner_def, h.ap]; congr 1; ext x; simp; /-> x : Space  ⊢ ↑(g x) * (starRingEnd ℂ) (↑u x) * ↑v x = (starRingEnd ℂ) (↑u x) * (↑(g x) * ↑v x) -/ ring
lemma adjr (h : Mu g) (u v : SW) : inner ℝ (mu g u) v = inner ℝ u (mu g v) := by simp only [SW.rinner, h.adj]
lemma vadd (a : Mu f) (b : Mu g) (u) : Vq (fun x => f x + g x) u = Vq f u + Vq g u := by
  simp only [Vq, add_mul]; /-> ⊢ ∫ (x : Space), f x * ‖↑u x‖ ^ 2 + g x * ‖↑u x‖ ^ 2 = (∫ (x : Space), f x * ‖↑u x‖ ^ 2) + ∫ (x : Space), g x * ‖↑u x‖ ^ 2 -/ exact integral_add (a.int u) (b.int u)
lemma vsum {ι : Type*} (s : Finset ι) {f : ι → Space → ℝ} (h : ∀ i ∈ s, Mu (f i)) (u) :
    Vq (fun x => ∑ i ∈ s, f i x) u = ∑ i ∈ s, Vq (f i) u := by
  simp only [Vq, sum_mul]; /-> ⊢ ∫ (x : Space), ∑ i ∈ s, f i x * ‖↑u x‖ ^ 2 = ∑ i ∈ s, ∫ (x : Space), f i x * ‖↑u x‖ ^ 2 -/ exact integral_finset_sum _ fun i hi => (h i hi).int u
lemma vle (a : Mu f) (b : Mu g) (h : ∀ x, f x ≤ g x) (u) : Vq f u ≤ Vq g u :=
  integral_mono (a.int u) (b.int u) fun x => mul_le_mul_of_nonneg_right (h x) (by positivity)
lemma vmu (a : Mu f) (g u) : Vq g (mu f u) = Vq (fun x => f x ^ 2 * g x) u := by
  simp only [Vq, a.ap]; congr 1; ext x; simp [mul_pow]; /-> x : Space  ⊢ g x * (f x ^ 2 * ‖↑u x‖ ^ 2) = f x ^ 2 * g x * ‖↑u x‖ ^ 2 -/ ring
end Mu
lemma Vq_cmul (c : ℝ) (g : Space → ℝ) (u) : Vq (fun x => c * g x) u = c * Vq g u := by simp only [Vq, mul_assoc, integral_const_mul]
lemma Vq_const (c : ℝ) (u) : Vq (fun _ => c) u = c * ‖u‖ ^ 2 := by rw [SW.norm_sq, Vq, integral_const_mul]

def Av (x : Space) (k : Fin 3) : ℝ := ![-(13 / 20), 13 / 20, 0] k * x (![1, 0, 0] k)
def Pm (k : Fin 3) : SW →ₗ[ℂ] SW := Do k + (Complex.I * (![-(13 / 20), 13 / 20, 0] k : ℝ)) • Xo (![1, 0, 0] k)
lemma Pm_apply (k u x) : Pm k u x = Do k u x + Complex.I * Av x k * u x := by simp [Pm, Av]; /-> ⊢ Complex.I * ↑(![-(13 / 20), 13 / 20, 0] k) * (↑(x.ofLp (![1, 0, 0] k)) * ↑u x) = Complex.I * (↑(![-(13 / 20), 13 / 20, 0] k) * ↑(x.ofLp (![1, 0, 0] k))) * ↑u x -/ ring
lemma inner_Pm (k) (u v : SW) : inner ℂ (Pm k u) v = -inner ℂ u (Pm k v) := by
  simp [Pm, inner_Do, inner_Xo, inner_add_left, inner_add_right, inner_smul_left, inner_smul_right]; /-> ⊢ -inner ℂ u ((Do k) v) + -(Complex.I * ↑(![-(13 / 20), 13 / 20, 0] k) * inner ℂ u ((Xo (![1, 0, 0] k)) v)) = -(Complex.I * ↑(![-(13 / 20), 13 / 20, 0] k) * inner ℂ u ((Xo (![1, 0, 0] k)) v)) + -inner ℂ u ((Do k) v) -/ ring
def Tq (u : SW) : ℝ := (∑ k, ‖Pm k u‖ ^ 2) / 2
def To : SW →ₗ[ℂ] SW := (-1 / 2 : ℂ) • ∑ k, Pm k ∘ₗ Pm k
lemma inner_To (u v : SW) : inner ℂ u (To v) = (∑ k, inner ℂ (Pm k u) (Pm k v)) / 2 := by
  simp [To, inner_Pm, inner_smul_right, inner_sum]; /-> ⊢ -1 / 2 * ∑ i, inner ℂ u ((Pm i) ((Pm i) v)) = (-∑ i, inner ℂ u ((Pm i) ((Pm i) v))) / 2 -/ ring
lemma rinner_To (u v : SW) : inner ℝ u (To v) = (∑ k, inner ℝ (Pm k u) (Pm k v)) / 2 := by
  simp [SW.rinner, inner_To]
def RD (k : Fin 3) (f g : Space → ℝ) : Prop := HD (ee k) (fun x => (f x : ℂ)) fun x => (g x : ℂ)
lemma ims {J J1 J2 : Space → ℝ} {k} (m : Mu J) (m1 : Mu J1) (m2 : Mu J2) (d : RD k J J1) (d1 : RD k J1 J2) (u : SW) :
    ‖Pm k (mu J u)‖ ^ 2 + Vq (fun x => J x * J2 x) u = Vq (fun x => J x ^ 2) (Pm k u) := by
  have p : ∀ {f g}, Mu f → Mu g → RD k f g → Pm k (mu f u) = mu f (Pm k u) + mu g u := fun a b c => by
    --> a : Mu f✝;  b : Mu g✝;  c : RD k f✝ g✝  ⊢ (Pm k) (mu f✝ u) = mu f✝ ((Pm k) u) + mu g✝ u
    ext x; simp only [SW.add_apply, Pm_apply, Do_eq (HD.mul c (u.hd k)) (a.ap u), a.ap, b.ap]; /-> x : Space  ⊢ ↑(g✝ x) * ↑u x + ↑(f✝ x) * ↑((Do k) u) x + Complex.I * ↑(Av x k) * (↑(f✝ x) * ↑u x) = ↑(f✝ x) * (↑((Do k) u) x + Complex.I * ↑(Av x k) * ↑u x) + ↑(g✝ x) * ↑u x -/ ring
  have h := congrArg Complex.re (inner_Pm k (mu J u) (mu J1 u))
  --> h : (inner ℂ ((Pm k) (mu J u)) (mu J1 u)).re = (-inner ℂ (mu J u) ((Pm k) (mu J1 u))).re
  simp only [Complex.neg_re, ← SW.rinner, p m m1 d, p m1 m2 d1] at h
  --> h : inner ℝ (mu J ((Pm k) u) + mu J1 u) (mu J1 u) = -inner ℝ (mu J u) (mu J1 ((Pm k) u) + mu J2 u)
  have e1 : inner ℝ (mu J u) (mu J1 (Pm k u)) = inner ℝ (mu J (Pm k u)) (mu J1 u) := by
    rw [real_inner_comm, m.adjr, m1.adjr]; congr 1; ext x; simp only [m.ap, m1.ap]; /-> x : Space  ⊢ ↑(J1 x) * (↑(J x) * ↑u x) = ↑(J x) * (↑(J1 x) * ↑u x) -/ ring
  have e2 : inner ℝ (mu J u) (mu J2 u) = Vq (fun x => J x * J2 x) u := by
    rw [m.adjr, ← (m.mul m2).vqr]; congr 1; ext x; /-> x : Space  ⊢ ↑(mu J (mu J2 u)) x = ↑(mu (fun x => J x * J2 x) u) x -/ simp [m.ap, m2.ap, (m.mul m2).ap, mul_assoc]
  have e3 := m.vmu (fun _ => 1) (Pm k u)
  --> e3 : Vq (fun x => 1) (mu J ((Pm k) u)) = Vq (fun x => J x ^ 2 * 1) ((Pm k) u)
  simp only [Vq_const, mul_one] at e3
  --> e3 : 1 * ‖mu J ((Pm k) u)‖ ^ 2 = Vq (fun x => J x ^ 2) ((Pm k) u)
  rw [inner_add_left, inner_add_right, real_inner_self_eq_norm_sq] at h
  --> h : inner ℝ (mu J ((Pm k) u)) (mu J1 u) + ‖mu J1 u‖ ^ 2 = -(inner ℝ (mu J u) (mu J1 ((Pm k) u)) + inner ℝ (mu J u) (mu J2 u))
  rw [p m m1 d, norm_add_sq_real]; /-> ⊢ ‖mu J ((Pm k) u)‖ ^ 2 + 2 * inner ℝ (mu J ((Pm k) u)) (mu J1 u) + ‖mu J1 u‖ ^ 2 + Vq (fun x => J x * J2 x) u = Vq (fun x => J x ^ 2) ((Pm k) u) -/ linarith

def ww (x : Space) : ℂ := x 0 + Complex.I * x 1
def wb (x : Space) : ℂ := x 0 - Complex.I * x 1
@[simp] lemma cj_ww (x) : conj (ww x) = wb x := by simp [ww, wb]; ring
@[simp] lemma cj_wb (x) : conj (wb x) = ww x := by simp [ww, wb]
lemma ww_wb (x) : ww x * wb x = (x 0 : ℂ) ^ 2 + (x 1 : ℂ) ^ 2 := by
  unfold ww wb; linear_combination (-(x 1 : ℂ) ^ 2) * Complex.I_sq
structure GP where
  (a c : ℝ) (b1 b2 b3 e : ℂ)
def GP.f (g : GP) (x : Space) : ℂ :=
  Complex.exp (g.b1 * ww x + g.b2 * wb x + g.b3 * x 2 - g.a * ((x 0 : ℂ) ^ 2 + (x 1 : ℂ) ^ 2) - g.c * (x 2 : ℂ) ^ 2 - g.e)
def GP.Pos (g : GP) : Prop := 0 < g.a ∧ 0 < g.c
lemma GP.gx (g : GP) (x) : g.f x = Complex.exp (-g.e) * gx ![g.a, g.a, g.c] ![g.b1 + g.b2, Complex.I * (g.b1 - g.b2), g.b3] x := by
  rw [GP.f, _root_.gx, ← Complex.exp_add]; congr 1; simp [Fin.sum_univ_three, ww, wb]; /-> ⊢ g.b1 * (↑(x.ofLp 0) + Complex.I * ↑(x.ofLp 1)) + g.b2 * (↑(x.ofLp 0) - Complex.I * ↑(x.ofLp 1)) + g.b3 * ↑(x.ofLp 2) - ↑g.a * (↑(x.ofLp 0) ^ 2 + ↑(x.ofLp 1) ^ 2) - ↑g.c * ↑(x.ofLp 2) ^ 2 - g.e = -g.e + ((g.b1 + g.b2) * ↑(x.ofLp 0) + Complex.I * (g.b1 - g.b2) * ↑(x.ofLp 1) + g.b3 * ↑(x.ofLp 2) - (↑g.a * ↑(x.ofLp 0) ^ 2 + ↑g.a * ↑(x.ofLp 1) ^ 2 + ↑g.c * ↑(x.ofLp 2) ^ 2)) -/ ring
def mon (X : ℂ) (p q v : ℕ) (x : Space) : ℂ := (ww x - X) ^ p * (wb x - X) ^ q * (x 2 : ℂ) ^ v
lemma Sw.mon {f} (h : Sw f) (X p q v) : Sw fun x => mon X p q v x * f x := by
  have k : ∀ (a b c d : ℂ) (n : ℕ) {f}, Sw f → Sw fun x => (a * x 0 + b * x 1 + c * x 2 + d) ^ n * f x := by
    intro a b c d n f h
    --> h✝ : Sw f✝;  a b c d : ℂ;  n : ℕ
    induction n with
    --> ⊢ Sw fun x => (a * ↑(x.ofLp 0) + b * ↑(x.ofLp 1) + c * ↑(x.ofLp 2) + d) ^ 0 * f x
    | zero => simpa
    --> i : Sw fun x => (a * ↑(x.ofLp 0) + b * ↑(x.ofLp 1) + c * ↑(x.ofLp 2) + d) ^ n * f x
    --> ⊢ Sw fun x => (a * ↑(x.ofLp 0) + b * ↑(x.ofLp 1) + c * ↑(x.ofLp 2) + d) ^ (n + 1) * f x
    | succ n i => exact (((((i.co 0).cmul a).add ((i.co 1).cmul b)).add ((i.co 2).cmul c)).add (i.cmul d)).congr fun x => by ring
  refine (k 1 Complex.I 0 (-X) p (k 1 (-Complex.I) 0 (-X) q (k 0 0 1 0 v h))).congr fun x => ?_
  --> x : Space
  --> ⊢ (1 * ↑(x.ofLp 0) + Complex.I * ↑(x.ofLp 1) + 0 * ↑(x.ofLp 2) + -X) ^ p * ((1 * ↑(x.ofLp 0) + -Complex.I * ↑(x.ofLp 1) + 0 * ↑(x.ofLp 2) + -X) ^ q * ((0 * ↑(x.ofLp 0) + 0 * ↑(x.ofLp 1) + 1 * ↑(x.ofLp 2) + 0) ^ v * f x)) = _root_.mon X p q v x * f x
  simp [_root_.mon, ww, wb, sub_eq_add_neg, mul_assoc]
def pg (g : GP) (X : ℂ) (p q v : ℕ) : SW := SW.of fun x => mon X p q v x * g.f x
lemma GP.Pos.ap {g : GP} (h : g.Pos) (X p q v x) : pg g X p q v x = mon X p q v x * g.f x :=
  SW.of_apply ((((Sw.ga _ _ (by simp [Fin.forall_fin_succ, h.1, h.2])).cmul _).congr fun x => (g.gx x).symm).mon _ _ _ _) x
def gr (a c X : ℝ) (x : Space) : ℝ := Real.exp (-(a * ((x 0 - X) ^ 2 + x 1 ^ 2) + c * x 2 ^ 2))
lemma gr_eq (a c X : ℝ) (x) : (gr a c X x : ℂ) = GP.f ⟨a, c, a * X, a * X, 0, a * X ^ 2⟩ x := by
  simp only [gr, GP.f, ww, wb]; push_cast; congr 1; /-> ⊢ -(↑a * ((↑(x.ofLp 0) - ↑X) ^ 2 + ↑(x.ofLp 1) ^ 2) + ↑c * ↑(x.ofLp 2) ^ 2) = ↑a * ↑X * (↑(x.ofLp 0) + Complex.I * ↑(x.ofLp 1)) + ↑a * ↑X * (↑(x.ofLp 0) - Complex.I * ↑(x.ofLp 1)) + 0 * ↑(x.ofLp 2) - ↑a * (↑(x.ofLp 0) ^ 2 + ↑(x.ofLp 1) ^ 2) - ↑c * ↑(x.ofLp 2) ^ 2 - ↑a * ↑X ^ 2 -/ ring
lemma Mu.gr {a c : ℝ} (ha : 0 ≤ a) (hc : 0 ≤ c) (X) : Mu (gr a c X) := fun f h => by
  --> ⊢ Sw fun x => ↑(_root_.gr a c X x) * f x
  simp only [gr_eq, GP.gx, mul_assoc (Complex.exp _)]
  --> ⊢ Sw fun x => Complex.exp (-(↑a * ↑X ^ 2)) * (gx ![a, a, c] ![↑a * ↑X + ↑a * ↑X, Complex.I * (↑a * ↑X - ↑a * ↑X), 0] x * f x)
  exact (h.gmul _ _ (by simp [Fin.forall_fin_succ, ha, hc])).cmul _
lemma gr_pos (a c X x) : 0 < gr a c X x := Real.exp_pos _
lemma gr_le {a c : ℝ} (ha : 0 ≤ a) (hc : 0 ≤ c) (X x) : gr a c X x ≤ 1 := Real.exp_le_one_iff.2 (neg_nonpos.2 (by positivity))
lemma Bd.gr {a c : ℝ} (ha : 0 ≤ a) (hc : 0 ≤ c) (X) : Bd (gr a c X) :=
  Bd.mk (by unfold _root_.gr; fun_prop) 1 fun x => by rw [abs_of_pos (gr_pos ..)]; /-> ⊢ _root_.gr a c X x ≤ 1 -/ exact gr_le ha hc X x
def dW : SW →ₗ[ℂ] SW := Do 0 - Complex.I • Do 1
def dV : SW →ₗ[ℂ] SW := Do 0 + Complex.I • Do 1
def oW : SW →ₗ[ℂ] SW := Xo 0 + Complex.I • Xo 1
def oV : SW →ₗ[ℂ] SW := Xo 0 - Complex.I • Xo 1
@[simp] lemma oW_apply (u x) : oW u x = ww x * u x := by simp [oW, ww]; /-> ⊢ ↑(x.ofLp 0) * ↑u x + Complex.I * (↑(x.ofLp 1) * ↑u x) = (↑(x.ofLp 0) + Complex.I * ↑(x.ofLp 1)) * ↑u x -/ ring
@[simp] lemma oV_apply (u x) : oV u x = wb x * u x := by simp [oV, wb]; /-> ⊢ ↑(x.ofLp 0) * ↑u x - Complex.I * (↑(x.ofLp 1) * ↑u x) = (↑(x.ofLp 0) - Complex.I * ↑(x.ofLp 1)) * ↑u x -/ ring
macro "ringI" : tactic => `(tactic| (rw [← sub_eq_zero]; ring_nf <;> (simp only [Complex.I_sq]; ring1)))
lemma GP.Pos.der {g : GP} (h : g.Pos) (X : ℂ) (p q v : ℕ) :
    dW (pg g X p q v) = (2 * p : ℂ) • pg g X (p - 1) q v - (2 * g.a : ℂ) • pg g X p (q + 1) v + (2 * (g.b1 - g.a * X)) • pg g X p q v ∧
    dV (pg g X p q v) = (2 * q : ℂ) • pg g X p (q - 1) v - (2 * g.a : ℂ) • pg g X (p + 1) q v + (2 * (g.b2 - g.a * X)) • pg g X p q v ∧
    Do 2 (pg g X p q v) = (v : ℂ) • pg g X p q (v - 1) - (2 * g.c : ℂ) • pg g X p q (v + 1) + g.b3 • pg g X p q v := by
  have a : ∀ k, HD (ee k) ww _ := fun k => (HD.co k 0).add ((HD.co k 1).cmul Complex.I)
  --> a : ∀ (k : Fin 3), HD (ee k) ww fun x => (if 0 = k then 1 else 0) + Complex.I * if 1 = k then 1 else 0
  have b : ∀ k, HD (ee k) wb _ := fun k => (HD.co k 0).sub ((HD.co k 1).cmul Complex.I)
  --> b : ∀ (k : Fin 3), HD (ee k) wb fun x => (if 0 = k then 1 else 0) - Complex.I * if 1 = k then 1 else 0
  have c : ∀ k, HD (ee k) g.f fun x => g.f x * _ := fun k => (((((((a k).cmul g.b1).add ((b k).cmul g.b2)).add ((HD.co k 2).cmul g.b3)).sub
    ((((HD.co k 0).pow 2).add ((HD.co k 1).pow 2)).cmul g.a)).sub (((HD.co k 2).pow 2).cmul g.c)).sub (HD.const g.e)).exp
  --> c : ∀ (k : Fin 3), HD (ee k) g.f fun x => g.f x * ((g.b1 * ((if 0 = k then 1 else 0) + Complex.I * if 1 = k then 1 else 0) + g.b2 * ((if 0 = k then 1 else 0) - Complex.I * if 1 = k then 1 else 0) + g.b3 * if 2 = k then 1 else 0) - ↑g.a * ((↑2 * ↑(x.ofLp 0) ^ (2 - 1) * if 0 = k then 1 else 0) + ↑2 * ↑(x.ofLp 1) ^ (2 - 1) * if 1 = k then 1 else 0) - ↑g.c * (↑2 * ↑(x.ofLp 2) ^ (2 - 1) * if 2 = k then 1 else 0) - 0)
  have d := fun k => Do_eq ((((((a k).sub (HD.const X)).pow p).mul (((b k).sub (HD.const X)).pow q)).mul ((HD.co k 2).pow v)).mul (c k)) (h.ap X p q v)
  refine ⟨?_, ?_, ?_⟩ <;> ext x <;> simp [dW, dV, d, h.ap, mon, pow_succ] <;>
    generalize (ww x - X) ^ p = A <;> generalize (wb x - X) ^ q = B <;>
    generalize (ww x - X) ^ (p - 1) = A' <;> generalize (wb x - X) ^ (q - 1) = B' <;> (try simp only [ww, wb]) <;> ringI
lemma To_eq (u : SW) : To u = (13 / 20 : ℂ) • u + (1 / 2 : ℂ) • ((13 / 20 : ℂ) • oW (dW u + (13 / 20 : ℂ) • oV u) -
    dV (dW u + (13 / 20 : ℂ) • oV u) - Do 2 (Do 2 u)) := by
  ext x; simp [To, Fin.sum_univ_three, Pm, dW, dV, oW, oV, Do_Xo, Do_Do 1 0]; /-> x : Space  ⊢ (long) -/ ringI
def lond (a c X : ℝ) : GP := ⟨a, c, a * X - 13 / 40 * X, a * X + 13 / 40 * X, 0, a * X ^ 2⟩
lemma To_pg {a c X : ℝ} (h : (lond a c X).Pos) (p q v : ℕ) : To (pg (lond a c X) X p q v) =
    (2 * a * (p + q + 1) + 13 / 20 * (p - q) + c * (2 * v + 1) : ℝ) • pg (lond a c X) X p q v +
    (-(2 * p * q) : ℝ) • pg (lond a c X) X (p - 1) (q - 1) v + (169 / 800 - 2 * a * a : ℝ) • pg (lond a c X) X (p + 1) (q + 1) v +
    (-(v * (v - 1 : ℕ)) / 2 : ℝ) • pg (lond a c X) X p q (v - 2) + (-(2 * c * c) : ℝ) • pg (lond a c X) X p q (v + 2) := by
  have e1 : ∀ p q v, oW (pg (lond a c X) X p q v) = pg (lond a c X) X (p + 1) q v + (X : ℂ) • pg (lond a c X) X p q v := by
    intro p q v; ext x; simp [h.ap, mon, pow_succ]; generalize (ww x - X) ^ p = A; /-> x : Space;  A : ℂ  ⊢ ww x * (A * (wb x - ↑X) ^ q * ↑(x.ofLp 2) ^ v * (lond a c X).f x) = A * (ww x - ↑X) * (wb x - ↑X) ^ q * ↑(x.ofLp 2) ^ v * (lond a c X).f x + ↑X * (A * (wb x - ↑X) ^ q * ↑(x.ofLp 2) ^ v * (lond a c X).f x) -/ ring
  have e2 : ∀ p q v, oV (pg (lond a c X) X p q v) = pg (lond a c X) X p (q + 1) v + (X : ℂ) • pg (lond a c X) X p q v := by
    intro p q v; ext x; simp [h.ap, mon, pow_succ]; generalize (wb x - X) ^ q = A; /-> x : Space;  A : ℂ  ⊢ wb x * ((ww x - ↑X) ^ p * A * ↑(x.ofLp 2) ^ v * (lond a c X).f x) = (ww x - ↑X) ^ p * (A * (wb x - ↑X)) * ↑(x.ofLp 2) ^ v * (lond a c X).f x + ↑X * ((ww x - ↑X) ^ p * A * ↑(x.ofLp 2) ^ v * (lond a c X).f x) -/ ring
  simp only [To_eq, (h.der _ _ _ _).1, (h.der _ _ _ _).2.1, (h.der _ _ _ _).2.2, map_add, map_sub, map_smul, e1, e2, SW.rsmul,
    Nat.add_sub_cancel, Nat.sub_sub]
  generalize pg (lond a c X) X = F
  --> F : ℕ → ℕ → ℕ → SW  ⊢ (long)
  ext x
  --> x : Space  ⊢ (long)
  rcases p with _ | p <;> rcases v with _ | v <;> simp [lond] <;> ring

section
variable {R : Type*} [CommRing R]
def HH (u v s : R) (p q : ℕ) : R := ∑ k ∈ range (min p q + 1), k.factorial * p.choose k * q.choose k * s ^ k * (u ^ (p - k) * v ^ (q - k))
lemma HH_ext (u v s : R) (p q N : ℕ) (h : min p q < N) :
    HH u v s p q = ∑ k ∈ range N, k.factorial * p.choose k * q.choose k * s ^ k * (u ^ (p - k) * v ^ (q - k)) := by
  refine sum_subset (range_mono h) fun k _ hk => ?_
  --> k : ℕ;  x✝ : k ∈ range N;  hk : k ∉ range (min p q + 1)
  --> ⊢ ↑k.factorial * ↑(p.choose k) * ↑(q.choose k) * s ^ k * (u ^ (p - k) * v ^ (q - k)) = 0
  have : p < k ∨ q < k := by simp only [mem_range] at hk; /-> hk : ¬k < min p q + 1 -/ omega
  rcases this with h | h <;> simp [Nat.choose_eq_zero_of_lt h]
lemma HH_zero (u v s : R) (q) : HH u v s 0 q = v ^ q := by simp [HH]
lemma HH_succ (u v s : R) (p q : ℕ) : HH u v s (p + 1) q = u * HH u v s p q + s * q * HH u v s p (q - 1) := by
  rcases q with _ | q
  --> ⊢ HH u v s (p + 1) 0 = u * HH u v s p 0 + s * ↑0 * HH u v s p (0 - 1)
  · simp [HH]; /-> ⊢ u ^ (p + 1) = u * u ^ p -/ ring
  --> ⊢ HH u v s (p + 1) (q + 1) = u * HH u v s p (q + 1) + s * ↑(q + 1) * HH u v s p (q + 1 - 1)
  rw [HH_ext _ _ _ _ _ (p + 1 + 1) (by omega), HH_ext _ _ _ p _ (p + 1 + 1) (by omega), HH_ext _ _ _ p _ (p + 1) (by omega),
    sum_range_succ' _ (p + 1), sum_range_succ' _ (p + 1), mul_add, add_right_comm, mul_sum, mul_sum, ← sum_add_distrib]
  congr 1
  · refine sum_congr rfl fun k hk => ?_
    --> k : ℕ;  hk : k ∈ range (p + 1)
    --> ⊢ ↑(k + 1).factorial * ↑((p + 1).choose (k + 1)) * ↑((q + 1).choose (k + 1)) * s ^ (k + 1) * (u ^ (p + 1 - (k + 1)) * v ^ (q + 1 - (k + 1))) = u * (↑(k + 1).factorial * ↑(p.choose (k + 1)) * ↑((q + 1).choose (k + 1)) * s ^ (k + 1) * (u ^ (p - (k + 1)) * v ^ (q + 1 - (k + 1)))) + s * ↑(q + 1) * (↑k.factorial * ↑(p.choose k) * ↑((q + 1 - 1).choose k) * s ^ k * (u ^ (p - k) * v ^ (q + 1 - 1 - k)))
    have h1 : ((q + 1 : ℕ) * q.choose k : R) = (q + 1).choose (k + 1) * (k + 1 : ℕ) := by
      rw [← Nat.cast_mul, ← Nat.cast_mul, Nat.add_one_mul_choose_eq]
    have h2 : (p.choose (k + 1) : R) * u ^ (p - k) = p.choose (k + 1) * u ^ (p - (k + 1)) * u := by
      by_cases h : p < k + 1
      --> h : p < k + 1
      · simp [Nat.choose_eq_zero_of_lt h]
      --> h : ¬p < k + 1
      · rw [show p - k = p - (k + 1) + 1 by omega]; /-> ⊢ ↑(p.choose (k + 1)) * u ^ (p - (k + 1) + 1) = ↑(p.choose (k + 1)) * u ^ (p - (k + 1)) * u -/ ring
    simp only [Nat.choose_succ_succ' p, Nat.factorial_succ, Nat.add_sub_add_right, Nat.add_sub_cancel]
    --> ⊢ ↑((k + 1) * k.factorial) * ↑(p.choose k + p.choose (k + 1)) * ↑((q + 1).choose (k + 1)) * s ^ (k + 1) * (u ^ (p - k) * v ^ (q - k)) = u * (↑((k + 1) * k.factorial) * ↑(p.choose (k + 1)) * ↑((q + 1).choose (k + 1)) * s ^ (k + 1) * (u ^ (p - (k + 1)) * v ^ (q - k))) + s * ↑(q + 1) * (↑k.factorial * ↑(p.choose k) * ↑(q.choose k) * s ^ k * (u ^ (p - k) * v ^ (q - k)))
    push_cast at h1 ⊢
    --> h1 : (↑q + 1) * ↑(q.choose k) = ↑((q + 1).choose (k + 1)) * (↑k + 1)
    --> ⊢ (↑k + 1) * ↑k.factorial * (↑(p.choose k) + ↑(p.choose (k + 1))) * ↑((q + 1).choose (k + 1)) * s ^ (k + 1) * (u ^ (p - k) * v ^ (q - k)) = u * ((↑k + 1) * ↑k.factorial * ↑(p.choose (k + 1)) * ↑((q + 1).choose (k + 1)) * s ^ (k + 1) * (u ^ (p - (k + 1)) * v ^ (q - k))) + s * (↑q + 1) * …
    linear_combination (-(k.factorial * p.choose k * s ^ (k + 1) * u ^ (p - k) * v ^ (q - k))) * h1 +
      ((k + 1) * k.factorial * (q + 1).choose (k + 1) * s ^ (k + 1) * v ^ (q - k)) * h2
  --> ⊢ ↑(Nat.factorial 0) * ↑((p + 1).choose 0) * ↑((q + 1).choose 0) * s ^ 0 * (u ^ (p + 1 - 0) * v ^ (q + 1 - 0)) = u * (↑(Nat.factorial 0) * ↑(p.choose 0) * ↑((q + 1).choose 0) * s ^ 0 * (u ^ (p - 0) * v ^ (q + 1 - 0)))
  · simp; /-> ⊢ u ^ (p + 1) * v ^ (q + 1) = u * (u ^ p * v ^ (q + 1)) -/ ring
lemma HH_uniq (u v s : R) (F : ℕ → ℕ → R) (h0 : ∀ q, F 0 (q + 1) = v * F 0 q)
    (h1 : ∀ p q, F (p + 1) q = u * F p q + s * q * F p (q - 1)) (p q) : F p q = HH u v s p q * F 0 0 := by
  induction p generalizing q with
  --> ⊢ F 0 q = HH u v s 0 q * F 0 0
  | zero => rw [HH_zero]; induction q with
    --> ⊢ F 0 0 = v ^ 0 * F 0 0
    | zero => simp
    --> i : F 0 q = v ^ q * F 0 0  ⊢ F 0 (q + 1) = v ^ (q + 1) * F 0 0
    | succ q i => rw [h0, i]; /-> ⊢ v * (v ^ q * F 0 0) = v ^ (q + 1) * F 0 0 -/ ring
  --> i : ∀ (q : ℕ), F p q = HH u v s p q * F 0 0  ⊢ F (p + 1) q = HH u v s (p + 1) q * F 0 0
  | succ p i => rw [h1, HH_succ, i, i]; /-> ⊢ u * (HH u v s p q * F 0 0) + s * ↑q * (HH u v s p (q - 1) * F 0 0) = (u * HH u v s p q + s * ↑q * HH u v s p (q - 1)) * F 0 0 -/ ring
def df : ℕ → ℕ
  | 0 => 1
  | 1 => 0
  | n + 2 => (n + 1) * df n
def He (t s : R) (n : ℕ) : R := ∑ k ∈ range (n + 1), n.choose k * (df k * s ^ (k / 2) * t ^ (n - k))
lemma He_succ (t s : R) (n : ℕ) : He t s (n + 1) = t * He t s n + s * n * He t s (n - 1) := by
  rw [He, sum_choose_succ_mul (fun k j => (df k : R) * s ^ (k / 2) * t ^ j)]
  --> ⊢ ∑ i ∈ range (n + 1), ↑(n.choose i) * (↑(df i) * s ^ (i / 2) * t ^ (n + 1 - i)) + ∑ i ∈ range (n + 1), ↑(n.choose i) * (↑(df (i + 1)) * s ^ ((i + 1) / 2) * t ^ (n - i)) = …
  congr 1
  --> ⊢ ∑ i ∈ range (n + 1), ↑(n.choose i) * (↑(df i) * s ^ (i / 2) * t ^ (n + 1 - i)) = t * He t s n
  · rw [He, mul_sum]; refine sum_congr rfl fun k hk => ?_
    --> k : ℕ;  hk : k ∈ range (n + 1)
    --> ⊢ ↑(n.choose k) * (↑(df k) * s ^ (k / 2) * t ^ (n + 1 - k)) = t * (↑(n.choose k) * (↑(df k) * s ^ (k / 2) * t ^ (n - k)))
    rw [show n + 1 - k = n - k + 1 by simp at hk; omega]; /-> ⊢ ↑(n.choose k) * (↑(df k) * s ^ (k / 2) * t ^ (n - k + 1)) = … -/ ring
  --> ⊢ … = s * ↑n * He t s (n - 1)
  · rcases n with _ | n
    --> ⊢ ∑ i ∈ range (0 + 1), ↑(Nat.choose 0 i) * (↑(df (i + 1)) * s ^ ((i + 1) / 2) * t ^ (0 - i)) = s * ↑0 * He t s (0 - 1)
    · simp [df]
    --> ⊢ ∑ i ∈ range (n + 1 + 1), ↑((n + 1).choose i) * (↑(df (i + 1)) * s ^ ((i + 1) / 2) * t ^ (n + 1 - i)) = s * ↑(n + 1) * He t s (n + 1 - 1)
    rw [sum_range_succ', He, mul_sum]
    --> ⊢ ∑ k ∈ range (n + 1), ↑((n + 1).choose (k + 1)) * (↑(df (k + 1 + 1)) * s ^ ((k + 1 + 1) / 2) * t ^ (n + 1 - (k + 1))) + ↑((n + 1).choose 0) * (↑(df (0 + 1)) * s ^ ((0 + 1) / 2) * t ^ (n + 1 - 0)) = ∑ i ∈ range (n + 1 - 1 + 1), s * ↑(n + 1) * (↑((n + 1 - 1).choose i) * (↑(df i) * s ^ (i / 2) * t ^ (n + 1 - 1 - i)))
    simp only [df, Nat.cast_zero, zero_mul, mul_zero, add_zero, Nat.add_sub_cancel, Nat.add_sub_add_right]
    --> ⊢ ∑ x ∈ range (n + 1), ↑((n + 1).choose (x + 1)) * (↑((x + 1) * df x) * s ^ ((x + 1 + 1) / 2) * t ^ (n - x)) = ∑ x ∈ range (n + 1), s * ↑(n + 1) * (↑(n.choose x) * (↑(df x) * s ^ (x / 2) * t ^ (n - x)))
    refine sum_congr rfl fun k hk => ?_
    --> k : ℕ;  hk : k ∈ range (n + 1)
    --> ⊢ ↑((n + 1).choose (k + 1)) * (↑((k + 1) * df k) * s ^ ((k + 1 + 1) / 2) * t ^ (n - k)) = s * ↑(n + 1) * (↑(n.choose k) * (↑(df k) * s ^ (k / 2) * t ^ (n - k)))
    have h1 : ((n + 1 : ℕ) * n.choose k : R) = (n + 1).choose (k + 1) * (k + 1 : ℕ) := by
      rw [← Nat.cast_mul, ← Nat.cast_mul, Nat.add_one_mul_choose_eq]
    rw [show (k + 1 + 1) / 2 = k / 2 + 1 by omega]; push_cast at h1 ⊢
    --> h1 : (↑n + 1) * ↑(n.choose k) = ↑((n + 1).choose (k + 1)) * (↑k + 1)
    --> ⊢ ↑((n + 1).choose (k + 1)) * ((↑k + 1) * ↑(df k) * s ^ (k / 2 + 1) * t ^ (n - k)) = s * (↑n + 1) * …
    linear_combination (-(df k * s ^ (k / 2 + 1) * t ^ (n - k))) * h1
lemma He_uniq (t s : R) (F : ℕ → R) (h : ∀ n, F (n + 1) = t * F n + s * n * F (n - 1)) (n) : F n = He t s n * F 0 := by
  induction n using Nat.strong_induction_on with
  | _ n i =>
    --> i : ∀ m < n, F m = He t s m * F 0
    rcases n with _ | n
    --> i : ∀ m < 0, F m = He t s m * F 0  ⊢ F 0 = He t s 0 * F 0
    · simp [He, df]
    --> i : ∀ m < n + 1, F m = He t s m * F 0  ⊢ F (n + 1) = He t s (n + 1) * F 0
    · rw [h, He_succ, i n (by omega), i (n - 1) (by omega)]; /-> ⊢ t * (He t s n * F 0) + s * ↑n * (He t s (n - 1) * F 0) = (t * He t s n + s * ↑n * He t s (n - 1)) * F 0 -/ ring
lemma He_zero (s : R) (n) : He 0 s n = df n * s ^ (n / 2) := by
  rw [He, sum_range_succ, sum_eq_zero]; /-> ⊢ 0 + ↑(n.choose n) * (↑(df n) * s ^ (n / 2) * 0 ^ (n - n)) = ↑(df n) * s ^ (n / 2) -/ · simp
  --> ⊢ ∀ x ∈ range n, ↑(n.choose x) * (↑(df x) * s ^ (x / 2) * 0 ^ (n - x)) = 0
  intro k hk; rw [zero_pow (by simp at hk; omega)]; /-> k : ℕ;  hk : k ∈ range n  ⊢ ↑(n.choose k) * (↑(df k) * s ^ (k / 2) * 0) = 0 -/ simp
end
lemma GP.Pos.int {g : GP} (h : g.Pos) (X : ℂ) (p q v : ℕ) : ∫ x, mon X p q v x * g.f x =
    HH (g.b2 / g.a - X) (g.b1 / g.a - X) (1 / g.a) p q * He (g.b3 / (2 * g.c)) (1 / (2 * g.c)) v *
    ((Real.pi / g.a * √(Real.pi / g.c) : ℝ) * Complex.exp (g.b1 * g.b2 / g.a + g.b3 ^ 2 / (4 * g.c) - g.e)) := by
  have ha : (g.a : ℂ) ≠ 0 := by simpa using h.1.ne'
  have hc : (g.c : ℂ) ≠ 0 := by simpa using h.2.ne'
  have a := fun p q v => congrArg Io (h.der X p q v).1
  --> a : ∀ (p q v : ℕ), Io (dW (pg g X p q v)) = Io ((2 * ↑p) • pg g X (p - 1) q v - (2 * ↑g.a) • pg g X p (q + 1) v + (2 * (g.b1 - ↑g.a * X)) • pg g X p q v)
  have b := fun p q v => congrArg Io (h.der X p q v).2.1
  --> b : ∀ (p q v : ℕ), Io (dV (pg g X p q v)) = Io ((2 * ↑q) • pg g X p (q - 1) v - (2 * ↑g.a) • pg g X (p + 1) q v + (2 * (g.b2 - ↑g.a * X)) • pg g X p q v)
  have c := fun p q v => congrArg Io (h.der X p q v).2.2
  --> c : ∀ (p q v : ℕ), Io ((Do 2) (pg g X p q v)) = Io (↑v • pg g X p q (v - 1) - (2 * ↑g.c) • pg g X p q (v + 1) + g.b3 • pg g X p q v)
  simp only [dW, dV, LinearMap.sub_apply, LinearMap.add_apply, LinearMap.smul_apply, map_add, map_sub, map_smul, Io_Do, smul_eq_mul] at a b c
  --> a : ∀ (p q v : ℕ), 0 - Complex.I * 0 = 2 * ↑p * Io (pg g X (p - 1) q v) - 2 * ↑g.a * Io (pg g X p (q + 1) v) + 2 * (g.b1 - ↑g.a * X) * Io (pg g X p q v)
  --> b : ∀ (p q v : ℕ), 0 + Complex.I * 0 = 2 * ↑q * Io (pg g X p (q - 1) v) - 2 * ↑g.a * Io (pg g X (p + 1) q v) + 2 * (g.b2 - ↑g.a * X) * Io (pg g X p q v)
  --> c : ∀ (p q v : ℕ), 0 = ↑v * Io (pg g X p q (v - 1)) - 2 * ↑g.c * Io (pg g X p q (v + 1)) + g.b3 * Io (pg g X p q v)
  simp only [← h.ap, ← Io_def]
  --> ⊢ Io (pg g X p q v) = …
  rw [HH_uniq (g.b2 / g.a - X) (g.b1 / g.a - X) (1 / g.a) (fun p q => Io (pg g X p q v))
    (fun q => by have := a 0 q v; push_cast at this; field_simp; /-> this : 0 - Complex.I * 0 = 2 * 0 * Io (pg g X 0 q v) - 2 * ↑g.a * Io (pg g X 0 (q + 1) v) + 2 * (g.b1 - ↑g.a * X) * Io (pg g X 0 q v)  ⊢ Io (pg g X 0 (q + 1) v) * ↑g.a = (g.b1 - ↑g.a * X) * Io (pg g X 0 q v) -/ linear_combination this / 2)
    (fun p q => by field_simp; /-> ⊢ Io (pg g X (p + 1) q v) * ↑g.a = (g.b2 - ↑g.a * X) * Io (pg g X p q v) + ↑q * Io (pg g X p (q - 1) v) -/ linear_combination b p q v / 2),
    He_uniq (g.b3 / (2 * g.c)) (1 / (2 * g.c)) (fun v => Io (pg g X 0 0 v)) (fun v => by field_simp; linear_combination c 0 0 v), ← mul_assoc]
  --> ⊢ … * Io (pg g X 0 0 0) = HH (g.b2 / ↑g.a - X) (g.b1 / ↑g.a - X) (1 / ↑g.a) p q * He (g.b3 / (2 * ↑g.c)) (1 / (2 * ↑g.c)) v * …
  congr 1
  --> ⊢ Io (pg g X 0 0 0) = ↑(Real.pi / g.a * √(Real.pi / g.c)) * …
  simp only [Io_def, h.ap, mon, pow_zero, one_mul, GP.gx, integral_const_mul]
  --> ⊢ Complex.exp (-g.e) * ∫ (a : Space), _root_.gx ![g.a, g.a, g.c] ![g.b1 + g.b2, Complex.I * (g.b1 - g.b2), g.b3] a = …
  rw [← (PiLp.volume_preserving_toLp (Fin 3)).integral_comp (MeasurableEquiv.toLp 2 _).measurableEmbedding]
  --> ⊢ Complex.exp (-g.e) * ∫ (x : Fin 3 → ℝ), _root_.gx ![g.a, g.a, g.c] … (WithLp.toLp 2 x) ∂volume = …
  have := GaussianFourier.integral_cexp_neg_sum_mul_add (ι := Fin 3) (b := ![g.a, g.a, g.c]) (by simp [Fin.forall_fin_succ, h.1, h.2])
    ![g.b1 + g.b2, Complex.I * (g.b1 - g.b2), g.b3]
  --> this : ∫ (v : Fin 3 → ℝ), Complex.exp (-∑ i, ![↑g.a, ↑g.a, ↑g.c] i * ↑(v i) ^ 2 + ∑ i, ![g.b1 + g.b2, Complex.I * (g.b1 - g.b2), g.b3] i * ↑(v i)) = ∏ i, (↑Real.pi / ![↑g.a, ↑g.a, ↑g.c] i) ^ (1 / 2) * Complex.exp (![g.b1 + g.b2, Complex.I * (g.b1 - g.b2), g.b3] i ^ 2 / (4 * ![↑g.a, ↑g.a, ↑g.c] i))
  have s : ∀ a : ℝ, 0 < a → ((Real.pi : ℂ) / a) ^ (1 / 2 : ℂ) = (√(Real.pi / a) : ℝ) := fun a h => by
    --> a : ℝ;  h : 0 < a  ⊢ (↑Real.pi / ↑a) ^ (1 / 2) = ↑√(Real.pi / a)
    rw [Real.sqrt_eq_rpow, Complex.ofReal_cpow (by positivity)]; /-> ⊢ (↑Real.pi / ↑a) ^ (1 / 2) = ↑(Real.pi / a) ^ ↑(1 / 2) -/ simp
  refine (congrArg _ (Eq.trans ?_ this)).trans ?_
  --> ⊢ … = ∫ (v : Fin 3 → ℝ), Complex.exp (-∑ i, ![↑g.a, ↑g.a, ↑g.c] i * ↑(v i) ^ 2 + ∑ i, ![g.b1 + g.b2, Complex.I * (g.b1 - g.b2), g.b3] i * ↑(v i))
  · congr 1; ext x; rw [_root_.gx]; congr 1; simp [Fin.sum_univ_three]; /-> x : Fin 3 → ℝ  ⊢ (g.b1 + g.b2) * ↑(x 0) + Complex.I * (g.b1 - g.b2) * ↑(x 1) + g.b3 * ↑(x 2) - (↑g.a * ↑(x 0) ^ 2 + ↑g.a * ↑(x 1) ^ 2 + ↑g.c * ↑(x 2) ^ 2) = -(↑g.c * ↑(x 2) ^ 2) + (-(↑g.a * ↑(x 1) ^ 2) + -(↑g.a * ↑(x 0) ^ 2)) + ((g.b1 + g.b2) * ↑(x 0) + Complex.I * (g.b1 - g.b2) * ↑(x 1) + g.b3 * ↑(x 2)) -/ ring
  --> ⊢ Complex.exp (-g.e) * ∏ i, (↑Real.pi / ![↑g.a, ↑g.a, ↑g.c] i) ^ (1 / 2) * Complex.exp (… i ^ 2 / (4 * ![↑g.a, ↑g.a, ↑g.c] i)) = …
  · simp only [Fin.prod_univ_three, Matrix.cons_val, s _ h.1, s _ h.2]
    --> ⊢ Complex.exp (-g.e) * (↑√(Real.pi / g.a) * Complex.exp ((g.b1 + g.b2) ^ 2 / (4 * ↑g.a)) * (↑√(Real.pi / g.a) * Complex.exp ((Complex.I * (g.b1 - g.b2)) ^ 2 / (4 * ↑g.a))) * (↑√(Real.pi / g.c) * Complex.exp (g.b3 ^ 2 / (4 * ↑g.c)))) = …
    have e : g.b1 * g.b2 / g.a = (g.b1 + g.b2) ^ 2 / (4 * g.a) + (Complex.I * (g.b1 - g.b2)) ^ 2 / (4 * g.a) := by ringI
    conv_rhs => rw [← Real.mul_self_sqrt (div_pos Real.pi_pos h.1).le, e, sub_eq_add_neg _ g.e]
    --> ⊢ … = ↑(√(Real.pi / g.a) * √(Real.pi / g.a) * √(Real.pi / g.c)) * Complex.exp ((g.b1 + g.b2) ^ 2 / (4 * ↑g.a) + (Complex.I * (g.b1 - g.b2)) ^ 2 / (4 * ↑g.a) + g.b3 ^ 2 / (4 * ↑g.c) + -g.e)
    simp only [Complex.exp_add]; push_cast; /-> ⊢ … = ↑√(Real.pi / g.a) * ↑√(Real.pi / g.a) * ↑√(Real.pi / g.c) * (Complex.exp ((g.b1 + g.b2) ^ 2 / (4 * ↑g.a)) * Complex.exp ((Complex.I * (g.b1 - g.b2)) ^ 2 / (4 * ↑g.a)) * Complex.exp (g.b3 ^ 2 / (4 * ↑g.c)) * Complex.exp (-g.e)) -/ ring
end
end PartSm
section PartOsc
open MeasureTheory ComplexConjugate Finset
noncomputable section
attribute [-simp] Complex.coe_smul
-- oscillator
open FourierTransform in
lemma four_inj {g : Space → ℂ} (h : Integrable g) (k : ∀ ξ, 𝓕 g ξ = 0) : ∀ᵐ x, g x = 0 := …  -- left out, as it's proved elsewhere
def toL : SW →ₗ[ℂ] Lp ℂ 2 (volume : Measure Space) where
  toFun u := MemLp.toLp u ((memLp_two_iff_integrable_sq_norm u.int1.1).2 u.int2)
  map_add' _ _ := rfl
  map_smul' _ _ := rfl
lemma toL_ae (u : SW) : toL u =ᵐ[volume] u := MemLp.coeFn_toLp ((memLp_two_iff_integrable_sq_norm u.int1.1).2 u.int2)
lemma dense_poly (K : Submodule ℂ SW) (h : SW) (hK : h ∈ K) (h0 : ∀ x, h x ≠ 0) (hX : ∀ k, ∀ u ∈ K, Xo k u ∈ K)
    (u : SW) {ε : ℝ} (he : 0 < ε) : ∃ v ∈ K, ‖u - v‖ < ε := by
  have top : (K.map toL).topologicalClosure = ⊤ := by
    rw [Submodule.topologicalClosure_eq_top_iff, Submodule.eq_bot_iff]
    --> ⊢ ∀ x ∈ (Submodule.map toL K)ᗮ, x = 0
    intro f hf
    --> f : ↥(Lp ℂ 2 volume);  hf : f ∈ (Submodule.map toL K)ᗮ  ⊢ f = 0
    have ae : ∀ v : SW, (fun x => inner ℂ (toL v x) (f x)) =ᵐ[volume] fun x => conj (v x) * f x := fun v =>
      (toL_ae v).mono fun x e => by simp [e, mul_comm]
    have int : ∀ v : SW, Integrable fun x => conj (v x) * f x := fun v => (L2.integrable_inner _ _).congr (ae v)
    have z : ∀ v ∈ K, ∫ x, conj (v x) * f x = 0 := fun v hv =>
      (integral_congr_ae (ae v)).symm.trans (hf _ (Submodule.mem_map_of_mem hv))
    have := four_inj (int h) fun ξ => by
      --> ξ : Space  ⊢ FourierTransform.fourier (fun x => (starRingEnd ℂ) (↑h x) * ↑↑f x) ξ = 0
      let c : Fin 3 → ℝ := fun k => -2 * Real.pi * ξ k
      let L : Space → ℝ := fun x => ∑ k, c k * x k
      have p : ∀ n : ℕ, ∃ v ∈ K, ∀ x, conj (v x) = (L x * Complex.I) ^ n / n.factorial * conj (h x) := by
        intro n
        --> n : ℕ
        induction n with
        --> ⊢ ∃ v ∈ K, ∀ (x : Space), (starRingEnd ℂ) (↑v x) = (↑(L x) * Complex.I) ^ 0 / ↑(Nat.factorial 0) * (starRingEnd ℂ) (↑h x)
        | zero => exact ⟨h, hK, by simp⟩
        | succ n i =>
          --> i : ∃ v ∈ K, ∀ (x : Space), (starRingEnd ℂ) (↑v x) = (↑(L x) * Complex.I) ^ n / ↑n.factorial * (starRingEnd ℂ) (↑h x)
          --> ⊢ ∃ v ∈ K, ∀ (x : Space), (starRingEnd ℂ) (↑v x) = (↑(L x) * Complex.I) ^ (n + 1) / ↑(n + 1).factorial * (starRingEnd ℂ) (↑h x)
          obtain ⟨v, a, b⟩ := i
          --> v : SW;  a : v ∈ K
          --> b : ∀ (x : Space), (starRingEnd ℂ) (↑v x) = (↑(L x) * Complex.I) ^ n / ↑n.factorial * (starRingEnd ℂ) (↑h x)
          refine ⟨(-Complex.I / (n + 1)) • ∑ k, (c k : ℂ) • Xo k v, K.smul_mem _ (K.sum_mem fun k _ => K.smul_mem _ (hX k v a)), fun x => ?_⟩
          --> x : Space  ⊢ (starRingEnd ℂ) (↑((-Complex.I / (↑n + 1)) • ∑ k, ↑(c k) • (Xo k) v) x) = …
          have e : ∑ k, (c k : ℂ) * x k = L x := by simp [L]
          simp only [SW.smul_apply, SW.sum_apply, Xo_apply, ← mul_assoc, ← sum_mul, e]
          --> ⊢ (starRingEnd ℂ) (-Complex.I / (↑n + 1) * ↑(L x) * ↑v x) = …
          simp [b, Nat.factorial_succ, pow_succ]; /-> ⊢ Complex.I / (↑n + 1) * ↑(L x) * ((↑(L x) * Complex.I) ^ n / ↑n.factorial * (starRingEnd ℂ) (↑h x)) = (↑(L x) * Complex.I) ^ n * (↑(L x) * Complex.I) / ((↑n + 1) * ↑n.factorial) * (starRingEnd ℂ) (↑h x) -/ field_simp
      choose v a b using p
      --> v : ℕ → SW;  a : ∀ (n : ℕ), v n ∈ K
      --> b : ∀ (n : ℕ) (x : Space), (starRingEnd ℂ) (↑(v n) x) = (↑(L x) * Complex.I) ^ n / ↑n.factorial * (starRingEnd ℂ) (↑h x)
      have ex : ∀ t : ℝ, Integrable fun x => Real.exp (t * L x) * ‖conj (h x) * f x‖ := fun t => by
        --> t : ℝ  ⊢ Integrable (fun x => Real.exp (t * L x) * ‖(starRingEnd ℂ) (↑h x) * ↑↑f x‖) volume
        refine (int (SW.mk _ (h.sw.gmul 0 (fun k => t * c k) (by simp)))).norm.congr (ae_of_all _ fun x => ?_)
        --> x : Space
        --> ⊢ (fun a => ‖(starRingEnd ℂ) (↑(SW.mk (fun x => gx 0 (fun k => ↑t * ↑(c k)) x * ↑h x) ⋯) a) * ↑↑f a‖) x = … x
        simp [gx, Complex.norm_exp, L, mul_sum, mul_assoc]
      have hs : ∀ x, HasSum (fun n : ℕ => |L x| ^ n / n.factorial * ‖conj (h x) * f x‖) (Real.exp |L x| * ‖conj (h x) * f x‖) := fun x => by
        --> x : Space
        --> ⊢ HasSum (fun n => |L x| ^ n / ↑n.factorial * ‖(starRingEnd ℂ) (↑h x) * ↑↑f x‖) (Real.exp |L x| * ‖(starRingEnd ℂ) (↑h x) * ↑↑f x‖)
        have := NormedSpace.expSeries_div_hasSum_exp |L x|
        --> this : HasSum (fun n => |L x| ^ n / ↑n.factorial) (NormedSpace.exp |L x|)
        rw [← Real.exp_eq_exp_ℝ] at this; /-> this : HasSum (fun n => |L x| ^ n / ↑n.factorial) (Real.exp |L x|) -/ exact this.mul_right _
      have := hasSum_integral_of_dominated_convergence (μ := volume) (F := fun n x => conj (v n x) * f x)
        (f := fun x => Complex.exp (L x * Complex.I) * (conj (h x) * f x))
        (fun n x => |L x| ^ n / n.factorial * ‖conj (h x) * f x‖) (fun n => (int _).1)
        (fun n => ae_of_all _ fun x => by rw [b]; simp [mul_assoc]) (ae_of_all _ fun x => (hs x).summable)
        (((ex 1).sup (ex (-1))).congr (ae_of_all _ fun x => by
          --> x : Space
          --> ⊢ ((fun x => Real.exp (1 * L x) * ‖(starRingEnd ℂ) (↑h x) * ↑↑f x‖) ⊔ fun x => Real.exp (-1 * L x) * ‖(starRingEnd ℂ) (↑h x) * ↑↑f x‖) x = (fun a => ∑' (n : ℕ), |L a| ^ n / ↑n.factorial * ‖(starRingEnd ℂ) (↑h a) * ↑↑f a‖) x
          simp only [(hs x).tsum_eq, Pi.sup_apply]
          --> ⊢ max (Real.exp (1 * L x) * ‖(starRingEnd ℂ) (↑h x) * ↑↑f x‖) (Real.exp (-1 * L x) * ‖(starRingEnd ℂ) (↑h x) * ↑↑f x‖) = Real.exp |L x| * ‖(starRingEnd ℂ) (↑h x) * ↑↑f x‖
          rw [← max_mul_of_nonneg _ _ (norm_nonneg _), ← Real.exp_monotone.map_max, one_mul, neg_one_mul, abs_eq_max_neg]))
        (ae_of_all _ fun x => by
          --> x : Space
          --> ⊢ HasSum (fun n => (starRingEnd ℂ) (↑(v n) x) * ↑↑f x) (Complex.exp (↑(L x) * Complex.I) * ((starRingEnd ℂ) (↑h x) * ↑↑f x))
          have := NormedSpace.expSeries_div_hasSum_exp (L x * Complex.I)
          --> this : HasSum (fun n => (↑(L x) * Complex.I) ^ n / ↑n.factorial) (NormedSpace.exp (↑(L x) * Complex.I))
          rw [← Complex.exp_eq_exp_ℂ] at this
          --> this : HasSum (fun n => (↑(L x) * Complex.I) ^ n / ↑n.factorial) (Complex.exp (↑(L x) * Complex.I))
          simp only [b, mul_assoc]; /-> ⊢ HasSum (fun n => (↑(L x) * Complex.I) ^ n / ↑n.factorial * ((starRingEnd ℂ) (↑h x) * ↑↑f x)) … -/ exact this.mul_right _)
      --> this : HasSum (fun n => ∫ (a : Space), (starRingEnd ℂ) (↑(v n) a) * ↑↑f a) (∫ (a : Space), Complex.exp (↑(L a) * Complex.I) * ((starRingEnd ℂ) (↑h a) * ↑↑f a))
      simp only [z _ (a _)] at this
      --> this : HasSum (fun n => 0) (∫ (a : Space), Complex.exp (↑(L a) * Complex.I) * ((starRingEnd ℂ) (↑h a) * ↑↑f a))
      rw [Real.fourier_eq', ← this.unique hasSum_zero]
      --> ⊢ ∫ (v : Space), Complex.exp (↑(-2 * Real.pi * inner ℝ v ξ) * Complex.I) • ((starRingEnd ℂ) (↑h v) * ↑↑f v) = ∫ (a : Space), Complex.exp (↑(L a) * Complex.I) * ((starRingEnd ℂ) (↑h a) * ↑↑f a)
      congr 1; ext x; rw [smul_eq_mul]; congr 4
      --> x : Space  ⊢ -2 * Real.pi * inner ℝ x ξ = L x
      simp [L, c, PiLp.inner_apply, Fin.sum_univ_three]; /-> ⊢ -(2 * Real.pi * (ξ.ofLp 0 * x.ofLp 0 + ξ.ofLp 1 * x.ofLp 1 + ξ.ofLp 2 * x.ofLp 2)) = -(2 * Real.pi * ξ.ofLp 2 * x.ofLp 2) + (-(2 * Real.pi * ξ.ofLp 1 * x.ofLp 1) + -(2 * Real.pi * ξ.ofLp 0 * x.ofLp 0)) -/ ring
    --> this : ∀ᵐ (x : Space), (starRingEnd ℂ) (↑h x) * ↑↑f x = 0
    exact Lp.eq_zero_iff_ae_eq_zero.2 (this.mono fun x e => by simpa [h0] using e)
  have : toL u ∈ closure (K.map toL : Set _) := by rw [← Submodule.topologicalClosure_coe, top]; /-> ⊢ toL u ∈ ↑⊤ -/ trivial
  --> this : toL u ∈ closure ↑(Submodule.map toL K)
  obtain ⟨_, ⟨v, a, rfl⟩, b⟩ := Metric.mem_closure_iff.1 this ε he
  --> v : SW;  a : v ∈ ↑K;  b : dist (toL u) (toL v) < ε
  refine ⟨v, a, lt_of_eq_of_lt ?_ b⟩
  --> ⊢ ‖u - v‖ = dist (toL u) (toL v)
  rw [dist_eq_norm, ← map_sub, norm_eq_sqrt_re_inner (𝕜 := ℂ), norm_eq_sqrt_re_inner (𝕜 := ℂ) (toL _), SW.inner_def, L2.inner_def]
  --> ⊢ √(RCLike.re (∫ (x : Space), (starRingEnd ℂ) (↑(u - v) x) * ↑(u - v) x)) = √(RCLike.re (∫ (a : Space), inner ℂ (↑↑(toL (u - v)) a) (↑↑(toL (u - v)) a)))
  congr 2
  --> ⊢ ∫ (x : Space), … = ∫ (a : Space), …
  exact integral_congr_ae ((toL_ae (u - v)).mono fun x e => by simp only [e, RCLike.inner_apply, mul_comm])

lemma bessel_id {ι : Type*} (h : ι → SW) (o : ∀ i j, i ≠ j → inner ℂ (h i) (h j) = 0) (p : ∀ i, 0 < ‖h i‖ ^ 2)
    (F : Finset ι) (c : ι → ℂ) (u : SW) : ‖u - ∑ i ∈ F, c i • h i‖ ^ 2 + ∑ i ∈ F, ‖inner ℂ (h i) u‖ ^ 2 / ‖h i‖ ^ 2 =
      ‖u‖ ^ 2 + ∑ i ∈ F, ‖c i * (‖h i‖ ^ 2 : ℝ) - inner ℂ (h i) u‖ ^ 2 / ‖h i‖ ^ 2 := by
  classical
  induction F using Finset.induction_on with
  --> ⊢ ‖u - ∑ i ∈ ∅, c i • h i‖ ^ 2 + ∑ i ∈ ∅, ‖inner ℂ (h i) u‖ ^ 2 / ‖h i‖ ^ 2 = ‖u‖ ^ 2 + ∑ i ∈ ∅, …
  | empty => simp
  | insert a s ha ih =>
    --> a : ι;  s : Finset ι;  ha : a ∉ s
    --> ih : ‖u - ∑ i ∈ s, c i • h i‖ ^ 2 + ∑ i ∈ s, ‖inner ℂ (h i) u‖ ^ 2 / ‖h i‖ ^ 2 = ‖u‖ ^ 2 + ∑ i ∈ s, ‖c i * ↑(‖h i‖ ^ 2) - inner ℂ (h i) u‖ ^ 2 / ‖h i‖ ^ 2
    --> ⊢ ‖u - ∑ i ∈ insert a s, c i • h i‖ ^ 2 + ∑ i ∈ insert a s, ‖inner ℂ (h i) u‖ ^ 2 / ‖h i‖ ^ 2 = ‖u‖ ^ 2 + ∑ i ∈ insert a s, …
    have z : inner ℂ (h a) (u - ∑ i ∈ s, c i • h i) = inner ℂ (h a) u := by
      rw [inner_sub_right, inner_sum, sum_eq_zero, sub_zero]
      --> ⊢ ∀ x ∈ s, inner ℂ (h a) (c x • h x) = 0
      intro i hi; /-> i : ι;  hi : i ∈ s  ⊢ inner ℂ (h a) (c i • h i) = 0 -/ rw [inner_smul_right, o a i (by rintro rfl; exact ha hi), mul_zero]
    simp only [sum_insert ha]
    --> ⊢ ‖u - (c a • h a + ∑ i ∈ s, c i • h i)‖ ^ 2 + (‖inner ℂ (h a) u‖ ^ 2 / ‖h a‖ ^ 2 + ∑ i ∈ s, ‖inner ℂ (h i) u‖ ^ 2 / ‖h i‖ ^ 2) = ‖u‖ ^ 2 + (‖c a * ↑(‖h a‖ ^ 2) - inner ℂ (h a) u‖ ^ 2 / ‖h a‖ ^ 2 + ∑ i ∈ s, …)
    rw [sub_add_eq_sub_sub_swap, norm_sub_rev, @norm_sub_sq ℂ, inner_smul_left, z, norm_smul, mul_pow]
    --> ⊢ ‖c a‖ ^ 2 * ‖h a‖ ^ 2 - 2 * RCLike.re ((starRingEnd ℂ) (c a) * inner ℂ (h a) u) + ‖u - ∑ i ∈ s, c i • h i‖ ^ 2 + … = …
    have : ∀ (c z : ℂ) (N : ℝ), 0 < N → ‖c * N - z‖ ^ 2 / N = ‖c‖ ^ 2 * N - 2 * RCLike.re (conj c * z) + ‖z‖ ^ 2 / N := by
      intro c z N h; simp only [Complex.sq_norm, Complex.normSq_apply]; simp; field_simp; ring
    rw [this _ _ _ (p a)]; /-> ⊢ … = ‖u‖ ^ 2 + (‖c a‖ ^ 2 * ‖h a‖ ^ 2 - 2 * RCLike.re ((starRingEnd ℂ) (c a) * inner ℂ (h a) u) + ‖inner ℂ (h a) u‖ ^ 2 / ‖h a‖ ^ 2 + …) -/ linarith

abbrev N3 := Fin 3 → ℕ
def up3 (n : N3) (i : Fin 3) : N3 := fun j => n j + if j = i then 1 else 0
lemma up3_ex {n : N3} {i} (h : n i ≠ 0) : ∃ m, n = up3 m i :=
  ⟨fun j => n j - if j = i then 1 else 0, by ext j; by_cases e : j = i <;> simp [up3, e]; /-> j : Fin 3;  e : j = i  ⊢ n i = n i - 1 + 1 -/ omega⟩
lemma n3_ind {P : N3 → Prop} (z : P 0) (s : ∀ n i, P n → P (up3 n i)) (n) : P n := by
  induction e : ∑ i, n i generalizing n with
  --> e : ∑ i, n i = 0
  | zero => convert z; ext i; simp at e; /-> i : Fin 3;  e : ∀ (i : Fin 3), n i = 0  ⊢ n i = 0 i -/ exact e i
  | succ k ih =>
    --> k : ℕ;  ih : ∀ (n : N3), ∑ i, n i = k → P n;  e : ∑ i, n i = k + 1
    obtain ⟨i, _, h⟩ := exists_ne_zero_of_sum_ne_zero (e.trans_ne k.succ_ne_zero)
    --> i : Fin 3;  left✝ : i ∈ univ;  h : n i ≠ 0
    obtain ⟨m, rfl⟩ := up3_ex h
    --> m : N3;  e : ∑ i_1, up3 m i i_1 = k + 1;  h : up3 m i i ≠ 0  ⊢ P (up3 m i)
    exact s _ _ (ih _ (by simpa [up3, sum_add_distrib] using e))
structure Lad (a b : Fin 3 → SW →ₗ[ℂ] SW) (s : Fin 3 → ℝ) (h : N3 → SW) : Prop where
  adj : ∀ i u v, inner ℂ (b i u) v = inner ℂ u (a i v)
  ab : ∀ i j u, a i (b j u) = b j (a i u) + if i = j then (s i : ℂ) • u else 0
  bb : ∀ i j u, b i (b j u) = b j (b i u)
  up : ∀ n i, h (up3 n i) = b i (h n)
  vac : ∀ i, a i (h 0) = 0
namespace Lad
variable {a b s h} (L : Lad a b s h)
include L
lemma num (i n) : b i (a i (h n)) = (s i * n i : ℂ) • h n := by
  induction n using n3_ind with
  --> ⊢ (b i) ((a i) (h 0)) = (↑(s i) * ↑(0 i)) • h 0
  | z => simp [L.vac]
  | s n j ih =>
    --> j : Fin 3;  ih : (b i) ((a i) (h n)) = (↑(s i) * ↑(n i)) • h n
    --> ⊢ (b i) ((a i) (h (up3 n j))) = (↑(s i) * ↑(up3 n j i)) • h (up3 n j)
    rw [L.up, L.ab, map_add, L.bb, ih]
    --> ⊢ (b j) ((↑(s i) * ↑(n i)) • h n) + (b i) (if i = j then ↑(s i) • h n else 0) = (↑(s i) * ↑(up3 n j i)) • (b j) (h n)
    by_cases e : i = j <;> simp [e, up3]; /-> e : i = j  ⊢ (↑(s j) * ↑(n j)) • (b j) (h n) + ↑(s j) • (b j) (h n) = (↑(s j) * (↑(n j) + 1)) • (b j) (h n) -/ module
lemma dn (i n) : a i (h (up3 n i)) = (s i * (n i + 1) : ℂ) • h n := by
  rw [L.up, L.ab, L.num, if_pos rfl]; /-> ⊢ (↑(s i) * ↑(n i)) • h n + ↑(s i) • h n = (↑(s i) * (↑(n i) + 1)) • h n -/ module
lemma dn0 (i n) : n i = 0 → a i (h n) = 0 := by
  induction n using n3_ind with
  --> ⊢ 0 i = 0 → (a i) (h 0) = 0
  | z => simp [L.vac]
  --> j : Fin 3;  ih : n i = 0 → (a i) (h n) = 0  ⊢ up3 n j i = 0 → (a i) (h (up3 n j)) = 0
  | s n j ih => rw [L.up, L.ab]; /-> ⊢ up3 n j i = 0 → ((b j) ((a i) (h n)) + if i = j then ↑(s i) • h n else 0) = 0 -/ simp +contextual [up3, ih]
lemma nrm (n i) : ‖h (up3 n i)‖ ^ 2 = s i * (n i + 1) * ‖h n‖ ^ 2 := by
  have := L.adj i (h n) (h (up3 n i))
  --> this : inner ℂ ((b i) (h n)) (h (up3 n i)) = inner ℂ (h n) ((a i) (h (up3 n i)))
  rw [L.dn, ← L.up, inner_smul_right, inner_self_eq_norm_sq_to_K, inner_self_eq_norm_sq_to_K] at this
  --> this : ↑‖h (up3 n i)‖ ^ 2 = ↑(s i) * (↑(n i) + 1) * ↑‖h n‖ ^ 2
  exact Complex.ofReal_injective (by push_cast; /-> ⊢ ↑‖h (up3 n i)‖ ^ 2 = ↑(s i) * (↑(n i) + 1) * ↑‖h n‖ ^ 2 -/ exact this)
lemma nrm' (n) : ‖h n‖ ^ 2 = (∏ i, (n i).factorial * s i ^ n i) * ‖h 0‖ ^ 2 := by
  induction n using n3_ind with
  --> ⊢ ‖h 0‖ ^ 2 = (∏ i, ↑(0 i).factorial * s i ^ 0 i) * ‖h 0‖ ^ 2
  | z => simp
  --> j : Fin 3;  ih : ‖h n‖ ^ 2 = (∏ i, ↑(n i).factorial * s i ^ n i) * ‖h 0‖ ^ 2
  --> ⊢ ‖h (up3 n j)‖ ^ 2 = (∏ i, ↑(up3 n j i).factorial * s i ^ up3 n j i) * ‖h 0‖ ^ 2
  | s n j ih => rw [L.nrm, ih]; /-> ⊢ s j * (↑(n j) + 1) * ((∏ i, ↑(n i).factorial * s i ^ n i) * ‖h 0‖ ^ 2) = … -/ fin_cases j <;> simp [Fin.prod_univ_three, up3, Nat.factorial_succ] <;> ring
lemma orth (n m) (e : n ≠ m) (p : ∀ i, 0 < s i) : inner ℂ (h n) (h m) = 0 := by
  obtain ⟨i, e⟩ := Function.ne_iff.1 e
  --> i : Fin 3;  e : n i ≠ m i
  have : inner ℂ (b i (a i (h n))) (h m) = inner ℂ (h n) (b i (a i (h m))) := by
    rw [L.adj, ← inner_conj_symm, ← L.adj, inner_conj_symm]
  simpa [L.num, inner_smul_left, inner_smul_right, (p i).ne', e] using this
lemma ineq (p : ∀ i, 0 < s i) (p0 : 0 < ‖h 0‖ ^ 2) (h0 : ∀ x, h 0 x ≠ 0)
    (hX : ∀ k, ∃ c e : Fin 3 → ℂ, ∃ d : ℂ, ∀ u, Xo k u = ∑ i, (c i • a i u + e i • b i u) + d • u)
    (w : Fin 3 → ℝ) (hw : ∀ i, 0 ≤ w i) {E : ℝ} (hE : 0 < E) (S : Finset N3) (hS : ∀ n : N3, ∑ i, w i * n i < E → n ∈ S) (u : SW) :
    E * ‖u‖ ^ 2 ≤ ∑ i, w i * (‖a i u‖ ^ 2 / s i) + ∑ n ∈ S, max 0 (E - ∑ i, w i * n i) * (‖inner ℂ (h n) u‖ ^ 2 / ‖h n‖ ^ 2) := by
  have pos : ∀ n, 0 < ‖h n‖ ^ 2 := fun n => by
    --> n : N3  ⊢ 0 < ‖h n‖ ^ 2
    rw [L.nrm']; /-> ⊢ 0 < (∏ i, ↑(n i).factorial * s i ^ n i) * ‖h 0‖ ^ 2 -/ exact mul_pos (prod_pos fun i _ => by have := p i; positivity) p0
  have B := bessel_id h (fun i j e => L.orth i j e p) pos
  --> B : ∀ (F : Finset N3) (c : N3 → ℂ) (u : SW), ‖u - ∑ i ∈ F, c i • h i‖ ^ 2 + ∑ i ∈ F, ‖inner ℂ (h i) u‖ ^ 2 / ‖h i‖ ^ 2 = ‖u‖ ^ 2 + ∑ i ∈ F, ‖c i * ↑(‖h i‖ ^ 2) - inner ℂ (h i) u‖ ^ 2 / ‖h i‖ ^ 2
  have b1 : ∀ (F : Finset N3) i, ∑ n ∈ F, n i * (‖inner ℂ (h n) u‖ ^ 2 / ‖h n‖ ^ 2) ≤ ‖a i u‖ ^ 2 / s i := fun F i => by
    --> F : Finset N3;  i : Fin 3
    --> ⊢ ∑ n ∈ F, ↑(n i) * (‖inner ℂ (h n) u‖ ^ 2 / ‖h n‖ ^ 2) ≤ ‖(a i) u‖ ^ 2 / s i
    have inj : Function.Injective fun n => up3 n i := fun n m e => funext fun j => by simpa [up3] using congrFun e j
    rw [← sum_preimage _ F inj.injOn _ fun n _ k => by
      --> n : N3;  x✝ : n ∈ F;  k : n ∉ Set.range fun n => up3 n i
      --> ⊢ ↑(n i) * (‖inner ℂ (h n) u‖ ^ 2 / ‖h n‖ ^ 2) = 0
      by_cases e : n i = 0
      --> e : n i = 0
      · simp [e]
      --> e : ¬n i = 0
      · obtain ⟨m, rfl⟩ := up3_ex e; /-> m : N3;  x✝ : up3 m i ∈ F;  k : up3 m i ∉ Set.range fun n => up3 n i;  e : ¬up3 m i i = 0  ⊢ ↑(up3 m i i) * (‖inner ℂ (h (up3 m i)) u‖ ^ 2 / ‖h (up3 m i)‖ ^ 2) = 0 -/ exact (k ⟨m, rfl⟩).elim]
    --> ⊢ ∑ x ∈ F.preimage (fun n => up3 n i) ⋯, ↑(up3 x i i) * (‖inner ℂ (h (up3 x i)) u‖ ^ 2 / ‖h (up3 x i)‖ ^ 2) ≤ ‖(a i) u‖ ^ 2 / s i
    generalize F.preimage _ inj.injOn = G
    --> G : Finset N3
    --> ⊢ ∑ x ∈ G, ↑(up3 x i i) * (‖inner ℂ (h (up3 x i)) u‖ ^ 2 / ‖h (up3 x i)‖ ^ 2) ≤ ‖(a i) u‖ ^ 2 / s i
    have := B G (fun n => inner ℂ (h n) (a i u) / (‖h n‖ ^ 2 : ℝ)) (a i u)
    --> this : ‖(a i) u - ∑ i_1 ∈ G, (inner ℂ (h i_1) ((a i) u) / ↑(‖h i_1‖ ^ 2)) • h i_1‖ ^ 2 + ∑ i_1 ∈ G, ‖inner ℂ (h i_1) ((a i) u)‖ ^ 2 / ‖h i_1‖ ^ 2 = ‖(a i) u‖ ^ 2 + ∑ i_1 ∈ G, ‖inner ℂ (h i_1) ((a i) u) / ↑(‖h i_1‖ ^ 2) * ↑(‖h i_1‖ ^ 2) - inner ℂ (h i_1) ((a i) u)‖ ^ 2 / ‖h i_1‖ ^ 2
    simp only [div_mul_cancel₀ _ (Complex.ofReal_ne_zero.2 (pos _).ne'), sub_self, norm_zero, zero_pow two_ne_zero, zero_div, sum_const_zero, add_zero] at this
    --> this : … = ‖(a i) u‖ ^ 2
    rw [le_div_iff₀ (p i), ← this, sum_mul]
    --> ⊢ ∑ i_1 ∈ G, ↑(up3 i_1 i i) * (‖inner ℂ (h (up3 i_1 i)) u‖ ^ 2 / ‖h (up3 i_1 i)‖ ^ 2) * s i ≤ ‖(a i) u - ∑ i_1 ∈ G, (inner ℂ (h i_1) ((a i) u) / ↑(‖h i_1‖ ^ 2)) • h i_1‖ ^ 2 + ∑ i_1 ∈ G, ‖inner ℂ (h i_1) ((a i) u)‖ ^ 2 / ‖h i_1‖ ^ 2
    refine le_add_of_nonneg_of_le (by positivity) (sum_le_sum fun n _ => le_of_eq ?_)
    --> n : N3;  x✝ : n ∈ G
    --> ⊢ ↑(up3 n i i) * (‖inner ℂ (h (up3 n i)) u‖ ^ 2 / ‖h (up3 n i)‖ ^ 2) * s i = ‖inner ℂ (h n) ((a i) u)‖ ^ 2 / ‖h n‖ ^ 2
    have := p i
    --> this : 0 < s i
    rw [L.nrm, L.up, L.adj]; simp [up3]; /-> ⊢ (↑(n i) + 1) * (‖inner ℂ (h n) ((a i) u)‖ ^ 2 / (s i * (↑(n i) + 1) * ‖h n‖ ^ 2)) * s i = … -/ field_simp
  refine le_of_forall_pos_le_add fun ε he => ?_
  --> ε : ℝ;  he : 0 < ε  ⊢ E * ‖u‖ ^ 2 ≤ … + ε
  let K := Submodule.span ℂ (Set.range h)
  have m : ∀ n, h n ∈ K := fun n => Submodule.subset_span ⟨n, rfl⟩
  have cl : ∀ (c e : ℂ) i, K ≤ K.comap (c • a i + e • b i) := fun c e i => Submodule.span_le.2 (by
    --> c e : ℂ;  i : Fin 3  ⊢ Set.range h ⊆ ↑(Submodule.comap (c • a i + e • b i) K)
    rintro _ ⟨n, rfl⟩
    --> n : N3  ⊢ h n ∈ ↑(Submodule.comap (c • a i + e • b i) K)
    refine K.add_mem (K.smul_mem c ?_) (K.smul_mem e (L.up n i ▸ m _))
    --> ⊢ (a i) (h n) ∈ K
    by_cases e : n i = 0
    --> e : n i = 0
    · rw [L.dn0 i n e]; /-> ⊢ 0 ∈ K -/ exact K.zero_mem
    --> e : ¬n i = 0
    · obtain ⟨k, rfl⟩ := up3_ex e; rw [L.dn]; /-> k : N3;  e : ¬up3 k i i = 0  ⊢ (↑(s i) * (↑(k i) + 1)) • h k ∈ K -/ exact K.smul_mem _ (m _))
  obtain ⟨v, hv, d⟩ := dense_poly K (h 0) (m 0) h0 (fun k u hu => by
    --> b1 : ∀ (F : Finset N3) (i : Fin 3), ∑ n ∈ F, ↑(n i) * (‖inner ℂ (h n) u✝‖ ^ 2 / ‖h n‖ ^ 2) ≤ ‖(a i) u✝‖ ^ 2 / s i
    --> k : Fin 3;  hu : u ∈ K  ⊢ (Xo k) u ∈ K
    obtain ⟨c, c', d, e⟩ := hX k
    --> c c' : Fin 3 → ℂ;  d : ℂ;  e : ∀ (u : SW), (Xo k) u = ∑ i, (c i • (a i) u + c' i • (b i) u) + d • u
    rw [e]; exact K.add_mem (K.sum_mem fun i _ => cl _ _ i hu) (K.smul_mem _ hu)) u (Real.sqrt_pos.2 (div_pos he hE))
  --> v : SW;  hv : v ∈ K;  d : ‖u - v‖ < √(ε / E)
  obtain ⟨c, rfl⟩ := Finsupp.mem_span_range_iff_exists_finsupp.1 hv
  --> c : N3 →₀ ℂ;  hv : (c.sum fun i a => a • h i) ∈ K;  d : ‖u - c.sum fun i a => a • h i‖ < √(ε / E)
  rw [Real.lt_sqrt (norm_nonneg _), lt_div_iff₀ hE, Finsupp.sum] at d
  --> d : ‖u - ∑ a ∈ c.support, c a • h a‖ ^ 2 * E < ε
  have h1 := (le_add_of_nonneg_right (sum_nonneg fun _ _ => div_nonneg (sq_nonneg _) (sq_nonneg _))).trans (B c.support c u).ge
  --> h1 : ‖u‖ ^ 2 ≤ ‖u - ∑ i ∈ c.support, c i • h i‖ ^ 2 + ∑ i ∈ c.support, ‖inner ℂ (h i) u‖ ^ 2 / ‖h i‖ ^ 2
  have h2 := sum_le_sum fun i (_ : i ∈ univ) => mul_le_mul_of_nonneg_left (b1 c.support i) (hw i)
  --> h2 : ∑ i, w i * ∑ n ∈ c.support, ↑(n i) * (‖inner ℂ (h n) u‖ ^ 2 / ‖h n‖ ^ 2) ≤ ∑ i, w i * (‖(a i) u‖ ^ 2 / s i)
  have h3 : ∑ n ∈ c.support, (E - ∑ i, w i * n i) * (‖inner ℂ (h n) u‖ ^ 2 / ‖h n‖ ^ 2) ≤
      ∑ n ∈ S, max 0 (E - ∑ i, w i * n i) * (‖inner ℂ (h n) u‖ ^ 2 / ‖h n‖ ^ 2) := by
    rw [sum_subset (subset_union_left (s₁ := S) (s₂ := c.support)) fun n _ k => by
      --> n : N3;  x✝ : n ∈ S ∪ c.support;  k : n ∉ S
      --> ⊢ max 0 (E - ∑ i, w i * ↑(n i)) * (‖inner ℂ (h n) u‖ ^ 2 / ‖h n‖ ^ 2) = 0
      rw [max_eq_left (by have := mt (hS n) k; linarith), zero_mul]]
    --> ⊢ … ≤ ∑ x ∈ S ∪ c.support, max 0 (E - ∑ i, w i * ↑(x i)) * (‖inner ℂ (h x) u‖ ^ 2 / ‖h x‖ ^ 2)
    refine le_trans ?_ (sum_le_sum_of_subset_of_nonneg subset_union_right fun _ _ _ => by positivity)
    --> ⊢ … ≤ ∑ i ∈ c.support, max 0 (E - ∑ i_1, w i_1 * ↑(i i_1)) * (‖inner ℂ (h i) u‖ ^ 2 / ‖h i‖ ^ 2)
    gcongr; /-> n : N3;  a✝ : n ∈ c.support  ⊢ E - ∑ i, w i * ↑(n i) ≤ max 0 (E - ∑ i, w i * ↑(n i)) -/ exact le_max_right _ _
  simp only [mul_sum, ← mul_assoc] at h2; rw [sum_comm] at h2
  --> h2 : ∑ y ∈ c.support, ∑ x, w x * ↑(y x) * (‖inner ℂ (h y) u‖ ^ 2 / ‖h y‖ ^ 2) ≤ ∑ i, w i * (‖(a i) u‖ ^ 2 / s i)
  simp only [sub_mul, sum_sub_distrib, ← mul_sum, sum_mul] at h3
  --> h3 : E * ∑ i ∈ c.support, ‖inner ℂ (h i) u‖ ^ 2 / ‖h i‖ ^ 2 - ∑ x ∈ c.support, ∑ i, w i * ↑(x i) * (‖inner ℂ (h x) u‖ ^ 2 / ‖h x‖ ^ 2) ≤ …
  nlinarith
end Lad

lemma inner_dW (u v : SW) : inner ℂ (dW u) v = -inner ℂ u (dV v) := by
  simp [dW, dV, inner_Do, inner_sub_left, inner_add_right, inner_smul_left, inner_smul_right]; /-> ⊢ -inner ℂ u ((Do 0) v) - Complex.I * inner ℂ u ((Do 1) v) = -(Complex.I * inner ℂ u ((Do 1) v)) + -inner ℂ u ((Do 0) v) -/ ring
lemma inner_dV (u v : SW) : inner ℂ (dV u) v = -inner ℂ u (dW v) := by
  rw [← inner_conj_symm u, inner_dW]; /-> ⊢ inner ℂ (dV u) v = -(starRingEnd ℂ) (-inner ℂ v (dV u)) -/ simp
lemma inner_oW (u v : SW) : inner ℂ (oW u) v = inner ℂ u (oV v) := by
  simp only [SW.inner_def]; congr 1; ext x; simp; /-> x : Space  ⊢ wb x * (starRingEnd ℂ) (↑u x) * ↑v x = (starRingEnd ℂ) (↑u x) * (wb x * ↑v x) -/ ring
lemma inner_oV (u v : SW) : inner ℂ (oV u) v = inner ℂ u (oW v) := by
  simp only [SW.inner_def]; congr 1; ext x; simp; /-> x : Space  ⊢ ww x * (starRingEnd ℂ) (↑u x) * ↑v x = (starRingEnd ℂ) (↑u x) * (ww x * ↑v x) -/ ring
lemma ccr (u : SW) : dW (oW u) = oW (dW u) + (2 : ℂ) • u ∧ dV (oV u) = oV (dV u) + (2 : ℂ) • u ∧ dW (oV u) = oV (dW u) ∧
    dV (oW u) = oW (dV u) ∧ dV (dW u) = dW (dV u) ∧ Do 2 (dW u) = dW (Do 2 u) ∧ Do 2 (dV u) = dV (Do 2 u) ∧
    Do 2 (oW u) = oW (Do 2 u) ∧ Do 2 (oV u) = oV (Do 2 u) ∧ dW (Xo 2 u) = Xo 2 (dW u) ∧ dV (Xo 2 u) = Xo 2 (dV u) := by
  refine ⟨?_, ?_, ?_, ?_, ?_, ?_, ?_, ?_, ?_, ?_, ?_⟩ <;> ext x <;>
    simp [dW, dV, oW, oV, Do_Xo, Do_Do 1 0, Do_Do 2 0, Do_Do 2 1] <;> ringI
def la (O Z X : ℝ) : Fin 3 → SW →ₗ[ℂ] SW := ![dW + (O : ℂ) • oV + ((13 / 20 - O) * X : ℂ) • 1,
  dV + (O : ℂ) • oW - ((13 / 20 + O) * X : ℂ) • 1, Do 2 + (Z : ℂ) • Xo 2]
def lb (O Z X : ℝ) : Fin 3 → SW →ₗ[ℂ] SW := ![-dV + (O : ℂ) • oW + ((13 / 20 - O) * X : ℂ) • 1,
  -dW + (O : ℂ) • oV - ((13 / 20 + O) * X : ℂ) • 1, -Do 2 + (Z : ℂ) • Xo 2]
lemma lb_adj (O Z X i u v) : inner ℂ (lb O Z X i u) v = inner ℂ u (la O Z X i v) := by
  fin_cases i <;> simp [la, lb, inner_sub_left, inner_add_left, inner_sub_right, inner_add_right, inner_smul_left, inner_smul_right,
    inner_dW, inner_dV, inner_oW, inner_oV, inner_Do, inner_Xo, map_ofNat]
lemma la_nrm (O Z X i u) : ‖la O Z X i u‖ ^ 2 = inner ℝ u (lb O Z X i (la O Z X i u)) := by
  rw [real_inner_comm, SW.rinner, lb_adj, ← SW.rinner, real_inner_self_eq_norm_sq]
lemma lond_f (a c X : ℝ) (x) : (lond a c X).f x = gr a c X x * Complex.exp ((-(13 / 20) * X * x 1 : ℝ) * Complex.I) := by
  simp only [gr_eq, GP.f, lond, ← Complex.exp_add, ww, wb]; push_cast; congr 1; ring
lemma gr_mul (a c a' c' X x) : gr a c X x * gr a' c' X x = gr (a + a') (c + c') X x := by
  simp only [gr, ← Real.exp_add]; congr 1; /-> ⊢ -(a * ((x.ofLp 0 - X) ^ 2 + x.ofLp 1 ^ 2) + c * x.ofLp 2 ^ 2) + -(a' * ((x.ofLp 0 - X) ^ 2 + x.ofLp 1 ^ 2) + c' * x.ofLp 2 ^ 2) = -((a + a') * ((x.ofLp 0 - X) ^ 2 + x.ofLp 1 ^ 2) + (c + c') * x.ofLp 2 ^ 2) -/ ring
lemma gr_int {a c : ℝ} (ha : 0 < a) (hc : 0 < c) (X) : ∫ x, gr a c X x = Real.pi / a * √(Real.pi / c) := by
  have := GP.Pos.int (g := ⟨a, c, a * X, a * X, 0, a * X ^ 2⟩) ⟨ha, hc⟩ 0 0 0 0
  have e : (a * X * (a * X) / a : ℂ) = a * X ^ 2 := by have : (a : ℂ) ≠ 0 := (by simpa using ha.ne'); field_simp
  apply Complex.ofReal_injective
  --> ⊢ ↑(∫ (x : Space), gr a c X x) = ↑(Real.pi / a * √(Real.pi / c))
  rw [← integral_complex_ofReal]
  --> ⊢ ∫ (x : Space), ↑(gr a c X x) = ↑(Real.pi / a * √(Real.pi / c))
  simpa [mon, ← gr_eq, HH, He, df, e] using this
def hpoly (O Z X : ℝ) (m n l : ℕ) (x : Space) : ℂ := HH (ww x - X) (wb x - X) (-1 / O) m n * He (x 2 : ℂ) (-1 / (2 * Z)) l
def hN (O Z : ℝ) (m n l : ℕ) : ℝ := m.factorial * n.factorial * l.factorial / (O ^ (m + n) * (2 * Z) ^ l) * (Real.pi / O * √(Real.pi / Z))
macro "osimp" a:ident b:ident : tactic => `(tactic| simp only [$a:ident, $b:ident, la, lb, Fin.zero_eta, Fin.mk_one, Fin.reduceFinMk, Matrix.cons_val, Fin.reduceEq, if_true, if_false,
  LinearMap.add_apply, LinearMap.sub_apply, LinearMap.neg_apply, LinearMap.smul_apply, Module.End.one_apply, LinearMap.map_add, LinearMap.map_sub, LinearMap.map_neg, LinearMap.map_smul,
  ccr, Do_Xo, SW.add_apply, SW.sub_apply, SW.neg_apply, SW.smul_apply, SW.zero_apply, oW_apply, oV_apply, Xo_apply])
set_option maxHeartbeats 800000 in
lemma osc {O Z : ℝ} (hO : 0 < O) (hZ : 0 < Z) (X : ℝ) : ∃ h : N3 → SW,
    Lad (fun i => ((![1 / (2 * O), 1 / (2 * O), 1 / (2 * Z)] i : ℝ) : ℂ) • la O Z X i)
      (fun i => ((![1 / (2 * O), 1 / (2 * O), 1 / (2 * Z)] i : ℝ) : ℂ) • lb O Z X i) ![1 / O, 1 / O, 1 / (2 * Z)] h ∧
    ∀ m n l x, h ![m, n, l] x = hpoly O Z X m n l x * (lond (O / 2) (Z / 2) X).f x := by
  have o : (O : ℂ) ≠ 0 := by simpa using hO.ne'
  have z : (Z : ℂ) ≠ 0 := by simpa using hZ.ne'
  have p : (lond (O / 2) (Z / 2) X).Pos := ⟨half_pos hO, half_pos hZ⟩
  set a := fun i => ((![1 / (2 * O), 1 / (2 * O), 1 / (2 * Z)] i : ℝ) : ℂ) • la O Z X i
  --> ⊢ ∃ h, Lad a … ![1 / O, 1 / O, 1 / (2 * Z)] h ∧ …
  set b := fun i => ((![1 / (2 * O), 1 / (2 * O), 1 / (2 * Z)] i : ℝ) : ℂ) • lb O Z X i
  --> ⊢ ∃ h, Lad a b ![1 / O, 1 / O, 1 / (2 * Z)] h ∧ …
  have bb : ∀ i j u, b i (b j u) = b j (b i u) := fun i j u => by
    --> i j : Fin (Nat.succ 0).succ.succ;  u : SW  ⊢ (b i) ((b j) u) = (b j) ((b i) u)
    ext x; /-> x : Space  ⊢ ↑((b i) ((b j) u)) x = ↑((b j) ((b i) u)) x -/ fin_cases i <;> fin_cases j <;> first | (with_reducible rfl) | (osimp a b; ring)
  have bp : ∀ i j (n : ℕ) u, b i ((b j ^ n) u) = (b j ^ n) (b i u) := fun i j n u =>
    LinearMap.congr_fun (Commute.pow_right (a := b i) (b := b j) (LinearMap.ext (bb i j)) n) u
  obtain ⟨h, L, h0⟩ : ∃ h, Lad a b ![1 / O, 1 / O, 1 / (2 * Z)] h ∧ ∀ x, h ![0, 0, 0] x = (lond (O / 2) (Z / 2) X).f x := by
    refine ⟨fun n => (b 0 ^ n 0) ((b 1 ^ n 1) ((b 2 ^ n 2) (pg (lond (O / 2) (Z / 2) X) X 0 0 0))), ⟨fun i u v => ?_, fun i j u => ?_, bb, fun n i => ?_, fun i => ?_⟩, ?_⟩
    --> i : Fin 3;  u v : SW  ⊢ inner ℂ ((b i) u) v = inner ℂ u ((a i) v)
    · simp only [a, b, LinearMap.smul_apply, SW.rsmul, inner_smul_left, inner_smul_right, lb_adj, Complex.conj_ofReal]
    --> i j : Fin 3;  u : SW
    --> ⊢ (a i) ((b j) u) = (b j) ((a i) u) + if i = j then ↑(![1 / O, 1 / O, 1 / (2 * Z)] i) • u else 0
    · ext x; /-> x : Space  ⊢ ↑((a i) ((b j) u)) x = ↑((b j) ((a i) u) + if i = j then ↑(![1 / O, 1 / O, 1 / (2 * Z)] i) • u else 0) x -/ fin_cases i <;> fin_cases j <;> osimp a b <;> push_cast <;> field_simp <;> ring
    --> n : N3;  i : Fin 3
    --> ⊢ (b 0 ^ up3 n i 0) ((b 1 ^ up3 n i 1) ((b 2 ^ up3 n i 2) (pg (lond (O / 2) (Z / 2) X) (↑X) 0 0 0))) = (b i) ((b 0 ^ n 0) ((b 1 ^ n 1) ((b 2 ^ n 2) (pg (lond (O / 2) (Z / 2) X) (↑X) 0 0 0))))
    · fin_cases i <;> simp [up3, pow_succ, bp]
    --> i : Fin 3
    --> ⊢ (a i) ((b 0 ^ 0 0) ((b 1 ^ 0 1) ((b 2 ^ 0 2) (pg (lond (O / 2) (Z / 2) X) (↑X) 0 0 0)))) = 0
    · ext x; /-> x : Space  ⊢ ↑((a i) ((b 0 ^ 0 0) ((b 1 ^ 0 1) ((b 2 ^ 0 2) (pg (lond (O / 2) (Z / 2) X) (↑X) 0 0 0))))) x = ↑0 x -/ fin_cases i <;> simp [a, la, p.der, p.ap, mon, o, z] <;> simp only [lond] <;> push_cast <;> ring
    --> ⊢ ∀ (x : Space), ↑((fun n => (b 0 ^ n 0) ((b 1 ^ n 1) ((b 2 ^ n 2) (pg (lond (O / 2) (Z / 2) X) (↑X) 0 0 0)))) ![0, 0, 0]) x = (lond (O / 2) (Z / 2) X).f x
    · simp [p.ap, mon]
  refine ⟨h, L, fun m n l x => ?_⟩
  --> m n l : ℕ;  x : Space
  have u : ∀ m n l, ![m + 1, n, l] = up3 ![m, n, l] 0 ∧ ![m, n + 1, l] = up3 ![m, n, l] 1 ∧ ![m, n, l + 1] = up3 ![m, n, l] 2 := by
    simp [funext_iff, Fin.forall_fin_succ, up3]
  have d1 : ∀ m n l, a 1 (h ![m, n, l]) x = n / O * h ![m, n - 1, l] x := fun m n l => by
    --> ⊢ ↑((a 1) (h ![m, n, l])) x = ↑n / ↑O * ↑(h ![m, n - 1, l]) x
    rcases n with _ | n
    --> ⊢ ↑((a 1) (h ![m, 0, l])) x = ↑0 / ↑O * ↑(h ![m, 0 - 1, l]) x
    · rw [L.dn0 _ _ rfl]; /-> ⊢ ↑0 x = ↑0 / ↑O * ↑(h ![m, 0 - 1, l]) x -/ simp
    --> ⊢ ↑((a 1) (h ![m, n + 1, l])) x = ↑(n + 1) / ↑O * ↑(h ![m, n + 1 - 1, l]) x
    · rw [(u m n l).2.1, L.dn]; /-> ⊢ ↑((↑(![1 / O, 1 / O, 1 / (2 * Z)] 1) * (↑(![m, n, l] 1) + 1)) • h ![m, n, l]) x = … -/ simp [div_eq_inv_mul]
  have d2 : ∀ l, a 2 (h ![0, 0, l]) x = l / (2 * Z) * h ![0, 0, l - 1] x := fun l => by
    --> ⊢ ↑((a 2) (h ![0, 0, l])) x = ↑l / (2 * ↑Z) * ↑(h ![0, 0, l - 1]) x
    rcases l with _ | l
    --> ⊢ ↑((a 2) (h ![0, 0, 0])) x = ↑0 / (2 * ↑Z) * ↑(h ![0, 0, 0 - 1]) x
    · rw [L.dn0 _ _ rfl]; /-> ⊢ ↑0 x = ↑0 / (2 * ↑Z) * ↑(h ![0, 0, 0 - 1]) x -/ simp
    --> ⊢ ↑((a 2) (h ![0, 0, l + 1])) x = ↑(l + 1) / (2 * ↑Z) * ↑(h ![0, 0, l + 1 - 1]) x
    · rw [(u 0 0 l).2.2, L.dn]; /-> ⊢ ↑((↑(![1 / O, 1 / O, 1 / (2 * Z)] 2) * (↑(![0, 0, l] 2) + 1)) • h ![0, 0, l]) x = … -/ simp [div_eq_inv_mul]
  have w : ∀ u : SW, b 0 u x = (ww x - X) * u x - a 1 u x ∧ b 1 u x = (wb x - X) * u x - a 0 u x ∧ b 2 u x = x 2 * u x - a 2 u x := fun u => by
    --> u : SW
    --> ⊢ ↑((b 0) u) x = (ww x - ↑X) * ↑u x - ↑((a 1) u) x ∧ ↑((b 1) u) x = (wb x - ↑X) * ↑u x - ↑((a 0) u) x ∧ ↑((b 2) u) x = ↑(x.ofLp 2) * ↑u x - ↑((a 2) u) x
    refine ⟨?_, ?_, ?_⟩ <;> osimp a b <;> push_cast <;> field_simp <;> ring
  rw [HH_uniq (ww x - X) (wb x - X) (-1 / O) (fun m n => h ![m, n, l] x)
    (fun q => by rw [(u 0 q l).2.1, L.up, (w _).2.1, L.dn0 _ _ rfl]; /-> q : ℕ  ⊢ (wb x - ↑X) * ↑(h ![0, q, l]) x - ↑0 x = (wb x - ↑X) * ↑(h ![0, q, l]) x -/ simp)
    (fun p q => by rw [(u p q l).1, L.up, (w _).1, d1]; /-> p q : ℕ  ⊢ (ww x - ↑X) * ↑(h ![p, q, l]) x - ↑q / ↑O * ↑(h ![p, q - 1, l]) x = (ww x - ↑X) * ↑(h ![p, q, l]) x + -1 / ↑O * ↑q * ↑(h ![p, q - 1, l]) x -/ ring),
    He_uniq (x 2 : ℂ) (-1 / (2 * Z)) (fun l => h ![0, 0, l] x) (fun l => by rw [(u 0 0 l).2.2, L.up, (w _).2.2, d2]; ring), h0, hpoly, mul_assoc]
def wdep (O Z X β γ E : ℝ) (x : Space) : ℝ := E + (O - (13 / 20 + 2 * β)) + (Z - 2 * γ) / 2 -
  (O ^ 2 - (13 / 20 + 2 * β) ^ 2) / 2 * ((x 0 - X) ^ 2 + x 1 ^ 2) - (Z ^ 2 - (2 * γ) ^ 2) / 2 * x 2 ^ 2
lemma Mu.wdep (O Z X β γ E) : Mu (wdep O Z X β γ E) :=
  ((Mu.const _).sub ((((Mu.co 0).sub (Mu.const X)).sq.add (Mu.co 1).sq).cmul _)).sub ((Mu.co 2).sq.cmul _)
def gl (a c X : ℝ) (k : Fin 3) (x : Space) : ℝ := -2 * ![a, a, c] k * (x k - ![X, 0, 0] k)
lemma gr_rd (a c X k) : RD k (gr a c X) fun x => gl a c X k x * gr a c X x := by
  refine (((((((HD.co k 0).sub (HD.const X)).pow 2).add ((HD.co k 1).pow 2)).cmul (-a)).add (((HD.co k 2).pow 2).cmul (-c))).exp).congr (fun x => ?_) fun x => ?_
  --> x : Space
  --> ⊢ Complex.exp (-↑a * ((↑(x.ofLp 0) - ↑X) ^ 2 + ↑(x.ofLp 1) ^ 2) + -↑c * ↑(x.ofLp 2) ^ 2) = ↑(gr a c X x)
  · simp [gr]; /-> ⊢ Complex.exp (-(↑a * …) + -(↑c * ↑(x.ofLp 2) ^ 2)) = Complex.exp (-(↑c * ↑(x.ofLp 2) ^ 2) + -(↑a * ((↑(x.ofLp 0) - ↑X) ^ 2 + ↑(x.ofLp 1) ^ 2))) -/ ring_nf
  --> x : Space
  --> ⊢ Complex.exp (-↑a * ((↑(x.ofLp 0) - ↑X) ^ 2 + ↑(x.ofLp 1) ^ 2) + -↑c * ↑(x.ofLp 2) ^ 2) * (-↑a * (↑2 * (↑(x.ofLp 0) - ↑X) ^ (2 - 1) * ((if 0 = k then 1 else 0) - 0) + ↑2 * ↑(x.ofLp 1) ^ (2 - 1) * if 1 = k then 1 else 0) + -↑c * (↑2 * ↑(x.ofLp 2) ^ (2 - 1) * if 2 = k then 1 else 0)) = ↑((fun x => gl a c X k x * gr a c X x) x)
  · fin_cases k <;> simp [gr, gl] <;> ring_nf
set_option maxHeartbeats 800000 in
theorem window {O Z β γ E : ℝ} (X : ℝ) (hZ : 0 < Z) (hβ : 0 ≤ β) (hγ : 0 ≤ γ) (hb : 13 / 20 + 2 * β ≤ O) (hE : 0 < E)
    (S : Finset ℕ) (m n l : ℕ → ℕ) (hS : ∀ a b c : ℕ, (O + (13 / 20 + 2 * β)) * a + (O - (13 / 20 + 2 * β)) * b + Z * c < E →
      ∃ k ∈ S, m k = a ∧ n k = b ∧ l k = c) (u : SW) :
    Vq (fun x => 13 / 20 + gr β γ X x ^ 2 * wdep O Z X β γ E x) u ≤ Tq u + ∑ k ∈ S,
      max 0 (E - ((O + (13 / 20 + 2 * β)) * m k + (O - (13 / 20 + 2 * β)) * n k + Z * l k)) / hN O Z (m k) (n k) (l k) *
      ‖∫ x, conj (hpoly O Z X (m k) (n k) (l k) x * (lond (O / 2 + β) (Z / 2 + γ) X).f x) * u x‖ ^ 2 := by
  have hO : 0 < O := by linarith
  have o : (O : ℂ) ≠ 0 := by simpa using hO.ne'
  have z : (Z : ℂ) ≠ 0 := by simpa using hZ.ne'
  obtain ⟨h, L, hh⟩ := osc hO hZ X
  --> h : N3 → SW
  --> L : Lad (fun i => ↑(![1 / (2 * O), 1 / (2 * O), 1 / (2 * Z)] i) • la O Z X i) (fun i => ↑(![1 / (2 * O), 1 / (2 * O), 1 / (2 * Z)] i) • lb O Z X i) ![1 / O, 1 / O, 1 / (2 * Z)] h
  --> hh : ∀ (m n l : ℕ) (x : Space), ↑(h ![m, n, l]) x = hpoly O Z X m n l x * (lond (O / 2) (Z / 2) X).f x
  have G := Mu.gr hβ hγ X
  --> G : Mu (gr β γ X)
  have z3 : (0 : N3) = ![0, 0, 0] := by decide
  have h0 : ∀ x, h 0 x = (lond (O / 2) (Z / 2) X).f x := fun x => by rw [z3, hh]; /-> x : Space  ⊢ hpoly O Z X 0 0 0 x * (lond (O / 2) (Z / 2) X).f x = (lond (O / 2) (Z / 2) X).f x -/ simp [hpoly, HH, He, df]
  have n0 : ‖h 0‖ ^ 2 = Real.pi / O * √(Real.pi / Z) := by
    rw [SW.norm_sq, ← gr_int hO hZ X]; congr 1; ext x
    --> x : Space  ⊢ ‖↑(h 0) x‖ ^ 2 = gr O Z X x
    rw [h0, lond_f, norm_mul, Complex.norm_exp_ofReal_mul_I]; /-> ⊢ (‖↑(gr (O / 2) (Z / 2) X x)‖ * 1) ^ 2 = gr O Z X x -/ simp [sq, gr_mul]
  set b := 13 / 20 + 2 * β with eb
  --> ⊢ … ≤ Tq u + ∑ k ∈ S, max 0 (E - ((O + b) * ↑(m k) + (O - b) * ↑(n k) + Z * ↑(l k))) / hN O Z (m k) (n k) (l k) * …
  have I := L.ineq (by simp [Fin.forall_fin_succ, hO, hZ]) (by rw [n0]; positivity) (fun x => by simp [h0, GP.f])
    (fun k => ⟨![![1 / 2, 1 / 2, 0], ![Complex.I / 2, -Complex.I / 2, 0], ![0, 0, 1]] k,
      ![![1 / 2, 1 / 2, 0], ![-Complex.I / 2, Complex.I / 2, 0], ![0, 0, 1]] k, ![(X : ℂ), 0, 0] k, fun u => by
        --> k : Fin 3
        --> ⊢ (Xo k) u = ∑ i, (![![1 / 2, 1 / 2, 0], ![Complex.I / 2, -Complex.I / 2, 0], ![0, 0, 1]] k i • (↑(![1 / (2 * O), 1 / (2 * O), 1 / (2 * Z)] i) • la O Z X i) u + ![![1 / 2, 1 / 2, 0], ![-Complex.I / 2, Complex.I / 2, 0], ![0, 0, 1]] k i • (↑(![1 / (2 * O), 1 / (2 * O), 1 / (2 * Z)] i) • lb O Z X i) u) + ![↑X, 0, 0] k • u
        ext x; /-> x : Space  ⊢ ↑((Xo k) u) x = ↑(… + ![↑X, 0, 0] k • u) x -/ fin_cases k <;> simp [Fin.sum_univ_three, la, lb, ww, wb] <;> field_simp <;> ringI⟩)
    ![O + b, O - b, Z] (by simp [Fin.forall_fin_succ, hZ.le, hb]; linarith) hE (S.image fun k => ![m k, n k, l k])
    (fun a e => by
      --> a : N3;  e : ∑ i, ![O + b, O - b, Z] i * ↑(a i) < E  ⊢ a ∈ image (fun k => ![m k, n k, l k]) S
      obtain ⟨k, hk, e⟩ := hS (a 0) (a 1) (a 2) (by simpa [Fin.sum_univ_three] using e)
      --> k : ℕ;  hk : k ∈ S;  e : m k = a 0 ∧ n k = a 1 ∧ l k = a 2
      exact mem_image.2 ⟨k, hk, by simpa [funext_iff, Fin.forall_fin_succ] using e⟩) (mu (gr β γ X) u)
  --> I : E * ‖mu (gr β γ X) u‖ ^ 2 ≤ ∑ i, ![O + b, O - b, Z] i * (‖(↑(![1 / (2 * O), 1 / (2 * O), 1 / (2 * Z)] i) • la O Z X i) (mu (gr β γ X) u)‖ ^ 2 / ![1 / O, 1 / O, 1 / (2 * Z)] i) + ∑ n ∈ image (fun k => ![m k, n k, l k]) S, max 0 (E - ∑ i, ![O + b, O - b, Z] i * ↑(n i)) * (‖inner ℂ (h n) (mu (gr β γ X) u)‖ ^ 2 / ‖h n‖ ^ 2)
  grw [sum_image_le_of_nonneg fun _ _ => by positivity] at I
  --> I : E * ‖mu (gr β γ X) u‖ ^ 2 ≤ … + ∑ u_1 ∈ S, max 0 (E - ∑ i, ![O + b, O - b, Z] i * ↑(![m u_1, n u_1, l u_1] i)) * (‖inner ℂ (h ![m u_1, n u_1, l u_1]) (mu (gr β γ X) u)‖ ^ 2 / ‖h ![m u_1, n u_1, l u_1]‖ ^ 2)
  have e1 : Tq u = 13 / 20 * ‖u‖ ^ 2 + 1 / 2 * (‖la (13 / 20) 0 X 0 u‖ ^ 2 + ‖la (13 / 20) 0 X 2 u‖ ^ 2) := by
    simp only [la_nrm]
    --> ⊢ Tq u = 13 / 20 * ‖u‖ ^ 2 + 1 / 2 * (inner ℝ u ((lb (13 / 20) 0 X 0) ((la (13 / 20) 0 X 0) u)) + inner ℝ u ((lb (13 / 20) 0 X 2) ((la (13 / 20) 0 X 2) u)))
    simp only [Tq, ← real_inner_self_eq_norm_sq, ← rinner_To, ← real_inner_smul_right, ← inner_add_right]
    --> ⊢ inner ℝ u (To u) = inner ℝ u ((13 / 20) • u + (1 / 2) • ((lb (13 / 20) 0 X 0) ((la (13 / 20) 0 X 0) u) + (lb (13 / 20) 0 X 2) ((la (13 / 20) 0 X 2) u)))
    congr 1; ext x; simp [To_eq, la, lb]; /-> x : Space  ⊢ 2⁻¹ * (13 / 20 * (ww x * ↑(dW u) x) + 13 / 20 * (13 / 20 * (ww x * (wb x * ↑u x))) - (↑(dV (dW u)) x + 13 / 20 * ↑(dV (oV u)) x) - ↑((Do 2) ((Do 2) u)) x) = -(2⁻¹ * (13 / 20 * ↑(dV (oV u)) x)) + -(2⁻¹ * ↑(dV (dW u)) x) + (2⁻¹ * (13 / 20 * (ww x * ↑(dW u) x)) + 2⁻¹ * (13 / 20 * (13 / 20 * (ww x * (wb x * ↑u x))))) + -(2⁻¹ * ↑((Do 2) ((Do 2) u)) x) -/ ring
  have le : ∀ v : SW, ‖mu (gr β γ X) v‖ ^ 2 ≤ ‖v‖ ^ 2 := fun v => by
    --> v : SW  ⊢ ‖mu (gr β γ X) v‖ ^ 2 ≤ ‖v‖ ^ 2
    have := (G.vmu (fun _ => 1) v).trans_le ((G.sq.mul (Mu.const 1)).vle (Mu.const 1)
      (fun x => by nlinarith [gr_le hβ hγ X x, gr_pos β γ X x]) v)
    --> this : Vq (fun x => 1) (mu (gr β γ X) v) ≤ Vq (fun x => 1) v
    simpa only [Vq_const, one_mul] using this
  have d := fun k => Do_eq (HD.mul (gr_rd β γ X k) (u.hd k)) (G.ap u)
  --> d : ∀ (k : Fin 3) (x : Space), ↑((Do k) (mu (gr β γ X) u)) x = ↑((fun x => gl β γ X k x * gr β γ X x) x) * ↑u x + ↑(gr β γ X x) * ↑((Do k) u) x
  have l0 := le (la (13 / 20) 0 X 0 u)
  --> l0 : ‖mu (gr β γ X) ((la (13 / 20) 0 X 0) u)‖ ^ 2 ≤ ‖(la (13 / 20) 0 X 0) u‖ ^ 2
  have l2 := le (la (13 / 20) 0 X 2 u)
  --> l2 : ‖mu (gr β γ X) ((la (13 / 20) 0 X 2) u)‖ ^ 2 ≤ ‖(la (13 / 20) 0 X 2) u‖ ^ 2
  rw [show mu (gr β γ X) (la (13 / 20) 0 X 0 u) = la b (2 * γ) X 0 (mu (gr β γ X) u) by
    ext x; simp [G.ap, la, dW, d, gl, eb, wb]; ring] at l0
  --> l0 : ‖(la b (2 * γ) X 0) (mu (gr β γ X) u)‖ ^ 2 ≤ ‖(la (13 / 20) 0 X 0) u‖ ^ 2
  rw [show mu (gr β γ X) (la (13 / 20) 0 X 2 u) = la b (2 * γ) X 2 (mu (gr β γ X) u) by
    ext x; simp [G.ap, la, d, gl]; ring] at l2
  --> l2 : ‖(la b (2 * γ) X 2) (mu (gr β γ X) u)‖ ^ 2 ≤ ‖(la (13 / 20) 0 X 2) u‖ ^ 2
  have e2 : ∀ v, Vq (wdep O Z X β γ E) v + (O + b) / (4 * O) * ‖la O Z X 0 v‖ ^ 2 + (O - b) / (4 * O) * ‖la O Z X 1 v‖ ^ 2 +
      1 / 2 * ‖la O Z X 2 v‖ ^ 2 = E * ‖v‖ ^ 2 + 1 / 2 * (‖la b (2 * γ) X 0 v‖ ^ 2 + ‖la b (2 * γ) X 2 v‖ ^ 2) := fun v => by
    --> v : SW
    --> ⊢ Vq (wdep O Z X β γ E) v + (O + b) / (4 * O) * ‖(la O Z X 0) v‖ ^ 2 + (O - b) / (4 * O) * ‖(la O Z X 1) v‖ ^ 2 + 1 / 2 * ‖(la O Z X 2) v‖ ^ 2 = E * ‖v‖ ^ 2 + 1 / 2 * (‖(la b (2 * γ) X 0) v‖ ^ 2 + ‖(la b (2 * γ) X 2) v‖ ^ 2)
    simp only [la_nrm]
    --> ⊢ Vq (wdep O Z X β γ E) v + (O + b) / (4 * O) * inner ℝ v ((lb O Z X 0) ((la O Z X 0) v)) + (O - b) / (4 * O) * inner ℝ v ((lb O Z X 1) ((la O Z X 1) v)) + 1 / 2 * inner ℝ v ((lb O Z X 2) ((la O Z X 2) v)) = E * ‖v‖ ^ 2 + 1 / 2 * (inner ℝ v ((lb b (2 * γ) X 0) ((la b (2 * γ) X 0) v)) + inner ℝ v ((lb b (2 * γ) X 2) ((la b (2 * γ) X 2) v)))
    simp only [← (Mu.wdep O Z X β γ E).vqr, ← real_inner_self_eq_norm_sq, ← real_inner_smul_right, ← inner_add_right]
    --> ⊢ inner ℝ v (mu (wdep O Z X β γ E) v + ((O + b) / (4 * O)) • (lb O Z X 0) ((la O Z X 0) v) + ((O - b) / (4 * O)) • (lb O Z X 1) ((la O Z X 1) v) + (1 / 2) • (lb O Z X 2) ((la O Z X 2) v)) = inner ℝ v (E • v + (1 / 2) • ((lb b (2 * γ) X 0) ((la b (2 * γ) X 0) v) + (lb b (2 * γ) X 2) ((la b (2 * γ) X 2) v)))
    congr 1; ext x
    --> x : Space
    --> ⊢ ↑(mu (wdep O Z X β γ E) v + ((O + b) / (4 * O)) • (lb O Z X 0) ((la O Z X 0) v) + ((O - b) / (4 * O)) • (lb O Z X 1) ((la O Z X 1) v) + (1 / 2) • (lb O Z X 2) ((la O Z X 2) v)) x = ↑(E • v + (1 / 2) • ((lb b (2 * γ) X 0) ((la b (2 * γ) X 0) v) + (lb b (2 * γ) X 2) ((la b (2 * γ) X 2) v))) x
    have : ((x 0 : ℂ) - X) ^ 2 + (x 1 : ℂ) ^ 2 = (ww x - X) * (wb x - X) := by simp only [ww, wb]; /-> ⊢ … = (↑(x.ofLp 0) + Complex.I * ↑(x.ofLp 1) - ↑X) * (↑(x.ofLp 0) - Complex.I * ↑(x.ofLp 1) - ↑X) -/ ringI
    simp [la, lb, ccr, Do_Xo, (Mu.wdep O Z X β γ E).ap]; simp only [wdep, eb]; push_cast; rw [this]; field_simp; ring
  rw [(Mu.const _).vadd (G.sq.mul (Mu.wdep O Z X β γ E)), Vq_const, ← G.vmu]
  --> ⊢ 13 / 20 * ‖u‖ ^ 2 + Vq (wdep O Z X β γ E) (mu (gr β γ X) u) ≤ …
  have key : ∀ {A B C D : ℝ}, E * ‖mu (gr β γ X) u‖ ^ 2 ≤ A + B → B = D → (C ≤ Tq u + E * ‖mu (gr β γ X) u‖ ^ 2 - A) → C ≤ Tq u + D := by
    intros; /-> a✝² : E * ‖mu (gr β γ X) u‖ ^ 2 ≤ A✝ + B✝;  a✝¹ : B✝ = D✝;  a✝ : C✝ ≤ Tq u + E * ‖mu (gr β γ X) u‖ ^ 2 - A✝  ⊢ C✝ ≤ Tq u + D✝ -/ linarith
  refine key I (sum_congr rfl fun k _ => ?_) ?_
  --> k : ℕ;  x✝ : k ∈ S
  --> ⊢ max 0 (E - ∑ i, ![O + b, O - b, Z] i * ↑(![m k, n k, l k] i)) * (‖inner ℂ (h ![m k, n k, l k]) (mu (gr β γ X) u)‖ ^ 2 / ‖h ![m k, n k, l k]‖ ^ 2) = …
  · have : inner ℂ (h ![m k, n k, l k]) (mu (gr β γ X) u) =
        ∫ x, conj (hpoly O Z X (m k) (n k) (l k) x * (lond (O / 2 + β) (Z / 2 + γ) X).f x) * u x := by
      rw [SW.inner_def]; congr 1; ext x; simp only [hh, G.ap, lond_f, ← gr_mul, map_mul, Complex.conj_ofReal]; push_cast; /-> x : Space  ⊢ (starRingEnd ℂ) (hpoly O Z X (m k) (n k) (l k) x) * (↑(gr (O / 2) (Z / 2) X x) * (starRingEnd ℂ) (Complex.exp (-(13 / 20) * ↑X * ↑(x.ofLp 1) * Complex.I))) * (↑(gr β γ X x) * ↑u x) = (starRingEnd ℂ) (hpoly O Z X (m k) (n k) (l k) x) * (↑(gr (O / 2) (Z / 2) X x) * ↑(gr β γ X x) * (starRingEnd ℂ) (Complex.exp (-(13 / 20) * ↑X * ↑(x.ofLp 1) * Complex.I))) * ↑u x -/ ring
    rw [this, L.nrm', n0, hN]; simp only [Fin.sum_univ_three, Fin.prod_univ_three, Matrix.cons_val, one_div_pow, pow_add]; field_simp
  --> ⊢ … ≤ Tq u + E * ‖mu (gr β γ X) u‖ ^ 2 - ∑ i, ![O + b, O - b, Z] i * (‖(↑(![1 / (2 * O), 1 / (2 * O), 1 / (2 * Z)] i) • la O Z X i) (mu (gr β γ X) u)‖ ^ 2 / ![1 / O, 1 / O, 1 / (2 * Z)] i)
  · have r : ∀ w t O : ℝ, 0 < O → w * ((1 / (2 * O)) ^ 2 * t / (1 / O)) = w / (4 * O) * t := by intros; field_simp; /-> a✝ : 0 < O✝  ⊢ w✝ * t✝ * 4 = w✝ * 2 ^ 2 * t✝ -/ ring
    have r' : ∀ t : ℝ, Z * ((1 / (2 * Z)) ^ 2 * t / (1 / (2 * Z))) = 1 / 2 * t := by intros; /-> ⊢ Z * ((1 / (2 * Z)) ^ 2 * t✝ / (1 / (2 * Z))) = 1 / 2 * t✝ -/ field_simp
    simp only [Fin.sum_univ_three, Matrix.cons_val, LinearMap.smul_apply, norm_smul, mul_pow, Complex.norm_real, Real.norm_eq_abs, sq_abs, r _ _ O hO, r']
    --> ⊢ … ≤ Tq u + E * ‖mu (gr β γ X) u‖ ^ 2 - ((O + b) / (4 * O) * ‖(la O Z X 0) (mu (gr β γ X) u)‖ ^ 2 + (O - b) / (4 * O) * ‖(la O Z X 1) (mu (gr β γ X) u)‖ ^ 2 + 1 / 2 * ‖(la O Z X 2) (mu (gr β γ X) u)‖ ^ 2)
    linarith [e2 (mu (gr β γ X) u)]
end
end PartOsc
section PartMany
open MeasureTheory ComplexConjugate Finset
noncomputable section

class Env (α : Type) [MeasureSpace α] where
  w : α → ℝ
  pos : ∀ x, 0 < w x
  le : ∀ x, w x ≤ 1
  int : Integrable w
instance : Env Space := ⟨env, env_pos, env_le, env_int⟩
abbrev S2 := Space × Space
instance : Env S2 := ⟨fun p => env p.1 * env p.2, fun _ => mul_pos (env_pos _) (env_pos _),
  fun _ => mul_le_one₀ (env_le _) (env_pos _).le (env_le _), env_int.mul_prod env_int⟩
section
variable {α : Type} [MeasureSpace α] [Env α]
def Dr (f : α → ℝ) : Prop := Dom Env.w fun x => (f x : ℂ)
lemma Dr.bd {f : α → ℝ} (h : Dr f) : Bd f := Dom.mono h Env.le
lemma Bd.dr {f g : α → ℝ} (h : Bd f) (k : Dr g) : Dr fun x => f x * g x := by simpa [Dr] using Dom.bmul h k
lemma Dr.int {f : α → ℝ} (h : Dr f) : Integrable f := (Dom.int h Env.int).re
lemma Dom.re {f : α → ℂ} (h : Dom Env.w f) : Dr fun x => (f x).re := by
  obtain ⟨a, C, c, h⟩ := h
  --> a : Measurable f;  C : ℝ;  c : 0 ≤ C;  h : ∀ (x : α), ‖f x‖ ≤ C * Env.w x
  exact ⟨by fun_prop, C, c, fun x => le_trans (by simpa using Complex.abs_re_le_norm _) (h x)⟩
variable (α) in
def rsSub : Submodule ℝ (α → ℝ) where
  carrier := {f | Dr f}
  add_mem' a b := by simpa [Dr] using Dom.add a b
  zero_mem' := Dom.zero
  smul_mem' c _ h := (Bd.const c).dr h
variable (α) in
def RS : Type := rsSub α
instance : AddCommGroup (RS α) := inferInstanceAs (AddCommGroup (rsSub α))
instance : Module ℝ (RS α) := inferInstanceAs (Module ℝ (rsSub α))
@[coe] def RS.f (u : RS α) : α → ℝ := u.1
instance : CoeFun (RS α) (fun _ => α → ℝ) := ⟨RS.f⟩
namespace RS
lemma dr (u : RS α) : Dr u := u.2
@[ext] lemma ext {u v : RS α} (h : ∀ x, u x = v x) : u = v := Subtype.ext (funext h)
def mk (f : α → ℝ) (h : Dr f) : RS α := ⟨f, h⟩
@[simp] lemma mk_apply (f : α → ℝ) (h x) : mk f h x = f x := rfl
open Classical in
def of (f : α → ℝ) : RS α := if h : Dr f then mk f h else 0
lemma of_apply {f : α → ℝ} (h : Dr f) (x : α) : of f x = f x := by unfold of; rw [dif_pos h]; rfl
@[simp] lemma add_apply (u v : RS α) (x) : (u + v) x = u x + v x := rfl
@[simp] lemma sub_apply (u v : RS α) (x) : (u - v) x = u x - v x := rfl
@[simp] lemma zero_apply (x) : (0 : RS α) x = 0 := rfl
@[simp] lemma smul_apply (c : ℝ) (u : RS α) (x) : (c • u) x = c * u x := rfl
@[simp] lemma sum_apply {ι : Type*} (s : Finset ι) (u : ι → RS α) (x) : (∑ i ∈ s, u i) x = ∑ i ∈ s, u i x := by
  classical
  induction s using Finset.induction_on <;> simp [*]
lemma int (u v : RS α) : Integrable fun x => u x * v x := (u.dr.bd.dr v.dr).int
@[reducible] def core : PreInnerProductSpace.Core ℝ (RS α) where
  inner u v := ∫ x, u x * v x
  conj_inner_symm u v := by simp [mul_comm]
  re_inner_nonneg u := integral_nonneg fun x => mul_self_nonneg _
  add_left u v w := by simp only [add_apply, add_mul]; /-> ⊢ ∫ (x : α), ↑u x * ↑w x + ↑v x * ↑w x = (∫ (x : α), ↑u x * ↑w x) + ∫ (x : α), ↑v x * ↑w x -/ exact integral_add (int _ _) (int _ _)
  smul_left u v c := by simp [mul_assoc, integral_const_mul]
instance : SeminormedAddCommGroup (RS α) := InnerProductSpace.Core.toSeminormedAddCommGroup (c := core)
instance : InnerProductSpace ℝ (RS α) := InnerProductSpace.ofCore core
lemma inner_def (u v : RS α) : inner ℝ u v = ∫ x, u x * v x := rfl
def mul (f : α → ℝ) (u : RS α) : RS α := of fun x => f x * u x
lemma mul_apply {f : α → ℝ} (h : Bd f) (u : RS α) (x) : mul f u x = f x * u x := of_apply (h.dr u.dr) x
end RS
lemma VD.dr {V U : α → FS} (h : VD Env.w V) (k : VD Env.w U) : Dr fun x => Inner.inner ℝ (V x) (U x) :=
  (h.inner' k Env.pos Env.le).re
lemma VD.dr2 {V : α → FS} (h : VD Env.w V) : Dr fun x => ‖V x‖ ^ 2 := by simpa using h.dr h
lemma VD.drc {V : α → FS} (h : VD Env.w V) (A : FS) : Dr fun x => Inner.inner ℝ (V x) A :=
  Dom.re ((h.inner (VD.const A) (by simp [(Env.pos _).le])).mono (by simp))
lemma VD.rs (f : RS α) (A : FS) : VD Env.w fun x => f x • A := VD.smulc f.dr A
end
abbrev R1 := RS Space
abbrev R2 := RS S2
def tp (f g : R1) : R2 := RS.mk (fun p => f p.1 * g p.2) (by
  --> ⊢ Dr fun p => ↑f p.1 * ↑g p.2
  simp only [Dr, Complex.ofReal_mul]; /-> ⊢ Dom Env.w fun x => ↑(↑f x.1) * ↑(↑g x.2) -/ exact (Dom.comp f.dr measurable_fst).mul (Dom.comp g.dr measurable_snd))
def swp (g : R2) : R2 := RS.mk (fun p => g p.swap) ((Dom.comp g.dr measurable_swap).mono fun _ => (mul_comm _ _).le)
def sec (x : Space) : R2 →ₗ[ℝ] R1 where
  toFun g := RS.mk (fun y => g (x, y)) ((Dom.comp g.dr measurable_prodMk_left).mono fun _ => mul_le_of_le_one_left (env_pos _).le (env_le _))
  map_add' _ _ := rfl
  map_smul' _ _ := rfl
def con (f : R1) (g : R2) : R1 := RS.mk (fun x => inner ℝ f (sec x g)) (by
  --> ⊢ Dr fun x => inner ℝ f ((sec x) g)
  simp only [Dr, RS.inner_def, ← integral_complex_ofReal]
  --> ⊢ Dom Env.w fun x => ∫ (x_1 : Space), ↑(↑f x_1 * ↑((sec x) g) x_1)
  exact Dom.integral (w := env) (v := env) ((f.dr.bd.comp measurable_fst).dr (swp g).dr) env_int fun _ => (env_pos _).le)
@[simp] lemma tp_apply (f g p) : tp f g p = f p.1 * g p.2 := rfl
@[simp] lemma swp_apply (g p) : swp g p = g p.swap := rfl
@[simp] lemma sec_apply (x g y) : sec x g y = g (x, y) := rfl
lemma con_apply (f g x) : con f g x = inner ℝ f (sec x g) := rfl
lemma sec_tp (x f g) : sec x (tp f g) = f x • g := rfl
lemma inner_tp (u v : R1) (g : R2) : inner ℝ (tp u v) g = inner ℝ u (con v g) := by
  refine (integral_prod _ (RS.int _ _)).trans ?_
  --> ⊢ ∫ (x : Space) (y : Space), ↑(tp u v) (x, y) * ↑g (x, y) = inner ℝ u (con v g)
  simp [RS.inner_def, con_apply, mul_assoc, integral_const_mul]
lemma inner_tp' (u v : R1) (g : R2) : inner ℝ (tp u v) g = inner ℝ v (con u (swp g)) := by
  rw [← inner_tp]; refine (integral_prod_swap _).symm.trans ?_
  --> ⊢ ∫ (z : Space × Space), ↑(tp u v) z.swap * ↑g z.swap ∂volume.prod volume = inner ℝ (tp v u) (swp g)
  simp [RS.inner_def, mul_comm, Measure.volume_eq_prod]
lemma inner_tp2 (u v f g : R1) : inner ℝ (tp u v) (tp f g) = inner ℝ u f * inner ℝ v g := by
  rw [inner_tp, mul_comm, ← real_inner_smul_right]; congr 1; ext x; /-> x : Space  ⊢ ↑(con v (tp f g)) x = ↑(inner ℝ v g • f) x -/ simp [con_apply, sec_tp, inner_smul_right, mul_comm]

def rho (Ψ : FS) (V : Space → ℝ) : ℝ := ∑ σ, ∫ x, V x * ‖pt σ x Ψ‖ ^ 2
def pr (Ψ : FS) (W : S2 → ℝ) : ℝ := ∑ σ, ∑ τ, ∫ p, W p * ‖pt τ p.2 (pt σ p.1 Ψ)‖ ^ 2
lemma VD.pt2 (σ τ) (Ψ : FS) : VD Env.w fun p : S2 => _root_.pt τ p.2 (_root_.pt σ p.1 Ψ) :=
  (((VD.const Ψ).pt σ measurable_fst).pt τ measurable_snd).mono fun p => by rw [one_mul]; /-> ⊢ env p.1 * env p.2 ≤ Env.w p -/ rfl
lemma rho_add (Ψ) {f g} (a : Bd f) (b : Bd g) : rho Ψ (fun x => f x + g x) = rho Ψ f + rho Ψ g := by
  simp only [rho, add_mul, integral_add (a.imul (VD.pt1 _ _).int2) (b.imul (VD.pt1 _ _).int2), sum_add_distrib]
lemma rho_cmul (Ψ) (c : ℝ) (f : Space → ℝ) : rho Ψ (fun x => c * f x) = c * rho Ψ f := by
  simp only [rho, mul_assoc, integral_const_mul, mul_sum]
lemma rho_sum (Ψ) {ι : Type*} (s : Finset ι) {f : ι → Space → ℝ} (h : ∀ i ∈ s, Bd (f i)) :
    rho Ψ (fun x => ∑ i ∈ s, f i x) = ∑ i ∈ s, rho Ψ (f i) := by
  simp only [rho, sum_mul]; rw [sum_comm]
  --> ⊢ ∑ x, ∫ (x_1 : Space), ∑ i ∈ s, f i x_1 * ‖(pt x x_1) Ψ‖ ^ 2 = ∑ y, ∑ x ∈ s, ∫ (x_1 : Space), f x x_1 * ‖(pt y x_1) Ψ‖ ^ 2
  exact sum_congr rfl fun σ _ => integral_finset_sum _ fun i hi => (h i hi).imul (VD.pt1 _ _).int2
lemma pr_add (Ψ) {f g} (a : Bd f) (b : Bd g) : pr Ψ (fun x => f x + g x) = pr Ψ f + pr Ψ g := by
  simp only [pr, add_mul, integral_add (a.imul (VD.pt2 _ _ _).dr2.int) (b.imul (VD.pt2 _ _ _).dr2.int), sum_add_distrib]
lemma pr_sum (Ψ) {ι : Type*} (s : Finset ι) {f : ι → S2 → ℝ} (h : ∀ i ∈ s, Bd (f i)) :
    pr Ψ (fun x => ∑ i ∈ s, f i x) = ∑ i ∈ s, pr Ψ (f i) := by
  simp only [pr, sum_mul, sum_comm (s := s)]
  --> ⊢ ∑ x, ∑ x_1, ∫ (p : S2), ∑ i ∈ s, f i p * ‖(pt x_1 p.2) ((pt x p.1) Ψ)‖ ^ 2 = ∑ x, ∑ y, ∑ x_1 ∈ s, ∫ (p : S2), f x_1 p * ‖(pt y p.2) ((pt x p.1) Ψ)‖ ^ 2
  exact sum_congr rfl fun σ _ => sum_congr rfl fun τ _ => integral_finset_sum _ fun i hi => (h i hi).imul (VD.pt2 _ _ _).dr2.int
def bf {f : Space → ℝ} (h : Bd f) : BF := ⟨fun _ x => f x, fun _ => h⟩
lemma bf_ap {f : Space → ℝ} (h : Bd f) (σ x) : (bf h).1 σ x = f x := rfl
lemma rinner_dG {f} (h : Bd f) (u v : FS) : inner ℝ u (dG (bf h) v) = ∑ σ, ∫ x, f x * inner ℝ (pt σ x u) (pt σ x v) := by
  rw [FS.rinner, inner_dG, Complex.re_sum]
  --> ⊢ ∑ i, (∫ (x : Space), ↑(bf h) i x * inner ℂ ((pt i x) u) ((pt i x) v)).re = …
  refine sum_congr rfl fun σ _ => (integral_re ((Dom.bmul h ((VD.pt1 σ u).inner' (VD.pt1 σ v) env_pos env_le)).int env_int)).symm.trans ?_
  --> σ : Fin 2;  x✝ : σ ∈ univ
  --> ⊢ ∫ (x : Space), RCLike.re (↑(f x) * inner ℂ ((pt σ x) u) ((pt σ x) v)) ∂volume = …
  simp [FS.rinner]
lemma dG_rho {f} (h : Bd f) (u : FS) : inner ℝ u (dG (bf h) u) = rho u f := by simp [rinner_dG, rho]
lemma dG_sym {f} (h : Bd f) (u v : FS) : inner ℂ (dG (bf h) u) v = inner ℂ u (dG (bf h) v) := by
  rw [dG_adj _ 1 (by simp [bf_ap]), one_mul]
lemma FS.rsmul (c : ℝ) (u : FS) : c • u = (c : ℂ) • u := rfl
lemma dG_sq {f} (h : Bd f) (u : FS) : ‖dG (bf h) u‖ ^ 2 = rho u (fun x => f x * f x) + pr u fun p => f p.1 * f p.2 := by
  rw [← real_inner_self_eq_norm_sq, FS.rinner, dG_sym, ← FS.rinner, rinner_dG, rho, pr, ← sum_add_distrib]
  --> ⊢ ∑ σ, ∫ (x : Space), f x * inner ℝ ((pt σ x) u) ((pt σ x) (dG (bf h) u)) = ∑ x, ((∫ (x_1 : Space), f x_1 * f x_1 * ‖(pt x x_1) u‖ ^ 2) + ∑ τ, ∫ (p : S2), f p.1 * f p.2 * ‖(pt τ p.2) ((pt x p.1) u)‖ ^ 2)
  refine sum_congr rfl fun σ _ => ?_
  --> σ : Fin 2;  x✝ : σ ∈ univ
  --> ⊢ … = (∫ (x : Space), f x * f x * ‖(pt σ x) u‖ ^ 2) + ∑ τ, ∫ (p : S2), f p.1 * f p.2 * ‖(pt τ p.2) ((pt σ p.1) u)‖ ^ 2
  have i : ∀ τ, Integrable (fun p : S2 => f p.1 * f p.2 * ‖pt τ p.2 (pt σ p.1 u)‖ ^ 2) (volume.prod volume) := fun τ =>
    ((h.comp measurable_fst).mul (h.comp measurable_snd)).imul (VD.pt2 σ τ u).dr2.int
  simp only [Measure.volume_eq_prod, integral_prod _ (i _)]
  --> ⊢ … = … + ∑ x, ∫ (x_1 : Space) (y : Space), f x_1 * f y * ‖(pt x y) ((pt σ x_1) u)‖ ^ 2
  rw [← integral_finset_sum _ fun τ _ => (i τ).integral_prod_left, ← integral_add ((h.mul h).imul (VD.pt1 _ _).int2)
    (integrable_finset_sum _ fun τ _ => (i τ).integral_prod_left)]
  --> ⊢ … = ∫ (a : Space), f a * f a * ‖(pt σ a) u‖ ^ 2 + ∑ i, ∫ (y : Space), f (a, y).1 * f (a, y).2 * ‖(pt i (a, y).2) ((pt σ (a, y).1) u)‖ ^ 2 ∂volume
  congr 1; ext x
  --> x : Space
  --> ⊢ … = f x * f x * ‖(pt σ x) u‖ ^ 2 + ∑ i, ∫ (y : Space), f (x, y).1 * f (x, y).2 * ‖(pt i (x, y).2) ((pt σ (x, y).1) u)‖ ^ 2
  simp only [pt_dG, inner_add_right, dG_rho, rho, bf_ap, ← FS.rsmul, real_inner_smul_right, real_inner_self_eq_norm_sq, mul_assoc, integral_const_mul, ← mul_sum, mul_add]

structure Ph where
  f : Space → ℂ
  m : Measurable f
  n : ∀ x, ‖f x‖ = 1
namespace Ph
variable (P : Ph)
lemma bd : Dom (fun _ => 1) P.f := ⟨P.m, 1, by simp, by simp [P.n]⟩
def o : R1 →ₗ[ℝ] Orb where
  toFun f := Orb.mk (fun x => P.f x * f x) (P.bd.bmul f.dr)
  map_add' _ _ := Orb.ext fun x => by simp [mul_add]
  map_smul' _ _ := Orb.ext fun x => by simp; /-> ⊢ P.f x * (↑x✝¹ * ↑(↑x✝ x)) = ↑x✝¹ * (P.f x * ↑(↑x✝ x)) -/ ring
lemma o_apply (f x) : P.o f x = P.f x * f x := rfl
lemma o_smul (c : ℝ) (f) : P.o (c • f) = (c : ℂ) • P.o f := map_smul _ _ _
lemma o_inner (f g) : inner ℂ (P.o f) (P.o g) = (inner ℝ f g : ℝ) := by
  rw [Orb.inner_def, RS.inner_def, ← integral_complex_ofReal]; congr 1; ext x
  --> x : Space  ⊢ (starRingEnd ℂ) (↑(P.o f) x) * ↑(P.o g) x = ↑(↑f x * ↑g x)
  rw [o_apply, o_apply, map_mul, mul_mul_mul_comm, Complex.conj_mul', P.n]; /-> ⊢ ↑1 ^ 2 * ((starRingEnd ℂ) ↑(↑f x) * ↑(↑g x)) = ↑(↑f x * ↑g x) -/ simp
def a (σ : Fin 2) : R1 →ₗ[ℝ] FS →ₗ[ℝ] FS := LinearMap.mk₂ ℝ (fun f u => ann σ (P.o f) u) (by simp)
  (fun c f u => by rw [o_smul]; simp only [FS.rsmul, LinearMap.map_smulₛₗ, Complex.conj_ofReal, LinearMap.smul_apply]) (by simp) fun c f u => map_smul _ (c : ℂ) u
def c (σ : Fin 2) : R1 →ₗ[ℝ] FS →ₗ[ℝ] FS := LinearMap.mk₂ ℝ (fun f u => cre σ (P.o f) u) (by simp)
  (fun c f u => by rw [o_smul, map_smul]; rfl) (by simp) fun c f u => map_smul _ (c : ℂ) u
lemma a_def (σ f u) : P.a σ f u = ann σ (P.o f) u := rfl
lemma c_def (σ f u) : P.c σ f u = cre σ (P.o f) u := rfl
def p (σ : Fin 2) (x : Space) (u : FS) : FS := conj (P.f x) • pt σ x u
lemma adj (σ f u v) : inner ℝ (P.c σ f u) v = inner ℝ u (P.a σ f v) := congrArg Complex.re (cre_adj ..)
lemma adj' (σ f u v) : inner ℝ u (P.c σ f v) = inner ℝ (P.a σ f u) v := by rw [real_inner_comm, adj, real_inner_comm]
lemma ac (σ τ f g u) : P.a σ f (P.c τ g u) = (if σ = τ then inner ℝ f g else 0) • u - P.c τ g (P.a σ f u) := by
  simp only [a_def, c_def, ann_cre, o_inner]; /-> ⊢ (if σ = τ then ↑(inner ℝ f g) else 0) • u - ((cre τ) (P.o g)) (((ann σ) (P.o f)) u) = … - ((cre τ) (P.o g)) (((ann σ) (P.o f)) u) -/ split_ifs <;> rfl
lemma aa (σ f τ g u) : P.a σ f (P.a τ g u) = -P.a τ g (P.a σ f u) := ann_ann ..
lemma cc (σ f τ g u) : P.c σ f (P.c τ g u) = -P.c τ g (P.c σ f u) := cre_cre ..
lemma pp (σ x τ y u) : P.p σ x (P.p τ y u) = -P.p τ y (P.p σ x u) := by
  simp only [p, map_smul]; rw [pt_pt, smul_comm]; /-> ⊢ (starRingEnd ℂ) (P.f y) • (starRingEnd ℂ) (P.f x) • -(pt τ y) ((pt σ x) u) = -((starRingEnd ℂ) (P.f y) • (starRingEnd ℂ) (P.f x) • (pt τ y) ((pt σ x) u)) -/ simp
lemma pa (σ x τ f u) : P.p σ x (P.a τ f u) = -P.a τ f (P.p σ x u) := by simp [p, a_def, pt_ann]
lemma vd (σ u) : VD Env.w fun x => P.p σ x u := (VD.smul P.bd.cj (VD.pt1 σ u)).mono fun _ => (one_mul _).le
lemma vd2 (σ τ u) : VD Env.w fun q : S2 => P.p τ q.2 (P.p σ q.1 u) := by
  simp only [p, map_smul]
  --> ⊢ VD Env.w fun q => (starRingEnd ℂ) (P.f q.2) • (starRingEnd ℂ) (P.f q.1) • (pt τ q.2) ((pt σ q.1) u)
  exact (VD.smul (P.bd.cj.comp measurable_snd) (VD.smul (P.bd.cj.comp measurable_fst) (VD.pt2 σ τ u))).mono (by simp)
lemma ap (σ f u A) : inner ℝ (P.a σ f u) A = ∫ x, f x * inner ℝ (P.p σ x u) A := by
  simp only [real_inner_comm A]
  --> ⊢ inner ℝ A (((P.a σ) f) u) = ∫ (x : Space), ↑f x * inner ℝ A (P.p σ x u)
  rw [FS.rinner, a_def, inner_ann]
  --> ⊢ (∫ (x : Space), (starRingEnd ℂ) (↑(P.o f) x) * inner ℂ A ((pt σ x) u)).re = …
  refine (integral_re (((P.o f).bd.cj.bmul (((VD.const A).inner (VD.pt1 σ u) (by simp [(env_pos _).le])).mono (by simp))).int env_int)).symm.trans ?_
  --> ⊢ ∫ (x : Space), RCLike.re ((starRingEnd ℂ) (↑(P.o f) x) * inner ℂ A ((pt σ x) u)) ∂volume = …
  congr 1; ext x; simp [p, FS.rinner, inner_smul_right, o_apply]; /-> x : Space  ⊢ (P.f x).re * ↑f x * (inner ℂ A ((pt σ x) u)).re + (P.f x).im * ↑f x * (inner ℂ A ((pt σ x) u)).im = ↑f x * ((P.f x).re * (inner ℂ A ((pt σ x) u)).re + (P.f x).im * (inner ℂ A ((pt σ x) u)).im) -/ ring
lemma nrm (σ f u) : ‖P.c σ f u‖ ^ 2 + ‖P.a σ f u‖ ^ 2 = (‖f‖ * ‖u‖) ^ 2 := by
  rw [← real_inner_self_eq_norm_sq, adj, ac, inner_sub_right, adj']; /-> ⊢ inner ℝ u ((if σ = σ then inner ℝ f f else 0) • u) - inner ℝ (((P.a σ) f) u) (((P.a σ) f) u) + ‖((P.a σ) f) u‖ ^ 2 = (‖f‖ * ‖u‖) ^ 2 -/ simp [inner_smul_right, mul_pow]
lemma c_le (σ f u) : ‖P.c σ f u‖ ≤ ‖f‖ * ‖u‖ :=
  (sq_le_sq₀ (by positivity) (by positivity)).1 (by rw [← P.nrm σ]; /-> ⊢ ‖((P.c σ) f) u‖ ^ 2 ≤ ‖((P.c σ) f) u‖ ^ 2 + ‖((P.a σ) f) u‖ ^ 2 -/ simp)
lemma a_le (σ f u) : ‖P.a σ f u‖ ≤ ‖f‖ * ‖u‖ :=
  (sq_le_sq₀ (by positivity) (by positivity)).1 (by rw [← P.nrm σ]; /-> ⊢ ‖((P.a σ) f) u‖ ^ 2 ≤ ‖((P.c σ) f) u‖ ^ 2 + ‖((P.a σ) f) u‖ ^ 2 -/ simp)
lemma a_dG {f} (h : Bd f) (σ g u) : P.a σ g (dG (bf h) u) = P.a σ (RS.mul f g) u + dG (bf h) (P.a σ g u) := by
  simp only [a_def, ann_dG]; refine congrArg (fun z => ann σ z u + _) ?_; ext x
  --> x : Space  ⊢ ↑(Orb.mul (fun x => (starRingEnd ℂ) (↑(bf h) σ x)) (P.o g)) x = ↑(P.o (RS.mul f g)) x
  simp only [bf_ap, Complex.conj_ofReal]
  --> ⊢ ↑(Orb.mul (fun x => ↑(f x)) (P.o g)) x = ↑(P.o (RS.mul f g)) x
  rw [Orb.mul_apply h]; simp [o_apply, RS.mul_apply h]; /-> ⊢ ↑(f x) * (P.f x * ↑(↑g x)) = P.f x * (↑(f x) * ↑(↑g x)) -/ ring
end Ph
attribute [irreducible] Ph.a Ph.c
-- sums
def s2 (n : ℕ) (f : ℕ → ℕ → ℝ) : ℝ := ∑ p ∈ range n, ∑ q ∈ range n, f p q
def s4 (n : ℕ) (f : ℕ → ℕ → ℕ → ℕ → ℝ) : ℝ := ∑ p ∈ range n, ∑ q ∈ range n, ∑ r ∈ range n, ∑ s ∈ range n, f p q r s
def dl (p q : ℕ) : ℝ := if p = q then 1 else 0
lemma nsum2 (n) (v : ℕ → ℕ → ℝ) (U : ℕ → ℕ → FS) : ‖∑ p ∈ range n, ∑ q ∈ range n, v p q • U p q‖ ^ 2 =
    s4 n fun p q r s => v p q * v r s * inner ℝ (U p q) (U r s) := by
  rw [← real_inner_self_eq_norm_sq]; simp only [sum_inner]
  --> ⊢ ∑ x ∈ range n, ∑ i ∈ range n, inner ℝ (v x i • U x i) (∑ p ∈ range n, ∑ q ∈ range n, v p q • U p q) = …
  simp only [inner_sum, real_inner_smul_left]; /-> ⊢ ∑ x ∈ range n, ∑ x_1 ∈ range n, ∑ x_2 ∈ range n, ∑ x_3 ∈ range n, v x x_1 * inner ℝ (U x x_1) (v x_2 x_3 • U x_2 x_3) = … -/ simp only [real_inner_smul_right, s4, mul_assoc, mul_sum]
lemma s4_congr {n} {f g : ℕ → ℕ → ℕ → ℕ → ℝ} (h : ∀ p < n, ∀ q < n, ∀ r < n, ∀ s < n, f p q r s = g p q r s) : s4 n f = s4 n g := …  -- left out, as it's much like another proof
lemma s2_congr {n} {f g : ℕ → ℕ → ℝ} (h : ∀ p < n, ∀ q < n, f p q = g p q) : s2 n f = s2 n g :=
  sum_congr rfl fun p a => sum_congr rfl fun q b => h p (mem_range.1 a) q (mem_range.1 b)
lemma s4_add (n f g) : s4 n f + s4 n g = s4 n fun p q r s => f p q r s + g p q r s := by simp only [s4, sum_add_distrib]
lemma s4_mul (n c f) : c * s4 n f = s4 n fun p q r s => c * f p q r s := by simp only [s4, mul_sum]
lemma s2_add (n f g) : s2 n f + s2 n g = s2 n fun p q => f p q + g p q := by simp only [s2, sum_add_distrib]
lemma s2_mul (n c f) : c * s2 n f = s2 n fun p q => c * f p q := by simp only [s2, mul_sum]
lemma s2_comm (n f) : s2 n f = s2 n fun p q => f q p := sum_comm
lemma s4_12 (n f) : s4 n f = s4 n fun p q r s => f q p r s := sum_comm
lemma s4_23 (n f) : s4 n f = s4 n fun p q r s => f p r q s := sum_congr rfl fun _ _ => sum_comm
lemma s4_34 (n f) : s4 n f = s4 n fun p q r s => f p q s r := sum_congr rfl fun _ _ => sum_congr rfl fun _ _ => sum_comm
lemma s2_anti {n} {f : ℕ → ℕ → ℝ} (h : ∀ p q, f p q = -f q p) : s2 n f = 0 := by
  have := s2_comm n f
  --> this : s2 n f = s2 n fun p q => f q p
  rw [s2_congr fun p _ q _ => h q p] at this
  --> this : s2 n f = s2 n fun p q => -f p q
  simp only [s2, sum_neg_distrib] at this ⊢; /-> this : ∑ p ∈ range n, ∑ q ∈ range n, f p q = -∑ x ∈ range n, ∑ x_1 ∈ range n, f x x_1  ⊢ ∑ p ∈ range n, ∑ q ∈ range n, f p q = 0 -/ linarith

structure Ctx where
  P : Ph
  n : ℕ
  φ : ℕ → R1
  on : ∀ a < n, ∀ b < n, inner ℝ (φ a) (φ b) = dl a b
  Ψ : FS
  nm : ‖Ψ‖ = 1
namespace Ctx
variable (C : Ctx)
abbrev a (σ : Fin 2) (p : ℕ) := C.P.a σ (C.φ p)
abbrev c (σ : Fin 2) (p : ℕ) := C.P.c σ (C.φ p)
def gm (f g : R1) : ℝ := ∑ σ, inner ℝ (C.P.a σ f C.Ψ) (C.P.a σ g C.Ψ)
def g (p q : ℕ) : ℝ := C.gm (C.φ p) (C.φ q)
def D (p q r s : ℕ) : ℝ := ∑ σ, ∑ τ, inner ℝ (C.a τ q (C.a σ p C.Ψ)) (C.a τ s (C.a σ r C.Ψ))
def G1 (p q r s : ℕ) : ℝ := dl p r * C.g q s + C.D q r p s
def G3 (p q r s : ℕ) : ℝ := 3 / 2 * (dl p r * C.g q s) - C.D q r s p - C.D q r p s / 2
def Q (p q r s : ℕ) : ℝ := C.D p q r s + dl p r * (4 * dl q s - 2 * C.g q s) + dl p s * (C.g q r - 2 * dl q r) -
  2 * (dl q s * C.g p r) + dl q r * C.g p s
def E (p q : ℕ) : FS := ∑ σ, C.c σ p (C.a σ q C.Ψ)
lemma g_comm (p q) : C.g p q = C.g q p := by unfold g gm; /-> ⊢ ∑ σ, inner ℝ (((C.P.a σ) (C.φ p)) C.Ψ) (((C.P.a σ) (C.φ q)) C.Ψ) = ∑ σ, inner ℝ (((C.P.a σ) (C.φ q)) C.Ψ) (((C.P.a σ) (C.φ p)) C.Ψ) -/ exact sum_congr rfl fun _ _ => real_inner_comm _ _
lemma D_comm (p q r s) : C.D p q r s = C.D r s p q := sum_congr rfl fun _ _ => sum_congr rfl fun _ _ => real_inner_comm _ _
lemma D_swap (p q r s) : C.D p q r s = C.D q p s r := by
  rw [D, sum_comm]; refine sum_congr rfl fun σ _ => sum_congr rfl fun τ _ => ?_
  --> σ : Fin 2;  x✝¹ : σ ∈ univ;  τ : Fin 2;  x✝ : τ ∈ univ
  --> ⊢ inner ℝ ((C.a σ q) ((C.a τ p) C.Ψ)) ((C.a σ s) ((C.a τ r) C.Ψ)) = inner ℝ ((C.a τ p) ((C.a σ q) C.Ψ)) ((C.a τ r) ((C.a σ s) C.Ψ))
  rw [C.P.aa σ (C.φ q), C.P.aa σ (C.φ s), inner_neg_neg]
lemma nφ {p} (h : p < C.n) : ‖C.φ p‖ = 1 := by rw [norm_eq_sqrt_real_inner, C.on p h p h]; /-> ⊢ √(dl p p) = 1 -/ simp [dl]
lemma a_le {p} (h : p < C.n) (σ u) : ‖C.a σ p u‖ ≤ ‖u‖ := by simpa [C.nφ h] using C.P.a_le σ (C.φ p) u
lemma c_le {p} (h : p < C.n) (σ u) : ‖C.c σ p u‖ ≤ ‖u‖ := by simpa [C.nφ h] using C.P.c_le σ (C.φ p) u
lemma g_le {p q} (a : p < C.n) (b : q < C.n) : |C.g p q| ≤ 2 := by
  unfold g gm
  --> ⊢ |∑ σ, inner ℝ (((C.P.a σ) (C.φ p)) C.Ψ) (((C.P.a σ) (C.φ q)) C.Ψ)| ≤ 2
  refine (abs_sum_le_sum_abs _ _).trans ((sum_le_sum (g := fun _ => (1 : ℝ)) fun σ _ => ?_).trans (by simp))
  --> σ : Fin 2;  x✝ : σ ∈ univ  ⊢ |inner ℝ (((C.P.a σ) (C.φ p)) C.Ψ) (((C.P.a σ) (C.φ q)) C.Ψ)| ≤ 1
  grw [abs_real_inner_le_norm, C.a_le a, C.a_le b]; /-> ⊢ ‖C.Ψ‖ * ‖C.Ψ‖ ≤ 1 -/ simp [C.nm]
lemma D_le {p q r s} (a : p < C.n) (b : q < C.n) (c : r < C.n) (d : s < C.n) : |C.D p q r s| ≤ 4 := by
  rw [D, ← Fintype.sum_prod_type']
  --> ⊢ |∑ x, inner ℝ ((C.a x.2 q) ((C.a x.1 p) C.Ψ)) ((C.a x.2 s) ((C.a x.1 r) C.Ψ))| ≤ 4
  refine (abs_sum_le_sum_abs _ _).trans ((sum_le_sum (g := fun _ => 1) fun σ _ => ?_).trans (by norm_num))
  --> σ : Fin 2 × Fin 2;  x✝ : σ ∈ univ
  --> ⊢ |inner ℝ ((C.a σ.2 q) ((C.a σ.1 p) C.Ψ)) ((C.a σ.2 s) ((C.a σ.1 r) C.Ψ))| ≤ 1
  grw [abs_real_inner_le_norm, C.a_le b, C.a_le a, C.a_le d, C.a_le c]; simp [C.nm]
lemma EE0 {p r} (a : p < C.n) (b : r < C.n) (σ τ u v) :
    inner ℝ (C.c σ p u) (C.c τ r v) = (if σ = τ then dl p r else 0) * inner ℝ u v - inner ℝ (C.a τ r u) (C.a σ p v) := by
  rw [Ph.adj, Ph.ac, inner_sub_right, Ph.adj', real_inner_smul_right, C.on p a r b]
lemma EE {p r} (a : p < C.n) (b : r < C.n) (q s) : inner ℝ (C.E p q) (C.E r s) = C.G1 p q r s := by
  simp [E, inner_add_left, inner_add_right, C.EE0 a b, G1, g, gm, D, C.P.aa _ (C.φ p) _ (C.φ s)]; ring
lemma E0 (p q) : inner ℝ C.Ψ (C.E p q) = C.g p q := by simp only [E, inner_sum, Ph.adj']; /-> ⊢ ∑ x, inner ℝ (((C.P.a x) (C.φ p)) C.Ψ) ((C.a x q) C.Ψ) = C.g p q -/ rfl
lemma G1_eq (v : ℕ → ℕ → ℝ) : ‖∑ p ∈ range C.n, ∑ q ∈ range C.n, v p q • C.E p q‖ ^ 2 = s4 C.n fun p q r s => v p q * v r s * C.G1 p q r s := by
  rw [nsum2]; /-> ⊢ (s4 C.n fun p q r s => v p q * v r s * inner ℝ (C.E p q) (C.E r s)) = … -/ exact s4_congr fun p a q _ r b s _ => by rw [C.EE a b]
lemma G1_pos (v : ℕ → ℕ → ℝ) (t : ℝ) :
    0 ≤ t * t + 2 * s2 C.n (fun p q => t * v p q * C.g p q) + s4 C.n fun p q r s => v p q * v r s * C.G1 p q r s := by
  have := sq_nonneg ‖t • C.Ψ + ∑ p ∈ range C.n, ∑ q ∈ range C.n, v p q • C.E p q‖
  --> this : 0 ≤ ‖t • C.Ψ + ∑ p ∈ range C.n, ∑ q ∈ range C.n, v p q • C.E p q‖ ^ 2
  rw [norm_add_sq_real, G1_eq, real_inner_smul_left] at this
  --> this : 0 ≤ ‖t • C.Ψ‖ ^ 2 + 2 * (t * inner ℝ C.Ψ (∑ p ∈ range C.n, ∑ q ∈ range C.n, v p q • C.E p q)) + s4 C.n fun p q r s => v p q * v r s * C.G1 p q r s
  simpa [norm_smul, C.nm, inner_sum, inner_smul_right, E0, s2, mul_sum, mul_assoc, sq] using this
lemma G3_pos (v : ℕ → ℕ → ℝ) : 0 ≤ s4 C.n fun p q r s => v p q * v r s * C.G3 p q r s := by
  have h := fun U => (sq_nonneg _).trans_eq (nsum2 C.n v U)
  --> h : ∀ (U : ℕ → ℕ → FS), 0 ≤ s4 C.n fun p q r s => v p q * v r s * inner ℝ (U p q) (U r s)
  refine (add_nonneg (add_nonneg (h fun p q => C.c 0 p (C.a 1 q C.Ψ)) (h fun p q => C.c 1 p (C.a 0 q C.Ψ)))
    (mul_nonneg one_half_pos.le (h fun p q => C.c 0 p (C.a 0 q C.Ψ) - C.c 1 p (C.a 1 q C.Ψ)))).trans_eq ?_
  --> ⊢ (((s4 C.n fun p q r s => v p q * v r s * inner ℝ ((C.c 0 p) ((C.a 1 q) C.Ψ)) ((C.c 0 r) ((C.a 1 s) C.Ψ))) + s4 C.n fun p q r s => v p q * v r s * inner ℝ ((C.c 1 p) ((C.a 0 q) C.Ψ)) ((C.c 1 r) ((C.a 0 s) C.Ψ))) + 1 / 2 * s4 C.n fun p q r s => v p q * v r s * inner ℝ ((C.c 0 p) ((C.a 0 q) C.Ψ) - (C.c 1 p) ((C.a 1 q) C.Ψ)) ((C.c 0 r) ((C.a 0 s) C.Ψ) - (C.c 1 r) ((C.a 1 s) C.Ψ))) = …
  simp only [s4_mul, s4_add]
  --> ⊢ (s4 C.n fun p q r s => … + … + 1 / 2 * (v p q * v r s * …)) = …
  refine s4_congr fun p a q _ r b s _ => ?_
  --> p : ℕ;  a : p < C.n;  q : ℕ;  x✝¹ : q < C.n;  r : ℕ;  b : r < C.n;  s : ℕ;  x✝ : s < C.n
  --> ⊢ … = v p q * v r s * C.G3 p q r s
  simp [inner_sub_left, inner_sub_right, C.EE0 a b, G3, g, gm, D, C.P.aa _ (C.φ p) _ (C.φ s)]; ring
lemma spin_eq (n) (v : ℕ → ℕ → ℝ) (U : Fin 2 → Fin 2 → ℕ → ℕ → FS) : ∑ σ, ∑ τ, ‖∑ p ∈ range n, ∑ q ∈ range n, v p q • U σ τ p q‖ ^ 2 =
    s4 n fun p q r s => v p q * v r s * ∑ σ, ∑ τ, inner ℝ (U σ τ p q) (U σ τ r s) := by
  simp only [nsum2, Fin.sum_univ_two, s4_add, mul_add]
lemma P_pos (v : ℕ → ℕ → ℝ) : 0 ≤ s4 C.n fun p q r s => v p q * v r s * C.D p q r s :=
  le_of_le_of_eq (by positivity) (spin_eq C.n v fun σ τ p q => C.a τ q (C.a σ p C.Ψ))
lemma dl_comm (p q) : dl p q = dl q p := by simp [dl, eq_comm]
lemma Q_pos (v : ℕ → ℕ → ℝ) : 0 ≤ s4 C.n fun p q r s => v p q * v r s * C.Q p q r s := by
  refine le_of_le_of_eq (by positivity) ((spin_eq C.n v fun σ τ p q => C.c τ q (C.c σ p C.Ψ)).trans (s4_congr fun p a q b r c s d => ?_))
  --> p : ℕ;  a : p < C.n;  q : ℕ;  b : q < C.n;  r : ℕ;  c : r < C.n;  s : ℕ;  d : s < C.n
  --> ⊢ v p q * v r s * ∑ σ, ∑ τ, inner ℝ ((C.c τ q) ((C.c σ p) C.Ψ)) ((C.c τ s) ((C.c σ r) C.Ψ)) = v p q * v r s * C.Q p q r s
  refine congrArg _ ?_
  --> ⊢ ∑ σ, ∑ τ, inner ℝ ((C.c τ q) ((C.c σ p) C.Ψ)) ((C.c τ s) ((C.c σ r) C.Ψ)) = C.Q p q r s
  simp only [Ph.adj]
  --> ⊢ ∑ x, ∑ x_1, inner ℝ C.Ψ (((C.P.a x) (C.φ p)) (((C.P.a x_1) (C.φ q)) ((C.c x_1 s) ((C.c x r) C.Ψ)))) = C.Q p q r s
  simp only [Ph.ac, map_sub, map_smul, inner_sub_right, real_inner_smul_right]
  rw [Q, C.D_comm, C.D_swap, C.g_comm q, C.g_comm q, C.g_comm p, C.g_comm p]
  simp [Ph.adj', C.on, a, b, c, d, C.nm, g, gm, D, C.P.aa _ (C.φ q) _ (C.φ p)]; ring

lemma Glem {f : Space → ℝ} (h : Bd f) (t : ℝ) (X : ℕ → ℕ → ℝ) (hX : ∀ a b, X a b = -X b a) :
    ∑ b ∈ range C.n, C.gm (∑ a ∈ range C.n, X a b • RS.mul f (C.φ a)) (C.φ b) - (s4 C.n fun p q r s => X p q * X r s * C.G1 p q r s) / 2 ≤
    pr C.Ψ (fun p => f p.1 * f p.2) / 2 + rho C.Ψ (fun x => 1 / 2 * (f x * f x) + -t * f x) + t ^ 2 / 2 := by
  have := sq_nonneg ‖dG (bf h) C.Ψ - t • C.Ψ - ∑ p ∈ range C.n, ∑ q ∈ range C.n, X p q • C.E p q‖
  --> this : 0 ≤ ‖dG (bf h) C.Ψ - t • C.Ψ - ∑ p ∈ range C.n, ∑ q ∈ range C.n, X p q • C.E p q‖ ^ 2
  rw [norm_sub_sq_real, norm_sub_sq_real, G1_eq, dG_sq, real_inner_smul_right, real_inner_comm, dG_rho, inner_sub_left, real_inner_smul_left] at this
  --> this : 0 ≤ ((rho C.Ψ fun x => f x * f x) + pr C.Ψ fun p => f p.1 * f p.2) - 2 * (t * rho C.Ψ f) + ‖t • C.Ψ‖ ^ 2 - 2 * (inner ℝ (dG (bf h) C.Ψ) (∑ p ∈ range C.n, ∑ q ∈ range C.n, X p q • C.E p q) - t * inner ℝ C.Ψ (∑ p ∈ range C.n, ∑ q ∈ range C.n, X p q • C.E p q)) + s4 C.n fun p q r s => X p q * X r s * C.G1 p q r s
  have e : ∀ p q, inner ℝ (dG (bf h) C.Ψ) (C.E p q) = C.gm (RS.mul f (C.φ p)) (C.φ q) + ∑ σ, inner ℝ (dG (bf h) (C.a σ p C.Ψ)) (C.a σ q C.Ψ) := by
    simp [E, inner_sum, Ph.adj', Ph.a_dG, inner_add_left, sum_add_distrib, gm, -Fin.sum_univ_two]
  have z1 := s2_anti (n := C.n) (f := fun p q => X p q * C.g p q) fun p q => by rw [hX, g_comm]; /-> p q : ℕ  ⊢ -X q p * C.g q p = -(X q p * C.g q p) -/ ring
  --> z1 : (s2 C.n fun p q => X p q * C.g p q) = 0
  have z2 := s2_anti (n := C.n) (f := fun p q => X p q * ∑ σ, inner ℝ (dG (bf h) (C.a σ p C.Ψ)) (C.a σ q C.Ψ)) fun p q => by
    --> p q : ℕ
    --> ⊢ X p q * ∑ σ, inner ℝ (dG (bf h) ((C.a σ p) C.Ψ)) ((C.a σ q) C.Ψ) = -(X q p * ∑ σ, inner ℝ (dG (bf h) ((C.a σ q) C.Ψ)) ((C.a σ p) C.Ψ))
    rw [hX, neg_mul]; refine congrArg _ (congrArg _ (sum_congr rfl fun σ _ => ?_)); /-> σ : Fin 2;  x✝ : σ ∈ univ  ⊢ inner ℝ (dG (bf h) ((C.a σ p) C.Ψ)) ((C.a σ q) C.Ψ) = inner ℝ (dG (bf h) ((C.a σ q) C.Ψ)) ((C.a σ p) C.Ψ) -/ rw [FS.rinner, dG_sym, ← FS.rinner, real_inner_comm]
  --> z2 : (s2 C.n fun p q => X p q * ∑ σ, inner ℝ (dG (bf h) ((C.a σ p) C.Ψ)) ((C.a σ q) C.Ψ)) = 0
  simp only [s2] at z1 z2
  --> z1 : ∑ x ∈ range C.n, ∑ x_1 ∈ range C.n, X x x_1 * C.g x x_1 = 0
  --> z2 : ∑ x ∈ range C.n, ∑ x_1 ∈ range C.n, X x x_1 * ∑ σ, inner ℝ (dG (bf h) ((C.a σ x) C.Ψ)) ((C.a σ x_1) C.Ψ) = 0
  simp only [inner_sum, real_inner_smul_right, E0, e, mul_add, sum_add_distrib, z1, z2, norm_smul, C.nm, Real.norm_eq_abs, mul_one, sq_abs] at this
  --> this : 0 ≤ … + t ^ 2 - 2 * (∑ x ∈ range C.n, ∑ x_1 ∈ range C.n, X x x_1 * C.gm (RS.mul f (C.φ x)) (C.φ x_1) + 0 - t * 0) + …
  have l : ∀ b, C.gm (∑ a ∈ range C.n, X a b • RS.mul f (C.φ a)) (C.φ b) = ∑ a ∈ range C.n, X a b * C.gm (RS.mul f (C.φ a)) (C.φ b) := by
    simp [gm, sum_inner, inner_smul_left, mul_add, sum_add_distrib]
  simp only [l]
  --> ⊢ ∑ x ∈ range C.n, ∑ a ∈ range C.n, X a x * C.gm (RS.mul f (C.φ a)) (C.φ x) - … ≤ …
  rw [rho_add _ ((h.mul h).cmul _) (h.cmul _), rho_cmul, rho_cmul, sum_comm]; /-> ⊢ ∑ y ∈ range C.n, ∑ x ∈ range C.n, X y x * C.gm (RS.mul f (C.φ y)) (C.φ x) - … ≤ (pr C.Ψ fun p => f p.1 * f p.2) / 2 + ((1 / 2 * rho C.Ψ fun x => f x * f x) + -t * rho C.Ψ f) + t ^ 2 / 2 -/ linarith

def pq (σ : Fin 2) (x : Space) : FS := C.P.p σ x C.Ψ - ∑ b ∈ range C.n, C.φ b x • C.a σ b C.Ψ
lemma pq_vd (σ) : VD Env.w (C.pq σ) := (C.P.vd σ _).sub (VD.sum _ fun _ => VD.rs _ _)
def tl (f : R1) : R1 := f - ∑ b ∈ range C.n, inner ℝ (C.φ b) f • C.φ b
lemma proj {a} (h : a < C.n) (v : ℕ → ℝ) : inner ℝ (C.φ a) (∑ b ∈ range C.n, v b • C.φ b) = v a := by
  rw [inner_sum, sum_congr rfl fun b hb => by rw [real_inner_smul_right, C.on a h b (mem_range.1 hb)]]; /-> ⊢ ∑ b ∈ range C.n, v b * dl a b = v a -/ simp [dl, h]
lemma nproj (v : ℕ → ℝ) : ‖∑ b ∈ range C.n, v b • C.φ b‖ ^ 2 = ∑ b ∈ range C.n, v b ^ 2 := by
  rw [← real_inner_self_eq_norm_sq, sum_inner]
  --> ⊢ ∑ i ∈ range C.n, inner ℝ (v i • C.φ i) (∑ b ∈ range C.n, v b • C.φ b) = ∑ b ∈ range C.n, v b ^ 2
  exact sum_congr rfl fun b hb => by rw [real_inner_smul_left, C.proj (mem_range.1 hb), sq]
lemma tl_orth {a} (h : a < C.n) (f) : inner ℝ (C.φ a) (C.tl f) = 0 := by rw [tl, inner_sub_right, C.proj h, sub_self]
lemma gm_tl (f : R1) (b : ℕ) : C.gm f (C.φ b) = ∑ a ∈ range C.n, inner ℝ (C.φ a) f * C.g a b +
    ∑ σ, ∫ x, inner ℝ (C.pq σ x) (C.tl f x • C.a σ b C.Ψ) := by
  have : ∀ σ A, ∫ x, inner ℝ (C.pq σ x) (C.tl f x • A) = inner ℝ (C.P.a σ (C.tl f) C.Ψ) A := fun σ A => by
    --> σ : Fin 2;  A : FS
    --> ⊢ ∫ (x : Space), inner ℝ (C.pq σ x) (↑(C.tl f) x • A) = inner ℝ (((C.P.a σ) (C.tl f)) C.Ψ) A
    trans inner ℝ (RS.mk _ ((C.P.vd σ C.Ψ).drc A) - ∑ b ∈ range C.n, inner ℝ (C.a σ b C.Ψ) A • C.φ b) (C.tl f)
    --> ⊢ … = inner ℝ (RS.mk (fun x => inner ℝ (C.P.p σ x C.Ψ) A) ⋯ - ∑ b ∈ range C.n, inner ℝ ((C.a σ b) C.Ψ) A • C.φ b) (C.tl f)
    · rw [RS.inner_def]; /-> ⊢ … = ∫ (x : Space), ↑… x * ↑(C.tl f) x -/ simp [pq, inner_smul_right, inner_sub_left, sum_inner, inner_smul_left, mul_comm]
    --> ⊢ inner ℝ (RS.mk (fun x => inner ℝ (C.P.p σ x C.Ψ) A) ⋯ - ∑ b ∈ range C.n, inner ℝ ((C.a σ b) C.Ψ) A • C.φ b) (C.tl f) = …
    · rw [inner_sub_left, sum_inner, sum_eq_zero fun b hb => by rw [real_inner_smul_left, C.tl_orth (mem_range.1 hb), mul_zero], Ph.ap]
      --> ⊢ inner ℝ (RS.mk … ⋯) (C.tl f) - 0 = ∫ (x : Space), ↑(C.tl f) x * inner ℝ (C.P.p σ x C.Ψ) A
      simp [RS.inner_def, mul_comm]
  simp only [this]
  --> ⊢ C.gm f (C.φ b) = … + ∑ x, inner ℝ (((C.P.a x) (C.tl f)) C.Ψ) ((C.a x b) C.Ψ)
  simp [gm, g, tl, inner_sub_left, sum_inner, inner_smul_left, mul_add, sum_add_distrib]
def tl2 (g : R2) : R2 := g - ∑ a ∈ range C.n, ∑ b ∈ range C.n, inner ℝ (tp (C.φ a) (C.φ b)) g • tp (C.φ a) (C.φ b)
lemma con_tl2 {b} (h : b < C.n) (g) : con (C.φ b) (C.tl2 g) = C.tl (con (C.φ b) g) := by
  ext x; simp only [con_apply, tl2, map_sub, map_sum, map_smul, sec_tp, smul_smul, inner_sub_right]
  --> x : Space
  --> ⊢ inner ℝ (C.φ b) ((sec x) g) - inner ℝ (C.φ b) (∑ x_1 ∈ range C.n, ∑ x_2 ∈ range C.n, (inner ℝ (tp (C.φ x_1) (C.φ x_2)) g * ↑(C.φ x_1) x) • C.φ x_2) = ↑(C.tl (con (C.φ b) g)) x
  rw [inner_sum]; /-> ⊢ inner ℝ (C.φ b) ((sec x) g) - ∑ i ∈ range C.n, inner ℝ (C.φ b) (∑ x_1 ∈ range C.n, (inner ℝ (tp (C.φ i) (C.φ x_1)) g * ↑(C.φ i) x) • C.φ x_1) = ↑(C.tl (con (C.φ b) g)) x -/ simp [C.proj h, tl, inner_tp, con_apply]
def db (f : R1) : R1 := f + ∑ b ∈ range C.n, inner ℝ (C.φ b) f • C.φ b
lemma db_le (f) : ‖C.db f‖ ≤ 2 * ‖f‖ := by
  have := sq_nonneg ‖C.tl f‖
  --> this : 0 ≤ ‖C.tl f‖ ^ 2
  refine (sq_le_sq₀ (by positivity) (by positivity)).1 ?_
  --> ⊢ ‖C.db f‖ ^ 2 ≤ (2 * ‖f‖) ^ 2
  simp only [tl, db, norm_sub_sq_real, norm_add_sq_real, nproj, inner_sum, real_inner_smul_right, fun b => real_inner_comm (C.φ b) f, ← sq, mul_pow] at this ⊢
  --> this : 0 ≤ ‖f‖ ^ 2 - 2 * ∑ x ∈ range C.n, inner ℝ (C.φ x) f ^ 2 + ∑ x ∈ range C.n, inner ℝ (C.φ x) f ^ 2
  --> ⊢ ‖f‖ ^ 2 + 2 * ∑ x ∈ range C.n, inner ℝ (C.φ x) f ^ 2 + ∑ x ∈ range C.n, inner ℝ (C.φ x) f ^ 2 ≤ 2 ^ 2 * ‖f‖ ^ 2
  linarith
def Th (σ τ : Fin 2) (A : FS) : R2 := RS.mk _ ((C.P.vd2 σ τ C.Ψ).drc A)
lemma Th_ap (σ τ A p) : C.Th σ τ A p = inner ℝ (C.P.p τ p.2 (C.P.p σ p.1 C.Ψ)) A := rfl
lemma Th_swp (σ τ A) : swp (C.Th σ τ A) = C.Th τ σ (-A) := by ext p; /-> p : S2  ⊢ ↑(swp (C.Th σ τ A)) p = ↑(C.Th τ σ (-A)) p -/ simp [Th_ap, C.P.pp τ p.1]
lemma Th_con (σ τ A f x) : con f (C.Th σ τ A) x = inner ℝ (C.P.a τ f (C.P.p σ x C.Ψ)) A := by
  rw [Ph.ap, con_apply, RS.inner_def]; /-> ⊢ ∫ (x_1 : Space), ↑f x_1 * ↑((sec x) (C.Th σ τ A)) x_1 = ∫ (x_1 : Space), ↑f x_1 * inner ℝ (C.P.p τ x_1 (C.P.p σ x C.Ψ)) A -/ simp only [sec_apply, Th_ap]
lemma Th_tp (σ τ A f g) : inner ℝ (tp f g) (C.Th σ τ A) = inner ℝ (C.P.a τ g (C.P.a σ f C.Ψ)) A := by
  rw [inner_tp, ← Ph.adj', Ph.ap]; /-> ⊢ inner ℝ f (con g (C.Th σ τ A)) = ∫ (x : Space), ↑f x * inner ℝ (C.P.p σ x C.Ψ) (((C.P.c τ) g) A) -/ simp only [RS.inner_def, Th_con, Ph.adj']
lemma Th_tail (σ τ A) (g : R2) : (Integrable fun x => inner ℝ (C.pq σ x) (C.P.c τ (C.db (sec x (C.tl2 g))) A)) ∧
    ∫ x, inner ℝ (C.pq σ x) (C.P.c τ (C.db (sec x (C.tl2 g))) A) = inner ℝ (C.tl2 g) (C.Th σ τ A) + (
    ∑ b ∈ range C.n, inner ℝ (con (C.φ b) (C.tl2 g)) (con (C.φ b) (C.Th σ τ A)) -
    ∑ b ∈ range C.n, inner ℝ (con (C.φ b) (swp (C.tl2 g))) (con (C.φ b) (swp (C.Th σ τ A)))) := by
  let t := C.tl2 g + ∑ b ∈ range C.n, tp (con (C.φ b) (C.tl2 g)) (C.φ b)
  let T := C.Th σ τ A - ∑ a ∈ range C.n, tp (C.φ a) (con (C.φ a) (swp (C.Th σ τ A)))
  have e : ∀ x, inner ℝ (C.pq σ x) (C.P.c τ (C.db (sec x (C.tl2 g))) A) = ∫ y, t (x, y) * T (x, y) := fun x => by
    --> x : Space
    --> ⊢ inner ℝ (C.pq σ x) (((C.P.c τ) (C.db ((sec x) (C.tl2 g)))) A) = ∫ (y : Space), ↑t (x, y) * ↑T (x, y)
    show _ = inner ℝ (sec x t) (sec x T)
    --> ⊢ inner ℝ (C.pq σ x) (((C.P.c τ) (C.db ((sec x) (C.tl2 g)))) A) = inner ℝ ((sec x) t) ((sec x) T)
    rw [show sec x t = C.db (sec x (C.tl2 g)) by simp [t, db, sec_tp, con_apply]]
    --> ⊢ inner ℝ (C.pq σ x) (((C.P.c τ) (C.db ((sec x) (C.tl2 g)))) A) = inner ℝ (C.db ((sec x) (C.tl2 g))) ((sec x) T)
    generalize C.db _ = f
    --> f : R1  ⊢ inner ℝ (C.pq σ x) (((C.P.c τ) f) A) = inner ℝ f ((sec x) T)
    simp only [T, map_sub, map_sum, sec_tp, inner_sub_right, inner_sum, real_inner_smul_right, ← inner_tp', Th_tp, ← con_apply, Th_con]
    --> ⊢ … = inner ℝ (((C.P.a τ) f) (C.P.p σ x C.Ψ)) A - ∑ x_1 ∈ range C.n, ↑(C.φ x_1) x * inner ℝ (((C.P.a τ) f) (((C.P.a σ) (C.φ x_1)) C.Ψ)) A
    simp [pq, Ph.adj', inner_sub_left, sum_inner, inner_smul_left]
  simp only [e]
  --> ⊢ Integrable (fun x => ∫ (y : Space), ↑t (x, y) * ↑T (x, y)) volume ∧ ∫ (x : Space) (y : Space), ↑t (x, y) * ↑T (x, y) = …
  refine ⟨Integrable.integral_prod_left (RS.int t T), (integral_prod _ (RS.int t T)).symm.trans ?_⟩
  --> ⊢ ∫ (z : Space × Space), ↑t z * ↑T z ∂volume.prod volume = …
  show inner ℝ t T = _
  --> ⊢ inner ℝ t T = …
  have z : ∀ a ∈ range C.n, ∀ f, inner ℝ t (tp (C.φ a) f) = inner ℝ (con (C.φ a) (swp (C.tl2 g))) f := fun a ha f => by
    --> a : ℕ;  ha : a ∈ range C.n;  f : R1
    --> ⊢ inner ℝ t (tp (C.φ a) f) = inner ℝ (con (C.φ a) (swp (C.tl2 g))) f
    rw [real_inner_comm, inner_add_right, inner_sum, sum_eq_zero fun b hb => by
      --> b : ℕ;  hb : b ∈ range C.n  ⊢ inner ℝ (tp (C.φ a) f) (tp (con (C.φ b) (C.tl2 g)) (C.φ b)) = 0
      rw [inner_tp2, C.con_tl2 (mem_range.1 hb), C.tl_orth (mem_range.1 ha), zero_mul], inner_tp', add_zero, real_inner_comm]
  rw [inner_sub_right, inner_sum, sum_congr rfl fun a ha => z a ha _, inner_add_left, sum_inner]
  --> ⊢ inner ℝ (C.tl2 g) (C.Th σ τ A) + ∑ i ∈ range C.n, inner ℝ (tp (con (C.φ i) (C.tl2 g)) (C.φ i)) (C.Th σ τ A) - ∑ a ∈ range C.n, inner ℝ (con (C.φ a) (swp (C.tl2 g))) (con (C.φ a) (swp (C.Th σ τ A))) = …
  simp only [inner_tp]; /-> ⊢ inner ℝ (C.tl2 g) (C.Th σ τ A) + ∑ x ∈ range C.n, inner ℝ (con (C.φ x) (C.tl2 g)) (con (C.φ x) (C.Th σ τ A)) - … = inner ℝ (C.tl2 g) (C.Th σ τ A) + (∑ x ∈ range C.n, inner ℝ (con (C.φ x) (C.tl2 g)) (con (C.φ x) (C.Th σ τ A)) - ∑ a ∈ range C.n, inner ℝ (con (C.φ a) (swp (C.tl2 g))) (con (C.φ a) (swp (C.Th σ τ A)))) -/ ring
def tau (m : ℕ) (g : ℕ → ℕ → R2) (σ : Fin 2) (x : Space) : FS :=
  ∑ τ, ∑ i ∈ range m, ∑ j ∈ range m, C.P.c τ (C.db (sec x (C.tl2 (g i j)))) (C.a τ j (C.a σ i C.Ψ))
lemma tau_int (m g σ) : Integrable fun x => inner ℝ (C.pq σ x) (C.tau m g σ x) := by
  simp only [tau, inner_sum]
  --> ⊢ Integrable (fun x => ∑ x_1, ∑ x_2 ∈ range m, ∑ i ∈ range m, inner ℝ (C.pq σ x) (((C.P.c x_1) (C.db ((sec x) (C.tl2 (g x_2 i))))) ((C.a x_1 i) ((C.a σ x_2) C.Ψ)))) volume
  exact integrable_finset_sum _ fun _ _ => integrable_finset_sum _ fun _ _ => integrable_finset_sum _ fun _ _ => (C.Th_tail ..).1
lemma Plem {W R K : S2 → ℝ} (bW : Bd W) {m : ℕ} (bK : ∀ a < m, ∀ b < m, ∀ i < m, ∀ j < m, Integrable fun p => K p * (tp (C.φ a) (C.φ b) p * tp (C.φ i) (C.φ j) p)) (pos : ∀ p (u v : FS), 2 * R p * inner ℝ u v ≤ W p * ‖u‖ ^ 2 + K p * ‖v‖ ^ 2)
    (sR : ∀ p, R p.swap = R p) (k : ℕ → ℕ → ℝ) (sk : ∀ i j, k i j = k j i) (g : ℕ → ℕ → R2)
    (hg : ∀ i j p, g i j p = k i j * (R p * (C.φ i p.1 * C.φ j p.2))) :
    s2 m (fun i j => s2 C.n fun a b => inner ℝ (tp (C.φ a) (C.φ b)) (g i j) * C.D a b i j) + ∑ σ, ∫ x, inner ℝ (C.pq σ x) (C.tau m g σ x) ≤
    pr C.Ψ W / 2 + (s4 m fun a b i j => k a b * k i j * (∫ p, K p * (tp (C.φ a) (C.φ b) p * tp (C.φ i) (C.φ j) p)) * C.D a b i j) / 2 := by
  simp only [← mem_range] at bK
  --> bK : ∀ a ∈ range m, ∀ b ∈ range m, ∀ i ∈ range m, ∀ j ∈ range m, …
  let A := fun σ τ i j => C.a τ j (C.a σ i C.Ψ)
  let U := fun σ τ (p : S2) => ∑ i ∈ range m, ∑ j ∈ range m, (k i j • tp (C.φ i) (C.φ j)) p • A σ τ i j
  have iU : ∀ σ τ, Integrable fun p => K p * ‖U σ τ p‖ ^ 2 := fun σ τ => by
    --> σ τ : Fin 2  ⊢ Integrable (fun p => K p * ‖U σ τ p‖ ^ 2) volume
    simp only [U, nsum2, s4, mul_sum, RS.smul_apply]
    --> ⊢ Integrable (fun p => ∑ x ∈ range m, ∑ x_1 ∈ range m, ∑ x_2 ∈ range m, ∑ i ∈ range m, K p * (k x x_1 * ↑(tp (C.φ x) (C.φ x_1)) p * (k x_2 i * ↑(tp (C.φ x_2) (C.φ i)) p) * inner ℝ (A σ τ x x_1) (A σ τ x_2 i))) volume
    exact integrable_finset_sum _ fun a p => integrable_finset_sum _ fun b q => integrable_finset_sum _ fun i r => integrable_finset_sum _ fun j s =>
      ((bK a p b q i r j s).const_mul (k a b * k i j * inner ℝ (A σ τ a b) (A σ τ i j))).congr (ae_of_all _ fun p => by ring)
  have is2 : ∀ {α : Type} [MeasureSpace α] (F : ℕ → ℕ → α → ℝ), (∀ i j, Integrable (F i j)) →
      Integrable (fun x => s2 m fun i j => F i j x) ∧ ∫ x, (s2 m fun i j => F i j x) = s2 m fun i j => ∫ x, F i j x := fun F h =>
    ⟨integrable_finset_sum _ fun i _ => integrable_finset_sum _ fun j _ => h i j,
      (integral_finset_sum _ fun i _ => integrable_finset_sum _ fun j _ => h i j).trans (sum_congr rfl fun i _ => integral_finset_sum _ fun j _ => h i j)⟩
  have h1 : ∀ σ τ, 2 * s2 m (fun i j => inner ℝ (g i j) (C.Th σ τ (A σ τ i j))) ≤
      (∫ p, W p * ‖pt τ p.2 (pt σ p.1 C.Ψ)‖ ^ 2) + ∫ p, K p * ‖U σ τ p‖ ^ 2 := fun σ τ => by
    --> σ τ : Fin 2
    --> ⊢ (2 * s2 m fun i j => inner ℝ (g i j) (C.Th σ τ (A σ τ i j))) ≤ (∫ (p : S2), W p * ‖(pt τ p.2) ((pt σ p.1) C.Ψ)‖ ^ 2) + ∫ (p : S2), K p * ‖U σ τ p‖ ^ 2
    have a := is2 _ fun i j => RS.int (g i j) (C.Th σ τ (A σ τ i j))
    --> a : Integrable (fun x => s2 m fun i j => ↑(g i j) x * ↑(C.Th σ τ (A σ τ i j)) x) volume ∧ (∫ (x : S2), s2 m fun i j => ↑(g i j) x * ↑(C.Th σ τ (A σ τ i j)) x) = s2 m fun i j => ∫ (x : S2), ↑(g i j) x * ↑(C.Th σ τ (A σ τ i j)) x
    have b := bW.imul (VD.pt2 σ τ C.Ψ).dr2.int
    --> b : Integrable (fun x => W x * ‖(pt τ x.2) ((pt σ x.1) C.Ψ)‖ ^ 2) volume
    simp only [RS.inner_def]
    --> ⊢ (2 * s2 m fun i j => ∫ (x : S2), ↑(g i j) x * ↑(C.Th σ τ (A σ τ i j)) x) ≤ …
    rw [← a.2, ← integral_const_mul, ← integral_add b (iU _ _)]
    --> ⊢ (∫ (a : S2), 2 * s2 m fun i j => ↑(g i j) a * ↑(C.Th σ τ (A σ τ i j)) a) ≤ ∫ (a : S2), W a * ‖(pt τ a.2) ((pt σ a.1) C.Ψ)‖ ^ 2 + K a * ‖U σ τ a‖ ^ 2 ∂volume
    refine integral_mono (a.1.const_mul _) (b.add (iU _ _)) fun p => le_trans (le_of_eq ?_) ((pos p (C.P.p τ p.2 (C.P.p σ p.1 C.Ψ)) (U σ τ p)).trans_eq ?_)
    --> p : S2
    --> ⊢ (2 * s2 m fun i j => ↑(g i j) p * ↑(C.Th σ τ (A σ τ i j)) p) = 2 * R p * inner ℝ (C.P.p τ p.2 (C.P.p σ p.1 C.Ψ)) (U σ τ p)
    · simp only [U, s2, inner_sum, mul_sum, real_inner_smul_right, Th_ap, hg]; congr! 2; simp; /-> a✝¹ : x✝¹ ∈ range m;  a✝ : x✝ ∈ range m  ⊢ 2 * (k x✝¹ x✝ * (R p * (↑(C.φ x✝¹) p.1 * ↑(C.φ x✝) p.2)) * inner ℝ (C.P.p τ p.2 (C.P.p σ p.1 C.Ψ)) (A σ τ x✝¹ x✝)) = 2 * R p * (k x✝¹ x✝ * (↑(C.φ x✝¹) p.1 * ↑(C.φ x✝) p.2) * inner ℝ (C.P.p τ p.2 (C.P.p σ p.1 C.Ψ)) (A σ τ x✝¹ x✝)) -/ ring
    --> p : S2
    --> ⊢ W p * ‖C.P.p τ p.2 (C.P.p σ p.1 C.Ψ)‖ ^ 2 + K p * ‖U σ τ p‖ ^ 2 = W p * ‖(pt τ p.2) ((pt σ p.1) C.Ψ)‖ ^ 2 + K p * ‖U σ τ p‖ ^ 2
    · simp [Ph.p, norm_smul, C.P.n]
  have h2 : ∑ σ, ∑ τ, ∫ p, K p * ‖U σ τ p‖ ^ 2 =
      s4 m fun a b i j => k a b * k i j * (∫ p, K p * (tp (C.φ a) (C.φ b) p * tp (C.φ i) (C.φ j) p)) * C.D a b i j := by
    simp only [← integral_finset_sum _ fun τ _ => iU _ τ]
    --> ⊢ ∑ x, ∫ (a : S2), ∑ i, K a * ‖U x i a‖ ^ 2 ∂volume = …
    rw [← integral_finset_sum _ fun σ _ => integrable_finset_sum _ fun τ _ => iU σ τ]
    --> ⊢ ∫ (a : S2), ∑ i, ∑ i_1, K a * ‖U i i_1 a‖ ^ 2 ∂volume = …
    have is3 : ∀ (F : ℕ → S2 → ℝ) (v : ℕ → ℝ), (∀ i ∈ range m, Integrable (F i) ∧ ∫ x, F i x = v i) → Integrable (fun x => ∑ i ∈ range m, F i x) ∧ ∫ x, ∑ i ∈ range m, F i x = ∑ i ∈ range m, v i :=
      fun F v h => ⟨integrable_finset_sum _ fun i m => (h i m).1, (integral_finset_sum _ fun i m => (h i m).1).trans (sum_congr rfl fun i m => (h i m).2)⟩
    have b := (is3 _ _ fun a p => is3 _ _ fun b q => is3 _ _ fun i r => is3 _ _ fun j s => ⟨((bK a p b q i r j s).const_mul (k a b * k i j)).mul_const (C.D a b i j), rfl⟩).2
    --> b : ∫ (x : S2), ∑ i ∈ range m, ∑ i_1 ∈ range m, ∑ i_2 ∈ range m, ∑ i_3 ∈ range m, k i i_1 * k i_2 i_3 * (K x * (↑(tp (C.φ i) (C.φ i_1)) x * ↑(tp (C.φ i_2) (C.φ i_3)) x)) * C.D i i_1 i_2 i_3 = ∑ i ∈ range m, ∑ i_1 ∈ range m, ∑ i_2 ∈ range m, ∑ i_3 ∈ range m, ∫ (x : S2), k i i_1 * k i_2 i_3 * (K x * (↑(tp (C.φ i) (C.φ i_1)) x * ↑(tp (C.φ i_2) (C.φ i_3)) x)) * C.D i i_1 i_2 i_3
    simp only [integral_mul_const, integral_const_mul] at b
    --> b : … = ∑ x ∈ range m, ∑ x_1 ∈ range m, ∑ x_2 ∈ range m, ∑ x_3 ∈ range m, (k x x_1 * k x_2 x_3 * ∫ (a : S2), K a * (↑(tp (C.φ x) (C.φ x_1)) a * ↑(tp (C.φ x_2) (C.φ x_3)) a)) * C.D x x_1 x_2 x_3
    refine Eq.trans ?_ b
    --> ⊢ … = ∫ (x : S2), ∑ i ∈ range m, ∑ i_1 ∈ range m, ∑ i_2 ∈ range m, ∑ i_3 ∈ range m, k i i_1 * k i_2 i_3 * (K x * (↑(tp (C.φ i) (C.φ i_1)) x * ↑(tp (C.φ i_2) (C.φ i_3)) x)) * C.D i i_1 i_2 i_3
    congr 1; ext p; simp only [← mul_sum, U, spin_eq, s4_mul]
    --> p : S2
    --> ⊢ (s4 m fun p_1 q r s => K p * (↑(k p_1 q • tp (C.φ p_1) (C.φ q)) p * ↑(k r s • tp (C.φ r) (C.φ s)) p * ∑ σ, ∑ τ, inner ℝ (A σ τ p_1 q) (A σ τ r s))) = ∑ i ∈ range m, ∑ i_1 ∈ range m, ∑ i_2 ∈ range m, ∑ i_3 ∈ range m, k i i_1 * k i_2 i_3 * (K p * (↑(tp (C.φ i) (C.φ i_1)) p * ↑(tp (C.φ i_2) (C.φ i_3)) p)) * C.D i i_1 i_2 i_3
    exact s4_congr fun _ _ _ _ _ _ _ _ => by simp only [D, A, RS.smul_apply]; ring
  let Y := fun σ τ i j => ∑ b ∈ range C.n, inner ℝ (con (C.φ b) (C.tl2 (g i j))) (con (C.φ b) (C.Th σ τ (A σ τ i j)))
  have sg : ∀ i j, swp (C.tl2 (g i j)) = C.tl2 (g j i) := fun i j => by
    --> i j : ℕ  ⊢ swp (C.tl2 (g i j)) = C.tl2 (g j i)
    have e : g j i = swp (g i j) := by ext p; /-> p : S2  ⊢ ↑(g j i) p = ↑(swp (g i j)) p -/ simp [hg, sR, sk i j, mul_comm]
    ext p; simp only [tl2, swp_apply, RS.sub_apply, RS.sum_apply]; rw [sum_comm, e]
    --> p : S2
    --> ⊢ ↑(g i j) (Prod.swap p) - ∑ y ∈ range C.n, ∑ x ∈ range C.n, ↑(inner ℝ (tp (C.φ x) (C.φ y)) (g i j) • tp (C.φ x) (C.φ y)) (Prod.swap p) = ↑(swp (g i j)) p - ∑ x ∈ range C.n, ∑ i_1 ∈ range C.n, ↑(inner ℝ (tp (C.φ x) (C.φ i_1)) (swp (g i j)) • tp (C.φ x) (C.φ i_1)) p
    refine congrArg _ (sum_congr rfl fun _ _ => sum_congr rfl fun _ _ => ?_)
    --> x✝² : x✝³ ∈ range C.n;  x✝ : x✝¹ ∈ range C.n
    --> ⊢ ↑(inner ℝ (tp (C.φ x✝¹) (C.φ x✝³)) (g i j) • tp (C.φ x✝¹) (C.φ x✝³)) (Prod.swap p) = ↑(inner ℝ (tp (C.φ x✝³) (C.φ x✝¹)) (swp (g i j)) • tp (C.φ x✝³) (C.φ x✝¹)) p
    rw [inner_tp', inner_tp]; /-> ⊢ ↑(inner ℝ (C.φ x✝³) (con (C.φ x✝¹) (swp (g i j))) • tp (C.φ x✝¹) (C.φ x✝³)) (Prod.swap p) = ↑(inner ℝ (C.φ x✝³) (con (C.φ x✝¹) (swp (g i j))) • tp (C.φ x✝³) (C.φ x✝¹)) p -/ simp [mul_comm]
  have h3 : ∀ σ, ∫ x, inner ℝ (C.pq σ x) (C.tau m g σ x) = ∑ τ, (s2 m (fun i j => inner ℝ (C.tl2 (g i j)) (C.Th σ τ (A σ τ i j))) +
      (s2 m (Y σ τ) - s2 m (Y τ σ))) := fun σ => by
    --> σ : Fin 2
    --> ⊢ … = ∑ τ, ((s2 m fun i j => inner ℝ (C.tl2 (g i j)) (C.Th σ τ (A σ τ i j))) + (s2 m (Y σ τ) - s2 m (Y τ σ)))
    have a := fun τ => is2 _ fun i j => (C.Th_tail σ τ (A σ τ i j) (g i j)).1
    --> a : ∀ (τ : Fin 2), Integrable (fun x => s2 m fun i j => inner ℝ (C.pq σ x) (((C.P.c τ) (C.db ((sec x) (C.tl2 (g i j))))) (A σ τ i j))) volume ∧ (∫ (x : Space), s2 m fun i j => inner ℝ (C.pq σ x) (((C.P.c τ) (C.db ((sec x) (C.tl2 (g i j))))) (A σ τ i j))) = s2 m fun i j => ∫ (x : Space), inner ℝ (C.pq σ x) (((C.P.c τ) (C.db ((sec x) (C.tl2 (g i j))))) (A σ τ i j))
    simp only [tau, inner_sum]
    --> ⊢ ∫ (x : Space), ∑ x_1, ∑ x_2 ∈ range m, ∑ i ∈ range m, inner ℝ (C.pq σ x) (((C.P.c x_1) (C.db ((sec x) (C.tl2 (g x_2 i))))) ((C.a x_1 i) ((C.a σ x_2) C.Ψ))) = …
    refine (integral_finset_sum _ fun τ _ => (a τ).1).trans (sum_congr rfl fun τ _ => (a τ).2.trans ?_)
    --> τ : Fin 2;  x✝ : τ ∈ univ
    --> ⊢ (s2 m fun i j => ∫ (x : Space), inner ℝ (C.pq σ x) (((C.P.c τ) (C.db ((sec x) (C.tl2 (g i j))))) (A σ τ i j))) = … + (s2 m (Y σ τ) - s2 m (Y τ σ))
    have e : ∀ i j, -A σ τ i j = A τ σ j i := fun i j => (C.P.aa ..).symm
    rw [s2_comm m (Y τ σ)]
    --> ⊢ … = … + (s2 m (Y σ τ) - s2 m fun p q => Y τ σ q p)
    simp only [(C.Th_tail _ _ _ _).2, sg, Th_swp, e, s2, sum_add_distrib, sum_sub_distrib, Y]
  have h4 := sum_le_sum fun σ (_ : σ ∈ univ) => sum_le_sum fun τ (_ : τ ∈ univ) => h1 σ τ
  --> h4 : (∑ i, ∑ i_1, 2 * s2 m fun i_2 j => inner ℝ (g i_2 j) (C.Th i i_1 (A i i_1 i_2 j))) ≤ ∑ i, ∑ i_1, ((∫ (p : S2), W p * ‖(pt i_1 p.2) ((pt i p.1) C.Ψ)‖ ^ 2) + ∫ (p : S2), K p * ‖U i i_1 p‖ ^ 2)
  rw [← h2]
  --> ⊢ … ≤ pr C.Ψ W / 2 + (∑ σ, ∑ τ, ∫ (p : S2), K p * ‖U σ τ p‖ ^ 2) / 2
  simp only [h3, pr, D, Fin.sum_univ_two, tl2, inner_sub_left, sum_inner, real_inner_smul_left, Th_tp, s2, mul_add, sum_add_distrib, sum_sub_distrib, A] at h4 ⊢
  linarith
end Ctx
end
end PartMany
section PartAtom
open MeasureTheory ComplexConjugate Finset
noncomputable section

lemma sum_dm {M : Type*} [AddCommMonoid M] (n m : ℕ) (f : ℕ → ℕ → M) :
    ∑ k ∈ range (n * m), f (k / m) (k % m) = ∑ i ∈ range n, ∑ j ∈ range m, f i j := by
  induction n with
  | zero => simp
  | succ n ih =>
    rw [add_one_mul, sum_range_add, ih, sum_range_succ]; congr 1
    refine sum_congr rfl fun j h => ?_
    rw [mem_range] at h
    rw [mul_comm, Nat.mul_add_div (by omega), Nat.mul_add_mod, Nat.div_eq_of_lt h, Nat.mod_eq_of_lt h, add_zero]
lemma wcs {ι : Type*} (s : Finset ι) (a b w : ι → ℝ) (h : ∀ i ∈ s, 0 < w i) :
    (∑ i ∈ s, a i * b i) ^ 2 ≤ (∑ i ∈ s, a i ^ 2 / w i) * ∑ i ∈ s, w i * b i ^ 2 :=
  sum_sq_le_sum_mul_sum_of_sq_le_mul s (fun i hi => by have := h i hi; positivity) (fun i hi => by have := h i hi; /-> this : 0 < w i  ⊢ 0 ≤ w i * b i ^ 2 -/ positivity)
    fun i hi => by have := h i hi; apply le_of_eq; /-> this : 0 < w i  ⊢ (a i * b i) ^ 2 = a i ^ 2 / w i * (w i * b i ^ 2) -/ field_simp
def kap (N : ℕ) (b : ℕ → ℕ → ℝ) (η : ℕ → ℝ) (K : ℕ) : ℝ := ∑ I ∈ range N,
  (s2 N b * ((if K ≤ I then b K I else 0) + (if I ≤ K then 0 else b I K)) + 4 * (∑ L ∈ range N, b I L * η L) * b I K / η K)
namespace Ctx
variable (C : Ctx)
lemma T2 (N : ℕ) (sp : ℕ → Fin 2) (ix : ℕ → ℕ)
    (on : ∀ I < N, ∀ J < N, (if sp I = sp J then inner ℝ (C.φ (ix I)) (C.φ (ix J)) else 0) = dl I J) (lt : ∀ I < N, ix I < C.n)
    (v : ℕ → ℕ → FS) (an : ∀ I J, v I J = -v J I) (t : ℕ → ℕ → ℝ) (hv : ∀ I J, ∃ σ f, v I J = C.P.c σ f C.Ψ ∧ ‖f‖ ≤ t I J)
    (h : ℕ → ℝ) (hh : ∀ I, h I = ‖C.c (sp I) (ix I) C.Ψ‖) :
    ‖∑ I ∈ range N, ∑ J ∈ range N, C.a (sp J) (ix J) (C.a (sp I) (ix I) (v I J))‖ ^ 2 ≤
    2 * s2 N (fun I J => t I J ^ 2) + s2 N (fun I J => t I J * h (min I J)) ^ 2 + 4 * ∑ I ∈ range N, (∑ J ∈ range N, t I J * h J) ^ 2 := by
  let c := fun I => C.c (sp I) (ix I)
  let F := fun I J K L => dl I K * (dl J L * inner ℝ (v I J) (v K L) / 2 - inner ℝ (c L (v I J)) (c J (v K L)))
  have e := nsum2 N (fun _ _ => 1) fun I J => C.a (sp J) (ix J) (C.a (sp I) (ix I) (v I J))
  --> e : ‖∑ p ∈ range N, ∑ q ∈ range N, 1 • (C.a (sp q) (ix q)) ((C.a (sp p) (ix p)) (v p q))‖ ^ 2 = s4 N fun p q r s => 1 * 1 * inner ℝ ((C.a (sp q) (ix q)) ((C.a (sp p) (ix p)) (v p q))) ((C.a (sp s) (ix s)) ((C.a (sp r) (ix r)) (v r s)))
  simp only [one_smul, one_mul] at e
  --> e : ‖∑ x ∈ range N, ∑ x_1 ∈ range N, (C.a (sp x_1) (ix x_1)) ((C.a (sp x) (ix x)) (v x x_1))‖ ^ 2 = s4 N fun p q r s => …
  rw [e, s4_congr (g := fun I J K L => inner ℝ (c K (c L (v I J))) (c I (c J (v K L))) + F I J K L + F J I K L + F I J L K + F J I L K) fun I a J b K d L e => by
    --> I : ℕ;  a : I < N;  J : ℕ;  b : J < N;  K : ℕ;  d : K < N;  L : ℕ;  e : L < N
    --> ⊢ inner ℝ ((C.a (sp J) (ix J)) ((C.a (sp I) (ix I)) (v I J))) ((C.a (sp L) (ix L)) ((C.a (sp K) (ix K)) (v K L))) = inner ℝ ((c K) ((c L) (v I J))) ((c I) ((c J) (v K L))) + F I J K L + F J I K L + F I J L K + F J I L K
    simp only [F, c, an J I, an L K, map_neg, inner_neg_left, inner_neg_right, Ph.adj]
    simp only [Ph.ac, map_sub, map_smul, inner_sub_right, real_inner_smul_right, on, a, b, d, e, Ph.adj']
    rw [dl_comm K, dl_comm K, dl_comm L, dl_comm L]; ring]
  --> ⊢ (s4 N fun I J K L => inner ℝ ((c K) ((c L) (v I J))) ((c I) ((c J) (v K L))) + F I J K L + F J I K L + F I J L K + F J I L K) ≤ …
  simp only [← s4_add]
  --> ⊢ ((((s4 N fun p q r s => inner ℝ ((c r) ((c s) (v p q))) ((c p) ((c q) (v r s)))) + s4 N F + s4 N fun p q => F q p) + s4 N fun p q r s => F p q s r) + s4 N fun p q r s => F q p s r) ≤ …
  rw [s4_34 N fun I J K L => F J I L K, ← s4_12 N F, ← s4_34 N F]
  --> ⊢ … + s4 N F + s4 N F + s4 N F ≤ …
  have t0 : ∀ I J, 0 ≤ t I J := fun I J => by obtain ⟨_, _, _, k⟩ := hv I J; /-> I J : ℕ;  w✝¹ : Fin 2;  w✝ : R1;  left✝ : v I J = ((C.P.c w✝¹) w✝) C.Ψ;  k : ‖w✝‖ ≤ t I J  ⊢ 0 ≤ t I J -/ exact (norm_nonneg _).trans k
  have h0 : ∀ I, 0 ≤ h I := fun I => by rw [hh]; /-> I : ℕ  ⊢ 0 ≤ ‖(C.c (sp I) (ix I)) C.Ψ‖ -/ positivity
  have b0 : ∀ I J, ‖v I J‖ ≤ t I J := fun I J => by
    --> I J : ℕ  ⊢ ‖v I J‖ ≤ t I J
    obtain ⟨σ, f, e, k⟩ := hv I J; /-> σ : Fin 2;  f : R1;  e : v I J = ((C.P.c σ) f) C.Ψ;  k : ‖f‖ ≤ t I J -/ grw [e, Ph.c_le, C.nm, k, mul_one]
  have b1 : ∀ I J L, ‖c L (v I J)‖ ≤ t I J * h L := fun I J L => by
    --> I J L : ℕ  ⊢ ‖(c L) (v I J)‖ ≤ t I J * h L
    obtain ⟨σ, f, e, k⟩ := hv I J; simp only [c]; /-> σ : Fin 2;  f : R1;  e : v I J = ((C.P.c σ) f) C.Ψ;  k : ‖f‖ ≤ t I J  ⊢ ‖(C.c (sp L) (ix L)) (v I J)‖ ≤ t I J * h L -/ grw [e, Ph.cc, norm_neg, Ph.c_le, k, hh]
  have b2 : ∀ I J, ∀ K ∈ range N, ∀ L ∈ range N, ‖c K (c L (v I J))‖ ≤ t I J * h (min K L) := fun I J K a L b => by
    --> I J K : ℕ;  a : K ∈ range N;  L : ℕ;  b : L ∈ range N
    --> ⊢ ‖(c K) ((c L) (v I J))‖ ≤ t I J * h (min K L)
    obtain ⟨σ, f, e, k⟩ := hv I J
    --> σ : Fin 2;  f : R1;  e : v I J = ((C.P.c σ) f) C.Ψ;  k : ‖f‖ ≤ t I J
    simp only [c, e, C.P.cc _ (C.φ _) σ f, map_neg, neg_neg]
    --> ⊢ ‖((C.P.c σ) f) (((C.P.c (sp K)) (C.φ (ix K))) (((C.P.c (sp L)) (C.φ (ix L))) C.Ψ))‖ ≤ t I J * h (min K L)
    refine (Ph.c_le ..).trans (mul_le_mul k ?_ (norm_nonneg _) (t0 _ _))
    --> ⊢ ‖((C.P.c (sp K)) (C.φ (ix K))) (((C.P.c (sp L)) (C.φ (ix L))) C.Ψ)‖ ≤ h (min K L)
    rcases min_choice K L with e | e <;> rw [e, hh]
    --> e : min K L = K
    --> ⊢ ‖((C.P.c (sp K)) (C.φ (ix K))) (((C.P.c (sp L)) (C.φ (ix L))) C.Ψ)‖ ≤ ‖(C.c (sp K) (ix K)) C.Ψ‖
    · rw [Ph.cc, norm_neg]; /-> ⊢ ‖((C.P.c (sp L)) (C.φ (ix L))) (((C.P.c (sp K)) (C.φ (ix K))) C.Ψ)‖ ≤ ‖(C.c (sp K) (ix K)) C.Ψ‖ -/ exact C.c_le (lt _ (mem_range.1 b)) _ _
    --> e : min K L = L
    --> ⊢ ‖((C.P.c (sp K)) (C.φ (ix K))) (((C.P.c (sp L)) (C.φ (ix L))) C.Ψ)‖ ≤ ‖(C.c (sp L) (ix L)) C.Ψ‖
    · exact C.c_le (lt _ (mem_range.1 a)) _ _
  have k1 : s4 N (fun I J K L => inner ℝ (c K (c L (v I J))) (c I (c J (v K L)))) ≤ s2 N (fun I J => t I J * h (min I J)) ^ 2 := by
    simp only [s2, s4, sq, sum_mul]; simp only [mul_sum]
    --> ⊢ ∑ x ∈ range N, ∑ x_1 ∈ range N, ∑ x_2 ∈ range N, ∑ x_3 ∈ range N, inner ℝ ((c x_2) ((c x_3) (v x x_1))) ((c x) ((c x_1) (v x_2 x_3))) ≤ ∑ x ∈ range N, ∑ x_1 ∈ range N, ∑ x_2 ∈ range N, ∑ i ∈ range N, t x x_1 * h (min x x_1) * (t x_2 i * h (min x_2 i))
    refine sum_le_sum fun I a => sum_le_sum fun J b => sum_le_sum fun K d => sum_le_sum fun L e => ?_
    --> I : ℕ;  a : I ∈ range N;  J : ℕ;  b : J ∈ range N;  K : ℕ;  d : K ∈ range N;  L : ℕ;  e : L ∈ range N
    --> ⊢ inner ℝ ((c K) ((c L) (v I J))) ((c I) ((c J) (v K L))) ≤ t I J * h (min I J) * (t K L * h (min K L))
    exact (real_inner_le_norm _ _).trans ((mul_le_mul (b2 _ _ _ d _ e) (b2 _ _ _ a _ b) (norm_nonneg _) (mul_nonneg (t0 _ _) (h0 _))).trans_eq (by ring))
  have k2 : s4 N F ≤ s2 N (fun I J => t I J ^ 2) / 2 + ∑ I ∈ range N, (∑ J ∈ range N, t I J * h J) ^ 2 := by
    simp only [s2, s4, sq (Finset.sum _ _), sum_mul_sum, sum_div, ← sum_add_distrib]
    --> ⊢ ∑ p ∈ range N, ∑ q ∈ range N, ∑ r ∈ range N, ∑ s ∈ range N, F p q r s ≤ ∑ x ∈ range N, ∑ x_1 ∈ range N, (t x x_1 ^ 2 / 2 + ∑ j ∈ range N, t x x_1 * h x_1 * (t x j * h j))
    refine sum_le_sum fun I a => sum_le_sum fun J b => ?_
    --> I : ℕ;  a : I ∈ range N;  J : ℕ;  b : J ∈ range N
    --> ⊢ ∑ r ∈ range N, ∑ s ∈ range N, F I J r s ≤ t I J ^ 2 / 2 + ∑ j ∈ range N, t I J * h J * (t I j * h j)
    simp only [F, ← mul_sum, sum_sub_distrib, ← sum_div]
    --> ⊢ ∑ x ∈ range N, dl I x * ((∑ i ∈ range N, dl J i * inner ℝ (v I J) (v x i)) / 2 - ∑ x_1 ∈ range N, inner ℝ ((c x_1) (v I J)) ((c J) (v x x_1))) ≤ t I J ^ 2 / 2 + t I J * h J * ∑ i ∈ range N, t I i * h i
    simp only [dl, ite_mul, one_mul, zero_mul, sum_ite_eq, a, b, if_true, real_inner_self_eq_norm_sq]
    --> ⊢ ‖v I J‖ ^ 2 / 2 - ∑ x ∈ range N, inner ℝ ((c x) (v I J)) ((c J) (v I x)) ≤ …
    rw [sub_eq_add_neg, ← sum_neg_distrib, mul_sum]
    --> ⊢ ‖v I J‖ ^ 2 / 2 + ∑ x ∈ range N, -… ≤ t I J ^ 2 / 2 + ∑ i ∈ range N, t I J * h J * (t I i * h i)
    refine add_le_add (by grw [b0]) (sum_le_sum fun L _ => (neg_le_abs _).trans ((abs_real_inner_le_norm _ _).trans ?_))
    --> L : ℕ;  x✝ : L ∈ range N  ⊢ ‖(c L) (v I J)‖ * ‖(c J) (v I L)‖ ≤ t I J * h J * (t I L * h L)
    exact (mul_le_mul (b1 _ _ _) (b1 _ _ _) (norm_nonneg _) (mul_nonneg (t0 _ _) (h0 _))).trans_eq (by ring)
  linarith
def ag (g : ℕ → ℕ → R2) (I J : ℕ) : R2 := ((I % 2 : ℕ) : ℝ) • C.tl2 (g (I / 2) (J / 2)) - ((J % 2 : ℕ) : ℝ) • C.tl2 (g (J / 2) (I / 2))
def sg (m : ℕ) (g : ℕ → ℕ → R2) (i : ℕ) : R1 := ∑ j ∈ range m, ((4 : ℝ) • con (C.φ j) (g i j) - (2 : ℝ) • con (C.φ j) (g j i))
def tlL : R1 →ₗ[ℝ] R1 where
  toFun := C.tl
  map_add' _ _ := by simp only [tl, inner_add_right, add_smul, sum_add_distrib]; /-> ⊢ x✝¹ + x✝ - (∑ x ∈ range C.n, inner ℝ (C.φ x) x✝¹ • C.φ x + ∑ x ∈ range C.n, inner ℝ (C.φ x) x✝ • C.φ x) = x✝¹ - ∑ b ∈ range C.n, inner ℝ (C.φ b) x✝¹ • C.φ b + (x✝ - ∑ b ∈ range C.n, inner ℝ (C.φ b) x✝ • C.φ b) -/ abel
  map_smul' _ _ := by simp [tl, inner_smul_right, smul_sub, smul_sum, mul_smul]
lemma tl_eq (f) : C.tl f = C.tlL f := rfl
def spn (σ : Fin 2) (α : ℕ) : Fin 2 := if α = 1 then σ else σ + 1
lemma tau_le {m} (hm : m ≤ C.n) (g σ x) (b : ℕ → ℕ → ℝ) (η : ℕ → ℝ) (hb : ∀ I J, 0 < b I J) (hη : ∀ I, 0 < η I)
    (h : ℕ → ℝ) (hh : ∀ I, h I = ‖C.c (spn σ (I % 2)) (I / 2) C.Ψ‖) :
    ‖C.tau m g σ x - ∑ i ∈ range m, C.tl (C.sg m g i) x • C.a σ i C.Ψ‖ ^ 2 ≤ s2 (m * 2) fun I J =>
      (2 + s2 (m * 2) (fun K L => b K L * h (min K L) ^ 2) / b I J + 4 * (∑ K ∈ range (m * 2), b I K / η K * h K ^ 2) / (b I J / η J)) * ‖sec x (C.ag g I J)‖ ^ 2 := by
  let t := fun i j => C.db (sec x (C.tl2 (g i j)))
  let u := fun I J : ℕ => ((I % 2 : ℕ) : ℝ) • C.P.c (spn σ (J % 2)) (t (I / 2) (J / 2)) C.Ψ
  have lt : ∀ I < m * 2, I / 2 < C.n := by omega
  have := C.T2 (m * 2) (fun I => spn σ (I % 2)) (· / 2) (fun I a J b => by
      --> hb : ∀ (I J : ℕ), 0 < b✝ I J;  I : ℕ;  a : I < m * 2;  J : ℕ;  b : J < m * 2
      --> ⊢ (if spn σ (I % 2) = spn σ (J % 2) then inner ℝ (C.φ (I / 2)) (C.φ (J / 2)) else 0) = dl I J
      rw [C.on _ (lt I a) _ (lt J b)]
      --> ⊢ (if spn σ (I % 2) = spn σ (J % 2) then dl (I / 2) (J / 2) else 0) = dl I J
      have : spn σ (I % 2) = spn σ (J % 2) ↔ I % 2 = J % 2 := by unfold spn; /-> ⊢ ((if I % 2 = 1 then σ else σ + 1) = if J % 2 = 1 then σ else σ + 1) ↔ I % 2 = J % 2 -/ split_ifs <;> simp <;> omega
      simp only [this, dl]; split_ifs <;> first | rfl | omega) lt
    (fun I J => (1 / 2 : ℝ) • (u I J - u J I)) (fun I J => by rw [← smul_neg, neg_sub]) (fun I J => ‖sec x (C.ag g I J)‖)
    (fun I J => ⟨spn σ (I % 2 * (J % 2)), (1 / 2 : ℝ) • C.db (sec x (C.ag g I J)), by
      --> I J : ℕ
      --> ⊢ (1 / 2) • (u I J - u J I) = ((C.P.c (spn σ (I % 2 * (J % 2)))) ((1 / 2) • C.db ((sec x) (C.ag g I J)))) C.Ψ
      have e : ∀ f, C.db f = ((2 : ℝ) • 1 - C.tlL) f := fun f => by simp [← tl_eq, tl, db]; /-> f : R1  ⊢ f + ∑ b ∈ range C.n, inner ℝ (C.φ b) f • C.φ b = 2 • f - (f - ∑ b ∈ range C.n, inner ℝ (C.φ b) f • C.φ b) -/ module
      simp only [u, t, e, ag, map_sub, map_smul]
      generalize ((2 : ℝ) • 1 - C.tlL) = L
      --> L : R1 →ₗ[ℝ] R1
      --> ⊢ (1 / 2) • (↑(I % 2) • ((C.P.c (spn σ (J % 2))) (L ((sec x) (C.tl2 (g (I / 2) (J / 2)))))) C.Ψ - ↑(J % 2) • ((C.P.c (spn σ (I % 2))) (L ((sec x) (C.tl2 (g (J / 2) (I / 2)))))) C.Ψ) = ((1 / 2) • (↑(I % 2) • (C.P.c (spn σ (I % 2 * (J % 2)))) (L ((sec x) (C.tl2 (g (I / 2) (J / 2))))) - ↑(J % 2) • (C.P.c (spn σ (I % 2 * (J % 2)))) (L ((sec x) (C.tl2 (g (J / 2) (I / 2))))))) C.Ψ
      rcases Nat.mod_two_eq_zero_or_one I with a | a <;> rcases Nat.mod_two_eq_zero_or_one J with b | b <;> simp [a, b],
      by rw [norm_smul]; norm_num; linarith [C.db_le (sec x (C.ag g I J))]⟩) h hh
  --> this : ‖∑ I ∈ range (m * 2), ∑ J ∈ range (m * 2), (C.a (spn σ (J % 2)) (J / 2)) ((C.a (spn σ (I % 2)) (I / 2)) ((1 / 2) • (u I J - u J I)))‖ ^ 2 ≤ (2 * s2 (m * 2) fun I J => ‖(sec x) (C.ag g I J)‖ ^ 2) + (s2 (m * 2) fun I J => ‖(sec x) (C.ag g I J)‖ * h (min I J)) ^ 2 + 4 * ∑ I ∈ range (m * 2), (∑ J ∈ range (m * 2), ‖(sec x) (C.ag g I J)‖ * h J) ^ 2
  refine le_trans (le_of_eq ?_) (this.trans ?_)
  --> ⊢ … = ‖∑ I ∈ range (m * 2), ∑ J ∈ range (m * 2), (C.a (spn σ (J % 2)) (J / 2)) ((C.a (spn σ (I % 2)) (I / 2)) ((1 / 2) • (u I J - u J I)))‖ ^ 2
  · congr 2
    --> ⊢ C.tau m g σ x - ∑ i ∈ range m, ↑(C.tl (C.sg m g i)) x • (C.a σ i) C.Ψ = ∑ I ∈ range (m * 2), ∑ J ∈ range (m * 2), (C.a (spn σ (J % 2)) (J / 2)) ((C.a (spn σ (I % 2)) (I / 2)) ((1 / 2) • (u I J - u J I)))
    trans ∑ I ∈ range (m * 2), ∑ J ∈ range (m * 2), C.a (spn σ (J % 2)) (J / 2) (C.a (spn σ (I % 2)) (I / 2) (u I J))
    --> ⊢ … = ∑ I ∈ range (m * 2), ∑ J ∈ range (m * 2), (C.a (spn σ (J % 2)) (J / 2)) ((C.a (spn σ (I % 2)) (I / 2)) (u I J))
    · have e := fun i α => sum_dm m 2 fun j β => C.a (spn σ β) j (C.a (spn σ α) i ((α : ℝ) • C.P.c (spn σ β) (t i j) C.Ψ))
      --> e : ∀ (i α : ℕ), ∑ k ∈ range (m * 2), (C.a (spn σ (k % 2)) (k / 2)) ((C.a (spn σ α) i) (↑α • ((C.P.c (spn σ (k % 2))) (t i (k / 2))) C.Ψ)) = ∑ i_1 ∈ range m, ∑ j ∈ range 2, (C.a (spn σ j) i_1) ((C.a (spn σ α) i) (↑α • ((C.P.c (spn σ j)) (t i i_1)) C.Ψ))
      simp only [u, e]
      --> ⊢ … = ∑ x ∈ range (m * 2), ∑ i ∈ range m, ∑ j ∈ range 2, (C.a (spn σ j) i) ((C.a (spn σ (x % 2)) (x / 2)) (↑(x % 2) • ((C.P.c (spn σ j)) (t (x / 2) i)) C.Ψ))
      rw [sum_dm m 2 fun i α => ∑ j ∈ range m, ∑ β ∈ range 2, C.a (spn σ β) j (C.a (spn σ α) i ((α : ℝ) • C.P.c (spn σ β) (t i j) C.Ψ)),
        tau, sum_comm]
      --> ⊢ ∑ y ∈ range m, ∑ x_1, ∑ j ∈ range m, ((C.P.c x_1) (C.db ((sec x) (C.tl2 (g y j))))) ((C.a x_1 j) ((C.a σ y) C.Ψ)) - … = ∑ i ∈ range m, ∑ j ∈ range 2, ∑ j_1 ∈ range m, ∑ β ∈ range 2, (C.a (spn σ β) j_1) ((C.a (spn σ j) i) (↑j • ((C.P.c (spn σ β)) (t i j_1)) C.Ψ))
      have k : ∀ i j, ∀ b ∈ range m, inner ℝ (C.φ b) (t i j) = 2 * C.tlL (con (C.φ b) (g i j)) x := fun i j b h => by
        --> hb : ∀ (I J : ℕ), 0 < b✝ I J;  hh : ∀ (I : ℕ), h✝ I = ‖(C.c (spn σ (I % 2)) (I / 2)) C.Ψ‖
        --> this : … ≤ … + (s2 (m * 2) fun I J => ‖(sec x) (C.ag g I J)‖ * h✝ (min I J)) ^ 2 + 4 * ∑ I ∈ range (m * 2), (∑ J ∈ range (m * 2), ‖(sec x) (C.ag g I J)‖ * h✝ J) ^ 2
        --> i j b : ℕ;  h : b ∈ range m  ⊢ inner ℝ (C.φ b) (t i j) = 2 * ↑(C.tlL (con (C.φ b) (g i j))) x
        have h : b < C.n := (mem_range.1 h).trans_le hm
        rw [← tl_eq, ← C.con_tl2 h]; simp only [t, db, inner_add_right, C.proj h, con_apply]; /-> ⊢ inner ℝ (C.φ b) ((sec x) (C.tl2 (g i j))) + inner ℝ (C.φ b) ((sec x) (C.tl2 (g i j))) = 2 * inner ℝ (C.φ b) ((sec x) (C.tl2 (g i j))) -/ ring
      simp only [sum_comm (s := univ), sum_comm (s := range 2) (t := range m), sg, tl_eq, map_sum, RS.sum_apply, sum_smul, map_sub, RS.sub_apply, sub_smul, sum_sub_distrib]
      rw [sum_comm (f := fun i j => C.tlL ((2 : ℝ) • con (C.φ j) (g j i)) x • C.a σ i C.Ψ)]
      simp only [← sum_sub_distrib]
      --> ⊢ ∑ x_1 ∈ range m, ∑ x_2 ∈ range m, (∑ x_3, ((C.P.c x_3) (C.db ((sec x) (C.tl2 (g x_1 x_2))))) ((C.a x_3 x_2) ((C.a σ x_1) C.Ψ)) - (↑(C.tlL (4 • con (C.φ x_2) (g x_1 x_2))) x • (C.a σ x_1) C.Ψ - ↑(C.tlL (2 • con (C.φ x_1) (g x_1 x_2))) x • (C.a σ x_2) C.Ψ)) = ∑ x ∈ range m, ∑ y ∈ range m, ∑ x_1 ∈ range 2, ∑ β ∈ range 2, (C.a (spn σ β) y) ((C.a (spn σ x_1) x) (↑x_1 • ((C.P.c (spn σ β)) (t x y)) C.Ψ))
      refine sum_congr rfl fun i hi => sum_congr rfl fun j hj => ?_
      --> i : ℕ;  hi : i ∈ range m;  j : ℕ;  hj : j ∈ range m
      --> ⊢ ∑ x_1, ((C.P.c x_1) (C.db ((sec x) (C.tl2 (g i j))))) ((C.a x_1 j) ((C.a σ i) C.Ψ)) - (↑(C.tlL (4 • con (C.φ j) (g i j))) x • (C.a σ i) C.Ψ - ↑(C.tlL (2 • con (C.φ i) (g i j))) x • (C.a σ j) C.Ψ) = ∑ x ∈ range 2, ∑ β ∈ range 2, (C.a (spn σ β) j) ((C.a (spn σ x) i) (↑x • ((C.P.c (spn σ β)) (t i j)) C.Ψ))
      change ∑ τ, C.P.c τ (t i j) _ - _ = _
      --> ⊢ ∑ τ, ((C.P.c τ) (t i j)) ((C.a τ j) ((C.a σ i) C.Ψ)) - … = …
      fin_cases σ <;> simp [sum_range_succ, spn, Ph.ac, k _ _ _ hi, k _ _ _ hj] <;> module
    --> ⊢ ∑ I ∈ range (m * 2), ∑ J ∈ range (m * 2), (C.a (spn σ (J % 2)) (J / 2)) ((C.a (spn σ (I % 2)) (I / 2)) (u I J)) = …
    · simp only [map_smul, map_sub, ← smul_sum, sum_sub_distrib]
      --> ⊢ … = (1 / 2) • (∑ x ∈ range (m * 2), ∑ x_1 ∈ range (m * 2), (C.a (spn σ (x_1 % 2)) (x_1 / 2)) ((C.a (spn σ (x % 2)) (x / 2)) (u x x_1)) - ∑ x ∈ range (m * 2), ∑ x_1 ∈ range (m * 2), (C.a (spn σ (x_1 % 2)) (x_1 / 2)) ((C.a (spn σ (x % 2)) (x / 2)) (u x_1 x)))
      rw [sum_comm (f := fun I J => C.a _ _ (C.a _ _ (u J I)))]
      --> ⊢ … = (1 / 2) • (… - ∑ y ∈ range (m * 2), ∑ x ∈ range (m * 2), (C.a (spn σ (y % 2)) (y / 2)) ((C.a (spn σ (x % 2)) (x / 2)) (u y x)))
      simp only [fun I J => C.P.aa (spn σ (I % 2)) (C.φ (I / 2)) (spn σ (J % 2)) (C.φ (J / 2)) (u I J), sum_neg_distrib]; /-> ⊢ … = (1 / 2) • (… - -∑ x ∈ range (m * 2), ∑ x_1 ∈ range (m * 2), ((C.P.a (spn σ (x_1 % 2))) (C.φ (x_1 / 2))) (((C.P.a (spn σ (x % 2))) (C.φ (x / 2))) (u x x_1))) -/ module
  --> ⊢ (2 * s2 (m * 2) fun I J => ‖(sec x) (C.ag g I J)‖ ^ 2) + (s2 (m * 2) fun I J => ‖(sec x) (C.ag g I J)‖ * h (min I J)) ^ 2 + 4 * ∑ I ∈ range (m * 2), (∑ J ∈ range (m * 2), ‖(sec x) (C.ag g I J)‖ * h J) ^ 2 ≤ …
  · have a := wcs (range (m * 2) ×ˢ range (m * 2)) (fun p => ‖sec x (C.ag g p.1 p.2)‖) (fun p => h (min p.1 p.2)) (fun p => b p.1 p.2) fun _ _ => hb _ _
    --> a : (∑ i ∈ range (m * 2) ×ˢ range (m * 2), ‖(sec x) (C.ag g i.1 i.2)‖ * h (min i.1 i.2)) ^ 2 ≤ (∑ i ∈ range (m * 2) ×ˢ range (m * 2), ‖(sec x) (C.ag g i.1 i.2)‖ ^ 2 / b i.1 i.2) * ∑ i ∈ range (m * 2) ×ˢ range (m * 2), b i.1 i.2 * h (min i.1 i.2) ^ 2
    have c := sum_le_sum fun I (_ : I ∈ range (m * 2)) => wcs (range (m * 2)) (fun J => ‖sec x (C.ag g I J)‖) h (fun J => b I J / η J) fun _ _ => div_pos (hb _ _) (hη _)
    --> c : ∑ i ∈ range (m * 2), (∑ i_1 ∈ range (m * 2), ‖(sec x) (C.ag g i i_1)‖ * h i_1) ^ 2 ≤ ∑ i ∈ range (m * 2), (∑ i_1 ∈ range (m * 2), ‖(sec x) (C.ag g i i_1)‖ ^ 2 / (b i i_1 / η i_1)) * ∑ i_1 ∈ range (m * 2), b i i_1 / η i_1 * h i_1 ^ 2
    simp only [sum_product] at a
    --> a : (∑ x_1 ∈ range (m * 2), ∑ x_2 ∈ range (m * 2), ‖(sec x) (C.ag g x_1 x_2)‖ * h (min x_1 x_2)) ^ 2 ≤ (∑ x_1 ∈ range (m * 2), ∑ x_2 ∈ range (m * 2), ‖(sec x) (C.ag g x_1 x_2)‖ ^ 2 / b x_1 x_2) * ∑ x ∈ range (m * 2), ∑ x_1 ∈ range (m * 2), b x x_1 * h (min x x_1) ^ 2
    simp only [s2]; grw [a, c]
    generalize ∑ K ∈ range (m * 2), ∑ L ∈ range (m * 2), b K L * h (min K L) ^ 2 = B
    --> B : ℝ  ⊢ (long)
    rw [mul_sum, mul_sum, sum_mul, ← sum_add_distrib, ← sum_add_distrib]
    refine sum_le_sum fun I _ => ?_
    --> I : ℕ;  x✝ : I ∈ range (m * 2)
    --> ⊢ 2 * ∑ x_1 ∈ range (m * 2), ‖(sec x) (C.ag g I x_1)‖ ^ 2 + (∑ x_1 ∈ range (m * 2), ‖(sec x) (C.ag g I x_1)‖ ^ 2 / b I x_1) * B + 4 * ((∑ i ∈ range (m * 2), ‖(sec x) (C.ag g I i)‖ ^ 2 / (b I i / η i)) * ∑ i ∈ range (m * 2), b I i / η i * h i ^ 2) ≤ ∑ x_1 ∈ range (m * 2), (2 + B / b I x_1 + … / (b I x_1 / η x_1)) * ‖(sec x) (C.ag g I x_1)‖ ^ 2
    generalize ∑ K ∈ range (m * 2), b I K / η K * h K ^ 2 = B'
    --> B' : ℝ
    --> ⊢ … + 4 * (… * B') ≤ ∑ x_1 ∈ range (m * 2), (2 + B / b I x_1 + 4 * B' / (b I x_1 / η x_1)) * ‖(sec x) (C.ag g I x_1)‖ ^ 2
    simp only [mul_sum, sum_mul, ← sum_add_distrib]
    --> ⊢ ∑ x_1 ∈ range (m * 2), (2 * ‖(sec x) (C.ag g I x_1)‖ ^ 2 + … * B + 4 * (‖(sec x) (C.ag g I x_1)‖ ^ 2 / (b I x_1 / η x_1) * B')) ≤ …
    exact sum_le_sum fun J _ => le_of_eq (by ring)
def Res (Λ : Space → ℝ) : ℝ := ∑ σ, ∫ x, Λ x * ‖C.pq σ x‖ ^ 2
lemma sum_lt {M : Type*} [AddCommMonoid M] {m n : ℕ} (h : m ≤ n) (f : ℕ → M) : ∑ i ∈ range n, (if i < m then f i else 0) = ∑ i ∈ range m, f i := by
  rw [← sum_filter]; congr 1; ext; simp; omega
lemma tails {m} (hm : m ≤ C.n) (g) (p : ℕ → R1) {Λ ω : Space → ℝ} (bΛ : Bd Λ) (bω : Bd ω) (pω : ∀ x, 0 < ω x) (inv : ∀ x, Λ x * ω x = 1)
    (b : ℕ → ℕ → ℝ) (η : ℕ → ℝ) (hb : ∀ I J, 0 < b I J) (hη : ∀ I, 0 < η I) {ε : ℝ} (he : 0 < ε) (sb : ℕ → ℝ)
    (h1 : ∀ I < m * 2, ∀ J < m * 2, ∫ q : S2, ω q.1 * (C.ag g I J q * C.ag g I J q) ≤ b I J ^ 2)
    (h2 : ∀ i < C.n, ∫ x, ω x * C.tl (p i + if i < m then C.sg m g i else 0) x ^ 2 ≤ sb i) :
    s2 C.n (fun a b => inner ℝ (C.φ a) (p b) * C.g a b) - C.Res Λ - (1 + ε) * s2 (m * 2) (fun I J => b I J ^ 2) -
      (1 + ε) / 4 * ∑ K ∈ range (m * 2), kap (m * 2) b η K * (2 - C.g (K / 2) (K / 2)) - (1 + 1 / ε) / 2 * ∑ i ∈ range C.n, sb i ≤
    ∑ b ∈ range C.n, C.gm (p b) (C.φ b) + ∑ σ, ∫ x, inner ℝ (C.pq σ x) (C.tau m g σ x) := by
  have key : ∀ σ, 0 ≤ ∑ b ∈ range C.n, (∫ x, inner ℝ (C.pq σ x) (C.tl (p b) x • C.a σ b C.Ψ)) + (∫ x, inner ℝ (C.pq σ x) (C.tau m g σ x)) +
      (∫ x, Λ x * ‖C.pq σ x‖ ^ 2) + (1 + ε) / 4 * (2 * s2 (m * 2) (fun I J => b I J ^ 2) +
      ∑ K ∈ range (m * 2), kap (m * 2) b η K * ‖C.c (spn σ (K % 2)) (K / 2) C.Ψ‖ ^ 2) + (1 + 1 / ε) / 4 * ∑ i ∈ range C.n, sb i := fun σ => by
    --> σ : Fin 2
    --> ⊢ 0 ≤ (((∑ b ∈ range C.n, ∫ (x : Space), inner ℝ (C.pq σ x) (↑(C.tl (p b)) x • (C.a σ b) C.Ψ)) + …) + ∫ (x : Space), Λ x * ‖C.pq σ x‖ ^ 2) + (1 + ε) / 4 * ((2 * s2 (m * 2) fun I J => b I J ^ 2) + ∑ K ∈ range (m * 2), kap (m * 2) b η K * ‖(C.c (spn σ (K % 2)) (K / 2)) C.Ψ‖ ^ 2) + (1 + 1 / ε) / 4 * ∑ i ∈ range C.n, sb i
    obtain ⟨h, hh⟩ : ∃ h : ℕ → ℝ, ∀ I, h I = ‖C.c (spn σ (I % 2)) (I / 2) C.Ψ‖ := ⟨_, fun _ => rfl⟩
    let k := fun I J => 2 + s2 (m * 2) (fun K L => b K L * h (min K L) ^ 2) / b I J + 4 * (∑ K ∈ range (m * 2), b I K / η K * h K ^ 2) / (b I J / η J)
    let s := fun i => C.tl (p i + if i < m then C.sg m g i else 0)
    have i1 := fun b (_ : b ∈ range C.n) => ((C.pq_vd σ).dr (VD.rs (C.tl (p b)) (C.a σ b C.Ψ))).int
    --> i1 : ∀ b ∈ range C.n, Integrable (fun x => inner ℝ (C.pq σ x) (↑(C.tl (p b)) x • (C.a σ b) C.Ψ)) volume
    have i2 := C.tau_int m g σ
    --> i2 : Integrable (fun x => inner ℝ (C.pq σ x) (C.tau m g σ x)) volume
    have i3 := bΛ.imul (C.pq_vd σ).dr2.int
    --> i3 : Integrable (fun x => Λ x * ‖C.pq σ x‖ ^ 2) volume
    have i4 : ∀ u : R2, (Integrable fun x => ω x * ‖sec x u‖ ^ 2) ∧ ∫ x, ω x * ‖sec x u‖ ^ 2 = ∫ q : S2, ω q.1 * (u q * u q) := fun u => by
      --> u : R2
      --> ⊢ Integrable (fun x => ω x * ‖(sec x) u‖ ^ 2) volume ∧ ∫ (x : Space), ω x * ‖(sec x) u‖ ^ 2 = ∫ (q : S2), ω q.1 * (↑u q * ↑u q)
      have := (bω.comp measurable_fst).imul (RS.int u u)
      --> this : Integrable (fun x => ω x.1 * (↑u x * ↑u x)) volume
      simp only [← real_inner_self_eq_norm_sq, RS.inner_def, ← integral_const_mul]
      --> ⊢ Integrable (fun x => ∫ (a : Space), ω x * (↑((sec x) u) a * ↑((sec x) u) a)) volume ∧ ∫ (x : Space) (a : Space), ω x * (↑((sec x) u) a * ↑((sec x) u) a) = ∫ (q : S2), ω q.1 * (↑u q * ↑u q)
      exact ⟨Integrable.integral_prod_left this, (integral_prod _ this).symm⟩
    have i4' := fun I (_ : I ∈ range (m * 2)) => integrable_finset_sum (range (m * 2)) fun J _ => (i4 (C.ag g I J)).1.const_mul (k I J)
    --> i4' : ∀ I ∈ range (m * 2), Integrable (fun a => ∑ i ∈ range (m * 2), k I i * (ω a * ‖(sec a) (C.ag g I i)‖ ^ 2)) volume
    have i5 : ∀ i ∈ range C.n, Integrable fun x => ω x * s i x ^ 2 := fun i _ => by simpa only [sq] using bω.imul (RS.int _ _)
    have ad : ∀ {f g : Space → ℝ} {a b : ℝ}, (Integrable f ∧ ∫ x, f x ≤ a) → (Integrable g ∧ ∫ x, g x ≤ b) →
        Integrable (fun x => f x + g x) ∧ ∫ x, f x + g x ≤ a + b := fun a b => ⟨a.1.add b.1, (integral_add a.1 b.1).trans_le (add_le_add a.2 b.2)⟩
    have ml : ∀ {f : Space → ℝ} {a c : ℝ}, 0 ≤ c → Integrable f → ∫ x, f x ≤ a → Integrable (fun x => c * f x) ∧ ∫ x, c * f x ≤ c * a :=
      fun c a b => ⟨a.const_mul _, by rw [integral_const_mul]; /-> hb : ∀ (I J : ℕ), 0 < b✝ I J;  h1 : ∀ I < m * 2, ∀ J < m * 2, ∫ (q : S2), ω q.1 * (↑(C.ag g I J) q * ↑(C.ag g I J) q) ≤ b✝ I J ^ 2;  c : 0 ≤ c✝;  a : Integrable f✝ volume;  b : ∫ (x : Space), f✝ x ≤ a✝  ⊢ c✝ * ∫ (a : Space), f✝ a ≤ c✝ * a✝ -/ gcongr⟩
    refine le_trans (integral_nonneg fun x => ?_) (ad (ad (ad (ad ⟨integrable_finset_sum _ i1, (integral_finset_sum _ i1).le⟩ ⟨i2, le_rfl⟩) ⟨i3, le_rfl⟩)
      (ml (by positivity) (integrable_finset_sum _ i4') ?_)) (ml (by positivity) (integrable_finset_sum _ i5)
      ((integral_finset_sum _ i5).trans_le (sum_le_sum fun i hi => h2 i (mem_range.1 hi))))).2
    --> x : Space
    --> ⊢ 0 x ≤ ∑ i ∈ range C.n, inner ℝ (C.pq σ x) (↑(C.tl (p i)) x • (C.a σ i) C.Ψ) + inner ℝ (C.pq σ x) (C.tau m g σ x) + Λ x * ‖C.pq σ x‖ ^ 2 + (1 + ε) / 4 * ∑ i ∈ range (m * 2), ∑ i_1 ∈ range (m * 2), k i i_1 * (ω x * ‖(sec x) (C.ag g i i_1)‖ ^ 2) + (1 + 1 / ε) / 4 * ∑ i ∈ range C.n, ω x * ↑(s i) x ^ 2
    · have a := C.tau_le hm g σ x b η hb hη h hh
      --> a : ‖C.tau m g σ x - ∑ i ∈ range m, ↑(C.tl (C.sg m g i)) x • (C.a σ i) C.Ψ‖ ^ 2 ≤ s2 (m * 2) fun I J => (2 + (s2 (m * 2) fun K L => b K L * h (min K L) ^ 2) / b I J + (4 * ∑ K ∈ range (m * 2), b I K / η K * h K ^ 2) / (b I J / η J)) * ‖(sec x) (C.ag g I J)‖ ^ 2
      have c : ‖∑ i ∈ range C.n, s i x • C.a σ i C.Ψ‖ ^ 2 ≤ ∑ i ∈ range C.n, s i x ^ 2 := by
        rw [← C.nproj]; gcongr; /-> ⊢ ‖∑ i ∈ range C.n, ↑(s i) x • (C.a σ i) C.Ψ‖ ≤ ‖∑ b ∈ range C.n, ↑(s b) x • C.φ b‖ -/ simpa [C.nm] using C.P.a_le σ (∑ i ∈ range C.n, s i x • C.φ i) C.Ψ
      have e : ∑ b ∈ range C.n, C.tl (p b) x • C.a σ b C.Ψ + C.tau m g σ x =
          (C.tau m g σ x - ∑ i ∈ range m, C.tl (C.sg m g i) x • C.a σ i C.Ψ) + ∑ i ∈ range C.n, s i x • C.a σ i C.Ψ := by
        rw [← sum_lt hm, sub_add_eq_add_sub, add_sub_assoc, add_comm, ← sum_sub_distrib]; congr! 2
        --> a✝ : x✝ ∈ range C.n
        --> ⊢ ↑(C.tl (p x✝)) x • (C.a σ x✝) C.Ψ = ↑(s x✝) x • (C.a σ x✝) C.Ψ - if x✝ < m then ↑(C.tl (C.sg m g x✝)) x • (C.a σ x✝) C.Ψ else 0
        simp only [s, tl_eq]; /-> ⊢ ↑(C.tlL (p x✝)) x • (C.a σ x✝) C.Ψ = ↑(C.tlL (p x✝ + if x✝ < m then C.sg m g x✝ else 0)) x • (C.a σ x✝) C.Ψ - if x✝ < m then ↑(C.tlL (C.sg m g x✝)) x • (C.a σ x✝) C.Ψ else 0 -/ split_ifs <;> simp [add_smul]
      simp only [Pi.zero_apply, ← inner_sum, ← inner_add_right, mul_left_comm _ (ω x), ← mul_sum, e]
      --> ⊢ 0 ≤ inner ℝ (C.pq σ x) (C.tau m g σ x - ∑ i ∈ range m, ↑(C.tl (C.sg m g i)) x • (C.a σ i) C.Ψ + ∑ i ∈ range C.n, ↑(s i) x • (C.a σ i) C.Ψ) + Λ x * ‖C.pq σ x‖ ^ 2 + ω x * ((1 + ε) / 4 * ∑ i ∈ range (m * 2), ∑ i_1 ∈ range (m * 2), k i i_1 * ‖(sec x) (C.ag g i i_1)‖ ^ 2) + ω x * ((1 + 1 / ε) / 4 * ∑ i ∈ range C.n, ↑(s i) x ^ 2)
      change _ ≤ ∑ I ∈ range (m * 2), ∑ J ∈ range (m * 2), k I J * _ at a
      --> a : … ≤ ∑ I ∈ range (m * 2), ∑ J ∈ range (m * 2), k I J * ‖(sec x) (C.ag g I J)‖ ^ 2
      have w := pω x
      --> w : 0 < ω x
      grw [← a, ← c]
      --> ⊢ 0 ≤ … + ω x * ((1 + ε) / 4 * ‖C.tau m g σ x - ∑ i ∈ range m, ↑(C.tl (C.sg m g i)) x • (C.a σ i) C.Ψ‖ ^ 2) + ω x * ((1 + 1 / ε) / 4 * ‖∑ i ∈ range C.n, ↑(s i) x • (C.a σ i) C.Ψ‖ ^ 2)
      generalize C.tau m g σ x - _ = u; generalize ∑ i ∈ range C.n, s i x • C.a σ i C.Ψ = v
      --> u v : FS
      --> ⊢ 0 ≤ inner ℝ (C.pq σ x) (u + v) + Λ x * ‖C.pq σ x‖ ^ 2 + ω x * ((1 + ε) / 4 * ‖u‖ ^ 2) + ω x * ((1 + 1 / ε) / 4 * ‖v‖ ^ 2)
      have n1 := sq_nonneg ‖C.pq σ x + (ω x / 2) • (u + v)‖
      --> n1 : 0 ≤ ‖C.pq σ x + (ω x / 2) • (u + v)‖ ^ 2
      have n2 := sq_nonneg ‖ε • u - v‖
      --> n2 : 0 ≤ ‖ε • u - v‖ ^ 2
      simp only [norm_add_sq_real, norm_sub_sq_real, norm_smul, mul_pow, Real.norm_eq_abs, sq_abs, real_inner_smul_left, real_inner_smul_right] at n1 n2
      --> n1 : 0 ≤ ‖C.pq σ x‖ ^ 2 + 2 * (ω x / 2 * inner ℝ (C.pq σ x) (u + v)) + (ω x / 2) ^ 2 * (‖u‖ ^ 2 + 2 * inner ℝ u v + ‖v‖ ^ 2)
      --> n2 : 0 ≤ ε ^ 2 * ‖u‖ ^ 2 - 2 * (ε * inner ℝ u v) + ‖v‖ ^ 2
      rw [eq_inv_of_mul_eq_one_left (inv x)]
      --> ⊢ 0 ≤ inner ℝ (C.pq σ x) (u + v) + (ω x)⁻¹ * ‖C.pq σ x‖ ^ 2 + ω x * ((1 + ε) / 4 * ‖u‖ ^ 2) + ω x * ((1 + 1 / ε) / 4 * ‖v‖ ^ 2)
      refine (add_nonneg (div_nonneg n1 w.le) (mul_nonneg (show 0 ≤ ω x / (4 * ε) by positivity) n2)).trans_eq ?_
      --> ⊢ (‖C.pq σ x‖ ^ 2 + 2 * (ω x / 2 * inner ℝ (C.pq σ x) (u + v)) + (ω x / 2) ^ 2 * (‖u‖ ^ 2 + 2 * inner ℝ u v + ‖v‖ ^ 2)) / ω x + ω x / (4 * ε) * (ε ^ 2 * ‖u‖ ^ 2 - 2 * (ε * inner ℝ u v) + ‖v‖ ^ 2) = …
      field_simp; /-> ⊢ (2 ^ 2 * (‖C.pq σ x‖ ^ 2 + ω x * inner ℝ (C.pq σ x) (u + v)) + ω x ^ 2 * …) * 4 * ε + 2 ^ 2 * ω x ^ 2 * (ε * (‖u‖ ^ 2 * ε - 2 * inner ℝ u v) + ‖v‖ ^ 2) = 2 ^ 2 * (ε * (4 * (ω x * inner ℝ (C.pq σ x) (u + v) + ‖C.pq σ x‖ ^ 2) + ω x ^ 2 * ‖u‖ ^ 2 * (1 + ε)) + ω x ^ 2 * ‖v‖ ^ 2 * (ε + 1)) -/ ring
    --> ⊢ ∫ (x : Space), ∑ i ∈ range (m * 2), ∑ i_1 ∈ range (m * 2), k i i_1 * (ω x * ‖(sec x) (C.ag g i i_1)‖ ^ 2) ≤ … + …
    · rw [integral_finset_sum _ i4']
      --> ⊢ ∑ i ∈ range (m * 2), ∫ (a : Space), ∑ i_1 ∈ range (m * 2), k i i_1 * (ω a * ‖(sec a) (C.ag g i i_1)‖ ^ 2) ∂volume ≤ …
      simp only [integral_finset_sum _ fun J _ => (i4 _).1.const_mul _, integral_const_mul, (i4 _).2, ← hh]
      --> ⊢ ∑ x ∈ range (m * 2), ∑ x_1 ∈ range (m * 2), k x x_1 * ∫ (q : S2), ω q.1 * (↑(C.ag g x x_1) q * ↑(C.ag g x x_1) q) ≤ … + ∑ x ∈ range (m * 2), kap (m * 2) b η x * h x ^ 2
      refine (sum_le_sum fun I a => sum_le_sum fun J c => mul_le_mul_of_nonneg_left (h1 I (mem_range.1 a) J (mem_range.1 c)) ?_).trans_eq ?_
      --> I : ℕ;  a : I ∈ range (m * 2);  J : ℕ;  c : J ∈ range (m * 2)  ⊢ 0 ≤ k I J
      · refine add_nonneg (add_nonneg two_pos.le (div_nonneg (sum_nonneg fun _ _ => sum_nonneg fun _ _ => mul_nonneg (hb _ _).le (sq_nonneg _)) (hb _ _).le))
          (div_nonneg (mul_nonneg four_pos.le (sum_nonneg fun _ _ => mul_nonneg (div_pos (hb _ _) (hη _)).le (sq_nonneg _))) (div_pos (hb _ _) (hη _)).le)
      --> ⊢ ∑ i ∈ range (m * 2), ∑ i_1 ∈ range (m * 2), k i i_1 * b i i_1 ^ 2 = …
      have e : ∀ I J, k I J * b I J ^ 2 = 2 * b I J ^ 2 + (b I J * s2 (m * 2) (fun K L => b K L * h (min K L) ^ 2) +
          b I J * η J * (4 * ∑ K ∈ range (m * 2), b I K / η K * h K ^ 2)) := fun I J => by
        --> I J : ℕ
        --> ⊢ k I J * b I J ^ 2 = 2 * b I J ^ 2 + ((b I J * s2 (m * 2) fun K L => b K L * h (min K L) ^ 2) + b I J * η J * (4 * ∑ K ∈ range (m * 2), b I K / η K * h K ^ 2))
        have := hb I J; have := hη J; simp only [k]; generalize ∑ K ∈ range (m * 2), b I K / η K * h K ^ 2 = z; field_simp; /-> this✝ : 0 < b I J;  this : 0 < η J;  z : ℝ  ⊢ (2 * b I J + …) + 4 * z * η J = 2 * b I J + ((s2 (m * 2) fun K L => b K L * h (min K L) ^ 2) + 4 * z * η J) -/ ring
      have e2 : s2 (m * 2) (fun K L => b K L * h (min K L) ^ 2) = s2 (m * 2) fun I K => ((if K ≤ I then b K I else 0) + (if I ≤ K then 0 else b I K)) * h K ^ 2 := by
        simp only [add_mul, ← s2_add]; rw [s2_comm _ fun I K => (if K ≤ I then b K I else 0) * h K ^ 2, s2_add]
        --> ⊢ … = s2 (m * 2) fun p q => (if p ≤ q then b p q else 0) * h p ^ 2 + (if p ≤ q then 0 else b p q) * h q ^ 2
        exact s2_congr fun I _ K _ => by rw [min_def]; /-> I : ℕ;  x✝¹ : I < m * 2;  K : ℕ;  x✝ : K < m * 2  ⊢ b I K * h (if I ≤ K then I else K) ^ 2 = (if I ≤ K then b I K else 0) * h I ^ 2 + (if I ≤ K then 0 else b I K) * h K ^ 2 -/ split_ifs <;> simp
      simp only [e, sum_add_distrib, ← mul_sum, ← sum_mul]; congr 1
      --> ⊢ ((∑ i ∈ range (m * 2), ∑ i_1 ∈ range (m * 2), b i i_1) * s2 (m * 2) fun K L => b K L * h (min K L) ^ 2) + ∑ x ∈ range (m * 2), (∑ i ∈ range (m * 2), b x i * η i) * (4 * ∑ K ∈ range (m * 2), b x K / η K * h K ^ 2) = …
      change s2 _ b * _ + _ = _
      --> ⊢ (s2 (m * 2) b * …) + … = …
      simp only [kap, e2]; generalize s2 _ b = B
      --> B : ℝ
      --> ⊢ (B * s2 (m * 2) fun I K => ((if K ≤ I then b K I else 0) + if I ≤ K then 0 else b I K) * h K ^ 2) + … = ∑ x ∈ range (m * 2), (∑ I ∈ range (m * 2), (B * ((if x ≤ I then b x I else 0) + if I ≤ x then 0 else b I x) + (4 * ∑ L ∈ range (m * 2), b I L * η L) * b I x / η x)) * h x ^ 2
      conv_rhs => simp only [sum_mul]; rw [sum_comm]
      --> ⊢ … = ∑ y ∈ range (m * 2), ∑ x ∈ range (m * 2), (B * ((if x ≤ y then b x y else 0) + if y ≤ x then 0 else b y x) + (4 * ∑ L ∈ range (m * 2), b y L * η L) * b y x / η x) * h x ^ 2
      rw [s2, mul_sum, ← sum_add_distrib]; refine sum_congr rfl fun I _ => ?_
      --> I : ℕ;  x✝ : I ∈ range (m * 2)
      --> ⊢ B * ∑ q ∈ range (m * 2), ((if q ≤ I then b q I else 0) + if I ≤ q then 0 else b I q) * h q ^ 2 + (∑ i ∈ range (m * 2), b I i * η i) * (4 * ∑ K ∈ range (m * 2), b I K / η K * h K ^ 2) = ∑ x ∈ range (m * 2), (B * ((if x ≤ I then b x I else 0) + if I ≤ x then 0 else b I x) + (4 * ∑ L ∈ range (m * 2), b I L * η L) * b I x / η x) * h x ^ 2
      generalize ∑ L ∈ range (m * 2), b I L * η L = B'
      --> B' : ℝ  ⊢ … + B' * … = ∑ x ∈ range (m * 2), (… + 4 * B' * b I x / η x) * h x ^ 2
      simp only [mul_sum, ← sum_add_distrib]; /-> ⊢ ∑ x ∈ range (m * 2), (B * (… * h x ^ 2) + B' * (4 * (b I x / η x * h x ^ 2))) = ∑ x ∈ range (m * 2), (B * ((if x ≤ I then b x I else 0) + if I ≤ x then 0 else b I x) + 4 * B' * b I x / η x) * h x ^ 2 -/ exact sum_congr rfl fun _ _ => by ring
  have e : ∀ K ∈ range (m * 2), kap (m * 2) b η K * (2 - C.g (K / 2) (K / 2)) =
      kap (m * 2) b η K * ‖C.c (spn 0 (K % 2)) (K / 2) C.Ψ‖ ^ 2 + kap (m * 2) b η K * ‖C.c (spn 1 (K % 2)) (K / 2) C.Ψ‖ ^ 2 := fun K h => by
    --> K : ℕ;  h : K ∈ range (m * 2)
    --> ⊢ … = kap (m * 2) b η K * ‖(C.c (spn 0 (K % 2)) (K / 2)) C.Ψ‖ ^ 2 + kap (m * 2) b η K * ‖(C.c (spn 1 (K % 2)) (K / 2)) C.Ψ‖ ^ 2
    have n := fun σ => C.P.nrm σ (C.φ (K / 2)) C.Ψ
    --> n : ∀ (σ : Fin 2), ‖((C.P.c σ) (C.φ (K / 2))) C.Ψ‖ ^ 2 + ‖((C.P.a σ) (C.φ (K / 2))) C.Ψ‖ ^ 2 = (‖C.φ (K / 2)‖ * ‖C.Ψ‖) ^ 2
    rw [C.nφ (by simp at h; omega), C.nm] at n
    --> n : ∀ (σ : Fin 2), ‖((C.P.c σ) (C.φ (K / 2))) C.Ψ‖ ^ 2 + ‖((C.P.a σ) (C.φ (K / 2))) C.Ψ‖ ^ 2 = (1 * 1) ^ 2
    rw [← mul_add]; congr 1; unfold spn; /-> ⊢ 2 - C.g (K / 2) (K / 2) = ‖(C.c (if K % 2 = 1 then 0 else 0 + 1) (K / 2)) C.Ψ‖ ^ 2 + ‖(C.c (if K % 2 = 1 then 1 else 1 + 1) (K / 2)) C.Ψ‖ ^ 2 -/ split_ifs <;> simp [Ctx.g, gm] <;> linarith [n 0, n 1]
  rw [sum_congr rfl e, s2_comm]
  --> ⊢ ((s2 C.n fun p_1 q => inner ℝ (C.φ q) (p p_1) * C.g q p_1) - C.Res Λ - …) - (1 + ε) / 4 * ∑ x ∈ range (m * 2), (kap (m * 2) b η x * ‖(C.c (spn 0 (x % 2)) (x / 2)) C.Ψ‖ ^ 2 + kap (m * 2) b η x * ‖(C.c (spn 1 (x % 2)) (x / 2)) C.Ψ‖ ^ 2) - … ≤ …
  have k0 := key 0; have k1 := key 1
  --> k0 : 0 ≤ (((∑ b ∈ range C.n, ∫ (x : Space), inner ℝ (C.pq 0 x) (↑(C.tl (p b)) x • (C.a 0 b) C.Ψ)) + ∫ (x : Space), inner ℝ (C.pq 0 x) (C.tau m g 0 x)) + ∫ (x : Space), Λ x * ‖C.pq 0 x‖ ^ 2) + (1 + ε) / 4 * ((2 * s2 (m * 2) fun I J => b I J ^ 2) + ∑ K ∈ range (m * 2), kap (m * 2) b η K * ‖(C.c (spn 0 (K % 2)) (K / 2)) C.Ψ‖ ^ 2) + (1 + 1 / ε) / 4 * ∑ i ∈ range C.n, sb i
  --> k1 : 0 ≤ (((∑ b ∈ range C.n, ∫ (x : Space), inner ℝ (C.pq 1 x) (↑(C.tl (p b)) x • (C.a 1 b) C.Ψ)) + ∫ (x : Space), inner ℝ (C.pq 1 x) (C.tau m g 1 x)) + ∫ (x : Space), Λ x * ‖C.pq 1 x‖ ^ 2) + (1 + ε) / 4 * ((2 * s2 (m * 2) fun I J => b I J ^ 2) + ∑ K ∈ range (m * 2), kap (m * 2) b η K * ‖(C.c (spn 1 (K % 2)) (K / 2)) C.Ψ‖ ^ 2) + (1 + 1 / ε) / 4 * ∑ i ∈ range C.n, sb i
  simp only [gm_tl, Fin.sum_univ_two, sum_add_distrib, s2, Res] at k0 k1 ⊢; /-> k0 : 0 ≤ … + (1 + ε) / 4 * (2 * ∑ x ∈ range (m * 2), ∑ x_1 ∈ range (m * 2), b x x_1 ^ 2 + …) + …;  k1 : 0 ≤ … + (1 + ε) / 4 * (2 * ∑ x ∈ range (m * 2), ∑ x_1 ∈ range (m * 2), b x x_1 ^ 2 + …) + …  ⊢ (long) -/ linarith

lemma sos (M1 M3 MP MQ XX cc c2 : ℕ → ℕ → ℕ → ℕ → ℝ) (z1 c1 Δ : ℕ → ℕ → ℝ) (z0 : ℝ)
    (h1 : 0 ≤ z0 + 2 * s2 C.n (fun p q => z1 p q * C.g p q) + s4 C.n fun p q r s => M1 p q r s * C.G1 p q r s)
    (h3 : 0 ≤ s4 C.n fun p q r s => M3 p q r s * C.G3 p q r s) (hP : 0 ≤ s4 C.n fun p q r s => MP p q r s * C.D p q r s)
    (hQ : 0 ≤ s4 C.n fun p q r s => MQ p q r s * C.Q p q r s)
    (e2 : ∀ p q r s, c2 p q r s = cc p q r s - (M1 r p q s + (XX r p q s - M3 r p q s) / 2) + M3 s p q r - MP p q r s - MQ p q r s) :
    s2 C.n (fun a b => Δ a b * C.g a b) - (z0 + s2 C.n (fun a b => 4 * MQ a b a b - 2 * MQ a b b a + 2 * |c1 a b - 2 * z1 a b - Δ a b -
      ∑ p ∈ range C.n, (M1 p a p b + (XX p a p b + 3 * M3 p a p b) / 2 - 2 * MQ p a p b + MQ p a b p - 2 * MQ a p b p + MQ a p p b)|) +
      s4 C.n fun p q r s => |c2 p q r s + c2 q p s r + c2 r s p q + c2 s r q p|) ≤
    s4 C.n (fun p q r s => cc p q r s * C.D p q r s) - s4 C.n (fun p q r s => XX p q r s * C.G1 p q r s) / 2 + s2 C.n fun a b => c1 a b * C.g a b := by
  let k := fun a b => ∑ p ∈ range C.n, (M1 p a p b + (XX p a p b + 3 * M3 p a p b) / 2 - 2 * MQ p a p b + MQ p a b p - 2 * MQ a p b p + MQ a p p b)
  have d : ∀ F : ℕ → ℕ → ℕ → ℕ → ℝ, s4 C.n (fun p q r s => dl p r * F p q r s) = s2 C.n fun a b => ∑ p ∈ range C.n, F p a p b := fun F => by
    --> F : ℕ → ℕ → ℕ → ℕ → ℝ
    --> ⊢ (s4 C.n fun p q r s => dl p r * F p q r s) = s2 C.n fun a b => ∑ p ∈ range C.n, F p a p b
    rw [s4_12, s4_34, s4_23]
    --> ⊢ (s4 C.n fun p q r s => dl r s * F r p s q) = s2 C.n fun a b => ∑ p ∈ range C.n, F p a p b
    exact sum_congr rfl fun _ _ => sum_congr rfl fun _ _ => sum_congr rfl fun p h => by simp only [dl, ite_mul, one_mul, zero_mul, sum_ite_eq, h, if_true]
  have d1 := d fun p q r s => (M1 p q r s + (XX p q r s + 3 * M3 p q r s) / 2 - 2 * MQ p q r s) * C.g q s + dl q s * (4 * MQ p q r s)
  --> d1 : (s4 C.n fun p q r s => dl p r * ((M1 p q r s + (XX p q r s + 3 * M3 p q r s) / 2 - 2 * MQ p q r s) * C.g q s + dl q s * (4 * MQ p q r s))) = s2 C.n fun a b => ∑ p ∈ range C.n, ((M1 p a p b + (XX p a p b + 3 * M3 p a p b) / 2 - 2 * MQ p a p b) * C.g a b + dl a b * (4 * MQ p a p b))
  have d2 := (s4_34 _ _).trans (d fun p q s r => MQ p q r s * C.g q r + dl q r * (-2 * MQ p q r s))
  --> d2 : (s4 C.n fun p q s r => dl p r * (MQ p q s r * C.g q s + dl q s * (-2 * MQ p q s r))) = s2 C.n fun a b => ∑ p ∈ range C.n, (MQ p a b p * C.g a b + dl a b * (-2 * MQ p a b p))
  have d3 := ((s4_34 _ _).trans (s4_12 _ _)).trans (d fun q p s r => -2 * MQ p q r s * C.g p r)
  --> d3 : (s4 C.n fun q p s r => dl p r * (-2 * MQ q p s r * C.g q s)) = s2 C.n fun a b => ∑ p ∈ range C.n, -2 * MQ a p b p * C.g a b
  have d4 := (s4_12 _ _).trans (d fun q p r s => MQ p q r s * C.g p s)
  --> d4 : (s4 C.n fun q p r s => dl p r * (MQ q p r s * C.g q s)) = s2 C.n fun a b => ∑ p ∈ range C.n, MQ a p p b * C.g a b
  have e : s4 C.n (fun p q r s => cc p q r s * C.D p q r s) + -1 / 2 * s4 C.n (fun p q r s => XX p q r s * C.G1 p q r s) +
      (s2 C.n (fun a b => k a b * C.g a b) + s2 C.n (fun a b => 4 * MQ a b a b - 2 * MQ a b b a)) =
      s4 C.n (fun p q r s => c2 p q r s * C.D p q r s) + s4 C.n (fun p q r s => M1 p q r s * C.G1 p q r s) + s4 C.n (fun p q r s => M3 p q r s * C.G3 p q r s) +
      s4 C.n (fun p q r s => MP p q r s * C.D p q r s) + s4 C.n (fun p q r s => MQ p q r s * C.Q p q r s) := by
    have z : s2 C.n (fun a b => 4 * MQ a b a b - 2 * MQ a b b a) = s2 C.n fun a b => dl a b * ∑ p ∈ range C.n, (4 * MQ p a p b - 2 * MQ p a b p) := by
      rw [s2_comm]; /-> ⊢ (s2 C.n fun p q => 4 * MQ q p q p - 2 * MQ q p p q) = … -/ exact sum_congr rfl fun a h => by simp only [dl, ite_mul, one_mul, zero_mul, sum_ite_eq, h, if_true]
    rw [show s2 C.n (fun a b => k a b * C.g a b) + _ = _ from Eq.trans (by
      --> ⊢ … = (((s2 C.n fun a b => ∑ p ∈ range C.n, ((M1 p a p b + (XX p a p b + 3 * M3 p a p b) / 2 - 2 * MQ p a p b) * C.g a b + dl a b * (4 * MQ p a p b))) + s2 C.n fun a b => ∑ p ∈ range C.n, (MQ p a b p * C.g a b + dl a b * (-2 * MQ p a b p))) + s2 C.n fun a b => ∑ p ∈ range C.n, -2 * MQ a p b p * C.g a b) + s2 C.n fun a b => ∑ p ∈ range C.n, MQ a p p b * C.g a b
      simp only [z, s2_add, k, sum_mul, mul_sum, ← sum_add_distrib]
      exact s2_congr fun _ _ _ _ => sum_congr rfl fun _ _ => by ring) (congr($d1 + $d2 + $d3 + $d4)).symm]
    --> ⊢ … + ((((s4 C.n fun p q r s => dl p r * ((M1 p q r s + (XX p q r s + 3 * M3 p q r s) / 2 - 2 * MQ p q r s) * C.g q s + dl q s * (4 * MQ p q r s))) + s4 C.n fun p q s r => dl p r * (MQ p q s r * C.g q s + dl q s * (-2 * MQ p q s r))) + s4 C.n fun q p s r => dl p r * (-2 * MQ q p s r * C.g q s)) + s4 C.n fun q p r s => dl p r * (MQ q p r s * C.g q s)) = …
    have p1 := (s4_23 C.n fun p q r s => (M1 r p q s + (XX r p q s - M3 r p q s) / 2) * C.D p q r s).trans (s4_12 _ _)
    --> p1 : (s4 C.n fun p q r s => (M1 r p q s + (XX r p q s - M3 r p q s) / 2) * C.D p q r s) = s4 C.n fun p q r s => (M1 p q r s + (XX p q r s - M3 p q r s) / 2) * C.D q r p s
    have p2 := ((s4_34 C.n fun p q r s => -M3 s p q r * C.D p q r s).trans (s4_23 _ _)).trans (s4_12 _ _)
    --> p2 : (s4 C.n fun p q r s => -M3 s p q r * C.D p q r s) = s4 C.n fun p q r s => -M3 p q r s * C.D q r s p
    refine (fun {a b c d : ℝ} (h : c = d) (k : a + d = b + c) => (by linarith : a = b)) congr($p1 + $p2) ?_
    --> ⊢ … + ((s4 C.n fun p q r s => (M1 p q r s + (XX p q r s - M3 p q r s) / 2) * C.D q r p s) + s4 C.n fun p q r s => -M3 p q r s * C.D q r s p) = (… + …) + ((s4 C.n fun p q r s => (M1 r p q s + (XX r p q s - M3 r p q s) / 2) * C.D p q r s) + s4 C.n fun p q r s => -M3 s p q r * C.D p q r s)
    simp only [s4_mul, s4_add, e2, G1, G3, Q]; exact s4_congr fun _ _ _ _ _ _ _ _ => by ring
  have y1 : ∀ c : ℕ → ℕ → ℕ → ℕ → ℝ, s4 C.n (fun p q r s => c q p s r * C.D p q r s) = s4 C.n fun p q r s => c p q r s * C.D p q r s := fun c => by
    --> c : ℕ → ℕ → ℕ → ℕ → ℝ
    --> ⊢ (s4 C.n fun p q r s => c q p s r * C.D p q r s) = s4 C.n fun p q r s => c p q r s * C.D p q r s
    rw [s4_12, s4_34]; /-> ⊢ (s4 C.n fun p q r s => c p q r s * C.D q p s r) = s4 C.n fun p q r s => c p q r s * C.D p q r s -/ exact s4_congr fun _ _ _ _ _ _ _ _ => by rw [D_swap]
  have y2 : s4 C.n (fun p q r s => c2 r s p q * C.D p q r s) = s4 C.n fun p q r s => c2 p q r s * C.D p q r s := by
    rw [s4_23, s4_12, s4_34, s4_23]; /-> ⊢ (s4 C.n fun p q r s => c2 p q r s * C.D r s p q) = s4 C.n fun p q r s => c2 p q r s * C.D p q r s -/ exact s4_congr fun _ _ _ _ _ _ _ _ => by rw [D_comm]
  have ab : ∀ {x y c : ℝ}, |y| ≤ c → 0 ≤ x * y + c * |x| := fun {x y c} h => by
    --> x y c : ℝ;  h : |y| ≤ c  ⊢ 0 ≤ x * y + c * |x|
    have := neg_abs_le (x * y); rw [abs_mul] at this; /-> this : -(|x| * |y|) ≤ x * y -/ linarith only [this, mul_le_mul_of_nonneg_left h (abs_nonneg x)]
  have r2 : 0 ≤ s4 C.n fun p q r s => (c2 p q r s + c2 q p s r + c2 r s p q + c2 s r q p) * C.D p q r s + 4 * |c2 p q r s + c2 q p s r + c2 r s p q + c2 s r q p| :=
    sum_nonneg fun _ a => sum_nonneg fun _ b => sum_nonneg fun _ c => sum_nonneg fun _ d => ab (C.D_le (mem_range.1 a) (mem_range.1 b) (mem_range.1 c) (mem_range.1 d))
  have r1 : 0 ≤ s2 C.n fun a b => (c1 a b - 2 * z1 a b - Δ a b - k a b) * C.g a b + 2 * |c1 a b - 2 * z1 a b - Δ a b - k a b| :=
    sum_nonneg fun _ a => sum_nonneg fun _ b => ab (C.g_le (mem_range.1 a) (mem_range.1 b))
  simp only [add_mul, ← s4_add, ← s4_mul] at r2
  --> r2 : 0 ≤ ((((s4 C.n fun p q r s => c2 p q r s * C.D p q r s) + s4 C.n fun p q r s => c2 q p s r * C.D p q r s) + s4 C.n fun p q r s => c2 r s p q * C.D p q r s) + s4 C.n fun p q r s => c2 s r q p * C.D p q r s) + 4 * s4 C.n fun p q r s => …
  rw [y1 c2, y1 fun p q r s => c2 r s p q, y2] at r2
  --> r2 : 0 ≤ (((… + s4 C.n fun p q r s => c2 p q r s * C.D p q r s) + s4 C.n fun p q r s => c2 p q r s * C.D p q r s) + s4 C.n fun p q r s => c2 p q r s * C.D p q r s) + …
  change _ - (_ + s2 C.n (fun a b => _ + 2 * |_ - k a b|) + _) ≤ _
  --> ⊢ (s2 C.n fun a b => Δ a b * C.g a b) - ((z0 + s2 C.n fun a b => 4 * MQ a b a b - 2 * MQ a b b a + 2 * |c1 a b - 2 * z1 a b - Δ a b - k a b|) + …) ≤ …
  simp only [s2, sub_mul, sum_add_distrib, sum_sub_distrib, mul_assoc, ← mul_sum] at r1 e h1 ⊢
  --> r1 : 0 ≤ ∑ x ∈ range C.n, ∑ x_1 ∈ range C.n, c1 x x_1 * C.g x x_1 - 2 * ∑ i ∈ range C.n, ∑ i_1 ∈ range C.n, z1 i i_1 * C.g i i_1 - ∑ x ∈ range C.n, ∑ x_1 ∈ range C.n, Δ x x_1 * C.g x x_1 - ∑ x ∈ range C.n, ∑ x_1 ∈ range C.n, k x x_1 * C.g x x_1 + 2 * ∑ i ∈ range C.n, ∑ i_1 ∈ range C.n, |c1 i i_1 - 2 * z1 i i_1 - Δ i i_1 - k i i_1|
  --> e : … + (∑ x ∈ range C.n, ∑ x_1 ∈ range C.n, k x x_1 * C.g x x_1 + (4 * ∑ i ∈ range C.n, ∑ i_1 ∈ range C.n, MQ i i_1 i i_1 - 2 * ∑ i ∈ range C.n, ∑ i_1 ∈ range C.n, MQ i i_1 i_1 i)) = …
  --> h1 : 0 ≤ z0 + 2 * ∑ x ∈ range C.n, ∑ x_1 ∈ range C.n, z1 x x_1 * C.g x x_1 + …
  --> ⊢ ∑ x ∈ range C.n, ∑ x_1 ∈ range C.n, Δ x x_1 * C.g x x_1 - (z0 + (4 * ∑ i ∈ range C.n, ∑ i_1 ∈ range C.n, MQ i i_1 i i_1 - 2 * ∑ i ∈ range C.n, ∑ i_1 ∈ range C.n, MQ i i_1 i_1 i + 2 * ∑ i ∈ range C.n, ∑ i_1 ∈ range C.n, |c1 i i_1 - 2 * z1 i i_1 - Δ i i_1 - k i i_1|) + …) ≤ … + ∑ x ∈ range C.n, ∑ x_1 ∈ range C.n, c1 x x_1 * C.g x x_1
  linarith
end Ctx
end
end PartAtom
section PartLeh
open MeasureTheory ComplexConjugate Finset
noncomputable section
def qf (n m : ℕ) (M : ℕ → ℕ → ℝ) (x y : ℕ → ℂ) : ℝ := ∑ i ∈ range n, ∑ j ∈ range m, M i j * inner ℝ (x i) (y j)
lemma cin (a b : ℂ) : inner ℝ a b = a.re * b.re + a.im * b.im := by simp; ring
lemma qf_pos {n} {M : ℕ → ℕ → ℝ} (h : ∀ x : ℕ → ℝ, 0 ≤ ∑ i ∈ range n, ∑ j ∈ range n, x i * M i j * x j) (x) : 0 ≤ qf n n M x x := by
  refine (add_nonneg (h fun i => (x i).re) (h fun i => (x i).im)).trans_eq ?_
  --> ⊢ ∑ i ∈ range n, ∑ j ∈ range n, (x i).re * M i j * (x j).re + ∑ i ∈ range n, ∑ j ∈ range n, (x i).im * M i j * (x j).im = qf n n M x x
  simp only [qf, ← sum_add_distrib, cin]; /-> ⊢ ∑ x_1 ∈ range n, ∑ x_2 ∈ range n, ((x x_1).re * M x_1 x_2 * (x x_2).re + (x x_1).im * M x_1 x_2 * (x x_2).im) = ∑ x_1 ∈ range n, ∑ x_2 ∈ range n, M x_1 x_2 * ((x x_1).re * (x x_2).re + (x x_1).im * (x x_2).im) -/ exact sum_congr rfl fun _ _ => sum_congr rfl fun _ _ => by ring
def lc (n : ℕ) (x : ℕ → ℂ) (f : ℕ → SW) : SW := ∑ i ∈ range n, x i • f i
lemma lc_inner {n m} {f g : ℕ → SW} {M : ℕ → ℕ → ℝ} (h : ∀ i < n, ∀ j < m, inner ℂ (f i) (g j) = M i j) (x y) :
    inner ℝ (lc n x f) (lc m y g) = qf n m M x y := by
  rw [SW.rinner, lc, sum_inner, Complex.re_sum]; refine sum_congr rfl fun i a => ?_
  --> i : ℕ;  a : i ∈ range n
  --> ⊢ (inner ℂ (x i • f i) (lc m y g)).re = ∑ j ∈ range m, M i j * inner ℝ (x i) (y j)
  rw [lc, inner_sum, Complex.re_sum]; refine sum_congr rfl fun j b => ?_
  --> j : ℕ;  b : j ∈ range m  ⊢ (inner ℂ (x i • f i) (y j • g j)).re = M i j * inner ℝ (x i) (y j)
  rw [inner_smul_left, inner_smul_right, h i (mem_range.1 a) j (mem_range.1 b)]; simp; /-> ⊢ (x i).re * ((y j).re * M i j) + (x i).im * ((y j).im * M i j) = M i j * ((y j).re * (x i).re + (y j).im * (x i).im) -/ ring
lemma lc_map (A : SW →ₗ[ℂ] SW) (n x f) : A (lc n x f) = lc n x fun i => A (f i) := by simp [lc]
def Mu.L {g} (h : Mu g) : SW →ₗ[ℂ] SW where
  toFun := mu g
  map_add' _ _ := by ext; /-> x✝ : Space  ⊢ ↑(mu g (x✝² + x✝¹)) x✝ = ↑(mu g x✝² + mu g x✝¹) x✝ -/ simp [h.ap, mul_add]
  map_smul' _ _ := by ext; simp [h.ap]; /-> x✝ : Space  ⊢ ↑(g x✝) * (x✝² * ↑x✝¹ x✝) = x✝² * (↑(g x✝) * ↑x✝¹ x✝) -/ ring
lemma Mu.lc {g} (h : Mu g) (n x f) : mu g (lc n x f) = lc n x fun i => mu g (f i) := lc_map h.L n x f
lemma Mu.vsub {g} (h : Mu g) (u v) : Vq g (u - v) = inner ℝ u (mu g u) - 2 * inner ℝ v (mu g u) + inner ℝ v (mu g v) := by
  rw [← h.vqr, show mu g (u - v) = mu g u - mu g v from map_sub h.L u v, inner_sub_left, inner_sub_right, inner_sub_right, ← h.adjr u v, real_inner_comm v (mu g u)]; /-> ⊢ inner ℝ u (mu g u) - inner ℝ v (mu g u) - (inner ℝ v (mu g u) - inner ℝ v (mu g v)) = … -/ ring
lemma qf_add (n m M N x y) : qf n m (fun i j => M i j + N i j) x y = qf n m M x y + qf n m N x y := by simp only [qf, add_mul, sum_add_distrib]
lemma qf_sub (n m M N x y) : qf n m (fun i j => M i j - N i j) x y = qf n m M x y - qf n m N x y := by simp only [qf, sub_mul, sum_sub_distrib]
lemma qf_mul (n m c M x y) : qf n m (fun i j => c * M i j) x y = c * qf n m M x y := by simp only [qf, mul_sum, mul_assoc]
lemma qf_sum (n m k) (M : ℕ → ℕ → ℕ → ℝ) (x y) : qf n m (fun i j => ∑ c ∈ range k, M c i j) x y = ∑ c ∈ range k, qf n m (M c) x y := by
  simp only [qf, sum_mul]; rw [sum_comm (s := range k)]; /-> ⊢ ∑ x_1 ∈ range n, ∑ x_2 ∈ range m, ∑ i ∈ range k, M i x_1 x_2 * inner ℝ (x x_1) (y x_2) = ∑ y_1 ∈ range n, ∑ x_1 ∈ range k, ∑ j ∈ range m, M x_1 y_1 j * inner ℝ (x y_1) (y j) -/ exact sum_congr rfl fun _ _ => sum_comm
lemma qf_comm (n m M x y) : qf n m (fun i j => M j i) x y = qf m n M y x := by rw [qf, sum_comm]; /-> ⊢ ∑ y_1 ∈ range m, ∑ x_1 ∈ range n, M y_1 x_1 * inner ℝ (x x_1) (y y_1) = qf m n M y x -/ simp only [qf, real_inner_comm]
lemma qf_diag (n) (K : ℕ → ℝ) (x y) : qf n n (fun i j => if i = j then K i else 0) x y = ∑ i ∈ range n, K i * inner ℝ (x i) (y i) :=
  sum_congr rfl fun i h => by simp only [ite_mul, zero_mul, sum_ite_eq, h, if_true]
def spv (P : ℕ) (len : ℕ → ℕ) (ix : ℕ → ℕ → ℕ) (Z : ℕ → ℕ → ℝ) (π : ℕ → ℂ) (i : ℕ) : ℂ :=
  ∑ k ∈ range P, ∑ t ∈ range (len k), (if ix k t = i then Z k t else 0) • π k
lemma qf_spv {n P len ix} (h : ∀ k < P, ∀ t < len k, ix k t < n) (Z π m M y) :
    qf n m M (spv P len ix Z π) y = qf P m (fun k j => ∑ t ∈ range (len k), Z k t * M (ix k t) j) π y := by
  rw [qf, qf, sum_comm, sum_comm (s := range P)]; refine sum_congr rfl fun j _ => ?_
  --> j : ℕ;  x✝ : j ∈ range m
  --> ⊢ ∑ x ∈ range n, M x j * inner ℝ (spv P len ix Z π x) (y j) = ∑ x ∈ range P, (∑ t ∈ range (len x), Z x t * M (ix x t) j) * inner ℝ (π x) (y j)
  simp only [spv, sum_inner, real_inner_smul_left, mul_sum, sum_mul]
  --> ⊢ ∑ x ∈ range n, ∑ x_1 ∈ range P, ∑ i ∈ range (len x_1), M x j * ((if ix x_1 i = x then Z x_1 i else 0) * inner ℝ (π x_1) (y j)) = ∑ x ∈ range P, ∑ i ∈ range (len x), Z x i * M (ix x i) j * inner ℝ (π x) (y j)
  rw [sum_comm]; refine sum_congr rfl fun k a => ?_
  --> k : ℕ;  a : k ∈ range P
  --> ⊢ ∑ x ∈ range n, ∑ i ∈ range (len k), M x j * ((if ix k i = x then Z k i else 0) * inner ℝ (π k) (y j)) = ∑ i ∈ range (len k), Z k i * M (ix k i) j * inner ℝ (π k) (y j)
  rw [sum_comm]; refine sum_congr rfl fun t b => ?_
  --> t : ℕ;  b : t ∈ range (len k)
  --> ⊢ ∑ x ∈ range n, M x j * ((if ix k t = x then Z k t else 0) * inner ℝ (π k) (y j)) = Z k t * M (ix k t) j * inner ℝ (π k) (y j)
  simp only [ite_mul, mul_ite, zero_mul, mul_zero, sum_ite_eq, mem_range, h k (mem_range.1 a) t (mem_range.1 b), if_true]; /-> ⊢ M (ix k t) j * (Z k t * inner ℝ (π k) (y j)) = Z k t * M (ix k t) j * inner ℝ (π k) (y j) -/ ring
lemma qf_spv' {n P len ix} (h : ∀ k < P, ∀ t < len k, ix k t < n) (Z π m M y) :
    qf m n M y (spv P len ix Z π) = qf m P (fun j k => ∑ t ∈ range (len k), Z k t * M j (ix k t)) y π := by
  rw [← qf_comm, qf_spv h, ← qf_comm]
lemma lehmann (A : SW →ₗ[ℂ] SW) (sA : ∀ u v, inner ℝ u (A v) = inner ℝ v (A u)) {mg ω : Space → ℝ} {Λ : ℕ → Space → ℝ} (s K : ℕ → ℝ)
    (hm : Mu mg) (hω : Mu ω) (hΛ : ∀ c < 3, Mu (Λ c) ∧ 0 < s c ∧ ∀ x, 0 ≤ Λ c x) (pw : ∀ x (a b : ℝ), 0 ≤ mg x * a ^ 2 + 2 * a * b + ω x * b ^ 2)
    (n P : ℕ) (e p : ℕ → SW) (q : ℕ → ℕ → SW)
    (cr : ∀ u, Vq mg u + ∑ c ∈ range 3, (1 + s c) * Vq (Λ c) u ≤ inner ℝ u (A u) + ∑ k ∈ range P, K k * ‖inner ℂ (p k) u‖ ^ 2)
    {H R S RP O : ℕ → ℕ → ℝ} {L0 L1 L2 : ℕ → ℕ → ℕ → ℝ}
    (hH : ∀ i < n, ∀ j < n, inner ℂ (e i) (A (e j)) = H i j) (hR : ∀ i < n, ∀ j < n, inner ℂ (A (e i)) (mu ω (A (e j))) = R i j)
    (hS : ∀ i < P, ∀ j < n, inner ℂ (p i) (e j) = S i j) (hRP : ∀ i < P, ∀ j < n, inner ℂ (p i) (mu ω (A (e j))) = RP i j)
    (hO : ∀ i < P, ∀ j < P, inner ℂ (p i) (mu ω (p j)) = O i j) (h0 : ∀ c < 3, ∀ i < n, ∀ j < n, inner ℂ (e i) (mu (Λ c) (e j)) = L0 c i j)
    (h1 : ∀ c < 3, ∀ i < P, ∀ j < n, inner ℂ (q c i) (mu (Λ c) (e j)) = L1 c i j) (h2 : ∀ c < 3, ∀ i < P, ∀ j < P, inner ℂ (q c i) (mu (Λ c) (q c j)) = L2 c i j)
    (ψ : SW) (π : ℕ → ℂ) (hπ : ∀ k, π k = inner ℂ (p k) ψ) (u l : ℕ → ℂ) :
    qf n n (fun i j => H i j - R i j - ∑ k ∈ range P, K k * (S k i * S k j) - ∑ c ∈ range 3, (1 + 1 / s c) * L0 c i j) u u +
    2 * qf P n (fun k i => RP k i - S k i) l u + 2 * qf P n (fun k i => K k * S k i + ∑ c ∈ range 3, (1 + 1 / s c) * L1 c k i) π u - qf P P O l l +
    qf P P (fun i j => if i = j then 2 else 0) l π - qf P P (fun i j => (if i = j then K i else 0) + ∑ c ∈ range 3, (1 + 1 / s c) * L2 c i j) π π ≤
    inner ℝ ψ (A ψ) - ∑ c ∈ range 3, Vq (Λ c) (ψ - lc P π (q c)) := by
  have a := cr (ψ - lc n u e)
  --> a : Vq mg (ψ - lc n u e) + ∑ c ∈ range 3, (1 + s c) * Vq (Λ c) (ψ - lc n u e) ≤ inner ℝ (ψ - lc n u e) (A (ψ - lc n u e)) + ∑ k ∈ range P, K k * ‖inner ℂ (p k) (ψ - lc n u e)‖ ^ 2
  have b : ∀ φ r, 0 ≤ Vq mg φ + 2 * inner ℝ φ r + Vq ω r := fun φ r => by
    --> φ r : SW  ⊢ 0 ≤ Vq mg φ + 2 * inner ℝ φ r + Vq ω r
    have i := (SW.int φ r).re
    --> i : Integrable (fun x => RCLike.re ((starRingEnd ℂ) (↑φ x) * ↑r x)) volume
    rw [show inner ℝ φ r = _ from (integral_re (SW.int φ r)).symm, Vq, Vq, ← integral_const_mul, ← integral_add (hm.int _) (i.const_mul _),
      ← integral_add ((hm.int _).fun_add (i.const_mul _)) (hω.int _)]
    --> ⊢ 0 ≤ ∫ (a : Space), mg a * ‖↑φ a‖ ^ 2 + 2 * RCLike.re ((starRingEnd ℂ) (↑φ a) * ↑r a) + ω a * ‖↑r a‖ ^ 2
    refine integral_nonneg fun x => ?_
    --> x : Space
    --> ⊢ 0 x ≤ mg x * ‖↑φ x‖ ^ 2 + 2 * RCLike.re ((starRingEnd ℂ) (↑φ x) * ↑r x) + ω x * ‖↑r x‖ ^ 2
    simp only [Complex.sq_norm, Complex.normSq_apply]; simp; /-> ⊢ 0 ≤ mg x * ((↑φ x).re * (↑φ x).re + (↑φ x).im * (↑φ x).im) + 2 * ((↑φ x).re * (↑r x).re + (↑φ x).im * (↑r x).im) + ω x * ((↑r x).re * (↑r x).re + (↑r x).im * (↑r x).im) -/ linarith [pw x (φ x).re (r x).re, pw x (φ x).im (r x).im]
  have b := b (ψ - lc n u e) (A (lc n u e) - lc P l p)
  --> b : 0 ≤ Vq mg (ψ - lc n u e) + 2 * inner ℝ (ψ - lc n u e) (A (lc n u e) - lc P l p) + Vq ω (A (lc n u e) - lc P l p)
  have c : ∀ c ∈ range 3, Vq (Λ c) (ψ - lc P π (q c)) ≤ (1 + s c) * Vq (Λ c) (ψ - lc n u e) +
      ((1 + 1 / s c) * qf n n (L0 c) u u - 2 * ((1 + 1 / s c) * qf P n (L1 c) π u) + (1 + 1 / s c) * qf P P (L2 c) π π) := fun c k => by
    --> c : ℕ;  k : c ∈ range 3
    --> ⊢ Vq (Λ c) (ψ - lc P π (q c)) ≤ (1 + s c) * Vq (Λ c) (ψ - lc n u e) + ((1 + 1 / s c) * qf n n (L0 c) u u - 2 * ((1 + 1 / s c) * qf P n (L1 c) π u) + (1 + 1 / s c) * qf P P (L2 c) π π)
    rw [mem_range] at k
    --> k : c < 3
    obtain ⟨m, s0, l0⟩ := hΛ c k
    --> m : Mu (Λ c);  s0 : 0 < s c;  l0 : ∀ (x : Space), 0 ≤ Λ c x
    trans (1 + s c) * Vq (Λ c) (ψ - lc n u e) + (1 + 1 / s c) * Vq (Λ c) (lc n u e - lc P π (q c))
    --> ⊢ Vq (Λ c) (ψ - lc P π (q c)) ≤ (1 + s c) * Vq (Λ c) (ψ - lc n u e) + (1 + 1 / s c) * Vq (Λ c) (lc n u e - lc P π (q c))
    · generalize lc n u e = χ; generalize lc P π (q c) = v
      --> χ v : SW  ⊢ Vq (Λ c) (ψ - v) ≤ (1 + s c) * Vq (Λ c) (ψ - χ) + (1 + 1 / s c) * Vq (Λ c) (χ - v)
      simp only [Vq, ← integral_const_mul]; rw [← integral_add ((m.int _).const_mul _) ((m.int _).const_mul _)]
      --> ⊢ ∫ (x : Space), Λ c x * ‖↑(ψ - v) x‖ ^ 2 ≤ ∫ (a : Space), (1 + s c) * (Λ c a * ‖↑(ψ - χ) a‖ ^ 2) + (1 + 1 / s c) * (Λ c a * ‖↑(χ - v) a‖ ^ 2)
      refine integral_mono (m.int _) (((m.int _).const_mul _).add ((m.int _).const_mul _)) fun x => ?_
      --> x : Space
      --> ⊢ Λ c x * ‖↑(ψ - v) x‖ ^ 2 ≤ (1 + s c) * (Λ c x * ‖↑(ψ - χ) x‖ ^ 2) + (1 + 1 / s c) * (Λ c x * ‖↑(χ - v) x‖ ^ 2)
      rw [← sub_nonneg]; refine (mul_nonneg (div_nonneg (l0 x) s0.le) (sq_nonneg ‖s c * (ψ x - χ x) - (χ x - v x)‖)).trans_eq ?_
      --> ⊢ Λ c x / s c * ‖↑(s c) * (↑ψ x - ↑χ x) - (↑χ x - ↑v x)‖ ^ 2 = … - Λ c x * ‖↑(ψ - v) x‖ ^ 2
      simp only [Complex.sq_norm, Complex.normSq_apply]; simp; field_simp; /-> ⊢ Λ c x * ((s c * ((↑ψ x).re - (↑χ x).re) - ((↑χ x).re - (↑v x).re)) ^ 2 + (s c * ((↑ψ x).im - (↑χ x).im) - ((↑χ x).im - (↑v x).im)) ^ 2) = Λ c x * (s c * (1 + s c) * (((↑ψ x).re - (↑χ x).re) ^ 2 + ((↑ψ x).im - (↑χ x).im) ^ 2) + (s c + 1) * (((↑χ x).re - (↑v x).re) ^ 2 + ((↑χ x).im - (↑v x).im) ^ 2) - s c * (((↑ψ x).re - (↑v x).re) ^ 2 + ((↑ψ x).im - (↑v x).im) ^ 2)) -/ ring
    --> ⊢ (1 + s c) * Vq (Λ c) (ψ - lc n u e) + (1 + 1 / s c) * Vq (Λ c) (lc n u e - lc P π (q c)) ≤ …
    · rw [m.vsub (lc n u e), m.lc, m.lc, lc_inner (h0 c k), lc_inner (h1 c k), lc_inner (h2 c k)]; /-> ⊢ (1 + s c) * Vq (Λ c) (ψ - lc n u e) + (1 + 1 / s c) * (qf n n (L0 c) u u - 2 * qf P n (L1 c) π u + qf P P (L2 c) π π) ≤ … -/ linarith
  have c := sum_le_sum c
  --> c : ∑ i ∈ range 3, Vq (Λ i) (ψ - lc P π (q i)) ≤ ∑ i ∈ range 3, ((1 + s i) * Vq (Λ i) (ψ - lc n u e) + ((1 + 1 / s i) * qf n n (L0 i) u u - 2 * ((1 + 1 / s i) * qf P n (L1 i) π u) + (1 + 1 / s i) * qf P P (L2 i) π π))
  have d : ∑ k ∈ range P, K k * ‖inner ℂ (p k) (ψ - lc n u e)‖ ^ 2 = ∑ k ∈ range P, K k * inner ℝ (π k) (π k) - 2 * qf P n (fun k i => K k * S k i) π u +
      ∑ k ∈ range P, K k * qf n n (fun i j => S k i * S k j) u u := by
    rw [qf, mul_sum, ← sum_sub_distrib, ← sum_add_distrib]; refine sum_congr rfl fun k h => ?_
    --> k : ℕ;  h : k ∈ range P
    --> ⊢ … = K k * inner ℝ (π k) (π k) - 2 * ∑ j ∈ range n, K k * S k j * inner ℝ (π k) (u j) + …
    have : inner ℂ (p k) (lc n u e) = ∑ i ∈ range n, S k i • u i := by
      rw [lc, inner_sum]; /-> ⊢ ∑ i ∈ range n, inner ℂ (p k) (u i • e i) = ∑ i ∈ range n, S k i • u i -/ exact sum_congr rfl fun i j => by rw [inner_smul_right, hS k (mem_range.1 h) i (mem_range.1 j), mul_comm]; /-> i : ℕ;  j : i ∈ range n  ⊢ ↑(S k i) * u i = S k i • u i -/ rfl
    rw [inner_sub_right, this, ← hπ, ← real_inner_self_eq_norm_sq, real_inner_sub_sub_self, sum_inner]
    --> ⊢ K k * (inner ℝ (π k) (π k) - 2 * inner ℝ (π k) (∑ i ∈ range n, S k i • u i) + ∑ i ∈ range n, inner ℝ (S k i • u i) (∑ i ∈ range n, S k i • u i)) = …
    simp only [inner_sum, real_inner_smul_left]; simp only [real_inner_smul_right, qf, mul_assoc, ← mul_sum]; /-> ⊢ K k * (inner ℝ (π k) (π k) - 2 * ∑ x ∈ range n, S k x * inner ℝ (π k) (u x) + ∑ x ∈ range n, S k x * ∑ i ∈ range n, S k i * inner ℝ (u x) (u i)) = K k * inner ℝ (π k) (π k) - 2 * (K k * ∑ i ∈ range n, S k i * inner ℝ (π k) (u i)) + K k * ∑ x ∈ range n, S k x * ∑ i ∈ range n, S k i * inner ℝ (u x) (u i) -/ ring
  have f : 2 * inner ℝ (lc P l p) ψ = ∑ k ∈ range P, 2 * inner ℝ (l k) (π k) := by
    rw [SW.rinner, lc, sum_inner, Complex.re_sum, mul_sum]; /-> ⊢ ∑ i ∈ range P, 2 * (inner ℂ (l i • p i) ψ).re = ∑ k ∈ range P, 2 * inner ℝ (l k) (π k) -/ exact sum_congr rfl fun k _ => by rw [inner_smul_left, hπ, cin]; /-> k : ℕ;  x✝ : k ∈ range P  ⊢ 2 * ((starRingEnd ℂ) (l k) * inner ℂ (p k) ψ).re = 2 * ((l k).re * (inner ℂ (p k) ψ).re + (l k).im * (inner ℂ (p k) ψ).im) -/ simp
  rw [hω.vsub] at b
  --> b : 0 ≤ … + (inner ℝ (A (lc n u e)) (mu ω (A (lc n u e))) - 2 * inner ℝ (lc P l p) (mu ω (A (lc n u e))) + inner ℝ (lc P l p) (mu ω (lc P l p)))
  simp only [map_sub, inner_sub_left, inner_sub_right (𝕜 := ℝ), d, sA (lc n u e) ψ] at a b
  --> a : … ≤ inner ℝ ψ (A ψ) - inner ℝ ψ (A (lc n u e)) - (inner ℝ ψ (A (lc n u e)) - inner ℝ (lc n u e) (A (lc n u e))) + (∑ k ∈ range P, K k * inner ℝ (π k) (π k) - 2 * qf P n (fun k i => K k * S k i) π u + ∑ k ∈ range P, K k * qf n n (fun i j => S k i * S k j) u u)
  --> b : 0 ≤ Vq mg (ψ - lc n u e) + 2 * (inner ℝ ψ (A (lc n u e)) - inner ℝ (lc n u e) (A (lc n u e)) - (inner ℝ ψ (lc P l p) - inner ℝ (lc n u e) (lc P l p))) + …
  rw [real_inner_comm (lc P l p) ψ, real_inner_comm (lc P l p) (lc n u e)] at b
  --> b : 0 ≤ Vq mg (ψ - lc n u e) + 2 * (… - (inner ℝ (lc P l p) ψ - inner ℝ (lc P l p) (lc n u e))) + …
  simp only [lc_map, hω.lc, lc_inner hH, lc_inner hR, lc_inner hS, lc_inner hRP, lc_inner hO] at a b
  --> a : … ≤ inner ℝ ψ (A ψ) - inner ℝ ψ (lc n u fun i => A (e i)) - (inner ℝ ψ (lc n u fun i => A (e i)) - qf n n H u u) + …
  --> b : 0 ≤ Vq mg (ψ - lc n u e) + 2 * (inner ℝ ψ (lc n u fun i => A (e i)) - qf n n H u u - (inner ℝ (lc P l p) ψ - qf P n S l u)) + (qf n n R u u - 2 * qf P n RP l u + qf P P O l l)
  simp only [sum_add_distrib, sum_sub_distrib, ← mul_sum] at c
  --> c : … ≤ ∑ x ∈ range 3, (1 + s x) * Vq (Λ x) (ψ - lc n u e) + (∑ x ∈ range 3, (1 + 1 / s x) * qf n n (L0 x) u u - 2 * ∑ i ∈ range 3, (1 + 1 / s i) * qf P n (L1 i) π u + ∑ x ∈ range 3, (1 + 1 / s x) * qf P P (L2 x) π π)
  simp only [qf_sub, qf_add, qf_sum, qf_mul, qf_diag]
  linarith
end
end PartLeh
section PartHardy
open MeasureTheory ComplexConjugate Finset
noncomputable section
variable {N : ℕ}
def dir (i : Fin N) (k : Fin 3) : Cf N := Pi.single i (ee k)
def PN (ψ : Cf N → ℂ) (i : Fin N) (k : Fin 3) (x : Cf N) : ℂ := fderiv ℝ ψ x (dir i k) + Complex.I * Av (x i) k * ψ x
def kin (ψ : Cf N → ℂ) (i : Fin N) (x : Cf N) : ℝ := ∑ k, ‖PN ψ i k x‖ ^ 2 / 2
structure CS (ψ : Cf N → ℂ) : Prop where
  sm : ContDiff ℝ (⊤ : ℕ∞) ψ
  cs : HasCompactSupport ψ
namespace CS
variable {ψ : Cf N → ℂ} (h : CS ψ)
include h
lemma hd (v) : HD v ψ fun x => fderiv ℝ ψ x v := HD.fd (h.sm.differentiable (by simp)) v
lemma int {E : Type*} [NormedAddCommGroup E] {F : Cf N → E} (c : Continuous ψ → Continuous (fderiv ℝ ψ) → Continuous F)
    (z : ∀ x, ψ x = 0 → fderiv ℝ ψ x = 0 → F x = 0) : Integrable F :=
  (c h.sm.continuous (h.sm.continuous_fderiv (by simp))).integrable_of_hasCompactSupport
    (HasCompactSupport.intro h.cs fun x k => z x (image_eq_zero_of_notMem_tsupport k) (fderiv_of_notMem_tsupport ℝ k))
lemma i2 : Integrable fun x => ‖ψ x‖ ^ 2 := h.int (fun _ _ => by fun_prop) (by simp +contextual)
lemma ik (i) : Integrable (kin ψ i) := h.int (fun _ _ => by unfold kin PN Av; fun_prop) (by simp +contextual [kin, PN])
lemma hardy (i : Fin N) (l : Cf N → Space) (lc : Continuous l) (ld : ∀ x (t : ℝ) k, l (x + t • dir i k) = l x + t • ee k)
    (ae : ∀ᵐ x, l x ≠ 0) : (Integrable fun x => 1 / ‖l x‖ ^ 2 * ‖ψ x‖ ^ 2) ∧ ∫ x, 1 / ‖l x‖ ^ 2 * ‖ψ x‖ ^ 2 ≤ 8 * ∫ x, kin ψ i x := by
  have key : ∀ ε : ℝ, 0 < ε → (Integrable fun x => 1 / (‖l x‖ ^ 2 + ε) * ‖ψ x‖ ^ 2) ∧ ∫ x, 1 / (‖l x‖ ^ 2 + ε) * ‖ψ x‖ ^ 2 ≤ 8 * ∫ x, kin ψ i x := by
    intro ε he
    --> ε : ℝ;  he : 0 < ε
    obtain ⟨s, hs⟩ : ∃ s : Cf N → ℝ, ∀ x, 1 / (‖l x‖ ^ 2 + ε) = s x := ⟨_, fun _ => rfl⟩
    have sc : Continuous s := by rw [← funext hs]; /-> ⊢ Continuous fun x => 1 / (‖l x‖ ^ 2 + ε) -/ exact Continuous.div (by fun_prop) (by fun_prop) fun x => by positivity
    simp only [hs]
    --> ⊢ Integrable (fun x => s x * ‖ψ x‖ ^ 2) volume ∧ ∫ (x : Cf N), s x * ‖ψ x‖ ^ 2 ≤ 8 * ∫ (x : Cf N), kin ψ i x
    have i0 : Integrable fun x => s x * ‖ψ x‖ ^ 2 := h.int (fun _ _ => by fun_prop) (by simp +contextual)
    let g := fun k x => ((s x - 2 * l x k ^ 2 * s x ^ 2 : ℝ) * (conj (ψ x) * ψ x) +
      (l x k * s x : ℝ) * (conj (fderiv ℝ ψ x (dir i k)) * ψ x + conj (ψ x) * fderiv ℝ ψ x (dir i k)) : ℂ)
    have ig : ∀ k, Integrable (g k) := fun k => h.int (fun _ _ => by fun_prop) (by simp +contextual [g])
    have z : ∀ k, ∫ x, g k x = 0 := fun k => by
      --> k : Fin 3  ⊢ ∫ (x : Cf N), g k x = 0
      have a : ∀ j, HD (dir i k) (fun x => (l x j : ℂ)) fun _ => if j = k then 1 else 0 := fun j x => by simpa only [ld] using HD.co k j (l x)
      --> a : ∀ (j : Fin 3), HD (dir i k) (fun x => ↑((l x).ofLp j)) fun x => if j = k then 1 else 0
      have e : ∀ x, ∑ j, (l x j : ℂ) ^ 2 + ε = (‖l x‖ ^ 2 + ε : ℝ) := by simp [nsq, Fin.sum_univ_three]
      have b := ((HD.sum univ fun j => (a j).pow 2).add (HD.const ε)).congr e fun _ => rfl
      --> b : HD (dir i k) (fun x => ↑(‖l x‖ ^ 2 + ε)) fun x => (∑ i, ↑2 * ↑((l x).ofLp i) ^ (2 - 1) * if i = k then 1 else 0) + 0
      have c : HD (dir i k) (fun x => (s x : ℂ)) fun x => -2 * l x k * (s x : ℂ) ^ 2 := fun x => by
        --> x : Cf N
        --> ⊢ HasDerivAt (fun t => (fun x => ↑(s x)) (x + t • dir i k)) ((fun x => -2 * ↑((l x).ofLp k) * ↑(s x) ^ 2) x) 0
        simp only [← hs, one_div, Complex.ofReal_inv]
        --> ⊢ HasDerivAt (fun t => (↑(‖l (x + t • dir i k)‖ ^ 2 + ε))⁻¹) (-2 * ↑((l x).ofLp k) * (↑(‖l x‖ ^ 2 + ε))⁻¹ ^ 2) 0
        exact ((b x).fun_inv (Complex.ofReal_ne_zero.2 (by positivity))).congr_deriv (by simp [div_eq_mul_inv])
      exact ((((a k).mul c).mul ((h.hd _).cj.mul (h.hd _))).congr (fun _ => rfl) fun x => by simp only [g]; push_cast; ring).int0
        (h.int (fun _ _ => by fun_prop) (by simp +contextual)) (ig k)
    have ig' := integrable_finset_sum univ fun k _ => ig k
    --> ig' : Integrable (fun a => ∑ i, g i a) volume
    refine ⟨i0, (integral_mono i0 (((h.ik i).const_mul 8).add (ig'.re.const_mul 2)) fun x => ?_).trans_eq ?_⟩
    --> x : Cf N  ⊢ s x * ‖ψ x‖ ^ 2 ≤ ((fun x => 8 * kin ψ i x) + fun x => 2 * RCLike.re (∑ i, g i x)) x
    · have p : ∀ k, (2 * s x - 5 * l x k ^ 2 * s x ^ 2) * ‖ψ x‖ ^ 2 ≤ 4 * ‖PN ψ i k x‖ ^ 2 + 2 * (g k x).re := fun k => by
        --> k : Fin 3
        --> ⊢ (2 * s x - 5 * (l x).ofLp k ^ 2 * s x ^ 2) * ‖ψ x‖ ^ 2 ≤ 4 * ‖PN ψ i k x‖ ^ 2 + 2 * (g k x).re
        have := sq_nonneg ‖2 * PN ψ i k x + (l x k * s x : ℝ) * ψ x‖
        --> this : 0 ≤ ‖2 * PN ψ i k x + ↑((l x).ofLp k * s x) * ψ x‖ ^ 2
        simp only [Complex.sq_norm, Complex.normSq_apply] at this ⊢
        --> this : 0 ≤ (2 * PN ψ i k x + ↑((l x).ofLp k * s x) * ψ x).re * (2 * PN ψ i k x + ↑((l x).ofLp k * s x) * ψ x).re + (2 * PN ψ i k x + ↑((l x).ofLp k * s x) * ψ x).im * (2 * PN ψ i k x + ↑((l x).ofLp k * s x) * ψ x).im
        --> ⊢ … * ((ψ x).re * (ψ x).re + (ψ x).im * (ψ x).im) ≤ 4 * ((PN ψ i k x).re * (PN ψ i k x).re + (PN ψ i k x).im * (PN ψ i k x).im) + 2 * (g k x).re
        simp [g, PN, sq] at this ⊢; /-> this : 0 ≤ (2 * (((fderiv ℝ ψ x) (dir i k)).re + -(Av (x i) k * (ψ x).im)) + (l x).ofLp k * s x * (ψ x).re) * (2 * (((fderiv ℝ ψ x) (dir i k)).re + -(Av (x i) k * (ψ x).im)) + (l x).ofLp k * s x * (ψ x).re) + (2 * (((fderiv ℝ ψ x) (dir i k)).im + Av (x i) k * (ψ x).re) + (l x).ofLp k * s x * (ψ x).im) * (2 * (((fderiv ℝ ψ x) (dir i k)).im + Av (x i) k * (ψ x).re) + (l x).ofLp k * s x * (ψ x).im)  ⊢ (long) -/ linarith
      have s0 : 0 < s x := by rw [← hs]; /-> ⊢ 0 < 1 / (‖l x‖ ^ 2 + ε) -/ positivity
      have s1 : ‖l x‖ ^ 2 * s x ≤ 1 := by rw [← hs, mul_one_div, div_le_one (by positivity)]; /-> ⊢ ‖l x‖ ^ 2 ≤ ‖l x‖ ^ 2 + ε -/ linarith
      have := mul_le_mul_of_nonneg_right s1 (mul_nonneg s0.le (sq_nonneg ‖ψ x‖))
      --> this : ‖l x‖ ^ 2 * s x * (s x * ‖ψ x‖ ^ 2) ≤ 1 * (s x * ‖ψ x‖ ^ 2)
      rw [nsq] at this
      --> this : ((l x).ofLp 0 ^ 2 + (l x).ofLp 1 ^ 2 + (l x).ofLp 2 ^ 2) * s x * (s x * ‖ψ x‖ ^ 2) ≤ 1 * (s x * ‖ψ x‖ ^ 2)
      simp only [Pi.add_apply, kin, Fin.sum_univ_three, RCLike.re_to_complex, Complex.add_re]; /-> ⊢ s x * ‖ψ x‖ ^ 2 ≤ 8 * (‖PN ψ i 0 x‖ ^ 2 / 2 + ‖PN ψ i 1 x‖ ^ 2 / 2 + ‖PN ψ i 2 x‖ ^ 2 / 2) + 2 * ((g 0 x).re + (g 1 x).re + (g 2 x).re) -/ linarith [p 0, p 1, p 2]
    --> ⊢ ∫ (x : Cf N), ((fun x => 8 * kin ψ i x) + fun x => 2 * RCLike.re (∑ i, g i x)) x = 8 * ∫ (x : Cf N), kin ψ i x
    · rw [integral_add' ((h.ik i).const_mul 8) (ig'.re.const_mul 2), integral_const_mul, integral_const_mul, integral_re ig', integral_finset_sum _ fun k _ => ig k]
      --> ⊢ (8 * ∫ (a : Cf N), kin ψ i a) + 2 * RCLike.re (∑ i, ∫ (a : Cf N), g i a ∂volume) = 8 * ∫ (x : Cf N), kin ψ i x
      simp [z]
  have k := fun n : ℕ => key (1 / (n + 1)) (by positivity)
  --> k : ∀ (n : ℕ), Integrable (fun x => 1 / (‖l x‖ ^ 2 + 1 / (↑n + 1)) * ‖ψ x‖ ^ 2) volume ∧ ∫ (x : Cf N), 1 / (‖l x‖ ^ 2 + 1 / (↑n + 1)) * ‖ψ x‖ ^ 2 ≤ 8 * ∫ (x : Cf N), kin ψ i x
  have cψ := h.sm.continuous
  --> cψ : Continuous ψ
  have m : Measurable fun x => 1 / ‖l x‖ ^ 2 * ‖ψ x‖ ^ 2 := by fun_prop
  have p : 0 ≤ᵐ[volume] fun x => 1 / ‖l x‖ ^ 2 * ‖ψ x‖ ^ 2 := ae_of_all _ fun x => by simp only [Pi.zero_apply]; /-> x : Cf N  ⊢ 0 ≤ 1 / ‖l x‖ ^ 2 * ‖ψ x‖ ^ 2 -/ positivity
  have : ∫⁻ x, ENNReal.ofReal (1 / ‖l x‖ ^ 2 * ‖ψ x‖ ^ 2) ≤ ENNReal.ofReal (8 * ∫ x, kin ψ i x) := by
    refine le_of_tendsto' (lintegral_tendsto_of_tendsto_of_monotone (fun n => (k n).1.1.aemeasurable.ennreal_ofReal)
      (ae_of_all _ fun x a b e => by beta_reduce; gcongr) (ae.mono fun x e => ENNReal.tendsto_ofReal ?_)) fun n => ?_
    --> x : Cf N;  e : l x ≠ 0
    --> ⊢ Filter.Tendsto (fun n => 1 / (‖l x‖ ^ 2 + 1 / (↑n + 1)) * ‖ψ x‖ ^ 2) Filter.atTop (nhds (1 / ‖l x‖ ^ 2 * ‖ψ x‖ ^ 2))
    · exact (tendsto_const_nhds.div (by simpa using tendsto_one_div_add_atTop_nhds_zero_nat.const_add (‖l x‖ ^ 2)) (by simpa)).mul_const _
    --> n : ℕ  ⊢ ∫⁻ (x : Cf N), ENNReal.ofReal (1 / (‖l x‖ ^ 2 + 1 / (↑n + 1)) * ‖ψ x‖ ^ 2) ≤ …
    · rw [← ofReal_integral_eq_lintegral_ofReal (k n).1 (ae_of_all _ fun x => by simp only [Pi.zero_apply]; /-> x : Cf N  ⊢ 0 ≤ 1 / (‖l x‖ ^ 2 + 1 / (↑n + 1)) * ‖ψ x‖ ^ 2 -/ positivity)]
      --> ⊢ ENNReal.ofReal (∫ (x : Cf N), 1 / (‖l x‖ ^ 2 + 1 / (↑n + 1)) * ‖ψ x‖ ^ 2 ∂volume) ≤ …
      exact ENNReal.ofReal_le_ofReal (k n).2
  refine ⟨⟨m.aestronglyMeasurable, (hasFiniteIntegral_iff_ofReal p).2 (this.trans_lt ENNReal.ofReal_lt_top)⟩, ?_⟩
  --> ⊢ ∫ (x : Cf N), 1 / ‖l x‖ ^ 2 * ‖ψ x‖ ^ 2 ≤ 8 * ∫ (x : Cf N), kin ψ i x
  rw [integral_eq_lintegral_of_nonneg_ae p m.aestronglyMeasurable]
  --> ⊢ (∫⁻ (a : Cf N), ENNReal.ofReal (1 / ‖l a‖ ^ 2 * ‖ψ a‖ ^ 2)).toReal ≤ 8 * ∫ (x : Cf N), kin ψ i x
  exact ENNReal.toReal_le_of_le_ofReal (mul_nonneg (by norm_num) (integral_nonneg fun x => sum_nonneg fun _ _ => by positivity)) this
end CS
def XC (c : ℕ) : ℝ := if c = 0 then 1.63 else if c = 1 then -1.4 else -4.769
def ZC (c : ℕ) : ℝ := if c = 0 then 16 else if c = 1 then 5 else 4
def RC (c : ℕ) : Space := !₂[XC c, 0, 0]
lemma RC_sq (x : Space) (c) : ‖x - RC c‖ ^ 2 = (x 0 - XC c) ^ 2 + x 1 ^ 2 + x 2 ^ 2 := by simp [nsq, RC]
def ENN : ℝ := 20 / 3.369 + 64 / 6.399 + 80 / 3.03
def pot (x : Cf N) : ℝ := ∑ i, (∑ j ∈ Iio i, 1 / ‖x i - x j‖ - ∑ c ∈ range 3, ZC c / ‖x i - RC c‖) + ENN
def hdy (a b : ℝ) (x : Cf N) : ℝ := ∑ i, (∑ j ∈ Iio i, b / ‖x i - x j‖ ^ 2 + ∑ c ∈ range 3, a / ‖x i - RC c‖ ^ 2)
def En (ψ : Cf N → ℂ) : ℝ := ∫ x, (∑ i, kin ψ i x + pot x * ‖ψ x‖ ^ 2)
def Gen (x : Cf N) : Prop := (∀ i j, i ≠ j → x i - x j ≠ 0) ∧ ∀ i c, x i - RC c ≠ 0
lemma gen_ae : ∀ᵐ x : Cf N, Gen x := by
  refine (ae_all_iff.2 fun i => ae_all_iff.2 fun j => ae_all_iff.2 fun e => ?_).and (ae_all_iff.2 fun i => ae_all_iff.2 fun c => ?_)
  --> i j : Fin N;  e : i ≠ j  ⊢ ∀ᵐ (a : Cf N), a i - a j ≠ 0
  · let L : Cf N →ₗ[ℝ] Space := ⟨⟨fun x => x i - x j, fun _ _ => add_sub_add_comm ..⟩, fun c x => (smul_sub c (x i) (x j)).symm⟩
    have := Measure.addHaar_submodule (volume : Measure (Cf N)) (LinearMap.ker L) fun k => by
      --> k : L.ker = ⊤  ⊢ False
      have : dir i 0 i - dir i 0 j = 0 := Submodule.eq_top_iff'.1 k (dir i 0)
      simp [dir, ee, e.symm] at this
    --> this : volume ↑L.ker = 0
    rw [measure_eq_zero_iff_ae_notMem] at this; /-> this : ∀ᵐ (a : Cf N), a ∉ ↑L.ker -/ exact this
  --> i : Fin N;  c : ℕ  ⊢ ∀ᵐ (a : Cf N), a i - RC c ≠ 0
  · simp only [sub_ne_zero]; /-> ⊢ ∀ᵐ (a : Cf N), a i ≠ RC c -/ exact Measure.ae_eval_ne _ _ _
def St (up : ℕ) (ψ : Cf N → ℂ) : Prop := CS ψ ∧ (∀ i j : Fin N, i ≠ j → (i.val < up ↔ j.val < up) → ∀ x, ψ (x ∘ Equiv.swap i j) = -ψ x) ∧ ∫ x, ‖ψ x‖ ^ 2 = 1
lemma field_eq (up : ℕ) : energyInField 1.3 24 up nuclei = sInf {E | ∃ ψ : Cf 24 → ℂ, St up ψ ∧ E = En ψ} + 1.3 * (up - 12) := by
  have d : ∀ a b : ℝ, ‖(!₂[a, 0, 0] - !₂[b, 0, 0] : Space)‖ = |a - b| := fun a b => by
    --> a b : ℝ  ⊢ ‖!₂[a, 0, 0] - !₂[b, 0, 0]‖ = |a - b|
    rw [← sq_eq_sq₀ (by positivity) (by positivity), nsq]; /-> ⊢ (!₂[a, 0, 0] - !₂[b, 0, 0]).ofLp 0 ^ 2 + (!₂[a, 0, 0] - !₂[b, 0, 0]).ofLp 1 ^ 2 + (!₂[a, 0, 0] - !₂[b, 0, 0]).ofLp 2 ^ 2 = |a - b| ^ 2 -/ simp
  have n : nuclearRepulsion nuclei = ENN := by simp [nuclearRepulsion, nuclei, d, ENN]; /-> ⊢ 4 * 5 / |-4.769 + 1.4| + 4 * 16 / |-4.769 - 1.63| + 5 * 16 / |-1.4 - 1.63| = 20 / 3.369 + 64 / 6.399 + 80 / 3.03 -/ norm_num
  have p : ∀ x : Cf 24, coulomb nuclei x + ENN = pot x := fun x => by
    --> x : Cf 24  ⊢ coulomb nuclei x + ENN = pot x
    unfold coulomb pot; congr 2; ext i; congr 1; simp [nuclei, sum_range_succ, ZC, RC, XC]; /-> i : Fin 24  ⊢ 4 / ‖x i - !₂[-4.769, 0, 0]‖ + (5 / ‖x i - !₂[-1.4, 0, 0]‖ + 16 / ‖x i - !₂[1.63, 0, 0]‖) = 16 / ‖x i - !₂[1.63, 0, 0]‖ + 5 / ‖x i - !₂[-1.4, 0, 0]‖ + 4 / ‖x i - !₂[-4.769, 0, 0]‖ -/ ring
  have a : ∀ (r : Space) k, (!₂[-1.3 * r 1 / 2, 1.3 * r 0 / 2, 0] : Space) k = Av r k := fun r k => by fin_cases k <;> simp [Av] <;> ring
  unfold energyInField Particles.magneticEnergy
  congr 2
  · ext E; refine exists_congr fun ψ => ?_
    --> E : ℝ;  ψ : (Fin 24 → Space) → ℂ  ⊢ (long)
    simp only at a
    --> a : ∀ (r : Space) (k : Fin 3), ![-1.3 * r.ofLp 1 / 2, 1.3 * r.ofLp 0 / 2, 0] k = Av r k  ⊢ (long)
    simp only [molecule, n, p, a, mul_one]
    --> ⊢ ContDiff ℝ (↑⊤) ψ ∧ HasCompactSupport ψ ∧ (Pauli up fun x => (ψ x).re) ∧ (Pauli up fun x => (ψ x).im) ∧ ∫ (x : Fin 24 → Space), ‖ψ x‖ ^ 2 = 1 ∧ E = ∫ (x : Fin 24 → Space), ∑ x_1, ∑ x_2, ‖(fderiv ℝ ψ x) (Pi.single x_1 (EuclideanSpace.single x_2 1)) + Complex.I * ↑(Av (x x_1) x_2) * ψ x‖ ^ 2 / 2 + pot x * ‖ψ x‖ ^ 2 ↔ St up ψ ∧ E = En ψ
    exact ⟨fun ⟨a, b, c, d, e, f⟩ => ⟨⟨⟨a, b⟩, fun i j u v x => Complex.ext (c i j u v x) (d i j u v x), e⟩, f⟩,
      fun ⟨⟨⟨a, b⟩, c, e⟩, f⟩ => ⟨a, b, fun i j u v x => congrArg Complex.re (c i j u v x), fun i j u v x => congrArg Complex.im (c i j u v x), e, f⟩⟩
  --> ⊢ ↑up - ↑24 / 2 = ↑up - 12
  · norm_num
lemma CS.en {ψ : Cf N → ℂ} (h : CS ψ) {a b : ℝ} (ha : 0 ≤ a) (hb : 0 ≤ b) {U : Cf N → ℝ} (hU : Bd U) (s : ℝ)
    (k : ∀ x, Gen x → s * (U x - pot x) ≤ hdy a b x) :
    s * ((∑ i, ∫ x, kin ψ i x) + (∫ x, U x * ‖ψ x‖ ^ 2) - En ψ) ≤ (24 * a + 8 * N * b) * ∑ i, ∫ x, kin ψ i x := by
  have h1 := fun i c => h.hardy i (fun x => x i - RC c) (by fun_prop) (fun x t k => by simp [dir]; abel) (gen_ae.mono fun x g => g.2 i c)
  --> h1 : ∀ (i : Fin N) (c : ℕ), Integrable (fun x => 1 / ‖x i - RC c‖ ^ 2 * ‖ψ x‖ ^ 2) volume ∧ ∫ (x : Cf N), 1 / ‖x i - RC c‖ ^ 2 * ‖ψ x‖ ^ 2 ≤ 8 * ∫ (x : Cf N), kin ψ i x
  have h2 := fun i j (e : j ∈ Iio i) => h.hardy i (fun x => x i - x j) (by fun_prop) (fun x t k => by simp [dir, (mem_Iio.1 e).ne]; /-> i j : Fin N;  e : j ∈ Iio i;  x : Cf N;  t : ℝ;  k : Fin 3  ⊢ x i + t • ee k - x j = x i - x j + t • ee k -/ abel)
    (gen_ae.mono fun x g => g.1 i j (mem_Iio.1 e).ne')
  --> h2 : ∀ (i j : Fin N), j ∈ Iio i → Integrable (fun x => 1 / ‖x i - x j‖ ^ 2 * ‖ψ x‖ ^ 2) volume ∧ ∫ (x : Cf N), 1 / ‖x i - x j‖ ^ 2 * ‖ψ x‖ ^ 2 ≤ 8 * ∫ (x : Cf N), kin ψ i x
  have cψ := h.sm.continuous
  --> cψ : Continuous ψ
  have c : ∀ {l : Cf N → Space}, Integrable (fun x => 1 / ‖l x‖ ^ 2 * ‖ψ x‖ ^ 2) → Continuous l → Integrable fun x => 1 / ‖l x‖ * ‖ψ x‖ ^ 2 := fun {l} i c =>
    (i.add h.i2).mono' (Measurable.aestronglyMeasurable (by fun_prop)) (ae_of_all _ fun x => by
      --> l : Cf N → Space;  i : Integrable (fun x => 1 / ‖l x‖ ^ 2 * ‖ψ x‖ ^ 2) volume;  c : Continuous l
      --> x : Cf N  ⊢ ‖1 / ‖l x‖ * ‖ψ x‖ ^ 2‖ ≤ ((fun x => 1 / ‖l x‖ ^ 2 * ‖ψ x‖ ^ 2) + fun x => ‖ψ x‖ ^ 2) x
      rw [Real.norm_of_nonneg (by positivity), Pi.add_apply, ← add_one_mul, ← one_div_pow]; gcongr ?_ * _; /-> ⊢ 1 / ‖l x‖ ≤ (1 / ‖l x‖) ^ 2 + 1 -/ nlinarith [sq_nonneg (1 / ‖l x‖ - 1)])
  have dv : ∀ a r p : ℝ, a / r * p = a * (1 / r * p) := by intros; /-> ⊢ a✝ / r✝ * p✝ = a✝ * (1 / r✝ * p✝) -/ ring
  have ip : Integrable fun x => pot x * ‖ψ x‖ ^ 2 := by
    simp only [pot, add_mul, sum_mul, sub_mul, dv (ZC _)]
    --> ⊢ Integrable (fun x => ∑ x_1, (∑ i < x_1, 1 / ‖x x_1 - x i‖ * ‖ψ x‖ ^ 2 - ∑ x_2 ∈ range 3, ZC x_2 * (1 / ‖x x_1 - RC x_2‖ * ‖ψ x‖ ^ 2)) + ENN * ‖ψ x‖ ^ 2) volume
    exact (integrable_finset_sum _ fun i _ => (integrable_finset_sum _ fun j e => c (h2 i j e).1 (by fun_prop)).sub
      (integrable_finset_sum _ fun j _ => (c (h1 i j).1 (by fun_prop)).const_mul _)).add (h.i2.const_mul _)
  have j1 := fun i c (_ : c ∈ range 3) => (h1 i c).1.const_mul a
  --> j1 : ∀ (i : Fin N), ∀ c ∈ range 3, Integrable (fun x => a * (1 / ‖x i - RC c‖ ^ 2 * ‖ψ x‖ ^ 2)) volume
  have j2 := fun i j e => (h2 i j e).1.const_mul b
  --> j2 : ∀ (i j : Fin N), j ∈ Iio i → Integrable (fun x => b * (1 / ‖x i - x j‖ ^ 2 * ‖ψ x‖ ^ 2)) volume
  have j3 := fun i (_ : i ∈ univ) => (integrable_finset_sum _ (j2 i)).fun_add (integrable_finset_sum _ (j1 i))
  --> j3 : ∀ i ∈ univ, Integrable (fun i_1 => ∑ i_2 < i, b * (1 / ‖i_1 i - i_1 i_2‖ ^ 2 * ‖ψ i_1‖ ^ 2) + ∑ i_2 ∈ range 3, a * (1 / ‖i_1 i - RC i_2‖ ^ 2 * ‖ψ i_1‖ ^ 2)) volume
  have := integral_mono_ae (((hU.imul h.i2).sub ip).const_mul s) (integrable_finset_sum _ j3) (gen_ae.mono fun x g => by
    --> x : Cf N;  g : Gen x
    --> ⊢ (fun x => s * ((fun x => U x * ‖ψ x‖ ^ 2) - fun x => pot x * ‖ψ x‖ ^ 2) x) x ≤ (fun a_1 => ∑ i, (∑ i_1 < i, b * (1 / ‖a_1 i - a_1 i_1‖ ^ 2 * ‖ψ a_1‖ ^ 2) + ∑ i_1 ∈ range 3, a * (1 / ‖a_1 i - RC i_1‖ ^ 2 * ‖ψ a_1‖ ^ 2))) x
    have := mul_le_mul_of_nonneg_right (k x g) (sq_nonneg ‖ψ x‖)
    --> this : s * (U x - pot x) * ‖ψ x‖ ^ 2 ≤ hdy a b x * ‖ψ x‖ ^ 2
    simpa only [hdy, add_mul, sum_mul, sub_mul, dv a, dv b, mul_assoc, Pi.sub_apply] using this)
  --> this : ∫ (x : Cf N), s * ((fun x => U x * ‖ψ x‖ ^ 2) - fun x => pot x * ‖ψ x‖ ^ 2) x ∂volume ≤ ∫ (x : Cf N), ∑ i, (∑ i_1 < i, b * (1 / ‖x i - x i_1‖ ^ 2 * ‖ψ x‖ ^ 2) + ∑ i_1 ∈ range 3, a * (1 / ‖x i - RC i_1‖ ^ 2 * ‖ψ x‖ ^ 2)) ∂volume
  rw [integral_const_mul, integral_sub' (hU.imul h.i2) ip, integral_finset_sum _ j3] at this
  --> this : s * (∫ (a : Cf N), U a * ‖ψ a‖ ^ 2 ∂volume - ∫ (a : Cf N), pot a * ‖ψ a‖ ^ 2 ∂volume) ≤ ∑ i, ∫ (a_1 : Cf N), ∑ i_1 < i, b * (1 / ‖a_1 i - a_1 i_1‖ ^ 2 * ‖ψ a_1‖ ^ 2) + ∑ i_1 ∈ range 3, a * (1 / ‖a_1 i - RC i_1‖ ^ 2 * ‖ψ a_1‖ ^ 2)
  rw [En, integral_add (integrable_finset_sum _ fun i _ => h.ik i) ip, integral_finset_sum _ fun i _ => h.ik i, add_sub_add_left_eq_sub, mul_sum]
  --> ⊢ s * ((∫ (x : Cf N), U x * ‖ψ x‖ ^ 2) - ∫ (a : Cf N), pot a * ‖ψ a‖ ^ 2) ≤ ∑ i, (24 * a + 8 * ↑N * b) * ∫ (x : Cf N), kin ψ i x
  refine this.trans (sum_le_sum fun i _ => ?_)
  --> i : Fin N;  x✝ : i ∈ univ
  --> ⊢ ∫ (a_1 : Cf N), ∑ i_1 < i, b * (1 / ‖a_1 i - a_1 i_1‖ ^ 2 * ‖ψ a_1‖ ^ 2) + ∑ i_1 ∈ range 3, a * (1 / ‖a_1 i - RC i_1‖ ^ 2 * ‖ψ a_1‖ ^ 2) ≤ …
  rw [integral_add (integrable_finset_sum _ (j2 i)) (integrable_finset_sum _ (j1 i)), integral_finset_sum _ (j2 i), integral_finset_sum _ (j1 i)]
  --> ⊢ (∑ i_1 < i, ∫ (a : Cf N), b * (1 / ‖a i - a i_1‖ ^ 2 * ‖ψ a‖ ^ 2)) + ∑ i_1 ∈ range 3, ∫ (a_1 : Cf N), … ≤ …
  simp only [integral_const_mul]
  --> ⊢ (∑ x < i, b * ∫ (a : Cf N), 1 / ‖a i - a x‖ ^ 2 * ‖ψ a‖ ^ 2) + ∑ x ∈ range 3, a * ∫ (a : Cf N), 1 / ‖a i - RC x‖ ^ 2 * ‖ψ a‖ ^ 2 ≤ …
  refine (add_le_add (sum_le_sum fun j e => mul_le_mul_of_nonneg_left (h2 i j e).2 hb) (sum_le_sum fun j e => mul_le_mul_of_nonneg_left (h1 i j).2 ha)).trans ?_
  --> ⊢ ∑ i_1 < i, b * (8 * ∫ (x : Cf N), kin ψ i x) + ∑ i_1 ∈ range 3, a * (8 * ∫ (x : Cf N), kin ψ i x) ≤ …
  have p : 0 ≤ ∫ x, kin ψ i x := integral_nonneg fun x => sum_nonneg fun _ _ => by positivity
  have l : (i : ℝ) ≤ N := by exact_mod_cast i.2.le
  simp; /-> ⊢ ↑↑i * (b * (8 * ∫ (x : Cf N), kin ψ i x)) + 3 * (a * (8 * ∫ (x : Cf N), kin ψ i x)) ≤ … -/ nlinarith [mul_nonneg hb p]
lemma PN_perm {ψ : Cf N → ℂ} (h : CS ψ) (c : ℂ) (π : Equiv.Perm (Fin N)) : CS (fun x => c * ψ (x ∘ π)) ∧
    ∀ i x, kin (fun x => c * ψ (x ∘ π)) (π i) x = ‖c‖ ^ 2 * kin ψ i (x ∘ π) := by
  have k : CS fun x => c * ψ (x ∘ π) := ⟨contDiff_const.mul (h.sm.comp (contDiff_pi.2 fun i => contDiff_apply _ _ _)),
    (h.cs.comp_homeomorph (Homeomorph.piCongrLeft (Y := fun _ => Space) π).symm).mul_left⟩
  refine ⟨k, fun i x => ?_⟩
  --> i : Fin N;  x : Cf N
  have e : ∀ j, PN (fun x => c * ψ (x ∘ π)) (π i) j x = c * PN ψ i j (x ∘ π) := fun j => by
    --> j : Fin 3  ⊢ PN (fun x => c * ψ (x ∘ ⇑π)) (π i) j x = c * PN ψ i j (x ∘ ⇑π)
    have a := k.hd (dir (π i) j) x
    --> a : HasDerivAt (fun t => c * ψ ((x + t • dir (π i) j) ∘ ⇑π)) ((fun x => (fderiv ℝ (fun x => c * ψ (x ∘ ⇑π)) x) (dir (π i) j)) x) 0
    have b : ∀ t : ℝ, (x + t • dir (π i) j) ∘ π = x ∘ π + t • dir i j := fun t => by funext l; /-> t : ℝ;  l : Fin N  ⊢ ((x + t • dir (π i) j) ∘ ⇑π) l = (x ∘ ⇑π + t • dir i j) l -/ simp [dir, Pi.single_apply]
    simp only [b] at a
    --> a : HasDerivAt (fun t => c * ψ (x ∘ ⇑π + t • dir i j)) ((fderiv ℝ (fun x => c * ψ (x ∘ ⇑π)) x) (dir (π i) j)) 0
    rw [PN, a.unique ((h.hd _).cmul c _), PN]; simp; /-> ⊢ c * (fderiv ℝ ψ (x ∘ ⇑π)) (dir i j) + Complex.I * ↑(Av (x (π i)) j) * (c * ψ (x ∘ ⇑π)) = c * ((fderiv ℝ ψ (x ∘ ⇑π)) (dir i j) + Complex.I * ↑(Av (x (π i)) j) * ψ (x ∘ ⇑π)) -/ ring
  simp only [kin, e, norm_mul, mul_pow, mul_sum, mul_div_assoc]
lemma int_perm (π : Equiv.Perm (Fin N)) (F : Cf N → ℝ) : ∫ x : Cf N, F (x ∘ π) = ∫ x, F x :=
  ((volume_measurePreserving_piCongrLeft (fun _ => Space) π).symm _).integral_comp' F
end
end PartHardy
section PartRed
open MeasureTheory ComplexConjugate Finset Equiv
noncomputable section
lemma spin_ex {N up : ℕ} {ψ : Cf N → ℂ} (h : St up ψ) (hu : up ≤ N) : ∃ (φ : (Fin N → Fin 2) → Cf N → ℂ) (c : (Fin N → Fin 2) → ℂ),
    ∑ s, ‖c s‖ ^ 2 = 1 ∧ (∀ s, ∃ π : Perm (Fin N), φ s = fun x => c s * ψ (x ∘ π)) ∧
    (∀ s, c s ≠ 0 → ∑ i, ((s i).val : ℝ) = up) ∧ ∀ (ρ : Perm (Fin N)) s x, φ (s ∘ ρ) (x ∘ ρ) = (Perm.sign ρ : ℤ) * φ s x := by
  let z : Fin N → Fin 2 := fun i => if i.val < up then 1 else 0
  have inv : ∀ π : Perm (Fin N), z ∘ π = z → ∀ x, ψ (x ∘ π) = (Perm.sign π : ℤ) * ψ x := by
    intro π
    --> π : Perm (Fin N)
    induction e : π.support.card using Nat.strong_induction_on generalizing π with
    | _ n ih =>
      --> n : ℕ
      --> ih : ∀ m < n, ∀ (π : Perm (Fin N)), #π.support = m → z ∘ ⇑π = z → ∀ (x : Fin N → Space), ψ (x ∘ ⇑π) = ↑↑(Perm.sign π) * ψ x
      --> e : #π.support = n
      intro k x
      --> k : z ∘ ⇑π = z;  x : Fin N → Space
      by_cases o : π = 1
      --> o : π = 1
      · simp [o]
      --> o : ¬π = 1
      obtain ⟨i, hi⟩ : ∃ i, π i ≠ i := by simpa [Perm.ext_iff] using o
      have ki : z (π i) = z i := congrFun k i
      have := ih _ (e ▸ Perm.card_support_swap_mul hi) _ rfl (funext fun j => by
        --> j : Fin N  ⊢ (z ∘ ⇑(swap i (π i) * π)) j = z j
        rw [← congrFun k j]; simp only [Function.comp, Perm.mul_apply, swap_apply_def]; split_ifs <;> simp [*]) (x ∘ swap i (π i))
      --> this : ψ ((x ∘ ⇑(swap i (π i))) ∘ ⇑(swap i (π i) * π)) = ↑↑(Perm.sign (swap i (π i) * π)) * ψ (x ∘ ⇑(swap i (π i)))
      rw [h.2.1 _ _ hi.symm (by simp only [z] at ki; split_ifs at ki <;> simp_all; omega)] at this
      --> this : ψ ((x ∘ ⇑(swap i (π i))) ∘ ⇑(swap i (π i) * π)) = ↑↑(Perm.sign (swap i (π i) * π)) * -ψ x
      simpa [Function.comp_def, hi.symm] using this
  let c := fun s : Fin N → Fin 2 => ∑ π : Perm (Fin N), if s ∘ π = z then (1 : ℂ) else 0
  let f := fun (s : Fin N → Fin 2) (x : Cf N) => ∑ π : Perm (Fin N), if s ∘ π = z then (Perm.sign π : ℤ) * ψ (x ∘ π) else 0
  have ex : ∀ s, ∃ π : Perm (Fin N), (∀ x, f s x = c s * ((Perm.sign π : ℤ) * ψ (x ∘ π))) ∧ (c s ≠ 0 → s ∘ π = z) := fun s => by
    --> s : Fin N → Fin 2
    --> ⊢ ∃ π, (∀ (x : Cf N), f s x = c s * (↑↑(Perm.sign π) * ψ (x ∘ ⇑π))) ∧ (c s ≠ 0 → s ∘ ⇑π = z)
    by_cases k : ∃ π : Perm (Fin N), s ∘ π = z
    --> k : ∃ π, s ∘ ⇑π = z
    · obtain ⟨π, k⟩ := k
      --> π : Perm (Fin N);  k : s ∘ ⇑π = z
      refine ⟨π, fun x => ?_, fun _ => k⟩
      --> x : Cf N  ⊢ f s x = c s * (↑↑(Perm.sign π) * ψ (x ∘ ⇑π))
      rw [sum_mul]; refine sum_congr rfl fun ρ _ => ?_
      --> ρ : Perm (Fin N);  x✝ : ρ ∈ univ
      --> ⊢ (if s ∘ ⇑ρ = z then ↑↑(Perm.sign ρ) * ψ (x ∘ ⇑ρ) else 0) = (if s ∘ ⇑ρ = z then 1 else 0) * (↑↑(Perm.sign π) * ψ (x ∘ ⇑π))
      split_ifs with e
      --> e : s ∘ ⇑ρ = z  ⊢ ↑↑(Perm.sign ρ) * ψ (x ∘ ⇑ρ) = 1 * (↑↑(Perm.sign π) * ψ (x ∘ ⇑π))
      · have := inv (π⁻¹ * ρ) (by nth_rw 1 [← k]; rw [← e]; funext i; simp) (x ∘ π)
        --> this : ψ ((x ∘ ⇑π) ∘ ⇑(π⁻¹ * ρ)) = ↑↑(Perm.sign (π⁻¹ * ρ)) * ψ (x ∘ ⇑π)
        rw [show (x ∘ π) ∘ ⇑(π⁻¹ * ρ) = x ∘ ρ by funext i; simp] at this
        --> this : ψ (x ∘ ⇑ρ) = ↑↑(Perm.sign (π⁻¹ * ρ)) * ψ (x ∘ ⇑π)
        rw [this]; /-> ⊢ ↑↑(Perm.sign ρ) * (↑↑(Perm.sign (π⁻¹ * ρ)) * ψ (x ∘ ⇑π)) = 1 * (↑↑(Perm.sign π) * ψ (x ∘ ⇑π)) -/ rcases Int.units_eq_one_or (Perm.sign ρ) with e | e <;> simp [e]
      --> e : ¬s ∘ ⇑ρ = z  ⊢ 0 = 0 * (↑↑(Perm.sign π) * ψ (x ∘ ⇑π))
      · simp
    --> k : ¬∃ π, s ∘ ⇑π = z
    · push Not at k; /-> k : ∀ (π : Perm (Fin N)), s ∘ ⇑π ≠ z -/ exact ⟨1, by simp [f, c, k]⟩
  choose π a b using ex
  --> π : (Fin N → Fin 2) → Perm (Fin N)
  --> a : ∀ (s : Fin N → Fin 2) (x : Cf N), f s x = c s * (↑↑(Perm.sign (π s)) * ψ (x ∘ ⇑(π s)))
  --> b : ∀ (s : Fin N → Fin 2), c s ≠ 0 → s ∘ ⇑(π s) = z
  have p : 0 < ∑ s, ‖c s‖ ^ 2 := sum_pos' (fun _ _ => sq_nonneg _) ⟨z, mem_univ _, pow_pos (norm_pos_iff.2 (by simp [c]; exact ⟨1, rfl⟩)) 2⟩
  refine ⟨fun s x => ((√(∑ s, ‖c s‖ ^ 2))⁻¹ : ℝ) * f s x, fun s => ((√(∑ s, ‖c s‖ ^ 2))⁻¹ : ℝ) * (c s * (Perm.sign (π s) : ℤ)), ?_,
    fun s => ⟨π s, by simp only [a, mul_assoc]⟩, fun s e => ?_, fun ρ s x => ?_⟩
  --> ⊢ ∑ s, ‖(fun s => ↑(√(∑ s, ‖c s‖ ^ 2))⁻¹ * (c s * ↑↑(Perm.sign (π s)))) s‖ ^ 2 = 1
  · have : ∀ s, ‖((Perm.sign (π s) : ℤ) : ℂ)‖ = 1 := fun s => by rcases Int.units_eq_one_or (Perm.sign (π s)) with e | e <;> simp [e]
    simp only [norm_mul, this, mul_one, mul_pow, ← mul_sum]; /-> ⊢ ‖↑(√(∑ s, ‖c s‖ ^ 2))⁻¹‖ ^ 2 * ∑ i, ‖c i‖ ^ 2 = 1 -/ simp [p.le, p.ne']
  --> s : Fin N → Fin 2;  e : (fun s => ↑(√(∑ s, ‖c s‖ ^ 2))⁻¹ * (c s * ↑↑(Perm.sign (π s)))) s ≠ 0
  --> ⊢ ∑ i, ↑↑(s i) = ↑up
  · rw [← Equiv.sum_comp (π s)]
    --> ⊢ ∑ i, ↑↑(s ((π s) i)) = ↑up
    have := congrFun (b s fun k => e (by simp [k]))
    --> this : ∀ (a : Fin N), (s ∘ ⇑(π s)) a = z a
    simp only [Function.comp] at this
    --> this : ∀ (a : Fin N), s ((π s) a) = z a
    simp [this, z, apply_ite Fin.val, Fin.card_filter_val_lt, hu]
  --> ρ : Perm (Fin N);  s : Fin N → Fin 2;  x : Fin N → Space
  --> ⊢ (fun s x => ↑(√(∑ s, ‖c s‖ ^ 2))⁻¹ * f s x) (s ∘ ⇑ρ) (x ∘ ⇑ρ) = ↑↑(Perm.sign ρ) * (fun s x => ↑(√(∑ s, ‖c s‖ ^ 2))⁻¹ * f s x) s x
  · rw [mul_left_comm]; refine congrArg _ ?_
    --> ⊢ f (s ∘ ⇑ρ) (x ∘ ⇑ρ) = ↑↑(Perm.sign ρ) * f s x
    rw [mul_sum, ← Equiv.sum_comp (Equiv.mulLeft ρ)]; refine sum_congr rfl fun τ _ => ?_
    --> τ : Perm (Fin N);  x✝ : τ ∈ univ
    --> ⊢ (if (s ∘ ⇑ρ) ∘ ⇑τ = z then ↑↑(Perm.sign τ) * ψ ((x ∘ ⇑ρ) ∘ ⇑τ) else 0) = ↑↑(Perm.sign ρ) * if s ∘ ⇑((Equiv.mulLeft ρ) τ) = z then ↑↑(Perm.sign ((Equiv.mulLeft ρ) τ)) * ψ (x ∘ ⇑((Equiv.mulLeft ρ) τ)) else 0
    rcases Int.units_eq_one_or (Perm.sign ρ) with e | e <;> simp [e, Function.comp_assoc]
lemma pure_inner {n : ℕ} {u : FS} (h : ∀ l, l.length ≠ n → u l = 0) (v) : inner ℂ u v = FS.I n u v :=
  tsum_eq_single n fun k e => by
    --> ⊢ FS.I k u v = 0
    have : ∀ (s : Fin k → Fin 2) x, u (lst s x) = 0 := fun s x => h _ (by simpa)
    simp [FS.I, this]
lemma pure_norm {n : ℕ} {u : FS} (h : ∀ l, l.length ≠ n → u l = 0) :
    ‖u‖ ^ 2 = (n.factorial : ℝ)⁻¹ * ∑ s : Fin n → Fin 2, ∫ x, ‖u (lst s x)‖ ^ 2 := by
  rw [← real_inner_self_eq_norm_sq, FS.rinner, pure_inner h, FS.I_self]; /-> ⊢ (↑((↑n.factorial)⁻¹ * …)).re = (↑n.factorial)⁻¹ * ∑ s, ∫ (x : Cf n), ‖↑u (lst s x)‖ ^ 2 -/ rfl
lemma pure_fub {α : Type} [MeasureSpace α] [SFinite (volume : Measure α)] [Env α] {n : ℕ} {V : α → FS} (v : VD Env.w V) (h : ∀ a l, l.length ≠ n → V a l = 0) {f : α → ℝ} (b : Bd f) :
    (∀ s : Fin n → Fin 2, Integrable (fun p : α × Cf n => f p.1 * ‖V p.1 (lst s p.2)‖ ^ 2) (volume.prod volume)) ∧
    ∫ a, f a * ‖V a‖ ^ 2 = (n.factorial : ℝ)⁻¹ * ∑ s : Fin n → Fin 2, ∫ p : α × Cf n, f p.1 * ‖V p.1 (lst s p.2)‖ ^ 2 := by
  have i : ∀ s : Fin n → Fin 2, Integrable (fun p : α × Cf n => f p.1 * ‖V p.1 (lst s p.2)‖ ^ 2) (volume.prod volume) := fun s => by
    --> s : Fin n → Fin 2  ⊢ Integrable (fun p => f p.1 * ‖↑(V p.1) (lst s p.2)‖ ^ 2) (volume.prod volume)
    have := ((((v.dom n s).mono fun p => mul_le_one₀ (envN_le _) (Env.pos _).le (Env.le _)).bmul (v.dom n s)).int (envN_int.mul_prod Env.int)).norm.swap
    --> this : Integrable ((fun a => ‖↑(V a.2) (lst s a.1) * ↑(V a.2) (lst s a.1)‖) ∘ Prod.swap) (volume.prod volume)
    exact (b.comp measurable_fst).imul (by simpa [sq, Function.comp_def] using this)
  refine ⟨i, ?_⟩
  --> ⊢ ∫ (a : α), f a * ‖V a‖ ^ 2 = (↑n.factorial)⁻¹ * ∑ s, ∫ (p : α × Cf n), f p.1 * ‖↑(V p.1) (lst s p.2)‖ ^ 2
  simp only [Measure.volume_eq_prod, integral_prod _ (i _)]
  --> ⊢ ∫ (a : α), f a * ‖V a‖ ^ 2 = (↑n.factorial)⁻¹ * ∑ x, ∫ (x_1 : α) (y : Cf n), f x_1 * ‖↑(V x_1) (lst x y)‖ ^ 2
  rw [← integral_finset_sum _ fun s _ => (i s).integral_prod_left]
  --> ⊢ ∫ (a : α), f a * ‖V a‖ ^ 2 = (↑n.factorial)⁻¹ * ∫ (a : α), ∑ i, ∫ (y : Cf n), f (a, y).1 * ‖↑(V (a, y).1) (lst i (a, y).2)‖ ^ 2
  simp only [pure_norm (h _), mul_left_comm (f _), integral_const_mul, ← mul_sum]
structure Dens (Ψ : FS) (σ : Fin 2) (Ex : (SW → ℝ) → ℝ → Prop) : Prop where
  add : ∀ {f g a b}, Ex f a → Ex g b → Ex (fun u => f u + g u) (a + b)
  cmul : ∀ (c : ℝ) {f a}, Ex f a → Ex (fun u => c * f u) (c * a)
  zero : Ex (fun _ => 0) 0
  pos : ∀ {f a}, Ex f a → (∀ u, 0 ≤ f u) → 0 ≤ a
  gam : ∀ f g : Orb, Ex (fun u => inner ℝ (inner ℂ f u.o) (inner ℂ g u.o)) (inner ℝ (ann σ f Ψ) (ann σ g Ψ))
  res : ∀ {V : Space → ℝ}, Bd V → ∀ (n) (χ : ℕ → Orb), Ex (fun u => ∫ x, V x * ‖u x - ∑ b ∈ range n, χ b x * inner ℂ (χ b) u.o‖ ^ 2)
    (∫ x, V x * ‖pt σ x Ψ - ∑ b ∈ range n, χ b x • ann σ (χ b) Ψ‖ ^ 2)
lemma Dens.sum {Ψ σ Ex} (D : Dens Ψ σ Ex) (n) {f : ℕ → SW → ℝ} {a : ℕ → ℝ} (h : ∀ i < n, Ex (f i) (a i)) :
    Ex (fun u => ∑ i ∈ range n, f i u) (∑ i ∈ range n, a i) := by
  induction n with
  --> h : ∀ i < 0, Ex (f i) (a i)  ⊢ Ex (fun u => ∑ i ∈ range 0, f i u) (∑ i ∈ range 0, a i)
  | zero => exact D.zero
  --> i : (∀ i < n, Ex (f i) (a i)) → Ex (fun u => ∑ i ∈ range n, f i u) (∑ i ∈ range n, a i)
  --> h : ∀ i < n + 1, Ex (f i) (a i)
  --> ⊢ Ex (fun u => ∑ i ∈ range (n + 1), f i u) (∑ i ∈ range (n + 1), a i)
  | succ n i => simp only [sum_range_succ]; /-> ⊢ Ex (fun u => ∑ i ∈ range n, f i u + f n u) (∑ i ∈ range n, a i + a n) -/ exact D.add (i fun j e => h j (by omega)) (h n (by omega))
set_option maxHeartbeats 1000000 in
theorem reduce {n up : ℕ} {ψ : Cf (n + 2) → ℂ} (h : St up ψ) (hu : up ≤ n + 2) : ∃ Ψ : FS, ‖Ψ‖ = 1 ∧
    (∀ V, Bd V → rho Ψ V = ∫ x, (∑ i, V (x i)) * ‖ψ x‖ ^ 2) ∧ (∫ x, ‖pt 1 x Ψ‖ ^ 2 = up) ∧
    (∀ W, Bd W → pr Ψ W = ∫ x, (∑ i, ∑ j, if i = j then 0 else W (x i, x j)) * ‖ψ x‖ ^ 2) ∧
    ∃ t : Fin 2 → ℝ, ∑ σ, t σ = ∑ i, ∫ x, kin ψ i x ∧ ∀ σ, ∃ Ex, Dens Ψ σ Ex ∧ Ex Tq (t σ) := by
  obtain ⟨φ, c, c1, rep, cnt, an⟩ := spin_ex h hu
  --> φ : (Fin (n + 2) → Fin 2) → Cf (n + 2) → ℂ;  c : (Fin (n + 2) → Fin 2) → ℂ;  c1 : ∑ s, ‖c s‖ ^ 2 = 1
  --> rep : ∀ (s : Fin (n + 2) → Fin 2), ∃ π, φ s = fun x => c s * ψ (x ∘ ⇑π)
  --> cnt : ∀ (s : Fin (n + 2) → Fin 2), c s ≠ 0 → ∑ i, ↑↑(s i) = ↑up
  --> an : ∀ (ρ : Perm (Fin (n + 2))) (s : Fin (n + 2) → Fin 2) (x : Fin (n + 2) → Space), φ (s ∘ ⇑ρ) (x ∘ ⇑ρ) = ↑↑(Perm.sign ρ) * φ s x
  choose π rep using rep
  --> π : (Fin (n + 2) → Fin 2) → Perm (Fin (n + 2))
  --> rep : ∀ (s : Fin (n + 2) → Fin 2), φ s = fun x => c s * ψ (x ∘ ⇑(π s))
  have cs : ∀ s, CS (φ s) := fun s => rep s ▸ (PN_perm h.1 _ _).1
  have sg : ∀ ρ : Perm (Fin (n + 2)), ‖((Perm.sign ρ : ℤ) : ℂ)‖ = 1 := fun s => by rcases Int.units_eq_one_or (Perm.sign s) with e | e <;> simp [e]
  obtain ⟨r, r2⟩ : ∃ r : ℂ, ‖r‖ ^ 2 = (n + 2).factorial := ⟨(√((n + 2).factorial : ℝ) : ℝ), by simp⟩
  obtain ⟨Ψ, pu, ev⟩ : ∃ Ψ : FS, (∀ l, l.length ≠ n + 2 → Ψ l = 0) ∧ ∀ s x, Ψ (lst s x) = r * φ s x := by
    let F : Raw := fun l => if l.length = n + 2 then r * φ (fun i => (l.getD i 0).1) (fun i => (l.getD i 0).2) else 0
    have ev : ∀ s x, F (lst s x) = r * φ s x := fun s x => by
      --> s : Fin (n + 2) → Fin 2;  x : Cf (n + 2)  ⊢ F (lst s x) = r * φ s x
      have : ∀ i : Fin (n + 2), (lst s x).getD i 0 = (s i, x i) := fun i => by rw [List.getD_eq_getElem _ _ (by simp)]; /-> i : Fin (n + 2)  ⊢ (lst s x)[↑i] = (s i, x i) -/ exact List.getElem_ofFn _
      simp only [F, lst_len, this, if_true]
    refine ⟨FS.mk F ⟨fun k s => ?_, fun k x y l => ?_, n + 3, fun l e => if_neg (by omega)⟩, fun l e => if_neg e, ev⟩
    --> k : ℕ;  s : Fin k → Fin 2  ⊢ Dom envN fun x => F (lst s x)
    · by_cases e : k = n + 2
      --> e : k = n + 2
      · subst e; simp only [ev]
        --> s : Fin (n + 2) → Fin 2  ⊢ Dom envN fun x => r * φ s x
        have c := (cs s).sm.continuous
        --> c1 : ∑ s, ‖c✝ s‖ ^ 2 = 1;  cnt : ∀ (s : Fin (n + 2) → Fin 2), c✝ s ≠ 0 → ∑ i, ↑↑(s i) = ↑up
        --> rep : ∀ (s : Fin (n + 2) → Fin 2), φ s = fun x => c✝ s * ψ (x ∘ ⇑(π s));  c : Continuous (φ s)
        obtain ⟨C, b⟩ := Continuous.bounded_above_of_compact_support (f := fun x => (envN x)⁻¹ * ‖φ s x‖)
          (((continuous_finset_prod _ fun i _ => Continuous.rpow_const (by fun_prop) fun x => Or.inl (by positivity)).inv₀ fun x => (envN_pos x).ne').mul c.norm) (cs s).cs.norm.mul_left
        --> C : ℝ;  b : ∀ (x : Cf (n + 2)), ‖(envN x)⁻¹ * ‖φ s x‖‖ ≤ C
        exact Dom.cmul _ ⟨c.measurable, C, (norm_nonneg _).trans (b 0), fun x => (inv_mul_le_iff₀' (envN_pos x)).1 ((le_abs_self _).trans (b x))⟩
      --> e : ¬k = n + 2
      · simp only [F, lst_len, e, if_false]; /-> ⊢ Dom envN fun x => 0 -/ exact Dom.zero
    --> k : List XX;  x y : XX;  l : List XX  ⊢ F (k ++ x :: y :: l) = -F (k ++ y :: x :: l)
    · simp only [F, List.length_append, List.length_cons]
      --> ⊢ (if k.length + (l.length + 1 + 1) = n + 2 then r * φ (fun i => ((k ++ x :: y :: l).getD (↑i) 0).1) fun i => ((k ++ x :: y :: l).getD (↑i) 0).2 else 0) = -if k.length + (l.length + 1 + 1) = n + 2 then r * φ (fun i => ((k ++ y :: x :: l).getD (↑i) 0).1) fun i => ((k ++ y :: x :: l).getD (↑i) 0).2 else 0
      split_ifs with e
      --> e : k.length + (l.length + 1 + 1) = n + 2  ⊢ (r * …) = -(r * …)
      · have q : ∀ i : Fin (n + 2), (k ++ x :: y :: l).getD i 0 = (k ++ y :: x :: l).getD (swap ⟨k.length, by omega⟩ ⟨k.length + 1, by omega⟩ i : Fin (n + 2)) 0 := fun i => by
          --> i : Fin (n + 2)
          --> ⊢ (k ++ x :: y :: l).getD (↑i) 0 = (k ++ y :: x :: l).getD (↑((swap ⟨k.length, ⋯⟩ ⟨k.length + 1, ⋯⟩) i)) 0
          simp only [swap_apply_def, Fin.ext_iff]; /-> ⊢ (k ++ x :: y :: l).getD (↑i) 0 = (k ++ y :: x :: l).getD (↑(if ↑i = k.length then ⟨k.length + 1, ⋯⟩ else if ↑i = k.length + 1 then ⟨k.length, ⋯⟩ else i)) 0 -/ split_ifs <;> grind
        simp only [q]
        --> ⊢ (r * φ (fun i => ((k ++ y :: x :: l).getD (↑((swap ⟨k.length, ⋯⟩ ⟨k.length + 1, ⋯⟩) i)) 0).1) fun i => ((k ++ y :: x :: l).getD (↑((swap ⟨k.length, ⋯⟩ ⟨k.length + 1, ⋯⟩) i)) 0).2) = …
        refine (congrArg _ (an (swap _ _) (fun i => ((k ++ y :: x :: l).getD i 0).1) fun i => ((k ++ y :: x :: l).getD i 0).2)).trans ?_
        --> ⊢ r * (↑↑(Perm.sign …) * …) = -(r * φ (fun i => ((k ++ y :: x :: l).getD (↑i) 0).1) fun i => ((k ++ y :: x :: l).getD (↑i) 0).2)
        rw [Perm.sign_swap (by simp)]; /-> ⊢ r * (↑↑(-1) * …) = … -/ simp
      --> e : ¬k.length + (l.length + 1 + 1) = n + 2  ⊢ 0 = -0
      · simp
  have mv : ∀ (ρ : Perm (Fin (n + 2))) (F : (Fin (n + 2) → Fin 2) → Cf (n + 2) → ℝ), ∑ s : Fin (n + 2) → Fin 2, ∫ x : Cf (n + 2), F (s ∘ ρ) (x ∘ ρ) = ∑ s, ∫ x, F s x := fun ρ F => by
    --> ρ : Perm (Fin (n + 2));  F : (Fin (n + 2) → Fin 2) → Cf (n + 2) → ℝ
    --> ⊢ ∑ s, ∫ (x : Cf (n + 2)), F (s ∘ ⇑ρ) (x ∘ ⇑ρ) = ∑ s, ∫ (x : Cf (n + 2)), F s x
    simp only [int_perm]; /-> ⊢ ∑ x, ∫ (x_1 : Cf (n + 2)), F (x ∘ ⇑ρ) x_1 = ∑ s, ∫ (x : Cf (n + 2)), F s x -/ exact (ρ.symm.arrowCongr (Equiv.refl _)).sum_comp fun s => ∫ x, F s x
  have sym : ∀ U : Cf (n + 2) → ℝ, (∀ (ρ : Perm (Fin (n + 2))) x, U (x ∘ ρ) = U x) → ∀ s, ∫ x, U x * ‖φ s x‖ ^ 2 = ‖c s‖ ^ 2 * ∫ x, U x * ‖ψ x‖ ^ 2 := fun U k s => by
    --> U : Cf (n + 2) → ℝ;  k : ∀ (ρ : Perm (Fin (n + 2))) (x : Fin (n + 2) → Space), U (x ∘ ⇑ρ) = U x
    --> s : Fin (n + 2) → Fin 2
    --> ⊢ ∫ (x : Cf (n + 2)), U x * ‖φ s x‖ ^ 2 = ‖c s‖ ^ 2 * ∫ (x : Cf (n + 2)), U x * ‖ψ x‖ ^ 2
    rw [← int_perm (π s) fun x => U x * ‖ψ x‖ ^ 2]; /-> ⊢ ∫ (x : Cf (n + 2)), U x * ‖φ s x‖ ^ 2 = ‖c s‖ ^ 2 * ∫ (x : Cf (n + 2)), U (x ∘ ⇑(π s)) * ‖ψ (x ∘ ⇑(π s))‖ ^ 2 -/ simp only [rep, k, norm_mul, mul_pow, mul_left_comm (U _), integral_const_mul]
  have nm : ∀ s, ∫ x, ‖φ s x‖ ^ 2 = ‖c s‖ ^ 2 := by simpa [h.2.2] using sym 1 (by simp)
  have fc : ∀ t : ℝ, ((n + 1).factorial : ℝ)⁻¹ * ((n + 2).factorial * t) = ∑ _i : Fin (n + 2), t := fun t => by
    --> t : ℝ  ⊢ (↑(n + 1).factorial)⁻¹ * (↑(n + 2).factorial * t) = ∑ _i, t
    rw [Nat.factorial_succ (n + 1)]; simp; field_simp; /-> ⊢ (↑n + 1 + 1) * t = t * (↑n + 2) -/ ring
  have one : ∀ V : Fin 2 → Space → ℝ, (∀ σ, Bd (V σ)) → ∑ σ, ∫ x, V σ x * ‖pt σ x Ψ‖ ^ 2 = ∑ s, ∫ x, (∑ i, V (s i) (x i)) * ‖φ s x‖ ^ 2 := fun V b => by
    --> V : Fin 2 → Space → ℝ;  b : ∀ (σ : Fin 2), Bd (V σ)
    --> ⊢ ∑ σ, ∫ (x : Space), V σ x * ‖(pt σ x) Ψ‖ ^ 2 = ∑ s, ∫ (x : Cf (n + 2)), (∑ i, V (s i) (x i)) * ‖φ s x‖ ^ 2
    simp only [sum_mul, integral_finset_sum _ fun i _ => ((b _).comp (measurable_pi_apply i)).imul (cs _).i2]
    --> ⊢ ∑ σ, ∫ (x : Space), V σ x * ‖(pt σ x) Ψ‖ ^ 2 = ∑ x, ∑ i, ∫ (a : Cf (n + 2)), V (x i) (a i) * ‖φ x a‖ ^ 2
    rw [sum_comm, sum_congr rfl fun σ _ => (pure_fub (n := n + 1) (VD.pt1 σ Ψ) (fun a l e => pu _ (by simpa)) (b σ)).2]
    --> ⊢ ∑ σ, (↑(n + 1).factorial)⁻¹ * ∑ s, ∫ (p : Space × Cf (n + 1)), V σ p.1 * ‖↑((pt σ p.1) Ψ) (lst s p.2)‖ ^ 2 = ∑ y, ∑ x, ∫ (a : Cf (n + 2)), V (x y) (a y) * ‖φ x a‖ ^ 2
    simp only [pt_apply, ← lst_cons, ev, norm_mul, mul_pow, r2, mul_left_comm (V _ _), integral_const_mul, ← mul_sum, fc]
    --> ⊢ ∑ x, ∑ _i, ∑ i, ∫ (a : Space × Cf (n + 1)), V x a.1 * ‖φ (Fin.cons x i) (Fin.cons a.1 a.2)‖ ^ 2 = …
    rw [sum_comm]
    --> ⊢ ∑ y, ∑ x, … = …
    refine sum_congr rfl fun i _ => Eq.trans ?_ (mv (swap 0 i) _)
    --> i : Fin (n + 2);  x✝ : i ∈ univ
    --> ⊢ … = ∑ s, ∫ (x : Cf (n + 2)), V ((s ∘ ⇑(swap 0 i)) i) ((x ∘ ⇑(swap 0 i)) i) * ‖φ (s ∘ ⇑(swap 0 i)) (x ∘ ⇑(swap 0 i))‖ ^ 2
    simp only [an, norm_mul, sg, one_mul]; rw [sum_cons2 (n := n + 1)]; simp only [int_cons (n := n + 1)]; /-> ⊢ … = ∑ x, ∑ x_1, ∫ (p : Space × Cf (n + 1)), V ((Fin.cons x x_1 ∘ ⇑(swap 0 i)) i) ((Fin.cons p.1 p.2 ∘ ⇑(swap 0 i)) i) * ‖φ (Fin.cons x x_1) (Fin.cons p.1 p.2)‖ ^ 2 -/ simp
  refine ⟨Ψ, ?_, fun V b => ?_, ?_, fun W b => ?_, ?_⟩
  --> ⊢ ‖Ψ‖ = 1
  · rw [← sq_eq_sq₀ (norm_nonneg _) zero_le_one, pure_norm pu]
    --> ⊢ (↑(n + 2).factorial)⁻¹ * ∑ s, ∫ (x : Cf (n + 2)), ‖↑Ψ (lst s x)‖ ^ 2 = 1 ^ 2
    simp only [ev, norm_mul, mul_pow, r2, integral_const_mul, ← mul_sum, nm, c1]; /-> ⊢ (↑(n + 2).factorial)⁻¹ * (↑(n + 2).factorial * 1) = 1 ^ 2 -/ field_simp
  --> V : Space → ℝ;  b : Bd V  ⊢ rho Ψ V = ∫ (x : Cf (n + 2)), (∑ i, V (x i)) * ‖ψ x‖ ^ 2
  · rw [rho, one (fun _ => V) fun _ => b]
    --> ⊢ ∑ s, ∫ (x : Cf (n + 2)), (∑ i, V (x i)) * ‖φ s x‖ ^ 2 = ∫ (x : Cf (n + 2)), (∑ i, V (x i)) * ‖ψ x‖ ^ 2
    simp only [sym (fun x => ∑ i, V (x i)) fun ρ x => Equiv.sum_comp ρ fun i => V (x i), ← sum_mul _ (fun s => ‖c s‖ ^ 2), c1, one_mul]
  --> ⊢ ∫ (x : Space), ‖(pt 1 x) Ψ‖ ^ 2 = ↑up
  · have := one (fun σ _ => σ.val) fun _ => Bd.const _
    --> this : ∑ σ, ∫ (x : Space), ↑↑σ * ‖(pt σ x) Ψ‖ ^ 2 = ∑ s, ∫ (x : Cf (n + 2)), (∑ i, ↑↑(s i)) * ‖φ s x‖ ^ 2
    simp only [integral_const_mul, nm] at this
    --> this : ∑ x, ↑↑x * ∫ (a : Space), ‖(pt x a) Ψ‖ ^ 2 = ∑ x, (∑ i, ↑↑(x i)) * ‖c x‖ ^ 2
    refine Eq.trans (by simp) (this.trans ?_)
    --> ⊢ ∑ x, (∑ i, ↑↑(x i)) * ‖c x‖ ^ 2 = ↑up
    rw [← mul_one (up : ℝ), ← c1, mul_sum]; refine sum_congr rfl fun s _ => ?_
    --> s : Fin (n + 2) → Fin 2;  x✝ : s ∈ univ  ⊢ (∑ i, ↑↑(s i)) * ‖c s‖ ^ 2 = ↑up * ‖c s‖ ^ 2
    by_cases e : c s = 0 <;> simp [e, cnt]
  --> W : S2 → ℝ;  b : Bd W
  --> ⊢ pr Ψ W = ∫ (x : Cf (n + 2)), (∑ i, ∑ j, if i = j then 0 else W (x i, x j)) * ‖ψ x‖ ^ 2
  · have := sum_congr (s₁ := univ) rfl fun s _ => sym (fun x => ∑ i, ∑ j, if i = j then 0 else W (x i, x j)) (fun ρ x => by
      --> s : Fin (n + 2) → Fin 2;  x✝ : s ∈ univ;  ρ : Perm (Fin (n + 2));  x : Fin (n + 2) → Space
      --> ⊢ (∑ i, ∑ j, if i = j then 0 else W ((x ∘ ⇑ρ) i, (x ∘ ⇑ρ) j)) = ∑ i, ∑ j, if i = j then 0 else W (x i, x j)
      refine Fintype.sum_equiv ρ _ _ fun i => Fintype.sum_equiv ρ _ _ fun j => by simp) s
    --> this : ∑ s, ∫ (x : Cf (n + 2)), (∑ i, ∑ j, if i = j then 0 else W (x i, x j)) * ‖φ s x‖ ^ 2 = ∑ s, ‖c s‖ ^ 2 * ∫ (x : Cf (n + 2)), (∑ i, ∑ j, if i = j then 0 else W (x i, x j)) * ‖ψ x‖ ^ 2
    rw [← sum_mul, c1, one_mul] at this
    --> this : ∑ s, ∫ (x : Cf (n + 2)), (∑ i, ∑ j, if i = j then 0 else W (x i, x j)) * ‖φ s x‖ ^ 2 = ∫ (x : Cf (n + 2)), (∑ i, ∑ j, if i = j then 0 else W (x i, x j)) * ‖ψ x‖ ^ 2
    have i1 : ∀ s (i j : Fin (n + 2)), Integrable fun x => (if i = j then 0 else W (x i, x j)) * ‖φ s x‖ ^ 2 := fun s i j => by
      --> s : Fin (n + 2) → Fin 2;  i j : Fin (n + 2)
      --> ⊢ Integrable (fun x => (if i = j then 0 else W (x i, x j)) * ‖φ s x‖ ^ 2) volume
      split_ifs; simp; /-> h✝ : ¬i = j  ⊢ Integrable (fun x => W (x i, x j) * ‖φ s x‖ ^ 2) volume -/ exact (b.comp (by fun_prop)).imul (cs s).i2
    rw [← this]
    --> ⊢ pr Ψ W = ∑ s, ∫ (x : Cf (n + 2)), (∑ i, ∑ j, if i = j then 0 else W (x i, x j)) * ‖φ s x‖ ^ 2
    simp only [sum_mul, integral_finset_sum _ fun i _ => integrable_finset_sum univ fun j _ => i1 _ i j, integral_finset_sum _ fun j _ => i1 _ _ j]
    --> ⊢ pr Ψ W = ∑ x, ∑ x_1, ∑ i, ∫ (a : Cf (n + 2)), (if x_1 = i then 0 else W (a x_1, a i)) * ‖φ x a‖ ^ 2 ∂volume
    have e : ∀ i j : Fin (n + 2), ∑ s, ∫ x, (if i = j then 0 else W (x i, x j)) * ‖φ s x‖ ^ 2 = (1 - if i = j then 1 else 0) * ∑ s, ∫ x, W (x 0, x 1) * ‖φ s x‖ ^ 2 := fun i j => by
      --> i j : Fin (n + 2)
      --> ⊢ ∑ s, ∫ (x : Cf (n + 2)), (if i = j then 0 else W (x i, x j)) * ‖φ s x‖ ^ 2 = (1 - if i = j then 1 else 0) * ∑ s, ∫ (x : Cf (n + 2)), W (x 0, x 1) * ‖φ s x‖ ^ 2
      split_ifs with e; /-> e : i = j  ⊢ ∑ x, ∫ (x_1 : Cf (n + 2)), 0 * ‖φ x x_1‖ ^ 2 = (1 - 1) * ∑ s, ∫ (x : Cf (n + 2)), W (x 0, x 1) * ‖φ s x‖ ^ 2 -/ simp
      --> e : ¬i = j  ⊢ ∑ x, ∫ (x_1 : Cf (n + 2)), W (x_1 i, x_1 j) * ‖φ x x_1‖ ^ 2 = (1 - 0) * …
      obtain ⟨ρ, a, b⟩ : ∃ ρ : Perm (Fin (n + 2)), ρ i = 0 ∧ ρ j = 1 := ⟨swap (swap i 0 j) 1 * swap i 0, by
        --> ⊢ (swap ((swap i 0) j) 1 * swap i 0) i = 0
        rw [Perm.mul_apply, swap_apply_left, swap_apply_of_ne_of_ne _ (by simp)]; rw [Ne, eq_comm, swap_apply_eq_iff, swap_apply_right]; exact Ne.symm e, by simp⟩
      rw [← mv ρ]; simp only [an, norm_mul, sg]; /-> ⊢ ∑ x, ∫ (x_1 : Cf (n + 2)), W ((x_1 ∘ ⇑ρ) i, (x_1 ∘ ⇑ρ) j) * (1 * ‖φ x x_1‖) ^ 2 = … -/ simp [a, b]
    rw [sum_comm]; simp only [sum_comm (s := (univ : Finset (Fin (n + 2) → Fin 2))), e, ← sum_mul, pr]
    --> ⊢ ∑ σ, ∑ τ, ∫ (p : S2), W p * ‖(pt τ p.2) ((pt σ p.1) Ψ)‖ ^ 2 = (∑ i, ∑ i_1, (1 - if i = i_1 then 1 else 0)) * ∑ s, ∫ (x : Cf (n + 2)), W (x 0, x 1) * ‖φ s x‖ ^ 2
    rw [sum_congr rfl fun σ _ => sum_congr rfl fun τ _ => (pure_fub (n := n) (VD.pt2 σ τ Ψ) (fun a l e => pu _ (by simpa)) b).2]
    --> ⊢ ∑ σ, ∑ τ, (↑n.factorial)⁻¹ * ∑ s, ∫ (p : S2 × Cf n), W p.1 * ‖↑((pt τ p.1.2) ((pt σ p.1.1) Ψ)) (lst s p.2)‖ ^ 2 = …
    simp only [pt_apply, ← lst_cons, ev, norm_mul, mul_pow, r2, mul_left_comm (W _), integral_const_mul, ← mul_sum]
    --> ⊢ (↑n.factorial)⁻¹ * (↑(n + 2).factorial * ∑ i, ∑ i_1, ∑ i_2, ∫ (a : S2 × Cf n), W a.1 * ‖φ (Fin.cons i (Fin.cons i_1 i_2)) (Fin.cons a.1.1 (Fin.cons a.1.2 a.2))‖ ^ 2) = …
    rw [← mul_assoc]; congr 1
    --> ⊢ (↑n.factorial)⁻¹ * ↑(n + 2).factorial = ∑ i, ∑ i_1, (1 - if i = i_1 then 1 else 0)
    · simp [Nat.factorial_succ]; field_simp; /-> ⊢ (↑n + 1) * (↑n + 1 + 1) = (↑n + 2) * (↑n + 2 - 1) -/ ring
    --> ⊢ ∑ i, ∑ i_1, ∑ i_2, ∫ (a : S2 × Cf n), W a.1 * ‖φ (Fin.cons i (Fin.cons i_1 i_2)) (Fin.cons a.1.1 (Fin.cons a.1.2 a.2))‖ ^ 2 = ∑ s, ∫ (x : Cf (n + 2)), W (x 0, x 1) * ‖φ s x‖ ^ 2
    rw [sum_cons2 (n := n + 1)]; simp only [sum_cons2 (n := n)]
    --> ⊢ … = ∑ x, ∑ σ, ∑ s, ∫ (x_1 : Cf (n + 2)), W (x_1 0, x_1 1) * ‖φ (Fin.cons x (Fin.cons σ s)) x_1‖ ^ 2
    refine sum_congr rfl fun σ _ => sum_congr rfl fun τ _ => sum_congr rfl fun s _ => ?_
    --> σ : Fin 2;  x✝² : σ ∈ univ;  τ : Fin 2;  x✝¹ : τ ∈ univ;  s : Fin n → Fin 2;  x✝ : s ∈ univ
    --> ⊢ ∫ (a : S2 × Cf n), W a.1 * ‖φ (Fin.cons σ (Fin.cons τ s)) …‖ ^ 2 = ∫ (x : Cf (n + 2)), W (x 0, x 1) * ‖φ (Fin.cons σ (Fin.cons τ s)) x‖ ^ 2
    obtain ⟨e, m, k⟩ := cons_mp (n := n)
    --> e : Space × Cf n ≃ᵐ Cf (n + 1);  m : MeasurePreserving (⇑e) volume volume
    --> k : ∀ (p : Space × Cf n), e p = Fin.cons p.1 p.2
    have : MeasurePreserving (MeasurableEquiv.prodAssoc.trans ((MeasurableEquiv.refl Space).prodCongr e)) :=
      ((MeasurePreserving.id volume).prod m).comp volume_preserving_prodAssoc
    rw [int_cons, ← this.integral_comp']; congr 1; ext p
    --> p : S2 × Cf n  ⊢ (long)
    simp [MeasurableEquiv.prodAssoc, MeasurableEquiv.prodCongr, k]
  --> ⊢ ∃ t, ∑ σ, t σ = ∑ i, ∫ (x : Cf (n + 2)), kin ψ i x ∧ ∀ (σ : Fin 2), ∃ Ex, Dens Ψ σ Ex ∧ Ex Tq (t σ)
  have sw : ∀ s (Y : Cf (n + 1)), Sw fun x => φ s (Fin.cons x Y) := fun s Y =>
    Sw.cs ((cs s).sm.comp (contDiff_pi.2 (Fin.cases contDiff_id fun j => contDiff_const)))
      (HasCompactSupport.intro ((cs s).cs.image (continuous_apply 0)) fun x k => image_eq_zero_of_notMem_tsupport fun e => k ⟨_, e, rfl⟩)
  let sl := fun σ s Y => SW.mk _ ((sw (Fin.cons σ s) Y).cmul r)
  have se : ∀ σ s Y x, sl σ s Y x = Ψ ((σ, x) :: lst s Y) := fun σ s Y x => by rw [← lst_cons, ev]; /-> σ : Fin 2;  s : Fin (n + 1) → Fin 2;  Y : Cf (n + 1);  x : Space  ⊢ ↑(sl σ s Y) x = r * φ (Fin.cons σ s) (Fin.cons x Y) -/ rfl
  have sa : ∀ σ s Y f, inner ℂ f (sl σ s Y).o = ann σ f Ψ (lst s Y) := fun σ s Y f => by simp only [Orb.inner_def, ann_apply, SW.o_apply, se]
  have tq : ∀ σ s Y, Tq (sl σ s Y) = (n + 2).factorial * ∫ x, kin (φ (Fin.cons σ s)) 0 (Fin.cons x Y) := fun σ s Y => by
    --> σ : Fin 2;  s : Fin (n + 1) → Fin 2;  Y : Cf (n + 1)
    --> ⊢ Tq (sl σ s Y) = ↑(n + 2).factorial * ∫ (x : Space), kin (φ (Fin.cons σ s)) 0 (Fin.cons x Y)
    simp only [Tq, SW.norm_sq]
    --> ⊢ (∑ x, ∫ (x_1 : Space), ‖↑((Pm x) (sl σ s Y)) x_1‖ ^ 2) / 2 = …
    rw [← integral_finset_sum _ fun k _ => SW.int2 _, ← integral_div, ← integral_const_mul]; congr 1; ext x
    --> x : Space
    --> ⊢ (∑ i, ‖↑((Pm i) (sl σ s Y)) x‖ ^ 2) / 2 = ↑(n + 2).factorial * kin (φ (Fin.cons σ s)) 0 (Fin.cons x Y)
    rw [kin, sum_div, mul_sum]; refine sum_congr rfl fun k _ => ?_
    --> k : Fin 3;  x✝ : k ∈ univ
    --> ⊢ ‖↑((Pm k) (sl σ s Y)) x‖ ^ 2 / 2 = ↑(n + 2).factorial * (‖PN (φ (Fin.cons σ s)) 0 k (Fin.cons x Y)‖ ^ 2 / 2)
    have d : HD (ee k) (fun x => φ (Fin.cons σ s) (Fin.cons x Y)) fun x => fderiv ℝ (φ (Fin.cons σ s)) (Fin.cons x Y) (dir 0 k) := fun x => by
      --> ⊢ HasDerivAt (fun t => (fun x => φ (Fin.cons σ s) (Fin.cons x Y)) (x + t • ee k)) ((fun x => (fderiv ℝ (φ (Fin.cons σ s)) (Fin.cons x Y)) (dir 0 k)) x) 0
      have e : ∀ t : ℝ, (Fin.cons (x + t • ee k) Y : Cf (n + 2)) = Fin.cons x Y + t • dir 0 k := fun t => funext (Fin.cases (by simp [dir]) (by simp [dir]))
      simp only [e]; /-> ⊢ HasDerivAt (fun t => φ (Fin.cons σ s) (Fin.cons x Y + t • dir 0 k)) (… (dir 0 k)) 0 -/ exact (cs _).hd _ _
    rw [Pm_apply, Do_eq (u := sl σ s Y) (d.cmul r) fun _ => rfl, ← r2, ← mul_div_assoc, ← mul_pow, ← norm_mul]
    --> ⊢ ‖r * (fderiv ℝ (φ (Fin.cons σ s)) (Fin.cons x Y)) (dir 0 k) + Complex.I * ↑(Av x k) * ↑(sl σ s Y) x‖ ^ 2 / 2 = ‖r * …‖ ^ 2 / 2
    congr 3; simp [PN, sl]; /-> ⊢ … + Complex.I * ↑(Av x k) * (r * φ (Fin.cons σ s) (Fin.cons x Y)) = r * ((fderiv ℝ (φ (Fin.cons σ s)) (Fin.cons x Y)) (dir 0 k) + Complex.I * ↑(Av x k) * φ (Fin.cons σ s) (Fin.cons x Y)) -/ ring
  have ik := fun s => integrable_cons.2 ((cs s).ik 0)
  --> ik : ∀ (s : Fin (n + 2) → Fin 2), Integrable (fun p => kin (φ s) 0 (Fin.cons p.1 p.2)) volume
  refine ⟨fun σ => ((n + 1).factorial : ℝ)⁻¹ * ∑ s, ∫ Y, Tq (sl σ s Y), ?_, fun σ =>
    ⟨fun q a => (∀ s, Integrable fun Y => q (sl σ s Y)) ∧ a = ((n + 1).factorial : ℝ)⁻¹ * ∑ s, ∫ Y, q (sl σ s Y), ⟨?_, ?_, by simp, ?_, ?_, ?_⟩, fun s => ?_, rfl⟩⟩
  --> ⊢ ∑ σ, (fun σ => (↑(n + 1).factorial)⁻¹ * ∑ s, ∫ (Y : Cf (n + 1)), Tq (sl σ s Y)) σ = ∑ i, ∫ (x : Cf (n + 2)), kin ψ i x
  · simp only [tq, integral_const_mul, ← mul_sum, fc]
    --> ⊢ ∑ x, ∑ _i, ∑ i, ∫ (a : Cf (n + 1)) (x_1 : Space), kin (φ (Fin.cons x i)) 0 (Fin.cons x_1 a) = ∑ i, ∫ (x : Cf (n + 2)), kin ψ i x
    trans ∑ i, ∑ s, ∫ x, kin (φ s) i x
    --> ⊢ … = ∑ i, ∑ s, ∫ (x : Cf (n + 2)), kin (φ s) i x
    · rw [sum_comm]; refine sum_congr rfl fun i _ => Eq.trans ?_ (mv (swap 0 i) _)
      --> i : Fin (n + 2);  x✝ : i ∈ univ
      --> ⊢ ∑ x, … = ∑ s, ∫ (x : Cf (n + 2)), kin (φ (s ∘ ⇑(swap 0 i))) i (x ∘ ⇑(swap 0 i))
      have e : ∀ s x, kin (φ (s ∘ swap 0 i)) i (x ∘ swap 0 i) = kin (φ s) 0 x := fun s x => by
        --> s : Fin (n + 2) → Fin 2;  x : Fin (n + 2) → Space
        --> ⊢ kin (φ (s ∘ ⇑(swap 0 i))) i (x ∘ ⇑(swap 0 i)) = kin (φ s) 0 x
        have := (PN_perm (cs (s ∘ swap 0 i)) (Perm.sign (swap 0 i) : ℤ) (swap 0 i)).2 i x
        --> this : kin (fun x => ↑↑(Perm.sign (swap 0 i)) * φ (s ∘ ⇑(swap 0 i)) (x ∘ ⇑(swap 0 i))) ((swap 0 i) i) x = ‖↑↑(Perm.sign (swap 0 i))‖ ^ 2 * kin (φ (s ∘ ⇑(swap 0 i))) i (x ∘ ⇑(swap 0 i))
        simp only [sg, an, ← mul_assoc, ← Int.cast_mul, Int.units_coe_mul_self] at this
        --> this : kin (fun x => ↑1 * φ s x) ((swap 0 i) i) x = 1 ^ 2 * kin (φ (s ∘ ⇑(swap 0 i))) i (x ∘ ⇑(swap 0 i))
        simpa using this.symm
      simp only [e]; rw [sum_cons2 (n := n + 1)]; simp only [int_cons (n := n + 1)]
      --> ⊢ … = ∑ x, ∑ x_1, ∫ (p : Space × Cf (n + 1)), kin (φ (Fin.cons x x_1)) 0 (Fin.cons p.1 p.2)
      exact sum_congr rfl fun _ _ => sum_congr rfl fun _ _ => (integral_prod_symm _ (ik _)).symm
    --> ⊢ ∑ i, ∑ s, ∫ (x : Cf (n + 2)), kin (φ s) i x = ∑ i, ∫ (x : Cf (n + 2)), kin ψ i x
    · rw [sum_comm, ← one_mul (∑ i, ∫ x, kin ψ i x), ← c1, sum_mul]
      --> ⊢ ∑ y, ∑ x, ∫ (x_1 : Cf (n + 2)), kin (φ y) x x_1 = ∑ i, ‖c i‖ ^ 2 * ∑ i, ∫ (x : Cf (n + 2)), kin ψ i x
      refine sum_congr rfl fun s _ => ?_
      --> s : Fin (n + 2) → Fin 2;  x✝ : s ∈ univ
      --> ⊢ ∑ x, ∫ (x_1 : Cf (n + 2)), kin (φ s) x x_1 = ‖c s‖ ^ 2 * ∑ i, ∫ (x : Cf (n + 2)), kin ψ i x
      rw [← Equiv.sum_comp (π s)]; /-> ⊢ ∑ i, ∫ (x : Cf (n + 2)), kin (φ s) ((π s) i) x = ‖c s‖ ^ 2 * ∑ i, ∫ (x : Cf (n + 2)), kin ψ i x -/ simp only [rep, (PN_perm h.1 _ _).2, integral_const_mul, int_perm, mul_sum]
  --> σ : Fin 2  ⊢ (long)
  · rintro f g _ _ ⟨a, rfl⟩ ⟨b, rfl⟩
    --> f g : SW → ℝ;  a : ∀ (s : Fin (n + 1) → Fin 2), Integrable (fun Y => f (sl σ s Y)) volume
    --> b : ∀ (s : Fin (n + 1) → Fin 2), Integrable (fun Y => g (sl σ s Y)) volume
    --> ⊢ (∀ (s : Fin (n + 1) → Fin 2), Integrable (fun Y => (fun u => f u + g u) (sl σ s Y)) volume) ∧ ((↑(n + 1).factorial)⁻¹ * ∑ s, ∫ (Y : Cf (n + 1)), f (sl σ s Y)) + (↑(n + 1).factorial)⁻¹ * ∑ s, ∫ (Y : Cf (n + 1)), g (sl σ s Y) = (↑(n + 1).factorial)⁻¹ * ∑ s, ∫ (Y : Cf (n + 1)), (fun u => f u + g u) (sl σ s Y)
    exact ⟨fun s => (a s).add (b s), by simp only [integral_add (a _) (b _), sum_add_distrib, mul_add]⟩
  --> σ : Fin 2
  --> ⊢ ∀ (c : ℝ) {f : SW → ℝ} {a : ℝ}, (∀ (s : Fin (n + 1) → Fin 2), Integrable (fun Y => f (sl σ s Y)) volume) ∧ a = (↑(n + 1).factorial)⁻¹ * ∑ s, ∫ (Y : Cf (n + 1)), f (sl σ s Y) → (∀ (s : Fin (n + 1) → Fin 2), Integrable (fun Y => (fun u => c * f u) (sl σ s Y)) volume) ∧ c * a = (↑(n + 1).factorial)⁻¹ * ∑ s, ∫ (Y : Cf (n + 1)), (fun u => c * f u) (sl σ s Y)
  · rintro c f _ ⟨a, rfl⟩
    --> c1 : ∑ s, ‖c✝ s‖ ^ 2 = 1;  cnt : ∀ (s : Fin (n + 2) → Fin 2), c✝ s ≠ 0 → ∑ i, ↑↑(s i) = ↑up
    --> rep : ∀ (s : Fin (n + 2) → Fin 2), φ s = fun x => c✝ s * ψ (x ∘ ⇑(π s))
    --> sym : ∀ (U : Cf (n + 2) → ℝ), … → ∀ (s : Fin (n + 2) → Fin 2), … = ‖c✝ s‖ ^ 2 * ∫ (x : Cf (n + 2)), U x * ‖ψ x‖ ^ 2
    --> nm : ∀ (s : Fin (n + 2) → Fin 2), ∫ (x : Cf (n + 2)), ‖φ s x‖ ^ 2 = ‖c✝ s‖ ^ 2;  c : ℝ;  f : SW → ℝ
    --> a : ∀ (s : Fin (n + 1) → Fin 2), Integrable (fun Y => f (sl σ s Y)) volume
    --> ⊢ … ∧ c * ((↑(n + 1).factorial)⁻¹ * ∑ s, ∫ (Y : Cf (n + 1)), f (sl σ s Y)) = …
    exact ⟨fun s => (a s).const_mul c, by simp only [integral_const_mul, ← mul_sum]; /-> ⊢ … = (↑(n + 1).factorial)⁻¹ * (c * ∑ i, ∫ (a : Cf (n + 1)), f (sl σ i a)) -/ ring⟩
  --> σ : Fin 2
  --> ⊢ ∀ {f : SW → ℝ} {a : ℝ}, (∀ (s : Fin (n + 1) → Fin 2), Integrable (fun Y => f (sl σ s Y)) volume) ∧ a = (↑(n + 1).factorial)⁻¹ * ∑ s, ∫ (Y : Cf (n + 1)), f (sl σ s Y) → (∀ (u : SW), 0 ≤ f u) → 0 ≤ a
  · rintro f _ ⟨a, rfl⟩ p
    --> f : SW → ℝ;  a : ∀ (s : Fin (n + 1) → Fin 2), Integrable (fun Y => f (sl σ s Y)) volume
    --> p : ∀ (u : SW), 0 ≤ f u  ⊢ 0 ≤ (↑(n + 1).factorial)⁻¹ * ∑ s, ∫ (Y : Cf (n + 1)), f (sl σ s Y)
    exact mul_nonneg (by positivity) (sum_nonneg fun _ _ => integral_nonneg fun _ => p _)
  --> σ : Fin 2
  --> ⊢ ∀ (f g : Orb), (∀ (s : Fin (n + 1) → Fin 2), Integrable (fun Y => (fun u => inner ℝ (inner ℂ f u.o) (inner ℂ g u.o)) (sl σ s Y)) volume) ∧ inner ℝ (((ann σ) f) Ψ) (((ann σ) g) Ψ) = (↑(n + 1).factorial)⁻¹ * ∑ s, ∫ (Y : Cf (n + 1)), (fun u => inner ℝ (inner ℂ f u.o) (inner ℂ g u.o)) (sl σ s Y)
  · intro f g
    --> f g : Orb
    have e : ∀ a b : ℂ, inner ℝ a b = RCLike.re (conj a * b) := fun a b => by simp; /-> a b : ℂ  ⊢ b.re * a.re + b.im * a.im = a.re * b.re + a.im * b.im -/ ring
    simp only [sa, e]
    --> ⊢ (∀ (s : Fin (n + 1) → Fin 2), Integrable (fun Y => RCLike.re ((starRingEnd ℂ) (↑(((ann σ) f) Ψ) (lst s Y)) * ↑(((ann σ) g) Ψ) (lst s Y))) volume) ∧ … = (↑(n + 1).factorial)⁻¹ * ∑ x, ∫ (Y : Cf (n + 1)), RCLike.re ((starRingEnd ℂ) (↑(((ann σ) f) Ψ) (lst x Y)) * ↑(((ann σ) g) Ψ) (lst x Y))
    refine ⟨fun s => (FS.int _ _ s).re, ?_⟩
    --> ⊢ inner ℝ (((ann σ) f) Ψ) (((ann σ) g) Ψ) = (↑(n + 1).factorial)⁻¹ * ∑ x, ∫ (Y : Cf (n + 1)), RCLike.re ((starRingEnd ℂ) (↑(((ann σ) f) Ψ) (lst x Y)) * ↑(((ann σ) g) Ψ) (lst x Y))
    rw [FS.rinner, pure_inner (n := n + 1) fun l e => by simp [ann_apply, pu, e], FS.I]
    --> ⊢ ((↑(n + 1).factorial)⁻¹ * ∑ s, ∫ (x : Cf (n + 1)), (starRingEnd ℂ) (↑(((ann σ) f) Ψ) (lst s x)) * ↑(((ann σ) g) Ψ) (lst s x)).re = …
    simp only [integral_re (FS.int _ _ _)]
    --> ⊢ … = (↑(n + 1).factorial)⁻¹ * ∑ x, RCLike.re (∫ (x_1 : Cf (n + 1)), (starRingEnd ℂ) (↑(((ann σ) f) Ψ) (lst x x_1)) * ↑(((ann σ) g) Ψ) (lst x x_1))
    rw [← Complex.ofReal_natCast, ← Complex.ofReal_inv, Complex.re_ofReal_mul, Complex.re_sum]; /-> ⊢ (↑(n + 1).factorial)⁻¹ * ∑ i, (∫ (x : Cf (n + 1)), (starRingEnd ℂ) (↑(((ann σ) f) Ψ) (lst i x)) * ↑(((ann σ) g) Ψ) (lst i x)).re = … -/ rfl
  --> σ : Fin 2  ⊢ (long)
  · intro V b m χ
    --> V : Space → ℝ;  b : Bd V;  m : ℕ;  χ : ℕ → Orb
    --> ⊢ (∀ (s : Fin (n + 1) → Fin 2), Integrable (fun Y => (fun u => ∫ (x : Space), V x * ‖↑u x - ∑ b ∈ range m, ↑(χ b) x * inner ℂ (χ b) u.o‖ ^ 2) (sl σ s Y)) volume) ∧ ∫ (x : Space), V x * ‖(pt σ x) Ψ - ∑ b ∈ range m, ↑(χ b) x • ((ann σ) (χ b)) Ψ‖ ^ 2 = (↑(n + 1).factorial)⁻¹ * ∑ s, ∫ (Y : Cf (n + 1)), (fun u => ∫ (x : Space), V x * ‖↑u x - ∑ b ∈ range m, ↑(χ b) x * inner ℂ (χ b) u.o‖ ^ 2) (sl σ s Y)
    obtain ⟨i, e⟩ := pure_fub (n := n + 1) ((VD.pt1 σ Ψ).sub (VD.sum (range m) fun b => VD.smulc (χ b).dom (ann σ (χ b) Ψ))) (fun a l e => by simp [ann_apply, pu, e]) b
    --> i : ∀ (s : Fin (n + 1) → Fin 2), Integrable (fun p => V p.1 * ‖↑((pt σ p.1) Ψ - ∑ i ∈ range m, ↑(χ i) p.1 • ((ann σ) (χ i)) Ψ) (lst s p.2)‖ ^ 2) (volume.prod volume)
    --> e : ∫ (a : Space), V a * ‖(pt σ a) Ψ - ∑ i ∈ range m, ↑(χ i) a • ((ann σ) (χ i)) Ψ‖ ^ 2 = (↑(n + 1).factorial)⁻¹ * ∑ s, ∫ (p : Space × Cf (n + 1)), V p.1 * ‖↑((pt σ p.1) Ψ - ∑ i ∈ range m, ↑(χ i) p.1 • ((ann σ) (χ i)) Ψ) (lst s p.2)‖ ^ 2
    rw [e]
    --> ⊢ … ∧ (↑(n + 1).factorial)⁻¹ * ∑ s, ∫ (p : Space × Cf (n + 1)), V p.1 * ‖↑((pt σ p.1) Ψ - ∑ i ∈ range m, ↑(χ i) p.1 • ((ann σ) (χ i)) Ψ) (lst s p.2)‖ ^ 2 = …
    simp only [sa, se, FS.sub_apply, FS.sum_apply, FS.smul_apply, pt_apply] at i ⊢
    --> i : ∀ (s : Fin (n + 1) → Fin 2), Integrable (fun p => V p.1 * ‖↑Ψ ((σ, p.1) :: lst s p.2) - ∑ i ∈ range m, ↑(χ i) p.1 * ↑(((ann σ) (χ i)) Ψ) (lst s p.2)‖ ^ 2) (volume.prod volume)
    --> ⊢ (long)
    exact ⟨fun s => (i s).integral_prod_right, congrArg _ (sum_congr rfl fun s _ => integral_prod_symm _ (i s))⟩
  --> σ : Fin 2;  s : Fin (n + 1) → Fin 2  ⊢ Integrable (fun Y => Tq (sl σ s Y)) volume
  · simp only [tq]; /-> ⊢ Integrable (fun Y => ↑(n + 2).factorial * ∫ (x : Space), kin (φ (Fin.cons σ s)) 0 (Fin.cons x Y)) volume -/ exact (Integrable.integral_prod_right (ik _)).const_mul _
end
end PartRed
section PartChk
open MeasureTheory ComplexConjugate Finset
noncomputable section
def ff (n : ℕ) (Y a X x : ℝ) : ℝ := (x - Y) ^ n * Real.exp (-a * (x - X) ^ 2)
def ferr (n : ℕ) (Y a X l h : ℝ) : ℝ :=
  (h - l) ^ 2 / 8 * ((n * ((n - 1 : ℕ) * max (h - Y) (Y - l) ^ (n - 1 - 1) + 4 * a * max (h - Y) (Y - l) ^ (n - 1) * max (h - X) (X - l)) +
    (4 * a ^ 2 * max (h - X) (X - l) ^ 2 + 2 * a) * max (h - Y) (Y - l) ^ n) * Real.exp (-a * max 0 (max (l - X) (X - h)) ^ 2))
lemma dist_sq {l h x : ℝ} (a : l ≤ x) (b : x ≤ h) (X) : max 0 (max (l - X) (X - h)) ^ 2 ≤ (x - X) ^ 2 := by
  rw [← sq_abs (x - X)]; gcongr
  --> ⊢ max 0 (max (l - X) (X - h)) ≤ |x - X|
  exact max_le (abs_nonneg _) (max_le (by linarith [le_abs_self (x - X)]) (by linarith [neg_le_abs (x - X)]))
lemma ferr_ok (n : ℕ) (Y X : ℝ) {a l h θ : ℝ} (ha : 0 ≤ a) (lh : l ≤ h) (t0 : 0 ≤ θ) (t1 : θ ≤ 1) :
    |ff n Y a X (θ * l + (1 - θ) * h) - (θ * ff n Y a X l + (1 - θ) * ff n Y a X h)| ≤ ferr n Y a X l h := by
  unfold ferr
  --> ⊢ … ≤ (h - l) ^ 2 / 8 * ((↑n * (↑(n - 1) * max (h - Y) (Y - l) ^ (n - 1 - 1) + 4 * a * max (h - Y) (Y - l) ^ (n - 1) * max (h - X) (X - l)) + (4 * a ^ 2 * max (h - X) (X - l) ^ 2 + 2 * a) * max (h - Y) (Y - l) ^ n) * Real.exp (-a * max 0 (max (l - X) (X - h)) ^ 2))
  generalize hM : (_ * Real.exp (-a * max 0 (max (l - X) (X - h)) ^ 2)) = M
  --> M : ℝ
  --> hM : (↑n * (↑(n - 1) * max (h - Y) (Y - l) ^ (n - 1 - 1) + 4 * a * max (h - Y) (Y - l) ^ (n - 1) * max (h - X) (X - l)) + (4 * a ^ 2 * max (h - X) (X - l) ^ 2 + 2 * a) * max (h - Y) (Y - l) ^ n) * Real.exp (-a * max 0 (max (l - X) (X - h)) ^ 2) = M
  --> ⊢ |ff n Y a X (θ * l + (1 - θ) * h) - (θ * ff n Y a X l + (1 - θ) * ff n Y a X h)| ≤ (h - l) ^ 2 / 8 * M
  let f1 := fun x => (n * (x - Y) ^ (n - 1) - 2 * a * ((x - X) * (x - Y) ^ n)) * Real.exp (-a * (x - X) ^ 2)
  let f2 := fun x => (n * ((n - 1 : ℕ) * (x - Y) ^ (n - 1 - 1) - 4 * a * (x - Y) ^ (n - 1) * (x - X)) + (4 * a ^ 2 * (x - X) ^ 2 - 2 * a) * (x - Y) ^ n) * Real.exp (-a * (x - X) ^ 2)
  have d := fun x Y : ℝ => (hasDerivAt_id' x).sub_const Y
  --> d : ∀ (x Y : ℝ), HasDerivAt (fun x => x - Y) 1 x
  have de := fun x => (((d x X).fun_pow 2).const_mul (-a)).exp
  --> de : ∀ (x : ℝ), HasDerivAt (fun x => Real.exp (-a * (x - X) ^ 2)) (Real.exp (-a * (x - X) ^ 2) * (-a * (↑2 * (x - X) ^ (2 - 1) * 1))) x
  have d1 : ∀ x, HasDerivAt (ff n Y a X) (f1 x) x := fun x => (((d x Y).fun_pow n).fun_mul (de x)).congr_deriv (by simp only [f1]; push_cast; /-> x : ℝ  ⊢ ↑n * (x - Y) ^ (n - 1) * 1 * Real.exp (-a * (x - X) ^ 2) + (x - Y) ^ n * (Real.exp (-a * (x - X) ^ 2) * (-a * (2 * (x - X) ^ 1 * 1))) = (↑n * (x - Y) ^ (n - 1) - 2 * a * ((x - X) * (x - Y) ^ n)) * Real.exp (-a * (x - X) ^ 2) -/ ring)
  have d2 : ∀ x, HasDerivAt f1 (f2 x) x := fun x => (((((d x Y).fun_pow (n - 1)).const_mul (n : ℝ)).fun_sub
    (((d x X).fun_mul ((d x Y).fun_pow n)).const_mul (2 * a))).fun_mul (de x)).congr_deriv (by simp only [f2]; push_cast; /-> x : ℝ  ⊢ (long) -/ ring)
  have b : ∀ x ∈ Set.Icc l h, |f2 x| ≤ M := fun x k => by
    --> x : ℝ;  k : x ∈ Set.Icc l h  ⊢ |f2 x| ≤ M
    have u : ∀ Y, |x - Y| ≤ max (h - Y) (Y - l) := fun Y => max_le_max (by linarith [k.2]) (by linarith [k.1])
    have u1 := (abs_nonneg _).trans (u X); have u2 := (abs_nonneg _).trans (u Y)
    --> u1 : 0 ≤ max (h - X) (X - l);  u2 : 0 ≤ max (h - Y) (Y - l)
    rw [← hM, abs_mul, Real.abs_exp]
    --> ⊢ |↑n * (↑(n - 1) * (x - Y) ^ (n - 1 - 1) - 4 * a * (x - Y) ^ (n - 1) * (x - X)) + (4 * a ^ 2 * (x - X) ^ 2 - 2 * a) * (x - Y) ^ n| * Real.exp (-a * (x - X) ^ 2) ≤ (↑n * (↑(n - 1) * max (h - Y) (Y - l) ^ (n - 1 - 1) + 4 * a * max (h - Y) (Y - l) ^ (n - 1) * max (h - X) (X - l)) + (4 * a ^ 2 * max (h - X) (X - l) ^ 2 + 2 * a) * max (h - Y) (Y - l) ^ n) * Real.exp (-a * max 0 (max (l - X) (X - h)) ^ 2)
    refine mul_le_mul ?_ (Real.exp_le_exp.2 (by nlinarith [dist_sq k.1 k.2 X])) (by positivity) (by positivity)
    --> ⊢ |↑n * (↑(n - 1) * (x - Y) ^ (n - 1 - 1) - 4 * a * (x - Y) ^ (n - 1) * (x - X)) + (4 * a ^ 2 * (x - X) ^ 2 - 2 * a) * (x - Y) ^ n| ≤ ↑n * (↑(n - 1) * max (h - Y) (Y - l) ^ (n - 1 - 1) + 4 * a * max (h - Y) (Y - l) ^ (n - 1) * max (h - X) (X - l)) + (4 * a ^ 2 * max (h - X) (X - l) ^ 2 + 2 * a) * max (h - Y) (Y - l) ^ n
    grw [abs_add_le, abs_mul, abs_mul, abs_sub, abs_sub (4 * _ * _)]
    --> ⊢ |↑n| * (|↑(n - 1) * (x - Y) ^ (n - 1 - 1)| + |4 * a * (x - Y) ^ (n - 1) * (x - X)|) + (|4 * a ^ 2 * (x - X) ^ 2| + |2 * a|) * |(x - Y) ^ n| ≤ …
    simp only [abs_mul, abs_pow, Nat.abs_cast, abs_of_nonneg ha, Nat.abs_ofNat]
    --> ⊢ ↑n * (↑(n - 1) * |x - Y| ^ (n - 1 - 1) + 4 * a * |x - Y| ^ (n - 1) * |x - X|) + (4 * a ^ 2 * |x - X| ^ 2 + 2 * a) * |x - Y| ^ n ≤ …
    gcongr <;> exact u _
  have key : ∀ s : ℝ, |s| = 1 → s * (ff n Y a X (θ * l + (1 - θ) * h) - (θ * ff n Y a X l + (1 - θ) * ff n Y a X h)) ≤ (h - l) ^ 2 / 8 * M := fun s e => by
    --> s : ℝ;  e : |s| = 1
    --> ⊢ s * (ff n Y a X (θ * l + (1 - θ) * h) - (θ * ff n Y a X l + (1 - θ) * ff n Y a X h)) ≤ (h - l) ^ 2 / 8 * M
    have D : ∀ x, HasDerivAt (fun x => s * ff n Y a X x + M / 2 * x ^ 2) (s * f1 x + M * x) x := fun x =>
      (((d1 x).const_mul s).fun_add ((hasDerivAt_pow 2 x).const_mul _)).congr_deriv (by push_cast; /-> x : ℝ  ⊢ s * f1 x + M / 2 * (2 * x ^ 1) = s * f1 x + M * x -/ ring)
    have := (convexOn_of_hasDerivWithinAt2_nonneg (convex_Icc l h) (fun x _ => (D x).continuousAt.continuousWithinAt) (fun x _ => (D x).hasDerivWithinAt)
      (fun x _ => (((d2 x).const_mul s).fun_add ((hasDerivAt_id' x).const_mul M)).hasDerivWithinAt) (fun x k => by
        --> x : ℝ;  k : x ∈ interior (Set.Icc l h)  ⊢ 0 ≤ s * f2 x + M * 1
        have := neg_abs_le (s * f2 x); rw [abs_mul, e] at this; linarith [b x (interior_subset k)])).2
      (Set.left_mem_Icc.2 lh) (Set.right_mem_Icc.2 lh) t0 (sub_nonneg.2 t1) (by ring)
    --> this : (fun x => s * ff n Y a X x + M / 2 * x ^ 2) (θ • l + (1 - θ) • h) ≤ θ • (fun x => s * ff n Y a X x + M / 2 * x ^ 2) l + (1 - θ) • (fun x => s * ff n Y a X x + M / 2 * x ^ 2) h
    simp only [smul_eq_mul] at this
    --> this : s * ff n Y a X (θ * l + (1 - θ) * h) + M / 2 * (θ * l + (1 - θ) * h) ^ 2 ≤ θ * (s * ff n Y a X l + M / 2 * l ^ 2) + (1 - θ) * (s * ff n Y a X h + M / 2 * h ^ 2)
    linarith [mul_nonneg ((abs_nonneg _).trans (b l ⟨le_rfl, lh⟩)) (sq_nonneg ((h - l) * (2 * θ - 1)))]
  exact abs_le.2 ⟨by linarith [key (-1) (by simp)], by linarith [key 1 (by simp)]⟩
def ftail (n : ℕ) (a : ℝ) : ℝ := 2 ^ n * (Nat.factorial 20 : ℕ) / (a ^ 20 * 1000 ^ (40 - n))
lemma ftail_ok {n : ℕ} {Y a X x : ℝ} (ha : 0 < a) (hn : n ≤ 40) (hX : |X| ≤ 50) (hY : |Y| ≤ 50) (hx : 1050 ≤ |x|) : ff n Y a X x ≤ ftail n a := by
  have u : 1000 ≤ |x - X| := by linarith [abs_sub_abs_le_abs_sub x X]
  have v : |x - Y| ≤ 2 * |x - X| := by linarith [abs_sub_abs_le_abs_sub x X, abs_sub x Y]
  have e := Real.pow_div_factorial_le_exp (a * |x - X| ^ 2) (by positivity) 20
  --> e : (a * |x - X| ^ 2) ^ 20 / ↑(Nat.factorial 20) ≤ Real.exp (a * |x - X| ^ 2)
  rw [div_le_iff₀ (by positivity)] at e
  --> e : (a * |x - X| ^ 2) ^ 20 ≤ Real.exp (a * |x - X| ^ 2) * ↑(Nat.factorial 20)
  rw [ff, ftail, neg_mul, Real.exp_neg, ← div_eq_mul_inv, div_le_div_iff₀ (by positivity) (by positivity), ← sq_abs (x - X), mul_assoc, mul_comm _ (Real.exp _)]
  --> ⊢ (x - Y) ^ n * (a ^ 20 * 1000 ^ (40 - n)) ≤ 2 ^ n * (Real.exp (a * |x - X| ^ 2) * ↑(Nat.factorial 20))
  grw [← e, le_abs_self ((x - Y) ^ n), abs_pow, v, u]
  --> ⊢ (2 * |x - X|) ^ n * (a ^ 20 * |x - X| ^ (40 - n)) ≤ 2 ^ n * (a * |x - X| ^ 2) ^ 20
  rw [mul_pow, mul_pow, ← pow_mul, show 2 * 20 = n + (40 - n) by omega]; apply le_of_eq; /-> ⊢ 2 ^ n * |x - X| ^ n * (a ^ 20 * |x - X| ^ (40 - n)) = 2 ^ n * (a ^ 20 * |x - X| ^ (n + (40 - n))) -/ ring
def fcell (c : ℝ) (n : ℕ) (Y a X l h x : ℝ) : ℝ :=
  if c < 0 then ff n Y a X x + ferr n Y a X l h else if ferr n Y a X l h < min (ff n Y a X l) (ff n Y a X h) then ff n Y a X x - ferr n Y a X l h else 0
def fend (c : ℝ) (n : ℕ) (a v : ℝ) : ℝ := if a = 0 then (if n = 0 then 1 else v) else if c < 0 then ftail n a else 0
def fpick (c u v : ℝ) : ℝ := if c < 0 then max u v else min u v
def fnode (c : ℝ) (n : ℕ) (Y a X l x h : ℝ) : ℝ :=
  let v := fpick c (fcell c n Y a X l x x) (fcell c n Y a X x h x)
  if |x| < 1050 then v else fpick c v (fend c n a v)
def fnd (g : ℕ → ℝ) (c : ℝ) (n : ℕ) (Y a X : ℝ) (i : ℕ) : ℝ := fnode c n Y a X (g (i - 1)) (g i) (g (i + 1))
/-- one-sided enclosure of a nonnegative number -/
def Sg (c v w : ℝ) : Prop := 0 ≤ v ∧ if c < 0 then v ≤ w else 0 ≤ w ∧ w ≤ v
lemma Sg.mul {c v w v' w' : ℝ} (a : Sg c v w) (b : Sg c v' w') : Sg c (v * v') (w * w') := by
  unfold Sg at *; refine ⟨mul_nonneg a.1 b.1, ?_⟩; split_ifs at *
  --> h✝ : c < 0;  a : 0 ≤ v ∧ v ≤ w;  b : 0 ≤ v' ∧ v' ≤ w'  ⊢ v * v' ≤ w * w'
  · exact mul_le_mul a.2 b.2 b.1 (a.1.trans a.2)
  --> h✝ : ¬c < 0;  a : 0 ≤ v ∧ 0 ≤ w ∧ w ≤ v;  b : 0 ≤ v' ∧ 0 ≤ w' ∧ w' ≤ v'
  --> ⊢ 0 ≤ w * w' ∧ w * w' ≤ v * v'
  · exact ⟨mul_nonneg a.2.1 b.2.1, mul_le_mul a.2.2 b.2.2 b.2.1 a.1⟩
lemma Sg.le {c v w : ℝ} (a : Sg c v w) : c * w ≤ c * v := by
  unfold Sg at a; split_ifs at a; nlinarith [a.2]; /-> h✝ : ¬c < 0;  a : 0 ≤ v ∧ 0 ≤ w ∧ w ≤ v -/ nlinarith [a.2.2]
def ip (θ : ℝ) (i : ℕ) (w : ℕ → ℝ) : ℝ := θ * w i + (1 - θ) * w (i + 1)
structure Loc (g : ℕ → ℝ) (N : ℕ) (x θ : ℝ) (i : ℕ) : Prop where
  t0 : 0 ≤ θ
  t1 : θ ≤ 1
  lt : i < N
  eq : g 0 ≤ x → x ≤ g N → ip θ i g = x
  sg : ∀ (c : ℝ) (n : ℕ) (Y a X : ℝ), 0 ≤ a → 0 ≤ (x - Y) ^ n → (g 0 ≤ x ∧ x ≤ g N) ∨ (n ≤ 40 ∧ |X| ≤ 50 ∧ |Y| ≤ 50 ∧ (a = 0 → n = 0)) →
    Sg c (ff n Y a X x) (ip θ i (fnd g c n Y a X))
lemma loc_ex (g : ℕ → ℝ) {N : ℕ} (hN : 0 < N) (m : ∀ i < N, g i ≤ g (i + 1)) (x : ℝ) (lo : g 0 ≤ x ∨ g 0 ≤ -1050) (hi : 1050 ≤ g N) : ∃ θ i, Loc g N x θ i := by
  have c0 : ∀ {c} n Y a X l h x, ¬c < 0 → x = l ∨ x = h → 0 ≤ fcell c n Y a X l h x := fun n Y a X l h x k e => by
    --> lo : g 0 ≤ x✝ ∨ g 0 ≤ -1050;  n : ℕ;  Y a X l h : ℝ;  k : ¬c✝ < 0;  e : x = l ∨ x = h
    --> ⊢ 0 ≤ fcell c✝ n Y a X l h x
    rw [fcell, if_neg k]; split_ifs with q
    --> q : ferr n Y a X l h < min (ff n Y a X l) (ff n Y a X h)  ⊢ 0 ≤ ff n Y a X x - ferr n Y a X l h
    · rw [lt_min_iff] at q; /-> q : ferr n Y a X l h < ff n Y a X l ∧ ferr n Y a X l h < ff n Y a X h -/ rcases e with rfl | rfl <;> linarith [q.1, q.2]
    --> q : ¬ferr n Y a X l h < min (ff n Y a X l) (ff n Y a X h)  ⊢ 0 ≤ 0
    · rfl
  have n0 : ∀ {c} n Y a X i, ¬c < 0 → 0 ≤ fnd g c n Y a X i := fun n Y a X i k => by
    --> n : ℕ;  Y a X : ℝ;  i : ℕ;  k : ¬c✝ < 0  ⊢ 0 ≤ fnd g c✝ n Y a X i
    have u := c0 n Y a X (g (i - 1)) (g i) _ k (.inr rfl); have v := c0 n Y a X (g i) (g (i + 1)) _ k (.inl rfl)
    --> u : 0 ≤ fcell c✝ n Y a X (g (i - 1)) (g i) (g i);  v : 0 ≤ fcell c✝ n Y a X (g i) (g (i + 1)) (g i)
    simp only [fnd, fnode, fpick, fend, if_neg k]; /-> ⊢ 0 ≤ if |g i| < 1050 then min (fcell c✝ n Y a X (g (i - 1)) (g i) (g i)) (fcell c✝ n Y a X (g i) (g (i + 1)) (g i)) else min (min (fcell c✝ n Y a X (g (i - 1)) (g i) (g i)) (fcell c✝ n Y a X (g i) (g (i + 1)) (g i))) (if a = 0 then if n = 0 then 1 else min (fcell c✝ n Y a X (g (i - 1)) (g i) (g i)) (fcell c✝ n Y a X (g i) (g (i + 1)) (g i)) else 0) -/ split_ifs <;> positivity
  have out : ∀ j, 1050 ≤ |g j| → 1050 ≤ |x| → ∀ (c : ℝ) (n : ℕ) (Y a X : ℝ), 0 ≤ a → 0 ≤ (x - Y) ^ n → (n ≤ 40 ∧ |X| ≤ 50 ∧ |Y| ≤ 50 ∧ (a = 0 → n = 0)) →
      Sg c (ff n Y a X x) (fnd g c n Y a X j) := fun j hj hx c n Y a X ha p ⟨k1, k2, k3, k4⟩ => by
    --> j : ℕ;  hj : 1050 ≤ |g j|;  hx : 1050 ≤ |x|;  c : ℝ;  n : ℕ;  Y a X : ℝ;  ha : 0 ≤ a
    --> p : 0 ≤ (x - Y) ^ n;  x✝ : n ≤ 40 ∧ |X| ≤ 50 ∧ |Y| ≤ 50 ∧ (a = 0 → n = 0);  k1 : n ≤ 40
    --> k2 : |X| ≤ 50;  k3 : |Y| ≤ 50;  k4 : a = 0 → n = 0  ⊢ Sg c (ff n Y a X x) (fnd g c n Y a X j)
    have f0 : 0 ≤ ff n Y a X x := mul_nonneg p (Real.exp_pos _).le
    refine ⟨f0, ?_⟩
    --> ⊢ if c < 0 then ff n Y a X x ≤ fnd g c n Y a X j else 0 ≤ fnd g c n Y a X j ∧ fnd g c n Y a X j ≤ ff n Y a X x
    split_ifs with k
    on_goal 2 => refine ⟨n0 _ _ _ _ _ k, ?_⟩
    --> k : c < 0  ⊢ ff n Y a X x ≤ fnd g c n Y a X j
    all_goals
      rcases ha.eq_or_lt with rfl | ha
      · simp [fnd, fnode, fpick, fend, k, hj.not_gt, k4, ff]
      · simp [fnd, fnode, fpick, fend, k, hj.not_gt, ha.ne', f0, ftail_ok ha k1 k2 k3 hx]
  by_cases h1 : x < g 0
  --> h1 : x < g 0
  · have l := lo.resolve_left h1.not_ge
    --> l : g 0 ≤ -1050
    refine ⟨1, 0, zero_le_one, le_rfl, hN, fun _ => by intro; linarith, fun c n Y a X ha p k => ?_⟩
    --> c : ℝ;  n : ℕ;  Y a X : ℝ;  ha : 0 ≤ a;  p : 0 ≤ (x - Y) ^ n
    --> k : g 0 ≤ x ∧ x ≤ g N ∨ n ≤ 40 ∧ |X| ≤ 50 ∧ |Y| ≤ 50 ∧ (a = 0 → n = 0)
    --> ⊢ Sg c (ff n Y a X x) (ip 1 0 (fnd g c n Y a X))
    simpa [ip] using out 0 (by linarith [neg_le_abs (g 0)]) (by linarith [neg_le_abs x]) c n Y a X ha p (k.resolve_left fun k => by linarith [k.1])
  --> h1 : ¬x < g 0
  obtain ⟨N, rfl⟩ := Nat.exists_eq_add_one.2 hN
  --> hN : 0 < N + 1;  m : ∀ i < N + 1, g i ≤ g (i + 1);  hi : 1050 ≤ g (N + 1)
  --> ⊢ ∃ θ i, Loc g (N + 1) x θ i
  by_cases h2 : g (N + 1) < x
  --> h2 : g (N + 1) < x
  · refine ⟨0, N, le_rfl, zero_le_one, by omega, fun _ => by intro; linarith, fun c n Y a X ha p k => ?_⟩
    --> c : ℝ;  n : ℕ;  Y a X : ℝ;  ha : 0 ≤ a;  p : 0 ≤ (x - Y) ^ n
    --> k : g 0 ≤ x ∧ x ≤ g (N + 1) ∨ n ≤ 40 ∧ |X| ≤ 50 ∧ |Y| ≤ 50 ∧ (a = 0 → n = 0)
    --> ⊢ Sg c (ff n Y a X x) (ip 0 N (fnd g c n Y a X))
    simpa [ip] using out _ (hi.trans (le_abs_self _)) (by linarith [le_abs_self x]) c n Y a X ha p (k.resolve_left fun k => by linarith [k.2])
  --> h2 : ¬g (N + 1) < x
  have ex : ∀ N, x ≤ g (N + 1) → ∃ i < N + 1, x ∈ Set.Icc (g i) (g (i + 1)) := fun N => by
    --> hN : 0 < N✝ + 1;  m : ∀ i < N✝ + 1, g i ≤ g (i + 1);  hi : 1050 ≤ g (N✝ + 1);  h2 : ¬g (N✝ + 1) < x
    --> ⊢ x ≤ g (N + 1) → ∃ i < N + 1, x ∈ Set.Icc (g i) (g (i + 1))
    induction N with
    --> hN : 0 < N + 1;  m : ∀ i < N + 1, g i ≤ g (i + 1);  hi : 1050 ≤ g (N + 1);  h2 : ¬g (N + 1) < x
    --> ⊢ x ≤ g (0 + 1) → ∃ i < 0 + 1, x ∈ Set.Icc (g i) (g (i + 1))
    | zero => exact fun h => ⟨0, by omega, not_lt.1 h1, h⟩
    --> ih : x ≤ g (N + 1) → ∃ i < N + 1, x ∈ Set.Icc (g i) (g (i + 1))
    --> ⊢ x ≤ g (N + 1 + 1) → ∃ i < N + 1 + 1, x ∈ Set.Icc (g i) (g (i + 1))
    | succ N ih => exact fun h => (le_total x (g (N + 1))).elim (fun k => (ih k).imp fun i k => ⟨by omega, k.2⟩) fun k => ⟨N + 1, by omega, k, h⟩
  obtain ⟨i, hi, k⟩ := ex N (not_lt.1 h2)
  --> i : ℕ;  hi : i < N + 1;  k : x ∈ Set.Icc (g i) (g (i + 1))
  obtain ⟨θ, s, t0, t1, e, k⟩ := Icc_subset_segment (𝕜 := ℝ) k
  --> θ s : ℝ;  t0 : 0 ≤ θ;  t1 : 0 ≤ s;  e : θ + s = 1;  k : θ • g i + s • g (i + 1) = x
  obtain rfl : s = 1 - θ := by linarith
  simp only [smul_eq_mul] at k
  --> k : θ * g i + (1 - θ) * g (i + 1) = x
  refine ⟨θ, i, t0, by linarith, hi, fun _ _ => k, fun c n Y a X ha p _ => ?_⟩
  --> c : ℝ;  n : ℕ;  Y a X : ℝ;  ha : 0 ≤ a;  p : 0 ≤ (x - Y) ^ n
  --> x✝ : g 0 ≤ x ∧ x ≤ g (N + 1) ∨ n ≤ 40 ∧ |X| ≤ 50 ∧ |Y| ≤ 50 ∧ (a = 0 → n = 0)
  --> ⊢ Sg c (ff n Y a X x) (ip θ i (fnd g c n Y a X))
  have f0 : 0 ≤ ff n Y a X x := mul_nonneg p (Real.exp_pos _).le
  have er := abs_le.1 (ferr_ok n Y X ha (m i hi) t0 (by linarith)); rw [k] at er
  --> er : -ferr n Y a X (g i) (g (i + 1)) ≤ ff n Y a X x - (θ * ff n Y a X (g i) + (1 - θ) * ff n Y a X (g (i + 1))) ∧ ff n Y a X x - (θ * ff n Y a X (g i) + (1 - θ) * ff n Y a X (g (i + 1))) ≤ ferr n Y a X (g i) (g (i + 1))
  refine ⟨f0, ?_⟩
  --> ⊢ if c < 0 then ff n Y a X x ≤ ip θ i (fnd g c n Y a X) else 0 ≤ ip θ i (fnd g c n Y a X) ∧ ip θ i (fnd g c n Y a X) ≤ ff n Y a X x
  split_ifs with q
  --> q : c < 0  ⊢ ff n Y a X x ≤ ip θ i (fnd g c n Y a X)
  · have u : ∀ l x h, fcell c n Y a X l x x ≤ fnode c n Y a X l x h ∧ fcell c n Y a X x h x ≤ fnode c n Y a X l x h := fun l x h => by
      --> lo : g 0 ≤ x✝¹ ∨ g 0 ≤ -1050
      --> out : ∀ (j : ℕ), 1050 ≤ |g j| → 1050 ≤ |x✝¹| → ∀ (c : ℝ) (n : ℕ) (Y a X : ℝ), 0 ≤ a → 0 ≤ (x✝¹ - Y) ^ n → … → Sg c (ff n Y a X x✝¹) (fnd g c n Y a X j)
      --> h1 : ¬x✝¹ < g 0;  h2 : ¬g (N + 1) < x✝¹
      --> ex : ∀ (N : ℕ), x✝¹ ≤ g (N + 1) → ∃ i < N + 1, x✝¹ ∈ Set.Icc (g i) (g (i + 1))
      --> k✝ : x✝¹ ∈ Set.Icc (g i) (g (i + 1));  k : θ * g i + (1 - θ) * g (i + 1) = x✝¹;  p : 0 ≤ (x✝¹ - Y) ^ n
      --> x✝ : g 0 ≤ x✝¹ ∧ x✝¹ ≤ g (N + 1) ∨ n ≤ 40 ∧ |X| ≤ 50 ∧ |Y| ≤ 50 ∧ (a = 0 → n = 0)
      --> f0 : 0 ≤ ff n Y a X x✝¹
      --> er : -ferr n Y a X (g i) (g (i + 1)) ≤ ff n Y a X x✝¹ - … ∧ ff n Y a X x✝¹ - … ≤ ferr n Y a X (g i) (g (i + 1))
      --> l h : ℝ
      --> ⊢ fcell c n Y a X l x x ≤ fnode c n Y a X l x h ∧ fcell c n Y a X x h x ≤ fnode c n Y a X l x h
      simp only [fnode, fpick, if_pos q]; split_ifs <;> simp
    unfold ip fnd; grw [← (u _ (g i) _).2, ← (u _ (g (i + 1)) _).1]
    --> ⊢ ff n Y a X x ≤ θ * fcell c n Y a X (g i) (g (i + 1)) (g i) + (1 - θ) * fcell c n Y a X (g (i + 1 - 1)) (g (i + 1)) (g (i + 1))
    simp only [fcell, if_pos q, Nat.add_sub_cancel]; /-> ⊢ ff n Y a X x ≤ θ * (ff n Y a X (g i) + ferr n Y a X (g i) (g (i + 1))) + (1 - θ) * (ff n Y a X (g (i + 1)) + ferr n Y a X (g i) (g (i + 1))) -/ linarith [er.2]
  --> q : ¬c < 0  ⊢ 0 ≤ ip θ i (fnd g c n Y a X) ∧ ip θ i (fnd g c n Y a X) ≤ ff n Y a X x
  · refine ⟨add_nonneg (mul_nonneg t0 (n0 _ _ _ _ _ q)) (mul_nonneg t1 (n0 _ _ _ _ _ q)), ?_⟩
    --> ⊢ ip θ i (fnd g c n Y a X) ≤ ff n Y a X x
    have u : ∀ l x h, fnode c n Y a X l x h ≤ fcell c n Y a X l x x ∧ fnode c n Y a X l x h ≤ fcell c n Y a X x h x := fun l x h => by
      --> lo : g 0 ≤ x✝¹ ∨ g 0 ≤ -1050
      --> out : ∀ (j : ℕ), 1050 ≤ |g j| → 1050 ≤ |x✝¹| → ∀ (c : ℝ) (n : ℕ) (Y a X : ℝ), 0 ≤ a → 0 ≤ (x✝¹ - Y) ^ n → … → Sg c (ff n Y a X x✝¹) (fnd g c n Y a X j)
      --> h1 : ¬x✝¹ < g 0;  h2 : ¬g (N + 1) < x✝¹
      --> ex : ∀ (N : ℕ), x✝¹ ≤ g (N + 1) → ∃ i < N + 1, x✝¹ ∈ Set.Icc (g i) (g (i + 1))
      --> k✝ : x✝¹ ∈ Set.Icc (g i) (g (i + 1));  k : θ * g i + (1 - θ) * g (i + 1) = x✝¹;  p : 0 ≤ (x✝¹ - Y) ^ n
      --> x✝ : g 0 ≤ x✝¹ ∧ x✝¹ ≤ g (N + 1) ∨ n ≤ 40 ∧ |X| ≤ 50 ∧ |Y| ≤ 50 ∧ (a = 0 → n = 0)
      --> f0 : 0 ≤ ff n Y a X x✝¹
      --> er : -ferr n Y a X (g i) (g (i + 1)) ≤ ff n Y a X x✝¹ - … ∧ ff n Y a X x✝¹ - … ≤ ferr n Y a X (g i) (g (i + 1))
      --> l h : ℝ
      --> ⊢ fnode c n Y a X l x h ≤ fcell c n Y a X l x x ∧ fnode c n Y a X l x h ≤ fcell c n Y a X x h x
      simp only [fnode, fpick, if_neg q]; split_ifs <;> simp
    unfold ip fnd; grw [(u _ (g i) _).2, (u _ (g (i + 1)) _).1]
    --> ⊢ θ * fcell c n Y a X (g i) (g (i + 1)) (g i) + (1 - θ) * fcell c n Y a X (g (i + 1 - 1)) (g (i + 1)) (g (i + 1)) ≤ ff n Y a X x
    simp only [fcell, if_neg q, Nat.add_sub_cancel]; /-> ⊢ ((θ * if ferr n Y a X (g i) (g (i + 1)) < min (ff n Y a X (g i)) (ff n Y a X (g (i + 1))) then ff n Y a X (g i) - ferr n Y a X (g i) (g (i + 1)) else 0) + (1 - θ) * if ferr n Y a X (g i) (g (i + 1)) < min (ff n Y a X (g i)) (ff n Y a X (g (i + 1))) then ff n Y a X (g (i + 1)) - ferr n Y a X (g i) (g (i + 1)) else 0) ≤ ff n Y a X x -/ split_ifs <;> linarith [er.1]
def LB (L : (ℕ → ℕ → ℕ → ℝ) →ₗ[ℝ] ℝ) (v : ℝ) (w : ℕ → ℕ → ℕ → ℝ) : Prop := L w ≤ v
lemma ip_add {θ i a b} {u v : ℕ → ℝ} (h : ip θ i u ≤ a) (k : ip θ i v ≤ b) : ip θ i (fun j => u j + v j) ≤ a + b := by unfold ip at *; /-> h : θ * u i + (1 - θ) * u (i + 1) ≤ a;  k : θ * v i + (1 - θ) * v (i + 1) ≤ b  ⊢ θ * (fun j => u j + v j) i + (1 - θ) * (fun j => u j + v j) (i + 1) ≤ a + b -/ linarith
lemma ip_sum {θ i n} {a : ℕ → ℝ} {u : ℕ → ℕ → ℝ} (h : ∀ t < n, ip θ i (u t) ≤ a t) : ip θ i (fun j => ∑ t ∈ range n, u t j) ≤ ∑ t ∈ range n, a t := by
  simp only [ip, mul_sum, ← sum_add_distrib]; /-> ⊢ ∑ x ∈ range n, (θ * u x i + (1 - θ) * u x (i + 1)) ≤ ∑ t ∈ range n, a t -/ exact sum_le_sum fun t k => h t (mem_range.1 k)
lemma Loc.mono {g N x θ i} (L : Loc g N x θ i) {u v : ℕ → ℝ} (h : ∀ j < N + 1, u j ≤ v j) : ip θ i u ≤ ip θ i v :=
  add_le_add (mul_le_mul_of_nonneg_left (h _ (by linarith [L.lt])) L.t0) (mul_le_mul_of_nonneg_left (h _ (by linarith [L.lt])) (sub_nonneg.2 L.t1))
lemma Loc.ge {g N x θ i} (L : Loc g N x θ i) {c : ℝ} {v : ℕ → ℝ} (h : ∀ j < N + 1, c ≤ v j) : c ≤ ip θ i v :=
  le_trans (by unfold ip; linarith) (L.mono h)

def ov (a b d : ℝ) : ℝ := √(Real.pi / (a + b)) * Real.exp (-(a * b / (a + b)) * d ^ 2)
def g3 (a X : Fin 3 → ℝ) (t : Fin 3 → ℝ) : ℝ := ∏ k, Real.exp (-a k * (t k - X k) ^ 2)
def HI {α : Type} [MeasureSpace α] (f : α → ℝ) (v : ℝ) : Prop := Integrable f ∧ ∫ x, f x = v
namespace HI
variable {α : Type} [MeasureSpace α] {f g : α → ℝ} {a b : ℝ}
lemma add (h : HI f a) (k : HI g b) : HI (fun x => f x + g x) (a + b) := ⟨h.1.add k.1, by rw [integral_add h.1 k.1, h.2, k.2]⟩
lemma cmul (c : ℝ) (h : HI f a) : HI (fun x => c * f x) (c * a) := ⟨h.1.const_mul c, by rw [integral_const_mul, h.2]⟩
lemma sum (n) {f : ℕ → α → ℝ} {a : ℕ → ℝ} (h : ∀ i < n, HI (f i) (a i)) : HI (fun x => ∑ i ∈ range n, f i x) (∑ i ∈ range n, a i) := by
  induction n with
  | zero => simp [HI]
  | succ n i => simp only [sum_range_succ]; exact (i fun j e => h j (by omega)).add (h n (by omega))
lemma congr (h : HI f a) (e : ∀ x, f x = g x) (k : a = b) : HI g b := by rwa [← funext e, ← k]
end HI
lemma ov_int {a b : ℝ} (h : 0 < a + b) (X Y : ℝ) : ∫ t, Real.exp (-a * (t - X) ^ 2) * Real.exp (-b * (t - Y) ^ 2) = ov a b (X - Y) := by
  rw [ov, ← integral_gaussian, ← integral_mul_const, ← integral_add_right_eq_self _ ((a * X + b * Y) / (a + b))]
  --> ⊢ ∫ (x : ℝ), Real.exp (-a * (x + (a * X + b * Y) / (a + b) - X) ^ 2) * Real.exp (-b * (x + (a * X + b * Y) / (a + b) - Y) ^ 2) ∂volume = ∫ (a_1 : ℝ), Real.exp (-(a + b) * a_1 ^ 2) * Real.exp (-(a * b / (a + b)) * (X - Y) ^ 2)
  congr 1; ext t; simp only [← Real.exp_add]; congr 1; field_simp; /-> t : ℝ  ⊢ -(a * (t * (a + b) + (a * X + b * Y) - X * (a + b)) ^ 2) + -(b * (t * (a + b) + (a * X + b * Y) - Y * (a + b)) ^ 2) = (a + b) * (-(t ^ 2 * (a + b) ^ 2) + -(a * b * (X - Y) ^ 2)) -/ ring
lemma ov_pos {a b : ℝ} (h : 0 < a + b) (d) : 0 < ov a b d := by unfold ov; /-> ⊢ 0 < √(Real.pi / (a + b)) * Real.exp (-(a * b / (a + b)) * d ^ 2) -/ positivity
lemma g3_int (a b X Y : Fin 3 → ℝ) (h : ∀ k, 0 < a k + b k) : HI (fun t => g3 a X t * g3 b Y t) (∏ k, ov (a k) (b k) (X k - Y k)) := by
  have : ∫ t, g3 a X t * g3 b Y t = ∏ k, ov (a k) (b k) (X k - Y k) := by
    simp only [g3, ← prod_mul_distrib, ← ov_int (h _)]
    --> ⊢ ∫ (t : Fin 3 → ℝ), ∏ x, Real.exp (-a x * (t x - X x) ^ 2) * Real.exp (-b x * (t x - Y x) ^ 2) = ∏ x, ∫ (t : ℝ), Real.exp (-a x * (t - X x) ^ 2) * Real.exp (-b x * (t - Y x) ^ 2)
    exact integral_fintype_prod_volume_eq_prod fun k t => Real.exp (-a k * (t - X k) ^ 2) * Real.exp (-b k * (t - Y k) ^ 2)
  exact ⟨Integrable.of_integral_ne_zero (this ▸ (prod_pos fun k _ => ov_pos (h k) _).ne'), this⟩
def dcv (a e : ℝ) : ℝ := e * (2 * a) / (2 * a - e)
def onsE (a c : ℝ) (n : ℕ) (v e z X : ℕ → ℝ) : ℝ :=
  let w := fun m => v m / (ov (dcv a (e m)) (2 * a) 0 ^ 2 * ov (dcv a (z m)) (2 * a) 0)
  ov (2 * a) (2 * a) 0 ^ 3 / (2 * c) * ∑ m ∈ range n, ∑ l ∈ range n, w m * w l *
    (ov (dcv a (e m)) (dcv a (e l)) (X m - X l) * ov (dcv a (e m)) (dcv a (e l)) 0 * ov (dcv a (z m)) (dcv a (z l)) 0)
lemma onsager {a c : ℝ} (ha : 0 < a) (hc : 0 < c) (n : ℕ) (v e z X : ℕ → ℝ) (h : ∀ m < n, 0 < e m ∧ e m < 2 * a ∧ 0 < z m ∧ z m < 2 * a) {N} (x : Fin N → Space) :
    ∑ i, ∑ m ∈ range n, v m * gr (e m) (z m) (X m) (x i) - onsE a c n v e z X ≤ (∑ i, ∑ j, c * Real.exp (-a * ‖x i - x j‖ ^ 2)) / 2 := by
  have dp : ∀ {e}, 0 < e → e < 2 * a → 0 < dcv a e ∧ ∀ d, ov (dcv a e) (2 * a) d = ov (dcv a e) (2 * a) 0 * Real.exp (-e * d ^ 2) := fun {e} p q => by
    --> h : ∀ m < n, 0 < e✝ m ∧ e✝ m < 2 * a ∧ 0 < z m ∧ z m < 2 * a;  e : ℝ;  p : 0 < e;  q : e < 2 * a
    --> ⊢ 0 < dcv a e ∧ ∀ (d : ℝ), ov (dcv a e) (2 * a) d = ov (dcv a e) (2 * a) 0 * Real.exp (-e * d ^ 2)
    have := sub_pos.2 q
    --> this : 0 < 2 * a - e
    have k : 0 < dcv a e := by unfold dcv; /-> ⊢ 0 < e * (2 * a) / (2 * a - e) -/ positivity
    have : dcv a e * (2 * a) / (dcv a e + 2 * a) = e := by rw [div_eq_iff (by positivity), dcv]; field_simp; /-> ⊢ 2 * a = e + (2 * a - e) -/ ring
    exact ⟨k, by simp [ov, this]⟩
  have p := fun m k => dp (h m k).1 (h m k).2.1
  --> p : ∀ m < n, 0 < dcv a (e m) ∧ ∀ (d : ℝ), ov (dcv a (e m)) (2 * a) d = ov (dcv a (e m)) (2 * a) 0 * Real.exp (-e m * d ^ 2)
  have q := fun m k => dp (h m k).2.2.1 (h m k).2.2.2
  --> q : ∀ m < n, 0 < dcv a (z m) ∧ ∀ (d : ℝ), ov (dcv a (z m)) (2 * a) d = ov (dcv a (z m)) (2 * a) 0 * Real.exp (-z m * d ^ 2)
  let w := fun m => v m / (ov (dcv a (e m)) (2 * a) 0 ^ 2 * ov (dcv a (z m)) (2 * a) 0)
  let u := fun m => g3 ![dcv a (e m), dcv a (e m), dcv a (z m)] ![X m, 0, 0]
  let f := fun i => g3 (fun _ => 2 * a) fun k => x i k
  obtain ⟨κ, hκ⟩ : ∃ κ, ov (2 * a) (2 * a) 0 ^ 3 = κ := ⟨_, rfl⟩
  have κ0 : 0 < κ := hκ ▸ pow_pos (ov_pos (by positivity) _) 3
  have fs : ∀ {F : Fin N → (Fin 3 → ℝ) → ℝ} {a : Fin N → ℝ}, (∀ i, HI (F i) (a i)) → HI (fun t => ∑ i, F i t) (∑ i, a i) := fun h =>
    ⟨integrable_finset_sum _ fun i _ => (h i).1, by rw [integral_finset_sum _ fun i _ => (h i).1]; /-> a✝ : Fin N → ℝ;  h : ∀ (i : Fin N), HI (F✝ i) (a✝ i)  ⊢ ∑ i, ∫ (a : Fin 3 → ℝ), F✝ i a = ∑ i, a✝ i -/ simp only [(h _).2]⟩
  have i1 : ∀ i j, HI (fun t => f i t * f j t) (κ * Real.exp (-a * ‖x i - x j‖ ^ 2)) := fun i j => (g3_int _ _ _ _ fun _ => by positivity).congr (fun _ => rfl) (by
    --> i j : Fin N
    --> ⊢ ∏ k, ov (2 * a) (2 * a) ((x i).ofLp k - (x j).ofLp k) = κ * Real.exp (-a * ‖x i - x j‖ ^ 2)
    have : 2 * a * (2 * a) / (2 * a + 2 * a) = a := by field_simp; /-> ⊢ 2 = 1 + 1 -/ ring
    simp only [← hκ, Fin.prod_univ_three, ov, this, nsq, mul_add, Real.exp_add]; simp; ring)
  have i2 : ∀ i, ∀ m < n, HI (fun t => f i t * (w m * u m t)) (v m * gr (e m) (z m) (X m) (x i)) := fun i m k => by
    --> i : Fin N;  m : ℕ;  k : m < n
    --> ⊢ HI (fun t => f i t * (w m * u m t)) (v m * gr (e m) (z m) (X m) (x i))
    have a1 := (p m k).1; have a2 := (q m k).1
    --> a1 : 0 < dcv a (e m);  a2 : 0 < dcv a (z m)
    refine ((g3_int ![dcv a (e m), dcv a (e m), dcv a (z m)] (fun _ => 2 * a) ![X m, 0, 0] (fun k => x i k) fun k => by
      --> k : Fin 3  ⊢ 0 < ![dcv a (e m), dcv a (e m), dcv a (z m)] k + 2 * a
      fin_cases k <;> simp <;> positivity).cmul (w m)).congr (fun _ => by simp only [f, u]; ring) ?_
    --> ⊢ w m * ∏ k, ov (![dcv a (e m), dcv a (e m), dcv a (z m)] k) (2 * a) (![X m, 0, 0] k - (x i).ofLp k) = v m * gr (e m) (z m) (X m) (x i)
    have b1 := ov_pos (show 0 < dcv a (e m) + 2 * a by positivity) 0; have b2 := ov_pos (show 0 < dcv a (z m) + 2 * a by positivity) 0
    --> b1 : 0 < ov (dcv a (e m)) (2 * a) 0;  b2 : 0 < ov (dcv a (z m)) (2 * a) 0
    simp only [Fin.prod_univ_three, Matrix.cons_val, (p m k).2 (_ - _), (q m k).2 (_ - _), w]
    --> ⊢ v m / (ov (dcv a (e m)) (2 * a) 0 ^ 2 * ov (dcv a (z m)) (2 * a) 0) * (ov (dcv a (e m)) (2 * a) 0 * Real.exp (-e m * (X m - (x i).ofLp 0) ^ 2) * (ov (dcv a (e m)) (2 * a) 0 * Real.exp (-e m * (0 - (x i).ofLp 1) ^ 2)) * (ov (dcv a (z m)) (2 * a) 0 * Real.exp (-z m * (0 - (x i).ofLp 2) ^ 2))) = v m * gr (e m) (z m) (X m) (x i)
    rw [show gr (e m) (z m) (X m) (x i) = Real.exp (-e m * (X m - x i 0) ^ 2) * Real.exp (-e m * (0 - x i 1) ^ 2) * Real.exp (-z m * (0 - x i 2) ^ 2) by
      simp only [gr, ← Real.exp_add]; congr 1; /-> ⊢ -(e m * (((x i).ofLp 0 - X m) ^ 2 + (x i).ofLp 1 ^ 2) + z m * (x i).ofLp 2 ^ 2) = -e m * (X m - (x i).ofLp 0) ^ 2 + -e m * (0 - (x i).ofLp 1) ^ 2 + -z m * (0 - (x i).ofLp 2) ^ 2 -/ ring]
    --> ⊢ … = v m * (Real.exp (-e m * (X m - (x i).ofLp 0) ^ 2) * Real.exp (-e m * (0 - (x i).ofLp 1) ^ 2) * Real.exp (-z m * (0 - (x i).ofLp 2) ^ 2))
    field_simp
  have i3 : HI (fun t => (∑ m ∈ range n, w m * u m t) ^ 2) (2 * c / κ * onsE a c n v e z X) :=
    (HI.sum n fun m k => HI.sum n fun l j => (g3_int ![dcv a (e m), dcv a (e m), dcv a (z m)] ![dcv a (e l), dcv a (e l), dcv a (z l)] ![X m, 0, 0] ![X l, 0, 0] fun i => by
      --> m : ℕ;  k : m < n;  l : ℕ;  j : l < n;  i : Fin 3
      --> ⊢ 0 < ![dcv a (e m), dcv a (e m), dcv a (z m)] i + ![dcv a (e l), dcv a (e l), dcv a (z l)] i
      fin_cases i <;> simp <;> linarith [(p m k).1, (q m k).1, (p l j).1, (q l j).1]).cmul (w m * w l)).congr
      (fun t => by rw [sq, sum_mul_sum]; simp only [u, mul_mul_mul_comm]) (by
      --> ⊢ ∑ i ∈ range n, ∑ i_1 ∈ range n, w i * w i_1 * ∏ k, ov (![dcv a (e i), dcv a (e i), dcv a (z i)] k) (![dcv a (e i_1), dcv a (e i_1), dcv a (z i_1)] k) (![X i, 0, 0] k - ![X i_1, 0, 0] k) = 2 * c / κ * onsE a c n v e z X
      simp only [onsE, hκ, Fin.prod_univ_three, Matrix.cons_val, sub_self]; rw [← mul_assoc, show 2 * c / κ * (κ / (2 * c)) = 1 by field_simp, one_mul])
  have := ((((fs fun i => fs fun j => i1 i j).cmul (c / κ / 2)).add ((fs fun i => HI.sum n (i2 i)).cmul (-1))).add (i3.cmul (κ / (2 * c)))).2
  --> this : ∫ (x : Fin 3 → ℝ), (fun x => c / κ / 2 * ∑ i, ∑ i_1, f i x * f i_1 x + -1 * ∑ i, ∑ i_1 ∈ range n, f i x * (w i_1 * u i_1 x) + κ / (2 * c) * (∑ m ∈ range n, w m * u m x) ^ 2) x = c / κ / 2 * ∑ i, ∑ i_1, κ * Real.exp (-a * ‖x i - x i_1‖ ^ 2) + -1 * ∑ i, ∑ i_1 ∈ range n, v i_1 * gr (e i_1) (z i_1) (X i_1) (x i) + κ / (2 * c) * (2 * c / κ * onsE a c n v e z X)
  have := (integral_nonneg fun t => by
    --> t : Fin 3 → ℝ
    --> ⊢ 0 t ≤ c / κ / 2 * ∑ i, ∑ i_1, f i t * f i_1 t + -1 * ∑ i, ∑ i_1 ∈ range n, f i t * (w i_1 * u i_1 t) + κ / (2 * c) * (∑ m ∈ range n, w m * u m t) ^ 2
    simp only [← sum_mul_sum, Pi.zero_apply]
    --> ⊢ 0 ≤ c / κ / 2 * ((∑ i, f i t) * ∑ i, f i t) + -1 * ((∑ i, f i t) * ∑ j ∈ range n, w j * u j t) + κ / (2 * c) * (∑ j ∈ range n, w j * u j t) ^ 2
    refine (mul_nonneg (show 0 ≤ 1 / (2 * c * κ) by positivity) (sq_nonneg (c * ∑ i, f i t - κ * ∑ m ∈ range n, w m * u m t))).trans_eq ?_
    --> ⊢ 1 / (2 * c * κ) * (c * ∑ i, f i t - κ * ∑ m ∈ range n, w m * u m t) ^ 2 = …
    field_simp; ring).trans_eq this
  --> this : 0 ≤ c / κ / 2 * ∑ i, ∑ i_1, κ * Real.exp (-a * ‖x i - x i_1‖ ^ 2) + -1 * ∑ i, ∑ i_1 ∈ range n, v i_1 * gr (e i_1) (z i_1) (X i_1) (x i) + κ / (2 * c) * (2 * c / κ * onsE a c n v e z X)
  simp only [← mul_sum] at this ⊢
  --> this : 0 ≤ c / κ / 2 * (κ * ∑ i, ∑ i_1, Real.exp (-a * ‖x i - x i_1‖ ^ 2)) + … + …
  --> ⊢ … ≤ (c * ∑ i, ∑ i_1, Real.exp (-a * ‖x i - x i_1‖ ^ 2)) / 2
  rw [← sub_nonneg]; refine this.trans_eq ?_
  --> ⊢ c / κ / 2 * (κ * …) + -1 * ∑ i, ∑ i_1 ∈ range n, v i_1 * gr (e i_1) (z i_1) (X i_1) (x i) + κ / (2 * c) * (2 * c / κ * onsE a c n v e z X) = (c * ∑ i, ∑ i_1, Real.exp (-a * ‖x i - x i_1‖ ^ 2)) / 2 - (∑ i, ∑ m ∈ range n, v m * gr (e m) (z m) (X m) (x i) - onsE a c n v e z X)
  generalize ∑ i, ∑ j, Real.exp (-a * ‖x i - x j‖ ^ 2) = A; field_simp; /-> A : ℝ  ⊢ c * A + -(2 * ∑ x_1, ∑ x_2 ∈ range n, v x_2 * gr (e x_2) (z x_2) (X x_2) (x x_1)) + 2 * onsE a c n v e z X = c * A - 2 * (∑ x_1, ∑ x_2 ∈ range n, v x_2 * gr (e x_2) (z x_2) (X x_2) (x x_1) - onsE a c n v e z X) -/ ring

def tay (u : ℝ) : ℝ := Real.exp (-u) * (1 + u + u ^ 2 / 2 + u ^ 3 / 6)
lemma tay_le {u l : ℝ} (h : l ≤ u) : tay u ≤ tay (max 0 l) := by
  have d : ∀ u, HasDerivAt tay (-(Real.exp (-u) * u ^ 2 / 6 * u)) u := fun u =>
    ((hasDerivAt_neg' u).exp.fun_mul ((((hasDerivAt_id' u).const_add 1).fun_add ((hasDerivAt_pow 2 u).div_const 2)).fun_add ((hasDerivAt_pow 3 u).div_const 6))).congr_deriv (by push_cast; /-> h : l ≤ u✝  ⊢ Real.exp (-u) * -1 * (1 + u + u ^ 2 / 2 + u ^ 3 / 6) + Real.exp (-u) * (1 + 2 * u ^ 1 / 2 + 3 * u ^ 2 / 6) = -(Real.exp (-u) * u ^ 2 / 6 * u) -/ ring)
  rcases le_total 0 u with k | k
  --> k : 0 ≤ u
  · exact antitoneOn_of_hasDerivWithinAt_nonpos (convex_Ici 0) (fun x _ => (d x).continuousAt.continuousWithinAt) (fun x _ => (d x).hasDerivWithinAt)
      (fun x k => neg_nonpos.2 (mul_nonneg (by positivity) (Set.mem_Ici.1 (interior_subset k)))) (le_max_left 0 l) k (max_le k h)
  --> k : u ≤ 0
  · rw [max_eq_left (h.trans k)]
    --> ⊢ tay u ≤ tay 0
    exact monotoneOn_of_hasDerivWithinAt_nonneg (convex_Iic 0) (fun x _ => (d x).continuousAt.continuousWithinAt) (fun x _ => (d x).hasDerivWithinAt)
      (fun x k => neg_nonneg.2 (mul_nonpos_of_nonneg_of_nonpos (by positivity) (Set.mem_Iic.1 (interior_subset k)))) k (le_refl (0 : ℝ)) k
lemma tay_one (u) : tay u ≤ 1 := (tay_le (min_le_right 0 u)).trans (by simp [tay])
def enve (κ s : ℝ) : ℝ := 1 + κ * (Real.exp (s / 4) - 1) ^ 4
lemma enve_one {κ} (h : 0 ≤ κ) (s) : 1 ≤ enve κ s := le_add_of_nonneg_right (by positivity)
def clu (α t κ : ℝ) (x y : Space) : ℝ := t * tay (2 * α * inner ℝ x y) + (1 - t * tay (2 * α * inner ℝ x y)) / enve κ ((‖x‖ ^ 2 + ‖y‖ ^ 2) / 2)
def cluB (α t κ X : ℝ) (i j : ℕ) : ℝ :=
  let d := max 0 (max (7 * (i : ℝ) / 400 - 5 - X) (X - (7 * (i + 1 : ℝ) / 400 - 5))) ^ 2
  let p := t * (if j < 150 then tay (max 0 (2 * α * d - 3 * (j + 1 : ℝ) / 50)) else 1)
  p + (1 - p) / enve κ (d + 3 * (j : ℝ) / 50 / (2 * α))
lemma clu_le {α : ℝ} (ha : 0 < α) (x y : Space) : ∃ i < 401, ∃ j < 151, Real.exp (-α * ‖x - y‖ ^ 2) ≤ Real.exp (-(3 * ((j : ℕ) : ℝ) / 25)) ∧
    ∀ t κ X : ℝ, 0 ≤ t → t ≤ 1 → 0 ≤ κ → -5 ≤ X → X ≤ 2 → clu α t κ (x - !₂[X, 0, 0]) (y - !₂[X, 0, 0]) ≤ cluB α t κ X i j := by
  obtain ⟨m, m0, m1, hm⟩ : ∃ m : ℝ, -5 ≤ m ∧ m ≤ 2 ∧ ∀ X, -5 ≤ X → X ≤ 2 → (m - X) ^ 2 ≤ ((x 0 + y 0) / 2 - X) ^ 2 := by
    generalize (x 0 + y 0) / 2 = m
    --> m : ℝ  ⊢ ∃ m_1, -5 ≤ m_1 ∧ m_1 ≤ 2 ∧ ∀ (X : ℝ), -5 ≤ X → X ≤ 2 → (m_1 - X) ^ 2 ≤ (m - X) ^ 2
    rcases le_total m (-5) with a | a
    --> a : m ≤ -5
    · exact ⟨-5, le_rfl, by norm_num, fun X _ _ => by nlinarith⟩
    --> a : -5 ≤ m
    rcases le_total m 2 with b | b
    --> b : m ≤ 2
    · exact ⟨m, a, b, by simp⟩
    --> b : 2 ≤ m
    · exact ⟨2, by norm_num, le_rfl, fun X _ _ => by nlinarith⟩
  obtain ⟨v, hv⟩ : ∃ v, v = α * ‖x - y‖ ^ 2 / 2 := ⟨_, rfl⟩
  have v0 : 0 ≤ v := by rw [hv]; /-> ⊢ 0 ≤ α * ‖x - y‖ ^ 2 / 2 -/ positivity
  obtain ⟨i, i0, i1⟩ : ∃ i : ℕ, i ≤ (m + 5) * 400 / 7 ∧ (m + 5) * 400 / 7 < i + 1 := ⟨_, Nat.floor_le (by linarith), Nat.lt_floor_add_one _⟩
  obtain ⟨j, jl, j0, j1⟩ : ∃ j : ℕ, j < 151 ∧ j ≤ v * 50 / 3 ∧ (j < 150 → v * 50 / 3 < j + 1) := by
    rcases le_or_gt 150 (v * 50 / 3) with a | a
    --> a : 150 ≤ v * 50 / 3
    · exact ⟨150, by omega, by simpa, by simp⟩
    --> a : v * 50 / 3 < 150
    · exact ⟨⌊v * 50 / 3⌋₊, (Nat.floor_lt (by positivity)).2 (by push_cast; linarith), Nat.floor_le (by positivity), fun _ => Nat.lt_floor_add_one _⟩
  refine ⟨i, by rw [← Nat.cast_lt (α := ℝ)]; push_cast; linarith, j, jl, Real.exp_le_exp.2 (by linarith), fun t κ X t0 t1 k0 a b => ?_⟩
  --> t κ X : ℝ;  t0 : 0 ≤ t;  t1 : t ≤ 1;  k0 : 0 ≤ κ;  a : -5 ≤ X;  b : X ≤ 2
  have d := (dist_sq (l := 7 * (i : ℝ) / 400 - 5) (h := 7 * (i + 1 : ℝ) / 400 - 5) (x := m) (by linarith) (by linarith) X).trans (hm X a b)
  --> d : max 0 (max (7 * ↑i / 400 - 5 - X) (X - (7 * (↑i + 1) / 400 - 5))) ^ 2 ≤ ((x.ofLp 0 + y.ofLp 0) / 2 - X) ^ 2
  unfold clu cluB
  --> ⊢ t * tay (2 * α * inner ℝ (x - !₂[X, 0, 0]) (y - !₂[X, 0, 0])) + (1 - t * tay (2 * α * inner ℝ (x - !₂[X, 0, 0]) (y - !₂[X, 0, 0]))) / enve κ ((‖x - !₂[X, 0, 0]‖ ^ 2 + ‖y - !₂[X, 0, 0]‖ ^ 2) / 2) ≤ have d := max 0 (max (7 * ↑i / 400 - 5 - X) (X - (7 * (↑i + 1) / 400 - 5))) ^ 2; have p := t * if j < 150 then tay (max 0 (2 * α * d - 3 * (↑j + 1) / 50)) else 1; p + (1 - p) / enve κ (d + 3 * ↑j / 50 / (2 * α))
  generalize max 0 (max (7 * (i : ℝ) / 400 - 5 - X) _) = D at d ⊢
  --> D : ℝ;  d : D ^ 2 ≤ ((x.ofLp 0 + y.ofLp 0) / 2 - X) ^ 2  ⊢ … ≤ have d := D ^ 2; …
  obtain ⟨M, M1, M2, M3⟩ : ∃ M, D ^ 2 ≤ M ∧ inner ℝ (x - !₂[X, 0, 0]) (y - !₂[X, 0, 0]) = M - ‖x - y‖ ^ 2 / 4 ∧
      (‖x - !₂[X, 0, 0]‖ ^ 2 + ‖y - !₂[X, 0, 0]‖ ^ 2) / 2 = M + ‖x - y‖ ^ 2 / 4 :=
    ⟨((x 0 + y 0) / 2 - X) ^ 2 + (((x 1 + y 1) / 2) ^ 2 + ((x 2 + y 2) / 2) ^ 2), le_add_of_le_of_nonneg d (by positivity),
      by simp [nsq, PiLp.inner_apply, Fin.sum_univ_three]; ring, by simp [nsq]; /-> ⊢ ((x.ofLp 0 - X) ^ 2 + x.ofLp 1 ^ 2 + x.ofLp 2 ^ 2 + ((y.ofLp 0 - X) ^ 2 + y.ofLp 1 ^ 2 + y.ofLp 2 ^ 2)) / 2 = ((x.ofLp 0 + y.ofLp 0) / 2 - X) ^ 2 + (((x.ofLp 1 + y.ofLp 1) / 2) ^ 2 + ((x.ofLp 2 + y.ofLp 2) / 2) ^ 2) + ((x.ofLp 0 - y.ofLp 0) ^ 2 + (x.ofLp 1 - y.ofLp 1) ^ 2 + (x.ofLp 2 - y.ofLp 2) ^ 2) / 4 -/ ring⟩
  rw [M2, M3]
  --> ⊢ t * tay (2 * α * (M - ‖x - y‖ ^ 2 / 4)) + (1 - t * tay (2 * α * (M - ‖x - y‖ ^ 2 / 4))) / enve κ (M + ‖x - y‖ ^ 2 / 4) ≤ …
  have key : ∀ {p q e f : ℝ}, p ≤ q → q ≤ 1 → 1 ≤ f → f ≤ e → p + (1 - p) / e ≤ q + (1 - q) / f := fun {p q e f} a b c d => by
    --> p q e f : ℝ;  a : p ≤ q;  b : q ≤ 1;  c : 1 ≤ f;  d : f ≤ e  ⊢ p + (1 - p) / e ≤ q + (1 - q) / f
    have := div_le_self (sub_nonneg.2 a) c
    --> this : (q - p) / f ≤ q - p
    have k : (1 - p) / e ≤ (1 - p) / f := by gcongr; /-> ⊢ 0 ≤ 1 - p -/ linarith
    simp only [sub_div] at *; /-> this : q / f - p / f ≤ q - p;  k : 1 / e - p / e ≤ 1 / f - p / f  ⊢ p + (1 / e - p / e) ≤ q + (1 / f - q / f) -/ linarith
  refine key (mul_le_mul_of_nonneg_left ?_ t0) ((mul_le_of_le_one_right t0 (by split_ifs <;> simp [tay_one])).trans t1) (enve_one k0 _) ?_
  --> ⊢ tay (2 * α * (M - ‖x - y‖ ^ 2 / 4)) ≤ if j < 150 then tay (max 0 (2 * α * D ^ 2 - 3 * (↑j + 1) / 50)) else 1
  · split_ifs with k
    --> k : j < 150  ⊢ tay (2 * α * (M - ‖x - y‖ ^ 2 / 4)) ≤ tay (max 0 (2 * α * D ^ 2 - 3 * (↑j + 1) / 50))
    · exact tay_le (by linarith [j1 k, mul_le_mul_of_nonneg_left M1 ha.le])
    --> k : ¬j < 150  ⊢ tay (2 * α * (M - ‖x - y‖ ^ 2 / 4)) ≤ 1
    · exact tay_one _
  --> ⊢ enve κ (D ^ 2 + 3 * ↑j / 50 / (2 * α)) ≤ enve κ (M + ‖x - y‖ ^ 2 / 4)
  · unfold enve; gcongr _ + _ * (Real.exp (?_ / 4) - 1) ^ 4
    --> ⊢ 0 ≤ Real.exp ((D ^ 2 + 3 * ↑j / 50 / (2 * α)) / 4) - 1
    · exact sub_nonneg.2 (Real.one_le_exp (by positivity))
    --> ⊢ D ^ 2 + 3 * ↑j / 50 / (2 * α) ≤ M + ‖x - y‖ ^ 2 / 4
    · exact add_le_add M1 (by rw [div_le_iff₀ (by positivity)]; /-> ⊢ 3 * ↑j / 50 ≤ ‖x - y‖ ^ 2 / 4 * (2 * α) -/ linarith)
end
end PartChk
section PartSlater
open MeasureTheory ComplexConjugate Finset Equiv Filter Topology
noncomputable section
lemma cutoff {N up : ℕ} {ψ : Cf N → ℂ} (sm : ContDiff ℝ (⊤ : ℕ∞) ψ)
    (an : ∀ i j : Fin N, i ≠ j → (i.val < up ↔ j.val < up) → ∀ x, ψ (x ∘ swap i j) = -ψ x)
    (pos : 0 < ∫ x, ‖ψ x‖ ^ 2) (ik : ∀ i k, Integrable fun x => ‖PN ψ i k x‖ ^ 2) {U : Cf N → ℝ} (hU : Bd U) {L t : ℝ}
    (h : ∀ ψ : Cf N → ℂ, St up ψ → L ≤ t * (∑ i, ∫ x, kin ψ i x) + ∫ x, U x * ‖ψ x‖ ^ 2) :
    L * ∫ x, ‖ψ x‖ ^ 2 ≤ t * (∑ i, ∑ k, (∫ x, ‖PN ψ i k x‖ ^ 2) / 2) + ∫ x, U x * ‖ψ x‖ ^ 2 := by
  have i2 := Integrable.of_integral_ne_zero pos.ne'
  --> i2 : Integrable (fun a => ‖ψ a‖ ^ 2) volume
  obtain ⟨b, hb, b0, b1, bs⟩ : ∃ b : Cf N → ℂ, CS b ∧ b 0 = 1 ∧ (∀ x, ‖b x‖ ≤ 1) ∧ ∀ (π : Perm (Fin N)) (s : ℝ) (x : Cf N), b (s • x ∘ π) = b (s • x) := by
    let b : ContDiffBump (0 : Space) := ⟨1, 2, one_pos, one_lt_two⟩
    refine ⟨fun x => ∏ i, (b (x i) : ℂ), ⟨contDiff_prod fun i _ => (Complex.ofRealCLM.contDiff.comp b.contDiff).comp (contDiff_apply ℝ Space i),
      HasCompactSupport.intro (isCompact_univ_pi fun _ => b.hasCompactSupport) fun x k => ?_⟩,
      by simp [b.one_of_mem_closedBall (x := 0) (by simp [b])], fun x => ?_, fun π s x => Equiv.prod_comp π fun i => (b (s • x i) : ℂ)⟩
    --> x : Cf N;  k : x ∉ Set.univ.pi fun x => tsupport ↑b  ⊢ ∏ i, ↑(↑b (x i)) = 0
    · obtain ⟨i, k⟩ := not_forall.1 (mt Set.mem_univ_pi.2 k)
      --> i : Fin N;  k : x i ∉ tsupport ↑b
      exact prod_eq_zero (mem_univ i) (by rw [image_eq_zero_of_notMem_tsupport k]; /-> ⊢ ↑0 = 0 -/ rfl)
    --> x : Cf N  ⊢ ‖(fun x => ∏ i, ↑(↑b (x i))) x‖ ≤ 1
    · rw [norm_prod]; /-> ⊢ ∏ b_1, ‖↑(↑b (x b_1))‖ ≤ 1 -/ exact prod_le_one (fun _ _ => norm_nonneg _) fun i _ => by simp [abs_of_nonneg b.nonneg, b.le_one]
  let e : ℕ → ℝ := fun n => 1 / (n + 1)
  have e0 : Tendsto e atTop (𝓝 0) := tendsto_one_div_add_atTop_nhds_zero_nat
  have e1 : ∀ n, ‖(e n : ℂ)‖ ≤ 1 := fun n => by rw [Complex.norm_real, Real.norm_of_nonneg (by positivity)]; /-> n : ℕ  ⊢ e n ≤ 1 -/ exact div_le_self zero_le_one (by simp)
  let φ := fun n x => b (e n • x) * ψ x
  have cs : ∀ n, CS (φ n) := fun n => ⟨(hb.sm.comp (contDiff_const_smul _)).mul sm, (hb.cs.comp_smul (show e n ≠ 0 by positivity)).mul_right⟩
  have pn : ∀ n i k x, PN (φ n) i k x = b (e n • x) * PN ψ i k x + e n * fderiv ℝ b (e n • x) (dir i k) * ψ x := fun n i k x => by
    --> n : ℕ;  i : Fin N;  k : Fin 3;  x : Cf N
    --> ⊢ PN (φ n) i k x = b (e n • x) * PN ψ i k x + ↑(e n) * (fderiv ℝ b (e n • x)) (dir i k) * ψ x
    have : HD (dir i k) (fun x => b (e n • x)) fun x => e n * fderiv ℝ b (e n • x) (dir i k) := fun x => by
      --> ⊢ HasDerivAt (fun t => (fun x => b (e n • x)) (x + t • dir i k)) ((fun x => …) x) 0
      simpa [smul_comm (e n)] using hb.hd (e n • dir i k) (e n • x)
    rw [PN, ((cs n).hd _).eq (this.mul (HD.fd (sm.differentiable (by simp)) _)), PN]; /-> ⊢ … + b (e n • x) * (fderiv ℝ ψ x) (dir i k) + Complex.I * ↑(Av (x i) k) * φ n x = b (e n • x) * ((fderiv ℝ ψ x) (dir i k) + Complex.I * ↑(Av (x i) k) * ψ x) + ↑(e n) * (fderiv ℝ b (e n • x)) (dir i k) * ψ x -/ ring
  have c0 := hb.sm.continuous
  --> c0 : Continuous b
  have c1 := hb.sm.continuous_fderiv (by simp)
  --> c1 : Continuous (fderiv ℝ b)
  have tu : ∀ {U : Cf N → ℝ}, Bd U → Tendsto (fun n => ∫ x, U x * ‖φ n x‖ ^ 2) atTop (𝓝 (∫ x, U x * ‖ψ x‖ ^ 2)) := fun {U} h =>
    tendsto_integral_of_dominated_convergence _ (fun n => (h.imul (cs n).i2).1) (h.imul i2).norm
      (fun n => ae_of_all _ fun x => by simp only [φ, norm_mul, norm_pow, norm_norm]; /-> hU : Bd U✝;  h✝ : ∀ (ψ : Cf N → ℂ), St up ψ → L ≤ (t * ∑ i, ∫ (x : Cf N), kin ψ i x) + ∫ (x : Cf N), U✝ x * ‖ψ x‖ ^ 2;  h : Bd U;  n : ℕ;  x : Cf N  ⊢ ‖U x‖ * (‖b (e n • x)‖ * ‖ψ x‖) ^ 2 ≤ ‖U x‖ * ‖ψ x‖ ^ 2 -/ grw [b1, one_mul])
      (ae_of_all _ fun x => (Continuous.tendsto' (f := fun s : ℝ => U x * ‖b (s • x) * ψ x‖ ^ 2) (by fun_prop) 0 _ (by simp [b0])).comp e0)
  have tk : ∀ i k, Tendsto (fun n => ∫ x, ‖PN (φ n) i k x‖ ^ 2) atTop (𝓝 (∫ x, ‖PN ψ i k x‖ ^ 2)) := fun i k => by
    --> i : Fin N;  k : Fin 3
    --> ⊢ Tendsto (fun n => ∫ (x : Cf N), ‖PN (φ n) i k x‖ ^ 2) atTop (𝓝 (∫ (x : Cf N), ‖PN ψ i k x‖ ^ 2))
    obtain ⟨C, hC⟩ := (c1.clm_apply continuous_const).bounded_above_of_compact_support (hb.cs.fderiv_apply ℝ (dir i k))
    --> C : ℝ;  hC : ∀ (x : Cf N), ‖(fderiv ℝ b x) (dir i k)‖ ≤ C
    refine tendsto_integral_of_dominated_convergence _ (fun n => ((cs n).int (fun _ _ => by unfold PN Av; fun_prop) fun x a b => by rw [PN, a, b]; simp).1)
      (((ik i k).const_mul 2).fun_add (i2.const_mul (2 * C ^ 2))) (fun n => ae_of_all _ fun x => ?_) (ae_of_all _ fun x => ?_)
    --> n : ℕ;  x : Cf N  ⊢ ‖‖PN (φ n) i k x‖ ^ 2‖ ≤ 2 * ‖PN ψ i k x‖ ^ 2 + 2 * C ^ 2 * ‖ψ x‖ ^ 2
    · rw [pn, norm_pow, norm_norm]; grw [norm_add_le]; simp only [norm_mul]; grw [b1, e1, hC]; /-> ⊢ (1 * ‖PN ψ i k x‖ + 1 * C * ‖ψ x‖) ^ 2 ≤ 2 * ‖PN ψ i k x‖ ^ 2 + 2 * C ^ 2 * ‖ψ x‖ ^ 2 -/ linarith [sq_nonneg (‖PN ψ i k x‖ - C * ‖ψ x‖)]
    --> x : Cf N  ⊢ Tendsto (fun n => ‖PN (φ n) i k x‖ ^ 2) atTop (𝓝 (‖PN ψ i k x‖ ^ 2))
    · simp only [pn]
      --> ⊢ Tendsto (fun n => ‖b (e n • x) * PN ψ i k x + ↑(e n) * (fderiv ℝ b (e n • x)) (dir i k) * ψ x‖ ^ 2) atTop (𝓝 (‖PN ψ i k x‖ ^ 2))
      exact (Continuous.tendsto' (f := fun s : ℝ => ‖b (s • x) * PN ψ i k x + s * fderiv ℝ b (s • x) (dir i k) * ψ x‖ ^ 2) (by fun_prop) 0 _ (by simp [b0])).comp e0
  have tz := tu (Bd.const 1); simp only [one_mul] at tz
  --> tz : Tendsto (fun n => ∫ (x : Cf N), ‖φ n x‖ ^ 2) atTop (𝓝 (∫ (x : Cf N), ‖ψ x‖ ^ 2))
  refine le_of_tendsto_of_tendsto (tz.const_mul L) (((tendsto_finset_sum _ fun i _ => tendsto_finset_sum _ fun k _ => (tk i k).div_const 2).const_mul t).add (tu hU))
    ((tz.eventually (lt_mem_nhds pos)).mono fun n p => ?_)
  --> n : ℕ;  p : 0 < ∫ (x : Cf N), ‖φ n x‖ ^ 2
  --> ⊢ (fun x => L * ∫ (x_1 : Cf N), ‖φ x x_1‖ ^ 2) n ≤ (fun x => t * ∑ c, ∑ c_1, (∫ (x_1 : Cf N), ‖PN (φ x) c c_1 x_1‖ ^ 2) / 2 + ∫ (x_1 : Cf N), U x_1 * ‖φ x x_1‖ ^ 2) n
  obtain ⟨c, hc⟩ : ∃ c : ℂ, ‖c‖ ^ 2 = (∫ x, ‖φ n x‖ ^ 2)⁻¹ := ⟨(√(∫ x, ‖φ n x‖ ^ 2)⁻¹ : ℝ), by simp [p.le]⟩
  have a := PN_perm (cs n) c 1
  --> a : (CS fun x => c * φ n (x ∘ ⇑1)) ∧ ∀ (i : Fin N) (x : Cf N), kin (fun x => c * φ n (x ∘ ⇑1)) (1 i) x = ‖c‖ ^ 2 * kin (φ n) i (x ∘ ⇑1)
  simp only [Perm.coe_one, Function.comp_id, id] at a
  --> a : (CS fun x => c * φ n x) ∧ ∀ (i : Fin N) (x : Cf N), kin (fun x => c * φ n x) i x = ‖c‖ ^ 2 * kin (φ n) i x
  have := h _ ⟨a.1, fun i j u v x => by simp only [φ, bs, an i j u v, mul_neg], by simp only [norm_mul c, mul_pow, integral_const_mul, hc, inv_mul_cancel₀ p.ne']⟩
  --> this : L ≤ (t * ∑ i, ∫ (x : Cf N), kin (fun x => c * φ n x) i x) + ∫ (x : Cf N), U x * ‖c * φ n x‖ ^ 2
  simp only [a.2, norm_mul c, mul_pow, mul_left_comm (U _), integral_const_mul, ← mul_sum, mul_left_comm t, ← mul_add, hc] at this
  --> this : L ≤ (∫ (x : Cf N), ‖φ n x‖ ^ 2)⁻¹ * ((t * ∑ i, ∫ (a : Cf N), kin (φ n) i a) + ∫ (a : Cf N), U a * ‖φ n a‖ ^ 2)
  refine ((le_inv_mul_iff₀' p).1 this).trans_eq ?_
  --> ⊢ (t * ∑ i, ∫ (a : Cf N), kin (φ n) i a) + ∫ (a : Cf N), U a * ‖φ n a‖ ^ 2 = …
  congr 3; ext i; simp only [kin]
  --> i : Fin N
  --> ⊢ ∫ (a : Cf N), ∑ k, ‖PN (φ n) i k a‖ ^ 2 / 2 = ∑ c, (∫ (x : Cf N), ‖PN (φ n) i c x‖ ^ 2) / 2
  rw [integral_finset_sum _ fun k _ => (cs n).int (fun _ _ => by unfold PN Av; fun_prop) fun x a b => by rw [PN, a, b]; simp]
  --> ⊢ ∑ i_1, ∫ (a : Cf N), ‖PN (φ n) i i_1 a‖ ^ 2 / 2 = ∑ c, (∫ (x : Cf N), ‖PN (φ n) i c x‖ ^ 2) / 2
  simp only [integral_div]

section
variable {N : ℕ}
def SG (N up : ℕ) : Finset (Perm (Fin N)) := {π | ∀ i, (π i).val < up ↔ i.val < up}
lemma SG_swap {up} {π : Perm (Fin N)} (h : π ∈ SG N up) (a b : Fin N) : π * swap a b ∈ SG N up ↔ (a.val < up ↔ b.val < up) := by
  simp only [SG, mem_filter, mem_univ, true_and] at *
  simp only [Perm.mul_apply, h]
  exact ⟨fun k => by simpa using k b, fun k i => by rw [swap_apply_def]; split_ifs <;> simp [*]⟩
def slat (up : ℕ) (f : Fin N → Fin N → SW) (x : Cf N) : ℂ := ∑ π ∈ SG N up, (Perm.sign π : ℤ) * ∏ j, f j (π j) (x j)
lemma slat_int (up) (f g : Fin N → Fin N → SW) : (Integrable fun x => conj (slat up f x) * slat up g x) ∧ ∫ x, conj (slat up f x) * slat up g x =
    ∑ π ∈ SG N up, ∑ ρ ∈ SG N up, (Perm.sign π : ℤ) * (Perm.sign ρ : ℤ) * ∏ j, inner ℂ (f j (π j)) (g j (ρ j)) := by
  have i := fun π ρ : Perm (Fin N) => (Integrable.fintype_prod fun j => SW.int (f j (π j)) (g j (ρ j))).const_mul (((Perm.sign π : ℤ) : ℂ) * (Perm.sign ρ : ℤ))
  --> i : ∀ (π ρ : Perm (Fin N)), Integrable (fun x => ↑↑(Perm.sign π) * ↑↑(Perm.sign ρ) * ∏ i, (starRingEnd ℂ) (↑(f i (π i)) (x i)) * ↑(g i (ρ i)) (x i)) (Measure.pi fun j => volume)
  simp only [← volume_pi] at i
  --> i : ∀ (π ρ : Perm (Fin N)), Integrable … volume
  simp only [slat, map_sum, sum_mul_sum, map_mul, map_prod, map_intCast, mul_mul_mul_comm _ (Finset.prod _ _), ← prod_mul_distrib]
  --> ⊢ Integrable (fun x => ∑ x_1 ∈ SG N up, ∑ x_2 ∈ SG N up, ↑↑(Perm.sign x_1) * ↑↑(Perm.sign x_2) * ∏ x_3, (starRingEnd ℂ) (↑(f x_3 (x_1 x_3)) (x x_3)) * ↑(g x_3 (x_2 x_3)) (x x_3)) volume ∧ ∫ (x : Cf N), ∑ x_1 ∈ SG N up, ∑ x_2 ∈ SG N up, ↑↑(Perm.sign x_1) * ↑↑(Perm.sign x_2) * ∏ x_3, (starRingEnd ℂ) (↑(f x_3 (x_1 x_3)) (x x_3)) * ↑(g x_3 (x_2 x_3)) (x x_3) = …
  have j := fun π (_ : π ∈ SG N up) => integrable_finset_sum (SG N up) fun ρ _ => i π ρ
  --> j : ∀ π ∈ SG N up, Integrable (fun a => ∑ i ∈ SG N up, ↑↑(Perm.sign π) * ↑↑(Perm.sign i) * ∏ i_1, (starRingEnd ℂ) (↑(f i_1 (π i_1)) (a i_1)) * ↑(g i_1 (i i_1)) (a i_1)) volume
  refine ⟨integrable_finset_sum _ j, ?_⟩
  --> ⊢ ∫ (x : Cf N), ∑ x_1 ∈ SG N up, ∑ x_2 ∈ SG N up, ↑↑(Perm.sign x_1) * ↑↑(Perm.sign x_2) * ∏ x_3, (starRingEnd ℂ) (↑(f x_3 (x_1 x_3)) (x x_3)) * ↑(g x_3 (x_2 x_3)) (x x_3) = ∑ π ∈ SG N up, ∑ ρ ∈ SG N up, ↑↑(Perm.sign π) * ↑↑(Perm.sign ρ) * ∏ j, inner ℂ (f j (π j)) (g j (ρ j))
  rw [integral_finset_sum _ j]
  --> ⊢ ∑ i ∈ SG N up, ∫ (a : Fin N → Space), ∑ i_1 ∈ SG N up, ↑↑(Perm.sign i) * ↑↑(Perm.sign i_1) * ∏ i_2, (starRingEnd ℂ) (↑(f i_2 (i i_2)) (a i_2)) * ↑(g i_2 (i_1 i_2)) (a i_2) ∂volume = …
  simp only [integral_finset_sum _ fun ρ _ => i _ ρ, integral_const_mul, SW.inner_def, ← integral_fintype_prod_volume_eq_prod]
lemma sg_sq (π : Perm (Fin N)) : ((Perm.sign π : ℤ) : ℂ) * (Perm.sign π : ℤ) = 1 := by rw [← Int.cast_mul, Int.units_coe_mul_self]; simp
def ON (up : ℕ) (φ : Fin N → SW) : Prop := ∀ i j : Fin N, (i.val < up ↔ j.val < up) → inner ℂ (φ i) (φ j) = if i = j then 1 else 0
lemma ON.ap {up φ} (h : ON up φ) {π ρ : Perm (Fin N)} (a : π ∈ SG N up) (b : ρ ∈ SG N up) (j) : inner ℂ (φ (π j)) (φ (ρ j)) = if π j = ρ j then 1 else 0 :=
  h _ _ (((mem_filter.1 a).2 j).trans ((mem_filter.1 b).2 j).symm)
lemma ON.one {up φ} (h : ON up φ) (a : Fin N) (f g : Fin N → Fin N → SW) (k : ∀ j, j ≠ a → f j = φ ∧ g j = φ) :
    ∫ x, conj (slat up f x) * slat up g x = ∑ π ∈ SG N up, inner ℂ (f a (π a)) (g a (π a)) := by
  rw [(slat_int ..).2]; refine sum_congr rfl fun π p => ?_
  --> π : Perm (Fin N);  p : π ∈ SG N up
  --> ⊢ ∑ ρ ∈ SG N up, ↑↑(Perm.sign π) * ↑↑(Perm.sign ρ) * ∏ j, inner ℂ (f j (π j)) (g j (ρ j)) = inner ℂ (f a (π a)) (g a (π a))
  rw [sum_eq_single_of_mem π p, sg_sq, one_mul, Fintype.prod_eq_single a]
  --> ⊢ ∀ (x : Fin N), x ≠ a → inner ℂ (f x (π x)) (g x (π x)) = 1
  · intro j e; /-> j : Fin N;  e : j ≠ a  ⊢ inner ℂ (f j (π j)) (g j (π j)) = 1 -/ rw [(k j e).1, (k j e).2, h.ap p p, if_pos rfl]
  --> ⊢ ∀ b ∈ SG N up, b ≠ π → ↑↑(Perm.sign π) * ↑↑(Perm.sign b) * ∏ j, inner ℂ (f j (π j)) (g j (b j)) = 0
  · intro ρ r e
    --> ρ : Perm (Fin N);  r : ρ ∈ SG N up;  e : ρ ≠ π
    --> ⊢ ↑↑(Perm.sign π) * ↑↑(Perm.sign ρ) * ∏ j, inner ℂ (f j (π j)) (g j (ρ j)) = 0
    obtain ⟨j, u, v⟩ : ∃ j, j ≠ a ∧ π j ≠ ρ j := by
      by_contra! c; refine e (Equiv.ext fun j => ?_)
      --> c : ∀ (j : Fin N), j ≠ a → π j = ρ j;  j : Fin N  ⊢ ρ j = π j
      obtain ⟨y, hy⟩ := π.surjective (ρ j); have := c y; have := c j; have := @Equiv.injective _ _ ρ y j; /-> y : Fin N;  hy : π y = ρ j;  this✝¹ : y ≠ a → π y = ρ y;  this✝ : j ≠ a → π j = ρ j;  this : ρ y = ρ j → y = j -/ grind
    rw [prod_eq_zero (mem_univ j) (by rw [(k j u).1, (k j u).2, h.ap p r, if_neg v]), mul_zero]
lemma ON.two {up φ} (h : ON up φ) {a b : Fin N} (ab : a ≠ b) (g : Fin N → Fin N → SW) (k : ∀ j, j ≠ a ∧ j ≠ b → g j = φ) :
    ∫ x, conj (slat up (fun _ => φ) x) * slat up g x = ∑ π ∈ SG N up, (inner ℂ (φ (π a)) (g a (π a)) * inner ℂ (φ (π b)) (g b (π b)) -
      if (π a).val < up ↔ (π b).val < up then inner ℂ (φ (π a)) (g a (π b)) * inner ℂ (φ (π b)) (g b (π a)) else 0) := by
  rw [(slat_int ..).2]; refine sum_congr rfl fun π p => ?_
  --> π : Perm (Fin N);  p : π ∈ SG N up
  --> ⊢ ∑ ρ ∈ SG N up, ↑↑(Perm.sign π) * ↑↑(Perm.sign ρ) * ∏ j, inner ℂ (φ (π j)) (g j (ρ j)) = … - …
  rw [← sum_ite_mem_eq, Fintype.sum_eq_add π (π * swap a b) (by simpa), if_pos p, sg_sq, one_mul,
    Fintype.prod_eq_mul a b ab fun j e => by rw [k j e, h.ap p p, if_pos rfl]]
  --> ⊢ (… + if π * swap a b ∈ SG N up then ↑↑(Perm.sign π) * ↑↑(Perm.sign (π * swap a b)) * ∏ j, inner ℂ (φ (π j)) (g j ((π * swap a b) j)) else 0) = inner ℂ (φ (π a)) (g a (π a)) * inner ℂ (φ (π b)) (g b (π b)) - …
  · simp only [(mem_filter.1 p).2, SG_swap p]; split_ifs with c
    --> c : ↑a < up ↔ ↑b < up
    --> ⊢ inner ℂ (φ (π a)) (g a (π a)) * inner ℂ (φ (π b)) (g b (π b)) + ↑↑(Perm.sign π) * ↑↑(Perm.sign (π * swap a b)) * ∏ j, inner ℂ (φ (π j)) (g j ((π * swap a b) j)) = inner ℂ (φ (π a)) (g a (π a)) * inner ℂ (φ (π b)) (g b (π b)) - inner ℂ (φ (π a)) (g a (π b)) * inner ℂ (φ (π b)) (g b (π a))
    · rw [Fintype.prod_eq_mul a b ab fun j e => by rw [k j e, Perm.mul_apply, swap_apply_of_ne_of_ne e.1 e.2, h.ap p p, if_pos rfl]]
      --> ⊢ … + … * (inner ℂ (φ (π a)) (g a ((π * swap a b) a)) * inner ℂ (φ (π b)) (g b ((π * swap a b) b))) = …
      simp [ab, sg_sq, sub_eq_add_neg]
    --> c : ¬(↑a < up ↔ ↑b < up)
    --> ⊢ inner ℂ (φ (π a)) (g a (π a)) * inner ℂ (φ (π b)) (g b (π b)) + 0 = inner ℂ (φ (π a)) (g a (π a)) * inner ℂ (φ (π b)) (g b (π b)) - 0
    · simp
  --> ⊢ ∀ (x : Perm (Fin N)), x ≠ π ∧ x ≠ π * swap a b → (if x ∈ SG N up then ↑↑(Perm.sign π) * ↑↑(Perm.sign x) * ∏ j, inner ℂ (φ (π j)) (g j (x j)) else 0) = 0
  · intro ρ e; split_ifs with r
    --> ρ : Perm (Fin N);  e : ρ ≠ π ∧ ρ ≠ π * swap a b;  r : ρ ∈ SG N up
    --> ⊢ ↑↑(Perm.sign π) * ↑↑(Perm.sign ρ) * ∏ j, inner ℂ (φ (π j)) (g j (ρ j)) = 0
    · obtain ⟨j, u, v⟩ : ∃ j, (j ≠ a ∧ j ≠ b) ∧ π j ≠ ρ j := by
        by_contra! c
        --> c : ∀ (j : Fin N), j ≠ a ∧ j ≠ b → π j = ρ j  ⊢ False
        obtain ⟨y, hy⟩ := π.surjective (ρ a); obtain ⟨z, hz⟩ := π.surjective (ρ b)
        --> y : Fin N;  hy : π y = ρ a;  z : Fin N;  hz : π z = ρ b
        have ca := c y; have cb := c z; have := @Equiv.injective _ _ ρ y a; have := @Equiv.injective _ _ ρ z b
        --> ca : y ≠ a ∧ y ≠ b → π y = ρ y;  cb : z ≠ a ∧ z ≠ b → π z = ρ z;  this✝ : ρ y = ρ a → y = a
        --> this : ρ z = ρ b → z = b
        have : ρ a ≠ ρ b := by simpa
        by_cases d : ρ a = π a
        --> d : ρ a = π a
        · exact e.1 (Equiv.ext fun j => by have := c j; clear e k h; /-> j : Fin N;  this : j ≠ a ∧ j ≠ b → π j = ρ j  ⊢ ρ j = π j -/ grind)
        --> d : ¬ρ a = π a
        · exact e.2 (Equiv.ext fun j => by have := c j; clear e k h; rw [Perm.mul_apply, swap_apply_def]; /-> j : Fin N;  this : j ≠ a ∧ j ≠ b → π j = ρ j  ⊢ ρ j = π (if j = a then b else if j = b then a else j) -/ grind)
      rw [prod_eq_zero (mem_univ j) (by rw [k j u, h.ap p r, if_neg v]), mul_zero]
    --> ρ : Perm (Fin N);  e : ρ ≠ π ∧ ρ ≠ π * swap a b;  r : ρ ∉ SG N up  ⊢ 0 = 0
    · rfl
def pw (k x : Space) : ℂ := Complex.exp ((inner ℝ k x : ℝ) * Complex.I)
def pwo (k : Space) (u : SW) : SW := SW.mk (fun x => pw k x * u x) ((u.sw.gmul 0 (fun j => k j * Complex.I) (by simp)).congr fun x => by
  --> ⊢ gx 0 (fun j => ↑(k.ofLp j) * Complex.I) x * ↑u x = pw k x * ↑u x
  simp only [pw, gx]; congr 2; simp [PiLp.inner_apply, Fin.sum_univ_three]; /-> ⊢ ↑(k.ofLp 0) * Complex.I * ↑(x.ofLp 0) + ↑(k.ofLp 1) * Complex.I * ↑(x.ofLp 1) + ↑(k.ofLp 2) * Complex.I * ↑(x.ofLp 2) = (↑(x.ofLp 0) * ↑(k.ofLp 0) + ↑(x.ofLp 1) * ↑(k.ofLp 1) + ↑(x.ofLp 2) * ↑(k.ofLp 2)) * Complex.I -/ ring)
lemma pwo_ap (k u x) : pwo k u x = pw k x * u x := rfl
def xcf (up : ℕ) (φ : Fin N → SW) (k : Space) : ℂ := ∑ i, ∑ j, (inner ℂ (φ i) (pwo k (φ i)) * inner ℂ (φ j) (pwo (-k) (φ j)) -
  if i.val < up ↔ j.val < up then inner ℂ (φ i) (pwo k (φ j)) * inner ℂ (φ j) (pwo (-k) (φ i)) else 0)
lemma pw_int {α : Type} [MeasurableSpace α] {μ : Measure α} {g : α → ℂ} (h : Integrable g μ) {a b : α → Space} (ha : Measurable a) (hb : Measurable b) :
    Integrable (fun x => pw (a x) (b x) * g x) μ :=
  h.bdd_mul (f := fun x => pw (a x) (b x)) (Measurable.aestronglyMeasurable (by unfold pw; fun_prop)) (ae_of_all _ fun _ => (Complex.norm_exp_ofReal_mul_I _).le)
lemma cprod_int {α β : Type} [MeasureSpace α] [MeasureSpace β] {f : α → ℂ} {g : β → ℂ} (a : Integrable f) (b : Integrable g) :
    Integrable (fun q : α × β => f q.1 * g q.2) (volume.prod volume) := a.mul_prod b
set_option maxHeartbeats 300000 in
theorem slater {up} {φ : Fin N → SW} (h : ON up φ) {V W : Space → ℝ} {w : Space → ℂ} (bV : Bd V) (mV : Mu V) (bW : Bd W) (iw : Integrable w)
    (fw : ∀ d, ∫ k, w k * pw k d = W d) {L t : ℝ}
    (lb : ∀ ψ : Cf N → ℂ, St up ψ → L ≤ t * (∑ i, ∫ x, kin ψ i x) + ∫ x, (∑ i, V (x i) + ∑ p ∈ univ.offDiag, W (x p.1 - x p.2)) * ‖ψ x‖ ^ 2) :
    L ≤ t * ∑ i, Tq (φ i) + (∑ i, Vq V (φ i) + (∫ k, w k * xcf up φ k).re) := by
  let ψ := slat up fun _ => φ
  have cd : (0 : ℝ) < (SG N up).card := Nat.cast_pos.2 (card_pos.2 ⟨1, by simp [SG]⟩)
  have i2 : ∀ f : Fin N → Fin N → SW, Integrable fun x => ‖slat up f x‖ ^ 2 := fun f => by simpa [sq] using (slat_int up f f).1.norm
  have cv : ∀ {f : Cf N → ℝ} {a : ℝ}, ∫ x, (f x : ℂ) = a → ∫ x, f x = a := fun k => Complex.ofReal_injective (integral_complex_ofReal.symm.trans k)
  have z : ∫ x, ‖ψ x‖ ^ 2 = (SG N up).card := cv (by
    --> ⊢ ∫ (x : Cf N), ↑(‖ψ x‖ ^ 2) = ↑↑(#(SG N up))
    simp only [Complex.ofReal_pow, ← Complex.conj_mul']
    --> ⊢ ∫ (x : Cf N), (starRingEnd ℂ) (ψ x) * ψ x = ↑↑(#(SG N up))
    rw [(slat_int ..).2, card_eq_sum_ones]; push_cast; refine sum_congr rfl fun π p => ?_
    --> π : Perm (Fin N);  p : π ∈ SG N up
    --> ⊢ ∑ ρ ∈ SG N up, ↑↑(Perm.sign π) * ↑↑(Perm.sign ρ) * ∏ j, inner ℂ (φ (π j)) (φ (ρ j)) = 1
    rw [sum_congr rfl fun ρ r => by rw [prod_congr rfl fun j _ => h.ap p r j]]
    --> ⊢ (∑ ρ ∈ SG N up, ↑↑(Perm.sign π) * ↑↑(Perm.sign ρ) * ∏ j, if π j = ρ j then 1 else 0) = 1
    simp [prod_boole, ← Equiv.ext_iff, p, sg_sq])
  have sm : ContDiff ℝ (⊤ : ℕ∞) ψ := ContDiff.sum fun π _ => contDiff_const.mul (contDiff_prod fun j _ => (φ _).sw.smooth.comp (contDiff_apply ℝ Space j))
  have ml : ∀ (g : Fin N → Fin N → SW) (m : Fin N → Space → ℂ), (∀ j i x, g j i x = m j x * φ i x) → ∀ x, conj (ψ x) * slat up g x = (∏ j, m j (x j)) * (‖ψ x‖ ^ 2 : ℝ) := fun g m e x => by
    --> g : Fin N → Fin N → SW;  m : Fin N → Space → ℂ
    --> e : ∀ (j i : Fin N) (x : Space), ↑(g j i) x = m j x * ↑(φ i) x;  x : Cf N
    --> ⊢ (starRingEnd ℂ) (ψ x) * slat up g x = (∏ j, m j (x j)) * ↑(‖ψ x‖ ^ 2)
    rw [Complex.ofReal_pow, ← Complex.conj_mul', mul_left_comm]; refine congrArg _ ?_
    --> ⊢ slat up g x = (∏ j, m j (x j)) * ψ x
    simp only [ψ, slat, e, prod_mul_distrib, mul_sum, mul_left_comm]
  have pn : ∀ i k x, PN ψ i k x = slat up (fun j => if j = i then fun l => Pm k (φ l) else φ) x := fun i k x => by
    --> i : Fin N;  k : Fin 3;  x : Cf N
    --> ⊢ PN ψ i k x = slat up (fun j => if j = i then fun l => (Pm k) (φ l) else φ) x
    have d : HD (dir i k) ψ _ := HD.sum (SG N up) fun π => HD.cmul ((Perm.sign π : ℤ) : ℂ)
      (show HD (dir i k) (fun x => ∏ j, φ (π j) (x j)) (fun x => Do k (φ (π i)) (x i) * ∏ j ∈ univ.erase i, φ (π j) (x j)) from fun x => by
        --> π : Perm (Fin N)
        --> ⊢ HasDerivAt (fun t => (fun x => ∏ j, ↑(φ (π j)) (x j)) (x + t • dir i k)) ((fun x => ↑((Do k) (φ (π i))) (x i) * ∏ j ∈ univ.erase i, ↑(φ (π j)) (x j)) x) 0
        refine (((φ (π i)).hd k (x i)).mul_const _).congr_of_eventuallyEq (.of_forall fun t => ?_)
        --> lb : ∀ (ψ : Cf N → ℂ), St up ψ → L ≤ (t✝ * ∑ i, ∫ (x : Cf N), kin ψ i x) + …
        --> ⊢ … t = (fun y => ↑(φ (π i)) (x i + y • ee k) * …) t
        beta_reduce; rw [← mul_prod_erase _ _ (mem_univ i)]
        --> ⊢ ↑(φ (π i)) ((x + t • dir i k) i) * ∏ x_1 ∈ univ.erase i, ↑(φ (π x_1)) ((x + t • dir i k) x_1) = ↑(φ (π i)) (x i + t • ee k) * …
        exact congrArg₂ _ (by simp [dir]) (prod_congr rfl fun j e => by simp [dir, ne_of_mem_erase e]))
    --> d : HD (dir i k) ψ fun x => ∑ i_1 ∈ SG N up, ↑↑(Perm.sign i_1) * (↑((Do k) (φ (i_1 i))) (x i) * ∏ j ∈ univ.erase i, ↑(φ (i_1 j)) (x j))
    rw [PN, (HD.fd (sm.differentiable (by simp)) _).eq d]
    --> ⊢ ∑ i_1 ∈ SG N up, ↑↑(Perm.sign i_1) * (↑((Do k) (φ (i_1 i))) (x i) * ∏ j ∈ univ.erase i, ↑(φ (i_1 j)) (x j)) + Complex.I * ↑(Av (x i) k) * ψ x = …
    simp only [ψ, slat, mul_sum, ← sum_add_distrib, ← mul_prod_erase _ _ (mem_univ i), if_true, Pm_apply]
    refine sum_congr rfl fun π _ => ?_
    --> π : Perm (Fin N);  x✝ : π ∈ SG N up
    --> ⊢ ↑↑(Perm.sign π) * (↑((Do k) (φ (π i))) (x i) * ∏ j ∈ univ.erase i, ↑(φ (π j)) (x j)) + Complex.I * ↑(Av (x i) k) * (↑↑(Perm.sign π) * (↑(φ (π i)) (x i) * ∏ j ∈ univ.erase i, ↑(φ (π j)) (x j))) = ↑↑(Perm.sign π) * ((↑((Do k) (φ (π i))) (x i) + Complex.I * ↑(Av (x i) k) * ↑(φ (π i)) (x i)) * ∏ x_1 ∈ univ.erase i, ↑((if x_1 = i then fun l => (Pm k) (φ l) else φ) (π x_1)) (x x_1))
    conv_rhs => rw [prod_congr rfl fun j e => by rw [if_neg (ne_of_mem_erase e)]]
    --> ⊢ … = ↑↑(Perm.sign π) * (… * ∏ j ∈ univ.erase i, ↑(φ (π j)) (x j))
    ring
  have ki : ∀ i k, ∫ x, ‖PN ψ i k x‖ ^ 2 = ∑ π ∈ SG N up, ‖Pm k (φ (π i))‖ ^ 2 := fun i k => cv (by
    --> i : Fin N;  k : Fin 3  ⊢ ∫ (x : Cf N), ↑(‖PN ψ i k x‖ ^ 2) = ↑(∑ π ∈ SG N up, ‖(Pm k) (φ (π i))‖ ^ 2)
    simp only [pn, Complex.ofReal_pow, ← Complex.conj_mul']
    --> ⊢ ∫ (x : Cf N), (starRingEnd ℂ) (slat up (fun j => if j = i then fun l => (Pm k) (φ l) else φ) x) * slat up (fun j => if j = i then fun l => (Pm k) (φ l) else φ) x = …
    rw [h.one i _ _ (by simp +contextual)]; /-> ⊢ ∑ π ∈ SG N up, inner ℂ ((if i = i then fun l => (Pm k) (φ l) else φ) (π i)) ((if i = i then fun l => (Pm k) (φ l) else φ) (π i)) = … -/ simp)
  have vi : ∀ i, ∫ x, V (x i) * ‖ψ x‖ ^ 2 = ∑ π ∈ SG N up, Vq V (φ (π i)) := fun i => cv (by
    --> i : Fin N  ⊢ ∫ (x : Cf N), ↑(V (x i) * ‖ψ x‖ ^ 2) = ↑(∑ π ∈ SG N up, Vq V (φ (π i)))
    have := h.one i (fun _ => φ) (fun j => if j = i then fun l => mu V (φ l) else φ) (by simp +contextual)
    --> this : ∫ (x : Cf N), (starRingEnd ℂ) (slat up (fun x => φ) x) * slat up (fun j => if j = i then fun l => mu V (φ l) else φ) x = ∑ π ∈ SG N up, inner ℂ (φ (π i)) ((if i = i then fun l => mu V (φ l) else φ) (π i))
    rw [funext (ml _ (fun j x => if j = i then V x else 1) fun j l x => by split_ifs <;> simp [mV.ap])] at this
    --> this : ∫ (x : Cf N), (∏ j, if j = i then ↑(V (x j)) else 1) * ↑(‖ψ x‖ ^ 2) = …
    simpa [mV.vq] using this)
  have b1 := Bd.sum univ fun (i : Fin N) _ => bV.comp (measurable_pi_apply i)
  --> b1 : Bd fun x => ∑ i, V (x i)
  have b2 := Bd.sum univ.offDiag fun (p : Fin N × Fin N) _ => bW.comp (k := fun x : Cf N => x p.1 - x p.2) (by fun_prop)
  --> b2 : Bd fun x => ∑ i ∈ univ.offDiag, W (x i.1 - x i.2)
  have wi : ∫ x, (((∑ p ∈ univ.offDiag, W (x p.1 - x p.2)) * ‖ψ x‖ ^ 2 : ℝ) : ℂ) = ((SG N up).card : ℝ) * ∫ k, w k * xcf up φ k := by
    have i3 : Integrable fun x => ((‖ψ x‖ ^ 2 : ℝ) : ℂ) := (i2 fun _ => φ).ofReal
    have i : ∀ p ∈ (univ : Finset (Fin N)).offDiag, Integrable (fun q : Cf N × Space => pw q.2 (q.1 p.1 - q.1 p.2) * (((‖ψ q.1‖ ^ 2 : ℝ) : ℂ) * w q.2)) (volume.prod volume) := fun p _ => pw_int (cprod_int i3 iw) measurable_snd (by fun_prop)
    refine Eq.trans ?_ ((integral_integral_swap (f := fun x k => ∑ p ∈ univ.offDiag, pw k (x p.1 - x p.2) * ((‖ψ x‖ ^ 2 : ℝ) * w k)) (by rw [Function.uncurry_def]; exact integrable_finset_sum _ i)).trans ?_)
    --> ⊢ … = ∫ (x : Cf N), ∫ (y : Space), ∑ p ∈ univ.offDiag, pw y (x p.1 - x p.2) * (↑(‖ψ x‖ ^ 2) * w y) ∂volume ∂volume
    · congr 1; ext x
      --> x : Cf N
      --> ⊢ ↑((∑ p ∈ univ.offDiag, W (x p.1 - x p.2)) * ‖ψ x‖ ^ 2) = ∫ (y : Space), ∑ p ∈ univ.offDiag, pw y (x p.1 - x p.2) * (↑(‖ψ x‖ ^ 2) * w y) ∂volume
      rw [integral_finset_sum _ fun p _ => pw_int (iw.const_mul _) measurable_id' measurable_const]
      --> ⊢ … = ∑ i ∈ univ.offDiag, ∫ (a : Space), pw a (x i.1 - x i.2) * (↑(‖ψ x‖ ^ 2) * w a)
      simp only [Complex.ofReal_mul, Complex.ofReal_sum, sum_mul, ← fw, ← integral_mul_const]; congr! 3; /-> x✝¹ : Fin N × Fin N;  a✝ : x✝¹ ∈ univ.offDiag;  x✝ : Space  ⊢ w x✝ * pw x✝ (x x✝¹.1 - x x✝¹.2) * ↑(‖ψ x‖ ^ 2) = pw x✝ (x x✝¹.1 - x x✝¹.2) * (↑(‖ψ x‖ ^ 2) * w x✝) -/ ring
    --> ⊢ ∫ (y : Space), ∫ (x : Cf N), ∑ p ∈ univ.offDiag, pw y (x p.1 - x p.2) * (↑(‖ψ x‖ ^ 2) * w y) ∂volume ∂volume = …
    rw [← integral_const_mul]; congr 1; ext k
    --> k : Space
    --> ⊢ ∫ (x : Cf N), ∑ p ∈ univ.offDiag, pw k (x p.1 - x p.2) * (↑(‖ψ x‖ ^ 2) * w k) ∂volume = ↑↑(#(SG N up)) * (w k * xcf up φ k)
    have e : ∀ p ∈ (univ : Finset (Fin N)).offDiag, ∫ x, pw k (x p.1 - x p.2) * ((‖ψ x‖ ^ 2 : ℝ) * w k) = (∑ π ∈ SG N up, (inner ℂ (φ (π p.1)) (pwo k (φ (π p.1))) * inner ℂ (φ (π p.2)) (pwo (-k) (φ (π p.2))) -
        if (π p.1).val < up ↔ (π p.2).val < up then inner ℂ (φ (π p.1)) (pwo k (φ (π p.2))) * inner ℂ (φ (π p.2)) (pwo (-k) (φ (π p.1))) else 0)) * w k := fun p e => by
      --> p : Fin N × Fin N;  e : p ∈ univ.offDiag
      --> ⊢ ∫ (x : Cf N), … = (∑ π ∈ SG N up, (inner ℂ (φ (π p.1)) (pwo k (φ (π p.1))) * inner ℂ (φ (π p.2)) (pwo (-k) (φ (π p.2))) - if ↑(π p.1) < up ↔ ↑(π p.2) < up then inner ℂ (φ (π p.1)) (pwo k (φ (π p.2))) * inner ℂ (φ (π p.2)) (pwo (-k) (φ (π p.1))) else 0)) * w k
      have e := (mem_offDiag.1 e).2.2
      --> e : p.1 ≠ p.2
      have := h.two e (fun j => if j = p.1 then fun l => pwo k (φ l) else if j = p.2 then fun l => pwo (-k) (φ l) else φ) (by simp +contextual)
      rw [funext (ml _ (fun j x => (if j = p.1 then pw k x else 1) * if j = p.2 then pw (-k) x else 1) fun j l x => by split_ifs <;> simp_all only [pwo_ap, ne_eq, not_true_eq_false, mul_one, one_mul])] at this
      have m : ∀ x y, pw k x * pw (-k) y = pw k (x - y) := fun x y => by simp [pw, ← Complex.exp_add, inner_sub_right]; /-> x y : Space  ⊢ Complex.exp (↑(inner ℝ k x) * Complex.I + -(↑(inner ℝ k y) * Complex.I)) = Complex.exp ((↑(inner ℝ k x) - ↑(inner ℝ k y)) * Complex.I) -/ ring_nf
      simp only [prod_mul_distrib, prod_ite_eq', mem_univ, if_true, if_neg e.symm, m] at this
      --> this : ∫ (x : Cf N), pw k (x p.1 - x p.2) * ↑(‖ψ x‖ ^ 2) = ∑ x ∈ SG N up, (inner ℂ (φ (x p.1)) (pwo k (φ (x p.1))) * inner ℂ (φ (x p.2)) (pwo (-k) (φ (x p.2))) - if ↑(x p.1) < up ↔ ↑(x p.2) < up then inner ℂ (φ (x p.1)) (pwo k (φ (x p.2))) * inner ℂ (φ (x p.2)) (pwo (-k) (φ (x p.1))) else 0)
      simp only [← mul_assoc, integral_mul_const]; /-> ⊢ (∫ (a : Cf N), pw k (a p.1 - a p.2) * ↑(‖ψ a‖ ^ 2)) * w k = … -/ exact congrArg (· * w k) this
    rw [integral_finset_sum _ fun p _ => pw_int (b := fun x : Cf N => x (Prod.fst p) - x p.2) (i3.mul_const _) measurable_const (by fun_prop), sum_congr rfl e, ← sum_mul, sum_comm, sum_congr rfl (g := fun _ => xcf up φ k)]
    --> ⊢ (∑ x ∈ SG N up, xcf up φ k) * w k = ↑↑(#(SG N up)) * (w k * xcf up φ k)
    · simp; /-> ⊢ ↑(#(SG N up)) * xcf up φ k * w k = ↑(#(SG N up)) * (w k * xcf up φ k) -/ ring
    --> ⊢ ∀ x ∈ SG N up, ∑ x_1 ∈ univ.offDiag, (inner ℂ (φ (x x_1.1)) (pwo k (φ (x x_1.1))) * inner ℂ (φ (x x_1.2)) (pwo (-k) (φ (x x_1.2))) - if ↑(x x_1.1) < up ↔ ↑(x x_1.2) < up then inner ℂ (φ (x x_1.1)) (pwo k (φ (x x_1.2))) * inner ℂ (φ (x x_1.2)) (pwo (-k) (φ (x x_1.1))) else 0) = xcf up φ k
    intro π _
    --> π : Perm (Fin N);  a✝ : π ∈ SG N up
    --> ⊢ ∑ x ∈ univ.offDiag, (inner ℂ (φ (π x.1)) (pwo k (φ (π x.1))) * inner ℂ (φ (π x.2)) (pwo (-k) (φ (π x.2))) - if ↑(π x.1) < up ↔ ↑(π x.2) < up then inner ℂ (φ (π x.1)) (pwo k (φ (π x.2))) * inner ℂ (φ (π x.2)) (pwo (-k) (φ (π x.1))) else 0) = xcf up φ k
    rw [sum_subset (subset_univ _) fun p _ e => by simp at e; simp [e], Fintype.sum_prod_type]
    --> ⊢ ∑ x, ∑ y, (inner ℂ (φ (π (x, y).1)) (pwo k (φ (π (x, y).1))) * inner ℂ (φ (π (x, y).2)) (pwo (-k) (φ (π (x, y).2))) - if ↑(π (x, y).1) < up ↔ ↑(π (x, y).2) < up then inner ℂ (φ (π (x, y).1)) (pwo k (φ (π (x, y).2))) * inner ℂ (φ (π (x, y).2)) (pwo (-k) (φ (π (x, y).1))) else 0) = xcf up φ k
    exact Fintype.sum_equiv π _ _ fun i => Fintype.sum_equiv π _ _ fun j => rfl
  have := cutoff sm (fun i j u v x => by
    --> i j : Fin N;  u : i ≠ j;  v : ↑i < up ↔ ↑j < up;  x : Fin N → Space  ⊢ ψ (x ∘ ⇑(swap i j)) = -ψ x
    simp only [ψ, slat, ← sum_neg_distrib]
    --> ⊢ ∑ π ∈ SG N up, ↑↑(Perm.sign π) * ∏ j_1, ↑(φ (π j_1)) ((x ∘ ⇑(swap i j)) j_1) = ∑ x_1 ∈ SG N up, -(↑↑(Perm.sign x_1) * ∏ j, ↑(φ (x_1 j)) (x j))
    refine sum_equiv (Equiv.mulRight (swap i j)) (fun π => ⟨fun p => (SG_swap p i j).2 v, fun p => by simpa using (SG_swap p i j).2 v⟩) fun π _ => ?_
    --> π : Perm (Fin N);  x✝ : π ∈ SG N up
    --> ⊢ … = -(↑↑(Perm.sign ((Equiv.mulRight (swap i j)) π)) * ∏ j_1, ↑(φ (((Equiv.mulRight (swap i j)) π) j_1)) (x j_1))
    rw [← Equiv.prod_comp (swap i j)]; simp [u]) (z ▸ cd) (fun i k => by simp only [pn]; exact i2 _) (b1.add b2) lb
  --> this : L * ∫ (x : Cf N), ‖ψ x‖ ^ 2 ≤ t * ∑ i, ∑ k, (∫ (x : Cf N), ‖PN ψ i k x‖ ^ 2) / 2 + ∫ (x : Cf N), (∑ i, V (x i) + ∑ i ∈ univ.offDiag, W (x i.1 - x i.2)) * ‖ψ x‖ ^ 2
  have wi := congrArg Complex.re wi
  --> wi : (∫ (x : Cf N), …).re = (↑↑(#(SG N up)) * ∫ (k : Space), w k * xcf up φ k).re
  rw [integral_complex_ofReal, Complex.ofReal_re, Complex.re_ofReal_mul] at wi
  --> wi : ∫ (x : Cf N), … * ‖ψ x‖ ^ 2 = ↑(#(SG N up)) * (∫ (k : Space), w k * xcf up φ k).re
  simp only [add_mul] at this
  --> this : L * ∫ (x : Cf N), ‖ψ x‖ ^ 2 ≤ … + ∫ (x : Cf N), (∑ i, V (x i)) * ‖ψ x‖ ^ 2 + (∑ i ∈ univ.offDiag, W (x i.1 - x i.2)) * ‖ψ x‖ ^ 2
  rw [integral_add (b1.imul (i2 _)) (b2.imul (i2 _)), wi, z] at this
  --> this : L * ↑(#(SG N up)) ≤ … + (∫ (a : Fin N → Space), (∑ i, V (a i)) * ‖slat up (fun x => φ) a‖ ^ 2 ∂volume + ↑(#(SG N up)) * (∫ (k : Space), w k * xcf up φ k).re)
  simp only [sum_mul, ki] at this
  --> this : L * ↑(#(SG N up)) ≤ t * ∑ x, ∑ x_1, (∑ π ∈ SG N up, ‖(Pm x_1) (φ (π x))‖ ^ 2) / 2 + (∫ (a : Fin N → Space), ∑ i, V (a i) * ‖slat up (fun x => φ) a‖ ^ 2 ∂volume + …)
  rw [integral_finset_sum _ fun i _ => (bV.comp (measurable_pi_apply i)).imul (i2 _), sum_congr rfl fun i _ => vi i] at this
  --> this : L * ↑(#(SG N up)) ≤ … + (∑ i, ∑ π ∈ SG N up, Vq V (φ (π i)) + …)
  have sc : ∀ f : Fin N → ℝ, ∑ i, ∑ π ∈ SG N up, f (π i) = (SG N up).card * ∑ i, f i := fun f => by rw [sum_comm]; /-> f : Fin N → ℝ  ⊢ ∑ y ∈ SG N up, ∑ x, f (y x) = ↑(#(SG N up)) * ∑ i, f i -/ simp [Equiv.sum_comp]
  simp only [sum_div, sum_comm (s := (univ : Finset (Fin 3)))] at this
  --> this : L * ↑(#(SG N up)) ≤ t * ∑ x, ∑ y ∈ SG N up, ∑ x_1, ‖(Pm x_1) (φ (y x))‖ ^ 2 / 2 + …
  rw [sc fun i => Vq V (φ i), sc fun i => ∑ k, ‖Pm k (φ i)‖ ^ 2 / 2] at this
  --> this : L * ↑(#(SG N up)) ≤ t * (↑(#(SG N up)) * ∑ i, ∑ k, ‖(Pm k) (φ i)‖ ^ 2 / 2) + (↑(#(SG N up)) * ∑ i, Vq V (φ i) + …)
  simp only [Tq, sum_div]
  --> ⊢ L ≤ t * ∑ i, ∑ i_1, ‖(Pm i_1) (φ i)‖ ^ 2 / 2 + (∑ i, Vq V (φ i) + (∫ (k : Space), w k * xcf up φ k).re)
  exact le_of_mul_le_mul_left (by linarith only [this]) cd
end
end
end PartSlater
section PartG
open MeasureTheory ComplexConjugate Finset Numerics
noncomputable section
macro "sx" : tactic => `(tactic| ((try simp only [mul_assoc]); (try simp only [mul_assoc, Finset.sum_mul]); (try simp only [Finset.mul_sum])))
lemma scong {M : Type*} [AddCommMonoid M] {n} {f g : ℕ → M} (h : ∀ i, f i = g i) : ∑ i ∈ range n, f i = ∑ i ∈ range n, g i := sum_congr rfl fun i _ => h i
macro "sc" : tactic => `(tactic| repeat (with_reducible_and_instances refine scong fun _ => ?_))
macro "sr" : tactic => `(tactic| (sx <;> sc <;> ring1))
lemma zsk (a b : ℝ) : (if a = 0 then 0 else a * b) = a * b := by split_ifs with h <;> simp [h]
lemma rcong {M : Type*} [AddCommMonoid M] {n} {f g : ℕ → M} (h : ∀ i < n, f i = g i) : ∑ i ∈ range n, f i = ∑ i ∈ range n, g i :=
  sum_congr rfl fun i k => h i (mem_range.1 k)
lemma rle {n} {f g : ℕ → ℝ} (h : ∀ i < n, f i ≤ g i) : ∑ i ∈ range n, f i ≤ ∑ i ∈ range n, g i := sum_le_sum fun i k => h i (mem_range.1 k)
lemma dm_eq {M : Type*} [AddCommMonoid M] {n m : ℕ} {g : ℕ → M} {f : ℕ → ℕ → M} (h : ∀ k, g k = f (k / m) (k % m)) :
    ∑ k ∈ range (n * m), g k = ∑ i ∈ range n, ∑ j ∈ range m, f i j := by rw [← sum_dm]; /-> ⊢ ∑ k ∈ range (n * m), g k = ∑ k ∈ range (n * m), f (k / m) (k % m) -/ simp only [h]
lemma sum_tri (n) (F : ℕ → ℕ → ℝ) (h : ∀ i < n, ∀ j < n, F i j = F j i) : ∑ i ∈ range n, ∑ j ∈ range n, F i j = ∑ i ∈ range n, (2 * ∑ j ∈ range i, F i j + F i i) := by
  induction n with
  | zero => simp
  | succ n ih =>
    conv_rhs => rw [sum_range_succ, ← ih fun i a j b => h i (by omega) j (by omega)]
    simp only [sum_range_succ, sum_add_distrib]; rw [rcong fun i (a : i < n) => h i (by omega) n (by omega)]; ring
lemma DF_e (n) : DF n = df n := by induction n using df.induct <;> rw [DF] <;> simp [df, *]
lemma df_odd {n} (h : n % 2 = 1) : df n = 0 := by
  induction n using df.induct with
  | case1 => omega
  | case2 => rfl
  | case3 n ih => rw [df, ih (by omega)]; rfl
lemma CH_e (n k) : CH n k = n.choose k := rfl
lemma FC_e (n) : FC n = n.factorial := rfl
lemma Xn_e : Xn = XC := rfl
lemma Zn_e : Zn = ZC := rfl
lemma gram_s {N} {G T : ℕ → ℕ → ℝ} {D : ℕ → ℝ} (sym : ∀ i < N, ∀ j < N, G i j = G j i) (hD : ∀ j, D j = ∑ f ∈ range N, ∑ g ∈ range N, T j f * T j g * G f g)
    (rc : ∀ n < N, ∀ e, T n e = (if n = e then 1 else 0) - ∑ j ∈ range n, (∑ f ∈ range N, T j f * G f n) / D j * T j e) (pos : ∀ n < N, 0 < D n)
    {n m} (hn : n < N) (hm : m < N) : ∑ f ∈ range N, ∑ g ∈ range N, T n f / √(D n) * (T m g / √(D m)) * G f g = dl n m := by
  let B := fun i j => ∑ f ∈ range N, ∑ g ∈ range N, T i f * T j g * G f g
  have s : ∀ i j, B i j = B j i := fun i j => sum_comm.trans (rcong fun f a => rcong fun g b => by rw [sym f a g b]; /-> i j f : ℕ;  a : f < N;  g : ℕ;  b : g < N  ⊢ T i g * T j f * G g f = T j f * T i g * G g f -/ ring)
  have o : ∀ n < N, ∀ i < n, B i n = 0 := fun n => by
    --> hn : n✝ < N  ⊢ n < N → ∀ i < n, B i n = 0
    induction n using Nat.strong_induction_on with | _ n ih =>
    --> ih : ∀ m < n, m < N → ∀ i < m, B i m = 0
    intro hn i hi
    --> hn : n < N;  i : ℕ;  hi : i < n
    have e : ∀ j, B i j = ∑ g ∈ range N, T j g * ∑ f ∈ range N, T i f * G f g := fun j => sum_comm.trans (by sr)
    rw [e]; simp only [rc n hn, sub_mul, sum_sub_distrib, sum_mul (range n), mul_assoc]
    --> ⊢ ∑ x ∈ range N, (if n = x then 1 else 0) * ∑ f ∈ range N, T i f * G f x - ∑ x ∈ range N, ∑ x_1 ∈ range n, (∑ f ∈ range N, T x_1 f * G f n) / D x_1 * (T x_1 x * ∑ f ∈ range N, T i f * G f x) = 0
    rw [sum_comm]; simp only [← mul_sum, ← e]
    --> ⊢ … - ∑ x ∈ range n, (∑ f ∈ range N, T x f * G f n) / D x * B i x = 0
    rw [sum_eq_single_of_mem i (mem_range.2 hi), show B i i = D i from (hD i).symm, div_mul_cancel₀ _ (pos i (by omega)).ne']
    --> ⊢ ∑ x ∈ range N, (if n = x then 1 else 0) * ∑ f ∈ range N, T i f * G f x - ∑ f ∈ range N, T i f * G f n = 0
    · simp [hn]
    --> ⊢ ∀ b ∈ range n, b ≠ i → (∑ f ∈ range N, T b f * G f n) / D b * B i b = 0
    intro j a b; rw [mem_range] at a; rcases b.lt_or_gt with b | b
    --> j : ℕ;  a : j < n;  b✝ : j ≠ i;  b : j < i  ⊢ (∑ f ∈ range N, T j f * G f n) / D j * B i j = 0
    · rw [s, ih i hi (by omega) j b, mul_zero]
    --> j : ℕ;  a : j < n;  b✝ : j ≠ i;  b : i < j  ⊢ (∑ f ∈ range N, T j f * G f n) / D j * B i j = 0
    · rw [ih j a (by omega) i b, mul_zero]
  trans (√(D n))⁻¹ * (√(D m))⁻¹ * B n m
  --> ⊢ ∑ f ∈ range N, ∑ g ∈ range N, T n f / √(D n) * (T m g / √(D m)) * G f g = (√(D n))⁻¹ * (√(D m))⁻¹ * B n m
  · simp only [B]; /-> ⊢ … = (√(D n))⁻¹ * (√(D m))⁻¹ * ∑ f ∈ range N, ∑ g ∈ range N, T n f * T m g * G f g -/ sr
  --> ⊢ (√(D n))⁻¹ * (√(D m))⁻¹ * B n m = dl n m
  rcases lt_trichotomy n m with h | rfl | h
  --> h : n < m
  · simp [o m hm n h, dl, h.ne]
  --> hm : n < N  ⊢ (√(D n))⁻¹ * (√(D n))⁻¹ * B n n = dl n n
  · rw [← mul_inv, Real.mul_self_sqrt (pos n hn).le, show B n n = D n from (hD n).symm]; /-> ⊢ (D n)⁻¹ * D n = dl n n -/ simp [dl, (pos n hn).ne']
  --> h : m < n
  · rw [s]; /-> ⊢ (√(D n))⁻¹ * (√(D m))⁻¹ * B m n = dl n m -/ simp [o n hn m h, dl, h.ne']
lemma HI.three {f g h : ℝ → ℝ} {a b c} (A : HI f a) (B : HI g b) (C : HI h c) : HI (fun x : Space => f (x 0) * g (x 1) * h (x 2)) (a * b * c) := …  -- left out, as it's proved elsewhere
lemma HI.shift {f : ℝ → ℝ} {a} (h : HI f a) (s : ℝ) : HI (fun t => f (t - s)) a := ⟨h.1.comp_sub_right s, (integral_sub_right_eq_self f s).trans h.2⟩
lemma gmom {B : ℝ} (h : 0 < B) (n : ℕ) : HI (fun t : ℝ => t ^ n * Real.exp (-B * t ^ 2)) (DF n * (√(2 * Real.pi) * √(1 / (2 * B)) ^ (n + 1))) := by
  have i : ∀ n : ℕ, Integrable fun t : ℝ => t ^ n * Real.exp (-B * t ^ 2) := fun n => by
    --> ⊢ Integrable (fun t => t ^ n * Real.exp (-B * t ^ 2)) volume
    simpa only [Real.rpow_natCast] using integrable_rpow_mul_exp_neg_mul_sq h (s := n) (by linarith [n.cast_nonneg (α := ℝ)])
  have r : ∀ n : ℕ, ∫ t : ℝ, t ^ (n + 1) * Real.exp (-B * t ^ 2) = n * √(1 / (2 * B)) ^ 2 * ∫ t : ℝ, t ^ (n - 1) * Real.exp (-B * t ^ 2) := fun n => by
    --> ⊢ ∫ (t : ℝ), t ^ (n + 1) * Real.exp (-B * t ^ 2) = ↑n * √(1 / (2 * B)) ^ 2 * ∫ (t : ℝ), t ^ (n - 1) * Real.exp (-B * t ^ 2)
    have k := (HI.cmul n ⟨i (n - 1), rfl⟩).add (HI.cmul (-2 * B) ⟨i (n + 1), rfl⟩)
    --> k : HI (fun x => ↑n * (x ^ (n - 1) * Real.exp (-B * x ^ 2)) + -2 * B * (x ^ (n + 1) * Real.exp (-B * x ^ 2))) ((↑n * ∫ (x : ℝ), x ^ (n - 1) * Real.exp (-B * x ^ 2)) + -2 * B * ∫ (x : ℝ), x ^ (n + 1) * Real.exp (-B * x ^ 2))
    have := k.2.symm.trans (integral_eq_zero_of_hasDerivAt_of_integrable (fun t => ((hasDerivAt_pow n t).fun_mul ((hasDerivAt_pow 2 t).const_mul (-B)).exp).congr_deriv (by norm_num; ring)) k.1 (i n))
    --> this : (↑n * ∫ (x : ℝ), x ^ (n - 1) * Real.exp (-B * x ^ 2)) + -2 * B * ∫ (x : ℝ), x ^ (n + 1) * Real.exp (-B * x ^ 2) = 0
    rw [Real.sq_sqrt (by positivity), mul_right_comm, mul_one_div, eq_div_iff (by positivity)]; /-> ⊢ (∫ (t : ℝ), t ^ (n + 1) * Real.exp (-B * t ^ 2)) * (2 * B) = ↑n * … -/ linarith
  refine ⟨i n, ?_⟩
  --> ⊢ ∫ (x : ℝ), (fun t => t ^ n * Real.exp (-B * t ^ 2)) x = DF n * (√(2 * Real.pi) * √(1 / (2 * B)) ^ (n + 1))
  rw [DF_e]; induction n using df.induct with
  --> ⊢ ∫ (x : ℝ), (fun t => t ^ 0 * Real.exp (-B * t ^ 2)) x = ↑(df 0) * (√(2 * Real.pi) * √(1 / (2 * B)) ^ (0 + 1))
  | case1 => simp only [pow_zero, one_mul, integral_gaussian, df, Nat.cast_one, zero_add, pow_one]; rw [← Real.sqrt_mul (by positivity)]; congr 1; /-> ⊢ Real.pi / B = 2 * Real.pi * (1 / (2 * B)) -/ ring
  --> ⊢ ∫ (x : ℝ), (fun t => t ^ 1 * Real.exp (-B * t ^ 2)) x = ↑(df 1) * (√(2 * Real.pi) * √(1 / (2 * B)) ^ (1 + 1))
  | case2 => rw [r 0]; /-> ⊢ ↑0 * √(1 / (2 * B)) ^ 2 * ∫ (t : ℝ), t ^ (0 - 1) * Real.exp (-B * t ^ 2) = … -/ simp [df]
  --> ih : ∫ (x : ℝ), (fun t => t ^ n * Real.exp (-B * t ^ 2)) x = ↑(df n) * (√(2 * Real.pi) * √(1 / (2 * B)) ^ (n + 1))
  --> ⊢ ∫ (x : ℝ), (fun t => t ^ n.succ.succ * Real.exp (-B * t ^ 2)) x = ↑(df n.succ.succ) * (√(2 * Real.pi) * √(1 / (2 * B)) ^ (n.succ.succ + 1))
  | case3 n ih => rw [r, Nat.add_sub_cancel, ih, df]; simp only [Nat.succ_eq_add_one]; push_cast; /-> ⊢ (↑n + 1) * √(1 / (2 * B)) ^ 2 * (↑(df n) * (√(2 * Real.pi) * √(1 / (2 * B)) ^ (n + 1))) = (↑n + 1) * ↑(df n) * (√(2 * Real.pi) * √(1 / (2 * B)) ^ (n + 1 + 1 + 1)) -/ ring
def qq (c : ℕ) (x : Space) : ℝ := (x 0 - XC c) ^ 2 + x 1 ^ 2 + x 2 ^ 2
def mn (c a b d : ℕ) (x : Space) : ℝ := (x 0 - XC c) ^ a * x 1 ^ b * x 2 ^ d
def dt (c : ℕ) (x y : Space) : ℝ := (x 0 - XC c) * (y 0 - XC c) + x 1 * y 1 + x 2 * y 2
def gq (c : ℕ) (a : ℝ) (x : Space) : ℝ := Real.exp (-a * qq c x)
lemma gq_add (c a b x) : gq c (a + b) x = gq c a x * gq c b x := by simp only [gq, ← Real.exp_add]; congr 1; /-> ⊢ -(a + b) * qq c x = -a * qq c x + -b * qq c x -/ ring
lemma gq_zero (c x) : gq c 0 x = 1 := by simp [gq]
lemma gr_gq (c a) : gr a a (XC c) = gq c a := by ext; simp only [gq, gr, qq]; congr 1; /-> x✝ : Space  ⊢ -(a * ((x✝.ofLp 0 - XC c) ^ 2 + x✝.ofLp 1 ^ 2) + a * x✝.ofLp 2 ^ 2) = -a * ((x✝.ofLp 0 - XC c) ^ 2 + x✝.ofLp 1 ^ 2 + x✝.ofLp 2 ^ 2) -/ ring
lemma mn_add (c a b d e f g x) : mn c (a + e) (b + f) (d + g) x = mn c a b d x * mn c e f g x := by simp only [mn, pow_add]; /-> ⊢ (x.ofLp 0 - XC c) ^ a * (x.ofLp 0 - XC c) ^ e * (x.ofLp 1 ^ b * x.ofLp 1 ^ f) * (x.ofLp 2 ^ d * x.ofLp 2 ^ g) = (x.ofLp 0 - XC c) ^ a * x.ofLp 1 ^ b * x.ofLp 2 ^ d * ((x.ofLp 0 - XC c) ^ e * x.ofLp 1 ^ f * x.ofLp 2 ^ g) -/ ring
lemma mn_zero (c x) : mn c 0 0 0 x = 1 := by simp [mn]
lemma mom (c a b d) {A : ℝ} (h : 0 < A) : HI (fun x => mn c a b d x * gq c A x) (mo3 a b d * rm (a + b + d) A) :=
  (((gmom h a).shift (XC c)).three (gmom h b) (gmom h d)).congr (fun x => by simp only [mn, gq, qq, mul_add, Real.exp_add]; ring) (by simp only [mo3, rm, RM0]; /-> ⊢ DF a * (√(2 * Real.pi) * √(1 / (2 * A)) ^ (a + 1)) * (DF b * (√(2 * Real.pi) * √(1 / (2 * A)) ^ (b + 1))) * (DF d * (√(2 * Real.pi) * √(1 / (2 * A)) ^ (d + 1))) = DF a * DF b * DF d * (√(2 * Real.pi) ^ 3 * √(1 / (2 * A)) ^ (a + b + d + 3)) -/ ring)
lemma gconv (c d e f) {B : ℝ} (h : 0 < B) (κ : ℝ) (x : Space) : HI (fun y => mn c d e f y * gq c B y * Real.exp (2 * κ * dt c x y))
    (∑ i ∈ range (d + 1), ∑ j ∈ range (e + 1), ∑ k ∈ range (f + 1), CH d i * DF i * (CH e j * DF j) * (CH f k * DF k) * ((κ / B) ^ (d + e + f - (i + j + k)) * rm (i + j + k) B) *
      (mn c (d - i) (e - j) (f - k) x * gq c (-(κ * (κ / B))) x)) := by
  obtain ⟨u, rfl⟩ : ∃ u, κ = u * B := ⟨κ / B, by field_simp⟩
  --> ⊢ HI (fun y => mn c d e f y * gq c B y * Real.exp (2 * (u * B) * dt c x y)) (∑ i ∈ range (d + 1), ∑ j ∈ range (e + 1), ∑ k ∈ range (f + 1), … * ((u * B / B) ^ (d + e + f - (i + j + k)) * rm (i + j + k) B) * (mn c (d - i) (e - j) (f - k) x * gq c (-(u * B * (u * B / B))) x))
  rw [mul_div_cancel_right₀ _ h.ne']
  --> ⊢ HI … (∑ i ∈ range (d + 1), ∑ j ∈ range (e + 1), ∑ k ∈ range (f + 1), … * (u ^ (d + e + f - (i + j + k)) * rm (i + j + k) B) * (mn c (d - i) (e - j) (f - k) x * gq c (-(u * B * u)) x))
  have o := fun (n : ℕ) (s : ℝ) => ((HI.sum (n + 1) fun k _ => (gmom h k).cmul (CH n k * s ^ (n - k))).shift s).congr (g := fun t => t ^ n * Real.exp (-B * (t - s) ^ 2))
    (fun t => by rw [show t ^ n = (t - s + s) ^ n by simp, add_pow]; simp only [CH_e]; sr) rfl
  --> o : ∀ (n : ℕ) (s : ℝ), HI (fun t => t ^ n * Real.exp (-B * (t - s) ^ 2)) (∑ i ∈ range (n + 1), CH n i * s ^ (n - i) * (DF i * (√(2 * Real.pi) * √(1 / (2 * B)) ^ (i + 1))))
  refine ((((o d (u * (x 0 - XC c))).shift (XC c)).three (o e (u * x 1)) (o f (u * x 2))).cmul (gq c (-(u * B * u)) x)).congr (fun y => ?_) ?_
  --> y : Space
  --> ⊢ gq c (-(u * B * u)) x * ((y.ofLp 0 - XC c) ^ d * Real.exp (-B * (y.ofLp 0 - XC c - u * (x.ofLp 0 - XC c)) ^ 2) * (y.ofLp 1 ^ e * Real.exp (-B * (y.ofLp 1 - u * x.ofLp 1) ^ 2)) * (y.ofLp 2 ^ f * Real.exp (-B * (y.ofLp 2 - u * x.ofLp 2) ^ 2))) = …
  · have : ∀ a b c p q r s : ℝ, Real.exp s * (a * Real.exp p * (b * Real.exp q) * (c * Real.exp r)) = a * b * c * Real.exp (s + p + q + r) := by intros; simp only [Real.exp_add]; /-> ⊢ Real.exp s✝ * (a✝ * Real.exp p✝ * (b✝ * Real.exp q✝) * (c✝ * Real.exp r✝)) = a✝ * b✝ * c✝ * (Real.exp s✝ * Real.exp p✝ * Real.exp q✝ * Real.exp r✝) -/ ring
    simp only [gq]; rw [this, mul_assoc (mn ..), ← Real.exp_add]; congr 2; simp only [qq, dt]; /-> ⊢ - -(u * B * u) * ((x.ofLp 0 - XC c) ^ 2 + x.ofLp 1 ^ 2 + x.ofLp 2 ^ 2) + -B * … + -B * (y.ofLp 1 - u * x.ofLp 1) ^ 2 + -B * (y.ofLp 2 - u * x.ofLp 2) ^ 2 = -B * ((y.ofLp 0 - XC c) ^ 2 + y.ofLp 1 ^ 2 + y.ofLp 2 ^ 2) + 2 * (u * B) * ((x.ofLp 0 - XC c) * (y.ofLp 0 - XC c) + x.ofLp 1 * y.ofLp 1 + x.ofLp 2 * y.ofLp 2) -/ ring
  --> ⊢ gq c (-(u * B * u)) x * (((∑ i ∈ range (d + 1), CH d i * (u * (x.ofLp 0 - XC c)) ^ (d - i) * (DF i * (√(2 * Real.pi) * √(1 / (2 * B)) ^ (i + 1)))) * ∑ i ∈ range (e + 1), CH e i * (u * x.ofLp 1) ^ (e - i) * (DF i * (√(2 * Real.pi) * √(1 / (2 * B)) ^ (i + 1)))) * ∑ i ∈ range (f + 1), CH f i * (u * x.ofLp 2) ^ (f - i) * (DF i * (√(2 * Real.pi) * √(1 / (2 * B)) ^ (i + 1)))) = ∑ i ∈ range (d + 1), …
  sx; refine rcong fun i _ => rcong fun j _ => rcong fun k _ => ?_
  --> i : ℕ;  x✝² : i < d + 1;  j : ℕ;  x✝¹ : j < e + 1;  k : ℕ;  x✝ : k < f + 1  ⊢ (long)
  rw [show d + e + f - (i + j + k) = d - i + (e - j) + (f - k) by omega]; simp only [mn, rm, RM0, mul_pow]; ring
lemma Mu.pow {f : Space → ℝ} (h : Mu f) (n : ℕ) : Mu fun x => f x ^ n := by
  induction n with
  --> ⊢ Mu fun x => f x ^ 0
  | zero => simpa using Mu.const 1
  --> ih : Mu fun x => f x ^ n  ⊢ Mu fun x => f x ^ (n + 1)
  | succ n ih => simpa only [pow_succ] using ih.mul h
lemma mn_dr (c a b d) {A : ℝ} (h : 0 < A) : Dr fun x => mn c a b d x * gq c A x := by
  have m : Mu (mn c a b d) := ((((Mu.co 0).sub (Mu.const _)).pow a).mul ((Mu.co 1).pow b)).mul ((Mu.co 2).pow d)
  refine ((m _ (pg ⟨A, A, A * XC c, A * XC c, 0, A * XC c ^ 2⟩ 0 0 0 0).sw).congr fun x => ?_).dom
  --> x : Space
  --> ⊢ ↑(mn c a b d x) * ↑(pg { a := A, c := A, b1 := ↑A * ↑(XC c), b2 := ↑A * ↑(XC c), b3 := 0, e := ↑A * ↑(XC c) ^ 2 } 0 0 0 0) x = ↑((fun x => mn c a b d x * gq c A x) x)
  rw [GP.Pos.ap ⟨h, h⟩, ← gr_eq, gr_gq]; /-> ⊢ ↑(mn c a b d x) * (mon 0 0 0 0 x * ↑(gq c A x)) = ↑((fun x => mn c a b d x * gq c A x) x) -/ simp [mon]
lemma Dr.sum (n) {f : ℕ → Space → ℝ} (h : ∀ i < n, Dr (f i)) : Dr fun x => ∑ i ∈ range n, f i x := by
  simp only [Dr, Complex.ofReal_sum]; /-> ⊢ Dom Env.w fun x => ∑ i ∈ range n, ↑(f i x) -/ exact Dom.sum _ fun i k => h i (mem_range.1 k)
def Yf (c y : ℕ) (x : Space) : ℝ := ∑ u ∈ range (yn y), yc y u * mn c (ym y u 0) (ym y u 1) (ym y u 2) x
def Rf (c : ℕ) (v : ℕ → ℝ) (x : Space) : ℝ := ∑ e ∈ range (nE c), v e * gq c (ea c e) x
def phf (c p : ℕ) (x : Space) : ℝ := yN (ya c p) * Yf c (ya c p) x * Rf c (Cq c p) x
def phi (c p : ℕ) : R1 := RS.of (phf c p)
def ptn (p : ℕ) (x : Space) : ℝ := ∑ g ∈ range (gn p), ∑ s ∈ range 3, gc p g s * gr (ga p g) (gz p g) (gX p g s) x
def omg (c : ℕ) (x : Space) : ℝ := ∑ w ∈ range 5, oc c w * gq c (-(w * (9 / 100))) x
def ucl (c : ℕ) (x : Space) : ℝ := ∑ k ∈ range (nK c), ck c k * tk c k * ((tc c k 0 + tc c k 1 * 2 * aS k ^ 2 * qq c x) * gq c (aS k) x - tay (2 * aS k * qq c x) / 2)
def Wcl (c : ℕ) (p : S2) : ℝ := ∑ k ∈ range (nK c), ck c k * (Real.exp (-aS k * ‖p.1 - p.2‖ ^ 2) * clu (aS k) (tk c k) (envk c) (p.1 - RC c) (p.2 - RC c))
def phs (c : ℕ) : Ph := ⟨fun x => Complex.exp ((-(13 / 20) * XC c * x 1 : ℝ) * Complex.I), by fun_prop, fun _ => Complex.norm_exp_ofReal_mul_I _⟩
variable [HF] {c : ℕ}
lemma ptn_mu {p} (h : p < 9) : Mu (ptn p) := Mu.sum _ fun g k => Mu.sum _ fun _ _ => (Mu.gr (fG p h g (mem_range.1 k)).1 (fG p h g (mem_range.1 k)).2 _).cmul _
lemma ptn_bd {p} (h : p < 9) : Bd (ptn p) := Bd.sum _ fun g k => Bd.sum _ fun _ _ => (Bd.gr (fG p h g (mem_range.1 k)).1 (fG p h g (mem_range.1 k)).2 _).cmul _
lemma ptn_zero (x) : ptn 0 x = 1 := by simp [ptn, fOne, sum_range_succ, gr]
lemma omg_pos (hc : c < 3) (x) : 0 < omg c x := by
  obtain ⟨-, -, a, b, d, -⟩ := fC c hc
  --> a : 0 < omw c 0;  b : 0 ≤ omw c 1;  d : 0 ≤ omw c 2
  obtain ⟨y, h, e⟩ : ∃ y, 0 ≤ y ∧ ∀ w : ℕ, gq c (-(w * (9 / 100))) x = (y + 1) ^ w :=
    ⟨Real.exp (9 / 100 * qq c x) - 1, sub_nonneg.2 (Real.one_le_exp (by unfold qq; positivity)), fun w => by simp [gq, ← Real.exp_nat_mul, mul_assoc]⟩
  refine lt_of_lt_of_eq (b := omw c 0 + omw c 1 * y + omw c 2 * y ^ 4) (by positivity) ?_
  --> ⊢ omw c 0 + omw c 1 * y + omw c 2 * y ^ 4 = omg c x
  simp only [omg, e]; norm_num [sum_range_succ, oc, Nat.choose]; /-> ⊢ … = omw c 2 + (omw c 0 - omw c 1) + (-(omw c 2 * 4) + omw c 1) * (y + 1) + omw c 2 * 6 * (y + 1) ^ 2 + -(omw c 2 * 4 * (y + 1) ^ 3) + omw c 2 * (y + 1) ^ 4 -/ ring
lemma phi_ap (hc : c < 3) (p x) : phi c p x = phf c p x := by
  refine RS.of_apply ?_ x
  --> ⊢ Dr (phf c p)
  convert Dr.sum (yn (ya c p)) fun u _ => Dr.sum (nE c) fun e h => (Bd.const (yN (ya c p) * yc (ya c p) u * Cq c p e)).dr
    (mn_dr c (ym (ya c p) u 0) (ym (ya c p) u 1) (ym (ya c p) u 2) (A := ea c e) (by linarith [fE c hc e h])) using 1
  --> ⊢ phf c p = fun x => ∑ i ∈ range (yn (ya c p)), ∑ i_1 ∈ range (nE c), yN (ya c p) * yc (ya c p) i * Cq c p i_1 * (mn c (ym (ya c p) i 0) (ym (ya c p) i 1) (ym (ya c p) i 2) x * gq c (ea c i_1) x)
  ext x; simp only [phf, Yf, Rf]; /-> ⊢ (yN (ya c p) * ∑ u ∈ range (yn (ya c p)), yc (ya c p) u * mn c (ym (ya c p) u 0) (ym (ya c p) u 1) (ym (ya c p) u 2) x) * ∑ e ∈ range (nE c), Cq c p e * gq c (ea c e) x = … -/ sr
lemma one_c (hc : c < 3) {p q} (hp : p < an c) (hq : q < an c) (a b d) {t : ℝ} (ht : -0.5 < t) : HI (fun x => mn c a b d x * gq c t x * (phi c p x * phi c q x))
    (yN (ya c p) * yN (ya c q) * AYf (ya c p) (ya c q) a b d * ∑ e ∈ range (nE c), Cq c p e * ∑ f ∈ range (nE c), Cq c q f * rm (lq c p + lq c q + (a + b + d)) (ea c e + ea c f + t)) := by
  have y := (fY _ (fP c hc p hp).1).2.1; have z := (fY _ (fP c hc q hq).1).2.1
  --> y : ∀ u < yn (ya c p), ym (ya c p) u 0 + ym (ya c p) u 1 + ym (ya c p) u 2 = yl (ya c p)
  --> z : ∀ u < yn (ya c q), ym (ya c q) u 0 + ym (ya c q) u 1 + ym (ya c q) u 2 = yl (ya c q)
  simp only [phi_ap hc, phf, lq]; generalize ya c p = i at *; generalize ya c q = j at *
  --> i : ℕ;  y : ∀ u < yn i, ym i u 0 + ym i u 1 + ym i u 2 = yl i;  j : ℕ
  --> z : ∀ u < yn j, ym j u 0 + ym j u 1 + ym j u 2 = yl j
  --> ⊢ HI (fun x => mn c a b d x * gq c t x * (yN i * Yf c i x * Rf c (Cq c p) x * (yN j * Yf c j x * Rf c (Cq c q) x))) (yN i * yN j * AYf i j a b d * ∑ e ∈ range (nE c), Cq c p e * ∑ f ∈ range (nE c), Cq c q f * rm (yl i + yl j + (a + b + d)) (ea c e + ea c f + t))
  refine (HI.sum (yn i) fun u _ => HI.sum (yn j) fun v _ => HI.sum (nE c) fun e he => HI.sum (nE c) fun f hf =>
    (mom c (ym i u 0 + ym j v 0 + a) (ym i u 1 + ym j v 1 + b) (ym i u 2 + ym j v 2 + d) (A := ea c e + ea c f + t) (by linarith [fE c hc e he, fE c hc f hf])).cmul
    (yN i * yN j * yc i u * yc j v * Cq c p e * Cq c q f)).congr (fun x => by rw [mul_mul_mul_comm (yN i * Yf c i x)]; simp only [Yf, Rf, mn_add, gq_add]; sr) ?_
  --> ⊢ ∑ i_1 ∈ range (yn i), ∑ i_2 ∈ range (yn j), ∑ i_3 ∈ range (nE c), ∑ i_4 ∈ range (nE c), yN i * yN j * yc i i_1 * yc j i_2 * Cq c p i_3 * Cq c q i_4 * (mo3 (ym i i_1 0 + ym j i_2 0 + a) (ym i i_1 1 + ym j i_2 1 + b) (ym i i_1 2 + ym j i_2 2 + d) * rm (ym i i_1 0 + ym j i_2 0 + a + (ym i i_1 1 + ym j i_2 1 + b) + (ym i i_1 2 + ym j i_2 2 + d)) (ea c i_3 + ea c i_4 + t)) = yN i * yN j * AYf i j a b d * …
  rw [AYf]; sx; refine rcong fun u hu => rcong fun v hv => ?_
  --> u : ℕ;  hu : u < yn i;  v : ℕ;  hv : v < yn j  ⊢ (long)
  rw [← y u hu, ← z v hv]; sc; ring_nf
lemma phi_on (hc : c < 3) : ∀ p < an c, ∀ q < an c, inner ℝ (phi c p) (phi c q) = dl p q := fun p hp q hq => by
  --> ⊢ inner ℝ (phi c p) (phi c q) = dl p q
  have := (one_c hc hp hq 0 0 0 (t := 0) (by norm_num)).2
  --> this : ∫ (x : Space), (fun x => mn c 0 0 0 x * gq c 0 x * (↑(phi c p) x * ↑(phi c q) x)) x = yN (ya c p) * yN (ya c q) * AYf (ya c p) (ya c q) 0 0 0 * ∑ e ∈ range (nE c), Cq c p e * ∑ f ∈ range (nE c), Cq c q f * rm (lq c p + lq c q + (0 + 0 + 0)) (ea c e + ea c f + 0)
  simp only [mn_zero, gq_zero, one_mul, add_zero] at this
  --> this : ∫ (x : Space), ↑(phi c p) x * ↑(phi c q) x = … * ∑ x ∈ range (nE c), Cq c p x * ∑ x_1 ∈ range (nE c), Cq c q x_1 * rm (lq c p + lq c q) (ea c x + ea c x_1)
  rw [RS.inner_def, this]; clear this
  --> ⊢ yN (ya c p) * yN (ya c q) * AYf (ya c p) (ya c q) 0 0 0 * ∑ x ∈ range (nE c), Cq c p x * ∑ x_1 ∈ range (nE c), Cq c q x_1 * rm (lq c p + lq c q) (ea c x + ea c x_1) = dl p q
  obtain ⟨a, b, d⟩ := fP c hc p hp; obtain ⟨a', b', -⟩ := fP c hc q hq; obtain ⟨l, -, n, o⟩ := fY _ a
  --> a : ya c p < 25;  b : na c p < nr c (lq c p)
  --> d : ∀ q < an c, p = q ∨ ¬(ya c p = ya c q ∧ na c p = na c q);  a' : ya c q < 25
  --> b' : na c q < nr c (lq c q);  l : yl (ya c p) < 5;  n : 0 < AYf (ya c p) (ya c p) 0 0 0
  --> o : ∀ z < 25, ya c p = z ∨ AYf (ya c p) z 0 0 0 = 0
  by_cases e : ya c p = ya c q; swap
  --> e : ¬ya c p = ya c q
  · rw [(o _ a').resolve_left e, dl, if_neg (by rintro rfl; exact e rfl)]; /-> ⊢ yN (ya c p) * yN (ya c q) * 0 * … = 0 -/ ring
  --> e : ya c p = ya c q
  simp only [Cq, lq, ← e] at b b' ⊢
  --> b : na c p < nr c (yl (ya c p));  b' : na c q < nr c (yl (ya c p))
  --> ⊢ yN (ya c p) * yN (ya c p) * AYf (ya c p) (ya c p) 0 0 0 * ∑ x ∈ range (nE c), CR c (yl (ya c p)) (na c p) x * ∑ x_1 ∈ range (nE c), CR c (yl (ya c p)) (na c q) x_1 * rm (yl (ya c p) + yl (ya c p)) (ea c x + ea c x_1) = dl p q
  rw [yN, div_mul_div_comm, Real.mul_self_sqrt n.le, div_mul_cancel₀ _ n.ne', one_mul, one_mul]
  --> ⊢ ∑ x ∈ range (nE c), CR c (yl (ya c p)) (na c p) x * ∑ x_1 ∈ range (nE c), CR c (yl (ya c p)) (na c q) x_1 * rm (yl (ya c p) + yl (ya c p)) (ea c x + ea c x_1) = dl p q
  generalize yl (ya c p) = L at *
  --> L : ℕ;  b : na c p < nr c L;  l : L < 5;  b' : na c q < nr c L
  --> ⊢ ∑ x ∈ range (nE c), CR c L (na c p) x * ∑ x_1 ∈ range (nE c), CR c L (na c q) x_1 * rm (L + L) (ea c x + ea c x_1) = dl p q
  refine Eq.trans ?_ ((gram_s (G := AGr c L) (T := AGs c L) (D := AGn c L) (fun i _ j _ => sum_comm.trans (rcong fun _ _ => rcong fun _ _ => by ring_nf))
    (fun _ => rfl) (fun n h e => by rw [AGs, if_pos h]; rfl) (fN c hc L l) b b').trans ?_)
  --> ⊢ … = ∑ f ∈ range (nr c L), ∑ g ∈ range (nr c L), AGs c L (na c p) f / √(AGn c L (na c p)) * (AGs c L (na c q) g / √(AGn c L (na c q))) * AGr c L f g
  · simp only [CR, AGr]; sx
    simp only [sum_comm (s := range (nE c)) (t := range (nr c L))]; sr
  --> ⊢ dl (na c p) (na c q) = dl p q
  · have := d q hq; unfold dl; /-> this : p = q ∨ ¬(ya c p = ya c q ∧ na c p = na c q)  ⊢ (if na c p = na c q then 1 else 0) = if p = q then 1 else 0 -/ grind
def ctx (hc : c < 3) (Ψ : FS) (h : ‖Ψ‖ = 1) : Ctx := ⟨phs c, an c, phi c, phi_on hc, Ψ, h⟩
end
end PartG
section PartX0
open Finset Numerics
noncomputable section
lemma sparse {n m} {ix : ℕ → ℕ} (f : ℕ → ℝ) (a : ∀ k < n, ix k < m) (b : ∀ p < m, f p = 0 ∨ ∑ k ∈ range n, (if ix k = p then 1 else 0 : ℝ) = 1) : ∑ k ∈ range n, f (ix k) = ∑ p ∈ range m, f p := by
  trans ∑ k ∈ range n, ∑ p ∈ range m, (if ix k = p then 1 else 0) * f p
  --> ⊢ ∑ k ∈ range n, f (ix k) = ∑ k ∈ range n, ∑ p ∈ range m, (if ix k = p then 1 else 0) * f p
  · exact rcong fun k h => by simp [a k h]
  --> ⊢ ∑ k ∈ range n, ∑ p ∈ range m, (if ix k = p then 1 else 0) * f p = ∑ p ∈ range m, f p
  refine sum_comm.trans (rcong fun p h => ?_); rw [← sum_mul]; /-> p : ℕ;  h : p < m  ⊢ (∑ i ∈ range n, if ix i = p then 1 else 0) * f p = f p -/ rcases b p h with e | e <;> rw [e] <;> simp
end
end PartX0
section PartXL
open Finset Numerics
noncomputable section
lemma Pwm_e (e y : ℝ) (t n) : Pwm e y t n = e * y ^ t := by
  induction n generalizing e y t with
  --> ⊢ Pwm e y t 0 = e * y ^ t
  | zero => rw [Pwm]; /-> ⊢ (if 0 = 0 then e * y ^ t else if t = 0 then e else if t = 1 then e * y else if t = 2 then e * y * y else Pwm (if t % 2 = 0 then e else e * y) (y * y) (t / 2) (0 - 1)) = e * y ^ t -/ simp
  | succ n ih =>
    --> ih : ∀ (e y : ℝ) (t : ℕ), Pwm e y t n = e * y ^ t  ⊢ Pwm e y t (n + 1) = e * y ^ t
    have k : y ^ t = y ^ (t % 2) * (y * y) ^ (t / 2) := by rw [← sq, ← pow_mul, ← pow_add, Nat.mod_add_div]
    rw [Pwm]; simp only [Nat.succ_ne_zero, if_false, Nat.add_sub_cancel, ih]; split_ifs with a b c d
    --> a : t = 0  ⊢ e = e * y ^ t
    · simp [a]
    --> a : ¬t = 0;  b : t = 1  ⊢ e * y = e * y ^ t
    · simp [b]
    --> a : ¬t = 0;  b : ¬t = 1;  c : t = 2  ⊢ e * y * y = e * y ^ t
    · rw [c]; /-> ⊢ e * y * y = e * y ^ 2 -/ ring
    --> a : ¬t = 0;  b : ¬t = 1;  c : ¬t = 2;  d : t % 2 = 0  ⊢ e * (y * y) ^ (t / 2) = e * y ^ t
    · rw [k, d]; /-> ⊢ e * (y * y) ^ (t / 2) = e * (y ^ 0 * (y * y) ^ (t / 2)) -/ ring
    --> a : ¬t = 0;  b : ¬t = 1;  c : ¬t = 2;  d : ¬t % 2 = 0  ⊢ e * y * (y * y) ^ (t / 2) = e * y ^ t
    · rw [k, show t % 2 = 1 by omega]; /-> ⊢ e * y * (y * y) ^ (t / 2) = e * (y ^ 1 * (y * y) ^ (t / 2)) -/ ring
lemma Rm2_e (w s r h g f t j v) : Rm2 w s r h g f t j v = Xm w s r h t g f * (Iv w s r h g f 0 ^ j * Iv w s r h g f 1 ^ v) := by
  by_cases a : j = 0 <;> by_cases b : v = 0 <;> simp only [Rm2, Rm1, Pwm_e, a, b, if_true, if_false, pow_zero, mul_one, one_mul, mul_assoc]
lemma Rm_v (w s r v j t) : Rm w s r v j t = Rm0 w s r v j t := by
  simp only [Rm_e, Rm_f, Rm2_e, Rm0, Iv_e, Iv_f, if_true, one_ne_zero, if_false, div_eq_mul_inv, one_mul, inv_pow, mul_inv]
lemma Xm_v [HF] (w s r h t g f) : Xm w s r h t g f = Xm0 w s r h t g f := by
  rw [Xm_e]; refine ite_eq_right_iff.2 fun ⟨a, b, c, d, e⟩ => ?_; obtain ⟨p, q⟩ := (fXl w a h b g c f d).resolve_left e.ne'
  --> x✝ : w < 9 ∧ h < 48 ∧ g < 48 ∧ f < 4 ∧ 0 < xN w h g f;  a : w < 9;  b : h < 48;  c : g < 48
  --> d : f < 4;  e : 0 < xN w h g f
  --> p : ∀ k < xN w h g f, xD w (xO w h g f + k) 3 < 27 ∧ xD w (xO w h g f + k) 0 = h ∧ xD w (xO w h g f + k) 1 = g ∧ xD w (xO w h g f + k) 2 = f
  --> q : ∀ m < 27, xC w h g f m = 0 ∨ (∑ k ∈ range (xN w h g f), if xD w (xO w h g f + k) 3 = m then 1 else 0) = 1
  --> ⊢ ∑ k ∈ range (xN w h g f), Xm1 w s r (xO w h g f + k) t = Xm0 w s r h t g f
  refine Eq.trans (rcong fun k l => ?_) ((sparse (m := 3 * 3 * 3) (fun m => xC w h g f m * (Real.pi * (1 / (pA s r + cA w h g f)) * √(Real.pi / (pZ s r + cZ w h g f)) *
    Xt (1 / (pA s r + cA w h g f)) (pD s r) (sX s) (pB s r + xT0 w h g f m 1) (pE s r + xT0 w h g f m 2) t)) (fun k l => (p k l).1) fun m l => (q m l).imp (mul_eq_zero_of_left · _) (by exact_mod_cast ·)).trans ?_)
  --> k : ℕ;  l : k < xN w h g f
  --> ⊢ Xm1 w s r (xO w h g f + k) t = xC w h g f (xD w (xO w h g f + k) 3) * (Real.pi * (1 / (pA s r + cA w h g f)) * √(Real.pi / (pZ s r + cZ w h g f)) * Xt (1 / (pA s r + cA w h g f)) (pD s r) (sX s) (pB s r + xT0 w h g f (xD w (xO w h g f + k) 3) 1) (pE s r + xT0 w h g f (xD w (xO w h g f + k) 3) 2) t)
  · simp only [Xm1, Pwm_e, Exm_e, Exm_f, Ex0, Iv_e, Iv_f, xT, p k l, if_true, one_ne_zero, if_false, Xt, show ∀ m, xT0 w h g f m 0 = xC w h g f m from fun _ => rfl, mul_one_div Real.pi (pZ s r + _), mul_assoc]
  --> ⊢ ∑ p ∈ range (3 * 3 * 3), xC w h g f p * (Real.pi * (1 / (pA s r + cA w h g f)) * √(Real.pi / (pZ s r + cZ w h g f)) * Xt (1 / (pA s r + cA w h g f)) (pD s r) (sX s) (pB s r + xT0 w h g f p 1) (pE s r + xT0 w h g f p 2) t) = Xm0 w s r h t g f
  simp only [Xm0, Xv, Xu, zsk]; simp only [xC, xT0, if_true, one_ne_zero, if_false, Nat.reduceEqDiff, add_assoc, mul_sum]; rw [← sum_dm 3 3]; exact dm_eq fun _ => by ring
lemma fCube [HF] : (∀ «i» : ℕ, «i» < ((Numerics.«g3N» (0 : ℕ)) + (1 : ℕ)) → (∀ «j» : ℕ, «j» < ((Numerics.«g3N» (1 : ℕ)) + (1 : ℕ)) → (∀ «k» : ℕ, «k» < ((Numerics.«g3N» (2 : ℕ)) + (1 : ℕ)) → (((-(1 : ℝ)) ≤ ((Numerics.«Lv» (8 : ℕ) «i» «j» «k») + (Numerics.«Lv» (17 : ℕ) «i» «j» «k»))) ∧ (((0 : ℝ) < (Numerics.«Lv» (11 : ℕ) «i» «j» «k»)) ∧ ((1 : ℝ) ≤ ((((Numerics.«TAU» * (∑ «l» ∈ Finset.range (8 : ℕ), (Numerics.«Lv» «l» «i» «j» «k»))) + (Numerics.«Lv» (10 : ℕ) «i» «j» «k»)) + (Numerics.«Lv» (16 : ℕ) «i» «j» «k»)) * (Numerics.«Lv» (11 : ℕ) «i» «j» «k»)))))))) := …  -- left out, as it's much like another proof
lemma round_qf {ι} [DecidableEq ι] (Y : Finset ι) (n : ℕ) (Z L B : ℕ → ι → ℝ) (M T : ι → ι → ℝ) (s : ι → ℝ) (t : ℕ → ℝ) (κ : ℝ) (hκ : κ = Y.card + n)
    (h1 : ∀ a ∈ Y, ∀ b ∈ Y, |M a b - (if a = b then κ * s a ^ 2 else 0) - T a b| ≤ s a * s b) (h2 : ∀ a ∈ Y, ∀ k < n, |∑ b ∈ Y, Z k b * T a b + L k a - B k a| ≤ s a * t k) (x : ℕ → ℝ) :
    ∑ l ∈ range n, ∑ k ∈ range n, x l * (∑ a ∈ Y, Z l a * B k a - if l = k then κ * t k ^ 2 else 0) * x k ≤ ∑ l ∈ range n, ∑ k ∈ range n, x l * (∑ a ∈ Y, Z l a * (∑ b ∈ Y, Z k b * M a b + L k a)) * x k := by
  let y := fun a => ∑ l ∈ range n, x l * Z l a
  have e1 : ∀ F : ℕ → ι → ℝ, ∑ l ∈ range n, ∑ k ∈ range n, x l * (∑ a ∈ Y, Z l a * F k a) * x k = ∑ a ∈ Y, y a * ∑ k ∈ range n, F k a * x k := fun F => by
    --> F : ℕ → ι → ℝ
    --> ⊢ ∑ l ∈ range n, ∑ k ∈ range n, (x l * ∑ a ∈ Y, Z l a * F k a) * x k = ∑ a ∈ Y, y a * ∑ k ∈ range n, F k a * x k
    simp only [y]; sx; /-> ⊢ ∑ x_1 ∈ range n, ∑ x_2 ∈ range n, ∑ i ∈ Y, x x_1 * (Z x_1 i * (F x_2 i * x x_2)) = ∑ x_1 ∈ Y, ∑ x_2 ∈ range n, ∑ i ∈ range n, x x_2 * (Z x_2 x_1 * (F i x_1 * x i)) -/ exact (scong fun _ => sum_comm).trans (sum_comm.trans (sum_congr rfl fun _ _ => by sr))
  have e2 : ∀ F : ι → ℝ, ∑ k ∈ range n, (∑ b ∈ Y, Z k b * F b) * x k = ∑ b ∈ Y, F b * y b := fun F => by
    --> F : ι → ℝ  ⊢ ∑ k ∈ range n, (∑ b ∈ Y, Z k b * F b) * x k = ∑ b ∈ Y, F b * y b
    simp only [y]; sx; /-> ⊢ ∑ x_1 ∈ range n, ∑ x_2 ∈ Y, Z x_1 x_2 * (F x_2 * x x_1) = ∑ x_1 ∈ Y, ∑ i ∈ range n, F x_1 * (x i * Z i x_1) -/ exact sum_comm.trans (sum_congr rfl fun _ _ => by sr)
  clear_value y
  have tw : ∀ {e p q : ℝ}, |e| ≤ p * q → ∀ u v, 0 ≤ (p * u) ^ 2 + (q * v) ^ 2 + 2 * (u * (e * v)) := fun {e p q} h u v => by
    --> e p q : ℝ;  h : |e| ≤ p * q;  u v : ℝ  ⊢ 0 ≤ (p * u) ^ 2 + (q * v) ^ 2 + 2 * (u * (e * v))
    obtain ⟨a, b⟩ := abs_le.1 h; rcases le_total 0 (u * v) with k | k
    --> a : -(p * q) ≤ e;  b : e ≤ p * q;  k : 0 ≤ u * v
    · linarith [sq_nonneg (p * u - q * v), mul_le_mul_of_nonneg_right a k]
    --> a : -(p * q) ≤ e;  b : e ≤ p * q;  k : u * v ≤ 0
    · linarith [sq_nonneg (p * u + q * v), mul_le_mul_of_nonpos_right b k]
  have a1 := sum_nonneg fun a p => sum_nonneg fun b q => tw (h1 a p b q) (y a) (y b)
  --> a1 : 0 ≤ ∑ i ∈ Y, ∑ i_1 ∈ Y, ((s i * y i) ^ 2 + (s i_1 * y i_1) ^ 2 + 2 * (y i * (((M i i_1 - if i = i_1 then κ * s i ^ 2 else 0) - T i i_1) * y i_1)))
  have a2 := sum_nonneg fun a p => sum_nonneg fun k q => tw (h2 a p k (mem_range.1 q)) (y a) (x k)
  --> a2 : 0 ≤ ∑ i ∈ Y, ∑ i_1 ∈ range n, ((s i * y i) ^ 2 + (t i_1 * x i_1) ^ 2 + 2 * (y i * ((∑ b ∈ Y, Z i_1 b * T i b + L i_1 i - B i_1 i) * x i_1)))
  have d1 : ∑ a ∈ Y, y a * ∑ b ∈ Y, (if a = b then κ * s a ^ 2 else 0) * y b = κ * ∑ a ∈ Y, (s a * y a) ^ 2 := by rw [mul_sum]; /-> ⊢ ∑ a ∈ Y, y a * ∑ b ∈ Y, (if a = b then κ * s a ^ 2 else 0) * y b = ∑ i ∈ Y, κ * (s i * y i) ^ 2 -/ exact sum_congr rfl fun a h => by simp [h]; /-> a : ι;  h : a ∈ Y  ⊢ y a * (κ * s a ^ 2 * y a) = κ * (s a * y a) ^ 2 -/ ring
  have d2 : ∑ l ∈ range n, ∑ k ∈ range n, x l * (if l = k then κ * t k ^ 2 else 0) * x k = κ * ∑ k ∈ range n, (t k * x k) ^ 2 := by rw [mul_sum]; /-> ⊢ … = ∑ i ∈ range n, κ * (t i * x i) ^ 2 -/ exact rcong fun a h => by simp [h]; /-> a : ℕ;  h : a < n  ⊢ x a * (κ * t a ^ 2) * x a = κ * (t a * x a) ^ 2 -/ ring
  simp only [mul_sub, sub_mul, sum_sub_distrib]; rw [e1, e1, d2]
  --> ⊢ ∑ a ∈ Y, y a * ∑ k ∈ range n, B k a * x k - κ * ∑ k ∈ range n, (t k * x k) ^ 2 ≤ ∑ a ∈ Y, y a * ∑ k ∈ range n, (∑ b ∈ Y, Z k b * M a b + L k a) * x k
  simp only [sum_add_distrib, ← mul_sum, sum_const, nsmul_eq_mul, card_range] at a1 a2
  --> a1 : 0 ≤ ↑(#Y) * ∑ x ∈ Y, (s x * y x) ^ 2 + ↑(#Y) * ∑ x ∈ Y, (s x * y x) ^ 2 + 2 * ∑ i ∈ Y, y i * ∑ i_1 ∈ Y, … * y i_1
  --> a2 : 0 ≤ ↑n * ∑ i ∈ Y, (s i * y i) ^ 2 + ↑(#Y) * ∑ x_1 ∈ range n, (t x_1 * x x_1) ^ 2 + 2 * ∑ i ∈ Y, y i * ∑ i_1 ∈ range n, … * x i_1
  simp only [add_mul, sub_mul, sum_add_distrib, sum_sub_distrib, mul_add, mul_sub, e2, d1] at a1 a2 ⊢
  --> a1 : 0 ≤ … + (2 * ∑ x ∈ Y, y x * ∑ x_1 ∈ Y, M x x_1 * y x_1 - 2 * (κ * ∑ x ∈ Y, (s x * y x) ^ 2) - 2 * ∑ x ∈ Y, y x * ∑ x_1 ∈ Y, T x x_1 * y x_1)
  --> a2 : 0 ≤ … + (2 * ∑ x ∈ Y, y x * ∑ b ∈ Y, T x b * y b + 2 * ∑ x_1 ∈ Y, y x_1 * ∑ x_2 ∈ range n, L x_2 x_1 * x x_2 - 2 * ∑ x_1 ∈ Y, y x_1 * ∑ x_2 ∈ range n, B x_2 x_1 * x x_2)
  --> ⊢ … ≤ ∑ x ∈ Y, y x * ∑ b ∈ Y, M x b * y b + ∑ x_1 ∈ Y, y x_1 * ∑ x_2 ∈ range n, L x_2 x_1 * x x_2
  have p1 : 0 ≤ n * ∑ a ∈ Y, (s a * y a) ^ 2 + (Y.card + 2 * n) * ∑ k ∈ range n, (t k * x k) ^ 2 := by positivity
  subst hκ; linarith
lemma dot_e [HF] {a k} (h : k < nP) (l : a < 2) (p) (Y : ℕ → ℕ) (c : ℝ) : ∑ t ∈ range (zN a k), zV a k t * (if p = fPar (2 * a) (zX a k t) then (Y (zX a k t) - 2251799813685248) * zR a (zX a k t) * c else 0) =
    if p = fPar 2 k then DotE a k (∑ t ∈ range (zN a k), zW a k t % 67108864 * (Y (zX a k t) % 67108864)) (∑ t ∈ range (zN a k), (zW a k t % 67108864 * (Y (zX a k t) / 67108864) + zW a k t / 67108864 * (Y (zX a k t) % 67108864)))
      (∑ t ∈ range (zN a k), zW a k t / 67108864 * (Y (zX a k t) / 67108864)) (∑ t ∈ range (zN a k), Y (zX a k t)) * c else 0 := by
  rw [rcong fun t u => by rw [(fZp k h a l t u).2.2]]; split_ifs; swap; /-> h✝ : ¬p = fPar 2 k  ⊢ ∑ x ∈ range (zN a k), zV a k x * 0 = 0 -/ simp
  --> h✝ : p = fPar 2 k
  --> ⊢ ∑ x ∈ range (zN a k), zV a k x * ((↑(Y (zX a k x)) - 2251799813685248) * zR a (zX a k x) * c) = …
  rw [DotE, zU, show (zN a k : ℝ) = ∑ t ∈ range (zN a k), 1 by simp]; simp only [Nat.cast_sum, sum_mul, ← sum_add_distrib, ← sum_sub_distrib, mul_sum]; refine rcong fun t u => ?_
  --> t : ℕ;  u : t < zN a k
  --> ⊢ zV a k t * ((↑(Y (zX a k t)) - 2251799813685248) * zR a (zX a k t) * c) = zS k * (↑(zW a k t % 67108864 * (Y (zX a k t) % 67108864)) + ↑… * 67108864 + ↑(zW a k t / 67108864 * (Y (zX a k t) / 67108864)) * 4503599627370496 - ↑(Y (zX a k t)) * 549755813888 - ↑(zW a k t) * 2251799813685248 + 1 * 549755813888 * 2251799813685248) * c
  have e : ∀ n : ℕ, (n : ℝ) = 67108864 * (n / 67108864 : ℕ) + (n % 67108864 : ℕ) := fun n => by exact_mod_cast (Nat.div_add_mod n _).symm
  have := (fZp k h a l t u).2.1; rw [zV, e (zW a k t), e (Y _)]; push_cast; field_simp; /-> this : 0 < zR a (zX a k t)  ⊢ (long) -/ ring
lemma Muf_e [HF] {i j} (a : i < nT) (b : j < nT) : Muf i j = Muu i j := by
  have k : ∀ {i j}, i < nT → j ≤ i → fPar 0 i = fPar 0 j → MK0 i j = ∑ k ∈ range nP, MKS i k * MS j k := fun {i j} a b c => by
    --> a✝ : i✝ < nT;  b✝ : j✝ < nT;  b : j ≤ i;  c : fPar 0 i = fPar 0 j
    --> ⊢ MK0 i j = ∑ k ∈ range nP, MKS i k * MS j k
    obtain ⟨u, v⟩ := fZk i a
    --> u : kO (fPar 0 i) + kN (fPar 0 i) ≤ nP
    --> v : ∀ k < nP, kO (fPar 0 i) ≤ k ∧ k < kO (fPar 0 i) + kN (fPar 0 i) ∨ MKS i k = 0
    rw [MK0, if_pos ⟨b, c⟩, ← sum_subset (s₁ := Ico (kO (fPar 0 i)) (kO (fPar 0 i) + kN (fPar 0 i))) (s₂ := range nP) (fun k h => mem_range.2 ((mem_Ico.1 h).2.trans_le u))
      fun k p q => mul_eq_zero_of_left ((v k (mem_range.1 p)).resolve_left (mt mem_Ico.2 q)) _, sum_Ico_eq_sum_range, Nat.add_sub_cancel_left]
  rw [Muf, Muu, sub_left_inj, sub_right_inj]; split_ifs with p q; /-> p : fPar 0 i = fPar 0 j;  q : j ≤ i  ⊢ MK0 i j = ∑ k ∈ range nP, MKS i k * MS j k -/ exact k a q p
  --> p : fPar 0 i = fPar 0 j;  q : ¬j ≤ i  ⊢ MK0 j i = ∑ k ∈ range nP, MKS i k * MS j k
  · rw [k b (by omega) p.symm]; simp only [MKS]; /-> ⊢ ∑ k ∈ range nP, KK k * MS j k * MS i k = ∑ k ∈ range nP, KK k * MS i k * MS j k -/ sr
  --> p : ¬fPar 0 i = fPar 0 j  ⊢ 0 = 0
  rfl
lemma fQ [HF] : (Numerics.psd (Numerics.«nP») fun «l» «k» : ℕ => (((Numerics.«MQ» «l» «k») + (∑ «c» ∈ Finset.range (3 : ℕ), (Numerics.«MD» «c» «l» «k»))) + (if («l» = «k») then (∑ «m» ∈ Finset.range (Numerics.«nv»), (if ((Numerics.«vi» «m») = «l») then (Numerics.«vD» «m») else (0 : ℝ))) else (0 : ℝ)) + glDP l k)) := fun x => by
  let Y := (range 2).sigma fun a => range (Ysz a)
  let Z := fun k (y : Σ _ : ℕ, ℕ) => ∑ t ∈ range (zN y.1 k), if zX y.1 k t = y.2 then zV y.1 k t else 0
  have m : ∀ {y}, y ∈ Y → y.1 < 2 ∧ y.2 < Ysz y.1 := fun h => (mem_sigma.1 h).imp mem_range.1 mem_range.1
  have sp : ∀ {k}, k < nP → ∀ F : (Σ _ : ℕ, ℕ) → ℝ, ∑ y ∈ Y, Z k y * F y = ∑ a ∈ range 2, ∑ t ∈ range (zN a k), zV a k t * F ⟨a, zX a k t⟩ := fun {k} h F => by
    --> k : ℕ;  h : k < nP;  F : (_ : ℕ) × ℕ → ℝ
    --> ⊢ ∑ y ∈ Y, Z k y * F y = ∑ a ∈ range 2, ∑ t ∈ range (zN a k), zV a k t * F ⟨a, zX a k t⟩
    simp only [Y, Z, sum_sigma, sum_mul]; /-> ⊢ ∑ x ∈ range 2, ∑ x_1 ∈ range (Ysz x), ∑ x_2 ∈ range (zN x k), (if zX x k x_2 = x_1 then zV x k x_2 else 0) * F ⟨x, x_1⟩ = … -/ exact rcong fun a l => sum_comm.trans (rcong fun t u => by simp [(fZp k h a l t u).1])
  --> sp : ∀ {k : ℕ}, k < nP → ∀ (F : (_ : ℕ) × ℕ → ℝ), ∑ y ∈ Y, Z k y * F y = ∑ a ∈ range 2, ∑ t ∈ range (zN a k), zV a k t * F ⟨a, zX a k t⟩
  have := round_qf Y nP Z (fun k y => BLin y.1 k y.2) (fun k y => BR y.1 k y.2) (fun y z => MB y.1 z.1 y.2 z.2) (fun y z => MTr y.1 z.1 y.2 z.2) (fun y => zR y.1 y.2) zT KAP (by simp [Y, KAP, Ysz, sum_range_succ])
    (fun a p b q => by simpa only [MB2, Sigma.ext_iff, heq_eq_eq] using (fZq _ (m p).1 _ (m p).2).1 _ (m q).1 _ (m q).2) (fun a p k h => by
      --> a : (_ : ℕ) × ℕ;  p : a ∈ Y;  k : ℕ;  h : k < nP
      --> ⊢ |∑ b ∈ Y, Z k b * MTr a.fst b.fst a.snd b.snd + BLin a.fst k a.snd - BR a.fst k a.snd| ≤ zR a.fst a.snd * zT k
      have := (fZq _ (m p).1 _ (m p).2).2 k h; rw [BT, if_pos (m p).2] at this
      --> this : |∑ b ∈ range 2, MZ a.fst b k a.snd + BLin a.fst k a.snd - BR a.fst k a.snd| ≤ zR a.fst a.snd * zT k
      rw [sp h, rcong (g := fun b => MZ a.1 b k a.2) fun b l => by exact dot_e h l (MPar a.1 b a.2) (MN a.1 b a.2) _]; exact this) x
  --> this : ∑ l ∈ range nP, ∑ k ∈ range nP, x l * (∑ a ∈ Y, Z l a * BR a.fst k a.snd - if l = k then KAP * zT k ^ 2 else 0) * x k ≤ ∑ l ∈ range nP, ∑ k ∈ range nP, (x l * ∑ a ∈ Y, Z l a * (∑ b ∈ Y, Z k b * MB a.fst b.fst a.snd b.snd + BLin a.fst k a.snd)) * x k
  have le : ∑ l ∈ range nP, ∑ k ∈ range nP, x l * (∑ a ∈ range 2, BZ a l k - if l = k then KAP * zT k ^ 2 else 0) * x k ≤
      ∑ l ∈ range nP, ∑ k ∈ range nP, x l * (∑ t ∈ range (zN 0 l), zV 0 l t * BU k (zX 0 l t) + ∑ t ∈ range (zN 1 l), zV 1 l t * BL k (zX 1 l t)) * x k := by
    refine le_of_eq_of_le ?_ (this.trans_eq ?_) <;> refine rcong fun l a => rcong fun k b => congrArg (x l * · * x k) ?_ <;> rw [sp a]
    --> l : ℕ;  a : l < nP;  k : ℕ;  b : k < nP
    --> ⊢ … = ∑ a ∈ range 2, ∑ t ∈ range (zN a l), zV a l t * BR ⟨a, zX a l t⟩.fst k ⟨a, zX a l t⟩.snd - if l = k then KAP * zT k ^ 2 else 0
    · rw [sub_left_inj]; /-> ⊢ ∑ a ∈ range 2, BZ a l k = … -/ exact rcong fun c h => (dot_e a h (fPar 2 k) (BN c k) _).symm
    --> l : ℕ;  a : l < nP;  k : ℕ;  b : k < nP
    --> ⊢ ∑ a ∈ range 2, ∑ t ∈ range (zN a l), zV a l t * (∑ b ∈ Y, Z k b * MB ⟨a, zX a l t⟩.fst b.fst ⟨a, zX a l t⟩.snd b.snd + BLin ⟨a, zX a l t⟩.fst k ⟨a, zX a l t⟩.snd) = … + …
    simp only [sp b, sum_range_succ _ 1, sum_range_one]; refine congrArg₂ _ ?_ ?_ <;> refine rcong fun t u => congrArg _ ?_ <;>
      simp only [MB, BLin, BU, BL, if_true, one_ne_zero, if_false, mul_zero, sum_const_zero, add_zero, add_left_inj]
    --> t : ℕ;  u : t < zN 0 l
    --> ⊢ ∑ x ∈ range (zN 0 k), zV 0 k x * Muf (zX 0 l t) (zX 0 k x) = ∑ t_1 ∈ range (zN 0 k), zV 0 k t_1 * Muu (zX 0 l t) (zX 0 k t_1)
    · exact rcong fun s v => by rw [Muf_e ((fZ l a).1 t u) ((fZ k b).1 s v)]
    --> t : ℕ;  u : t < zN 1 l
    --> ⊢ ∑ x ∈ range (zN 0 k), zV 0 k x * (2 * Mlu (zX 1 l t) (zX 0 k x)) + ∑ x ∈ range (zN 1 k), zV 1 k x * -MO (zX 1 l t) (zX 1 k x) = 2 * ∑ t_1 ∈ range (zN 0 k), zV 0 k t_1 * Mlu (zX 1 l t) (zX 0 k t_1) - ∑ t_1 ∈ range (zN 1 k), zV 1 k t_1 * MO (zX 1 l t) (zX 1 k t_1)
    · simp only [mul_neg, sum_neg_distrib, mul_sum, mul_left_comm (2 : ℝ), sub_eq_add_neg]
  have q := fQ2 x; simp only [MQ, MQ2, mul_add (x _), mul_sub (x _), add_mul _ _ (x _), sub_mul _ _ (x _), sum_add_distrib, sum_sub_distrib] at q le ⊢; /-> le : ∑ x_1 ∈ range nP, ∑ x_2 ∈ range nP, (x x_1 * ∑ a ∈ range 2, BZ a x_1 x_2) * x x_2 - ∑ x_1 ∈ range nP, ∑ x_2 ∈ range nP, (x x_1 * if x_1 = x_2 then KAP * zT x_2 ^ 2 else 0) * x x_2 ≤ ∑ x_1 ∈ range nP, ∑ x_2 ∈ range nP, (x x_1 * ∑ t ∈ range (zN 0 x_1), zV 0 x_1 t * BU x_2 (zX 0 x_1 t)) * x x_2 + ∑ x_1 ∈ range nP, ∑ x_2 ∈ range nP, (x x_1 * ∑ t ∈ range (zN 1 x_1), zV 1 x_1 t * BL x_2 (zX 1 x_1 t)) * x x_2  ⊢ (long) -/ linarith only [q, le]
end
end PartXL
section PartXA
open Finset Numerics
noncomputable section
lemma jcz_e : jcz = jc0 := by
  ext c b k e s; refine ite_eq_right_iff.2 fun h => ?_
  --> c b k e s : ℕ;  h : JZ c b k s = 0  ⊢ 0 = jc0 c b k e s
  simp only [JZ, sum_eq_zero_iff, ite_eq_left_iff, one_ne_zero, imp_false, not_not] at h; simp only [jc0, zsk]; refine (sum_eq_zero fun r p => sum_eq_zero fun d q => ?_).symm
  --> h : ∀ i ∈ range 20, ∀ i_1 ∈ range (alim c b), YS i (ya c i_1) s = 0 ∨ XA c k i i_1 b = 0;  r : ℕ
  --> p : r ∈ range 20;  d : ℕ;  q : d ∈ range (alim c b)
  --> ⊢ YS r (ya c d) s * (XA c k r d b * WR c k r * yN (ya c d) * Cq c d e) = 0
  rcases h r p d q with z | z <;> simp [z]
lemma XXm_v (c p q r s) : XXm c p q r s = ∑ k ∈ range (nK c), ∑ u ∈ range 20, Xd c p q k u * (WR c k u * Xd c r s k u) := by
  rw [sum_comm, XXm_e, XXm_f]; simp only [zsk]; refine scong fun u => ite_eq_right_iff.2 fun h => (sum_eq_zero fun k l => ?_).symm
  --> u : ℕ;  h : XN c p q u = 0 ∨ XN c r s u = 0;  k : ℕ;  l : k ∈ range (nK c)
  --> ⊢ Xd c p q k u * (WR c k u * Xd c r s k u) = 0
  simp only [XN, sum_eq_zero_iff, ite_eq_left_iff, one_ne_zero, imp_false, not_not] at h; /-> h : (∀ i ∈ range (nK c), Xd c p q i u = 0) ∨ ∀ i ∈ range (nK c), Xd c r s i u = 0 -/ rcases h with h | h <;> simp [h k l]
lemma jW_v (c j d t u) : jW c j d t u = rmw c 1 d (jA c j t + jA c j u) := by simp only [jW, jWm_e, jWm_f, add_comm (jA c j u) (jA c j t), ite_self]
lemma Pwa_e (e y : ℝ) (t n) : Pwa e y t n = e * y ^ t := …  -- left out, as it's proved elsewhere
lemma Pr_v [HF] (c n v k d e x y) : Pr c n v k d e x y = Pr0 c n v k d e x y := by
  have s : ∀ j (f : ℕ → ℝ), (∀ t, Kon c n v j t = 0 → f t = 0) → ∑ m ∈ range (KLn c n v j), f (KLi c n v j m) = ∑ t ∈ range (Kn c n), f t := fun j f z => by
    --> j : ℕ;  f : ℕ → ℝ;  z : ∀ (t : ℕ), Kon c n v j t = 0 → f t = 0
    --> ⊢ ∑ m ∈ range (KLn c n v j), f (KLi c n v j m) = ∑ t ∈ range (Kn c n), f t
    by_cases h : c < 3 ∧ n < 4 ∧ v < 7 ∧ j < 12; swap; /-> h : ¬(c < 3 ∧ n < 4 ∧ v < 7 ∧ j < 12) -/ simp only [KLn, KLi, if_neg h]
    --> h : c < 3 ∧ n < 4 ∧ v < 7 ∧ j < 12
    obtain ⟨a, b⟩ := fKL c h.1 n h.2.1 v h.2.2.1 j h.2.2.2; /-> a : ∀ m < KLn c n v j, KLi c n v j m < Kn c n;  b : ∀ t < Kn c n, Kon c n v j t = 0 ∨ (∑ m ∈ range (KLn c n v j), if KLi c n v j m = t then 1 else 0) = 1 -/ exact sparse f a fun t l => (b t l).imp (z t) (by exact_mod_cast ·)
  rw [Pr_e, Pr0, ← s (e + v - k) _ fun t h => if_pos h]; refine scong fun m => ?_
  --> m : ℕ
  --> ⊢ Pwa (PWm c n v k e y m 1) (√(HALF / (pxa c x + PWm c n v k e y m 0))) (d + v + (e + v - k) + 3) 9 = if Kon c n v (e + v - k) (KLi c n v (e + v - k) m) = 0 then 0 else KT c n (KLi c n v (e + v - k) m) 0 * Rad (d + v) (e + v) k (pxa c x + KT c n (KLi c n v (e + v - k) m) 1) (pxa c y + KT c n (KLi c n v (e + v - k) m) 2) (KT c n (KLi c n v (e + v - k) m) 3)
  simp only [Pwa_e, PWm_e, PWm_f, PW0, if_true, one_ne_zero, if_false, Rad, rm, HALF, add_sub_assoc, div_div]; split_ifs; /-> h✝ : Kon c n v (e + v - k) (KLi c n v (e + v - k) m) = 0  ⊢ 0 * √(1 / (2 * (pxa c x + (KT c n (KLi c n v (e + v - k) m) 1 - KT c n (KLi c n v (e + v - k) m) 3 * (KT c n (KLi c n v (e + v - k) m) 3 / …))))) ^ (d + v + (e + v - k) + 3) = 0 -/ exact zero_mul _
  --> h✝ : ¬Kon c n v (e + v - k) (KLi c n v (e + v - k) m) = 0  ⊢ (long)
  simp only [mul_assoc]
lemma Sc2n_e {c p q r s} (h : Sc2n c p q r s = 0) : Sc2 c p q r s = 0 := by
  obtain ⟨a, b, d, e, f⟩ := not_not.1 fun k => one_ne_zero (ite_eq_left_iff.1 h k); simp only [SZ] at a b d
  --> a : AZ 0 (ya c r) (ya c p) (ya c q) (ya c s) = 0;  b : AZ 0 (ya c s) (ya c p) (ya c q) (ya c r) = 0
  --> d : AZ 1 (ya c p) (ya c q) (ya c r) (ya c s) = 0
  --> e : ¬(r < am c ∨ p < am c) ∨ ¬(q < am c ∨ s < am c) ∨ XZ c (max r p) (min r p) (max q s) (min q s) = 0
  --> f : ¬(r < am c ∧ s < am c) ∨ Scc c p q r s = 0
  have x : XXt c r p q s = 0 := by
    simp only [XXt, zsk]; rcases e with e | e | e
    --> e : ¬(r < am c ∨ p < am c)
    --> ⊢ Xs c r p * (Xs c q s * XXm c (max r p) (min r p) (max q s) (min q s)) = 0
    · rw [Xs, if_neg e, zero_mul]
    --> e : ¬(q < am c ∨ s < am c)
    --> ⊢ Xs c r p * (Xs c q s * XXm c (max r p) (min r p) (max q s) (min q s)) = 0
    · rw [Xs.eq_1 c q s, if_neg e, zero_mul, mul_zero]
    --> e : XZ c (max r p) (min r p) (max q s) (min q s) = 0
    --> ⊢ Xs c r p * (Xs c q s * XXm c (max r p) (min r p) (max q s) (min q s)) = 0
    rw [XXm_e, XXm_f, sum_eq_zero fun u l => if_pos (not_not.1 fun k => one_ne_zero (ite_eq_left_iff.1 (sum_eq_zero_iff.1 e u l) k))]; /-> ⊢ Xs c r p * (Xs c q s * 0) = 0 -/ simp
  simp [Sc2, SM, a, b, d, x, show Scc c p q r s = 0 from f.elim (if_neg ·) id]
lemma Sr3_e : Sr3 = Sr2 := by
  ext c p q; refine scong fun r => scong fun s => ite_eq_right_iff.2 fun ⟨a, b, d, e⟩ => ?_; /-> c p q r s : ℕ;  x✝ : Sc2n c p q r s = 0 ∧ Sc2n c q p s r = 0 ∧ Sc2n c r s p q = 0 ∧ Sc2n c s r q p = 0;  a : Sc2n c p q r s = 0;  b : Sc2n c q p s r = 0;  d : Sc2n c r s p q = 0;  e : Sc2n c s r q p = 0  ⊢ 0 = |Sc2 c p q r s + Sc2 c q p s r + Sc2 c r s p q + Sc2 c s r q p| -/ simp [Sc2n_e a, Sc2n_e b, Sc2n_e d, Sc2n_e e]
end
end PartXA
section PartI
open MeasureTheory ComplexConjugate Finset Numerics
noncomputable section
def HC (f : Space → ℂ) (v : ℂ) : Prop := Integrable f ∧ ∫ x, f x = v
lemma HC.cmul {f a} (c : ℂ) (h : HC f a) : HC (fun x => c * f x) (c * a) := ⟨h.1.const_mul c, by rw [integral_const_mul, h.2]⟩
lemma HC.sum (n) {f : ℕ → Space → ℂ} {a : ℕ → ℂ} (h : ∀ i < n, HC (f i) (a i)) : HC (fun x => ∑ i ∈ range n, f i x) (∑ i ∈ range n, a i) :=
  have k := fun i m => (h i (mem_range.1 m)).1
  ⟨integrable_finset_sum _ k, (integral_finset_sum _ k).trans (rcong fun i m => (h i m).2)⟩
lemma HC.congr {f g a b} (h : HC f a) (e : ∀ x, f x = g x) (k : a = b) : HC g b := by rwa [← funext e, ← k]
def shl (s : ℕ) : GP := ⟨sA s, sZ s, (sa s * sX s + ja s * Xn (jC s) - 13 / 40 * sX s : ℝ), (sa s * sX s + ja s * Xn (jC s) + 13 / 40 * sX s : ℝ), 0, (sa s * sX s ^ 2 + ja s * Xn (jC s) ^ 2 : ℝ)⟩
def prim (s p q v : ℕ) : SW := pg (shl s) (sX s) p q v
def wgt (w : ℕ) (x : Space) : ℝ := ptn (wP w 0) x * (ptn (wP w 2) x * ptn (wP w 1) x)
def crs (s r : ℕ) : GP := ⟨pA s r, pZ s r, pB s r, pB s r + pD s r, 0, pE s r⟩
lemma rng_pow {R : Type} [CommRing R] {s r} {d : R} (h : sC s = sC r → d = 0) (x : R) (n) : (d + x) ^ n = ∑ i ∈ range (rng s r n), n.choose i * d ^ i * x ^ (n - i) := by
  unfold rng; split_ifs with e
  --> e : sC s = sC r  ⊢ (d + x) ^ n = ∑ x_1 ∈ range 1, ↑(n.choose x_1) * d ^ x_1 * x ^ (n - x_1)
  · simp [h e]
  --> e : ¬sC s = sC r  ⊢ (d + x) ^ n = ∑ x_1 ∈ range (n + 1), ↑(n.choose x_1) * d ^ x_1 * x ^ (n - x_1)
  · rw [add_pow]; /-> ⊢ ∑ m ∈ range (n + 1), d ^ m * x ^ (n - m) * ↑(n.choose m) = … -/ sr
lemma mon_int (s r P Q V) {A C : ℝ} (a : 0 < A) (c : 0 < C) (B E : ℝ) : HC (fun x => mon (sX s) P Q V x * GP.f ⟨A, C, B, B + pD s r, 0, E⟩ x)
    (DF V * ∑ k ∈ range (min P Q + 1), FC k * CH P k * CH Q k * ∑ i ∈ range (rng s r (P - k)), CH (P - k) i * pD s r ^ i *
      (Real.pi * (1 / A) * √(Real.pi / C) * Xt (1 / A) (pD s r) (sX s) B E (P - k - i + (Q - k)) / (A ^ (k + i) * C ^ (V / 2)) / 2 ^ (V / 2)) : ℝ) := by
  have h : GP.Pos ⟨A, C, B, B + pD s r, 0, E⟩ := ⟨a, c⟩
  refine ⟨by simpa only [h.ap] using (pg ⟨A, C, B, B + pD s r, 0, E⟩ (sX s) P Q V).int1, ?_⟩
  --> ⊢ ∫ (x : Space), … x = …
  rw [h.int]; simp only [zero_div, He_zero, HH, Xt, DF_e, FC_e, CH_e]; push_cast
  rw [show ((B : ℂ) + pD s r) / A - sX s = pD s r / A + (B / A - sX s) by ring, show (B : ℂ) * (B + pD s r) / A + 0 ^ 2 / (4 * C) = B * (1 / A) * (B + pD s r) by ring]
  simp only [rng_pow (s := s) (r := r) (d := (pD s r / A : ℂ)) (fun e => by simp [pD, sX, e]), mul_one_div]
  generalize (B / A - sX s : ℂ) = d; simp only [div_pow, mul_pow, one_pow]; generalize (2 : ℂ) ^ (V / 2) = t; /-> d t : ℂ  ⊢ (long) -/ sr
def Lam (w : ℕ) (F : ℕ → ℕ → ℕ → ℕ → ℕ → ℕ → ℝ) : ℝ := ∑ h ∈ range (gn (wP w 2)), ∑ g ∈ range (gl2 w h), gmu w h g * ∑ f ∈ range (gn (wP w 0)),
  ∑ i ∈ range 3, gc (wP w 0) f i * ∑ j ∈ range 3, gc (wP w 2) h j * ∑ k ∈ range 3, gc (wP w 1) g k * F h g f i j k
lemma Lam_mul (w c F) : c * Lam w F = Lam w fun h g f i j k => c * F h g f i j k := by unfold Lam; sr
lemma Lam_sum (w n) (F : ℕ → ℕ → ℕ → ℕ → ℕ → ℕ → ℕ → ℝ) : ∑ t ∈ range n, Lam w (F t) = Lam w fun h g f i j k => ∑ t ∈ range n, F t h g f i j k := by
  induction n with
  --> ⊢ ∑ t ∈ range 0, Lam w (F t) = Lam w fun h g f i j k => ∑ t ∈ range 0, F t h g f i j k
  | zero => simp [Lam]
  --> ih : ∑ t ∈ range n, Lam w (F t) = Lam w fun h g f i j k => ∑ t ∈ range n, F t h g f i j k
  --> ⊢ ∑ t ∈ range (n + 1), Lam w (F t) = Lam w fun h g f i j k => ∑ t ∈ range (n + 1), F t h g f i j k
  | succ n ih => simp only [sum_range_succ, ih]; /-> ⊢ (Lam w fun h g f i j k => ∑ t ∈ range n, F t h g f i j k) + Lam w (F n) = Lam w fun h g f i j k => ∑ t ∈ range n, F t h g f i j k + F n h g f i j k -/ simp only [Lam, mul_add, sum_add_distrib]
lemma wgt_eq (w x) : wgt w x = Lam w fun h g f i j k => gr (ga (wP w 0) f) (gz (wP w 0) f) (gX (wP w 0) f i) x * gr (ga (wP w 2) h) (gz (wP w 2) h) (gX (wP w 2) h j) x * gr (ga (wP w 1) g) (gz (wP w 1) g) (gX (wP w 1) g k) x := by
  have : ∀ a : ℕ → ℕ → ℝ, (∑ h ∈ range (gn (wP w 2)), a (wP w 2) h) * ∑ g ∈ range (gn (wP w 1)), a (wP w 1) g =
      ∑ h ∈ range (gn (wP w 2)), ∑ g ∈ range (gl2 w h), gmu w h g * (a (wP w 2) h * a (wP w 1) g) := fun a => by
    --> a : ℕ → ℕ → ℝ
    --> ⊢ (∑ h ∈ range (gn (wP w 2)), a (wP w 2) h) * ∑ g ∈ range (gn (wP w 1)), a (wP w 1) g = ∑ h ∈ range (gn (wP w 2)), ∑ g ∈ range (gl2 w h), ↑(gmu w h g) * (a (wP w 2) h * a (wP w 1) g)
    rw [sum_mul_sum]; by_cases e : wP w 1 = wP w 2; swap; /-> e : ¬wP w 1 = wP w 2  ⊢ ∑ i ∈ range (gn (wP w 2)), ∑ j ∈ range (gn (wP w 1)), a (wP w 2) i * a (wP w 1) j = … -/ simp [gl2, gmu, e]
    --> e : wP w 1 = wP w 2
    --> ⊢ ∑ i ∈ range (gn (wP w 2)), ∑ j ∈ range (gn (wP w 1)), a (wP w 2) i * a (wP w 1) j = …
    rw [e, sum_tri _ _ fun _ _ _ _ => mul_comm _ _]; refine rcong fun h _ => ?_
    --> h : ℕ;  x✝ : h < gn (wP w 2)
    --> ⊢ 2 * ∑ j ∈ range h, a (wP w 2) h * a (wP w 2) j + a (wP w 2) h * a (wP w 2) h = ∑ g ∈ range (gl2 w h), ↑(gmu w h g) * (a (wP w 2) h * a (wP w 2) g)
    rw [gl2, if_pos e, sum_range_succ, mul_sum]; /-> ⊢ ∑ i ∈ range h, 2 * (a (wP w 2) h * a (wP w 2) i) + a (wP w 2) h * a (wP w 2) h = ∑ x ∈ range h, ↑(gmu w h x) * (a (wP w 2) h * a (wP w 2) x) + ↑(gmu w h h) * (a (wP w 2) h * a (wP w 2) h) -/ exact congrArg₂ _ (rcong fun g l => by simp [gmu, e, l]) (by simp [gmu])
  rw [wgt, ptn.eq_1 (wP w 2), ptn.eq_1 (wP w 1), this fun p g => ∑ s ∈ range 3, gc p g s * gr (ga p g) (gz p g) (gX p g s) x, mul_sum, Lam]
  refine rcong fun _ _ => ?_; rw [mul_sum]; refine rcong fun _ _ => ?_; rw [ptn]; /-> x✝² : x✝³ < gn (wP w 2);  x✝ : x✝¹ < gl2 w x✝³  ⊢ (long) -/ sr
variable [HF] {s r w : ℕ}
lemma shl_pos (h : s < ns) : (shl s).Pos := by obtain ⟨a, b, c⟩ := fS s h; /-> a : 0 < sa s;  b : 0 < sz s;  c : 0 ≤ ja s -/ exact ⟨add_pos_of_pos_of_nonneg a c, add_pos_of_pos_of_nonneg b c⟩
lemma crs_pos (a : s < ns) (b : r < ns) : 0 < pA s r ∧ 0 < pZ s r := ⟨add_pos (shl_pos a).1 (shl_pos b).1, add_pos (shl_pos a).2 (shl_pos b).2⟩
lemma wgt_mu (h : w < 9) : Mu (wgt w) := (ptn_mu (fW w h 0 (by omega))).mul ((ptn_mu (fW w h 2 (by omega))).mul (ptn_mu (fW w h 1 (by omega))))
lemma prim_mul (a : s < ns) (b : r < ns) (p q v m n l x) : conj (prim s p q v x) * prim r m n l x = ∑ i ∈ range (rng s r m), bs (sC s) (sC r) m i *
    ∑ j ∈ range (rng s r n), bs (sC s) (sC r) n j * (mon (sX s) (q + (m - i)) (p + (n - j)) (v + l) x * (crs s r).f x) := by
  have e : (crs s r).f x = conj ((shl s).f x) * (shl r).f x := by
    simp only [GP.f, ← Complex.exp_conj, ← Complex.exp_add, shl, crs, map_add, map_sub, map_mul, map_pow, map_zero, Complex.conj_ofReal, cj_ww, cj_wb, pA, pZ, pB, pD, pE]
    congr 1; push_cast; ring
  have k := fun (z : ℂ) n => (congrArg (· ^ n) (show z - sX r = (sX s - sX r) + (z - sX s) by ring)).trans (rng_pow (s := s) (r := r) (fun e => by simp [sX, e]) _ n)
  --> k : ∀ (z : ℂ) (n : ℕ), (z - ↑(sX r)) ^ n = ∑ i ∈ range (rng s r n), ↑(n.choose i) * (↑(sX s) - ↑(sX r)) ^ i * (z - ↑(sX s)) ^ (n - i)
  simp only [prim, (shl_pos a).ap, (shl_pos b).ap, e, mon, map_mul, map_pow, map_sub, Complex.conj_ofReal, cj_ww, cj_wb]
  beta_reduce at k; rw [k (ww x), k (wb x)]; simp only [bs, CH_e, sX, pow_add]; push_cast; sr
lemma Mo_ok (hw : w < 9) (a : s < ns) (b : r < ns) (P Q V) : HC (fun x => wgt w x * (mon (sX s) P Q V x * (crs s r).f x)) (DF V * Mo w s r (V / 2) P Q : ℝ) := by
  have e : ∀ v n t, Rm w s r v n t = Lam w fun h g f i j k => Real.pi * (1 / (pA s r + cA w h g f)) * √(Real.pi / (pZ s r + cZ w h g f)) *
      Xt (1 / (pA s r + cA w h g f)) (pD s r) (sX s) (pB s r + gb (wP w 0) f i + gb (wP w 2) h j + gb (wP w 1) g k) (pE s r + gE (wP w 0) f i + gE (wP w 2) h j + gE (wP w 1) g k) t /
      ((pA s r + cA w h g f) ^ n * (pZ s r + cZ w h g f) ^ v) / 2 ^ v := fun v n t => by
    --> v n t : ℕ
    --> ⊢ Rm w s r v n t = Lam w fun h g f i j k => Real.pi * (1 / (pA s r + cA w h g f)) * √(Real.pi / (pZ s r + cZ w h g f)) * Xt (1 / (pA s r + cA w h g f)) (pD s r) (sX s) (pB s r + gb (wP w 0) f i + gb (wP w 2) h j + gb (wP w 1) g k) (pE s r + gE (wP w 0) f i + gE (wP w 2) h j + gE (wP w 1) g k) t / ((pA s r + cA w h g f) ^ n * (pZ s r + cZ w h g f) ^ v) / 2 ^ v
    simp only [Rm_v, Rm0, Xm_v, Xm0, Xv, Xu, zsk, Lam, div_eq_mul_inv]; sr
  simp only [Mo_e, Mo_f, e, Lam_mul, Lam_sum, wgt_eq]
  have L : ∀ (F : Space → ℕ → ℕ → ℕ → ℕ → ℕ → ℕ → ℝ) (G : Space → ℂ) (v : ℕ → ℕ → ℕ → ℕ → ℕ → ℕ → ℝ), (∀ h < gn (wP w 2), ∀ g < gl2 w h, ∀ f < gn (wP w 0), ∀ i j k, HC (fun x => F x h g f i j k * G x) (v h g f i j k)) →
      HC (fun x => Lam w (F x) * G x) (Lam w v) := fun F G v H => by
    --> F : Space → ℕ → ℕ → ℕ → ℕ → ℕ → ℕ → ℝ;  G : Space → ℂ;  v : ℕ → ℕ → ℕ → ℕ → ℕ → ℕ → ℝ
    --> H : ∀ h < gn (wP w 2), ∀ g < gl2 w h, ∀ f < gn (wP w 0), ∀ (i j k : ℕ), HC (fun x => ↑(F x h g f i j k) * G x) ↑(v h g f i j k)
    --> ⊢ HC (fun x => ↑(Lam w (F x)) * G x) ↑(Lam w v)
    simp only [Lam]; push_cast; simp only [sum_mul, mul_assoc]
    exact .sum _ fun h a => .sum _ fun g b => .cmul _ (.sum _ fun f c => .sum _ fun i _ => .cmul _ (.sum _ fun j _ => .cmul _ (.sum _ fun k _ => .cmul _ (H h a g b f c i j k))))
  refine L _ _ _ fun h hh g hg f hf i j k => ?_
  --> h : ℕ;  hh : h < gn (wP w 2);  g : ℕ;  hg : g < gl2 w h;  f : ℕ;  hf : f < gn (wP w 0);  i j k : ℕ
  --> ⊢ (long)
  have p0 := fG _ (fW w hw 0 (by omega)) f hf; have p2 := fG _ (fW w hw 2 (by omega)) h hh; have p := crs_pos a b
  --> p0 : 0 ≤ ga (wP w 0) f ∧ 0 ≤ gz (wP w 0) f;  p2 : 0 ≤ ga (wP w 2) h ∧ 0 ≤ gz (wP w 2) h
  --> p : 0 < pA s r ∧ 0 < pZ s r  ⊢ (long)
  have p1 := fG _ (fW w hw 1 (by omega)) g (by unfold gl2 at hg; split_ifs at hg with e; rw [e]; /-> e : wP w 1 = wP w 2;  hg : g < h + 1  ⊢ g < gn (wP w 2) -/ all_goals omega)
  --> p1 : 0 ≤ ga (wP w 1) g ∧ 0 ≤ gz (wP w 1) g  ⊢ (long)
  refine (mon_int s r P Q V (by unfold cA; linarith) (by unfold cZ; linarith) _ _).congr (fun x => ?_) rfl
  --> x : Space  ⊢ (long)
  rw [mul_left_comm]; refine congrArg _ ?_
  simp only [Complex.ofReal_mul, gr_eq, GP.f, ← Complex.exp_add, crs, cA, cZ, gb, gE]; refine congrArg _ ?_; push_cast; ring
lemma I1_ok (hw : w < 9) (a : s < ns) (b : r < ns) (p q v m n l) : inner ℂ (prim s p q v) (mu (wgt w) (prim r m n l)) = I1 w s p q v r m n l := by
  have k : ∀ {s r}, s < ns → r < ns → ∀ p q v m n l, inner ℂ (prim s p q v) (mu (wgt w) (prim r m n l)) = I0 w s p q v r m n l := fun {s r} a b p q v m n l => by
    --> a✝ : s✝ < ns;  b✝ : r✝ < ns
    --> ⊢ inner ℂ (prim s p q v) (mu (wgt w) (prim r m n l)) = ↑(I0 w s p q v r m n l)
    rw [SW.inner_def]
    --> ⊢ ∫ (x : Space), (starRingEnd ℂ) (↑(prim s p q v) x) * ↑(mu (wgt w) (prim r m n l)) x = ↑(I0 w s p q v r m n l)
    refine ((HC.sum (rng s r m) fun i _ => (HC.sum (rng s r n) fun j _ => (Mo_ok hw a b (q + (m - i)) (p + (n - j)) (v + l)).cmul (bs (sC s) (sC r) n j)).cmul (bs (sC s) (sC r) m i)).congr (fun x => ?_) ?_).2
    --> x : Space
    --> ⊢ ∑ i ∈ range (rng s r m), ↑(bs (sC s) (sC r) m i) * ∑ i_1 ∈ range (rng s r n), ↑(bs (sC s) (sC r) n i_1) * (↑(wgt w x) * (mon (↑(sX s)) (q + (m - i)) (p + (n - i_1)) (v + l) x * (crs s r).f x)) = …
    · rw [(wgt_mu hw).ap, mul_left_comm, prim_mul a b]; /-> ⊢ … = ↑(wgt w x) * ∑ i ∈ range (rng s r m), ↑(bs (sC s) (sC r) m i) * ∑ j ∈ range (rng s r n), ↑(bs (sC s) (sC r) n j) * (mon (↑(sX s)) (q + (m - i)) (p + (n - j)) (v + l) x * (crs s r).f x) -/ sr
    --> ⊢ ∑ i ∈ range (rng s r m), ↑(bs (sC s) (sC r) m i) * ∑ i_1 ∈ range (rng s r n), ↑(bs (sC s) (sC r) n i_1) * ↑(DF (v + l) * Mo w s r ((v + l) / 2) (q + (m - i)) (p + (n - i_1))) = ↑(I0 w s p q v r m n l)
    · rw [I0]; push_cast; /-> ⊢ ∑ x ∈ range (rng s r m), ↑(bs (sC s) (sC r) m x) * ∑ x_1 ∈ range (rng s r n), ↑(bs (sC s) (sC r) n x_1) * (↑(DF (v + l)) * ↑(Mo w s r ((v + l) / 2) (q + (m - x)) (p + (n - x_1)))) = ↑(DF (v + l)) * ∑ x ∈ range (rng s r m), ↑(bs (sC s) (sC r) m x) * ∑ x_1 ∈ range (rng s r n), ↑(bs (sC s) (sC r) n x_1) * ↑(Mo w s r ((v + l) / 2) (q + (m - x)) (p + (n - x_1))) -/ sr
  unfold I1; split_ifs; /-> h✝ : s ≤ r  ⊢ inner ℂ (prim s p q v) (mu (wgt w) (prim r m n l)) = ↑(I0 w s p q v r m n l) -/ exact k a b ..
  --> h✝ : ¬s ≤ r  ⊢ inner ℂ (prim s p q v) (mu (wgt w) (prim r m n l)) = ↑(I0 w r m n l s p q v)
  rw [← (wgt_mu hw).adj, ← inner_conj_symm, k b a, Complex.conj_ofReal]
lemma To_prim (a : s < ns) (j : ja s = 0) (p q v) : To (prim s p q v) = ∑ t ∈ range 5, (Tc s p q v t : ℂ) • prim s (Tp p t) (Tp q t) (Tv v t) := by
  have e : shl s = lond (sa s) (sz s) (sX s) := by simp [shl, lond, sA, sZ, j]
  simp only [prim, e, ← SW.rsmul]; rw [To_pg (e ▸ shl_pos a)]
  simp only [sum_range_succ, sum_range_zero, zero_add, Tc, Tp, Tv, Nat.reduceEqDiff, if_true, if_false]
end
end PartI
section PartW
open MeasureTheory ComplexConjugate Finset Numerics
noncomputable section
lemma Nnode_e (c n y a z l x h) : Nnode c n y a z l x h = fnode c n y a z l x h := by
  have : ∀ l h, Ncell c n y a z l h (Nff n y a z x) = fcell c n y a z l h x := fun l h => by simp only [fcell, lt_min_iff]; /-> ⊢ Ncell c n y a z l h (Nff n y a z x) = if c < 0 then ff n y a z x + ferr n y a z l h else if ferr n y a z l h < ff n y a z l ∧ ferr n y a z l h < ff n y a z h then ff n y a z x - ferr n y a z l h else 0 -/ rfl
  simp only [Nnode, this]; /-> ⊢ (if |x| < 1050 then Npick c (fcell c n y a z l x x) (fcell c n y a z x h x) else Npick c (Npick c (fcell c n y a z l x x) (fcell c n y a z x h x)) (if a = 0 then if n = 0 then 1 else Npick c (fcell c n y a z l x x) (fcell c n y a z x h x) else if c < 0 then 2 ^ n * ↑(Nat.factorial 20) / (a ^ 20 * 1000 ^ (40 - n)) else 0)) = fnode c n y a z l x h -/ rfl
def rpt (p c : ℕ) (x : Space) : ℝ := ∑ g ∈ range (gR p), gc p g c * gq c (ga p g) x
def Jf (w : ℕ) (x : Space) : ℝ := ∑ t ∈ range 4, wJ w t * gr (wa w t) (wa w t) (wY w t) x
def wfn (w : ℕ) (x : Space) : ℝ := ∑ t ∈ range 4, ∑ u ∈ range 4, wJ w t * wJ w u * (gr (wa w t) (wa w t) (wY w t) x * gr (wa w u) (wa w u) (wY w u) x) *
  (13 / 20 - 3 * wa w u + 2 * wa w u ^ 2 * ((x 0 - wY w u) ^ 2 + x 1 ^ 2 + x 2 ^ 2) + gr (wB w) (wG w) (wX w) x ^ 2 * (w0 w - w1 w * ((x 0 - wX w) ^ 2 + x 1 ^ 2) - w2 w * x 2 ^ 2))
def mgf (x : Space) : ℝ := TAU * ∑ w ∈ range (nw * 3 + 1), wfn w x + ptn 1 x + ∑ c ∈ range 3, -(1 + sL c) * ptn (3 + c) x
lemma rad_ex (c x) : ∃ r : ℝ, 0 ≤ r ∧ ‖x - RC c‖ = r ∧ qq c x = r ^ 2 ∧ ∀ a, Real.exp (-a * r ^ 2) = gq c a x :=
  ⟨_, norm_nonneg _, rfl, (RC_sq x c).symm, fun a => by rw [RC_sq]; /-> ⊢ Real.exp (-a * ((x.ofLp 0 - XC c) ^ 2 + x.ofLp 1 ^ 2 + x.ofLp 2 ^ 2)) = gq c a x -/ rfl⟩
lemma win_split (f : ℕ → ℝ) : ∑ w ∈ range (nw * 3 + 1), f w = ∑ c ∈ range 3, ∑ j ∈ range nw, f (j * 3 + c + 1) + f 0 := by
  rw [sum_range_succ', sum_comm]; /-> ⊢ ∑ k ∈ range (nw * 3), f (k + 1) + f 0 = ∑ y ∈ range nw, ∑ x ∈ range 3, f (y * 3 + x + 1) + f 0 -/ exact congrArg (· + f 0) (dm_eq fun k => by rw [Nat.div_add_mod'])
def Lf (l : ℕ) (x : Space) : ℝ := ∑ u ∈ range (Ln l), Lc l u * ((x 0 - LY l u) ^ Ld l 1 * x 1 ^ Ld l 2 * x 2 ^ Ld l 3 *
  Real.exp (2 * Lb l u * x 0 - La l u * (x 0 ^ 2 + x 1 ^ 2) - Lz l u * x 2 ^ 2 - Le l u))
lemma Lf_lo {l} (h : l < 9) (x) : Lf l x = ∑ u ∈ range (4 * 4), Lc l u * ((x 0 - LY l u) ^ Ld l 1 * x 1 ^ Ld l 2 * x 2 ^ Ld l 3 *
    (gr (wa 0 (u / 4)) (wa 0 (u / 4)) (wY 0 (u / 4)) x * gr (wa 0 (u % 4)) (wa 0 (u % 4)) (wY 0 (u % 4)) x * if l / 4 = 1 then gr (wB 0) (wG 0) (wX 0) x ^ 2 else 1)) := by
  simp only [Lf, Ln, La, Lb, Lz, Le, h, if_true, Lw]; refine scong fun u => congrArg _ (congrArg _ ?_)
  --> u : ℕ  ⊢ (long)
  split_ifs <;> simp only [gr, sq, mul_one, ← Real.exp_add] <;> refine congrArg _ ?_ <;> ring
lemma Lf_hi (p x) : Lf (p + 9) x = ptn p x - ∑ g ∈ range (if p = 1 then gR 1 else 0), ∑ s ∈ range 3, gc p g s * gr (ga p g) (gz p g) (gX p g s) x ∨ gn 1 < gR 1 := by
  refine or_iff_not_imp_right.2 fun h => ?_
  --> h : ¬gn 1 < gR 1
  --> ⊢ Lf (p + 9) x = ptn p x - ∑ g ∈ range (if p = 1 then gR 1 else 0), ∑ s ∈ range 3, gc p g s * gr (ga p g) (gz p g) (gX p g s) x
  have a : ¬ p + 9 < 9 := by omega
  have b : ¬ p + 9 < 8 := by omega
  simp only [Lf, Ln, La, Lb, Lz, Le, Lc, Ld, Lg, a, b, false_and, if_false, Nat.add_sub_cancel, show p + 9 = 10 ↔ p = 1 by omega, pow_zero, one_mul]
  --> ⊢ ∑ x_1 ∈ range ((gn p - if p = 1 then gR 1 else 0) * 3), gc p ((if p = 1 then gR 1 else 0) + x_1 / 3) (x_1 % 3) * Real.exp (2 * gb p ((if p = 1 then gR 1 else 0) + x_1 / 3) (x_1 % 3) * x.ofLp 0 - ga p ((if p = 1 then gR 1 else 0) + x_1 / 3) * (x.ofLp 0 ^ 2 + x.ofLp 1 ^ 2) - gz p ((if p = 1 then gR 1 else 0) + x_1 / 3) * x.ofLp 2 ^ 2 - gE p ((if p = 1 then gR 1 else 0) + x_1 / 3) (x_1 % 3)) = …
  generalize e : (if p = 1 then gR 1 else 0) = n
  --> n : ℕ;  e : (if p = 1 then gR 1 else 0) = n
  --> ⊢ ∑ x_1 ∈ range ((gn p - n) * 3), gc p (n + x_1 / 3) (x_1 % 3) * Real.exp (2 * gb p (n + x_1 / 3) (x_1 % 3) * x.ofLp 0 - ga p (n + x_1 / 3) * (x.ofLp 0 ^ 2 + x.ofLp 1 ^ 2) - gz p (n + x_1 / 3) * x.ofLp 2 ^ 2 - gE p (n + x_1 / 3) (x_1 % 3)) = ptn p x - ∑ g ∈ range n, …
  obtain ⟨m, k⟩ := Nat.exists_eq_add_of_le (show n ≤ gn p by split_ifs at e with d; subst d; /-> e : gR 1 = n;  a : ¬1 + 9 < 9;  b : ¬1 + 9 < 8  ⊢ n ≤ gn 1 -/ all_goals omega)
  --> m : ℕ;  k : gn p = n + m
  rw [ptn, k, sum_range_add, add_sub_cancel_left, Nat.add_sub_cancel_left]
  --> ⊢ ∑ x_1 ∈ range (m * 3), … = ∑ x_1 ∈ range m, ∑ s ∈ range 3, gc p (n + x_1) s * gr (ga p (n + x_1)) (gz p (n + x_1)) (gX p (n + x_1) s) x
  exact dm_eq fun u => congrArg _ (congrArg _ (by simp only [gb, gE]; /-> u : ℕ  ⊢ 2 * (ga p (n + u / 3) * gX p (n + u / 3) (u % 3)) * x.ofLp 0 - ga p (n + u / 3) * (x.ofLp 0 ^ 2 + x.ofLp 1 ^ 2) - gz p (n + u / 3) * x.ofLp 2 ^ 2 - ga p (n + u / 3) * gX p (n + u / 3) (u % 3) ^ 2 = -(ga p (n + u / 3) * ((x.ofLp 0 - gX p (n + u / 3) (u % 3)) ^ 2 + x.ofLp 1 ^ 2) + gz p (n + u / 3) * x.ofLp 2 ^ 2) -/ ring))
variable [HF] {c : ℕ}
structure L1 (q : ℕ) (r θ : ℝ) (i : ℕ) : Prop where
  lt : q < 17
  pos : 0 ≤ r
  l : Loc (Grid q) (grN q) r θ i
lemma l1_ex (q) (h : q < 17) {r : ℝ} (p : 0 ≤ r) : ∃ θ i, L1 q r θ i := by
  obtain ⟨a, b, c, d⟩ := fGrid q h
  --> a : 0 < grN q;  b : Grid q 0 = 0;  c : Grid q (grN q) = 1100
  --> d : ∀ i < grN q, Grid q i ≤ Grid q (i + 1)
  obtain ⟨θ, i, L⟩ := loc_ex (Grid q) a d r (.inl (by linarith)) (by linarith); /-> θ : ℝ;  i : ℕ;  L : Loc (Grid q) (grN q) r θ i -/ exact ⟨θ, i, h, p, L⟩
namespace L1
variable {q i : ℕ} {r θ : ℝ} (L : L1 q r θ i)
include L
lemma t (c : ℝ) (n) {a : ℝ} (p : 0 ≤ a) (h : r ≤ 1100 ∨ n ≤ 40 ∧ (a = 0 → n = 0)) : ip θ i (fun j => T1 q j c n a) ≤ c * (r ^ n * Real.exp (-a * r ^ 2)) := by
  obtain ⟨-, b, d, -⟩ := fGrid q L.lt
  --> b : Grid q 0 = 0;  d : Grid q (grN q) = 1100
  have := (L.l.sg c n 0 a 0 p (by rw [sub_zero]; exact pow_nonneg L.pos n) (by simpa [b, d, L.pos] using h)).le
  --> this : c * ip θ i (fnd (Grid q) c n 0 a 0) ≤ c * ff n 0 a 0 r
  simp only [ff, sub_zero] at this; refine le_of_eq_of_le ?_ this
  --> this : c * ip θ i (fnd (Grid q) c n 0 a 0) ≤ c * (r ^ n * Real.exp (-a * r ^ 2))
  --> ⊢ (ip θ i fun j => T1 q j c n a) = c * ip θ i (fnd (Grid q) c n 0 a 0)
  simp only [ip, T1, zsk, Nnode_e, fnd]; /-> ⊢ θ * (c * fnode c n 0 a 0 (Grid q (i - 1)) (Grid q i) (Grid q (i + 1))) + (1 - θ) * (c * fnode c n 0 a 0 (Grid q (i + 1 - 1)) (Grid q (i + 1)) (Grid q (i + 1 + 1))) = c * (θ * fnode c n 0 a 0 (Grid q (i - 1)) (Grid q i) (Grid q (i + 1)) + (1 - θ) * fnode c n 0 a 0 (Grid q (i + 1 - 1)) (Grid q (i + 1)) (Grid q (i + 1 + 1))) -/ ring
lemma t0 {c a : ℝ} (p : 0 ≤ a) : ip θ i (fun j => T1 q j c 0 a) ≤ c * Real.exp (-a * r ^ 2) := by simpa using L.t c 0 p (by simp)
lemma tn {c a : ℝ} {n} (p : 0 < a) (h : n ≤ 40 := by omega) : ip θ i (fun j => T1 q j c n a) ≤ c * (r ^ n * Real.exp (-a * r ^ 2)) := L.t c n p.le (.inr ⟨h, fun e => (p.ne' e).elim⟩)
lemma rp {p} (h : p < 9) {s : ℝ} {c} : ip θ i (fun j => ∑ g ∈ range (gR p), T1 q j (s * gc p g c) 0 (ga p g)) ≤ s * ∑ g ∈ range (gR p), gc p g c * Real.exp (-ga p g * r ^ 2) :=
  (ip_sum fun g k => L.t0 (fG p h g (by have := fIso.1; unfold gR at k; split_ifs at k with e; subst e; all_goals omega)).1).trans_eq (by sr)
lemma pol {a b c : ℝ} (p : b ≤ 0) (h : -b < 2200 * c) : ip θ i (fun j => Pol q j a b c) ≤ a + b * r + c * r ^ 2 := by
  rcases le_total r 1100 with k | k
  --> k : r ≤ 1100
  · exact (L.l.mono fun _ _ => min_le_left _ _).trans ((ip_add (ip_add (L.t a 0 le_rfl (.inl k)) (L.t b 1 le_rfl (.inl k))) (L.t c 2 le_rfl (.inl k))).trans_eq (by simp))
  --> k : 1100 ≤ r
  · refine (L.l.mono fun _ _ => min_le_right _ _).trans ?_
    --> ⊢ (ip θ i fun j => a + b * 1100 + c * 1210000) ≤ a + b * r + c * r ^ 2
    simp only [ip]; /-> ⊢ θ * (a + b * 1100 + c * 1210000) + (1 - θ) * (a + b * 1100 + c * 1210000) ≤ a + b * r + c * r ^ 2 -/ nlinarith [mul_nonneg (sub_nonneg.2 k) (sub_nonneg.2 h.le), mul_nonneg (show 0 ≤ c by linarith) (sq_nonneg (r - 1100))]
end L1
lemma aS_pos (hc : c < 3) {k} (h : k < nK c) : 0 < aS k := (fK k (h.trans_le (fC c hc).1)).1
lemma ckV (hc : c < 3) (x : Space) (h : x - RC c ≠ 0) : ∑ g ∈ range (gR 1), vn g c * gq c (ga 1 g) x + chem / 3 - ucl c x ≤ 1 / 1000000 / ‖x - RC c‖ ^ 2 - ZC c / ‖x - RC c‖ := by
  have p := norm_pos_iff.2 h
  --> p : 0 < ‖x - RC c‖
  obtain ⟨r, r0, e1, e2, e3⟩ := rad_ex c x; obtain ⟨θ, i, L⟩ := l1_ex c (by omega) r0; rw [e1] at p ⊢
  --> r : ℝ;  p : 0 < r;  r0 : 0 ≤ r;  e1 : ‖x - RC c‖ = r;  e2 : qq c x = r ^ 2
  --> e3 : ∀ (a : ℝ), Real.exp (-a * r ^ 2) = gq c a x;  θ : ℝ;  i : ℕ;  L : L1 c r θ i
  --> ⊢ ∑ g ∈ range (gR 1), vn g c * gq c (ga 1 g) x + chem / 3 - ucl c x ≤ 1 / 1000000 / r ^ 2 - ZC c / r
  have := (L.l.ge (fV c hc).2).trans (ip_add (ip_add (L.pol (by unfold Zn; split_ifs <;> norm_num) (by rw [neg_neg]; exact (fV c hc).1)) (ip_sum fun g k => L.tn (fIso.2.2.1 g k)))
    (ip_sum fun k h => ip_add (ip_add (L.tn (aS_pos hc h)) (L.tn (aS_pos hc h))) (ip_sum fun n _ => L.tn (mul_pos two_pos (aS_pos hc h)))))
  rw [← sub_nonneg]; refine nonneg_of_mul_nonneg_right (this.trans_eq ?_) (pow_pos p 2)
  trans 1 / 1000000 + -Zn c * r + (-chem / 3 - vn 0 c) * r ^ 2 + -r ^ 2 * ∑ g ∈ range nV, vn (g + 1) c * gq c (ga 1 (g + 1)) x + r ^ 2 * ucl c x
  · refine congrArg₂ _ (congrArg _ (by simp only [e3]; sr)) ?_
    --> ⊢ ∑ t ∈ range (nK c), (ck c t * tk c t * tc c t 0 * (r ^ 2 * Real.exp (-aS t * r ^ 2)) + ck c t * tk c t * tc c t 1 * 2 * aS t ^ 2 * (r ^ 4 * Real.exp (-aS t * r ^ 2)) + ∑ t_1 ∈ range 4, -ck c t * tk c t / 2 * (2 * aS t) ^ t_1 / ↑t_1.factorial * (r ^ (2 * t_1 + 2) * Real.exp (-(2 * aS t) * r ^ 2))) = r ^ 2 * ucl c x
    rw [ucl, mul_sum]; refine scong fun k => ?_
    --> k : ℕ
    --> ⊢ ck c k * tk c k * tc c k 0 * (r ^ 2 * Real.exp (-aS k * r ^ 2)) + ck c k * tk c k * tc c k 1 * 2 * aS k ^ 2 * (r ^ 4 * Real.exp (-aS k * r ^ 2)) + ∑ t ∈ range 4, -ck c k * tk c k / 2 * (2 * aS k) ^ t / ↑t.factorial * (r ^ (2 * t + 2) * Real.exp (-(2 * aS k) * r ^ 2)) = r ^ 2 * (ck c k * tk c k * ((tc c k 0 + tc c k 1 * 2 * aS k ^ 2 * qq c x) * gq c (aS k) x - tay (2 * aS k * qq c x) / 2))
    simp only [sum_range_succ, sum_range_zero, tay, gq, e2, Nat.factorial, neg_mul]; push_cast; ring
  --> ⊢ 1 / 1000000 + -Zn c * r + (-chem / 3 - vn 0 c) * r ^ 2 + -r ^ 2 * ∑ g ∈ range nV, vn (g + 1) c * gq c (ga 1 (g + 1)) x + r ^ 2 * ucl c x = r ^ 2 * (1 / 1000000 / r ^ 2 - ZC c / r - (… - ucl c x))
  · rw [show gR 1 = nV + 1 from rfl, sum_range_succ', fIso.2.1, gq_zero, Zn_e]; generalize ∑ g ∈ range nV, vn (g + 1) c * gq c (ga 1 (g + 1)) x = s; field_simp; /-> s : ℝ  ⊢ (1 + -(1000000 * ZC c * r)) * 3 + 1000000 * r ^ 2 * (-chem - 3 * vn 0 c) + -(1000000 * r ^ 2 * 3 * s) + 1000000 * r ^ 2 * 3 * ucl c x = 3 * (1 - 1000000 * ZC c * r) - 1000000 * r ^ 2 * (3 * (s + vn 0 c) + chem - 3 * ucl c x) -/ ring
lemma iso_gr {p g} (h : p < 9) (k : p ≠ 2) (l : g < gR p) (hc : c < 3) : gr (ga p g) (gz p g) (gX p g c) = gq c (ga p g) := by
  obtain ⟨a, b⟩ := (fIso.2.2.2.2.1 p h).resolve_left k g l
  --> a : gz p g = ga p g;  b : ∀ s < 3, gd p g s = 0
  rw [a, gX, b c hc, add_zero, Xn_e, gr_gq]
lemma iso_sum {p} (h : p < 9) (k : p ≠ 2) (x) : ∑ g ∈ range (gR p), ∑ s ∈ range 3, gc p g s * gr (ga p g) (gz p g) (gX p g s) x = ∑ c ∈ range 3, rpt p c x :=
  sum_comm.trans (rcong fun c hc => rcong fun g l => by rw [iso_gr h k l hc])
lemma gR_e {p} (h : p ≠ 1) : gR p = gn p := if_neg h
lemma ptn_rp {p} (h : p < 9) (k : 2 < p) (x) : ptn p x = ∑ c ∈ range 3, rpt p c x := by rw [← iso_sum h k.ne', gR_e (by omega)]; /-> ⊢ ptn p x = ∑ g ∈ range (gn p), ∑ s ∈ range 3, gc p g s * gr (ga p g) (gz p g) (gX p g s) x -/ rfl
lemma ptn_lam (hc : c < 3) (x) : ptn (3 + c) x = rpt (3 + c) c x := by
  rw [ptn_rp (by omega) (by omega)]; refine sum_eq_single_of_mem c (mem_range.2 hc) fun s a b => ?_
  --> s : ℕ;  a : s ∈ range 3;  b : s ≠ c  ⊢ rpt (3 + c) s x = 0
  rw [rpt, gR_e (by omega)]; /-> ⊢ ∑ g ∈ range (gn (3 + c)), gc (3 + c) g s * gq s (ga (3 + c) g) x = 0 -/ exact sum_eq_zero fun g l => by rw [(fIso.2.2.2.2.2 c hc g (mem_range.1 l) s (mem_range.1 a)).resolve_left b, zero_mul]
lemma ckLam (hc : c < 3) (x) : 1 ≤ omg c x * (ptn (3 + c) x - 1 / 1000000000) := by
  obtain ⟨r, r0, e1, e2, e3⟩ := rad_ex c x; obtain ⟨θ, i, L⟩ := l1_ex (3 + c) (by omega) r0
  --> r : ℝ;  r0 : 0 ≤ r;  e1 : ‖x - RC c‖ = r;  e2 : qq c x = r ^ 2
  --> e3 : ∀ (a : ℝ), Real.exp (-a * r ^ 2) = gq c a x;  θ : ℝ;  i : ℕ;  L : L1 (3 + c) r θ i
  have := (L.l.ge (fLam c hc)).trans (ip_add (ip_sum fun w _ => ip_add (ip_sum fun g k => L.t0 (add_nonneg (by positivity) (fG _ (by omega) g k).1)) (L.t0 (by positivity))) (L.t0 (by norm_num)))
  --> this : 0 ≤ ∑ t ∈ range 5, (∑ t_1 ∈ range (gn (3 + c)), oc c t * gc (3 + c) t_1 c * Real.exp (-(↑(4 - t) * (9 / 100) + ga (3 + c) t_1) * r ^ 2) + -oc c t / 1000000000 * Real.exp (-(↑(4 - t) * (9 / 100)) * r ^ 2)) + -1 * Real.exp (-(36 / 100) * r ^ 2)
  simp only [e3, neg_one_mul, le_add_neg_iff_add_le, zero_add] at this
  --> this : gq c (36 / 100) x ≤ ∑ x_1 ∈ range 5, (∑ x_2 ∈ range (gn (3 + c)), oc c x_1 * gc (3 + c) x_2 c * gq c (↑(4 - x_1) * (9 / 100) + ga (3 + c) x_2) x + -oc c x_1 / 1000000000 * gq c (↑(4 - x_1) * (9 / 100)) x)
  refine le_of_mul_le_mul_left ?_ (show 0 < gq c (36 / 100) x from Real.exp_pos _)
  --> ⊢ gq c (36 / 100) x * 1 ≤ gq c (36 / 100) x * (omg c x * (ptn (3 + c) x - 1 / 1000000000))
  rw [mul_one, omg, sum_mul, mul_sum]; refine this.trans_eq (rcong fun w h => ?_)
  --> w : ℕ;  h : w < 5
  --> ⊢ ∑ x_1 ∈ range (gn (3 + c)), oc c w * gc (3 + c) x_1 c * gq c (↑(4 - w) * (9 / 100) + ga (3 + c) x_1) x + -oc c w / 1000000000 * gq c (↑(4 - w) * (9 / 100)) x = gq c (36 / 100) x * (oc c w * gq c (-(↑w * (9 / 100))) x * (ptn (3 + c) x - 1 / 1000000000))
  rw [show ((4 - w : ℕ) : ℝ) * (9 / 100) = 36 / 100 + -(w * (9 / 100)) by rw [Nat.cast_sub (by omega)]; push_cast; ring, ptn_lam hc, rpt, gR_e (by omega), sub_eq_add_neg, mul_add, mul_add]
  --> ⊢ ∑ x_1 ∈ range (gn (3 + c)), oc c w * gc (3 + c) x_1 c * gq c (36 / 100 + -(↑w * (9 / 100)) + ga (3 + c) x_1) x + -oc c w / 1000000000 * gq c (36 / 100 + -(↑w * (9 / 100))) x = gq c (36 / 100) x * (oc c w * gq c (-(↑w * (9 / 100))) x * ∑ g ∈ range (gn (3 + c)), gc (3 + c) g c * gq c (ga (3 + c) g) x) + gq c (36 / 100) x * (oc c w * gq c (-(↑w * (9 / 100))) x * -(1 / 1000000000))
  simp only [gq_add]; /-> ⊢ ∑ x_1 ∈ range (gn (3 + c)), oc c w * gc (3 + c) x_1 c * (gq c (36 / 100) x * gq c (-(↑w * (9 / 100))) x * gq c (ga (3 + c) x_1) x) + -oc c w / 1000000000 * (gq c (36 / 100) x * gq c (-(↑w * (9 / 100))) x) = … -/ refine congrArg₂ _ ?_ ?_ <;> sr
lemma rad_gr (hc : c < 3) {j t} (h : j < nw) (k : t < 4) : wY (j * 3 + c + 1) t = XC c ∧ 0 < wa (j * 3 + c + 1) t := by
  obtain ⟨a, b⟩ := (fRad c hc j h).2.2.2 t k; /-> a : jC (wS (j * 3 + c + 1) t) = c;  b : 0 < wa (j * 3 + c + 1) t -/ exact ⟨by rw [wY, a]; rfl, b⟩
lemma ckMg (hc : c < 3) (x) : rpt 7 c x ≤ TAU * ∑ j ∈ range nw, wfn (j * 3 + c + 1) x + rpt 1 c x + -(1 + sL c) * ptn (3 + c) x := by
  obtain ⟨r, r0, e1, e2, e3⟩ := rad_ex c x; obtain ⟨θ, i, L⟩ := l1_ex (6 + c) (by omega) r0
  --> r : ℝ;  r0 : 0 ≤ r;  e1 : ‖x - RC c‖ = r;  e2 : qq c x = r ^ 2
  --> e3 : ∀ (a : ℝ), Real.exp (-a * r ^ 2) = gq c a x;  θ : ℝ;  i : ℕ;  L : L1 (6 + c) r θ i
  have := fun a => (L.l.ge (fMg c hc)).trans (ip_add (ip_add (ip_add (a := TAU * ∑ j ∈ range nw, wfn (j * 3 + c + 1) x) a (L.rp (by omega))) (L.rp (by omega))) (L.rp (by omega)))
  simp only [e3] at this; rw [ptn_lam hc]; unfold rpt
  --> ⊢ ∑ g ∈ range (gR 7), gc 7 g c * gq c (ga 7 g) x ≤ … + ∑ g ∈ range (gR 1), gc 1 g c * gq c (ga 1 g) x + -(1 + sL c) * ∑ g ∈ range (gR (3 + c)), gc (3 + c) g c * gq c (ga (3 + c) g) x
  refine le_of_sub_nonneg ((this ?_).trans_eq (by ring)); clear this
  --> ⊢ (ip θ i fun j => ∑ j_1 ∈ range nw, ∑ t ∈ range 4, ∑ u ∈ range 4, WinT (6 + c) j (j_1 * 3 + c + 1) (TAU * wJ (j_1 * 3 + c + 1) t * wJ (j_1 * 3 + c + 1) u) (wa (j_1 * 3 + c + 1) t) (wa (j_1 * 3 + c + 1) u)) ≤ …
  rw [mul_sum]; refine ip_sum fun j h => ?_
  --> j : ℕ;  h : j < nw
  --> ⊢ (ip θ i fun j_1 => ∑ t ∈ range 4, ∑ u ∈ range 4, WinT (6 + c) j_1 (j * 3 + c + 1) (TAU * wJ (j * 3 + c + 1) t * wJ (j * 3 + c + 1) u) (wa (j * 3 + c + 1) t) (wa (j * 3 + c + 1) u)) ≤ TAU * wfn (j * 3 + c + 1) x
  have g := fun t => rad_gr (t := t) hc h; obtain ⟨a, b, d, -⟩ := fRad c hc j h; have B := (fWin (j * 3 + c + 1) (by omega)).2.1
  --> g : ∀ t < 4, wY (j * 3 + c + 1) t = XC c ∧ 0 < wa (j * 3 + c + 1) t
  --> a : sC (wS (j * 3 + c + 1) 0) = c;  b : wG (j * 3 + c + 1) = wB (j * 3 + c + 1)
  --> d : w1 (j * 3 + c + 1) ≤ w2 (j * 3 + c + 1);  B : 0 ≤ wB (j * 3 + c + 1)
  generalize j * 3 + c + 1 = w at *
  --> w : ℕ;  g : ∀ t < 4, wY w t = XC c ∧ 0 < wa w t;  a : sC (wS w 0) = c;  b : wG w = wB w
  --> d : w1 w ≤ w2 w;  B : 0 ≤ wB w
  --> ⊢ (ip θ i fun j => ∑ t ∈ range 4, ∑ u ∈ range 4, WinT (6 + c) j w (TAU * wJ w t * wJ w u) (wa w t) (wa w u)) ≤ TAU * wfn w x
  have p := fun t u a b => add_pos (g t a).2 (g u b).2
  --> p : ∀ (t u : ℕ), t < 4 → u < 4 → 0 < wa w t + wa w u
  have p2 := fun t u a b => add_pos_of_pos_of_nonneg (p t u a b) (mul_nonneg zero_le_two B)
  --> p2 : ∀ (t u : ℕ), t < 4 → u < 4 → 0 < wa w t + wa w u + 2 * wB w
  simp only [WinT]
  --> ⊢ (ip θ i fun j => ∑ t ∈ range 4, ∑ u ∈ range 4, (T1 (6 + c) j (TAU * wJ w t * wJ w u * (13 / 20 - 3 * wa w u)) 0 (wa w t + wa w u) + T1 (6 + c) j (TAU * wJ w t * wJ w u * (2 * wa w u ^ 2)) 2 (wa w t + wa w u) + T1 (6 + c) j (TAU * wJ w t * wJ w u * w0 w) 0 (wa w t + wa w u + 2 * wB w) + T1 (6 + c) j (-(TAU * wJ w t * wJ w u) * w2 w) 2 (wa w t + wa w u + 2 * wB w))) ≤ TAU * wfn w x
  refine (ip_sum fun t a => ip_sum fun u b => ip_add (ip_add (ip_add (L.t0 (p t u a b).le) (L.tn (p t u a b))) (L.t0 (p2 t u a b).le)) (L.tn (p2 t u a b))).trans ?_
  have T : 0 ≤ TAU := by norm_num [TAU]
  have d := sub_nonneg.2 d
  --> d : 0 ≤ w2 w - w1 w  ⊢ (long)
  refine le_trans (le_of_eq ?_) (sub_le_self _ (mul_nonneg (show 0 ≤ TAU * ((w2 w - w1 w) * ((x 0 - XC c) ^ 2 + x 1 ^ 2) * gq c (wB w) x ^ 2) by positivity) (mul_self_nonneg (Jf w x))))
  rw [Jf, sum_mul_sum]; simp only [wfn, mul_sum, ← sum_sub_distrib]; refine rcong fun t k => rcong fun u l => ?_
  --> t : ℕ;  k : t < 4;  u : ℕ;  l : u < 4  ⊢ (long)
  simp only [e3]; simp only [(g t k).1, (g u l).1, b, wX, sX, a, cX, hc, if_true, Xn_e, gr_gq, two_mul (wB w), gq_add, ← e2, qq]; ring
lemma ckJ (hc : c < 3) (x) : ∑ j ∈ range nw, Jf (j * 3 + c + 1) x ^ 2 + rpt 8 c x ≤ 0 := by
  obtain ⟨r, r0, e1, e2, e3⟩ := rad_ex c x; obtain ⟨θ, i, L⟩ := l1_ex (9 + c) (by omega) r0
  --> r : ℝ;  r0 : 0 ≤ r;  e1 : ‖x - RC c‖ = r;  e2 : qq c x = r ^ 2
  --> e3 : ∀ (a : ℝ), Real.exp (-a * r ^ 2) = gq c a x;  θ : ℝ;  i : ℕ;  L : L1 (9 + c) r θ i
  have := (L.l.ge (fJ c hc)).trans (ip_add (ip_sum (a := fun j => -1 * Jf (j * 3 + c + 1) x ^ 2) fun j h =>
    (ip_sum fun t a => ip_sum fun u b => L.t0 (add_pos (rad_gr hc h a).2 (rad_gr hc h b).2).le).trans_eq (by
      --> j : ℕ;  h : j < nw
      --> ⊢ ∑ t ∈ range 4, ∑ t_1 ∈ range 4, -wJ (j * 3 + c + 1) t * wJ (j * 3 + c + 1) t_1 * Real.exp (-(wa (j * 3 + c + 1) t + wa (j * 3 + c + 1) t_1) * r ^ 2) = -1 * Jf (j * 3 + c + 1) x ^ 2
      simp only [e3]; rw [sq, Jf]; sx; refine rcong fun t a => rcong fun u b => ?_
      --> t : ℕ;  a : t < 4;  u : ℕ;  b : u < 4
      --> ⊢ -wJ (j * 3 + c + 1) t * (wJ (j * 3 + c + 1) u * gq c (wa (j * 3 + c + 1) t + wa (j * 3 + c + 1) u) x) = -1 * (wJ (j * 3 + c + 1) t * (gr (wa (j * 3 + c + 1) t) (wa (j * 3 + c + 1) t) (wY (j * 3 + c + 1) t) x * (wJ (j * 3 + c + 1) u * gr (wa (j * 3 + c + 1) u) (wa (j * 3 + c + 1) u) (wY (j * 3 + c + 1) u) x)))
      simp only [(rad_gr hc h a).1, (rad_gr hc h b).1, gr_gq, gq_add]; ring)) (L.rp (by omega)))
  --> this : 0 ≤ ∑ t ∈ range nw, -1 * Jf (t * 3 + c + 1) x ^ 2 + -1 * ∑ g ∈ range (gR 8), gc 8 g c * Real.exp (-ga 8 g * r ^ 2)
  simp only [e3, ← mul_sum] at this; unfold rpt; /-> this : 0 ≤ -1 * ∑ i ∈ range nw, Jf (i * 3 + c + 1) x ^ 2 + -1 * ∑ x_1 ∈ range (gR 8), gc 8 x_1 c * gq c (ga 8 x_1) x  ⊢ ∑ j ∈ range nw, Jf (j * 3 + c + 1) x ^ 2 + ∑ g ∈ range (gR 8), gc 8 g c * gq c (ga 8 g) x ≤ 0 -/ linarith
lemma ckUV (hc : c < 3) (x : Space) (h : x - RC c ≠ 0) : -rpt 6 c x ≤ ZC c / ‖x - RC c‖ := by
  obtain ⟨r, r0, e1, e2, e3⟩ := rad_ex c x; obtain ⟨θ, i, L⟩ := l1_ex (12 + c) (by omega) r0
  --> r : ℝ;  r0 : 0 ≤ r;  e1 : ‖x - RC c‖ = r;  e2 : qq c x = r ^ 2
  --> e3 : ∀ (a : ℝ), Real.exp (-a * r ^ 2) = gq c a x;  θ : ℝ;  i : ℕ;  L : L1 (12 + c) r θ i
  have := (L.l.ge (fUV c hc)).trans (ip_add (L.t0 le_rfl) (ip_sum fun g k => L.tn (fIso.2.2.2.1 g k)))
  --> this : 0 ≤ Zn c * Real.exp (-0 * r ^ 2) + ∑ t ∈ range (gn 6), gc 6 t c * (r ^ 1 * Real.exp (-ga 6 t * r ^ 2))
  simp only [e3, gq_zero, mul_left_comm (gc ..), ← mul_sum, Zn_e] at this
  --> this : 0 ≤ ZC c * 1 + r ^ 1 * ∑ i ∈ range (gn 6), gc 6 i c * gq c (ga 6 i) x
  rw [le_div_iff₀ (norm_pos_iff.2 h), e1, rpt, gR_e (by omega)]; /-> ⊢ (-∑ g ∈ range (gn 6), gc 6 g c * gq c (ga 6 g) x) * r ≤ ZC c -/ linarith
lemma ckKer {r : ℝ} (h : 0 < r) : ∑ k ∈ range nL, cL k * Real.exp (-aL k * r ^ 2) + ∑ k ∈ range 11, cS k * Real.exp (-aS k * r ^ 2) ≤ 1 / r := by
  obtain ⟨θ, i, L⟩ := l1_ex 15 (by omega) h.le
  --> θ : ℝ;  i : ℕ;  L : L1 15 r θ i
  have := (L.l.ge fKer).trans (ip_add (ip_add (L.t0 le_rfl) (ip_sum fun g k => L.tn (fL g k).1)) (ip_sum fun g k => L.tn (fK g k).1))
  --> this : 0 ≤ 1 * Real.exp (-0 * r ^ 2) + ∑ t ∈ range nL, -cL t * (r ^ 1 * Real.exp (-aL t * r ^ 2)) + ∑ t ∈ range 11, -cS t * (r ^ 1 * Real.exp (-aS t * r ^ 2))
  simp only [neg_mul, sum_neg_distrib, mul_left_comm _ (r ^ 1), ← mul_sum, zero_mul, neg_zero, Real.exp_zero] at this ⊢
  --> this : 0 ≤ 1 * 1 + r ^ 1 * -∑ x ∈ range nL, cL x * Real.exp (-(aL x * r ^ 2)) + r ^ 1 * -∑ x ∈ range 11, cS x * Real.exp (-(aS x * r ^ 2))
  --> ⊢ ∑ x ∈ range nL, cL x * Real.exp (-(aL x * r ^ 2)) + ∑ x ∈ range 11, cS x * Real.exp (-(aS x * r ^ 2)) ≤ 1 / r
  rw [le_div_iff₀ h]; /-> ⊢ (∑ x ∈ range nL, cL x * Real.exp (-(aL x * r ^ 2)) + ∑ x ∈ range 11, cS x * Real.exp (-(aS x * r ^ 2))) * r ≤ 1 -/ linarith
lemma ckUK {r : ℝ} (h : 0 < r) : 1 / r ≤ uWb / r ^ 2 + uW0 + ∑ k ∈ range uW, uWc k * Real.exp (-uWa k * r ^ 2) := by
  obtain ⟨θ, i, L⟩ := l1_ex 16 (by omega) h.le
  --> θ : ℝ;  i : ℕ;  L : L1 16 r θ i
  have := (L.l.ge fUK.2).trans (ip_add (L.pol (by norm_num) (by rw [neg_neg]; exact fUK.1)) (ip_sum fun g k => L.tn (fUW.2.2 g k)))
  --> this : 0 ≤ uWb + -1 * r + uW0 * r ^ 2 + ∑ t ∈ range uW, uWc t * (r ^ 2 * Real.exp (-uWa t * r ^ 2))
  simp only [mul_left_comm (uWc _), ← mul_sum] at this
  --> this : 0 ≤ uWb + -1 * r + uW0 * r ^ 2 + r ^ 2 * ∑ i ∈ range uW, uWc i * Real.exp (-uWa i * r ^ 2)
  generalize ∑ k ∈ range uW, uWc k * Real.exp (-uWa k * r ^ 2) = s at *
  --> s : ℝ;  this : 0 ≤ uWb + -1 * r + uW0 * r ^ 2 + r ^ 2 * s  ⊢ 1 / r ≤ uWb / r ^ 2 + uW0 + s
  rw [← sub_nonneg]; refine nonneg_of_mul_nonneg_right (this.trans_eq ?_) (pow_pos h 2); field_simp; /-> ⊢ uWb + -r + r ^ 2 * uW0 + r ^ 2 * s = uWb + r ^ 2 * uW0 + r ^ 2 * s - r -/ ring
lemma cube (x : Space) : -1 ≤ Lf 8 x + Lf 17 x ∧ ∀ a b : ℝ, 0 ≤ (TAU * ∑ l ∈ range 8, Lf l x + Lf 10 x + Lf 16 x) * a ^ 2 + 2 * a * b + Lf 11 x * b ^ 2 := by
  have ex := fun d (h : d < 3) t lo => loc_ex (g3K d) (fG3 d h).1 (fG3 d h).2.2.2 t lo (fG3 d h).2.2.1
  --> ex : ∀ d < 3, ∀ (t : ℝ), g3K d 0 ≤ t ∨ g3K d 0 ≤ -1050 → ∃ θ i, Loc (g3K d) (g3N d) t θ i
  obtain ⟨s, i, A⟩ := ex 0 (by omega) (x 0) (.inr (fG3 0 (by omega)).2.1)
  --> s : ℝ;  i : ℕ;  A : Loc (g3K 0) (g3N 0) (x.ofLp 0) s i
  obtain ⟨t, j, B⟩ := ex 1 (by omega) |x 1| (.inl ((fG3 1 (by omega)).2.1.trans (abs_nonneg _)))
  --> t : ℝ;  j : ℕ;  B : Loc (g3K 1) (g3N 1) |x.ofLp 1| t j
  obtain ⟨v, k, C⟩ := ex 2 (by omega) |x 2| (.inl ((fG3 2 (by omega)).2.1.trans (abs_nonneg _)))
  --> v : ℝ;  k : ℕ;  C : Loc (g3K 2) (g3N 2) |x.ofLp 2| v k
  let I := fun w : ℕ → ℕ → ℕ → ℝ => ip s i fun i => ip t j fun j => ip v k (w i j)
  have lo : ∀ l < 18, I (Lv l) ≤ Lf l x := fun l h => by
    --> l : ℕ;  h : l < 18  ⊢ I (Lv l) ≤ Lf l x
    trans ∑ u ∈ range (Ln l), I fun i j k => TX l i u * TY l j u * TZ l k u
    --> ⊢ I (Lv l) ≤ ∑ u ∈ range (Ln l), I fun i j k => TX l i u * TY l j u * TZ l k u
    · simp only [I, ip, Lv, mul_sum, ← sum_add_distrib, le_refl]
    --> ⊢ (∑ u ∈ range (Ln l), I fun i j k => TX l i u * TY l j u * TZ l k u) ≤ Lf l x
    refine rle fun u hu => ?_
    --> u : ℕ;  hu : u < Ln l
    --> ⊢ (I …) ≤ Lc l u * ((x.ofLp 0 - LY l u) ^ Ld l 1 * x.ofLp 1 ^ Ld l 2 * x.ofLp 2 ^ Ld l 3 * Real.exp (2 * Lb l u * x.ofLp 0 - La l u * (x.ofLp 0 ^ 2 + x.ofLp 1 ^ 2) - Lz l u * x.ofLp 2 ^ 2 - Le l u))
    simp only [I, TX, TY, TZ, hu, if_true, N3d, Nnode_e]
    --> ⊢ (ip s i fun i => ip t j fun j => ip v k fun k => Lc l u * Real.exp (Lb l u * LX l u - Le l u) * fnode (Lc l u) (Ld l 1) (LY l u) (La l u) (LX l u) (g3K 0 (i - 1)) (g3K 0 i) (g3K 0 (i + 1)) * fnode (Lc l u) (Ld l 2) 0 (La l u) 0 (g3K 1 (j - 1)) (g3K 1 j) (g3K 1 (j + 1)) * fnode (Lc l u) (Ld l 3) 0 (Lz l u) 0 (g3K 2 (k - 1)) (g3K 2 k) (g3K 2 (k + 1))) ≤ …
    by_cases z : Lc l u = 0; /-> z : Lc l u = 0 -/ simp [z, ip]
    --> z : ¬Lc l u = 0
    obtain ⟨a, b, d⟩ := fLi l h u hu; simp only [z, false_or] at d
    --> a : |LX l u| ≤ 50;  b : |LY l u| ≤ 50
    --> d : 0 < La l u ∧ 0 < Lz l u ∨ La l u = 0 ∧ Lz l u = 0 ∧ Lb l u = 0 ∧ Ld l 1 + Ld l 2 + Ld l 3 = 0
    have ev : ∀ d, Even (Ld l d) ∧ Ld l d ≤ 40 := fun d => by unfold Ld; /-> d : ℕ  ⊢ Even (if l < 8 ∧ l % 4 = d then 2 else 0) ∧ (if l < 8 ∧ l % 4 = d then 2 else 0) ≤ 40 -/ split_ifs <;> simp
    have p : 0 ≤ La l u ∧ 0 ≤ Lz l u ∧ (La l u = 0 ∨ Lz l u = 0 → Ld l 1 + Ld l 2 + Ld l 3 = 0) ∧ Lb l u = La l u * LX l u := by
      rcases d with ⟨p, q⟩ | d
      --> p : 0 < La l u;  q : 0 < Lz l u
      · simp [p.le, q.le, p.ne', q.ne', LX, mul_div_cancel₀]
      --> d : La l u = 0 ∧ Lz l u = 0 ∧ Lb l u = 0 ∧ Ld l 1 + Ld l 2 + Ld l 3 = 0
      · simp only [d]; /-> ⊢ 0 ≤ 0 ∧ 0 ≤ 0 ∧ (True ∨ True → True) ∧ 0 = 0 * LX l u -/ simp
    have := (((A.sg (Lc l u) (Ld l 1) (LY l u) _ (LX l u) p.1 ((ev _).1.pow_nonneg _) (.inr ⟨(ev _).2, a, b, fun e => by have := p.2.2.1 (.inl e); omega⟩)).mul
      (B.sg (Lc l u) (Ld l 2) 0 _ 0 p.1 ((ev _).1.pow_nonneg _) (.inr ⟨(ev _).2, by simp, by simp, fun e => by have := p.2.2.1 (.inl e); omega⟩))).mul
      (C.sg (Lc l u) (Ld l 3) 0 _ 0 p.2.1 ((ev _).1.pow_nonneg _) (.inr ⟨(ev _).2, by simp, by simp, fun e => by have := p.2.2.1 (.inr e); omega⟩))).le
    --> this : Lc l u * (ip s i (fnd (g3K 0) (Lc l u) (Ld l 1) (LY l u) (La l u) (LX l u)) * ip t j (fnd (g3K 1) (Lc l u) (Ld l 2) 0 (La l u) 0) * ip v k (fnd (g3K 2) (Lc l u) (Ld l 3) 0 (Lz l u) 0)) ≤ Lc l u * (ff (Ld l 1) (LY l u) (La l u) (LX l u) (x.ofLp 0) * ff (Ld l 2) 0 (La l u) 0 |x.ofLp 1| * ff (Ld l 3) 0 (Lz l u) 0 |x.ofLp 2|)
    refine le_of_eq_of_le ?_ ((mul_le_mul_of_nonneg_left this (Real.exp_pos (Lb l u * LX l u - Le l u)).le).trans_eq ?_)
    --> ⊢ … = Real.exp (Lb l u * LX l u - Le l u) * (Lc l u * (ip s i (fnd (g3K 0) (Lc l u) (Ld l 1) (LY l u) (La l u) (LX l u)) * ip t j (fnd (g3K 1) (Lc l u) (Ld l 2) 0 (La l u) 0) * ip v k (fnd (g3K 2) (Lc l u) (Ld l 3) 0 (Lz l u) 0)))
    · simp only [ip, fnd]; ring
    --> ⊢ Real.exp (Lb l u * LX l u - Le l u) * (Lc l u * (ff (Ld l 1) (LY l u) (La l u) (LX l u) (x.ofLp 0) * ff (Ld l 2) 0 (La l u) 0 |x.ofLp 1| * ff (Ld l 3) 0 (Lz l u) 0 |x.ofLp 2|)) = …
    have : ∀ k a b c p q r s : ℝ, Real.exp s * (k * (a * Real.exp p * (b * Real.exp q) * (c * Real.exp r))) = k * (a * b * c * Real.exp (s + p + q + r)) := by intros; simp only [Real.exp_add]; /-> ⊢ Real.exp s✝ * (k✝ * (a✝ * Real.exp p✝ * (b✝ * Real.exp q✝) * (c✝ * Real.exp r✝))) = k✝ * (a✝ * b✝ * c✝ * (Real.exp s✝ * Real.exp p✝ * Real.exp q✝ * Real.exp r✝)) -/ ring
    simp only [ff, sub_zero, (ev _).1.pow_abs, sq_abs]; rw [this, p.2.2.2]; refine congrArg _ (congrArg _ (congrArg _ ?_)); /-> ⊢ La l u * LX l u * LX l u - Le l u + -La l u * (x.ofLp 0 - LX l u) ^ 2 + -La l u * x.ofLp 1 ^ 2 + -Lz l u * x.ofLp 2 ^ 2 = 2 * (La l u * LX l u) * x.ofLp 0 - … - Lz l u * x.ofLp 2 ^ 2 - Le l u -/ ring
  have ge : ∀ w : ℕ → ℕ → ℕ → ℝ, (∀ i < g3N 0 + 1, ∀ j < g3N 1 + 1, ∀ k < g3N 2 + 1, 0 ≤ w i j k) → 0 ≤ I w := fun w h => A.ge fun i a => B.ge fun j b => C.ge (h i a j b)
  constructor
  --> ⊢ -1 ≤ Lf 8 x + Lf 17 x
  · have := ge (fun i j k => Lv 8 i j k + Lv 17 i j k + 1) fun i a j b k c => by linarith [(fCube i a j b k c).1]
    --> this : 0 ≤ I fun i j k => Lv 8 i j k + Lv 17 i j k + 1
    refine le_trans ?_ (add_le_add (lo 8 (by omega)) (lo 17 (by omega))); simp only [I, ip] at this ⊢; linarith
  --> ⊢ ∀ (a b : ℝ), 0 ≤ (TAU * ∑ l ∈ range 8, Lf l x + Lf 10 x + Lf 16 x) * a ^ 2 + 2 * a * b + Lf 11 x * b ^ 2
  intro a b
  --> a b : ℝ
  have := ge (fun i j k => (TAU * ∑ l ∈ range 8, Lv l i j k + Lv 10 i j k + Lv 16 i j k) * a ^ 2 + 2 * a * b + Lv 11 i j k * b ^ 2) fun i p j q k r => by
    --> A : Loc (g3K 0) (g3N 0) (x.ofLp 0) s i✝;  B : Loc (g3K 1) (g3N 1) |x.ofLp 1| t j✝
    --> C : Loc (g3K 2) (g3N 2) |x.ofLp 2| v k✝;  p : i < g3N 0 + 1;  q : j < g3N 1 + 1;  r : k < g3N 2 + 1
    --> ⊢ 0 ≤ (TAU * ∑ l ∈ range 8, Lv l i j k + Lv 10 i j k + Lv 16 i j k) * a ^ 2 + 2 * a * b + Lv 11 i j k * b ^ 2
    obtain ⟨-, u, w⟩ := fCube i p j q k r
    --> u : 0 < Lv 11 i j k
    --> w : 1 ≤ (TAU * ∑ l ∈ range 8, Lv l i j k + Lv 10 i j k + Lv 16 i j k) * Lv 11 i j k
    refine nonneg_of_mul_nonneg_right ?_ u; /-> ⊢ 0 ≤ Lv 11 i j k * (… + Lv 11 i j k * b ^ 2) -/ linarith [mul_le_mul_of_nonneg_right w (sq_nonneg a), sq_nonneg (a + Lv 11 i j k * b)]
  --> this : 0 ≤ I fun i j k => (TAU * ∑ l ∈ range 8, Lv l i j k + Lv 10 i j k + Lv 16 i j k) * a ^ 2 + 2 * a * b + Lv 11 i j k * b ^ 2
  have e : I (fun i j k => ∑ l ∈ range 8, Lv l i j k) ≤ ∑ l ∈ range 8, Lf l x :=
    le_of_eq_of_le (by simp only [I, ip, mul_sum, ← sum_add_distrib]) (rle fun l h => lo l (by omega))
  have T : 0 ≤ TAU := by norm_num [TAU]
  grw [← e, ← lo 10 (by omega), ← lo 16 (by omega), ← lo 11 (by omega)]
  --> ⊢ 0 ≤ ((TAU * I fun i j k => ∑ l ∈ range 8, Lv l i j k) + I (Lv 10) + I (Lv 16)) * a ^ 2 + 2 * a * b + I (Lv 11) * b ^ 2
  exact this.trans_eq (by simp only [I, ip]; ring)
lemma ckAll (x : Space) : ∑ w ∈ range (nw * 3 + 1), Jf w x ^ 2 ≤ 1 ∧ ∀ a b : ℝ, 0 ≤ mgf x * a ^ 2 + 2 * a * b + ptn 2 x * b ^ 2 := by
  have hi := fun p => (Lf_hi p x).resolve_right (not_lt.2 fIso.1)
  --> hi : ∀ (p : ℕ), Lf (p + 9) x = ptn p x - ∑ g ∈ range (if p = 1 then gR 1 else 0), ∑ s ∈ range 3, gc p g s * gr (ga p g) (gz p g) (gX p g s) x
  obtain ⟨A, B⟩ := cube x
  --> A : -1 ≤ Lf 8 x + Lf 17 x
  --> B : ∀ (a b : ℝ), 0 ≤ (TAU * ∑ l ∈ range 8, Lf l x + Lf 10 x + Lf 16 x) * a ^ 2 + 2 * a * b + Lf 11 x * b ^ 2
  rw [hi 8] at A; rw [hi 1, hi 2, hi 7] at B
  --> A : -1 ≤ Lf 8 x + (ptn 8 x - ∑ g ∈ range (if 8 = 1 then gR 1 else 0), ∑ s ∈ range 3, gc 8 g s * gr (ga 8 g) (gz 8 g) (gX 8 g s) x)
  --> B : ∀ (a b : ℝ), 0 ≤ (TAU * ∑ l ∈ range 8, Lf l x + (ptn 1 x - ∑ g ∈ range (if 1 = 1 then gR 1 else 0), ∑ s ∈ range 3, gc 1 g s * gr (ga 1 g) (gz 1 g) (gX 1 g s) x) + (ptn 7 x - ∑ g ∈ range (if 7 = 1 then gR 1 else 0), ∑ s ∈ range 3, gc 7 g s * gr (ga 7 g) (gz 7 g) (gX 7 g s) x)) * a ^ 2 + 2 * a * b + (ptn 2 x - ∑ g ∈ range (if 2 = 1 then gR 1 else 0), ∑ s ∈ range 3, gc 2 g s * gr (ga 2 g) (gz 2 g) (gX 2 g s) x) * b ^ 2
  simp only [Nat.reduceEqDiff, if_true, if_false, sum_range_zero, sub_zero] at A B
  --> A : -1 ≤ Lf 8 x + ptn 8 x
  --> B : ∀ (a b : ℝ), 0 ≤ (TAU * ∑ l ∈ range 8, Lf l x + (ptn 1 x - ∑ x_1 ∈ range (gR 1), ∑ s ∈ range 3, gc 1 x_1 s * gr (ga 1 x_1) (gz 1 x_1) (gX 1 x_1 s) x) + ptn 7 x) * a ^ 2 + 2 * a * b + ptn 2 x * b ^ 2
  constructor
  --> ⊢ ∑ w ∈ range (nw * 3 + 1), Jf w x ^ 2 ≤ 1
  · have e : Lf 8 x = -1 * Jf 0 x ^ 2 := by
      rw [Lf_lo (by omega), sq (Jf 0 x), Jf]; sx; exact dm_eq fun u => by simp [Lc, Ld]; /-> u : ℕ  ⊢ wJ 0 (u / 4) * wJ 0 (u % 4) * (gr (wa 0 (u / 4)) (wa 0 (u / 4)) (wY 0 (u / 4)) x * gr (wa 0 (u % 4)) (wa 0 (u % 4)) (wY 0 (u % 4)) x) = wJ 0 (u / 4) * (gr (wa 0 (u / 4)) (wa 0 (u / 4)) (wY 0 (u / 4)) x * (wJ 0 (u % 4) * gr (wa 0 (u % 4)) (wa 0 (u % 4)) (wY 0 (u % 4)) x)) -/ ring
    have := rle fun c hc => ckJ hc x
    --> this : ∑ i ∈ range 3, (∑ j ∈ range nw, Jf (j * 3 + i + 1) x ^ 2 + rpt 8 i x) ≤ ∑ i ∈ range 3, 0
    rw [sum_add_distrib, sum_const_zero, ← ptn_rp (by omega) (by omega)] at this; rw [win_split]; /-> this : ∑ x_1 ∈ range 3, ∑ j ∈ range nw, Jf (j * 3 + x_1 + 1) x ^ 2 + ptn 8 x ≤ 0  ⊢ ∑ c ∈ range 3, ∑ j ∈ range nw, Jf (j * 3 + c + 1) x ^ 2 + Jf 0 x ^ 2 ≤ 1 -/ linarith
  --> ⊢ ∀ (a b : ℝ), 0 ≤ mgf x * a ^ 2 + 2 * a * b + ptn 2 x * b ^ 2
  refine fun a b => (B a b).trans (add_le_add (add_le_add (mul_le_mul_of_nonneg_right ?_ (sq_nonneg a)) le_rfl) le_rfl)
  --> a b : ℝ
  --> ⊢ TAU * ∑ l ∈ range 8, Lf l x + (ptn 1 x - ∑ x_1 ∈ range (gR 1), ∑ s ∈ range 3, gc 1 x_1 s * gr (ga 1 x_1) (gz 1 x_1) (gX 1 x_1 s) x) + ptn 7 x ≤ mgf x
  have e : ∑ l ∈ range 8, Lf l x = wfn 0 x := by
    rw [rcong fun l (h : l < 8) => Lf_lo (by omega) x, sum_comm]; /-> ⊢ ∑ y ∈ range (4 * 4), ∑ x_1 ∈ range 8, Lc x_1 y * ((x.ofLp 0 - LY x_1 y) ^ Ld x_1 1 * x.ofLp 1 ^ Ld x_1 2 * x.ofLp 2 ^ Ld x_1 3 * (gr (wa 0 (y / 4)) (wa 0 (y / 4)) (wY 0 (y / 4)) x * gr (wa 0 (y % 4)) (wa 0 (y % 4)) (wY 0 (y % 4)) x * if x_1 / 4 = 1 then gr (wB 0) (wG 0) (wX 0) x ^ 2 else 1)) = wfn 0 x -/ exact dm_eq fun u => by simp [sum_range_succ, Lc, Ld, LY]; /-> u : ℕ  ⊢ (long) -/ ring
  have := rle fun c hc => ckMg hc x
  --> this : ∑ i ∈ range 3, rpt 7 i x ≤ ∑ i ∈ range 3, (TAU * ∑ j ∈ range nw, wfn (j * 3 + i + 1) x + rpt 1 i x + -(1 + sL i) * ptn (3 + i) x)
  rw [sum_add_distrib, sum_add_distrib, ← mul_sum, ← ptn_rp (by omega) (by omega)] at this
  --> this : ptn 7 x ≤ TAU * ∑ i ∈ range 3, … + ∑ x_1 ∈ range 3, rpt 1 x_1 x + ∑ x_1 ∈ range 3, -(1 + sL x_1) * ptn (3 + x_1) x
  rw [e, iso_sum (by omega) (by omega), mgf, win_split]; /-> ⊢ TAU * wfn 0 x + (ptn 1 x - ∑ c ∈ range 3, rpt 1 c x) + ptn 7 x ≤ TAU * (∑ c ∈ range 3, ∑ j ∈ range nw, wfn (j * 3 + c + 1) x + wfn 0 x) + ptn 1 x + ∑ c ∈ range 3, -(1 + sL c) * ptn (3 + c) x -/ linarith
lemma win1 {w} (h : w < nw * 3 + 1) : Mu (Jf w) ∧ Mu (wfn w) ∧ ∀ u, Vq (wfn w) u ≤ (∑ k, Vq (fun x => Jf w x ^ 2) (Pm k u)) / 2 + ∑ k ∈ range nP,
    if pT k 0 = 0 ∧ pT k 1 = w then KW w (pT k 2) (pT k 3) (pT k 4) * ‖∫ x, conj (hpoly (wO w) (wZ w) (wX w) (pT k 2) (pT k 3) (pT k 4) x * (lond (sa (wS w 0)) (sz (wS w 0)) (wX w)).f x) * (Jf w x * u x)‖ ^ 2 else 0 := by
  obtain ⟨hZ, hB, hG, hO, hE, c1, c2, c3, sh, cov⟩ := fWin w h
  --> hZ : 0 < wZ w;  hB : 0 ≤ wB w;  hG : 0 ≤ wG w;  hO : 13 / 20 + 2 * wB w ≤ wO w;  hE : 0 < wE w
  --> c1 : wE w < wEn w 12 0 0;  c2 : wE w < wEn w 0 60 0;  c3 : wE w < wEn w 0 0 16
  --> sh : ∀ t < 4, wS w t < ns ∧ sa (wS w t) = sa (wS w 0) ∧ sz (wS w t) = sz (wS w 0) ∧ sC (wS w t) = sC (wS w 0)
  --> cov : ∀ a < 12, ∀ b < 60, ∀ c < 16, wE w < wEn w a b c ∨ wk w a b c < nP ∧ pT (wk w a b c) 0 = 0 ∧ pT (wk w a b c) 1 = w ∧ pT (wk w a b c) 2 = a ∧ pT (wk w a b c) 3 = b ∧ pT (wk w a b c) 4 = c
  have mg : ∀ p : ℕ → Space → ℝ, (∀ t, Mu (p t)) → Mu fun x => ∑ t ∈ range 4, wJ w t * (p t x * gr (wa w t) (wa w t) (wY w t) x) := fun p m =>
    Mu.sum _ fun t k => have := (fS _ (sh t (mem_range.1 k)).1).2.2; ((m t).mul (Mu.gr this this _)).cmul _
  have ml : ∀ a X k, Mu (gl a a X k) := fun a X k => ((Mu.co k).sub (Mu.const _)).cmul _
  have m0 : Mu (Jf w) := (mg _ fun _ => Mu.const 1).congr (by simp [Jf])
  have m2 := fun k => mg _ fun t => ((ml (wa w t) (wY w t) k).sq).sub (Mu.const (2 * wa w t))
  --> m2 : ∀ (k : Fin 3), Mu fun x => ∑ t ∈ range 4, wJ w t * ((gl (wa w t) (wa w t) (wY w t) k x ^ 2 - 2 * wa w t) * gr (wa w t) (wa w t) (wY w t) x)
  have md := (Mu.const (13 / 20)).add ((Mu.gr hB hG (wX w)).sq.mul (Mu.wdep (wO w) (wZ w) (wX w) (wB w) (wG w) (wE w)))
  --> md : Mu fun x => 13 / 20 + gr (wB w) (wG w) (wX w) x ^ 2 * wdep (wO w) (wZ w) (wX w) (wB w) (wG w) (wE w) x
  have ms := (Mu.sum univ fun k _ => m0.mul (m2 k)).cmul (1 / 2)
  --> ms : Mu fun x => 1 / 2 * ∑ i, Jf w x * ∑ t ∈ range 4, wJ w t * ((gl (wa w t) (wa w t) (wY w t) i x ^ 2 - 2 * wa w t) * gr (wa w t) (wa w t) (wY w t) x)
  have e : wfn w = fun x => Jf w x ^ 2 * (13 / 20 + gr (wB w) (wG w) (wX w) x ^ 2 * wdep (wO w) (wZ w) (wX w) (wB w) (wG w) (wE w) x) +
      1 / 2 * ∑ k, Jf w x * ∑ t ∈ range 4, wJ w t * ((gl (wa w t) (wa w t) (wY w t) k x ^ 2 - 2 * wa w t) * gr (wa w t) (wa w t) (wY w t) x) := by
    ext x; rw [sq (Jf w x), Fin.sum_univ_three]; simp only [Jf, sum_mul_sum]; simp only [wfn, ← sum_add_distrib, sum_mul, mul_sum]; sc
    --> x : Space  ⊢ (long)
    simp only [gl, wdep, w0, w1, w2, Matrix.cons_val]; ring
  refine ⟨m0, e ▸ (m0.sq.mul md).add ms, fun u => ?_⟩
  --> u : SW
  have i := sum_congr (s₁ := univ) rfl fun k _ => ims (k := k) m0 (mg _ fun t => ml (wa w t) (wY w t) k) (m2 k)
    ((HD.sum (range 4) fun t => HD.cmul (wJ w t) (gr_rd (wa w t) (wa w t) (wY w t) k)).congr (by simp [Jf]) (by simp))
    ((HD.sum (range 4) fun t => HD.cmul (wJ w t) ((((HD.co k k).sub (HD.const (![wY w t, 0, 0] k : ℝ))).cmul (-2 * wa w t)).mul (gr_rd (wa w t) (wa w t) (wY w t) k))).congr
      (fun x => by fin_cases k <;> simp [gl]) fun x => by push_cast; sc; fin_cases k <;> simp [gl, -mul_eq_mul_left_iff] <;> ring) u
  --> i : ∑ k, (‖(Pm k) (mu (Jf w) u)‖ ^ 2 + Vq (fun x => Jf w x * ∑ t ∈ range 4, wJ w t * ((gl (wa w t) (wa w t) (wY w t) k x ^ 2 - 2 * wa w t) * gr (wa w t) (wa w t) (wY w t) x)) u) = ∑ k, Vq (fun x => Jf w x ^ 2) ((Pm k) u)
  have := window (wX w) hZ hB hG hO hE {k ∈ range nP | pT k 0 = 0 ∧ pT k 1 = w} (pT · 2) (pT · 3) (pT · 4) (fun a b c (l : wEn w a b c < _) => by
    --> a b c : ℕ;  l : wEn w a b c < wE w
    --> ⊢ ∃ k ∈ {k ∈ range nP | pT k 0 = 0 ∧ pT k 1 = w}, pT k 2 = a ∧ pT k 3 = b ∧ pT k 4 = c
    have m : ∀ p q r, p ≤ a → q ≤ b → r ≤ c → wEn w p q r ≤ wEn w a b c := fun p q r _ _ _ => by unfold wEn; /-> p q r : ℕ;  x✝² : p ≤ a;  x✝¹ : q ≤ b;  x✝ : r ≤ c  ⊢ (wO w + (13 / 20 + 2 * wB w)) * ↑p + (wO w - (13 / 20 + 2 * wB w)) * ↑q + wZ w * ↑r ≤ (wO w + (13 / 20 + 2 * wB w)) * ↑a + (wO w - (13 / 20 + 2 * wB w)) * ↑b + wZ w * ↑c -/ gcongr <;> linarith
    obtain ⟨k1, k2, k3, k4⟩ := (cov a (by by_contra! k; linarith [m 12 0 0 k (by omega) (by omega)]) b (by by_contra! k; /-> k : 60 ≤ b  ⊢ False -/ linarith [m 0 60 0 (by omega) k (by omega)])
      c (by by_contra! k; linarith [m 0 0 16 (by omega) (by omega) k])).resolve_left l.not_gt
    --> k1 : wk w a b c < nP;  k2 : pT (wk w a b c) 0 = 0;  k3 : pT (wk w a b c) 1 = w
    --> k4 : pT (wk w a b c) 2 = a ∧ pT (wk w a b c) 3 = b ∧ pT (wk w a b c) 4 = c
    exact ⟨_, mem_filter.2 ⟨mem_range.2 k1, k2, k3⟩, k4⟩) (mu (Jf w) u)
  rw [m0.vmu, sum_filter, show wO w / 2 + wB w = sa (wS w 0) by unfold wO; ring, show wZ w / 2 + wG w = sz (wS w 0) by unfold wZ; ring, Tq] at this
  rw [e, (m0.sq.mul md).vadd ms, Vq_cmul, Mu.vsum _ fun k _ => m0.mul (m2 k), ← i, sum_add_distrib]
  simp only [m0.ap, hN] at this; simp only [KW, wEn, FC_e]; linarith
end
end PartW
section PartL
open MeasureTheory ComplexConjugate Finset Numerics
noncomputable section
attribute [-simp] Complex.coe_smul
def Fs (m f : ℕ) : SW := ∑ t ∈ range (Fn m f), (Fc m f t : ℂ) • prim (Fi m f t 0) (Fi m f t 1) (Fi m f t 2) (Fi m f t 3)
lemma box_sum {ι : Type} (s : Finset ι) (c : ι → ℝ) (p q v : ι → ℕ) (h : ∀ i ∈ s, p i < 5 ∧ q i < 5 ∧ v i < 5) (F : ℕ → ℕ → ℕ → ℂ) :
    ∑ i ∈ s, c i * F (p i) (q i) (v i) = ∑ a ∈ range 5, ∑ b ∈ range 5, ∑ d ∈ range 5, (∑ i ∈ s, if p i = a ∧ q i = b ∧ v i = d then c i else 0 : ℝ) * F a b d := by
  simp only [Complex.ofReal_sum, sum_mul, sum_comm (s := range 5) (t := s)]
  --> ⊢ … = ∑ y ∈ s, ∑ x ∈ range 5, ∑ x_1 ∈ range 5, ∑ x_2 ∈ range 5, ↑(if p y = x ∧ q y = x_1 ∧ v y = x_2 then c y else 0) * F x x_1 x_2
  exact sum_congr rfl fun i k => by simp [ite_and, apply_ite Complex.ofReal, h i k]
lemma I1c_e (w s p q v r m n l z) : I1c w s p q v r m n l z = I1 w s p q v r m n l := ite_eq_right_iff.2 fun h => by simp only [I1m_e, I1m_f, h]
variable [HF] {c : ℕ}
lemma Hf_v {m j} (a : m < 3) (b : j < Fm m) (w s p q v) : Hf w m s p q v j = ∑ t ∈ range (Fn m j), Fc m j t * I1 w s p q v (Fi m j t 0) (Fi m j t 1) (Fi m j t 2) (Fi m j t 3) := by
  obtain ⟨x, y⟩ := fFl m a j b; rw [Hf_e, Hf_f]
  --> x : ∀ k < flN m j, flD (flO m j + k) 2 < Fn m j ∧ flD (flO m j + k) 0 = m ∧ flD (flO m j + k) 1 = j
  --> y : ∀ t < Fn m j, Fc m j t = 0 ∨ (∑ k ∈ range (flN m j), if flD (flO m j + k) 2 = t then 1 else 0) = 1
  --> ⊢ ∑ k ∈ range (flN m j), Hf1 w s p q v (flO m j + k) = …
  refine Eq.trans (rcong fun k l => ?_) (sparse _ (fun k l => (x k l).1) fun t l => (y t l).imp (mul_eq_zero_of_left · _) (by exact_mod_cast ·))
  --> k : ℕ;  l : k < flN m j
  --> ⊢ Hf1 w s p q v (flO m j + k) = Fc m j (flD (flO m j + k) 2) * I1 w s p q v (Fi m j (flD (flO m j + k) 2) 0) (Fi m j (flD (flO m j + k) 2) 1) (Fi m j (flD (flO m j + k) 2) 2) (Fi m j (flD (flO m j + k) 2) 3)
  simp only [Hf1, FcC, FiC, I1c_e, x k l]
lemma Mt_ok {w m i n j} (hw : w < 9) (hm : m < 3) (hn : n < 3) (hi : i < Fm m) (hj : j < Fm n) : inner ℂ (Fs m i) (mu (wgt w) (Fs n j)) = Mt w m i n j := by
  have a := fFam m hm i hi; have b := fFam n hn j hj
  --> a : ∀ t < Fn m i, Fi m i t 0 < ns ∧ (Fi m i t 3 % 2 = fPar m i ∨ Fc m i t = 0)
  --> b : ∀ t < Fn n j, Fi n j t 0 < ns ∧ (Fi n j t 3 % 2 = fPar n j ∨ Fc n j t = 0)
  trans Complex.ofReal (∑ t ∈ range (Fn m i), Fc m i t * ∑ u ∈ range (Fn n j), Fc n j u * I1 w (Fi m i t 0) (Fi m i t 1) (Fi m i t 2) (Fi m i t 3) (Fi n j u 0) (Fi n j u 1) (Fi n j u 2) (Fi n j u 3) : ℝ)
  --> ⊢ … = ↑(∑ t ∈ range (Fn m i), Fc m i t * ∑ u ∈ range (Fn n j), Fc n j u * I1 w (Fi m i t 0) (Fi m i t 1) (Fi m i t 2) (Fi m i t 3) (Fi n j u 0) (Fi n j u 1) (Fi n j u 2) (Fi n j u 3))
  · push_cast; rw [Fs, sum_inner]; refine rcong fun t h => ?_
    --> t : ℕ;  h : t < Fn m i
    --> ⊢ inner ℂ (↑(Fc m i t) • prim (Fi m i t 0) (Fi m i t 1) (Fi m i t 2) (Fi m i t 3)) (mu (wgt w) (Fs n j)) = ↑(Fc m i t) * ∑ x ∈ range (Fn n j), ↑(Fc n j x) * ↑(I1 w (Fi m i t 0) (Fi m i t 1) (Fi m i t 2) (Fi m i t 3) (Fi n j x 0) (Fi n j x 1) (Fi n j x 2) (Fi n j x 3))
    rw [inner_smul_left, Complex.conj_ofReal, ← (wgt_mu hw).adj, Fs, inner_sum]; refine congrArg _ (rcong fun u k => ?_)
    --> u : ℕ;  k : u < Fn n j
    --> ⊢ inner ℂ (mu (wgt w) (prim (Fi m i t 0) (Fi m i t 1) (Fi m i t 2) (Fi m i t 3))) (↑(Fc n j u) • prim (Fi n j u 0) (Fi n j u 1) (Fi n j u 2) (Fi n j u 3)) = ↑(Fc n j u) * ↑(I1 w (Fi m i t 0) (Fi m i t 1) (Fi m i t 2) (Fi m i t 3) (Fi n j u 0) (Fi n j u 1) (Fi n j u 2) (Fi n j u 3))
    rw [inner_smul_right, (wgt_mu hw).adj, I1_ok hw (a t h).1 (b u k).1]
  --> ⊢ ↑(∑ t ∈ range (Fn m i), Fc m i t * ∑ u ∈ range (Fn n j), Fc n j u * I1 w (Fi m i t 0) (Fi m i t 1) (Fi m i t 2) (Fi m i t 3) (Fi n j u 0) (Fi n j u 1) (Fi n j u 2) (Fi n j u 3)) = ↑(Mt w m i n j)
  refine congrArg _ ?_; simp only [Mt, Mt1, Hf_v hn hj, zsk]; split_ifs with e; /-> e : fPar m i = fPar n j  ⊢ ∑ t ∈ range (Fn m i), … = ∑ t ∈ range (Fn m i), Fc m i t * ∑ u ∈ range (Fn n j), Fc n j u * I1 w (Fi m i t 0) (Fi m i t 1) (Fi m i t 2) (Fi m i t 3) (Fi n j u 0) (Fi n j u 1) (Fi n j u 2) (Fi n j u 3) -/ rfl
  --> e : ¬fPar m i = fPar n j  ⊢ ∑ t ∈ range (Fn m i), … = 0
  refine sum_eq_zero fun t h => ?_; rcases (a t (mem_range.1 h)).2 with h | h; swap; /-> t : ℕ;  h✝ : t ∈ range (Fn m i);  h : Fc m i t = 0 -/ rw [h, zero_mul]
  --> t : ℕ;  h✝ : t ∈ range (Fn m i);  h : Fi m i t 3 % 2 = fPar m i
  --> ⊢ Fc m i t * ∑ u ∈ range (Fn n j), Fc n j u * I1 w (Fi m i t 0) (Fi m i t 1) (Fi m i t 2) (Fi m i t 3) (Fi n j u 0) (Fi n j u 1) (Fi n j u 2) (Fi n j u 3) = 0
  refine mul_eq_zero_of_right _ (sum_eq_zero fun u k => ?_); rcases (b u (mem_range.1 k)).2 with k | k; swap; /-> u : ℕ;  k✝ : u ∈ range (Fn n j);  k : Fc n j u = 0 -/ rw [k, zero_mul]
  --> u : ℕ;  k✝ : u ∈ range (Fn n j);  k : Fi n j u 3 % 2 = fPar n j
  --> ⊢ Fc n j u * I1 w (Fi m i t 0) (Fi m i t 1) (Fi m i t 2) (Fi m i t 3) (Fi n j u 0) (Fi n j u 1) (Fi n j u 2) (Fi n j u 3) = 0
  unfold I1 I0; split_ifs <;> rw [DF_e, df_odd (by omega)] <;> simp
lemma Mt_ok' {w m i n j} (hw : w < 9) (hm : m < 3) (hn : n < 3) (hi : i < Fm m) (hj : j < Fm n) : inner ℂ (Fs n j) (mu (wgt w) (Fs m i)) = Mt w m i n j := by
  rw [← (wgt_mu hw).adj, ← inner_conj_symm, Mt_ok hw hm hn hi hj, Complex.conj_ofReal]
lemma Fs_To {f} (h : f < nT) : To (Fs 0 f) = Fs 1 f := by
  rw [Fs, map_sum]; simp only [map_smul, Fn, Fi, if_true]
  --> ⊢ ∑ x ∈ range (dN f), ↑(Fc 0 f x) • To (prim (dI (dO f + x) 0) (dI (dO f + x) 1) (dI (dO f + x) 2) (dI (dO f + x) 3)) = Fs 1 f
  rw [rcong fun t k => by rw [To_prim (fFam 0 (by omega) f h t k).1 (fTr f h t k) (s := dI (dO f + t) 0), smul_sum]]
  --> ⊢ ∑ i ∈ range (dN f), ∑ x ∈ range 5, ↑(Fc 0 f i) • ↑(Tc (dI (dO f + i) 0) (dI (dO f + i) 1) (dI (dO f + i) 2) (dI (dO f + i) 3) x) • prim (dI (dO f + i) 0) (Tp (dI (dO f + i) 1) x) (Tp (dI (dO f + i) 2) x) (Tv (dI (dO f + i) 3) x) = Fs 1 f
  exact (dm_eq fun t => by simp [Fc_e, Fc_f, Fi, TI, TC, mul_smul]).symm
lemma prim_ap {s} (h : s < ns) (p q v x) : prim s p q v x = mon (sX s) p q v x * ((lond (sa s) (sz s) (sX s)).f x * gr (ja s) (ja s) (Xn (jC s)) x) := by
  rw [prim, (shl_pos h).ap, gr_eq]; simp only [GP.f, ← Complex.exp_add, shl, lond, sA, sZ]; refine congrArg _ (congrArg _ ?_); push_cast; ring
lemma Fs_win {k w} (h : w < nw * 3 + 1) (a : pT k 0 = 0) (b : pT k 1 = w) (x) :
    Fs 2 k x = hpoly (wO w) (wZ w) (wX w) (pT k 2) (pT k 3) (pT k 4) x * (lond (sa (wS w 0)) (sz (wS w 0)) (wX w)).f x * Jf w x := by
  have sh := (fWin w h).2.2.2.2.2.2.2.2.1
  --> sh : ∀ t < 4, wS w t < ns ∧ sa (wS w t) = sa (wS w 0) ∧ sz (wS w t) = sz (wS w 0) ∧ sC (wS w t) = sC (wS w 0)
  simp only [Fs, SW.sum_apply, SW.smul_apply, Fn, a, Nat.reduceEqDiff, if_true, if_false]
  --> ⊢ ∑ i ∈ range (hK k * hL k * 4), ↑(Fc 2 k i) * ↑(prim (Fi 2 k i 0) (Fi 2 k i 1) (Fi 2 k i 2) (Fi 2 k i 3)) x = …
  refine (dm_eq (f := fun t j => (WC k (t / hL k) (t % hL k) j : ℂ) * prim (wS w j) (pT k 2 - t / hL k) (pT k 3 - t / hL k) (pT k 4 - t % hL k) x) fun t => by simp [Fc_e, Fc_f, Fi, WI, a, b, -mul_eq_mul_left_iff]).trans ?_
  --> ⊢ ∑ i ∈ range (hK k * hL k), ∑ j ∈ range 4, ↑(WC k (i / hL k) (i % hL k) j) * ↑(prim (wS w j) (pT k 2 - i / hL k) (pT k 3 - i / hL k) (pT k 4 - i % hL k)) x = …
  simp only [hpoly, HH, He, Jf]; push_cast; sx
  refine dm_eq fun t => rcong fun j l => ?_
  --> t j : ℕ;  l : j < 4  ⊢ (long)
  obtain ⟨p, q, r, s⟩ := sh j l
  --> p : wS w j < ns;  q : sa (wS w j) = sa (wS w 0);  r : sz (wS w j) = sz (wS w 0)
  --> s : sC (wS w j) = sC (wS w 0)  ⊢ (long)
  simp only [prim_ap p, q, r, wX, sX, s, WC, b, mon, FC_e, CH_e, DF_e, wa, wY]; push_cast; ring
lemma Y_cplx {y} (h : y < 25) (c x) : ∑ u ∈ range (yw y), ywc y u * mon (XC c) (ywm y u 0) (ywm y u 1) (ywm y u 2) x = Complex.I ^ ypar y * Yf c y x := by
  obtain ⟨a, b, e⟩ := fYw y h; obtain ⟨l, d, -⟩ := fY y h
  --> a : ∀ u < yn y, ym y u 1 % 2 = ypar y;  b : ∀ u < yw y, ∀ d < 3, ywm y u d < 5
  --> e : ∀ p < 5, ∀ q < 5, ∀ v < 5, (∑ u ∈ range (yw y), if ywm y u 0 = p ∧ ywm y u 1 = q ∧ ywm y u 2 = v then ywc y u else 0) = ∑ u ∈ range (yn y), ∑ i ∈ range (ym y u 0 + 1), ∑ j ∈ range (ym y u 1 + 1), if i + j = p ∧ ym y u 0 - i + (ym y u 1 - j) = q ∧ ym y u 2 = v then ycf y u i j else 0
  --> l : yl y < 5;  d : ∀ u < yn y, ym y u 0 + ym y u 1 + ym y u 2 = yl y
  have := box_sum ((range (yn y)).sigma fun u => range (ym y u 0 + 1) ×ˢ range (ym y u 1 + 1)) (fun t => ycf y t.1 t.2.1 t.2.2) (fun t => t.2.1 + t.2.2)
    (fun t => ym y t.1 0 - t.2.1 + (ym y t.1 1 - t.2.2)) (fun t => ym y t.1 2) (fun t k => by simp only [mem_sigma, mem_product, mem_range] at k; have := d _ k.1; omega) (mon (XC c) · · · x)
  simp only [sum_sigma, sum_product] at this
  rw [box_sum _ _ _ _ _ (fun u k => have := b u (mem_range.1 k); ⟨this 0 (by omega), this 1 (by omega), this 2 (by omega)⟩) (mon (XC c) · · · x)]
  --> ⊢ ∑ a ∈ range 5, ∑ b ∈ range 5, ∑ d ∈ range 5, ↑(∑ i ∈ range (yw y), if ywm y i 0 = a ∧ ywm y i 1 = b ∧ ywm y i 2 = d then ywc y i else 0) * mon (↑(XC c)) a b d x = Complex.I ^ ypar y * ↑(Yf c y x)
  refine Eq.trans (rcong fun p i => rcong fun q j => rcong fun v k => by rw [e p i q j v k]) (this.symm.trans ?_)
  --> ⊢ ∑ x_1 ∈ range (yn y), ∑ x_2 ∈ range (ym y x_1 0 + 1), ∑ x_3 ∈ range (ym y x_1 1 + 1), ↑(ycf y x_1 x_2 x_3) * mon (↑(XC c)) (x_2 + x_3) (ym y x_1 0 - x_2 + (ym y x_1 1 - x_3)) (ym y x_1 2) x = Complex.I ^ ypar y * ↑(Yf c y x)
  rw [Yf]; push_cast; rw [mul_sum]; refine rcong fun u k => ?_
  --> u : ℕ;  k : u < yn y
  --> ⊢ ∑ x_1 ∈ range (ym y u 0 + 1), ∑ x_2 ∈ range (ym y u 1 + 1), ↑(ycf y u x_1 x_2) * mon (↑(XC c)) (x_1 + x_2) (ym y u 0 - x_1 + (ym y u 1 - x_2)) (ym y u 2) x = Complex.I ^ ypar y * (↑(yc y u) * ↑(mn c (ym y u 0) (ym y u 1) (ym y u 2) x))
  simp only [← a u k, ycf, mn, mon, CH_e]; generalize ym y u 0 = m; generalize ym y u 1 = n; push_cast
  --> m n : ℕ
  --> ⊢ ∑ x_1 ∈ range (m + 1), ∑ x_2 ∈ range (n + 1), ↑(yc y u) * ↑(m.choose x_1) * ↑(n.choose x_2) * (-1) ^ (n - x_2) * (-1) ^ (n / 2) / 2 ^ (m + n) * ((ww x - ↑(XC c)) ^ (x_1 + x_2) * (wb x - ↑(XC c)) ^ (m - x_1 + (n - x_2)) * ↑(x.ofLp 2) ^ ym y u 2) = Complex.I ^ (n % 2) * (↑(yc y u) * ((↑(x.ofLp 0) - ↑(XC c)) ^ m * ↑(x.ofLp 1) ^ n * ↑(x.ofLp 2) ^ ym y u 2))
  trans yc y u * (-1) ^ (n / 2) / 2 ^ (m + n) * (x 2 : ℂ) ^ ym y u 2 * ((ww x - XC c + (wb x - XC c)) ^ m * (ww x - XC c + -1 * (wb x - XC c)) ^ n)
  --> ⊢ … = ↑(yc y u) * (-1) ^ (n / 2) / 2 ^ (m + n) * ↑(x.ofLp 2) ^ ym y u 2 * ((ww x - ↑(XC c) + (wb x - ↑(XC c))) ^ m * (ww x - ↑(XC c) + -1 * (wb x - ↑(XC c))) ^ n)
  · generalize ww x - XC c = A; generalize wb x - XC c = B; simp only [add_pow, mul_pow]; /-> A B : ℂ  ⊢ ∑ x_1 ∈ range (m + 1), ∑ x_2 ∈ range (n + 1), … * (A ^ (x_1 + x_2) * B ^ (m - x_1 + (n - x_2)) * ↑(x.ofLp 2) ^ ym y u 2) = … * ((∑ m_1 ∈ range (m + 1), A ^ m_1 * B ^ (m - m_1) * ↑(m.choose m_1)) * ∑ x ∈ range (n + 1), A ^ x * ((-1) ^ (n - x) * B ^ (n - x)) * ↑(n.choose x)) -/ sr
  --> ⊢ ↑(yc y u) * (-1) ^ (n / 2) / 2 ^ (m + n) * ↑(x.ofLp 2) ^ ym y u 2 * ((ww x - ↑(XC c) + (wb x - ↑(XC c))) ^ m * (ww x - ↑(XC c) + -1 * (wb x - ↑(XC c))) ^ n) = …
  have i : Complex.I ^ n = Complex.I ^ (n % 2) * (-1) ^ (n / 2) := by rw [← Complex.I_sq, ← pow_mul, ← pow_add, Nat.mod_add_div]
  rw [show ww x - XC c + (wb x - XC c) = 2 * (x 0 - XC c) by simp only [ww, wb]; ring, show ww x - XC c + -1 * (wb x - XC c) = 2 * Complex.I * x 1 by simp only [ww, wb]; /-> ⊢ ↑(x.ofLp 0) + Complex.I * ↑(x.ofLp 1) - ↑(XC c) + -1 * (↑(x.ofLp 0) - Complex.I * ↑(x.ofLp 1) - ↑(XC c)) = 2 * Complex.I * ↑(x.ofLp 1) -/ ring]
  --> ⊢ … * ((2 * (↑(x.ofLp 0) - ↑(XC c))) ^ m * (2 * Complex.I * ↑(x.ofLp 1)) ^ n) = …
  simp only [mul_pow, i, pow_add]; /-> ⊢ ↑(yc y u) * (-1) ^ (n / 2) / (2 ^ m * 2 ^ n) * ↑(x.ofLp 2) ^ ym y u 2 * (2 ^ m * (↑(x.ofLp 0) - ↑(XC c)) ^ m * (2 ^ n * (Complex.I ^ (n % 2) * (-1) ^ (n / 2)) * ↑(x.ofLp 1) ^ n)) = … -/ rcases neg_one_pow_eq_or ℂ (n / 2) with e | e <;> rw [e] <;> field_simp
lemma Fs_at (hc : c < 3) {b} (h : b < an c) (x) : Fs 2 (ak c b) x = Complex.I ^ ypar (ya c b) * (phs c).o (phi c b) x := by
  obtain ⟨-, k, sh⟩ := fAk c hc; obtain ⟨-, p, q, r⟩ := k b h
  --> k : ∀ b < an c, ak c b < nP ∧ pT (ak c b) 0 = 1 ∧ pT (ak c b) 1 = c ∧ pT (ak c b) 2 = b
  --> sh : ∀ e < nE c, aSh c e < ns ∧ sC (aSh c e) = c ∧ sa (aSh c e) = ea c e ∧ sz (aSh c e) = ea c e ∧ ja (aSh c e) = 0
  --> p : pT (ak c b) 0 = 1;  q : pT (ak c b) 1 = c;  r : pT (ak c b) 2 = b
  simp only [Fs, SW.sum_apply, SW.smul_apply, Fn, p, q, r, pY, Nat.reduceEqDiff, if_true, if_false, Ph.o_apply, phi_ap hc]
  --> ⊢ ∑ i ∈ range (nE c * yw (ya c b)), ↑(Fc 2 (ak c b) i) * ↑(prim (Fi 2 (ak c b) i 0) (Fi 2 (ak c b) i 1) (Fi 2 (ak c b) i 2) (Fi 2 (ak c b) i 3)) x = Complex.I ^ ypar (ya c b) * ((phs c).f x * ↑(phf c b x))
  trans yN (ya c b) * (phs c).f x * (Rf c (Cq c b) x * (Complex.I ^ ypar (ya c b) * Yf c (ya c b) x)); swap; rw [phf]; push_cast; /-> ⊢ ↑(yN (ya c b)) * (phs c).f x * (↑(Rf c (Cq c b) x) * (Complex.I ^ ypar (ya c b) * ↑(Yf c (ya c b) x))) = Complex.I ^ ypar (ya c b) * ((phs c).f x * (↑(yN (ya c b)) * ↑(Yf c (ya c b) x) * ↑(Rf c (Cq c b) x))) -/ ring
  --> ⊢ … = ↑(yN (ya c b)) * (phs c).f x * (↑(Rf c (Cq c b) x) * (Complex.I ^ ypar (ya c b) * ↑(Yf c (ya c b) x)))
  refine (dm_eq (f := fun e u => (AC (ak c b) e u : ℂ) * prim (aSh c e) (ywm (ya c b) u 0) (ywm (ya c b) u 1) (ywm (ya c b) u 2) x) fun t => by simp [Fc_e, Fc_f, Fi, AI, pY, p, q, r]).trans ?_
  --> ⊢ ∑ i ∈ range (nE c), ∑ j ∈ range (yw (ya c b)), ↑(AC (ak c b) i j) * ↑(prim (aSh c i) (ywm (ya c b) j 0) (ywm (ya c b) j 1) (ywm (ya c b) j 2)) x = …
  rw [← Y_cplx (fP c hc b h).1, Rf]; push_cast; sx; refine rcong fun e l => rcong fun u m => ?_
  --> e : ℕ;  l : e < nE c;  u : ℕ;  m : u < yw (ya c b)
  --> ⊢ ↑(AC (ak c b) e u) * ↑(prim (aSh c e) (ywm (ya c b) u 0) (ywm (ya c b) u 1) (ywm (ya c b) u 2)) x = ↑(yN (ya c b)) * ((phs c).f x * (↑(Cq c b e) * (↑(gq c (ea c e) x) * (↑(ywc (ya c b) u) * mon (↑(XC c)) (ywm (ya c b) u 0) (ywm (ya c b) u 1) (ywm (ya c b) u 2) x))))
  obtain ⟨s0, s1, s2, s3, s4⟩ := sh e l
  --> s0 : aSh c e < ns;  s1 : sC (aSh c e) = c;  s2 : sa (aSh c e) = ea c e;  s3 : sz (aSh c e) = ea c e
  --> s4 : ja (aSh c e) = 0
  simp only [prim_ap s0, sX, s1, s2, s3, s4, cX, hc, if_true, Xn_e, lond_f, gr_gq, gq_zero, AC, pY, q, r, phs]; push_cast; /-> ⊢ ↑(yN (ya c b)) * ↑(Cq c b e) * ↑(ywc (ya c b) u) * (… * (↑(gq c (ea c e) x) * Complex.exp (-(13 / 20) * ↑(XC c) * ↑(x.ofLp 1) * Complex.I) * 1)) = ↑(yN (ya c b)) * (Complex.exp (-(13 / 20) * ↑(XC c) * ↑(x.ofLp 1) * Complex.I) * (↑(Cq c b e) * (↑(gq c (ea c e) x) * (↑(ywc (ya c b) u) * mon (↑(XC c)) (ywm (ya c b) u 0) (ywm (ya c b) u 1) (ywm (ya c b) u 2) x)))) -/ ring
lemma wgt_lo {w} (h : w < 7) : wgt w = ptn w := by ext x; /-> x : Space  ⊢ wgt w x = ptn w x -/ simp [wgt, fWt w (by omega), h, ptn_zero, show w ≠ 8 by omega]
lemma mu_w0 (u) : mu (wgt 0) u = u := by ext x; rw [(wgt_mu (by omega)).ap]; /-> x : Space  ⊢ ↑(wgt 0 x) * ↑u x = ↑u x -/ simp [wgt_lo, ptn_zero]
lemma crude (u : SW) : TAU * Vq (fun x => ∑ w ∈ range (nw * 3 + 1), wfn w x) u ≤ TAU * Tq u + ∑ k ∈ range nP, KK k * ‖inner ℂ (Fs 2 k) u‖ ^ 2 := by
  simp only [KK, mul_assoc TAU, ← mul_sum, ← mul_add]; refine mul_le_mul_of_nonneg_left ?_ (by norm_num [TAU])
  --> ⊢ … ≤ Tq u + ∑ i ∈ range nP, (∑ w ∈ range (nw * 3 + 1), if pT i 0 = 0 ∧ pT i 1 = w then KW w (pT i 2) (pT i 3) (pT i 4) else 0) * ‖inner ℂ (Fs 2 i) u‖ ^ 2
  rw [Mu.vsum _ fun w h => (win1 (mem_range.1 h)).2.1]; refine (rle fun w h => (win1 h).2.2 u).trans ?_
  --> ⊢ ∑ i ∈ range (nw * 3 + 1), ((∑ k, Vq (fun x => Jf i x ^ 2) ((Pm k) u)) / 2 + ∑ k ∈ range nP, if pT k 0 = 0 ∧ pT k 1 = i then KW i (pT k 2) (pT k 3) (pT k 4) * ‖∫ (x : Space), (starRingEnd ℂ) (hpoly (wO i) (wZ i) (wX i) (pT k 2) (pT k 3) (pT k 4) x * (lond (sa (wS i 0)) (sz (wS i 0)) (wX i)).f x) * (↑(Jf i x) * ↑u x)‖ ^ 2 else 0) ≤ …
  rw [sum_add_distrib, ← sum_div, sum_comm]; refine add_le_add (div_le_div_of_nonneg_right (sum_le_sum fun k _ => ?_) zero_le_two) (le_of_eq ?_)
  --> k : Fin 3;  x✝ : k ∈ univ
  --> ⊢ ∑ x ∈ range (nw * 3 + 1), Vq (fun x_1 => Jf x x_1 ^ 2) ((Pm k) u) ≤ ‖(Pm k) u‖ ^ 2
  · have m := fun w h => (win1 (w := w) (mem_range.1 h)).1.sq
    --> m : ∀ w ∈ range (nw * 3 + 1), Mu fun x => Jf w x ^ 2
    rw [← Mu.vsum _ m, ← one_mul (‖Pm k u‖ ^ 2), ← Vq_const]; /-> ⊢ Vq (fun x => ∑ i ∈ range (nw * 3 + 1), Jf i x ^ 2) ((Pm k) u) ≤ Vq (fun x => 1) ((Pm k) u) -/ exact (Mu.sum _ m).vle (Mu.const 1) (fun x => (ckAll x).1) _
  --> ⊢ (∑ x ∈ range (nw * 3 + 1), ∑ k ∈ range nP, if pT k 0 = 0 ∧ pT k 1 = x then KW x (pT k 2) (pT k 3) (pT k 4) * ‖∫ (x_1 : Space), (starRingEnd ℂ) (hpoly (wO x) (wZ x) (wX x) (pT k 2) (pT k 3) (pT k 4) x_1 * (lond (sa (wS x 0)) (sz (wS x 0)) (wX x)).f x_1) * (↑(Jf x x_1) * ↑u x_1)‖ ^ 2 else 0) = …
  rw [sum_comm]; simp only [sum_mul]; refine scong fun k => rcong fun w h => ?_
  --> k w : ℕ;  h : w < nw * 3 + 1
  --> ⊢ (if pT k 0 = 0 ∧ pT k 1 = w then KW w (pT k 2) (pT k 3) (pT k 4) * ‖∫ (x : Space), (starRingEnd ℂ) (hpoly (wO w) (wZ w) (wX w) (pT k 2) (pT k 3) (pT k 4) x * (lond (sa (wS w 0)) (sz (wS w 0)) (wX w)).f x) * (↑(Jf w x) * ↑u x)‖ ^ 2 else 0) = (if pT k 0 = 0 ∧ pT k 1 = w then KW w (pT k 2) (pT k 3) (pT k 4) else 0) * ‖inner ℂ (Fs 2 k) u‖ ^ 2
  split_ifs with e; swap; /-> e : ¬(pT k 0 = 0 ∧ pT k 1 = w)  ⊢ 0 = 0 * ‖inner ℂ (Fs 2 k) u‖ ^ 2 -/ simp
  --> e : pT k 0 = 0 ∧ pT k 1 = w  ⊢ … = KW w (pT k 2) (pT k 3) (pT k 4) * ‖inner ℂ (Fs 2 k) u‖ ^ 2
  simp only [SW.inner_def, Fs_win h e.1 e.2, map_mul, Complex.conj_ofReal, mul_assoc]
lemma cnt_sum {M : Type*} [AddCommMonoid M] [Module ℝ M] (hc : c < 3) (f : ℕ → M) : ∑ k ∈ range nP, Cnt c k • f k = ∑ b ∈ range (an c), f (ak c b) := by
  simp only [Cnt, sum_smul]; /-> ⊢ ∑ k ∈ range nP, ∑ i ∈ range (an c), (if ak c i = k then 1 else 0) • f k = ∑ b ∈ range (an c), f (ak c b) -/ exact sum_comm.trans (rcong fun b h => by simp [((fAk c hc).2.1 b h).1])
def chi (c b : ℕ) : Orb := (phs c).o (phi c b)
lemma at_in (hc : c < 3) {b} (h : b < an c) (u : SW) : inner ℂ (Fs 2 (ak c b)) u = conj (Complex.I ^ ypar (ya c b)) * inner ℂ (chi c b) u.o := by
  simp only [SW.inner_def, Orb.inner_def, Fs_at hc h, map_mul, mul_assoc, integral_const_mul, chi, SW.o_apply]
lemma lam_pos (hc : c < 3) (x) : 1 / 1000000000 < ptn (3 + c) x := sub_pos.1 (pos_of_mul_pos_right (one_pos.trans_le (ckLam hc x)) (omg_pos hc x).le)
set_option maxHeartbeats 800000 in
lemma one_body (u : SW) : 0 ≤ TAU * Tq u + Vq (ptn 1) u + ∑ c ∈ range 3, (∑ a ∈ range (an c), ∑ b ∈ range (an c), Del c a b * inner ℝ (inner ℂ (chi c a) u.o) (inner ℂ (chi c b) u.o) +
    -1 * ∫ x, ptn (3 + c) x * ‖u x - ∑ b ∈ range (an c), chi c b x * inner ℂ (chi c b) u.o‖ ^ 2) + ∑ m ∈ range nv, vD m * ‖inner ℂ (Fs 2 (vi m)) u‖ ^ 2 +
    qf nv nv glDm (fun m => inner ℂ (Fs 2 (vi m)) u) (fun m => inner ℂ (Fs 2 (vi m)) u) := by
  have m1 := ptn_mu (p := 1) (by omega); have m2 := ptn_mu (p := 2) (by omega)
  --> m1 : Mu (ptn 1);  m2 : Mu (ptn 2)
  obtain ⟨A, hA⟩ : ∃ A : SW →ₗ[ℂ] SW, ∀ v, A v = (TAU : ℂ) • To v + mu (ptn 1) v := ⟨(TAU : ℂ) • To + m1.L, fun _ => rfl⟩
  have Ar : ∀ u v, inner ℝ u (A v) = TAU * inner ℝ u (To v) + inner ℝ u (mu (ptn 1) v) := fun u v => by rw [hA, ← SW.rsmul, inner_add_right, real_inner_smul_right]
  have Aq : ∀ u, inner ℝ u (A u) = TAU * Tq u + Vq (ptn 1) u := fun u => by simp only [Ar, rinner_To, m1.vqr, real_inner_self_eq_norm_sq, Tq]
  have mw := (Mu.sum _ fun w h => (win1 (w := w) (mem_range.1 h)).2.1).cmul TAU
  --> mw : Mu fun x => TAU * ∑ i ∈ range (nw * 3 + 1), wfn i x
  have ml := fun c (h : c ∈ range 3) => (ptn_mu (p := 3 + c) (by rw [mem_range] at h; omega)).cmul (-(1 + sL c))
  --> ml : ∀ c ∈ range 3, Mu fun x => -(1 + sL c) * ptn (3 + c) x
  have w7 : ∀ v, mu (wgt 7) v = mu (ptn 2) (mu (ptn 1) v) := fun v => by ext x; rw [(wgt_mu (by omega)).ap]; /-> v : SW;  x : Space  ⊢ ↑(wgt 7 x) * ↑v x = ↑(mu (ptn 2) (mu (ptn 1) v)) x -/ simp [wgt, fWt 7, ptn_zero, m1.ap, m2.ap, mul_assoc]
  have w8 : ∀ v, mu (wgt 8) v = mu (ptn 2) (mu (ptn 1) (mu (ptn 1) v)) := fun v => by ext x; rw [(wgt_mu (by omega)).ap]; /-> v : SW;  x : Space  ⊢ ↑(wgt 8 x) * ↑v x = ↑(mu (ptn 2) (mu (ptn 1) (mu (ptn 1) v))) x -/ simp [wgt, fWt 8, m1.ap, m2.ap, mul_assoc]
  have cm : ∀ v, mu (ptn 1) (mu (ptn 2) v) = mu (ptn 2) (mu (ptn 1) v) := fun v => by ext x; simp only [m1.ap, m2.ap]; /-> v : SW;  x : Space  ⊢ ↑(ptn 1 x) * (↑(ptn 2 x) * ↑v x) = ↑(ptn 2 x) * (↑(ptn 1 x) * ↑v x) -/ ring
  obtain ⟨π, hπ⟩ : ∃ π : ℕ → ℂ, ∀ k, π k = inner ℂ (Fs 2 k) u := ⟨_, fun _ => rfl⟩
  have z0 := fun k h => (fZ k h).1; have z1 := fun k h => (fZ k h).2
  --> z0 : ∀ k < nP, ∀ t < zN 0 k, zX 0 k t < nT;  z1 : ∀ k < nP, ∀ t < zN 1 k, zX 1 k t < nP
  have key := lehmann A (fun u v => by simp only [Ar, rinner_To]; rw [← m1.adjr, real_inner_comm v]; simp only [real_inner_comm (Pm _ u)]) (mg := mgf) (Λ := fun c => ptn (3 + c)) sL KK
    ((mw.add m1).add (Mu.sum _ ml)) m2 (fun c h => ⟨ptn_mu (by omega), (fAk c h).1, fun x => by linarith [lam_pos h x]⟩) (fun x => (ckAll x).2) nT nP (Fs 0) (Fs 2) (fun c k => (Cnt c k : ℂ) • Fs 2 k)
    (fun u => by
      --> hπ : ∀ (k : ℕ), π k = inner ℂ (Fs 2 k) u✝
      --> ⊢ Vq mgf u + ∑ c ∈ range 3, (1 + sL c) * Vq (ptn (3 + c)) u ≤ inner ℝ u (A u) + ∑ k ∈ range nP, KK k * ‖inner ℂ (Fs 2 k) u‖ ^ 2
      unfold mgf; rw [(mw.add m1).vadd (Mu.sum _ ml), mw.vadd m1, Mu.vsum _ ml, Aq]; simp only [Vq_cmul]; simp only [neg_mul, sum_neg_distrib]; /-> ⊢ TAU * Vq (fun x => ∑ i ∈ range (nw * 3 + 1), wfn i x) u + Vq (ptn 1) u + -∑ x ∈ range 3, (1 + sL x) * Vq (ptn (3 + x)) u + … ≤ TAU * Tq u + Vq (ptn 1) u + … -/ linarith [crude u])
    (H := MH) (R := MR) (S := fun k j => MS j k) (RP := fun k i => TAU * Mt 2 2 k 1 i + Mt 7 2 k 0 i) (O := MO) (L0 := fun c i j => Mt (3 + c) 0 i 0 j) (L1 := ML1) (L2 := ML2)
    (fun i a j b => by
      --> i : ℕ;  a : i < nT;  j : ℕ;  b : j < nT  ⊢ inner ℂ (Fs 0 i) (A (Fs 0 j)) = ↑(MH i j)
      rw [MH]; push_cast; /-> ⊢ inner ℂ (Fs 0 i) (A (Fs 0 j)) = ↑TAU * ↑(Mt 0 1 j 0 i) + ↑(Mt 1 0 j 0 i) -/ rw [← Mt_ok' (by omega) (by omega) (by omega) (by exact b) (by exact a), ← Mt_ok' (by omega) (by omega) (by omega) (by exact b) (by exact a), mu_w0, wgt_lo (by omega), hA, Fs_To b, inner_add_right, inner_smul_right])
    (fun i a j b => by
      --> i : ℕ;  a : i < nT;  j : ℕ;  b : j < nT  ⊢ inner ℂ (A (Fs 0 i)) (mu (ptn 2) (A (Fs 0 j))) = ↑(MR i j)
      rw [MR]; push_cast; rw [← Mt_ok' (w := 7) (i := j) (by omega) (by omega) (by omega) (by exact b) (by exact a)]
      --> ⊢ … = ↑TAU * (↑TAU * ↑(Mt 2 1 i 1 j) + ↑(Mt 7 1 i 0 j)) + (↑TAU * inner ℂ (Fs 0 i) (mu (wgt 7) (Fs 1 j)) + ↑(Mt 8 0 i 0 j))
      iterate 3 rw [← Mt_ok (by omega) (by omega) (by omega) (by exact a) (by exact b)]
      --> ⊢ … = ↑TAU * (↑TAU * inner ℂ (Fs 1 i) (mu (wgt 2) (Fs 1 j)) + inner ℂ (Fs 1 i) (mu (wgt 7) (Fs 0 j))) + (… + inner ℂ (Fs 0 i) (mu (wgt 8) (Fs 0 j)))
      rw [← m2.adj, hA (Fs 0 j), inner_add_right, inner_smul_right, m2.adj, m2.adj]
      --> ⊢ ↑TAU * inner ℂ (A (Fs 0 i)) (mu (ptn 2) (To (Fs 0 j))) + inner ℂ (A (Fs 0 i)) (mu (ptn 2) (mu (ptn 1) (Fs 0 j))) = …
      simp only [hA, Fs_To a, Fs_To b, w7, w8, wgt_lo (show 2 < 7 by omega), inner_add_left, inner_smul_left, Complex.conj_ofReal, m1.adj, cm]; ring)
    (fun i a j b => by rw [MS, ← Mt_ok (by omega) (by omega) (by omega) (by exact a) (by exact b), mu_w0])
    (fun i a j b => by
      --> i : ℕ;  a : i < nP;  j : ℕ;  b : j < nT
      --> ⊢ inner ℂ (Fs 2 i) (mu (ptn 2) (A (Fs 0 j))) = ↑(TAU * Mt 2 2 i 1 j + Mt 7 2 i 0 j)
      push_cast; iterate 2 rw [← Mt_ok (by omega) (by omega) (by omega) (by exact a) (by exact b)]
      --> ⊢ … = ↑TAU * inner ℂ (Fs 2 i) (mu (wgt 2) (Fs 1 j)) + inner ℂ (Fs 2 i) (mu (wgt 7) (Fs 0 j))
      rw [← m2.adj, hA, inner_add_right, inner_smul_right, m2.adj, m2.adj, Fs_To b, w7, wgt_lo (by omega)])
    (fun i a j b => by
      --> i : ℕ;  a : i < nP;  j : ℕ;  b : j < nP  ⊢ inner ℂ (Fs 2 i) (mu (ptn 2) (Fs 2 j)) = ↑(MO i j)
      rw [← wgt_lo (by omega), MO]; split_ifs with h
      --> h : j ≤ i  ⊢ inner ℂ (Fs 2 i) (mu (wgt 2) (Fs 2 j)) = ↑(MO0 i j)
      · rw [MO0, if_pos h]; /-> ⊢ inner ℂ (Fs 2 i) (mu (wgt 2) (Fs 2 j)) = ↑(Mt 2 2 i 2 j) -/ exact Mt_ok (by omega) (by omega) (by omega) a b
      --> h : ¬j ≤ i  ⊢ inner ℂ (Fs 2 i) (mu (wgt 2) (Fs 2 j)) = ↑(MO0 j i)
      · rw [MO0, if_pos (by omega)]; /-> ⊢ inner ℂ (Fs 2 i) (mu (wgt 2) (Fs 2 j)) = ↑(Mt 2 2 j 2 i) -/ exact Mt_ok' (by omega) (by omega) (by omega) b a)
    (fun c h i a j b => by rw [← wgt_lo (by omega)]; /-> c : ℕ;  h : c < 3;  i : ℕ;  a : i < nT;  j : ℕ;  b : j < nT  ⊢ inner ℂ (Fs 0 i) (mu (wgt (3 + c)) (Fs 0 j)) = ↑(Mt (3 + c) 0 i 0 j) -/ exact Mt_ok (by omega) (by omega) (by omega) a b)
    (fun c h i a j b => by rw [← wgt_lo (by omega), inner_smul_left, Mt_ok (by omega) (by omega) (by omega) (by exact a) (by exact b), ML1, zsk]; /-> c : ℕ;  h : c < 3;  i : ℕ;  a : i < nP;  j : ℕ;  b : j < nT  ⊢ (starRingEnd ℂ) ↑(Cnt c i) * ↑(Mt (3 + c) 2 i 0 j) = ↑(Cnt c i * Mt (3 + c) 2 i 0 j) -/ simp)
    (fun c h i a j b => by
      --> c : ℕ;  h : c < 3;  i : ℕ;  a : i < nP;  j : ℕ;  b : j < nP
      --> ⊢ inner ℂ (↑(Cnt c i) • Fs 2 i) (mu (ptn (3 + c)) (↑(Cnt c j) • Fs 2 j)) = ↑(ML2 c i j)
      rw [← wgt_lo (by omega), inner_smul_left, ← (wgt_mu (by omega)).adj, inner_smul_right, (wgt_mu (by omega)).adj, Mt_ok (by omega) (by omega) (by omega) (by exact a) (by exact b), ML2, zsk, zsk]; /-> ⊢ (starRingEnd ℂ) ↑(Cnt c i) * (↑(Cnt c j) * ↑(Mt (3 + c) 2 i 2 j)) = ↑(Cnt c i * (Cnt c j * Mt (3 + c) 2 i 2 j)) -/ simp)
    u π hπ (spv nP (zN 0) (zX 0) (zV 0) π) (spv nP (zN 1) (zX 1) (zV 1) π)
  have pos := qf_pos fQ π
  --> pos : 0 ≤ qf nP nP (fun l k => (MQ l k + ∑ c ∈ range 3, MD c l k + if l = k then ∑ m ∈ range nv, if vi m = l then vD m else 0 else 0) + glDP l k) π π
  have tr : ∀ n (M : ℕ → ℕ → ℝ) y, qf n nP (fun i k => M k i) y π = qf nP n M π y := fun n M y => qf_comm ..
  simp only [MQ, qf_add, qf_sub] at pos
  rw [← qf_spv z0 (zV 0) π nP (fun i k => BU k i), ← qf_spv z1 (zV 1) π nP (fun i k => BL k i)] at pos
  simp only [BU, BL, qf_add, qf_sub, qf_mul] at pos
  rw [← qf_spv' z0 (zV 0) π nT Muu, ← qf_spv' z0 (zV 0) π nP Mlu, ← qf_spv' z1 (zV 1) π nP MO, tr _ Mpu] at pos
  have eu : (fun i j => MH i j - MR i j - ∑ k ∈ range nP, KK k * (MS i k * MS j k) - ∑ c ∈ range 3, (1 + 1 / sL c) * Mt (3 + c) 0 i 0 j) = Muu := by
    ext i j; simp only [Muu, MKS, mul_assoc]; split_ifs with h; /-> i j : ℕ;  h : fPar 0 i = fPar 0 j  ⊢ … = MH i j - MR i j - ∑ k ∈ range nP, KK k * (MS i k * MS j k) - ∑ c ∈ range 3, (1 + 1 / sL c) * Mt (3 + c) 0 i 0 j -/ rfl
    --> i j : ℕ;  h : ¬fPar 0 i = fPar 0 j
    --> ⊢ … = MH i j - MR i j - 0 - ∑ c ∈ range 3, (1 + 1 / sL c) * Mt (3 + c) 0 i 0 j
    rw [sum_eq_zero (s := range nP) fun k _ => by simp only [MS, Mt]; /-> k : ℕ;  x✝ : k ∈ range nP  ⊢ KK k * ((if fPar 2 k = fPar 0 i then ∑ t ∈ range (Fn 2 k), Mt1 0 2 k 0 i t (Fc 2 k t) else 0) * if fPar 2 k = fPar 0 j then ∑ t ∈ range (Fn 2 k), Mt1 0 2 k 0 j t (Fc 2 k t) else 0) = 0 -/ split_ifs <;> first | omega | simp]
  rw [eu, show (fun k i => TAU * Mt 2 2 k 1 i + Mt 7 2 k 0 i - MS i k) = Mlu from rfl, show (fun k i => KK k * MS i k + ∑ c ∈ range 3, (1 + 1 / sL c) * ML1 c k i) = Mpu from rfl, qf_add, Aq] at key
  have ii : ∀ n : ℕ, conj (Complex.I ^ n) * Complex.I ^ n = 1 := fun n => by rw [Complex.conj_mul']; /-> n : ℕ  ⊢ ↑‖Complex.I ^ n‖ ^ 2 = 1 -/ simp
  have e1 : ∑ c ∈ range 3, Vq (ptn (3 + c)) (u - lc nP π fun k => (Cnt c k : ℂ) • Fs 2 k) = ∑ c ∈ range 3, ∫ x, ptn (3 + c) x * ‖u x - ∑ b ∈ range (an c), chi c b x * inner ℂ (chi c b) u.o‖ ^ 2 := rcong fun c h => by
    --> c : ℕ;  h : c < 3  ⊢ Vq (ptn (3 + c)) (u - lc nP π fun k => ↑(Cnt c k) • Fs 2 k) = …
    have : ∀ x, lc nP π (fun k => (Cnt c k : ℂ) • Fs 2 k) x = ∑ b ∈ range (an c), chi c b x * inner ℂ (chi c b) u.o := fun x => by
      --> x : Space
      --> ⊢ ↑(lc nP π fun k => ↑(Cnt c k) • Fs 2 k) x = ∑ b ∈ range (an c), ↑(chi c b) x * inner ℂ (chi c b) u.o
      refine Eq.trans ?_ ((cnt_sum h fun k => π k * Fs 2 k x).trans (rcong fun b k => ?_))
      --> ⊢ ↑(lc nP π fun k => ↑(Cnt c k) • Fs 2 k) x = ∑ k ∈ range nP, Cnt c k • (π k * ↑(Fs 2 k) x)
      · simp only [lc, SW.sum_apply, SW.smul_apply, Complex.real_smul]; /-> ⊢ ∑ i ∈ range nP, π i * (↑(Cnt c i) * ↑(Fs 2 i) x) = ∑ x_1 ∈ range nP, ↑(Cnt c x_1) * (π x_1 * ↑(Fs 2 x_1) x) -/ sr
      --> b : ℕ;  k : b < an c  ⊢ π (ak c b) * ↑(Fs 2 (ak c b)) x = ↑(chi c b) x * inner ℂ (chi c b) u.o
      · rw [hπ, at_in h k, Fs_at h k, mul_mul_mul_comm, ii, chi]; /-> ⊢ 1 * (inner ℂ ((phs c).o (phi c b)) u.o * ↑((phs c).o (phi c b)) x) = ↑((phs c).o (phi c b)) x * inner ℂ ((phs c).o (phi c b)) u.o -/ ring
    simp only [Vq, SW.sub_apply, this]
  have e2 : qf nP nP (fun l k => ∑ c ∈ range 3, MD c l k) π π = ∑ c ∈ range 3, ∑ a ∈ range (an c), ∑ b ∈ range (an c), Del c a b * inner ℝ (inner ℂ (chi c a) u.o) (inner ℂ (chi c b) u.o) := by
    rw [qf_sum]; refine rcong fun c h => ?_
    --> c : ℕ;  h : c < 3  ⊢ qf nP nP (MD c) π π = …
    have s := cnt_sum (M := ℝ) h; simp only [smul_eq_mul] at s
    --> s : ∀ (f : ℕ → ℝ), ∑ x ∈ range nP, Cnt c x * f x = ∑ b ∈ range (an c), f (ak c b)
    simp only [qf, MD, zsk, mul_assoc, ← mul_sum, s]; refine rcong fun a p => rcong fun b q => ?_
    --> a : ℕ;  p : a < an c;  b : ℕ;  q : b < an c
    --> ⊢ Del c (pT (ak c a) 2) (pT (ak c b) 2) * inner ℝ (π (ak c a)) (π (ak c b)) = …
    rw [((fAk c h).2.1 a p).2.2.2, ((fAk c h).2.1 b q).2.2.2, hπ, hπ, at_in h p, at_in h q, Del]; split_ifs with e; swap; /-> e : ¬ya c a = ya c b  ⊢ 0 * inner ℝ ((starRingEnd ℂ) (Complex.I ^ ypar (ya c a)) * inner ℂ (chi c a) u.o) ((starRingEnd ℂ) (Complex.I ^ ypar (ya c b)) * inner ℂ (chi c b) u.o) = 0 * … -/ simp only [zero_mul]
    --> e : ya c a = ya c b
    --> ⊢ Dr0 c (lq c a) (na c a) (na c b) * inner ℝ ((starRingEnd ℂ) (Complex.I ^ ypar (ya c a)) * inner ℂ (chi c a) u.o) ((starRingEnd ℂ) (Complex.I ^ ypar (ya c b)) * inner ℂ (chi c b) u.o) = Dr0 c (lq c a) (na c a) (na c b) * …
    rw [e, Complex.inner, Complex.inner, map_mul, Complex.conj_conj, mul_mul_mul_comm, ii, one_mul]
  have e3 : qf nP nP (fun l k => if l = k then ∑ m ∈ range nv, if vi m = l then vD m else 0 else 0) π π = ∑ m ∈ range nv, vD m * ‖inner ℂ (Fs 2 (vi m)) u‖ ^ 2 := by
    simp only [qf_diag, sum_mul, ← hπ, real_inner_self_eq_norm_sq]; /-> ⊢ ∑ x ∈ range nP, ∑ i ∈ range nv, (if vi i = x then vD i else 0) * ‖π x‖ ^ 2 = ∑ x ∈ range nv, vD x * ‖π (vi x)‖ ^ 2 -/ exact sum_comm.trans (rcong fun m h => by simp [(fVi m h).1])
  have e4 : qf nP nP glDP π π = qf nv nv glDm (fun m => inner ℂ (Fs 2 (vi m)) u) (fun m => inner ℂ (Fs 2 (vi m)) u) := by
    have : ∀ l k, glDP l k = ∑ m ∈ range nv, ∑ n ∈ range nv, if vi m = l then if vi n = k then glDm m n else 0 else 0 := fun l k => scong fun m => by rw [sum_ite_irrel, sum_const_zero]
    rw [funext₂ this, qf_sum]; refine rcong fun m a => ?_; rw [qf_sum]; refine rcong fun n b => ?_
    --> m : ℕ;  a : m < nv;  n : ℕ;  b : n < nv
    --> ⊢ qf nP nP (fun a b => if vi m = a then if vi n = b then glDm m n else 0 else 0) π π = glDm m n * inner ℝ ((fun m => inner ℂ (Fs 2 (vi m)) u) m) ((fun m => inner ℂ (Fs 2 (vi m)) u) n)
    simp only [qf, hπ, ite_mul, zero_mul, sum_ite_irrel, sum_const_zero, sum_ite_eq, mem_range, (fVi m a).1, (fVi n b).1, if_true]
  rw [sum_add_distrib, ← mul_sum]; /-> ⊢ 0 ≤ TAU * Tq u + Vq (ptn 1) u + (∑ x ∈ range 3, ∑ a ∈ range (an x), ∑ b ∈ range (an x), Del x a b * inner ℝ (inner ℂ (chi x a) u.o) (inner ℂ (chi x b) u.o) + -1 * ∑ i ∈ range 3, ∫ (x : Space), ptn (3 + i) x * ‖↑u x - ∑ b ∈ range (an i), ↑(chi i b) x * inner ℂ (chi i b) u.o‖ ^ 2) + … + … -/ linarith
lemma VG_ok {m n} (a : m < nv) (b : n < nv) : inner ℂ (Fs 2 (vi m)) (Fs 2 (vi n)) = VG m n := by
  rw [VG, ← Mt_ok (by omega) (by omega) (by omega) (by exact (fVi m a).1) (by exact (fVi n b).1), mu_w0]
lemma up_bessel (u : SW) : ∑ m ∈ range nv, vT m * ‖inner ℂ (Fs 2 (vi m)) u‖ ^ 2 + qf nv nv glDm (fun m => inner ℂ (Fs 2 (vi m)) u) (fun m => inner ℂ (Fs 2 (vi m)) u) ≤ 13 / 10 * ‖u‖ ^ 2 := by
  obtain ⟨π, hπ⟩ : ∃ π : ℕ → ℂ, ∀ m, inner ℂ (Fs 2 (vi m)) u = π m := ⟨_, fun _ => rfl⟩
  have p := qf_pos fUp π
  --> p : 0 ≤ qf nv nv (fun m n => (13 / 10 * (2 * upC m n - upG m n) - if m = n then vT m else 0) - glDm m n) π π
  have q := lc_inner (n := nv) (m := nv) (f := fun m => ∑ a ∈ range nv, (upC m a : ℂ) • Fs 2 (vi a)) (g := fun m => ∑ a ∈ range nv, (upC m a : ℂ) • Fs 2 (vi a)) (M := upG)
    (fun i _ j _ => by
      --> i : ℕ;  x✝¹ : i < nv;  j : ℕ;  x✝ : j < nv
      --> ⊢ inner ℂ (∑ a ∈ range nv, ↑(upC i a) • Fs 2 (vi a)) (∑ a ∈ range nv, ↑(upC j a) • Fs 2 (vi a)) = ↑(upG i j)
      simp only [upG, upH]; push_cast; rw [sum_inner]; refine rcong fun a k => ?_; rw [inner_smul_left, Complex.conj_ofReal, inner_sum]
      --> a : ℕ;  k : a < nv
      --> ⊢ ↑(upC i a) * ∑ i ∈ range nv, inner ℂ (Fs 2 (vi a)) (↑(upC j i) • Fs 2 (vi i)) = ↑(upC i a) * ∑ x ∈ range nv, ↑(upC j x) * ↑(VG a x)
      exact congrArg _ (rcong fun b l => by rw [inner_smul_right, VG_ok k l])) π π
  --> q : inner ℝ (lc nv π fun m => ∑ a ∈ range nv, ↑(upC m a) • Fs 2 (vi a)) (lc nv π fun m => ∑ a ∈ range nv, ↑(upC m a) • Fs 2 (vi a)) = qf nv nv upG π π
  have r : inner ℝ (lc nv π fun m => ∑ a ∈ range nv, (upC m a : ℂ) • Fs 2 (vi a)) u = qf nv nv upC π π := by
    simp only [SW.rinner, lc, sum_inner, inner_smul_left, hπ, Complex.conj_ofReal, mul_sum, Complex.re_sum, qf, cin]; sc; simp; /-> x✝¹ x✝ : ℕ  ⊢ (π x✝¹).re * (upC x✝¹ x✝ * (π x✝).re) + (π x✝¹).im * (upC x✝¹ x✝ * (π x✝).im) = upC x✝¹ x✝ * ((π x✝¹).re * (π x✝).re + (π x✝¹).im * (π x✝).im) -/ ring
  generalize lc nv π _ = v at *
  --> v : SW;  q : inner ℝ v v = qf nv nv upG π π;  r : inner ℝ v u = qf nv nv upC π π
  have := real_inner_self_nonneg (x := u - v)
  --> this : 0 ≤ inner ℝ (u - v) (u - v)
  simp only [inner_sub_left, inner_sub_right] at this
  --> this : 0 ≤ inner ℝ u u - inner ℝ v u - (inner ℝ u v - inner ℝ v v)
  simp only [qf_sub, qf_mul, qf_diag] at p; rw [real_inner_comm v u] at this
  --> this : 0 ≤ inner ℝ u u - inner ℝ v u - (inner ℝ v u - inner ℝ v v)
  --> p : 0 ≤ 13 / 10 * (2 * qf nv nv upC π π - qf nv nv upG π π) - ∑ i ∈ range nv, vT i * inner ℝ (π i) (π i) - qf nv nv glDm π π
  simp only [real_inner_self_eq_norm_sq, hπ] at p q this ⊢; /-> p : 0 ≤ 13 / 10 * (2 * qf nv nv upC π π - qf nv nv upG π π) - ∑ x ∈ range nv, vT x * ‖π x‖ ^ 2 - qf nv nv glDm π π;  q : ‖v‖ ^ 2 = qf nv nv upG π π;  this : 0 ≤ ‖u‖ ^ 2 - inner ℝ v u - (inner ℝ v u - ‖v‖ ^ 2)  ⊢ (∑ x ∈ range nv, vT x * ‖π x‖ ^ 2 + qf nv nv glDm (fun m => π m) fun m => π m) ≤ 13 / 10 * ‖u‖ ^ 2 -/ linarith
lemma one_spin {Ψ σ Ex} (D : Dens Ψ σ Ex) (n : ‖Ψ‖ = 1) {t} (T : Ex Tq t) {s : ℝ} (s0 : 0 ≤ s) (s1 : s ≤ 1) : 0 ≤ TAU * t + (∫ x, ptn 1 x * ‖pt σ x Ψ‖ ^ 2) +
    ∑ c ∈ range 3, (∑ a ∈ range (an c), ∑ b ∈ range (an c), Del c a b * inner ℝ (ann σ (chi c a) Ψ) (ann σ (chi c b) Ψ) +
      -1 * ∫ x, ptn (3 + c) x * ‖pt σ x Ψ - ∑ b ∈ range (an c), chi c b x • ann σ (chi c b) Ψ‖ ^ 2) + s * (∫ x, 13 / 10 * ‖pt σ x Ψ‖ ^ 2) + ∑ m ∈ range nv, (vD m - s * vT m) * VG m m +
    (1 - s) * ∑ m ∈ range nv, ∑ n ∈ range nv, glDm m n * inner ℝ (ann σ (Fs 2 (vi m)).o Ψ) (ann σ (Fs 2 (vi n)).o Ψ) := by
  have V : ∀ {V}, Bd V → Ex (Vq V) (∫ x, V x * ‖pt σ x Ψ‖ ^ 2) := fun b => by have := D.res b 0 0; simp only [sum_range_zero, sub_zero] at this; /-> V✝ : Space → ℝ;  b : Bd V✝;  this : Ex (fun u => ∫ (x : Space), V✝ x * ‖↑u x‖ ^ 2) (∫ (x : Space), V✝ x * ‖(pt σ x) Ψ‖ ^ 2)  ⊢ Ex (Vq V✝) (∫ (x : Space), V✝ x * ‖(pt σ x) Ψ‖ ^ 2) -/ exact this
  refine (D.pos (D.add (D.add (D.add (D.add (D.add (D.cmul TAU T) (V (ptn_bd (p := 1) (by omega)))) (D.sum 3 fun c h => D.add (D.sum (an c) fun a _ => D.sum (an c) fun b _ => D.cmul (Del c a b) (D.gam (chi c a) (chi c b)))
    (D.cmul (-1) (D.res (ptn_bd (p := 3 + c) (by omega)) (an c) (chi c))))) (D.cmul s (V (Bd.const (13 / 10))))) (D.sum nv fun m _ => D.cmul (vD m - s * vT m) (D.gam (Fs 2 (vi m)).o (Fs 2 (vi m)).o)))
    (D.cmul (1 - s) (D.sum nv fun m _ => D.sum nv fun n _ => D.cmul (glDm m n) (D.gam (Fs 2 (vi m)).o (Fs 2 (vi n)).o)))) fun u => ?_).trans
    (add_le_add (add_le_add le_rfl (rle fun m h => mul_le_mul_of_nonneg_left ?_ (by nlinarith [(fVi m h).2]))) le_rfl)
  --> u : SW  ⊢ (long)
  · have e : ∀ v : SW, inner ℂ v.o u.o = inner ℂ v u := fun _ => rfl
    simp only [e, real_inner_self_eq_norm_sq, sub_mul, sum_sub_distrib, mul_assoc s, ← mul_sum, Vq_const]
    have a := one_body u; have b := mul_le_mul_of_nonneg_left (up_bessel u) s0; simp only [qf] at a b; /-> b : s * (∑ m ∈ range nv, vT m * ‖inner ℂ (Fs 2 (vi m)) u‖ ^ 2 + ∑ x ∈ range nv, ∑ x_1 ∈ range nv, glDm x x_1 * inner ℝ (inner ℂ (Fs 2 (vi x)) u) (inner ℂ (Fs 2 (vi x_1)) u)) ≤ s * (13 / 10 * ‖u‖ ^ 2)  ⊢ (long) -/ linarith
  --> m : ℕ;  h : m < nv  ⊢ inner ℝ (((ann σ) (Fs 2 (vi m)).o) Ψ) (((ann σ) (Fs 2 (vi m)).o) Ψ) ≤ VG m m
  · have := inner_self_nonneg (𝕜 := ℂ) (x := cre σ (Fs 2 (vi m)).o Ψ)
    --> this : 0 ≤ RCLike.re (inner ℂ (((cre σ) (Fs 2 (vi m)).o) Ψ) (((cre σ) (Fs 2 (vi m)).o) Ψ))
    rw [cre_adj, ann_cre, if_pos rfl, show inner ℂ (Fs 2 (vi m)).o (Fs 2 (vi m)).o = _ from VG_ok h h, inner_sub_right, inner_smul_right, map_sub, inner_re_symm Ψ (cre σ _ _), cre_adj] at this
    --> this : 0 ≤ RCLike.re (↑(VG m m) * inner ℂ Ψ Ψ) - RCLike.re (inner ℂ (((ann σ) (Fs 2 (vi m)).o) Ψ) (((ann σ) (Fs 2 (vi m)).o) Ψ))
    simpa [n, ← Complex.ofReal_pow] using this
end
end PartL
section PartGA
open MeasureTheory ComplexConjugate Finset
noncomputable section
lemma HI.p3 {f g h : ℝ → ℝ} {a b c} (A : HI f a) (B : HI g b) (C : HI h c) : HI (fun t : Fin 3 → ℝ => f (t 0) * g (t 1) * h (t 2)) (a * b * c) := by
  have e : (fun t : Fin 3 → ℝ => f (t 0) * g (t 1) * h (t 2)) = fun t => ∏ k, ![f, g, h] k (t k) := by ext; /-> x✝ : Fin 3 → ℝ  ⊢ f (x✝ 0) * g (x✝ 1) * h (x✝ 2) = ∏ k, ![f, g, h] k (x✝ k) -/ simp [Fin.prod_univ_three]
  rw [e]; refine ⟨Integrable.fintype_prod fun k => by fin_cases k; exacts [A.1, B.1, C.1], ?_⟩
  --> ⊢ ∫ (x : Fin 3 → ℝ), (fun t => ∏ k, ![f, g, h] k (t k)) x = a * b * c
  rw [integral_fintype_prod_volume_eq_prod]; /-> ⊢ ∏ i, ∫ (x : ℝ), ![f, g, h] i x = a * b * c -/ simp [Fin.prod_univ_three, A.2, B.2, C.2]
lemma onsager2 {a c : ℝ} (ha : 0 < a) (hc : 0 < c) (n : ℕ) (v e z X : ℕ → ℝ) (h : ∀ m < n, 0 < e m ∧ e m < 2 * a ∧ 0 < z m ∧ z m < 2 * a) (N R : ℕ)
    {U : ℕ → (Fin 3 → ℝ) → ℝ} {F : ℕ → Space → ℝ} {G : ℕ → ℕ → ℝ} (hG : ∀ r s, HI (fun t => U r t * U s t) (G r s)) (hF : ∀ r (x : Space), HI (fun t => g3 (fun _ => 2 * a) (fun k => x k) t * U r t) (F r x))
    (hI : ∀ r A X, (∀ k, 0 < A k) → Integrable fun t => g3 A X t * U r t) : ∃ T : ℕ → ℝ, ∀ (x : Fin N → Space) (y : ℕ → ℝ),
    ∑ i, ∑ m ∈ range n, v m * gr (e m) (z m) (X m) (x i) - onsE a c n v e z X + (∑ r ∈ range R, y r * (∑ i, F r (x i) - T r) - (∑ r ∈ range R, ∑ s ∈ range R, y r * (ov (2 * a) (2 * a) 0 ^ 3 / c * G r s) * y s) / 2) ≤ (∑ i, ∑ j, c * Real.exp (-a * ‖x i - x j‖ ^ 2)) / 2 := by
  refine ⟨fun r => ov (2 * a) (2 * a) 0 ^ 3 / c * ∑ m ∈ range n, v m / (ov (dcv a (e m)) (2 * a) 0 ^ 2 * ov (dcv a (z m)) (2 * a) 0) * ∫ t, g3 ![dcv a (e m), dcv a (e m), dcv a (z m)] ![X m, 0, 0] t * U r t, fun x y => ?_⟩
  --> x : Fin N → Space;  y : ℕ → ℝ
  --> ⊢ … + (∑ r ∈ range R, y r * (∑ i, F r (x i) - (fun r => ov (2 * a) (2 * a) 0 ^ 3 / c * ∑ m ∈ range n, v m / (ov (dcv a (e m)) (2 * a) 0 ^ 2 * ov (dcv a (z m)) (2 * a) 0) * ∫ (t : Fin 3 → ℝ), g3 ![dcv a (e m), dcv a (e m), dcv a (z m)] ![X m, 0, 0] t * U r t) r) - …) ≤ …
  have dp : ∀ {e}, 0 < e → e < 2 * a → 0 < dcv a e ∧ ∀ d, ov (dcv a e) (2 * a) d = ov (dcv a e) (2 * a) 0 * Real.exp (-e * d ^ 2) := fun {e} p q => by
    --> h : ∀ m < n, 0 < e✝ m ∧ e✝ m < 2 * a ∧ 0 < z m ∧ z m < 2 * a;  e : ℝ;  p : 0 < e;  q : e < 2 * a
    --> ⊢ 0 < dcv a e ∧ ∀ (d : ℝ), ov (dcv a e) (2 * a) d = ov (dcv a e) (2 * a) 0 * Real.exp (-e * d ^ 2)
    have := sub_pos.2 q
    --> this : 0 < 2 * a - e
    have k : 0 < dcv a e := by unfold dcv; positivity
    have : dcv a e * (2 * a) / (dcv a e + 2 * a) = e := by rw [div_eq_iff (by positivity), dcv]; field_simp; ring
    exact ⟨k, by simp [ov, this]⟩
  have p := fun m k => dp (h m k).1 (h m k).2.1
  --> p : ∀ m < n, 0 < dcv a (e m) ∧ ∀ (d : ℝ), ov (dcv a (e m)) (2 * a) d = ov (dcv a (e m)) (2 * a) 0 * Real.exp (-e m * d ^ 2)
  have q := fun m k => dp (h m k).2.2.1 (h m k).2.2.2
  --> q : ∀ m < n, 0 < dcv a (z m) ∧ ∀ (d : ℝ), ov (dcv a (z m)) (2 * a) d = ov (dcv a (z m)) (2 * a) 0 * Real.exp (-z m * d ^ 2)
  let w := fun m => v m / (ov (dcv a (e m)) (2 * a) 0 ^ 2 * ov (dcv a (z m)) (2 * a) 0)
  let u := fun m => g3 ![dcv a (e m), dcv a (e m), dcv a (z m)] ![X m, 0, 0]
  let f := fun i => g3 (fun _ => 2 * a) fun k => x i k
  obtain ⟨κ, hκ⟩ : ∃ κ, ov (2 * a) (2 * a) 0 ^ 3 = κ := ⟨_, rfl⟩
  have κ0 : 0 < κ := hκ ▸ pow_pos (ov_pos (by positivity) _) 3
  have fs : ∀ {F : Fin N → (Fin 3 → ℝ) → ℝ} {a : Fin N → ℝ}, (∀ i, HI (F i) (a i)) → HI (fun t => ∑ i, F i t) (∑ i, a i) := fun h =>
    ⟨integrable_finset_sum _ fun i _ => (h i).1, by rw [integral_finset_sum _ fun i _ => (h i).1]; simp only [(h _).2]⟩
  have i1 : ∀ i j, HI (fun t => f i t * f j t) (κ * Real.exp (-a * ‖x i - x j‖ ^ 2)) := fun i j => (g3_int _ _ _ _ fun _ => by positivity).congr (fun _ => rfl) (by
    --> i j : Fin N
    --> ⊢ ∏ k, ov (2 * a) (2 * a) ((x i).ofLp k - (x j).ofLp k) = κ * Real.exp (-a * ‖x i - x j‖ ^ 2)
    have : 2 * a * (2 * a) / (2 * a + 2 * a) = a := by field_simp; ring
    simp only [← hκ, Fin.prod_univ_three, ov, this, nsq, mul_add, Real.exp_add]; simp; ring)
  have i2 : ∀ i, ∀ m < n, HI (fun t => f i t * (w m * u m t)) (v m * gr (e m) (z m) (X m) (x i)) := fun i m k => by
    --> i : Fin N;  m : ℕ;  k : m < n
    --> ⊢ HI (fun t => f i t * (w m * u m t)) (v m * gr (e m) (z m) (X m) (x i))
    have a1 := (p m k).1; have a2 := (q m k).1
    --> a1 : 0 < dcv a (e m);  a2 : 0 < dcv a (z m)
    refine ((g3_int ![dcv a (e m), dcv a (e m), dcv a (z m)] (fun _ => 2 * a) ![X m, 0, 0] (fun k => x i k) fun k => by
      --> k : Fin 3  ⊢ 0 < ![dcv a (e m), dcv a (e m), dcv a (z m)] k + 2 * a
      fin_cases k <;> simp <;> positivity).cmul (w m)).congr (fun _ => by simp only [f, u]; ring) ?_
    --> ⊢ w m * ∏ k, ov (![dcv a (e m), dcv a (e m), dcv a (z m)] k) (2 * a) (![X m, 0, 0] k - (x i).ofLp k) = v m * gr (e m) (z m) (X m) (x i)
    have b1 := ov_pos (show 0 < dcv a (e m) + 2 * a by positivity) 0; have b2 := ov_pos (show 0 < dcv a (z m) + 2 * a by positivity) 0
    --> b1 : 0 < ov (dcv a (e m)) (2 * a) 0;  b2 : 0 < ov (dcv a (z m)) (2 * a) 0
    simp only [Fin.prod_univ_three, Matrix.cons_val, (p m k).2 (_ - _), (q m k).2 (_ - _), w]
    --> ⊢ v m / (ov (dcv a (e m)) (2 * a) 0 ^ 2 * ov (dcv a (z m)) (2 * a) 0) * (ov (dcv a (e m)) (2 * a) 0 * Real.exp (-e m * (X m - (x i).ofLp 0) ^ 2) * (ov (dcv a (e m)) (2 * a) 0 * Real.exp (-e m * (0 - (x i).ofLp 1) ^ 2)) * (ov (dcv a (z m)) (2 * a) 0 * Real.exp (-z m * (0 - (x i).ofLp 2) ^ 2))) = v m * gr (e m) (z m) (X m) (x i)
    rw [show gr (e m) (z m) (X m) (x i) = Real.exp (-e m * (X m - x i 0) ^ 2) * Real.exp (-e m * (0 - x i 1) ^ 2) * Real.exp (-z m * (0 - x i 2) ^ 2) by
      simp only [gr, ← Real.exp_add]; congr 1; ring]
    --> ⊢ … = v m * (Real.exp (-e m * (X m - (x i).ofLp 0) ^ 2) * Real.exp (-e m * (0 - (x i).ofLp 1) ^ 2) * Real.exp (-z m * (0 - (x i).ofLp 2) ^ 2))
    field_simp
  have i3 : HI (fun t => (∑ m ∈ range n, w m * u m t) ^ 2) (2 * c / κ * onsE a c n v e z X) :=
    (HI.sum n fun m k => HI.sum n fun l j => (g3_int ![dcv a (e m), dcv a (e m), dcv a (z m)] ![dcv a (e l), dcv a (e l), dcv a (z l)] ![X m, 0, 0] ![X l, 0, 0] fun i => by
      --> m : ℕ;  k : m < n;  l : ℕ;  j : l < n;  i : Fin 3
      --> ⊢ 0 < ![dcv a (e m), dcv a (e m), dcv a (z m)] i + ![dcv a (e l), dcv a (e l), dcv a (z l)] i
      fin_cases i <;> simp <;> linarith [(p m k).1, (q m k).1, (p l j).1, (q l j).1]).cmul (w m * w l)).congr
      (fun t => by rw [sq, sum_mul_sum]; simp only [u, mul_mul_mul_comm]) (by
      --> ⊢ ∑ i ∈ range n, ∑ i_1 ∈ range n, w i * w i_1 * ∏ k, ov (![dcv a (e i), dcv a (e i), dcv a (z i)] k) (![dcv a (e i_1), dcv a (e i_1), dcv a (z i_1)] k) (![X i, 0, 0] k - ![X i_1, 0, 0] k) = 2 * c / κ * onsE a c n v e z X
      simp only [onsE, hκ, Fin.prod_univ_three, Matrix.cons_val, sub_self]; rw [← mul_assoc, show 2 * c / κ * (κ / (2 * c)) = 1 by field_simp, one_mul])
  have i4 := (HI.sum R fun r _ => ((fs fun i => hF r (x i)).add (((HI.sum n fun m k => (show HI (fun t => u m t * U r t) _ from ⟨hI r _ _ fun i => by
    --> r : ℕ;  x✝ : r < R;  m : ℕ;  k : m < n;  i : Fin 3  ⊢ 0 < ![dcv a (e m), dcv a (e m), dcv a (z m)] i
    fin_cases i <;> simp [(p m k).1, (q m k).1], rfl⟩).cmul (w m)).cmul (κ / c)).cmul (-1))).cmul (y r)).congr (g := fun t => (∑ r ∈ range R, y r * U r t) * (∑ i, f i t - κ / c * ∑ m ∈ range n, w m * u m t))
    (fun t => by rw [sum_mul]; refine scong fun r => ?_; simp only [← mul_assoc, ← sum_mul, f]; ring) rfl
  --> i4 : HI (fun t => (∑ r ∈ range R, y r * U r t) * (∑ i, f i t - κ / c * ∑ m ∈ range n, w m * u m t)) (∑ i ∈ range R, y i * (∑ i_1, F i (x i_1) + -1 * (κ / c * ∑ i_1 ∈ range n, w i_1 * ∫ (x : Fin 3 → ℝ), (fun t => u i_1 t * U i t) x)))
  have i5 := (HI.sum R fun r _ => HI.sum R fun s _ => (hG r s).cmul (y r * (κ / c) * y s)).congr (g := fun t => κ / c * ((∑ r ∈ range R, y r * U r t) * ∑ r ∈ range R, y r * U r t))
    (b := ∑ r ∈ range R, ∑ s ∈ range R, y r * (κ / c * G r s) * y s) (fun t => by sr) (by sr)
  --> i5 : HI (fun t => κ / c * ((∑ r ∈ range R, y r * U r t) * ∑ r ∈ range R, y r * U r t)) (∑ r ∈ range R, ∑ s ∈ range R, y r * (κ / c * G r s) * y s)
  have := ((((((fs fun i => fs fun j => i1 i j).cmul (c / κ / 2)).add ((fs fun i => HI.sum n (i2 i)).cmul (-1))).add (i3.cmul (κ / (2 * c)))).add (i4.cmul (-1))).add (i5.cmul (1 / 2))).2
  have := (integral_nonneg fun t => by
    --> t : Fin 3 → ℝ
    --> ⊢ 0 t ≤ c / κ / 2 * ∑ i, ∑ i_1, f i t * f i_1 t + -1 * ∑ i, ∑ i_1 ∈ range n, f i t * (w i_1 * u i_1 t) + κ / (2 * c) * (∑ m ∈ range n, w m * u m t) ^ 2 + -1 * ((∑ r ∈ range R, y r * U r t) * (∑ i, f i t - κ / c * ∑ m ∈ range n, w m * u m t)) + 1 / 2 * (κ / c * ((∑ r ∈ range R, y r * U r t) * ∑ r ∈ range R, y r * U r t))
    simp only [← sum_mul_sum, Pi.zero_apply]
    --> ⊢ 0 ≤ c / κ / 2 * ((∑ i, f i t) * ∑ i, f i t) + -1 * ((∑ i, f i t) * ∑ j ∈ range n, w j * u j t) + κ / (2 * c) * (∑ j ∈ range n, w j * u j t) ^ 2 + -1 * ((∑ r ∈ range R, y r * U r t) * (∑ i, f i t - κ / c * ∑ j ∈ range n, w j * u j t)) + …
    refine (mul_nonneg (show 0 ≤ 1 / (2 * c * κ) by positivity) (sq_nonneg (c * ∑ i, f i t - κ * ∑ m ∈ range n, w m * u m t - κ * ∑ r ∈ range R, y r * U r t))).trans_eq ?_
    --> ⊢ 1 / (2 * c * κ) * (c * ∑ i, f i t - κ * ∑ m ∈ range n, w m * u m t - κ * ∑ r ∈ range R, y r * U r t) ^ 2 = …
    field_simp; ring).trans_eq this
  --> this : 0 ≤ c / κ / 2 * ∑ i, ∑ i_1, κ * Real.exp (-a * ‖x i - x i_1‖ ^ 2) + -1 * ∑ i, ∑ i_1 ∈ range n, v i_1 * gr (e i_1) (z i_1) (X i_1) (x i) + κ / (2 * c) * (2 * c / κ * onsE a c n v e z X) + -1 * ∑ i ∈ range R, y i * (∑ i_1, F i (x i_1) + -1 * (κ / c * ∑ i_1 ∈ range n, w i_1 * ∫ (x : Fin 3 → ℝ), (fun t => u i_1 t * U i t) x)) + 1 / 2 * ∑ r ∈ range R, ∑ s ∈ range R, y r * (κ / c * G r s) * y s
  have k1 : ∀ s, c / κ / 2 * (κ * s) = c * s / 2 := fun s => by field_simp
  have k2 : ∀ s, κ / (2 * c) * (2 * c / κ * s) = s := fun s => by field_simp
  simp only [← mul_sum _ _ κ, ← mul_sum _ _ c, k1, k2, neg_one_mul, ← sub_eq_add_neg, hκ, w, u] at this ⊢; linarith
lemma in22 (n) (v w : ℕ → ℕ → ℝ) (e : ℕ → ℕ → FS) : inner ℝ (∑ p ∈ range n, ∑ q ∈ range n, v p q • e p q) (∑ p ∈ range n, ∑ q ∈ range n, w p q • e p q) = s4 n fun p q r s => v p q * w r s * inner ℝ (e p q) (e r s) := by
  simp only [sum_inner, real_inner_smul_left]; simp only [inner_sum, real_inner_smul_right, s4]; /-> ⊢ ∑ x ∈ range n, ∑ x_1 ∈ range n, v x x_1 * ∑ x_2 ∈ range n, ∑ x_3 ∈ range n, w x_2 x_3 * inner ℝ (e x x_1) (e x_2 x_3) = ∑ x ∈ range n, ∑ x_1 ∈ range n, ∑ x_2 ∈ range n, ∑ x_3 ∈ range n, v x x_1 * w x_2 x_3 * inner ℝ (e x x_1) (e x_2 x_3) -/ sr
lemma psd_vec {N} {M : ℕ → ℕ → ℝ} (h : Numerics.psd N M) (e : ℕ → FS) : 0 ≤ ∑ i ∈ range N, ∑ j ∈ range N, M i j * inner ℝ (e i) (e j) := by
  obtain ⟨m, v, k⟩ := Matrix.posSemidef_iff_eq_sum_vecMulVec.1 (Matrix.posSemidef_gram ℝ fun i : Fin N => e i)
  --> m : ℕ;  v : Fin m → Fin N → ℝ
  --> k : (Matrix.gram ℝ fun i => e ↑i) = ∑ i, Matrix.vecMulVec (v i) (star (v i))
  refine (sum_nonneg (s := univ) fun l _ => h fun i => if a : i < N then v l ⟨i, a⟩ else 0).trans_eq ?_
  --> ⊢ (∑ i, ∑ i_1 ∈ range N, ∑ j ∈ range N, (if a : i_1 < N then v i ⟨i_1, a⟩ else 0) * M i_1 j * if a : j < N then v i ⟨j, a⟩ else 0) = …
  refine sum_comm.trans (rcong fun i a => sum_comm.trans (rcong fun j b => ?_))
  --> i : ℕ;  a : i < N;  j : ℕ;  b : j < N
  --> ⊢ (∑ x, (if a : i < N then v x ⟨i, a⟩ else 0) * M i j * if a : j < N then v x ⟨j, a⟩ else 0) = M i j * inner ℝ (e i) (e j)
  have := congrFun₂ k ⟨i, a⟩ ⟨j, b⟩; simp only [Matrix.gram_apply, Matrix.sum_apply, Matrix.vecMulVec_apply, star_trivial] at this
  --> this : inner ℝ (e i) (e j) = ∑ c, v c ⟨i, a⟩ * v c ⟨j, b⟩
  simp only [this, mul_sum, dif_pos a, dif_pos b]; /-> ⊢ ∑ x, v x ⟨i, a⟩ * M i j * v x ⟨j, b⟩ = ∑ i_1, M i j * (v i_1 ⟨i, a⟩ * v i_1 ⟨j, b⟩) -/ exact sum_congr rfl fun _ _ => by ring
lemma s4_sm (n N) (f : ℕ → ℕ → ℕ → ℕ → ℕ → ℝ) : ∑ t ∈ range N, s4 n (f t) = s4 n fun p q r s => ∑ t ∈ range N, f t p q r s :=
  sum_comm.trans (scong fun _ => sum_comm.trans (scong fun _ => sum_comm.trans (scong fun _ => sum_comm)))
lemma psd_pull {N} {M : ℕ → ℕ → ℝ} (h : Numerics.psd N M) (n) (ix : ℕ → ℕ → ℕ) (e : ℕ → ℕ → FS) :
    0 ≤ s4 n fun p q r s => (if ix p q < N ∧ ix r s < N then M (ix p q) (ix r s) else 0) * inner ℝ (e p q) (e r s) := by
  refine (psd_vec h fun t => ∑ p ∈ range n, ∑ q ∈ range n, dl (ix p q) t • e p q).trans_eq ?_
  --> ⊢ ∑ i ∈ range N, ∑ j ∈ range N, M i j * inner ℝ (∑ p ∈ range n, ∑ q ∈ range n, dl (ix p q) i • e p q) (∑ p ∈ range n, ∑ q ∈ range n, dl (ix p q) j • e p q) = …
  simp only [in22, s4_mul, s4_sm]; refine s4_congr fun p _ q _ r _ s _ => ?_
  --> p : ℕ;  x✝³ : p < n;  q : ℕ;  x✝² : q < n;  r : ℕ;  x✝¹ : r < n;  s : ℕ;  x✝ : s < n
  --> ⊢ ∑ t ∈ range N, ∑ t_1 ∈ range N, M t t_1 * (dl (ix p q) t * dl (ix r s) t_1 * inner ℝ (e p q) (e r s)) = …
  by_cases a : ix p q < N <;> by_cases b : ix r s < N <;> simp [dl, a, b]
lemma sym24 {n} {f g : ℕ → ℕ → ℕ → ℕ → ℝ} (h : ∀ p q r s, let a := fun p q r s => f p q r s + -1 * g p q r s; let b := fun p q r s => a p q r s + a q p r s
    let c := fun p q r s => b p q r s + b p r q s + b q r p s; c p q r s + c p q s r + c p r s q + c q r s p = 0) : s4 n f = s4 n g := by
  have a : ∀ f : ℕ → ℕ → ℕ → ℕ → ℝ, s4 n (fun p q r s => f p q r s + f q p r s) = 0 → s4 n f = 0 := fun f h => by simp only [← s4_add] at h; /-> h✝ : ∀ (p q r s : ℕ), let a := fun p q r s => f✝ p q r s + -1 * g p q r s; let b := fun p q r s => a p q r s + a q p r s; let c := fun p q r s => b p q r s + b p r q s + b q r p s; c p q r s + c p q s r + c p r s q + c q r s p = 0;  h : (s4 n f + s4 n fun p q => f q p) = 0  ⊢ s4 n f = 0 -/ linarith [s4_12 n f]
  have b : ∀ f : ℕ → ℕ → ℕ → ℕ → ℝ, s4 n (fun p q r s => f p q r s + f p r q s + f q r p s) = 0 → s4 n f = 0 := fun f h => by
    --> h✝ : ∀ (p q r s : ℕ), let a := fun p q r s => f✝ p q r s + -1 * g p q r s; let b := fun p q r s => a p q r s + a q p r s; let c := fun p q r s => b p q r s + b p r q s + b q r p s; c p q r s + c p q s r + c p r s q + c q r s p = 0
    --> h : (s4 n fun p q r s => f p q r s + f p r q s + f q r p s) = 0  ⊢ s4 n f = 0
    simp only [← s4_add] at h; /-> h : ((s4 n f + s4 n fun p q r => f p r q) + s4 n fun p q r => f q r p) = 0 -/ linarith [s4_23 n f, (s4_23 n f).trans (s4_12 ..)]
  have c : ∀ f : ℕ → ℕ → ℕ → ℕ → ℝ, s4 n (fun p q r s => f p q r s + f p q s r + f p r s q + f q r s p) = 0 → s4 n f = 0 := fun f h => by
    --> h✝ : ∀ (p q r s : ℕ), let a := fun p q r s => f✝ p q r s + -1 * g p q r s; let b := fun p q r s => a p q r s + a q p r s; let c := fun p q r s => b p q r s + b p r q s + b q r p s; c p q r s + c p q s r + c p r s q + c q r s p = 0
    --> h : (s4 n fun p q r s => f p q r s + f p q s r + f p r s q + f q r s p) = 0  ⊢ s4 n f = 0
    simp only [← s4_add] at h; /-> h : (((s4 n f + s4 n fun p q r s => f p q s r) + s4 n fun p q r s => f p r s q) + s4 n fun p q r s => f q r s p) = 0 -/ linarith [s4_34 n f, (s4_34 n f).trans (s4_23 ..), ((s4_34 n f).trans (s4_23 ..)).trans (s4_12 ..)]
  have := a (fun p q r s => f p q r s + -1 * g p q r s) (b _ (c _ ((s4_congr fun p _ q _ r _ s _ => h p q r s).trans (by simp [s4]))))
  --> this : (s4 n fun p q r s => f p q r s + -1 * g p q r s) = 0
  rw [← s4_add, ← s4_mul] at this; /-> this : s4 n f + -1 * s4 n g = 0 -/ linarith
lemma rin_cre (σ f) (u v : FS) : inner ℝ (cre σ f u) v = inner ℝ u (ann σ f v) := by simp only [FS.rinner, cre_adj]
lemma two_id {n} (φ : ℕ → Orb) (Ψ : FS) (nm : ‖Ψ‖ = 1) {S : ℕ → ℕ → ℝ} (hS : ∀ p < n, ∀ q < n, inner ℂ (φ p) (φ q) = S p q) (A B C D : ℕ → ℕ → ℕ → ℕ → ℝ)
    (d : ∀ p q r s, D p q r s = B p q r s + C p q r s - A r q p s) (z : ∀ p < n, ∀ q < n, ∀ r < n, ∀ s < n, D p q r s + D q p s r = D q p r s + D p q s r) :
    s4 n (fun p q r s => A p q r s * inner ℝ (cre 0 (φ p) (ann 0 (φ q) Ψ)) (cre 0 (φ r) (ann 0 (φ s) Ψ))) + s4 n (fun p q r s => B p q r s * inner ℝ (ann 0 (φ p) (ann 0 (φ q) Ψ)) (ann 0 (φ r) (ann 0 (φ s) Ψ))) +
    s4 n (fun p q r s => C p q r s * inner ℝ (cre 0 (φ p) (cre 0 (φ q) Ψ)) (cre 0 (φ r) (cre 0 (φ s) Ψ))) =
    s4 n (fun a b p r => S p r * (A p a r b - C p a r b - C a p b r + C a p r b + C p a b r) * inner ℝ (ann 0 (φ a) Ψ) (ann 0 (φ b) Ψ)) + s4 n fun p q r s => C p q r s * (S p r * S q s - S q r * S p s) := by
  obtain ⟨U, hU⟩ : ∃ U : ℕ → ℕ → ℕ → ℕ → ℝ, ∀ p q r s, inner ℝ (ann 0 (φ p) (ann 0 (φ q) Ψ)) (ann 0 (φ r) (ann 0 (φ s) Ψ)) = U p q r s := ⟨_, fun _ _ _ _ => rfl⟩
  obtain ⟨g, hg⟩ : ∃ g : ℕ → ℕ → ℝ, ∀ p q, inner ℝ (ann 0 (φ p) Ψ) (ann 0 (φ q) Ψ) = g p q := ⟨_, fun _ _ => rfl⟩
  have u1 : ∀ p q r s, U q p r s = -U p q r s := fun p q r s => by rw [← hU, ← hU, ann_ann, inner_neg_left]
  have u2 : ∀ p q r s, U r s p q = U p q r s := fun p q r s => by rw [← hU, ← hU, real_inner_comm]
  have u3 : ∀ p q r s, U p q s r = -U p q r s := fun p q r s => by rw [u2, u1, u2]
  have g1 : ∀ p q, g q p = g p q := fun p q => by rw [← hg, ← hg, real_inner_comm]
  have ac : ∀ {p q}, p < n → q < n → ∀ u, ann 0 (φ p) (cre 0 (φ q) u) = S p q • u - cre 0 (φ q) (ann 0 (φ p) u) := fun a b u => by rw [ann_cre, if_pos rfl, hS _ a _ b, FS.rsmul]
  have ri : ∀ f (u v : FS), inner ℝ v (cre 0 f u) = inner ℝ (ann 0 f v) u := fun f u v => by rw [real_inner_comm, rin_cre, real_inner_comm]
  have cc : ∀ {p q}, p < n → q < n → ∀ u v, inner ℝ (cre 0 (φ p) u) (cre 0 (φ q) v) = S p q * inner ℝ u v - inner ℝ (ann 0 (φ q) u) (ann 0 (φ p) v) := fun a b u v => by
    --> a : p✝ < n;  b : q✝ < n;  u v : FS
    --> ⊢ inner ℝ (((cre 0) (φ p✝)) u) (((cre 0) (φ q✝)) v) = S p✝ q✝ * inner ℝ u v - inner ℝ (((ann 0) (φ q✝)) u) (((ann 0) (φ p✝)) v)
    rw [rin_cre, ac a b, inner_sub_right, real_inner_smul_right, ri]
  have o : inner ℝ Ψ Ψ = 1 := by rw [real_inner_self_eq_norm_sq, nm, one_pow]
  have z0 : s4 n (fun p q r s => D p q r s * U p q r s) = 0 := by
    have : s4 n (fun p q r s => D p q r s * U p q r s) + s4 n (fun p q r s => D q p r s * U q p r s) + s4 n (fun p q r s => D p q s r * U p q s r) = -1 * s4 n fun p q r s => D q p s r * U q p s r := by
      simp only [s4_add, s4_mul]; refine s4_congr fun p a q b r c s e => ?_
      --> p : ℕ;  a : p < n;  q : ℕ;  b : q < n;  r : ℕ;  c : r < n;  s : ℕ;  e : s < n
      --> ⊢ D p q r s * U p q r s + D q p r s * U q p r s + D p q s r * U p q s r = -1 * (D q p s r * U q p s r)
      rw [u1 p q r s, u1 p q s r, u3 p q r s]; /-> ⊢ D p q r s * U p q r s + D q p r s * -U p q r s + D p q s r * -U p q r s = -1 * (D q p s r * - -U p q r s) -/ linear_combination U p q r s * z p a q b r c s e
    linarith [s4_12 n fun p q r s => D p q r s * U p q r s, s4_34 n fun p q r s => D p q r s * U p q r s, s4_34 n fun p q r s => D q p r s * U q p r s]
  rw [← add_zero (s4 n fun p q r s => C p q r s * (_ - _)), ← z0]; simp only [s4_add, hg]
  --> ⊢ (s4 n fun p q r s => … + … + …) = s4 n fun p q r s => S r s * (A r p s q - C r p s q - C p r q s + C p r s q + C r p q s) * g p q + (… + D p q r s * U p q r s)
  refine (s4_congr (g := fun p q r s => A p q r s * (S p r * g q s - U r q p s) + B p q r s * U p q r s + C p q r s * (S p r * S q s - S q r * S p s - S p r * g q s - S q s * g p r + S q r * g p s + S p s * g q r + U p q r s))
    fun p a q b r c s e => ?_).trans (sym24 fun p q r s => by simp only [d]; /-> p q r s : ℕ  ⊢ (long) -/ ring)
  --> p : ℕ;  a : p < n;  q : ℕ;  b : q < n;  r : ℕ;  c : r < n;  s : ℕ;  e : s < n
  --> ⊢ … = A p q r s * (S p r * g q s - U r q p s) + B p q r s * U p q r s + C p q r s * (S p r * S q s - S q r * S p s - S p r * g q s - S q s * g p r + S q r * g p s + S p s * g q r + U p q r s)
  have sy : S r q = S q r := Complex.ofReal_injective (by rw [← hS r c q b, ← inner_conj_symm, hS q b r c, Complex.conj_ofReal])
  rw [cc a c, cc a c, cc b e, ac c b, ac a e]; simp only [inner_sub_left, inner_sub_right, real_inner_smul_left, real_inner_smul_right, cc b e]
  simp only [ri, rin_cre, o, hU, hg]; rw [sy, g1 q s, g1 p s, g1 p r, g1 q r, u2 q p s r, u1 p q s r, u3 p q r s]; /-> ⊢ … + C p q r s * (S p r * (S q s * 1 - g q s) - (S p s * (S q r * 1) - S p s * g q r - (S q r * g p s - (S q s * g p r - - -U p q r s)))) = A p q r s * (S p r * g q s - U r q p s) + B p q r s * U p q r s + … -/ ring
lemma glem2 {f : Space → ℝ} (h : Bd f) (t : ℝ) (n k : ℕ) (φ : ℕ → Orb) (Ψ : FS) (nm : ‖Ψ‖ = 1) (X : ℕ → ℕ → ℝ) (hX : ∀ p < n, ∀ q < n, X q p = -((-1) ^ k * X p q)) :
    ∑ p ∈ range n, ∑ q ∈ range n, X p q * inner ℝ (ann 0 (Complex.I ^ k • Orb.mul (fun x => f x) (φ p)) Ψ) (ann 0 (φ q) Ψ) -
    (s4 n fun p q r s => X p q * X r s * inner ℝ (cre 0 (φ p) (ann 0 (φ q) Ψ)) (cre 0 (φ r) (ann 0 (φ s) Ψ))) / 2 ≤
    pr Ψ (fun p => f p.1 * f p.2) / 2 + rho Ψ (fun x => 1 / 2 * (f x * f x) + -t * f x) + t ^ 2 / 2 := by
  obtain ⟨H, hH⟩ : ∃ H : ℕ → ℕ → ℂ, ∀ p q, H p q = inner ℂ (dG (bf h) (ann 0 (φ p) Ψ)) (ann 0 (φ q) Ψ) - t * inner ℂ (ann 0 (φ p) Ψ) (ann 0 (φ q) Ψ) := ⟨_, fun _ _ => rfl⟩
  have e : ∀ p q, inner ℝ (dG (bf h) Ψ - t • Ψ) (Complex.I ^ k • cre 0 (φ p) (ann 0 (φ q) Ψ)) = inner ℝ (ann 0 (Complex.I ^ k • Orb.mul (fun x => f x) (φ p)) Ψ) (ann 0 (φ q) Ψ) + (Complex.I ^ k * H p q).re := fun p q => by
    --> p q : ℕ
    --> ⊢ inner ℝ (dG (bf h) Ψ - t • Ψ) (Complex.I ^ k • ((cre 0) (φ p)) (((ann 0) (φ q)) Ψ)) = … + (Complex.I ^ k * H p q).re
    rw [FS.rinner, FS.rinner, ← Complex.add_re, inner_smul_right, ← inner_conj_symm, cre_adj, inner_conj_symm, map_sub, ann_dG, FS.rsmul, map_smul, hH, LinearMap.map_smulₛₗ (ann 0), LinearMap.smul_apply,
      show (fun x => conj ((bf h).1 0 x)) = fun x => (f x : ℂ) from funext fun x => Complex.conj_ofReal _]
    --> ⊢ (Complex.I ^ k * inner ℂ (((ann 0) (Orb.mul (fun x => ↑(f x)) (φ p))) Ψ + dG (bf h) (((ann 0) (φ p)) Ψ) - ↑t • ((ann 0) (φ p)) Ψ) (((ann 0) (φ q)) Ψ)).re = (inner ℂ ((starRingEnd ℂ) (Complex.I ^ k) • ((ann 0) (Orb.mul (fun x => ↑(f x)) (φ p))) Ψ) (((ann 0) (φ q)) Ψ) + Complex.I ^ k * (inner ℂ (dG (bf h) (((ann 0) (φ p)) Ψ)) (((ann 0) (φ q)) Ψ) - ↑t * inner ℂ (((ann 0) (φ p)) Ψ) (((ann 0) (φ q)) Ψ))).re
    refine congrArg _ ?_; simp only [inner_sub_left, inner_add_left, inner_smul_left, Complex.conj_ofReal, Complex.conj_conj]; /-> ⊢ Complex.I ^ k * (inner ℂ (… Ψ) (((ann 0) (φ q)) Ψ) + … - …) = Complex.I ^ k * inner ℂ (((ann 0) (Orb.mul (fun x => ↑(f x)) (φ p))) Ψ) (((ann 0) (φ q)) Ψ) + Complex.I ^ k * (inner ℂ (dG (bf h) (((ann 0) (φ p)) Ψ)) (((ann 0) (φ q)) Ψ) - ↑t * inner ℂ (((ann 0) (φ p)) Ψ) (((ann 0) (φ q)) Ψ)) -/ ring
  have z : s2 n (fun p q => X q p * (Complex.I ^ k * H q p).re) = -1 * s2 n fun p q => X p q * (Complex.I ^ k * H p q).re := by
    rw [s2_mul]; refine s2_congr fun p a q b => ?_
    --> p : ℕ;  a : p < n;  q : ℕ;  b : q < n
    --> ⊢ X q p * (Complex.I ^ k * H q p).re = -1 * (X p q * (Complex.I ^ k * H p q).re)
    have : conj (Complex.I ^ k * H q p) = ((-1) ^ k : ℝ) * (Complex.I ^ k * H p q) := by
      simp only [hH, map_mul, map_pow, map_sub, inner_conj_symm, Complex.conj_ofReal, Complex.conj_I]; rw [dG_sym, neg_pow Complex.I]; push_cast; /-> ⊢ (-1) ^ k * Complex.I ^ k * (inner ℂ (((ann 0) (φ p)) Ψ) (dG (bf h) (((ann 0) (φ q)) Ψ)) - ↑t * inner ℂ (((ann 0) (φ p)) Ψ) (((ann 0) (φ q)) Ψ)) = (-1) ^ k * (Complex.I ^ k * (inner ℂ (((ann 0) (φ p)) Ψ) (dG (bf h) (((ann 0) (φ q)) Ψ)) - ↑t * inner ℂ (((ann 0) (φ p)) Ψ) (((ann 0) (φ q)) Ψ))) -/ ring
    rw [← Complex.conj_re, this, Complex.re_ofReal_mul, hX p a q b]; /-> ⊢ -((-1) ^ k * X p q) * ((-1) ^ k * (Complex.I ^ k * H p q).re) = -1 * (X p q * (Complex.I ^ k * H p q).re) -/ rcases neg_one_pow_eq_or ℝ k with e | e <;> rw [e] <;> ring
  rw [s2_comm] at z; simp only [s2] at z
  --> z : ∑ x ∈ range n, ∑ x_1 ∈ range n, X x x_1 * (Complex.I ^ k * H x x_1).re = -1 * ∑ x ∈ range n, ∑ x_1 ∈ range n, X x x_1 * (Complex.I ^ k * H x x_1).re
  have := sq_nonneg ‖dG (bf h) Ψ - t • Ψ - Complex.I ^ k • ∑ p ∈ range n, ∑ q ∈ range n, X p q • cre 0 (φ p) (ann 0 (φ q) Ψ)‖
  --> this : 0 ≤ ‖dG (bf h) Ψ - t • Ψ - Complex.I ^ k • ∑ p ∈ range n, ∑ q ∈ range n, X p q • ((cre 0) (φ p)) (((ann 0) (φ q)) Ψ)‖ ^ 2
  have sm : ∀ (c : ℂ) (r : ℝ) (u : FS), c • r • u = r • c • u := fun c r u => by simp only [FS.rsmul, smul_smul, mul_comm]
  rw [norm_sub_sq_real, norm_smul, norm_pow, Complex.norm_I, one_pow, one_mul, ← real_inner_self_eq_norm_sq (∑ _ ∈ _, _), in22] at this
  --> this : 0 ≤ ‖dG (bf h) Ψ - t • Ψ‖ ^ 2 - 2 * inner ℝ (dG (bf h) Ψ - t • Ψ) (Complex.I ^ k • …) + s4 n fun p q r s => X p q * X r s * inner ℝ (((cre 0) (φ p)) (((ann 0) (φ q)) Ψ)) (((cre 0) (φ r)) (((ann 0) (φ s)) Ψ))
  simp only [smul_sum, sm, inner_sum, real_inner_smul_right, e, mul_add, sum_add_distrib] at this
  --> this : 0 ≤ ‖dG (bf h) Ψ - t • Ψ‖ ^ 2 - (2 * ∑ x ∈ range n, ∑ x_1 ∈ range n, X x x_1 * inner ℝ (((ann 0) (Complex.I ^ k • Orb.mul (fun x => ↑(f x)) (φ x))) Ψ) (((ann 0) (φ x_1)) Ψ) + 2 * ∑ x ∈ range n, ∑ x_1 ∈ range n, X x x_1 * (Complex.I ^ k * H x x_1).re) + …
  rw [norm_sub_sq_real, dG_sq, real_inner_smul_right, real_inner_comm, dG_rho, norm_smul, nm, mul_one, Real.norm_eq_abs, sq_abs] at this
  --> this : 0 ≤ ((rho Ψ fun x => f x * f x) + pr Ψ fun p => f p.1 * f p.2) - 2 * (t * rho Ψ f) + t ^ 2 - … + …
  rw [rho_add _ ((h.mul h).cmul _) (h.cmul _), rho_cmul, rho_cmul]; /-> ⊢ … ≤ (pr Ψ fun p => f p.1 * f p.2) / 2 + ((1 / 2 * rho Ψ fun x => f x * f x) + -t * rho Ψ f) + t ^ 2 / 2 -/ linarith
end
end PartGA
section PartGB
open MeasureTheory ComplexConjugate Finset Numerics
noncomputable section
attribute [-simp] Complex.coe_smul
lemma Nmo_ok (n) {b g : ℝ} (h : 0 < b + g) (x y : ℝ) : HI (fun t : ℝ => t ^ n * (Real.exp (-b * (t - x) ^ 2) * Real.exp (-g * (t - y) ^ 2))) (Nmo n b x g y) := by
  have e : ∀ t, Real.exp (-b * (t - x) ^ 2) * Real.exp (-g * (t - y) ^ 2) = Real.exp (-(b * g / (b + g)) * (x - y) ^ 2) * Real.exp (-(b + g) * (t - (b * x + g * y) / (b + g)) ^ 2) := fun t => by
    --> t : ℝ
    --> ⊢ Real.exp (-b * (t - x) ^ 2) * Real.exp (-g * (t - y) ^ 2) = Real.exp (-(b * g / (b + g)) * (x - y) ^ 2) * Real.exp (-(b + g) * (t - (b * x + g * y) / (b + g)) ^ 2)
    simp only [← Real.exp_add]; refine congrArg _ ?_; field_simp; /-> ⊢ (-(b * (t - x) ^ 2) + -(g * (t - y) ^ 2)) * (b + g) = -(b * g * (x - y) ^ 2) + -(t * (b + g) - (b * x + g * y)) ^ 2 -/ ring
  simp only [e, Nmo]; generalize (b * x + g * y) / (b + g) = m; generalize Real.exp (-(b * g / (b + g)) * (x - y) ^ 2) = E
  --> m E : ℝ  ⊢ HI (fun t => t ^ n * (E * Real.exp (-(b + g) * (t - m) ^ 2))) (E * Npo n (b + g) m)
  refine ((HI.sum (n + 1) fun i _ => ((gmom h i).shift m).cmul (CH n i * m ^ (n - i))).cmul E).congr (fun t => ?_) (by simp only [Npo, Ngm]; /-> ⊢ E * ∑ i ∈ range (n + 1), CH n i * m ^ (n - i) * (DF i * (√(2 * Real.pi) * √(1 / (2 * (b + g))) ^ (i + 1))) = E * ∑ i ∈ range (n + 1), CH n i * (DF i * (√(2 * Real.pi) * √(1 / (2 * (b + g))) ^ (i + 1))) * m ^ (n - i) -/ sr)
  --> t : ℝ
  --> ⊢ E * ∑ i ∈ range (n + 1), CH n i * m ^ (n - i) * ((t - m) ^ i * Real.exp (-(b + g) * (t - m) ^ 2)) = …
  rw [show t ^ n = (t - m + m) ^ n by rw [sub_add_cancel], add_pow]; simp only [CH_e]; /-> ⊢ E * ∑ i ∈ range (n + 1), ↑(n.choose i) * m ^ (n - i) * … = (∑ m_1 ∈ range (n + 1), (t - m) ^ m_1 * m ^ (n - m_1) * ↑(n.choose m_1)) * … -/ sr
lemma Nmo_bd (n) {b g : ℝ} (h : 0 < b) (k : 0 < g) (x : ℝ) (i) : Bd fun y : Space => Nmo n b x g (y i) := by
  refine Bd.mk (by unfold Nmo Npo; fun_prop) (∫ t : ℝ, ‖t ^ n * (Real.exp (-b * (t - x) ^ 2) * Real.exp (-0 * (t - 0) ^ 2))‖) fun y => ?_
  --> y : Space
  --> ⊢ |Nmo n b x g (y.ofLp i)| ≤ ∫ (t : ℝ), ‖t ^ n * (Real.exp (-b * (t - x) ^ 2) * Real.exp (-0 * (t - 0) ^ 2))‖
  rw [← (Nmo_ok n (add_pos h k) x _).2, ← Real.norm_eq_abs]
  --> ⊢ ‖∫ (x_1 : ℝ), (fun t => t ^ n * (Real.exp (-b * (t - x) ^ 2) * Real.exp (-g * (t - y.ofLp i) ^ 2))) x_1‖ ≤ …
  refine norm_integral_le_of_norm_le (Nmo_ok n (by linarith) x 0).1.norm (ae_of_all _ fun t => ?_)
  --> t : ℝ
  --> ⊢ ‖t ^ n * (Real.exp (-b * (t - x) ^ 2) * Real.exp (-g * (t - y.ofLp i) ^ 2))‖ ≤ ‖t ^ n * (Real.exp (-b * (t - x) ^ 2) * Real.exp (-0 * (t - 0) ^ 2))‖
  simp only [norm_mul, Real.norm_eq_abs, Real.abs_exp]
  --> ⊢ |t ^ n| * … ≤ |t ^ n| * …
  exact mul_le_mul_of_nonneg_left (mul_le_mul_of_nonneg_left (Real.exp_le_exp.2 (by linarith [mul_nonneg k.le (sq_nonneg (t - y i))])) (Real.exp_pos _).le) (abs_nonneg _)
def Repr1 (N : ℕ) (B : ℕ → ℂ) (T : ℕ → ℝ) (v : ℂ) : Prop := ∑ z ∈ range N, (T z : ℂ) * B z = v
lemma Repr1.sum {N B n} {T : ℕ → ℕ → ℝ} {v : ℕ → ℂ} (h : ∀ i < n, Repr1 N B (T i) (v i)) : Repr1 N B (fun z => ∑ i ∈ range n, T i z) (∑ i ∈ range n, v i) := by
  simp only [Repr1, Complex.ofReal_sum, sum_mul]; /-> ⊢ ∑ x ∈ range N, ∑ i ∈ range n, ↑(T i x) * B x = ∑ i ∈ range n, v i -/ exact sum_comm.trans (rcong h)
lemma Repr1.sm {N B} (n) (c : ℕ → ℝ) {T : ℕ → ℕ → ℝ} {v : ℕ → ℂ} (h : ∀ i < n, Repr1 N B (T i) (v i)) : Repr1 N B (fun z => ∑ i ∈ range n, c i * T i z) (∑ i ∈ range n, c i * v i) :=
  Repr1.sum (T := fun i z => c i * T i z) fun i k => by have := h i k; unfold Repr1 at this ⊢; rw [← this]; push_cast; /-> this : ∑ z ∈ range N, ↑(T i z) * B z = v i  ⊢ ∑ x ∈ range N, ↑(c i) * ↑(T i x) * B x = ↑(c i) * ∑ z ∈ range N, ↑(T i z) * B z -/ sr
lemma Repr1.one {N B k v} (h : k < N) (e : B k = v) : Repr1 N B (fun z => if k = z then 1 else 0) v := by simp [Repr1, apply_ite Complex.ofReal, h, e]
def glmo (Y : ℝ) (x : Space) (z : ℕ) : ℂ := mon Y (glQ z 0) (glQ z 1) (glQ z 2) x
lemma Nex_ok {a b d} (h : ∀ p q v, p + q + v ≤ a + b + d → glS p q v < glM ∧ glQ (glS p q v) 0 = p ∧ glQ (glS p q v) 1 = q ∧ glQ (glS p q v) 2 = v) (s t l Y : ℝ) (x : Space) :
    ∑ z ∈ range glM, (Nex a b d z s t l : ℂ) * glmo Y x z = Npo a s (t * (x 0 - Y) + l) * (Complex.I ^ b * Npo b s (t * x 1) * Npo d s (t * x 2)) := by
  have := Repr1.sm (a + 1) (fun i => CH a i * Ngm i s) fun i _ => Repr1.sm (a - i + 1) (fun m => CH (a - i) m * l ^ (a - i - m) * (t / 2) ^ m) fun m _ => Repr1.sm (m + 1) (CH m) fun e _ =>
    Repr1.sm (b + 1) (fun j => CH b j * Ngm j s * (-1) ^ (j / 2) * (t / 2) ^ (b - j)) fun j _ => Repr1.sm (b - j + 1) (fun f => CH (b - j) f * (-1) ^ (b - j - f)) fun f _ =>
    Repr1.sm (d + 1) (fun n => CH d n * Ngm n s * t ^ (d - n)) fun n _ => Repr1.one (N := glM) (B := glmo Y x) (k := glS (e + f) (m - e + (b - j - f)) (d - n)) (v := mon Y (e + f) (m - e + (b - j - f)) (d - n) x)
      (by exact (h _ _ _ (by omega)).1) (by simp only [glmo, h (e + f) (m - e + (b - j - f)) (d - n) (by omega)])
  refine Eq.trans this ?_
  have e1 : (Npo a s (t * (x 0 - Y) + l) : ℂ) = ∑ i ∈ range (a + 1), CH a i * Ngm i s * (t / 2 * (ww x - Y + (wb x - Y)) + l) ^ (a - i) := by
    rw [Npo]; push_cast; /-> ⊢ ∑ x_1 ∈ range (a + 1), ↑(CH a x_1) * ↑(Ngm x_1 s) * (↑t * (↑(x.ofLp 0) - ↑Y) + ↑l) ^ (a - x_1) = … -/ exact scong fun i => congrArg _ (congrArg (· ^ _) (by simp only [ww, wb]; /-> i : ℕ  ⊢ ↑t * (↑(x.ofLp 0) - ↑Y) + ↑l = ↑t / 2 * (↑(x.ofLp 0) + Complex.I * ↑(x.ofLp 1) - ↑Y + (↑(x.ofLp 0) - Complex.I * ↑(x.ofLp 1) - ↑Y)) + ↑l -/ ring))
  have e2 : Complex.I ^ b * Npo b s (t * x 1) = ∑ j ∈ range (b + 1), CH b j * Ngm j s * (-1) ^ (j / 2) * (t / 2 * (ww x - Y + -1 * (wb x - Y))) ^ (b - j) := by
    rw [Npo, show t / 2 * (ww x - Y + -1 * (wb x - Y)) = Complex.I * (t * x 1) by simp only [ww, wb]; ring]; push_cast; rw [mul_sum]; refine rcong fun j k => ?_
    --> j : ℕ;  k : j < b + 1
    --> ⊢ Complex.I ^ b * (↑(CH b j) * ↑(Ngm j s) * (↑t * ↑(x.ofLp 1)) ^ (b - j)) = … * (Complex.I * (↑t * ↑(x.ofLp 1))) ^ (b - j)
    by_cases o : j % 2 = 1; /-> o : j % 2 = 1 -/ simp [Ngm, DF_e, df_odd o]
    --> o : ¬j % 2 = 1
    rw [show Complex.I ^ b = (-1) ^ (j / 2) * Complex.I ^ (b - j) by rw [← Complex.I_sq, ← pow_mul, ← pow_add]; exact congrArg _ (by omega), mul_pow Complex.I]; /-> ⊢ (-1) ^ (j / 2) * Complex.I ^ (b - j) * … = … * (Complex.I ^ (b - j) * (↑t * ↑(x.ofLp 1)) ^ (b - j)) -/ ring
  rw [e1, e2, Npo]; simp only [mon]; generalize ww x - Y = A; generalize wb x - Y = B; clear this e1 e2; simp only [add_pow, mul_pow, CH_e]; push_cast; generalize (t : ℂ) / 2 = τ; /-> A B τ : ℂ  ⊢ (long) -/ sr
def gltf (k u : ℕ) (t : Fin 3 → ℝ) : ℝ := t 0 ^ glD u 1 * t 1 ^ glD u 2 * t 2 ^ glD u 3 * (Real.exp (-glB k u * (t 0 - glXc u) ^ 2) * Real.exp (-glB k u * (t 1 - 0) ^ 2) * Real.exp (-glB k u * (t 2 - 0) ^ 2))
def glcv (k r : ℕ) (A X : Fin 3 → ℝ) : ℝ := ∑ u ∈ range (glN k), glW k r u * (Nmo (glD u 1) (glB k u) (glXc u) (A 0) (X 0) * Nmo (glD u 2) (glB k u) 0 (A 1) (X 1) * Nmo (glD u 3) (glB k u) 0 (A 2) (X 2))
def glmode (r : ℕ) (x : Space) : ℝ := ∑ k ∈ range nL, glcv k r (fun _ => 2 * aL k) fun i => x i
def glga (g : ℕ) (x : Space) : ℝ := gr (glE g) (glE g) (Xn (glJ g)) x
variable [HF]
lemma glB_pos {k u} (a : k < nL) (b : u < glN k) : 0 < glB k u := by
  obtain ⟨-, p, q, -⟩ := fGlD k a u b; have := sub_pos.2 q; have := (fL k a).1; unfold glB Ndc; /-> p : 0 < glE (glD u 0);  q : glE (glD u 0) < 2 * aL k;  this✝ : 0 < 2 * aL k - glE (glD u 0);  this : 0 < aL k  ⊢ 0 < glE (glD u 0) * (2 * aL k) / (2 * aL k - glE (glD u 0)) -/ positivity
lemma glmode_bd (r) : Bd (glmode r) := Bd.sum _ fun k a => Bd.sum _ fun u b =>
  have h := fun n => Nmo_bd n (glB_pos (mem_range.1 a) (mem_range.1 b)) (mul_pos two_pos (fL k (mem_range.1 a)).1); (((h _ _ 0).mul (h _ _ 1)).mul (h _ _ 2)).cmul _
lemma glmode_ex {r} (h : r < glR) (c x) : Complex.I ^ glP r * glmode r x = ∑ g ∈ range glG, ∑ m ∈ range glM, glT1 c g m r * (glmo (cX c) x m * glga g x) := by
  trans ∑ k ∈ range nL, ∑ u ∈ range (glN k), ∑ g ∈ range glG, ∑ m ∈ range glM, (if glD u 0 = g then glW k r u * glT0 k u c m else 0 : ℝ) * (glmo (cX c) x m * glga g x); swap
  --> ⊢ ∑ k ∈ range nL, ∑ u ∈ range (glN k), ∑ g ∈ range glG, ∑ m ∈ range glM, ↑(if glD u 0 = g then glW k r u * glT0 k u c m else 0) * (glmo (cX c) x m * ↑(glga g x)) = …
  · simp only [glT1, Complex.ofReal_sum, sum_mul]
    --> ⊢ … = ∑ x_1 ∈ range glG, ∑ x_2 ∈ range glM, ∑ x_3 ∈ range nL, ∑ i ∈ range (glN x_3), ↑(if glD i 0 = x_1 then glW x_3 r i * glT0 x_3 i c x_2 else 0) * (glmo (cX c) x x_2 * ↑(glga x_1 x))
    exact (scong fun k => sum_comm.trans (scong fun g => sum_comm)).trans (sum_comm.trans (scong fun g => sum_comm))
  --> ⊢ Complex.I ^ glP r * ↑(glmode r x) = ∑ k ∈ range nL, ∑ u ∈ range (glN k), ∑ g ∈ range glG, ∑ m ∈ range glM, ↑(if glD u 0 = g then glW k r u * glT0 k u c m else 0) * (glmo (cX c) x m * ↑(glga g x))
  simp only [glmode, glcv, Complex.ofReal_sum, mul_sum]; refine rcong fun k a => rcong fun u b => ?_
  --> k : ℕ;  a : k < nL;  u : ℕ;  b : u < glN k
  --> ⊢ Complex.I ^ glP r * ↑(glW k r u * (Nmo (glD u 1) (glB k u) (glXc u) (2 * aL k) (x.ofLp 0) * Nmo (glD u 2) (glB k u) 0 (2 * aL k) (x.ofLp 1) * Nmo (glD u 3) (glB k u) 0 (2 * aL k) (x.ofLp 2))) = …
  rcases (fGlX r h).2 k a u b with e | e; swap; /-> e : glW k r u = 0 -/ simp [e]
  --> e : glD u 2 % 2 = glP r
  obtain ⟨g, p, q, d, s⟩ := fGlD k a u b
  --> g : glD u 0 < glG;  p : 0 < glE (glD u 0);  q : glE (glD u 0) < 2 * aL k
  --> d : glD u 1 + glD u 2 + glD u 3 < 5
  --> s : ∀ p < 5, ∀ q < 5, ∀ v < 5, glD u 1 + glD u 2 + glD u 3 < p + q + v ∨ glS p q v < glM ∧ glQ (glS p q v) 0 = p ∧ glQ (glS p q v) 1 = q ∧ glQ (glS p q v) 2 = v
  have N := Nex_ok (a := glD u 1) (b := glD u 2) (d := glD u 3) (fun p q v l => (s p (by omega) q (by omega) v (by omega)).resolve_left (by omega))
    (glB k u + 2 * aL k) (2 * aL k / (glB k u + 2 * aL k)) ((glB k u * glXc u + 2 * aL k * cX c) / (glB k u + 2 * aL k)) (cX c) x
  rw [sum_eq_single_of_mem _ (mem_range.2 g) fun _ _ n => by simp [n.symm]]
  --> ⊢ … = ∑ m ∈ range glM, ↑(if glD u 0 = glD u 0 then glW k r u * glT0 k u c m else 0) * (glmo (cX c) x m * ↑(glga (glD u 0) x))
  have N2 := congrArg (fun z : ℂ => (glW k r u : ℂ) * (-1) ^ (glD u 2 / 2) * (glga (glD u 0) x : ℂ) * z) N.symm; beta_reduce at N2
  refine Eq.trans ?_ (N2.trans ?_) <;> clear N N2; swap
  --> ⊢ ↑(glW k r u) * (-1) ^ (glD u 2 / 2) * ↑(glga (glD u 0) x) * ∑ z ∈ range glM, ↑(Nex (glD u 1) (glD u 2) (glD u 3) z (glB k u + 2 * aL k) (2 * aL k / (glB k u + 2 * aL k)) ((glB k u * glXc u + 2 * aL k * cX c) / (glB k u + 2 * aL k))) * glmo (cX c) x z = …
  · simp only [glT0, b, if_true]; push_cast; /-> ⊢ … = ∑ x_1 ∈ range glM, ↑(glW k r u) * ((-1) ^ (glD u 2 / 2) * ↑(Nex (glD u 1) (glD u 2) (glD u 3) x_1 (glB k u + 2 * aL k) (2 * aL k / (glB k u + 2 * aL k)) ((glB k u * glXc u + 2 * aL k * cX c) / (glB k u + 2 * aL k)))) * (glmo (cX c) x x_1 * ↑(glga (glD u 0) x)) -/ sr
  --> ⊢ … = ↑(glW k r u) * (-1) ^ (glD u 2 / 2) * ↑(glga (glD u 0) x) * (↑(Npo (glD u 1) (glB k u + 2 * aL k) (2 * aL k / (glB k u + 2 * aL k) * (x.ofLp 0 - cX c) + (glB k u * glXc u + 2 * aL k * cX c) / (glB k u + 2 * aL k))) * (Complex.I ^ glD u 2 * ↑(Npo (glD u 2) (glB k u + 2 * aL k) (2 * aL k / (glB k u + 2 * aL k) * x.ofLp 1)) * ↑(Npo (glD u 3) (glB k u + 2 * aL k) (2 * aL k / (glB k u + 2 * aL k) * x.ofLp 2))))
  have B := glB_pos a b; have A := (fL k a).1
  --> B : 0 < glB k u;  A : 0 < aL k
  have E : glB k u * (2 * aL k) / (glB k u + 2 * aL k) = glE (glD u 0) := by rw [div_eq_iff (by positivity), glB, Ndc]; have := sub_pos.2 q; field_simp; /-> this : 0 < 2 * aL k - glE (glD u 0)  ⊢ 2 * aL k = glE (glD u 0) + (2 * aL k - glE (glD u 0)) -/ ring
  have i : Complex.I ^ glD u 2 = Complex.I ^ glP r * (-1) ^ (glD u 2 / 2) := by rw [← e, ← Complex.I_sq, ← pow_mul, ← pow_add, Nat.mod_add_div]
  have G : glga (glD u 0) x = Real.exp (-glE (glD u 0) * (glXc u - x 0) ^ 2) * Real.exp (-glE (glD u 0) * (0 - x 1) ^ 2) * Real.exp (-glE (glD u 0) * (0 - x 2) ^ 2) := by
    simp only [glga, gr, glXc, ← Real.exp_add]; refine congrArg _ ?_; /-> ⊢ -(glE (glD u 0) * ((x.ofLp 0 - Xn (glJ (glD u 0))) ^ 2 + x.ofLp 1 ^ 2) + glE (glD u 0) * x.ofLp 2 ^ 2) = -glE (glD u 0) * (Xn (glJ (glD u 0)) - x.ofLp 0) ^ 2 + -glE (glD u 0) * (0 - x.ofLp 1) ^ 2 + -glE (glD u 0) * (0 - x.ofLp 2) ^ 2 -/ ring
  have l1 : ∀ b X a s y Y : ℝ, a / s * (y - Y) + (b * X + a * Y) / s = (b * X + a * y) / s := by intros; /-> b✝ X✝ a✝ s✝ y✝ Y✝ : ℝ  ⊢ a✝ / s✝ * (y✝ - Y✝) + (b✝ * X✝ + a✝ * Y✝) / s✝ = (b✝ * X✝ + a✝ * y✝) / s✝ -/ ring
  have l2 : ∀ b a s y : ℝ, (b * 0 + a * y) / s = a / s * y := by intros; /-> b✝ a✝ s✝ y✝ : ℝ  ⊢ (b✝ * 0 + a✝ * y✝) / s✝ = a✝ / s✝ * y✝ -/ ring
  simp only [Nmo, E, i, G, l1, l2, Complex.ofReal_mul]; rcases neg_one_pow_eq_or ℂ (glD u 2 / 2) with e | e <;> rw [e] <;> ring
lemma gl_phi {p} (h : p < glO) (x) : Fs 2 (vi p) x = ∑ a ∈ range glA, glC p a * prim (glI a 0) (glI a 1) (glI a 2) (glI a 3) x := by
  obtain ⟨a, b, c⟩ := fGlF.2 p h
  --> a : pT (vi p) 0 = 2;  b : dN (pT (vi p) 1) = glA
  --> c : ∀ a < glA, dC (dO (pT (vi p) 1) + a) = glC p a ∧ ∀ d < 4, dI (dO (pT (vi p) 1) + a) d = glI a d
  simp only [Fs, SW.sum_apply, SW.smul_apply, Fn, Fi, Fc_e, Fc_f, a, b, Nat.reduceEqDiff, if_false]; refine rcong fun t k => ?_
  --> t : ℕ;  k : t < glA
  --> ⊢ ↑(dC (dO (pT (vi p) 1) + t)) * ↑(prim (dI (dO (pT (vi p) 1) + t) 0) (dI (dO (pT (vi p) 1) + t) 1) (dI (dO (pT (vi p) 1) + t) 2) (dI (dO (pT (vi p) 1) + t) 3)) x = ↑(glC p t) * ↑(prim (glI t 0) (glI t 1) (glI t 2) (glI t 3)) x
  obtain ⟨c, d⟩ := c t k; /-> c : dC (dO (pT (vi p) 1) + t) = glC p t;  d : ∀ d < 4, dI (dO (pT (vi p) 1) + t) d = glI t d -/ rw [c, d 0 (by omega), d 1 (by omega), d 2 (by omega), d 3 (by omega)]
lemma gl_prod {q} (h : q < glO) (x) : Fs 2 (vi (glO + q)) x = ∑ r ∈ range glR, ∑ p ∈ range glO, glXf r p q * (Complex.I ^ glP r * (glmode r x * Fs 2 (vi p) x)) := by
  obtain ⟨a, b, c, d⟩ := fGlG q h
  --> a : pT (vi (glO + q)) 0 = 2;  b : dN (pT (vi (glO + q)) 1) = glL
  --> c : dO (pT (vi (glO + q)) 1) = glZ + glL * q
  --> d : ∀ z < glL, ∀ d < 4, dI (glZ + glL * q + z) d = glK z d
  trans ∑ z ∈ range glL, glPz q z * prim (glK z 0) (glK z 1) (glK z 2) (glK z 3) x
  --> ⊢ ↑(Fs 2 (vi (glO + q))) x = ∑ z ∈ range glL, ↑(glPz q z) * ↑(prim (glK z 0) (glK z 1) (glK z 2) (glK z 3)) x
  · simp only [Fs, SW.sum_apply, SW.smul_apply, Fn, Fi, Fc_e, Fc_f, a, b, c, Nat.reduceEqDiff, if_false]; refine rcong fun t k => ?_
    --> t : ℕ;  k : t < glL
    --> ⊢ ↑(dC (glZ + glL * q + t)) * ↑(prim (dI (glZ + glL * q + t) 0) (dI (glZ + glL * q + t) 1) (dI (glZ + glL * q + t) 2) (dI (glZ + glL * q + t) 3)) x = ↑(glPz q t) * ↑(prim (glK t 0) (glK t 1) (glK t 2) (glK t 3)) x
    have d := d t k; /-> d : ∀ d < 4, dI (glZ + glL * q + t) d = glK t d -/ rw [d 0 (by omega), d 1 (by omega), d 2 (by omega), d 3 (by omega), dC, if_neg (by omega), add_assoc, Nat.add_sub_cancel_left, Nat.mul_add_mod, Nat.mul_add_div (by omega), Nat.div_eq_of_lt k, Nat.mod_eq_of_lt k, add_zero]
  --> ⊢ ∑ z ∈ range glL, ↑(glPz q z) * ↑(prim (glK z 0) (glK z 1) (glK z 2) (glK z 3)) x = …
  trans ∑ a ∈ range glA, ∑ g ∈ range glG, ∑ m ∈ range glM, glPc q a g m * (glmo (cX (sC (glI a 0))) x m * glga g x * prim (glI a 0) (glI a 1) (glI a 2) (glI a 3) x)
  --> ⊢ … = ∑ a ∈ range glA, ∑ g ∈ range glG, ∑ m ∈ range glM, ↑(glPc q a g m) * (glmo (cX (sC (glI a 0))) x m * ↑(glga g x) * ↑(prim (glI a 0) (glI a 1) (glI a 2) (glI a 3)) x)
  · simp only [glPz, Complex.ofReal_sum, sum_mul]; refine sum_comm.trans (rcong fun a k => sum_comm.trans (rcong fun g l => ?_))
    --> a : ℕ;  k : a < glA;  g : ℕ;  l : g < glG
    --> ⊢ ∑ x_1 ∈ range glL, ↑(if glSh a g = glK x_1 0 then ∑ m ∈ range glM, if glT a g m = x_1 then glPc q a g m else 0 else 0) * ↑(prim (glK x_1 0) (glK x_1 1) (glK x_1 2) (glK x_1 3)) x = …
    have T := fGlT a k g l
    --> T : ∀ m < glM, glT a g m < glL ∧ glK (glT a g m) 0 = glSh a g ∧ glSh a g < ns ∧ glI a 0 < ns ∧ ja (glI a 0) = 0 ∧ ja (glSh a g) = glE g ∧ jC (glSh a g) = glJ g ∧ sa (glSh a g) = sa (glI a 0) ∧ sz (glSh a g) = sz (glI a 0) ∧ sC (glSh a g) = sC (glI a 0) ∧ glK (glT a g m) 1 = glI a 1 + glQ m 0 ∧ glK (glT a g m) 2 = glI a 2 + glQ m 1 ∧ glK (glT a g m) 3 = glI a 3 + glQ m 2
    have : ∀ z, (if glSh a g = glK z 0 then ∑ m ∈ range glM, if glT a g m = z then glPc q a g m else 0 else 0) = ∑ m ∈ range glM, if glT a g m = z then glPc q a g m else 0 :=
      fun z => ite_eq_left_iff.2 fun n => (sum_eq_zero fun m i => if_neg fun e => n (by rw [← e, (T m (mem_range.1 i)).2.1])).symm
    simp only [this, Complex.ofReal_sum, sum_mul]; refine sum_comm.trans (rcong fun m i => ?_); obtain ⟨t0, t1, t2, t3, t4⟩ := T m i
    --> m : ℕ;  i : m < glM;  t0 : glT a g m < glL;  t1 : glK (glT a g m) 0 = glSh a g;  t2 : glSh a g < ns
    --> t3 : glI a 0 < ns
    --> t4 : ja (glI a 0) = 0 ∧ ja (glSh a g) = glE g ∧ jC (glSh a g) = glJ g ∧ sa (glSh a g) = sa (glI a 0) ∧ sz (glSh a g) = sz (glI a 0) ∧ sC (glSh a g) = sC (glI a 0) ∧ glK (glT a g m) 1 = glI a 1 + glQ m 0 ∧ glK (glT a g m) 2 = glI a 2 + glQ m 1 ∧ glK (glT a g m) 3 = glI a 3 + glQ m 2
    --> ⊢ ∑ x_1 ∈ range glL, ↑(if glT a g m = x_1 then glPc q a g m else 0) * … = …
    rw [sum_eq_single_of_mem _ (mem_range.2 t0) fun _ _ n => by simp [n.symm], if_pos rfl, t1, prim_ap t2, prim_ap t3]
    simp only [sX, t4, glmo, glga, mon, show ∀ X, gr 0 0 X x = 1 by simp [gr], Complex.ofReal_one]; generalize ww x - _ = A; generalize wb x - _ = B; /-> A B : ℂ  ⊢ (long) -/ ring
  --> ⊢ ∑ a ∈ range glA, ∑ g ∈ range glG, ∑ m ∈ range glM, ↑(glPc q a g m) * (glmo (cX (sC (glI a 0))) x m * ↑(glga g x) * ↑(prim (glI a 0) (glI a 1) (glI a 2) (glI a 3)) x) = …
  trans ∑ a ∈ range glA, ∑ r ∈ range glR, glXC q a r * prim (glI a 0) (glI a 1) (glI a 2) (glI a 3) x * (Complex.I ^ glP r * glmode r x)
  --> ⊢ … = ∑ a ∈ range glA, ∑ r ∈ range glR, ↑(glXC q a r) * ↑(prim (glI a 0) (glI a 1) (glI a 2) (glI a 3)) x * (Complex.I ^ glP r * ↑(glmode r x))
  · refine scong fun a => ?_; rw [rcong (n := glR) fun r k => by rw [glmode_ex k (sC (glI a 0))]]
    --> a : ℕ
    --> ⊢ … = ∑ i ∈ range glR, ↑(glXC q a i) * … * ∑ g ∈ range glG, ∑ m ∈ range glM, ↑(glT1 (sC (glI a 0)) g m i) * (glmo (cX (sC (glI a 0))) x m * ↑(glga g x))
    simp only [glPc, Complex.ofReal_sum, Complex.ofReal_mul, sum_mul, mul_sum]; refine ((scong fun _ => sum_comm).trans sum_comm).trans ?_; /-> ⊢ ∑ y ∈ range glR, ∑ x_1 ∈ range glG, ∑ x_2 ∈ range glM, ↑(glXC q a y) * ↑(glT1 (sC (glI a 0)) x_1 x_2 y) * (glmo (cX (sC (glI a 0))) x x_2 * ↑(glga x_1 x) * …) = ∑ x_1 ∈ range glR, ∑ x_2 ∈ range glG, ∑ i ∈ range glM, ↑(glXC q a x_1) * … * (↑(glT1 (sC (glI a 0)) x_2 i x_1) * (glmo (cX (sC (glI a 0))) x i * ↑(glga x_2 x))) -/ sr
  --> ⊢ ∑ a ∈ range glA, ∑ r ∈ range glR, ↑(glXC q a r) * … * (Complex.I ^ glP r * ↑(glmode r x)) = …
  refine sum_comm.trans (scong fun r => ?_); rw [rcong (n := glO) fun p k => by rw [gl_phi k]]
  --> r : ℕ
  --> ⊢ ∑ x_1 ∈ range glA, ↑(glXC q x_1 r) * ↑(prim (glI x_1 0) (glI x_1 1) (glI x_1 2) (glI x_1 3)) x * (Complex.I ^ glP r * ↑(glmode r x)) = ∑ i ∈ range glO, ↑(glXf r i q) * (Complex.I ^ glP r * (↑(glmode r x) * ∑ a ∈ range glA, ↑(glC i a) * …))
  simp only [glXC, Complex.ofReal_sum, Complex.ofReal_mul, sum_mul, mul_sum]; refine sum_comm.trans ?_; /-> ⊢ ∑ y ∈ range glO, ∑ x_1 ∈ range glA, ↑(glXf r y q) * ↑(glC y x_1) * … * (Complex.I ^ glP r * ↑(glmode r x)) = ∑ x_1 ∈ range glO, ∑ i ∈ range glA, ↑(glXf r x_1 q) * (Complex.I ^ glP r * (↑(glmode r x) * (↑(glC x_1 i) * ↑(prim (glI i 0) (glI i 1) (glI i 2) (glI i 3)) x))) -/ sr
lemma gl_ons : ∃ T : ℕ → ℝ, ∀ x : Cf 24, ∑ k ∈ range nL, (∑ i, ∑ m ∈ range (gn 1 * 3), vk k m * gr (oA k m) (oZ k m) (oX m) (x i) - Nons k) + (∑ r ∈ range glR, (∑ i, glmode r (x i) - T r) ^ 2) / 2 ≤
    ∑ k ∈ range nL, (∑ i, ∑ j, cL k * Real.exp (-aL k * ‖x i - x j‖ ^ 2)) / 2 := by
  have cv : ∀ k < nL, ∀ r A X, (∀ i, 0 < A i) → HI (fun t => g3 A X t * ∑ u ∈ range (glN k), glW k r u * gltf k u t) (glcv k r A X) := fun k a r A X p =>
    (HI.sum _ fun u b => (HI.p3 (Nmo_ok (glD u 1) (add_pos (glB_pos a b) (p 0)) (glXc u) (X 0)) (Nmo_ok (glD u 2) (add_pos (glB_pos a b) (p 1)) 0 (X 1)) (Nmo_ok (glD u 3) (add_pos (glB_pos a b) (p 2)) 0 (X 2))).cmul (glW k r u)).congr
      (fun t => by simp only [g3, Fin.prod_univ_three, gltf]; sr) rfl
  have gg : ∀ k < nL, ∀ r s, HI (fun t => (∑ u ∈ range (glN k), glW k r u * gltf k u t) * ∑ u ∈ range (glN k), glW k s u * gltf k u t) (∑ u ∈ range (glN k), ∑ v ∈ range (glN k), glW k r u * glW k s v * glGr k u v) := fun k a r s =>
    (HI.sum _ fun u b => HI.sum _ fun v c => (HI.p3 (Nmo_ok (glD u 1 + glD v 1) (add_pos (glB_pos a b) (glB_pos a c)) (glXc u) (glXc v)) (Nmo_ok (glD u 2 + glD v 2) (add_pos (glB_pos a b) (glB_pos a c)) 0 0)
      (Nmo_ok (glD u 3 + glD v 3) (add_pos (glB_pos a b) (glB_pos a c)) 0 0)).cmul (glW k r u * glW k s v)).congr (fun t => by simp only [gltf]; sr) (rcong fun u b => rcong fun v c => by rw [glGr, if_pos ⟨b, c⟩])
  choose! T hT using fun k (h : k < nL) => onsager2 (fL k h).1 (fL k h).2 (gn 1 * 3) (vk k) (oA k) (oZ k) oX (fOns.1 k h) 24 glR (gg k h)
    (fun r x => cv k h r (fun _ => 2 * aL k) (fun i => x i) fun _ => mul_pos two_pos (fL k h).1) fun r A X p => (cv k h r A X p).1
  --> T : ℕ → ℕ → ℝ
  refine ⟨fun r => ∑ k ∈ range nL, T k r, fun x => ?_⟩
  --> x : Cf 24
  --> ⊢ … + (∑ r ∈ range glR, (∑ i, glmode r (x i) - (fun r => ∑ k ∈ range nL, T k r) r) ^ 2) / 2 ≤ …
  obtain ⟨y, hy⟩ : ∃ y : ℕ → ℝ, ∀ r, ∑ i, glmode r (x i) - ∑ k ∈ range nL, T k r = y r := ⟨_, fun _ => rfl⟩
  refine le_trans ?_ (rle fun k h => hT k h x y); rw [sum_add_distrib]; refine add_le_add le_rfl ?_
  --> ⊢ … ≤ ∑ x_1 ∈ range nL, (∑ r ∈ range glR, y r * ((∑ i, glcv x_1 r (fun x => 2 * aL x_1) fun i_1 => (x i).ofLp i_1) - T x_1 r) - (∑ r ∈ range glR, ∑ s ∈ range glR, y r * (ov (2 * aL x_1) (2 * aL x_1) 0 ^ 3 / cL x_1 * ∑ u ∈ range (glN x_1), ∑ v ∈ range (glN x_1), glW x_1 r u * glW x_1 s v * glGr x_1 u v) * y s) / 2)
  have p := fGlM y; simp only [mul_sub, sub_mul, sum_sub_distrib] at p
  --> p : 0 ≤ ∑ x ∈ range glR, ∑ x_1 ∈ range glR, (y x * if x = x_1 then 1 else 0) * y x_1 - ∑ x ∈ range glR, ∑ x_1 ∈ range glR, y x * glMG x x_1 * y x_1
  rw [rcong (g := fun r => y r ^ 2) fun r h => by simp [h, sq]] at p
  --> p : 0 ≤ ∑ i ∈ range glR, y i ^ 2 - ∑ x ∈ range glR, ∑ x_1 ∈ range glR, y x * glMG x x_1 * y x_1
  simp only [hy]; rw [sum_sub_distrib, ← sum_div]; refine le_of_le_of_eq (b := ∑ r ∈ range glR, y r ^ 2 - (∑ r ∈ range glR, ∑ s ∈ range glR, y r * glMG r s * y s) / 2) (by linarith) (congrArg₂ (· - · / 2) ?_ ?_)
  --> ⊢ ∑ r ∈ range glR, y r ^ 2 = ∑ x_1 ∈ range nL, ∑ x_2 ∈ range glR, y x_2 * ((∑ x_3, glcv x_1 x_2 (fun x => 2 * aL x_1) fun i => (x x_3).ofLp i) - T x_1 x_2)
  · refine Eq.trans (scong fun r => ?_) sum_comm; rw [← mul_sum, sum_sub_distrib, sum_comm, sq]; /-> r : ℕ  ⊢ y r * y r = y r * ((∑ y, ∑ x_1 ∈ range nL, glcv x_1 r (fun x => 2 * aL x_1) fun i => (x y).ofLp i) - ∑ x ∈ range nL, T x r) -/ exact congrArg _ (hy r).symm
  --> ⊢ ∑ r ∈ range glR, ∑ s ∈ range glR, y r * glMG r s * y s = ∑ i ∈ range nL, ∑ r ∈ range glR, ∑ s ∈ range glR, y r * (ov (2 * aL i) (2 * aL i) 0 ^ 3 / cL i * ∑ u ∈ range (glN i), ∑ v ∈ range (glN i), glW i r u * glW i s v * glGr i u v) * y s
  refine Eq.trans (scong fun r => Eq.trans (scong fun s => ?_) sum_comm) sum_comm; rw [← sum_mul, ← mul_sum]; /-> r s : ℕ  ⊢ y r * glMG r s * y s = (y r * ∑ i ∈ range nL, … * …) * y s -/ rfl
lemma gl_two (Ψ : FS) (nm : ‖Ψ‖ = 1) (T : ℕ → ℝ) : ∑ m ∈ range nv, ∑ n ∈ range nv, glDm m n * inner ℝ (ann 0 (Fs 2 (vi m)).o Ψ) (ann 0 (Fs 2 (vi n)).o Ψ) - EGl ≤
    ∑ r ∈ range glR, (pr Ψ (fun p => glmode r p.1 * glmode r p.2) / 2 + rho Ψ (fun x => 1 / 2 * (glmode r x * glmode r x) + -T r * glmode r x) + T r ^ 2 / 2) := by
  obtain ⟨φ, hφ⟩ : ∃ φ : ℕ → Orb, ∀ m, (Fs 2 (vi m)).o = φ m := ⟨_, fun _ => rfl⟩
  have le := fGlF.1
  --> le : glO + glO ≤ nv
  refine le_trans ?_ (rle fun r h => glem2 (glmode_bd r) (T r) glO (glP r) φ Ψ nm (glXf r) (fGlX r h).1)
  --> ⊢ … ≤ ∑ i ∈ range glR, (∑ p ∈ range glO, ∑ q ∈ range glO, glXf i p q * inner ℝ (((ann 0) (Complex.I ^ glP i • Orb.mul (fun x => ↑(glmode i x)) (φ p))) Ψ) (((ann 0) (φ q)) Ψ) - (s4 glO fun p q r s => glXf i p q * glXf i r s * inner ℝ (((cre 0) (φ p)) (((ann 0) (φ q)) Ψ)) (((cre 0) (φ r)) (((ann 0) (φ s)) Ψ))) / 2)
  have I := two_id (n := glO) φ Ψ nm (S := VG) (fun p a q b => by rw [← hφ, ← hφ]; exact VG_ok (by omega) (by omega)) (glM4 0) (glM4 1) (glM4 2) glC2 (fun _ _ _ _ => rfl) fGlZ
  have p1 : 0 ≤ s4 glO fun p q r s => glM4 1 p q r s * _ := psd_pull fGlP1 glO (glIx 1) fun p q => ann 0 (φ p) (ann 0 (φ q) Ψ)
  --> p1 : 0 ≤ s4 glO fun p q r s => glM4 1 p q r s * inner ℝ (((ann 0) (φ p)) (((ann 0) (φ q)) Ψ)) (((ann 0) (φ r)) (((ann 0) (φ s)) Ψ))
  have p2 : 0 ≤ s4 glO fun p q r s => glM4 2 p q r s * _ := psd_pull fGlP2 glO (glIx 2) fun p q => cre 0 (φ p) (cre 0 (φ q) Ψ)
  --> p2 : 0 ≤ s4 glO fun p q r s => glM4 2 p q r s * inner ℝ (((cre 0) (φ p)) (((cre 0) (φ q)) Ψ)) (((cre 0) (φ r)) (((cre 0) (φ s)) Ψ))
  have p0 : ∀ e : ℕ → ℕ → FS, 0 ≤ s4 glO (fun p q r s => glM4 0 p q r s * inner ℝ (e p q) (e r s)) + -(1 / 2) * ∑ k ∈ range glR, s4 glO fun p q r s => glXf k p q * glXf k r s * inner ℝ (e p q) (e r s) := fun e => by
    --> e : ℕ → ℕ → FS
    --> ⊢ 0 ≤ (s4 glO fun p q r s => glM4 0 p q r s * inner ℝ (e p q) (e r s)) + -(1 / 2) * ∑ k ∈ range glR, s4 glO fun p q r s => glXf k p q * glXf k r s * inner ℝ (e p q) (e r s)
    refine (psd_pull fGlP0 glO (glIx 0) e).trans_eq ?_; simp only [s4_sm, s4_mul, s4_add]; refine s4_congr fun p _ q _ r _ s _ => ?_
    --> p : ℕ;  x✝³ : p < glO;  q : ℕ;  x✝² : q < glO;  r : ℕ;  x✝¹ : r < glO;  s : ℕ;  x✝ : s < glO
    --> ⊢ (if glIx 0 p q < glU 0 ∧ glIx 0 r s < glU 0 then glMt 0 (glIx 0 p q) (glIx 0 r s) - (∑ r_1 ∈ range glR, glX r_1 (glIx 0 p q) * glX r_1 (glIx 0 r s)) / 2 else 0) * inner ℝ (e p q) (e r s) = … + -(1 / 2) * ∑ t ∈ range glR, glXf t p q * glXf t r s * inner ℝ (e p q) (e r s)
    rw [← sum_mul]; by_cases a : glIx 0 p q < glU 0 <;> by_cases b : glIx 0 r s < glU 0 <;> simp [glM4, glXf, a, b]; /-> a : glIx 0 p q < glU 0;  b : glIx 0 r s < glU 0  ⊢ (glMt 0 (glIx 0 p q) (glIx 0 r s) - …) * inner ℝ (e p q) (e r s) = glMt 0 (glIx 0 p q) (glIx 0 r s) * inner ℝ (e p q) (e r s) + -(2⁻¹ * ((∑ r_1 ∈ range glR, glX r_1 (glIx 0 p q) * glX r_1 (glIx 0 r s)) * inner ℝ (e p q) (e r s))) -/ ring
  have p0 := p0 fun p q => cre 0 (φ p) (ann 0 (φ q) Ψ)
  --> p0 : 0 ≤ (s4 glO fun p q r s => glM4 0 p q r s * inner ℝ (((cre 0) (φ p)) (((ann 0) (φ q)) Ψ)) (((cre 0) (φ r)) (((ann 0) (φ s)) Ψ))) + -(1 / 2) * ∑ k ∈ range glR, s4 glO fun p q r s => glXf k p q * glXf k r s * inner ℝ (((cre 0) (φ p)) (((ann 0) (φ q)) Ψ)) (((cre 0) (φ r)) (((ann 0) (φ s)) Ψ))
  have e1 : ∑ r ∈ range glR, ∑ p ∈ range glO, ∑ q ∈ range glO, glXf r p q * inner ℝ (ann 0 (Complex.I ^ glP r • Orb.mul (fun x => glmode r x) (φ p)) Ψ) (ann 0 (φ q) Ψ) = ∑ q ∈ range glO, inner ℝ (ann 0 (φ (glO + q)) Ψ) (ann 0 (φ q) Ψ) := by
    refine ((scong fun _ => sum_comm).trans sum_comm).trans (rcong fun q h => ?_)
    --> q : ℕ;  h : q < glO
    --> ⊢ ∑ x ∈ range glR, ∑ x_1 ∈ range glO, glXf x x_1 q * inner ℝ (((ann 0) (Complex.I ^ glP x • Orb.mul (fun x_2 => ↑(glmode x x_2)) (φ x_1))) Ψ) (((ann 0) (φ q)) Ψ) = …
    rw [show φ (glO + q) = ∑ r ∈ range glR, ∑ p ∈ range glO, (glXf r p q : ℂ) • Complex.I ^ glP r • Orb.mul (fun x => glmode r x) (φ p) from Orb.ext fun x => by
      --> x : Space
      --> ⊢ ↑(φ (glO + q)) x = ↑(∑ r ∈ range glR, ∑ p ∈ range glO, ↑(glXf r p q) • Complex.I ^ glP r • Orb.mul (fun x => ↑(glmode r x)) (φ p)) x
      simp only [← hφ, Orb.sum_apply, Orb.smul_apply, Orb.mul_apply (glmode_bd _), SW.o_apply, gl_prod h]]
    --> ⊢ … = inner ℝ (((ann 0) (∑ r ∈ range glR, ∑ p ∈ range glO, ↑(glXf r p q) • Complex.I ^ glP r • Orb.mul (fun x => ↑(glmode r x)) (φ p))) Ψ) (((ann 0) (φ q)) Ψ)
    have : ∀ (c : ℝ) f, ann 0 ((c : ℂ) • f) Ψ = c • ann 0 f Ψ := fun c f => by simp only [FS.rsmul, LinearMap.map_smulₛₗ, Complex.conj_ofReal, LinearMap.smul_apply]
    simp only [map_sum, LinearMap.sum_apply, this, sum_inner, real_inner_smul_left]
  have e2 : ∀ g : ℕ → ℕ → ℝ, ∑ m ∈ range nv, ∑ n ∈ range nv, glDm m n * g m n = ∑ q ∈ range glO, g (glO + q) q -
      s4 glO fun a b p r => VG p r * (glM4 0 p a r b - glM4 2 p a r b - glM4 2 a p b r + glM4 2 a p r b + glM4 2 p a b r) * g a b := fun g => by
    --> g : ℕ → ℕ → ℝ
    --> ⊢ ∑ m ∈ range nv, ∑ n ∈ range nv, glDm m n * g m n = ∑ q ∈ range glO, g (glO + q) q - s4 glO fun a b p r => VG p r * (glM4 0 p a r b - glM4 2 p a r b - glM4 2 a p b r + glM4 2 a p r b + glM4 2 p a b r) * g a b
    simp only [glDm, sub_mul _ _ (g _ _), sum_sub_distrib]; refine congrArg₂ _ ?_ ?_
    --> ⊢ ∑ x ∈ range nv, ∑ x_1 ∈ range nv, (∑ q ∈ range glO, if x = glO + q ∧ x_1 = q then 1 else 0) * g x x_1 = ∑ q ∈ range glO, g (glO + q) q
    · simp only [sum_mul]; /-> ⊢ ∑ x ∈ range nv, ∑ x_1 ∈ range nv, ∑ i ∈ range glO, (if x = glO + i ∧ x_1 = i then 1 else 0) * g x x_1 = ∑ q ∈ range glO, g (glO + q) q -/ exact ((scong fun _ => sum_comm).trans sum_comm).trans (rcong fun q h => by simp [ite_and, show q < nv by omega, show glO + q < nv by omega])
    --> ⊢ ∑ x ∈ range nv, ∑ x_1 ∈ range nv, (if x < glO ∧ x_1 < glO then glD1 x x_1 else 0) * g x x_1 = …
    simp only [ite_and, ite_mul, zero_mul, sum_ite_irrel, sum_const_zero, Ctx.sum_lt (show glO ≤ nv by omega)]; /-> ⊢ ∑ i ∈ range glO, ∑ i_1 ∈ range glO, glD1 i i_1 * g i i_1 = … -/ simp only [glD1, sum_mul, s4]
  simp only [hφ, e2, EGl, zsk]; rw [sum_sub_distrib, e1, ← sum_div]; simp only [s4] at I p0 p1 p2 ⊢; linarith
lemma gl_all : ∃ (V : Space → ℝ) (W : S2 → ℝ) (K : ℝ), Bd V ∧ Bd W ∧
    (∀ x : Cf 24, ∑ k ∈ range nL, (∑ i, ∑ m ∈ range (gn 1 * 3), vk k m * gr (oA k m) (oZ k m) (oX m) (x i) - Nons k) + (∑ i, V (x i) + (∑ i, ∑ j, W (x i, x j) - ∑ i, W (x i, x i)) / 2 + K) ≤
      ∑ k ∈ range nL, (∑ i, ∑ j, cL k * Real.exp (-aL k * ‖x i - x j‖ ^ 2)) / 2) ∧
    ∀ Ψ : FS, ‖Ψ‖ = 1 → ∑ m ∈ range nv, ∑ n ∈ range nv, glDm m n * inner ℝ (ann 0 (Fs 2 (vi m)).o Ψ) (ann 0 (Fs 2 (vi n)).o Ψ) - EGl ≤ pr Ψ W / 2 + rho Ψ V + K := by
  obtain ⟨T, h⟩ := gl_ons; have B := glmode_bd
  --> T : ℕ → ℝ
  --> h : ∀ (x : Cf 24), ∑ k ∈ range nL, (∑ i, ∑ m ∈ range (gn 1 * 3), vk k m * gr (oA k m) (oZ k m) (oX m) (x i) - Nons k) + (∑ r ∈ range glR, (∑ i, glmode r (x i) - T r) ^ 2) / 2 ≤ ∑ k ∈ range nL, (∑ i, ∑ j, cL k * Real.exp (-aL k * ‖x i - x j‖ ^ 2)) / 2
  --> B : ∀ (r : ℕ), Bd (glmode r)
  have a := fun r (_ : r ∈ range glR) => (((B r).mul (B r)).cmul (1 / 2)).add ((B r).cmul (-T r))
  --> a : ∀ r ∈ range glR, Bd fun x => 1 / 2 * (glmode r x * glmode r x) + -T r * glmode r x
  have b : ∀ r ∈ range glR, Bd fun p : S2 => glmode r p.1 * glmode r p.2 := fun r _ => ((B r).comp measurable_fst).mul ((B r).comp measurable_snd)
  refine ⟨_, _, ∑ r ∈ range glR, T r ^ 2 / 2, Bd.sum _ a, Bd.sum _ b, fun x => le_of_eq_of_le (congrArg _ ?_) (h x), fun Ψ n => (gl_two Ψ n T).trans_eq ?_⟩
  --> x : Cf 24
  --> ⊢ ∑ i, ∑ i_1 ∈ range glR, (1 / 2 * (glmode i_1 (x i) * glmode i_1 (x i)) + -T i_1 * glmode i_1 (x i)) + (∑ i, ∑ j, ∑ i_1 ∈ range glR, glmode i_1 (x i, x j).1 * glmode i_1 (x i, x j).2 - ∑ i, ∑ i_1 ∈ range glR, glmode i_1 (x i, x i).1 * glmode i_1 (x i, x i).2) / 2 + ∑ r ∈ range glR, T r ^ 2 / 2 = (∑ r ∈ range glR, (∑ i, glmode r (x i) - T r) ^ 2) / 2
  · simp only [sum_comm (s := (univ : Finset (Fin 24))) (t := range glR)]; rw [← sum_sub_distrib, sum_div, sum_div, ← sum_add_distrib, ← sum_add_distrib]; refine scong fun r => ?_
    --> r : ℕ
    --> ⊢ ∑ x_1, (1 / 2 * (glmode r (x x_1) * glmode r (x x_1)) + -T r * glmode r (x x_1)) + (∑ x_1, ∑ x_2, glmode r (x x_1) * glmode r (x x_2) - ∑ x_1, glmode r (x x_1) * glmode r (x x_1)) / 2 + T r ^ 2 / 2 = (∑ i, glmode r (x i) - T r) ^ 2 / 2
    simp only [sum_add_distrib, ← mul_sum, ← sum_mul]; /-> ⊢ 1 / 2 * ∑ i, glmode r (x i) * glmode r (x i) + -T r * ∑ i, glmode r (x i) + ((∑ i, glmode r (x i)) * ∑ i, glmode r (x i) - ∑ i, glmode r (x i) * glmode r (x i)) / 2 + T r ^ 2 / 2 = (∑ i, glmode r (x i) - T r) ^ 2 / 2 -/ ring
  --> Ψ : FS;  n : ‖Ψ‖ = 1
  --> ⊢ ∑ r ∈ range glR, (((pr Ψ fun p => glmode r p.1 * glmode r p.2) / 2 + rho Ψ fun x => 1 / 2 * (glmode r x * glmode r x) + -T r * glmode r x) + T r ^ 2 / 2) = ((pr Ψ fun x => ∑ i ∈ range glR, glmode i x.1 * glmode i x.2) / 2 + rho Ψ fun x => ∑ i ∈ range glR, (1 / 2 * (glmode i x * glmode i x) + -T i * glmode i x)) + ∑ r ∈ range glR, T r ^ 2 / 2
  rw [pr_sum _ _ b, rho_sum _ _ a, sum_add_distrib, sum_add_distrib, sum_div]
end
end PartGB
section PartA1
open MeasureTheory ComplexConjugate Finset Numerics
noncomputable section
namespace HI
variable {α : Type} [MeasureSpace α]
lemma sumk {s : Finset ℕ} (n) {f : ℕ → α → ℝ} {a : ℕ → ℕ → ℝ} (h : ∀ i < n, HI (f i) (∑ k ∈ s, a i k)) : HI (fun x => ∑ i ∈ range n, f i x) (∑ k ∈ s, ∑ i ∈ range n, a i k) :=
  (HI.sum n h).congr (fun _ => rfl) sum_comm
lemma cmulk {s : Finset ℕ} (c : ℝ) {f : α → ℝ} {a : ℕ → ℝ} (h : HI f (∑ k ∈ s, a k)) : HI (fun x => c * f x) (∑ k ∈ s, c * a k) := (h.cmul c).congr (fun _ => rfl) (mul_sum ..)
lemma fsum {ι : Type} (s : Finset ι) {f : ι → α → ℝ} {a : ι → ℝ} (h : ∀ i ∈ s, HI (f i) (a i)) : HI (fun x => ∑ i ∈ s, f i x) (∑ i ∈ s, a i) := …  -- left out, as it's much like another proof
lemma tail {ι : Type} (s : Finset ι) {ω f g : α → ℝ} (e : ι → α → ℝ) (x y : ι → ℝ) {u v : ι → ℝ} {Ω : ι → ι → ℝ} {N} (h : HI (fun p => ω p * (f p * g p)) N)
    (hu : ∀ a ∈ s, HI (fun p => ω p * (e a p * f p)) (u a)) (hv : ∀ a ∈ s, HI (fun p => ω p * (e a p * g p)) (v a)) (hΩ : ∀ a ∈ s, ∀ b ∈ s, HI (fun p => ω p * (e a p * e b p)) (Ω a b)) :
    HI (fun p => ω p * ((f p - ∑ a ∈ s, x a * e a p) * (g p - ∑ a ∈ s, y a * e a p))) (N - ∑ a ∈ s, (x a * v a + y a * u a) + ∑ a ∈ s, x a * ∑ b ∈ s, y b * Ω a b) :=
  ((h.add ((fsum s fun a k => ((hv a k).cmul (x a)).add ((hu a k).cmul (y a))).cmul (-1))).add (fsum s fun a k => (fsum s fun b l => (hΩ a k b l).cmul (y b)).cmul (x a))).congr (fun p => by
    --> ⊢ ω p * (f p * g p) + -1 * ∑ i ∈ s, (x i * (ω p * (e i p * g p)) + y i * (ω p * (e i p * f p))) + ∑ i ∈ s, x i * ∑ i_1 ∈ s, y i_1 * (ω p * (e i p * e i_1 p)) = ω p * ((f p - ∑ a ∈ s, x a * e a p) * (g p - ∑ a ∈ s, y a * e a p))
    have a : ∀ x w e f : ℝ, x * (w * (e * f)) = x * e * (w * f) := by intros; /-> ⊢ x✝ * (w✝ * (e✝ * f✝)) = x✝ * e✝ * (w✝ * f✝) -/ ring
    have b : ∀ a, ∑ b ∈ s, y b * (ω p * (e a p * e b p)) = ω p * (e a p * ∑ b ∈ s, y b * e b p) := fun a => by simp only [mul_sum]; /-> a : ι  ⊢ ∑ b ∈ s, y b * (ω p * (e a p * e b p)) = ∑ i ∈ s, ω p * (e a p * (y i * e i p)) -/ exact sum_congr rfl fun _ _ => by ring
    simp only [b]; simp only [a, sum_add_distrib, ← sum_mul]; ring) (by ring)
lemma prod {f g : Space → ℝ} {a b} (h : HI f a) (k : HI g b) : HI (fun p : S2 => f p.1 * g p.2) (a * b) := ⟨h.1.mul_prod k.1, by rw [← h.2, ← k.2]; exact integral_prod_mul f g⟩
end HI
def kg (c : ℕ) (A B κ : ℝ) (p : S2) : ℝ := gq c A p.1 * gq c B p.2 * Real.exp (2 * κ * dt c p.1 p.2)
lemma kg_add (c A B κ a b k p) : kg c (A + a) (B + b) (κ + k) p = kg c A B κ p * kg c a b k p := by simp only [kg, gq_add, mul_add, add_mul, Real.exp_add]; /-> ⊢ gq c A p.1 * gq c a p.1 * (gq c B p.2 * gq c b p.2) * (Real.exp (2 * κ * dt c p.1 p.2) * Real.exp (2 * k * dt c p.1 p.2)) = gq c A p.1 * gq c B p.2 * Real.exp (2 * κ * dt c p.1 p.2) * (gq c a p.1 * gq c b p.2 * Real.exp (2 * k * dt c p.1 p.2)) -/ ring
lemma kg_same (c a) (p : S2) : Real.exp (-a * ‖p.1 - p.2‖ ^ 2) = kg c a a a p := by simp only [kg, gq, ← Real.exp_add, nsq, qq, dt, PiLp.sub_apply]; congr 1; /-> ⊢ -a * ((p.1.ofLp 0 - p.2.ofLp 0) ^ 2 + (p.1.ofLp 1 - p.2.ofLp 1) ^ 2 + (p.1.ofLp 2 - p.2.ofLp 2) ^ 2) = -a * ((p.1.ofLp 0 - XC c) ^ 2 + p.1.ofLp 1 ^ 2 + p.1.ofLp 2 ^ 2) + -a * ((p.2.ofLp 0 - XC c) ^ 2 + p.2.ofLp 1 ^ 2 + p.2.ofLp 2 ^ 2) + 2 * a * ((p.1.ofLp 0 - XC c) * (p.2.ofLp 0 - XC c) + p.1.ofLp 1 * p.2.ofLp 1 + p.1.ofLp 2 * p.2.ofLp 2) -/ ring
lemma ker_bd {a : ℝ} (h : 0 ≤ a) : Bd fun p : S2 => Real.exp (-a * ‖p.1 - p.2‖ ^ 2) := Bd.mk (by fun_prop) 1 fun p => by simp; /-> ⊢ 0 ≤ a * ‖p.1 - p.2‖ ^ 2 -/ positivity
lemma bh_mon (c) {A B κ : ℝ} (h : 0 ≤ κ) (hA : κ < A) (hB : κ < B) (v) : ∀ {D E} a b d e f g, a + b + d + v = D → e + f + g + v = E →
    HI (fun p : S2 => mn c a b d p.1 * mn c e f g p.2 * (dt c p.1 p.2 ^ v * kg c A B κ p)) (∑ k ∈ range (E + 1), Wn v k a b d e f g * Rad D E k A B κ) := by
  induction v with
  | succ v ih =>
    --> ih : ∀ {D E : ℕ} (a b d e f g : ℕ), a + b + d + v = D → e + f + g + v = E → HI (fun p => mn c a b d p.1 * mn c e f g p.2 * (dt c p.1 p.2 ^ v * kg c A B κ p)) (∑ k ∈ range (E + 1), Wn v k a b d e f g * Rad D E k A B κ)
    --> ⊢ ∀ {D E : ℕ} (a b d e f g : ℕ), a + b + d + (v + 1) = D → e + f + g + (v + 1) = E → HI (fun p => mn c a b d p.1 * mn c e f g p.2 * (dt c p.1 p.2 ^ (v + 1) * kg c A B κ p)) (∑ k ∈ range (E + 1), Wn (v + 1) k a b d e f g * Rad D E k A B κ)
    intro D E a b d e f g p q
    --> D E a b d e f g : ℕ;  p : a + b + d + (v + 1) = D;  q : e + f + g + (v + 1) = E
    refine (((ih (D := D) (E := E) (a + 1) b d (e + 1) f g (by omega) (by omega)).add (ih (D := D) (E := E) a (b + 1) d e (f + 1) g (by omega) (by omega))).add
      (ih (D := D) (E := E) a b (d + 1) e f (g + 1) (by omega) (by omega))).congr (fun p => by rw [pow_succ]; generalize dt c p.1 p.2 ^ v = t; simp only [mn, dt]; ring) ?_
    --> ⊢ ∑ k ∈ range (E + 1), Wn v k (a + 1) b d (e + 1) f g * Rad D E k A B κ + ∑ k ∈ range (E + 1), Wn v k a (b + 1) d e (f + 1) g * Rad D E k A B κ + ∑ k ∈ range (E + 1), Wn v k a b (d + 1) e f (g + 1) * Rad D E k A B κ = ∑ k ∈ range (E + 1), …
    simp only [← sum_add_distrib]; refine scong fun k => ?_
    --> k : ℕ
    --> ⊢ Wn v k (a + 1) b d (e + 1) f g * Rad D E k A B κ + Wn v k a (b + 1) d e (f + 1) g * Rad D E k A B κ + Wn v k a b (d + 1) e f (g + 1) * Rad D E k A B κ = Wn (v + 1) k a b d e f g * Rad D E k A B κ
    conv_rhs => rw [Wn, if_neg (by omega), Nat.add_sub_cancel]
    --> ⊢ … = (Wn v k (a + 1) b d (e + 1) f g + Wn v k a (b + 1) d e (f + 1) g + Wn v k a b (d + 1) e f (g + 1)) * Rad D E k A B κ
    ring
  | zero =>
    --> ⊢ ∀ {D E : ℕ} (a b d e f g : ℕ), a + b + d + 0 = D → e + f + g + 0 = E → HI (fun p => mn c a b d p.1 * mn c e f g p.2 * (dt c p.1 p.2 ^ 0 * kg c A B κ p)) (∑ k ∈ range (E + 1), Wn 0 k a b d e f g * Rad D E k A B κ)
    rintro _ _ a b d e f g rfl rfl
    --> a b d e f g : ℕ
    --> ⊢ HI … (∑ k ∈ range (e + f + g + 0 + 1), Wn 0 k a b d e f g * Rad (a + b + d + 0) (e + f + g + 0) k A B κ)
    have B0 := h.trans_lt hB; simp only [pow_zero, one_mul, add_zero]
    --> B0 : 0 < B
    --> ⊢ HI (fun p => mn c a b d p.1 * mn c e f g p.2 * kg c A B κ p) (∑ x ∈ range (e + f + g + 1), Wn 0 x a b d e f g * Rad (a + b + d) (e + f + g) x A B κ)
    have i : Integrable fun p : S2 => mn c a b d p.1 * mn c e f g p.2 * kg c A B κ p :=
      ((ker_bd h).imul ((mom c a b d (sub_pos.2 hA)).prod (mom c e f g (sub_pos.2 hB))).1).congr (ae_of_all _ fun p => by
        --> p : S2
        --> ⊢ (fun x => Real.exp (-κ * ‖x.1 - x.2‖ ^ 2) * (mn c a b d x.1 * gq c (A - κ) x.1 * (mn c e f g x.2 * gq c (B - κ) x.2))) p = … p
        simp only [kg_same c, kg]; rw [show gq c A p.1 = gq c (A - κ + κ) p.1 by simp, show gq c B p.2 = gq c (B - κ + κ) p.2 by simp, gq_add, gq_add]; /-> ⊢ gq c κ p.1 * gq c κ p.2 * Real.exp (2 * κ * dt c p.1 p.2) * (mn c a b d p.1 * gq c (A - κ) p.1 * (mn c e f g p.2 * gq c (B - κ) p.2)) = mn c a b d p.1 * mn c e f g p.2 * (gq c (A - κ) p.1 * gq c κ p.1 * (gq c (B - κ) p.2 * gq c κ p.2) * Real.exp (2 * κ * dt c p.1 p.2)) -/ ring)
    refine ⟨i, (integral_prod _ i).trans ((HI.sum (e + 1) fun i _ => HI.sum (f + 1) fun j _ => HI.sum (g + 1) fun k _ =>
      (mom c (a + (e - i)) (b + (f - j)) (d + (g - k)) (A := A - κ * (κ / B)) (by nlinarith [(div_lt_one B0).2 hB])).cmul
      (cb e i * cb f j * cb g k * ((κ / B) ^ (e + f + g - (i + j + k)) * rm (i + j + k) B))).congr (fun x => ?_) ?_).2⟩
    --> x : Space
    --> ⊢ ∑ i ∈ range (e + 1), ∑ i_1 ∈ range (f + 1), ∑ i_2 ∈ range (g + 1), cb e i * cb f i_1 * cb g i_2 * ((κ / B) ^ (e + f + g - (i + i_1 + i_2)) * rm (i + i_1 + i_2) B) * (mn c (a + (e - i)) (b + (f - i_1)) (d + (g - i_2)) x * gq c (A - κ * (κ / B)) x) = ∫ (y : Space), mn c a b d (x, y).1 * mn c e f g (x, y).2 * kg c A B κ (x, y)
    · refine (((gconv c e f g B0 κ x).cmul (mn c a b d x * gq c A x)).congr (fun y => by simp only [kg]; ring) ?_).2.symm
      --> ⊢ mn c a b d x * gq c A x * ∑ i ∈ range (e + 1), ∑ j ∈ range (f + 1), ∑ k ∈ range (g + 1), CH e i * DF i * (CH f j * DF j) * (CH g k * DF k) * ((κ / B) ^ (e + f + g - (i + j + k)) * rm (i + j + k) B) * (mn c (e - i) (f - j) (g - k) x * gq c (-(κ * (κ / B))) x) = …
      simp only [mn_add, sub_eq_add_neg A, gq_add, cb]; /-> ⊢ … = ∑ x_1 ∈ range (e + 1), ∑ x_2 ∈ range (f + 1), ∑ i ∈ range (g + 1), CH e x_1 * DF x_1 * (CH f x_2 * DF x_2) * (CH g i * DF i) * ((κ / B) ^ (e + f + g - (x_1 + x_2 + i)) * rm (x_1 + x_2 + i) B) * (mn c a b d x * mn c (e - x_1) (f - x_2) (g - i) x * (gq c A x * gq c (-(κ * (κ / B))) x)) -/ sr
    --> ⊢ ∑ i ∈ range (e + 1), ∑ i_1 ∈ range (f + 1), ∑ i_2 ∈ range (g + 1), cb e i * cb f i_1 * cb g i_2 * ((κ / B) ^ (e + f + g - (i + i_1 + i_2)) * rm (i + i_1 + i_2) B) * (mo3 (a + (e - i)) (b + (f - i_1)) (d + (g - i_2)) * rm (a + (e - i) + (b + (f - i_1)) + (d + (g - i_2))) (A - κ * (κ / B))) = ∑ x ∈ range (e + f + g + 1), …
    conv_rhs => enter [2, k]; rw [Wn, if_pos rfl]
    --> ⊢ … = ∑ k ∈ range (e + f + g + 1), (∑ x ∈ range (e + 1), ∑ y ∈ range (f + 1), ∑ z ∈ range (g + 1), if x + y + z = k then cb e x * cb f y * cb g z * mo3 (a + (e - x)) (b + (f - y)) (d + (g - z)) else 0) * Rad (a + b + d) (e + f + g) k A B κ
    simp only [sum_mul]; symm; refine sum_comm.trans (rcong fun i _ => sum_comm.trans (rcong fun j _ => sum_comm.trans (rcong fun k _ => ?_)))
    --> i : ℕ;  x✝² : i < e + 1;  j : ℕ;  x✝¹ : j < f + 1;  k : ℕ;  x✝ : k < g + 1
    --> ⊢ ∑ x ∈ range (e + f + g + 1), (if i + j + k = x then cb e i * cb f j * cb g k * mo3 (a + (e - i)) (b + (f - j)) (d + (g - k)) else 0) * Rad (a + b + d) (e + f + g) x A B κ = cb e i * cb f j * cb g k * ((κ / B) ^ (e + f + g - (i + j + k)) * rm (i + j + k) B) * (mo3 (a + (e - i)) (b + (f - j)) (d + (g - k)) * rm (a + (e - i) + (b + (f - j)) + (d + (g - k))) (A - κ * (κ / B)))
    simp only [ite_mul, zero_mul, sum_ite_eq, mem_range]; rw [if_pos (by omega), Rad, show a + (e - i) + (b + (f - j)) + (d + (g - k)) = a + b + d + (e + f + g - (i + j + k)) by omega]; /-> ⊢ … * ((κ / B) ^ (e + f + g - (i + j + k)) * rm (i + j + k) B * rm (a + b + d + (e + f + g - (i + j + k))) (A - κ * (κ / B))) = … * (… * rm (a + b + d + (e + f + g - (i + j + k))) (A - κ * (κ / B))) -/ ring
def kf (c n : ℕ) (p : S2) : ℝ := ∑ t ∈ range (Kn c n), KT c n t 0 * (dt c p.1 p.2 ^ Kv c n t * kg c (KT c n t 1) (KT c n t 2) (KT c n t 3) p)
def Wk (c k : ℕ) (p : S2) : ℝ := Real.exp (-aS k * ‖p.1 - p.2‖ ^ 2) * (1 - tk c k * tay (2 * aS k * dt c p.1 p.2))
def kt0 (c k s : ℕ) (p : S2) : ℝ := K0 c k s 0 * (dt c p.1 p.2 ^ (s - 1) * kg c (K0 c k s 1) (K0 c k s 2) (K0 c k s 3) p)
def mdn (c r : ℕ) (x : Space) : ℝ := mn c (MM r 0) (MM r 1) (MM r 2) x
def env2 (c : ℕ) (p : S2) : ℝ := enve (envk c) ((qq c p.1 + qq c p.2) / 2)
def thf (c k : ℕ) (p : S2) : ℝ := th c k * gq c (be c k) p.1 * gq c (be c k) p.2
lemma tay_modes (c k x y) : tay (2 * aS k * dt c x y) = (Real.exp (2 * aS k * dt c x y))⁻¹ * ∑ r ∈ range 20, Mw k r * (mdn c r x * mdn c r y) := by
  rw [tay, Real.exp_neg]; refine congrArg _ ?_
  --> ⊢ 1 + 2 * aS k * dt c x y + (2 * aS k * dt c x y) ^ 2 / 2 + (2 * aS k * dt c x y) ^ 3 / 6 = …
  simp only [mdn, mn, dt]; generalize x 0 - XC c = a; generalize y 0 - XC c = b
  --> a b : ℝ
  --> ⊢ 1 + 2 * aS k * (a * b + x.ofLp 1 * y.ofLp 1 + x.ofLp 2 * y.ofLp 2) + (2 * aS k * (a * b + x.ofLp 1 * y.ofLp 1 + x.ofLp 2 * y.ofLp 2)) ^ 2 / 2 + (2 * aS k * (a * b + x.ofLp 1 * y.ofLp 1 + x.ofLp 2 * y.ofLp 2)) ^ 3 / 6 = ∑ r ∈ range 20, Mw k r * (a ^ MM r 0 * x.ofLp 1 ^ MM r 1 * x.ofLp 2 ^ MM r 2 * (b ^ MM r 0 * y.ofLp 1 ^ MM r 1 * y.ofLp 2 ^ MM r 2))
  norm_num [sum_range_succ, Mw, Md, MM, FC_e, Nat.factorial]; ring
lemma Wk_eq (c k p) : Wk c k p = gq c (aS k) p.1 * gq c (aS k) p.2 * (Real.exp (2 * aS k * dt c p.1 p.2) - tk c k * ∑ r ∈ range 20, Mw k r * (mdn c r p.1 * mdn c r p.2)) := by
  rw [Wk, tay_modes, kg_same c, kg]; generalize ∑ r ∈ range 20, Mw k r * (mdn c r p.1 * mdn c r p.2) = s; /-> s : ℝ  ⊢ gq c (aS k) p.1 * gq c (aS k) p.2 * Real.exp (2 * aS k * dt c p.1 p.2) * (1 - tk c k * ((Real.exp (2 * aS k * dt c p.1 p.2))⁻¹ * s)) = gq c (aS k) p.1 * gq c (aS k) p.2 * (Real.exp (2 * aS k * dt c p.1 p.2) - tk c k * s) -/ field_simp
lemma kt0_sum (c k p) : ∑ s ∈ range 5, kt0 c k s p = ck c k * thf c k p * Wk c k p := by
  rw [Wk, kg_same c]; norm_num [sum_range_succ, kt0, K0, Kb, FC_e, Nat.factorial, kg, gq_add, thf, tay, Real.exp_neg]; field_simp; ring
lemma kf_eq (c p) : kf c 0 p = ∑ k ∈ range (nK c), ck c k * thf c k p * Wk c k p ∧ kf c 1 p = kf c 0 p * omg c p.1 ∧ kf c 3 p = kf c 1 p * kf c 0 p ∧
    kf c 2 p = ∑ k ∈ range (nK c), ck c k * thf c k p * Wk c k p * (thf c k p * env2 c p) := by
  have e := fun n => show kf c n p = _ from rcong fun t h => by simp only [KT, h, if_true]; /-> n t : ℕ;  h : t < Kn c n  ⊢ (long) -/ rfl
  refine ⟨?_, ?_, ?_, ?_⟩ <;> simp only [e, Kn, Kv, Nat.reduceEqDiff, if_true, if_false, ← kt0_sum]
  --> ⊢ ∑ x ∈ range (nK c * 5), K0 c (x / 5) (x % 5) 0 * (dt c p.1 p.2 ^ (x % 5 - 1) * kg c (K0 c (x / 5) (x % 5) 1) (K0 c (x / 5) (x % 5) 2) (K0 c (x / 5) (x % 5) 3) p) = ∑ x ∈ range (nK c), ∑ s ∈ range 5, kt0 c x s p
  · exact dm_eq fun _ => rfl
  --> ⊢ ∑ x ∈ range (nK c * 5 * 5), K1 c (x / 5) (x % 5) 0 * (dt c p.1 p.2 ^ (x / 5 % 5 - 1) * kg c (K1 c (x / 5) (x % 5) 1) (K1 c (x / 5) (x % 5) 2) (K1 c (x / 5) (x % 5) 3) p) = (∑ x ∈ range (nK c * 5), K0 c (x / 5) (x % 5) 0 * (dt c p.1 p.2 ^ (x % 5 - 1) * kg c (K0 c (x / 5) (x % 5) 1) (K0 c (x / 5) (x % 5) 2) (K0 c (x / 5) (x % 5) 3) p)) * omg c p.1
  · rw [omg, sum_mul_sum]; /-> ⊢ … = ∑ i ∈ range (nK c * 5), ∑ j ∈ range 5, K0 c (i / 5) (i % 5) 0 * (dt c p.1 p.2 ^ (i % 5 - 1) * kg c (K0 c (i / 5) (i % 5) 1) (K0 c (i / 5) (i % 5) 2) (K0 c (i / 5) (i % 5) 3) p) * (oc c j * gq c (-(↑j * (9 / 100))) p.1) -/ exact dm_eq fun t => by simp only [K1, Nat.reduceEqDiff, if_true, if_false, kg, sub_eq_add_neg, gq_add]; /-> t : ℕ  ⊢ (long) -/ ring
  · rw [sum_mul_sum]; exact dm_eq fun t => by simp only [K3, Nat.reduceEqDiff, if_true, if_false, kg_add]; ring
  --> ⊢ ∑ x ∈ range (nK c * 5 * 5), K2 c (x / 5) (x % 5) 0 * (dt c p.1 p.2 ^ (x / 5 % 5 - 1) * kg c (K2 c (x / 5) (x % 5) 1) (K2 c (x / 5) (x % 5) 2) (K2 c (x / 5) (x % 5) 3) p) = ∑ x ∈ range (nK c), (∑ s ∈ range 5, kt0 c x s p) * (thf c x p * env2 c p)
  simp only [sum_mul]; refine (dm_eq (f := fun u w => K2 c u w 0 * (dt c p.1 p.2 ^ (u % 5 - 1) * kg c (K2 c u w 1) (K2 c u w 2) (K2 c u w 3) p)) fun _ => rfl).trans (dm_eq fun u => ?_)
  --> u : ℕ
  --> ⊢ ∑ j ∈ range 5, K2 c u j 0 * (dt c p.1 p.2 ^ (u % 5 - 1) * kg c (K2 c u j 1) (K2 c u j 2) (K2 c u j 3) p) = kt0 c (u / 5) (u % 5) p * (thf c (u / 5) p * env2 c p)
  have g : ∀ (w : ℕ) x, gq c (-(w / 8)) x = Real.exp (qq c x / 2 / 4) ^ w := fun w x => by rw [gq, ← Real.exp_nat_mul]; congr 1; /-> w : ℕ;  x : Space  ⊢ - -(↑w / 8) * qq c x = ↑w * (qq c x / 2 / 4) -/ ring
  simp only [K2, Nat.reduceEqDiff, if_true, if_false, kg, sub_eq_add_neg, gq_add, g, kt0, thf, env2, enve, add_div, Real.exp_add]
  norm_num [sum_range_succ, Nat.choose]; ring
variable [HF] {c : ℕ}
lemma an_ok (c) {A B κ : ℝ} (h : 0 ≤ κ) (hA : κ < A) (hB : κ < B) (v) {a i b j} (ha : a < 25) (hi : i < 25) (hb : b < 25) (hj : j < 25) :
    HI (fun p : S2 => Yf c a p.1 * Yf c i p.1 * Yf c b p.2 * Yf c j p.2 * (dt c p.1 p.2 ^ v * kg c A B κ p))
    (∑ k ∈ range (yl b + yl j + v + 1), AN v k a i b j * Rad (yl a + yl i + v) (yl b + yl j + v) k A B κ) :=
  (HI.sumk (yn a) fun s p => HI.sumk (yn i) fun t q => HI.sumk (yn b) fun u r => HI.sumk (yn j) fun w o => HI.cmulk (yc a s * yc i t * yc b u * yc j w)
    (bh_mon c h hA hB v (D := yl a + yl i + v) (E := yl b + yl j + v) (ym a s 0 + ym i t 0) (ym a s 1 + ym i t 1) (ym a s 2 + ym i t 2) (ym b u 0 + ym j w 0) (ym b u 1 + ym j w 1) (ym b u 2 + ym j w 2)
    (by have := (fY a ha).2.1 s p; have := (fY i hi).2.1 t q; omega) (by have := (fY b hb).2.1 u r; have := (fY j hj).2.1 w o; omega))).congr
    (fun p => by simp only [Yf, mn_add]; sr) (by simp only [AN_e, AN_f]; sr)
lemma I2_ok (hc : c < 3) {n a b i j} (hn : n < 4) (ha : a < an c) (hb : b < an c) (hi : i < an c) (hj : j < an c) :
    HI (fun p => kf c n p * (tp (phi c a) (phi c b) p * tp (phi c i) (phi c j) p)) (I2 c n i j a b) := by
  have K := fKt c hc n hn; have E := fE c hc
  --> K : ∀ t < Kn c n, Kv c n t < 7 ∧ 0 ≤ KT c n t 3 ∧ KT c n t 3 - 0.55 < KT c n t 1 ∧ KT c n t 3 - 0.55 < KT c n t 2
  --> E : ∀ e < nE c, 0.29 < ea c e
  let z := fun v t => if Kv c n t = v then KT c n t 0 else 0
  have pr : ∀ v k d e x y, Pr c n v k d e x y = ∑ t ∈ range (Kn c n), z v t * Rad (d + v) (e + v) k (pxa c x + KT c n t 1) (pxa c y + KT c n t 2) (KT c n t 3) := fun v k d e x y => by
    --> v k d e x y : ℕ
    --> ⊢ Pr c n v k d e x y = ∑ t ∈ range (Kn c n), z v t * Rad (d + v) (e + v) k (pxa c x + KT c n t 1) (pxa c y + KT c n t 2) (KT c n t 3)
    rw [Pr_v]; refine scong fun t => ?_
    --> t : ℕ
    --> ⊢ (if Kon c n v (e + v - k) t = 0 then 0 else KT c n t 0 * …) = z v t * Rad (d + v) (e + v) k (pxa c x + KT c n t 1) (pxa c y + KT c n t 2) (KT c n t 3)
    by_cases h : Kv c n t = v; swap; /-> h : ¬Kv c n t = v -/ simp [z, h, Kon]
    --> h : Kv c n t = v
    simp only [Kon, z, h, true_and, if_true, ite_not]; by_cases o : KT c n t 0 * KT c n t 3 ^ (e + v - k) = 0; swap; /-> o : ¬KT c n t 0 * KT c n t 3 ^ (e + v - k) = 0  ⊢ (if (if KT c n t 0 * KT c n t 3 ^ (e + v - k) = 0 then 0 else 1) = 0 then 0 else …) = KT c n t 0 * … -/ rw [if_neg o, if_neg one_ne_zero]
    --> o : KT c n t 0 * KT c n t 3 ^ (e + v - k) = 0
    --> ⊢ (if (if KT c n t 0 * KT c n t 3 ^ (e + v - k) = 0 then 0 else 1) = 0 then 0 else …) = KT c n t 0 * …
    simp only [o, if_true, Rad, div_eq_mul_inv, mul_pow, ← mul_assoc, zero_mul]
  rw [I2_e]
  --> ⊢ HI (fun p => kf c n p * (↑(tp (phi c a) (phi c b)) p * ↑(tp (phi c i) (phi c j)) p)) (I2_f c n i j a b)
  refine (HI.cmul _ (HI.sum 7 (f := fun v p => Yf c (ya c a) p.1 * Yf c (ya c i) p.1 * Yf c (ya c b) p.2 * Yf c (ya c j) p.2 * (Rf c (Cq c a) p.1 * Rf c (Cq c i) p.1 * Rf c (Cq c b) p.2 * Rf c (Cq c j) p.2) *
    ∑ t ∈ range (Kn c n), z v t * (dt c p.1 p.2 ^ v * kg c (KT c n t 1) (KT c n t 2) (KT c n t 3) p)) fun v _ => ?_)).congr (fun p => ?_) rfl
  --> v : ℕ;  x✝ : v < 7  ⊢ (long)
  · refine (HI.sumk (nE c) fun e p => HI.sumk (nE c) fun f q => HI.sumk (nE c) fun g r => HI.sumk (nE c) fun h s => HI.sumk (Kn c n) fun t u => HI.cmulk (Cq c a e * Cq c i f * Cq c b g * Cq c j h * z v t)
      (an_ok c (A := ea c e + ea c f + KT c n t 1) (B := ea c g + ea c h + KT c n t 2) (K t u).2.1 (by linarith [K t u, E e p, E f q]) (by linarith [K t u, E g r, E h s]) v
      (fP c hc a ha).1 (fP c hc i hi).1 (fP c hc b hb).1 (fP c hc j hj).1)).congr (fun p => by simp only [Rf, kg, gq_add]; sr) (scong fun k => ?_)
    --> k : ℕ  ⊢ (long)
    have : ∀ x : ℝ, (KF c n v (lq c b + lq c j + v - k) = 0 → x = 0) → (if KF c n v (lq c b + lq c j + v - k) = 0 then 0 else x) = x := by simp +contextual
    rw [zsk, this]
    · simp only [Rr_e, Rr_f, Hr_e, Hr_f, zsk, pr]; sx
      refine rcong fun e p => rcong fun f q => rcong fun g r => rcong fun h s => ?_
      --> e : ℕ;  p : e < nE c;  f : ℕ;  q : f < nE c;  g : ℕ;  r : g < nE c;  h : ℕ;  s : h < nE c  ⊢ (long)
      simp only [fPx c hc e p f q, fPx c hc g r h s, Cq, lq]; sr
    --> ⊢ KF c n v (lq c b + lq c j + v - k) = 0 → AN v k (ya c a) (ya c i) (ya c b) (ya c j) * Rr c n v k (lq c a) (lq c i) (lq c b) (lq c j) (na c a) (na c i) (na c b) (na c j) = 0
    · intro h
      --> h : KF c n v (lq c b + lq c j + v - k) = 0
      have : ∀ d x y, Pr c n v k d (lq c b + lq c j) x y = 0 := fun d x y => by rw [Pr_v]; /-> d x y : ℕ  ⊢ Pr0 c n v k d (lq c b + lq c j) x y = 0 -/ exact sum_eq_zero fun t m => if_pos (sum_eq_zero_iff.1 h t m)
      simp [Rr_e, Rr_f, Hr_e, Hr_f, this]
  --> p : S2
  --> ⊢ yN (ya c a) * yN (ya c i) * (yN (ya c b) * yN (ya c j)) * ∑ i_1 ∈ range 7, Yf c (ya c a) p.1 * Yf c (ya c i) p.1 * Yf c (ya c b) p.2 * Yf c (ya c j) p.2 * (Rf c (Cq c a) p.1 * Rf c (Cq c i) p.1 * Rf c (Cq c b) p.2 * Rf c (Cq c j) p.2) * ∑ t ∈ range (Kn c n), z i_1 t * (dt c p.1 p.2 ^ i_1 * kg c (KT c n t 1) (KT c n t 2) (KT c n t 3) p) = …
  · rw [← mul_sum, sum_comm, show ∑ t ∈ range (Kn c n), ∑ v ∈ range 7, _ = kf c n p from rcong fun t h => by simp [z, (K t h).1]]
    --> ⊢ … * (… * kf c n p) = …
    simp only [tp_apply, phi_ap hc, phf]; /-> ⊢ … = kf c n p * (yN (ya c a) * Yf c (ya c a) p.1 * Rf c (Cq c a) p.1 * (yN (ya c b) * Yf c (ya c b) p.2 * Rf c (Cq c b) p.2) * (yN (ya c i) * Yf c (ya c i) p.1 * Rf c (Cq c i) p.1 * (yN (ya c j) * Yf c (ya c j) p.2 * Rf c (Cq c j) p.2))) -/ ring
lemma O1_ok (hc : c < 3) {p q} (a : p < an c) (b : q < an c) (k r) (h : -0.5 < xe k) : HI (fun x => mdn c r x * gq c (xe k) x * (phi c p x * phi c q x)) (O1 c k r p q) := by
  simp only [O1, FR, zsk]; /-> ⊢ HI … (AY (ya c p) (ya c q) r * ∑ e ∈ range (nE c), CR c (lq c p) (na c p) e * ∑ f ∈ range (nE c), CR c (lq c q) (na c q) f * RMt c k (lq c p + lq c q + Md r) e f) -/ exact one_c hc a b _ _ _ h
lemma xe_w {w} (h : w < 5) : xe (11 + w) = -(w * (9 / 100)) ∧ -0.5 < xe (11 + w) := by interval_cases w <;> norm_num [xe]
lemma Om_ok (hc : c < 3) {p q} (a : p < an c) (b : q < an c) : HI (fun x => omg c x * (phi c p x * phi c q x)) (Om c p q) :=
  (HI.sum 5 fun w h => (O1_ok hc a b (11 + w) 0 (xe_w h).2).cmul (oc c w)).congr (fun x => by
    --> ⊢ ∑ i ∈ range 5, oc c i * (mdn c 0 x * gq c (xe (11 + i)) x * (↑(phi c p) x * ↑(phi c q) x)) = omg c x * (↑(phi c p) x * ↑(phi c q) x)
    rw [omg, sum_mul]; exact rcong fun w h => by rw [(xe_w h).1, show mdn c 0 x = 1 from mn_zero c x]; ring) rfl
def tl0 (c i j : ℕ) (p : S2) : ℝ := kf c 0 p * tp (phi c i) (phi c j) p - ∑ a ∈ range (an c) ×ˢ range (an c), I2 c 0 i j a.1 a.2 * tp (phi c a.1) (phi c a.2) p
lemma TN_ok (hc : c < 3) {i j k l} (hi : i < an c) (hj : j < an c) (hk : k < an c) (hl : l < an c) : HI (fun p => omg c p.1 * (tl0 c i j p * tl0 c k l p)) (TN c i j k l) := by
  have m : ∀ a ∈ range (an c) ×ˢ range (an c), a.1 < an c ∧ a.2 < an c := by simp
  have u : ∀ {i j}, i < an c → j < an c → ∀ a ∈ range (an c) ×ˢ range (an c), HI (fun p : S2 => omg c p.1 * (tp (phi c a.1) (phi c a.2) p * (kf c 0 p * tp (phi c i) (phi c j) p))) (I2 c 1 i j a.1 a.2) :=
    fun p q a h => (I2_ok hc (n := 1) (by omega) (m a h).1 (m a h).2 p q).congr (fun p => by rw [(kf_eq c p).2.1]; ring) rfl
  refine (HI.tail (ω := fun p : S2 => omg c p.1) _ (fun a p => tp (phi c (Prod.fst a)) (phi c a.2) p) (fun a => I2 c 0 i j a.1 a.2) (fun a => I2 c 0 k l a.1 a.2) (Ω := fun a b => Om c a.1 b.1 * dl a.2 b.2)
    ((I2_ok hc (n := 3) (by omega) hi hj hk hl).congr (fun p => by rw [(kf_eq c p).2.2.1, (kf_eq c p).2.1]; ring) rfl) (u hi hj) (u hk hl)
    fun a p b q => ((Om_ok hc (m a p).1 (m b q).1).prod ⟨RS.int _ _, phi_on hc _ (m a p).2 _ (m b q).2⟩).congr (fun p => by simp only [tp_apply]; ring) rfl).congr (fun _ => rfl) ?_
  --> ⊢ I2 c 3 k l i j - ∑ a ∈ range (an c) ×ˢ range (an c), (I2 c 0 i j a.1 a.2 * I2 c 1 k l a.1 a.2 + I2 c 0 k l a.1 a.2 * I2 c 1 i j a.1 a.2) + ∑ a ∈ range (an c) ×ˢ range (an c), I2 c 0 i j a.1 a.2 * ∑ b ∈ range (an c) ×ˢ range (an c), I2 c 0 k l b.1 b.2 * (Om c a.1 b.1 * dl a.2 b.2) = TN c i j k l
  simp only [sum_product, TN, zsk]; refine congrArg _ (scong fun a => ?_)
  --> a : ℕ
  --> ⊢ ∑ x ∈ range (an c), I2 c 0 i j a x * ∑ x_1 ∈ range (an c), ∑ x_2 ∈ range (an c), I2 c 0 k l x_1 x_2 * (Om c a x_1 * dl x x_2) = ∑ x ∈ range (an c), Om c a x * ∑ b ∈ range (an c), I2 c 0 i j a b * I2 c 0 k l x b
  simp only [mul_sum]; refine sum_comm.trans (scong fun d => rcong fun b h => ?_); simp [dl, h]; /-> d b : ℕ;  h : b < an c  ⊢ I2 c 0 i j a b * (I2 c 0 k l d b * Om c a d) = Om c a d * (I2 c 0 i j a b * I2 c 0 k l d b) -/ ring
def wtf (c w : ℕ) (x : Space) : ℝ := if w = 0 then 1 else omg c x
lemma momw (c w a b d) {A : ℝ} (h : 0.5 < A) : HI (fun x => wtf c w x * (mn c a b d x * gq c A x)) (mo3 a b d * rmw c w (a + b + d) A) := by
  unfold wtf rmw; split_ifs
  --> h✝ : w = 0  ⊢ HI (fun x => 1 * (mn c a b d x * gq c A x)) (mo3 a b d * rm (a + b + d) A)
  · simpa only [one_mul] using mom c a b d (A := A) (by linarith)
  --> h✝ : ¬w = 0
  --> ⊢ HI (fun x => omg c x * (mn c a b d x * gq c A x)) (mo3 a b d * ∑ u ∈ range 5, oc c u * rm (a + b + d) (A + xe (11 + u)))
  refine (HI.sum 5 fun w k => (mom c a b d (A := A + xe (11 + w)) (by linarith [(xe_w k).2])).cmul (oc c w)).congr (fun x => ?_) (by sr)
  --> x : Space
  --> ⊢ ∑ i ∈ range 5, oc c i * (mn c a b d x * gq c (A + xe (11 + i)) x) = omg c x * (mn c a b d x * gq c A x)
  rw [omg, sum_mul]; /-> ⊢ … = ∑ i ∈ range 5, oc c i * gq c (-(↑i * (9 / 100))) x * (mn c a b d x * gq c A x) -/ exact rcong fun w h => by rw [(xe_w h).1, gq_add]; /-> h✝ : ¬w✝ = 0;  h : w < 5  ⊢ oc c w * (mn c a b d x * (gq c A x * gq c (-(↑w * (9 / 100))) x)) = oc c w * gq c (-(↑w * (9 / 100))) x * (mn c a b d x * gq c A x) -/ ring
def Sp (c N : ℕ) (v : ℕ → ℝ) (x : Space) : ℝ := ∑ s ∈ range N, v s * mn c (ML s 0) (ML s 1) (ML s 2) x
def JF (c b j : ℕ) (x : Space) : ℝ := ∑ t ∈ range (jT c j), Sp c (jS j) (jd c j b · t) x * gq c (jA c j t) x
lemma JN_ok (hc : c < 3) (b) {j} (hj : j < nA c * nA c + 1) : Dr (JF c b j) ∧
    HI (fun x => omg c x * (JF c b j x - ∑ p ∈ range (an c), ((∫ y, phi c p y * JF c b j y) + hDD c b j p) * phi c p x) ^ 2) (JN c b j) := by
  have A := fJob c hc j hj
  --> A : ∀ t < jT c j, 0.29 < jA c j t
  have e : JF c b j = fun x => ∑ s ∈ range (jS j), ∑ t ∈ range (jT c j), jd c j b s t * (mn c (ML s 0) (ML s 1) (ML s 2) x * gq c (jA c j t) x) := by ext x; rw [sum_comm]; simp only [JF, Sp]; /-> x : Space  ⊢ ∑ x_1 ∈ range (jT c j), (∑ x_2 ∈ range (jS j), jd c j b x_2 x_1 * mn c (ML x_2 0) (ML x_2 1) (ML x_2 2) x) * gq c (jA c j x_1) x = ∑ y ∈ range (jT c j), ∑ x_1 ∈ range (jS j), jd c j b x_1 y * (mn c (ML x_1 0) (ML x_1 1) (ML x_1 2) x * gq c (jA c j y) x) -/ sr
  refine ⟨e ▸ Dr.sum _ fun s _ => Dr.sum _ fun t h => (Bd.const _).dr (mn_dr _ _ _ _ (by linarith [A t h])), ?_⟩
  --> ⊢ HI (fun x => omg c x * (JF c b j x - ∑ p ∈ range (an c), ((∫ (y : Space), ↑(phi c p) y * JF c b j y) + hDD c b j p) * ↑(phi c p) x) ^ 2) (JN c b j)
  have sk : ∀ s (f : ℕ → ℝ), (if ∑ t ∈ range (jT c j), |jd c j b s t| = 0 then 0 else ∑ t ∈ range (jT c j), jd c j b s t * f t) = ∑ t ∈ range (jT c j), jd c j b s t * f t := fun s f =>
    ite_eq_right_iff.2 fun h => (sum_eq_zero fun t m => by rw [abs_eq_zero.1 ((sum_eq_zero_iff_of_nonneg fun _ _ => abs_nonneg _).1 h t m), zero_mul]).symm
  have o : ∀ w, ∀ p ∈ range (an c), HI (fun x => wtf c w x * (phi c p x * JF c b j x))
      (∑ s ∈ range (jS j), AM (ya c p) s * ∑ e ∈ range (nE c), Cq c p e * ∑ t ∈ range (jT c j), jd c j b s t * jP c j (lq c p + MLd s) w e t) := fun w p h => by
    --> w p : ℕ;  h : p ∈ range (an c)
    --> ⊢ HI (fun x => wtf c w x * (↑(phi c p) x * JF c b j x)) (∑ s ∈ range (jS j), AM (ya c p) s * ∑ e ∈ range (nE c), Cq c p e * ∑ t ∈ range (jT c j), jd c j b s t * jP c j (lq c p + MLd s) w e t)
    have Y := (fY _ (fP c hc p (mem_range.1 h)).1).2.1
    --> Y : ∀ u < yn (ya c p), ym (ya c p) u 0 + ym (ya c p) u 1 + ym (ya c p) u 2 = yl (ya c p)
    simp only [phi_ap hc, phf, lq, e]; generalize ya c p = y at *
    --> y : ℕ;  Y : ∀ u < yn y, ym y u 0 + ym y u 1 + ym y u 2 = yl y
    --> ⊢ HI (fun x => wtf c w x * (yN y * Yf c y x * Rf c (Cq c p) x * ∑ s ∈ range (jS j), ∑ t ∈ range (jT c j), jd c j b s t * (mn c (ML s 0) (ML s 1) (ML s 2) x * gq c (jA c j t) x))) (∑ s ∈ range (jS j), AM y s * ∑ e ∈ range (nE c), Cq c p e * ∑ t ∈ range (jT c j), jd c j b s t * jP c j (yl y + MLd s) w e t)
    refine (HI.sum (jS j) fun s _ => HI.sum (yn y) fun u _ => HI.sum (nE c) fun e k => HI.sum (jT c j) fun t l => (momw c w (ym y u 0 + ML s 0) (ym y u 1 + ML s 1) (ym y u 2 + ML s 2)
      (A := ea c e + jA c j t) (by linarith [A t l, fE c hc e k])).cmul (yN y * yc y u * Cq c p e * jd c j b s t)).congr (fun x => ?_) ?_
    --> x : Space
    --> ⊢ ∑ i ∈ range (jS j), ∑ i_1 ∈ range (yn y), ∑ i_2 ∈ range (nE c), ∑ i_3 ∈ range (jT c j), yN y * yc y i_1 * Cq c p i_2 * jd c j b i i_3 * (wtf c w x * (mn c (ym y i_1 0 + ML i 0) (ym y i_1 1 + ML i 1) (ym y i_1 2 + ML i 2) x * gq c (ea c i_2 + jA c j i_3) x)) = …
    · rw [mul_sum, mul_sum]; simp only [Yf, Rf, mn_add, gq_add]; sr
    --> ⊢ ∑ i ∈ range (jS j), ∑ i_1 ∈ range (yn y), ∑ i_2 ∈ range (nE c), ∑ i_3 ∈ range (jT c j), yN y * yc y i_1 * Cq c p i_2 * jd c j b i i_3 * (mo3 (ym y i_1 0 + ML i 0) (ym y i_1 1 + ML i 1) (ym y i_1 2 + ML i 2) * rmw c w (ym y i_1 0 + ML i 0 + (ym y i_1 1 + ML i 1) + (ym y i_1 2 + ML i 2)) (ea c i_2 + jA c j i_3)) = ∑ s ∈ range (jS j), …
    · simp only [AM, jP_e, jP_f, MLd]; sx; refine scong fun s => rcong fun u k => ?_; rw [← Y u k]; sc; /-> s u : ℕ;  k : u < yn y  ⊢ (long) -/ ring_nf
  have N := (HI.sum (jS j) fun s _ => HI.sum (jS j) fun r _ => HI.sum (jT c j) fun t k => HI.sum (jT c j) fun u l => (momw c 1 (ML s 0 + ML r 0) (ML s 1 + ML r 1) (ML s 2 + ML r 2)
    (A := jA c j t + jA c j u) (by linarith [A t k, A u l])).cmul (jd c j b s t * jd c j b r u)).congr (g := fun x => wtf c 1 x * (JF c b j x * JF c b j x))
    (fun x => by simp only [e, sum_mul_sum, mn_add, gq_add]; sr) rfl
  --> N : HI (fun x => wtf c 1 x * (JF c b j x * JF c b j x)) (∑ i ∈ range (jS j), ∑ i_1 ∈ range (jS j), ∑ i_2 ∈ range (jT c j), ∑ i_3 ∈ range (jT c j), jd c j b i i_2 * jd c j b i_1 i_3 * (mo3 (ML i 0 + ML i_1 0) (ML i 1 + ML i_1 1) (ML i 2 + ML i_1 2) * rmw c 1 (ML i 0 + ML i_1 0 + (ML i 1 + ML i_1 1) + (ML i 2 + ML i_1 2)) (jA c j i_2 + jA c j i_3)))
  have o0 := fun p h => (o 0 p h).2; simp only [wtf, if_true, one_mul] at o0
  --> o0 : ∀ p ∈ range (an c), ∫ (x : Space), ↑(phi c p) x * JF c b j x = ∑ s ∈ range (jS j), AM (ya c p) s * ∑ e ∈ range (nE c), Cq c p e * ∑ t ∈ range (jT c j), jd c j b s t * jP c j (lq c p + MLd s) 0 e t
  refine (HI.tail _ (fun p x => phi c p x) (fun p => (∫ y, phi c p y * JF c b j y) + hDD c b j p) (fun p => (∫ y, phi c p y * JF c b j y) + hDD c b j p) N (o 1) (o 1) fun p a q b => Om_ok hc (mem_range.1 a) (mem_range.1 b)).congr (fun x => by rw [sq]; rfl) ?_
  simp +contextual only [JN_e, JN_f, sk, zsk, o0, if_true, ite_self]; refine congrArg₂ _ (congrArg₂ _ ?_ rfl) rfl
  simp only [jW_v, MLd]; sx; sc; ring_nf
def JF0 (c b j : ℕ) (x : Space) : ℝ := ∑ t ∈ range (jT c j), Sp c (jS j) (jc c j b · t) x * gq c (jA c j t) x
lemma JF_sum (hc : c < 3) (b x) : ∑ j ∈ range (jN c b), JF c b j x = ∑ j ∈ range (jN c b), JF0 c b j x := by
  simp only [JF, JF0, jd, Sp, add_mul, sum_add_distrib]; refine add_eq_left.2 ?_
  --> ⊢ ∑ x_1 ∈ range (jN c b), ∑ x_2 ∈ range (jT c x_1), (∑ x_3 ∈ range (jS x_1), jX c x_1 b x_3 x_2 * mn c (ML x_3 0) (ML x_3 1) (ML x_3 2) x) * gq c (jA c x_1 x_2) x = 0
  rw [jN, sum_range_succ']
  --> ⊢ ∑ k ∈ range (if b < am c then nA c * nA c else 0), ∑ x_1 ∈ range (jT c (k + 1)), (∑ x_2 ∈ range (jS (k + 1)), jX c (k + 1) b x_2 x_1 * mn c (ML x_2 0) (ML x_2 1) (ML x_2 2) x) * gq c (jA c (k + 1) x_1) x + ∑ x_1 ∈ range (jT c 0), (∑ x_2 ∈ range (jS 0), jX c 0 b x_2 x_1 * mn c (ML x_2 0) (ML x_2 1) (ML x_2 2) x) * gq c (jA c 0 x_1) x = 0
  simp only [jX, jT, jS, Nat.succ_ne_zero, if_false, if_true, zero_mul, sum_const_zero, add_zero, Nat.add_sub_cancel, jA_e, jA_f, jG]
  --> ⊢ ∑ x_1 ∈ …, ∑ x_2 ∈ range (nK c * 2 * nA c), (∑ x_3 ∈ range 35, (if x_2 / nA c % 2 = 0 then 0 else if x_3 = jY c b then jQ c b x_1 x_2 else 0) * mn c (ML x_3 0) (ML x_3 1) (ML x_3 2) x) * gq c (ea c (x_2 % nA c) + (aS (x_2 / nA c / 2) + be c (x_2 / nA c / 2) - if x_2 / nA c % 2 = 0 then aS (x_2 / nA c / 2) * (aS (x_2 / nA c / 2) / jB c (x_1 + 1) (x_2 / nA c / 2)) else 0)) x = 0
  by_cases hb : b < am c; swap; /-> hb : ¬b < am c -/ simp [hb]
  --> hb : b < am c
  rw [if_pos hb, sum_comm]; refine sum_eq_zero fun t h => ?_
  --> t : ℕ;  h : t ∈ range (nK c * 2 * nA c)
  --> ⊢ ∑ x_1 ∈ range (nA c * nA c), (∑ x_2 ∈ range 35, (if t / nA c % 2 = 0 then 0 else if x_2 = jY c b then jQ c b x_1 t else 0) * mn c (ML x_2 0) (ML x_2 1) (ML x_2 2) x) * gq c (ea c (t % nA c) + (aS (t / nA c / 2) + be c (t / nA c / 2) - if t / nA c % 2 = 0 then aS (t / nA c / 2) * (aS (t / nA c / 2) / jB c (x_1 + 1) (t / nA c / 2)) else 0)) x = 0
  by_cases q : t / nA c % 2 = 0
  --> q : t / nA c % 2 = 0
  · simp [q]
  --> q : ¬t / nA c % 2 = 0
  simp only [q, if_false]; rw [← sum_mul, sum_comm]; refine mul_eq_zero_of_left (sum_eq_zero fun s _ => ?_) _
  --> s : ℕ;  x✝ : s ∈ range 35
  --> ⊢ ∑ x_1 ∈ range (nA c * nA c), (if s = jY c b then jQ c b x_1 t else 0) * mn c (ML s 0) (ML s 1) (ML s 2) x = 0
  rw [← sum_mul, sum_ite_irrel, fJQ c hc b hb t (mem_range.1 h)]; /-> ⊢ (if s = jY c b then 0 else ∑ x ∈ range (nA c * nA c), 0) * mn c (ML s 0) (ML s 1) (ML s 2) x = 0 -/ simp
lemma Sp_sum (N n) (v : ℕ → ℕ → ℝ) (x) : Sp c N (fun s => ∑ i ∈ range n, v s i) x = ∑ i ∈ range n, Sp c N (v · i) x := by simp only [Sp, sum_mul]; /-> ⊢ ∑ x_1 ∈ range N, ∑ i ∈ range n, v x_1 i * mn c (ML x_1 0) (ML x_1 1) (ML x_1 2) x = ∑ i ∈ range n, ∑ x_1 ∈ range N, v x_1 i * mn c (ML x_1 0) (ML x_1 1) (ML x_1 2) x -/ exact sum_comm
lemma Sp_mul (N a v x) : Sp c N (fun s => a * v s) x = a * Sp c N v x := by simp only [Sp]; /-> ⊢ ∑ x_1 ∈ range N, a * v x_1 * mn c (ML x_1 0) (ML x_1 1) (ML x_1 2) x = a * ∑ s ∈ range N, v s * mn c (ML s 0) (ML s 1) (ML s 2) x -/ sr
lemma Sp_mul' (N a v x) : Sp c N (fun s => v s * a) x = Sp c N v x * a := by simp only [Sp]; /-> ⊢ ∑ x_1 ∈ range N, v x_1 * a * mn c (ML x_1 0) (ML x_1 1) (ML x_1 2) x = (∑ s ∈ range N, v s * mn c (ML s 0) (ML s 1) (ML s 2) x) * a -/ sr
lemma Sp_sub (N u v x) : Sp c N (fun s => u s - v s) x = Sp c N u x - Sp c N v x := by simp only [Sp, sub_mul, sum_sub_distrib]
lemma Sp_ite {N a b d} (h : N = 35 ∧ a + b + d < 5 ∨ N = 120 ∧ a + b + d < 8) (v x) : Sp c N (fun s => if Numerics.SL a b d = s then v else 0) x = v * mn c a b d x := by
  obtain ⟨p, q⟩ := (fSl a (by omega) b (by omega) d (by omega)).resolve_left (by omega)
  --> p : SL a b d < if a + b + d < 5 then 35 else 120
  --> q : ML (SL a b d) 0 = a ∧ ML (SL a b d) 1 = b ∧ ML (SL a b d) 2 = d
  simp [Sp, q, show Numerics.SL a b d < N by split_ifs at p <;> omega]
lemma MM_le : ∀ r < 20, MM r 0 + MM r 1 + MM r 2 < 4 := by decide +kernel
lemma JF0_zero (hc : c < 3) (b x) : JF0 c b 0 x = ∑ k ∈ range (nK c), ∑ r ∈ range 20, WR c k r * ∑ d ∈ range (alim c b), XA c k r d b * (mdn c r x * gq c (aS k) x * phi c d x) := by
  simp only [JF0, jT, jS, jc, jcz_e, jA_e, jA_f, if_true]
  --> ⊢ ∑ x_1 ∈ range (nK c * nE c), Sp c 120 (fun x => jc0 c b (x_1 / nE c) (x_1 % nE c) x) x * gq c (ea c (x_1 % nE c) + aS (x_1 / nE c)) x = …
  refine (sum_dm _ _ fun k e => Sp c 120 (jc0 c b k e) x * gq c (ea c e + aS k) x).trans (scong fun k => ?_)
  --> k : ℕ  ⊢ ∑ j ∈ range (nE c), Sp c 120 (jc0 c b k j) x * gq c (ea c j + aS k) x = …
  unfold jc0; simp only [zsk, Sp_sum, Sp_mul', sum_mul]
  --> ⊢ ∑ x_1 ∈ range (nE c), ∑ x_2 ∈ range 20, ∑ i ∈ range (alim c b), Sp c 120 (YS x_2 (ya c i)) x * (XA c k x_2 i b * WR c k x_2 * yN (ya c i) * Cq c i x_1) * gq c (ea c x_1 + aS k) x = …
  refine sum_comm.trans (rcong fun r h => ?_); rw [mul_sum]; refine sum_comm.trans (rcong fun d l => ?_)
  --> r : ℕ;  h : r < 20;  d : ℕ;  l : d < alim c b
  --> ⊢ ∑ x_1 ∈ range (nE c), Sp c 120 (YS r (ya c d)) x * (XA c k r d b * WR c k r * yN (ya c d) * Cq c d x_1) * gq c (ea c x_1 + aS k) x = WR c k r * (XA c k r d b * …)
  obtain ⟨p, q, -⟩ := fY _ (fP c hc d (by have := (fAct c hc).1; unfold alim at l; split_ifs at l <;> omega)).1
  --> p : yl (ya c d) < 5
  --> q : ∀ u < yn (ya c d), ym (ya c d) u 0 + ym (ya c d) u 1 + ym (ya c d) u 2 = yl (ya c d)
  have : Sp c 120 (YS r (ya c d)) x = Yf c (ya c d) x * mdn c r x := by
    unfold YS; rw [Sp_sum, Yf, sum_mul]; /-> ⊢ ∑ i ∈ range (yn (ya c d)), Sp c 120 (fun x => if SL (ym (ya c d) i 0 + MM r 0) (ym (ya c d) i 1 + MM r 1) (ym (ya c d) i 2 + MM r 2) = x then yc (ya c d) i else 0) x = ∑ i ∈ range (yn (ya c d)), yc (ya c d) i * mn c (ym (ya c d) i 0) (ym (ya c d) i 1) (ym (ya c d) i 2) x * mdn c r x -/ exact rcong fun u k => by rw [Sp_ite (by have := MM_le r h; have := q u k; omega), mn_add, mdn]; /-> u : ℕ;  k : u < yn (ya c d)  ⊢ yc (ya c d) u * (mn c (ym (ya c d) u 0) (ym (ya c d) u 1) (ym (ya c d) u 2) x * mn c (MM r 0) (MM r 1) (MM r 2) x) = yc (ya c d) u * mn c (ym (ya c d) u 0) (ym (ya c d) u 1) (ym (ya c d) u 2) x * mn c (MM r 0) (MM r 1) (MM r 2) x -/ ring
  simp only [this, phi_ap hc, phf, Rf, gq_add]; /-> ⊢ ∑ x_1 ∈ range (nE c), Yf c (ya c d) x * mdn c r x * … * (gq c (ea c x_1) x * gq c (aS k) x) = WR c k r * (XA c k r d b * (mdn c r x * gq c (aS k) x * (yN (ya c d) * Yf c (ya c d) x * ∑ e ∈ range (nE c), Cq c d e * gq c (ea c e) x))) -/ sr
lemma phi_act (hc : c < 3) {i} (h : i < am c) : mq c i 0 + mq c i 1 + mq c i 2 < 2 ∧ ∀ x, phi c i x = ∑ e ∈ range (nA c), Ca c i e * (mn c (mq c i 0) (mq c i 1) (mq c i 2) x * gq c (ea c e) x) := by
  obtain ⟨a, b, -, -, k⟩ := fAct c hc; obtain ⟨p, q, r⟩ := k i h
  --> a : am c ≤ an c;  b : nA c ≤ nE c
  --> k : ∀ i < am c, yn (ya c i) = 1 ∧ lq c i < 2 ∧ ∀ e < nE c, e < nA c ∨ Cq c i e = 0
  --> p : yn (ya c i) = 1;  q : lq c i < 2;  r : ∀ e < nE c, e < nA c ∨ Cq c i e = 0
  refine ⟨((fY _ (fP c hc i (by omega)).1).2.1 0 (by omega)).trans_lt q, fun x => ?_⟩
  --> x : Space
  rw [phi_ap hc, phf, Yf, p, sum_range_one, Rf, ← sum_subset (range_subset_range.2 b) fun e u v => by rw [(r e (mem_range.1 u)).resolve_left (mt mem_range.2 v), zero_mul]]
  --> ⊢ yN (ya c i) * (yc (ya c i) 0 * mn c (ym (ya c i) 0 0) (ym (ya c i) 0 1) (ym (ya c i) 0 2) x) * ∑ x_1 ∈ range (nA c), Cq c i x_1 * gq c (ea c x_1) x = …
  simp only [Ca, mq]; /-> ⊢ … = ∑ e ∈ range (nA c), yN (ya c i) * yc (ya c i) 0 * Cq c i e * (mn c (ym (ya c i) 0 0) (ym (ya c i) 0 1) (ym (ya c i) 0 2) x * gq c (ea c e) x) -/ sr
lemma Zd_ok (hc : c < 3) {i m n} (hi : i < am c) (hm : m < am c) (hn : n < am c) (x) : ∫ y, phi c m y * phi c n y * kf c 0 (x, y) * phi c i x =
    ∑ j ∈ range (nA c * nA c), ∑ t ∈ range (nK c * 2 * nA c), Sp c 35 (Zd c (j + 1) t i m n) x * gq c (jA c (j + 1) t) x := by
  obtain ⟨di, ei⟩ := phi_act hc hi; obtain ⟨dm, em⟩ := phi_act hc hm; obtain ⟨dn, en⟩ := phi_act hc hn; obtain ⟨-, le, -, b0, -⟩ := fAct c hc
  --> di : mq c i 0 + mq c i 1 + mq c i 2 < 2
  --> ei : ∀ (x : Space), ↑(phi c i) x = ∑ e ∈ range (nA c), Ca c i e * (mn c (mq c i 0) (mq c i 1) (mq c i 2) x * gq c (ea c e) x)
  --> dm : mq c m 0 + mq c m 1 + mq c m 2 < 2
  --> em : ∀ (x : Space), ↑(phi c m) x = ∑ e ∈ range (nA c), Ca c m e * (mn c (mq c m 0) (mq c m 1) (mq c m 2) x * gq c (ea c e) x)
  --> dn : mq c n 0 + mq c n 1 + mq c n 2 < 2
  --> en : ∀ (x : Space), ↑(phi c n) x = ∑ e ∈ range (nA c), Ca c n e * (mn c (mq c n 0) (mq c n 1) (mq c n 2) x * gq c (ea c e) x)
  --> le : nA c ≤ nE c;  b0 : ∀ k < nK c, 0 ≤ be c k
  let κ := fun k q y => if q = 0 then Real.exp (2 * aS k * dt c x y) else -tk c k * ∑ r ∈ range 20, Mw k r * (mdn c r x * mdn c r y)
  have key : ∀ k q {B}, 0 < B → HI (fun y => mn c (mq c i 0) (mq c i 1) (mq c i 2) x * (mn c (mq c m 0 + mq c n 0) (mq c m 1 + mq c n 1) (mq c m 2 + mq c n 2) y * gq c B y * κ k q y))
      (Sp c 35 (Zc c k q i m n · B) x * gq c (-if q = 0 then aS k * (aS k / B) else 0) x) := fun k q B h => by
    --> k q : ℕ;  B : ℝ;  h : 0 < B
    --> ⊢ HI (fun y => mn c (mq c i 0) (mq c i 1) (mq c i 2) x * (mn c (mq c m 0 + mq c n 0) (mq c m 1 + mq c n 1) (mq c m 2 + mq c n 2) y * gq c B y * κ k q y)) (Sp c 35 (fun x => Zc c k q i m n x B) x * gq c (-if q = 0 then aS k * (aS k / B) else 0) x)
    have : mq c m 0 + mq c n 0 + (mq c m 1 + mq c n 1) + (mq c m 2 + mq c n 2) < 3 := by omega
    simp only [κ, Zc]; generalize mq c m 0 + mq c n 0 = d at *; generalize mq c m 1 + mq c n 1 = e at *; generalize mq c m 2 + mq c n 2 = f at *
    --> d e f : ℕ;  this : d + e + f < 3
    --> ⊢ HI (fun y => … * (mn c d e f y * gq c B y * if q = 0 then Real.exp (2 * aS k * dt c x y) else -tk c k * ∑ r ∈ range 20, Mw k r * (mdn c r x * mdn c r y))) (Sp c 35 (fun x => if q = 0 then Zc0 k (mq c i 0) (mq c i 1) (mq c i 2) d e f x B else -tk c k * Zc1 k (mq c i 0) (mq c i 1) (mq c i 2) d e f x B) x * …)
    split_ifs
    --> h✝ : q = 0
    --> ⊢ HI (fun y => … * (mn c d e f y * gq c B y * Real.exp (2 * aS k * dt c x y))) (Sp c 35 (fun x => …) x * gq c (-(aS k * (aS k / B))) x)
    · refine ((gconv c d e f h (aS k) x).cmul _).congr (fun _ => rfl) ?_
      --> ⊢ … * ∑ i ∈ range (d + 1), ∑ j ∈ range (e + 1), ∑ k_1 ∈ range (f + 1), CH d i * DF i * (CH e j * DF j) * (CH f k_1 * DF k_1) * ((aS k / B) ^ (d + e + f - (i + j + k_1)) * rm (i + j + k_1) B) * (mn c (d - i) (e - j) (f - k_1) x * gq c (-(aS k * (aS k / B))) x) = … * gq c (-(aS k * (aS k / B))) x
      simp only [Zc0, Sp_sum, mul_sum, sum_mul]; sc; rw [Sp_ite (by omega), mn_add]; simp only [cb]; ring
    --> h✝ : ¬q = 0
    --> ⊢ HI (fun y => … * (mn c d e f y * gq c B y * (-tk c k * …))) (Sp c 35 (fun x => …) x * gq c (-0) x)
    · refine (HI.sum 20 fun r _ => (mom c (d + MM r 0) (e + MM r 1) (f + MM r 2) h).cmul (-tk c k * Mw k r * mn c (mq c i 0) (mq c i 1) (mq c i 2) x * mdn c r x)).congr (fun y => by simp only [mn_add, mdn]; sr) ?_
      --> ⊢ ∑ i_1 ∈ range 20, -tk c k * Mw k i_1 * … * mdn c i_1 x * (mo3 (d + MM i_1 0) (e + MM i_1 1) (f + MM i_1 2) * rm (d + MM i_1 0 + (e + MM i_1 1) + (f + MM i_1 2)) B) = … * gq c (-0) x
      simp only [Zc1, Sp_mul, Sp_sum, neg_zero, gq_zero, mul_one]; rw [mul_sum]; refine rcong fun r l => ?_
      --> r : ℕ;  l : r < 20
      --> ⊢ -tk c k * Mw k r * … * mdn c r x * (mo3 (d + MM r 0) (e + MM r 1) (f + MM r 2) * rm (d + MM r 0 + (e + MM r 1) + (f + MM r 2)) B) = -tk c k * Sp c 35 (fun x => if SL (mq c i 0 + MM r 0) (mq c i 1 + MM r 1) (mq c i 2 + MM r 2) = x then Mw k r * (mo3 (d + MM r 0) (e + MM r 1) (f + MM r 2) * rm (d + e + f + Md r) B) else 0) x
      rw [Sp_ite (by have := MM_le r l; omega), mn_add, mdn, Md]; /-> ⊢ … * mn c (MM r 0) (MM r 1) (MM r 2) x * … = -tk c k * (Mw k r * (… * rm (d + e + f + (MM r 0 + MM r 1 + MM r 2)) B) * (mn c (mq c i 0) (mq c i 1) (mq c i 2) x * mn c (MM r 0) (MM r 1) (MM r 2) x)) -/ ring_nf
  refine ((HI.sum (nA c) fun g p => HI.sum (nA c) fun h q => HI.sum (nK c) fun k r => HI.sum 2 fun o _ => HI.sum (nA c) fun e _ =>
    (key k o (B := ea c g + ea c h + (aS k + be c k)) (by linarith [fE c hc g (by omega), fE c hc h (by omega), b0 k r, (fK k (r.trans_le (fC c hc).1)).1])).cmul
    (ck c k * th c k * Ca c m g * Ca c n h * Ca c i e * gq c (ea c e + (aS k + be c k)) x)).congr (fun y => ?_) ?_).2
  --> y : Space
  --> ⊢ ∑ i_1 ∈ range (nA c), ∑ i_2 ∈ range (nA c), ∑ i_3 ∈ range (nK c), ∑ i_4 ∈ range 2, ∑ i_5 ∈ range (nA c), ck c i_3 * th c i_3 * Ca c m i_1 * Ca c n i_2 * Ca c i i_5 * gq c (ea c i_5 + (aS i_3 + be c i_3)) x * (mn c (mq c i 0) (mq c i 1) (mq c i 2) x * (mn c (mq c m 0 + mq c n 0) (mq c m 1 + mq c n 1) (mq c m 2 + mq c n 2) y * gq c (ea c i_1 + ea c i_2 + (aS i_3 + be c i_3)) y * κ i_3 i_4 y)) = …
  · have : kf c 0 (x, y) = ∑ k ∈ range (nK c), ∑ q ∈ range 2, ck c k * th c k * gq c (aS k + be c k) x * gq c (aS k + be c k) y * κ k q y := by
      rw [(kf_eq c _).1]; refine scong fun k => ?_; rw [sum_range_succ, sum_range_one]; simp only [κ, Wk_eq, thf, gq_add, if_true, one_ne_zero, if_false]; /-> k : ℕ  ⊢ (long) -/ ring
    rw [em, en, ei, this]; simp only [mn_add, gq_add]; sr
  --> ⊢ ∑ i_1 ∈ range (nA c), ∑ i_2 ∈ range (nA c), ∑ i_3 ∈ range (nK c), ∑ i_4 ∈ range 2, ∑ i_5 ∈ range (nA c), ck c i_3 * th c i_3 * Ca c m i_1 * Ca c n i_2 * Ca c i i_5 * gq c (ea c i_5 + (aS i_3 + be c i_3)) x * (Sp c 35 (fun x => Zc c i_3 i_4 i m n x (ea c i_1 + ea c i_2 + (aS i_3 + be c i_3))) x * gq c (-if i_4 = 0 then aS i_3 * (aS i_3 / (ea c i_1 + ea c i_2 + (aS i_3 + be c i_3))) else 0) x) = …
  · refine (dm_eq fun j => ?_).symm; rw [← sum_dm (nK c) 2]; refine dm_eq fun t => ?_
    --> j t : ℕ  ⊢ (long)
    unfold Zd; simp only [Sp_mul, jA_e, jA_f, Nat.add_one_ne_zero, if_false, jG, jB, Nat.add_sub_cancel, sub_eq_add_neg, gq_add]; ring
end
end PartA1
section PartA2
open MeasureTheory ComplexConjugate Finset Numerics
noncomputable section
lemma s4_sum (n m) (F : ℕ → ℕ → ℕ → ℕ → ℕ → ℝ) : (s4 n fun p q r s => ∑ k ∈ range m, F p q r s k) = ∑ k ∈ range m, s4 n fun p q r s => F p q r s k := by
  induction m with
  --> ⊢ (s4 n fun p q r s => ∑ k ∈ range 0, F p q r s k) = ∑ k ∈ range 0, s4 n fun p q r s => F p q r s k
  | zero => simp [s4]
  --> ih : (s4 n fun p q r s => ∑ k ∈ range m, F p q r s k) = ∑ k ∈ range m, s4 n fun p q r s => F p q r s k
  --> ⊢ (s4 n fun p q r s => ∑ k ∈ range (m + 1), F p q r s k) = ∑ k ∈ range (m + 1), s4 n fun p q r s => F p q r s k
  | succ m ih => simp only [sum_range_succ, ← s4_add, ih]
lemma s2_sum (n m) (F : ℕ → ℕ → ℕ → ℝ) : (s2 n fun p q => ∑ k ∈ range m, F p q k) = ∑ k ∈ range m, s2 n fun p q => F p q k := by
  induction m with
  --> ⊢ (s2 n fun p q => ∑ k ∈ range 0, F p q k) = ∑ k ∈ range 0, s2 n fun p q => F p q k
  | zero => simp [s2]
  --> ih : (s2 n fun p q => ∑ k ∈ range m, F p q k) = ∑ k ∈ range m, s2 n fun p q => F p q k
  --> ⊢ (s2 n fun p q => ∑ k ∈ range (m + 1), F p q k) = ∑ k ∈ range (m + 1), s2 n fun p q => F p q k
  | succ m ih => simp only [sum_range_succ, ← s2_add, ih]
lemma s2_lt {m n} (h : m ≤ n) (f : ℕ → ℕ → ℝ) : ∑ p ∈ range n, ∑ q ∈ range n, (if p < m ∧ q < m then f p q else 0) = ∑ p ∈ range m, ∑ q ∈ range m, f p q := by
  simp only [ite_and, sum_ite_irrel, sum_const_zero, Ctx.sum_lt h]
lemma pr_cmul (Ψ) (c : ℝ) (f : S2 → ℝ) : pr Ψ (fun x => c * f x) = c * pr Ψ f := by simp only [pr, mul_assoc, integral_const_mul, mul_sum]
def sv (c k l μ u p q : ℕ) : ℝ := if p < am c ∨ q < am c then AA (k / 2) l (ya c p) (ya c q) μ * VV c k l (pJ c l p q) u else 0
lemma SM_s4 (c k n) (G : ℕ → ℕ → ℕ → ℕ → ℝ) : (s4 n fun p q r s => SM c k p q r s * G p q r s) =
    ∑ l ∈ range 6, ∑ μ ∈ range 22, ∑ u ∈ range (vN c k l), s4 n fun p q r s => sv c k l μ u p q * sv c k l μ u r s * G p q r s := by
  simp only [← s4_sum, ← sum_mul]; refine s4_congr fun p _ q _ r _ s _ => congrArg (· * _) ?_
  --> p : ℕ;  x✝³ : p < n;  q : ℕ;  x✝² : q < n;  r : ℕ;  x✝¹ : r < n;  s : ℕ;  x✝ : s < n
  --> ⊢ SM c k p q r s = ∑ i ∈ range 6, ∑ i_1 ∈ range 22, ∑ i_2 ∈ range (vN c k i), sv c k i i_1 i_2 p q * sv c k i i_1 i_2 r s
  by_cases a : p < am c ∨ q < am c; swap; /-> a : ¬(p < am c ∨ q < am c) -/ simp only [SM, sv, a, false_and, if_false, zero_mul, sum_const_zero]
  --> a : p < am c ∨ q < am c
  by_cases b : r < am c ∨ s < am c; swap; /-> b : ¬(r < am c ∨ s < am c) -/ simp only [SM, sv, b, and_false, if_false, mul_zero, sum_const_zero]
  --> b : r < am c ∨ s < am c
  simp only [SM, sv, a, b, and_self, if_true]; refine (ite_eq_right_iff.2 ?_).trans (by simp only [AG, RG_e, RG_f]; /-> ⊢ ∑ l ∈ range 6, (∑ u ∈ range 22, AA (k / 2) l (ya c p) (ya c q) u * AA (k / 2) l (ya c r) (ya c s) u) * ∑ u ∈ range (vN c k l), VV c k l (pJ c l p q) u * VV c k l (pJ c l r s) u = ∑ x ∈ range 6, ∑ x_1 ∈ range 22, ∑ x_2 ∈ range (vN c k x), AA (k / 2) x (ya c p) (ya c q) x_1 * VV c k x (pJ c x p q) x_2 * (AA (k / 2) x (ya c r) (ya c s) x_1 * VV c k x (pJ c x r s) x_2) -/ sr)
  --> ⊢ AZ (k / 2) (ya c p) (ya c q) (ya c r) (ya c s) = 0 → 0 = ∑ l ∈ range 6, AG (k / 2) (ya c p) (ya c q) (ya c r) (ya c s) l * RG c k l (pJ c l p q) (pJ c l r s)
  intro h; rw [AZ] at h; split_ifs at h with z
  --> z : ∑ l ∈ range 6, |AG (k / 2) (ya c p) (ya c q) (ya c r) (ya c s) l| = 0;  h : 0 = 0
  exact (sum_eq_zero fun t m => by rw [abs_eq_zero.1 ((sum_eq_zero_iff_of_nonneg fun _ _ => abs_nonneg _).1 z t m), zero_mul]).symm
lemma XX_e (c p q r s) : XXt c p q r s = ∑ k ∈ range (nK c), ∑ u ∈ range 20, WR c k u * (XA c k u p q * XA c k u r s) := by simp only [XXt, XXm_v, XA, zsk]; /-> ⊢ Xs c p q * (Xs c r s * ∑ k ∈ range (nK c), ∑ u ∈ range 20, Xd c (max p q) (min p q) k u * (WR c k u * Xd c (max r s) (min r s) k u)) = ∑ x ∈ range (nK c), ∑ x_1 ∈ range 20, WR c x x_1 * (Xd c (max p q) (min p q) x x_1 * Xs c p q * (Xd c (max r s) (min r s) x x_1 * Xs c r s)) -/ sr
lemma Sc2_zero {c p q r s} (h : act c p + act c q + act c r + act c s < 2) : Sc2 c p q r s = 0 := by
  simp only [act] at h
  --> h : ((((if p < am c then 1 else 0) + if q < am c then 1 else 0) + if r < am c then 1 else 0) + if s < am c then 1 else 0) < 2
  by_cases a : p < am c <;> by_cases b : q < am c <;> by_cases d : r < am c <;> by_cases e : s < am c <;> simp only [a, b, d, e, if_true, if_false] at h <;>
    first | omega | simp only [Sc2, Scc, SM, XXt, zsk] <;> simp [Xs, a, b, d, e]
lemma sos_ok [HF] {c} (hc : c < 3) (C : Ctx) (e : C.n = an c) : s2 (an c) (fun a b => Del c a b * C.g a b) - ESos c ≤
    s4 (an c) (fun p q r s => Scc c p q r s * C.D p q r s) - s4 (an c) (fun p q r s => XXt c p q r s * C.G1 p q r s) / 2 + s2 (an c) fun a b => Sc1 c a b * C.g a b := by
  have nn : ∀ {k G}, (∀ v : ℕ → ℕ → ℝ, 0 ≤ s4 C.n fun p q r s => v p q * v r s * G p q r s) → 0 ≤ s4 C.n fun p q r s => SM c k p q r s * (G : ℕ → ℕ → ℕ → ℕ → ℝ) p q r s := fun h => by
    --> G✝ : ℕ → ℕ → ℕ → ℕ → ℝ;  h : ∀ (v : ℕ → ℕ → ℝ), 0 ≤ s4 C.n fun p q r s => v p q * v r s * G✝ p q r s
    --> ⊢ 0 ≤ s4 C.n fun p q r s => SM c k✝ p q r s * G✝ p q r s
    rw [SM_s4]; /-> ⊢ 0 ≤ ∑ l ∈ range 6, ∑ μ ∈ range 22, ∑ u ∈ range (vN c k✝ l), s4 C.n fun p q r s => sv c k✝ l μ u p q * sv c k✝ l μ u r s * G✝ p q r s -/ exact sum_nonneg fun _ _ => sum_nonneg fun _ _ => sum_nonneg fun _ _ => h _
  have := C.sos (SM c 0) (SM c 1) (SM c 2) (SM c 3) (XXt c) (Scc c) (Sc2 c) (Sz1 c) (Sc1 c) (Del c) (Sz0 c) (by
    --> ⊢ 0 ≤ (Sz0 c + 2 * s2 C.n fun p q => Sz1 c p q * C.g p q) + s4 C.n fun p q r s => SM c 0 p q r s * C.G1 p q r s
    refine (sum_nonneg fun l (_ : l ∈ range 6) => sum_nonneg fun μ (_ : μ ∈ range 22) => sum_nonneg fun u (_ : u ∈ range (vN c 0 l)) =>
      C.G1_pos (sv c 0 l μ u) (if l = 0 then if μ = 0 then V0 c u else 0 else 0)).trans_eq ?_
    --> ⊢ ∑ i ∈ range 6, ∑ i_1 ∈ range 22, ∑ i_2 ∈ range (vN c 0 i), ((((if i = 0 then if i_1 = 0 then V0 c i_2 else 0 else 0) * if i = 0 then if i_1 = 0 then V0 c i_2 else 0 else 0) + 2 * s2 C.n fun p q => (if i = 0 then if i_1 = 0 then V0 c i_2 else 0 else 0) * sv c 0 i i_1 i_2 p q * C.g p q) + s4 C.n fun p q r s => sv c 0 i i_1 i_2 p q * sv c 0 i i_1 i_2 r s * C.G1 p q r s) = …
    simp only [sum_add_distrib, SM_s4, ← mul_sum, ← s2_sum]; refine congrArg₂ _ (congrArg₂ _ (by simp +contextual [Sz0]) (congrArg _ (s2_congr fun p _ q _ => ?_))) rfl
    --> p : ℕ;  x✝¹ : p < C.n;  q : ℕ;  x✝ : q < C.n
    --> ⊢ ∑ k ∈ range 6, ∑ k_1 ∈ range 22, ∑ k_2 ∈ range (vN c 0 k), (if k = 0 then if k_1 = 0 then V0 c k_2 else 0 else 0) * sv c 0 k k_1 k_2 p q * C.g p q = Sz1 c p q * C.g p q
    by_cases a : p < am c ∨ q < am c <;> simp [Sz1, sv, a, sum_mul]) (nn C.G3_pos) (nn C.P_pos) (nn C.Q_pos) fun _ _ _ _ => rfl
  rw [e] at this; refine le_of_eq_of_le (congrArg _ ?_) this
  --> ⊢ ESos c = (Sz0 c + s2 (an c) fun a b => 4 * SM c 3 a b a b - 2 * SM c 3 a b b a + 2 * |Sc1 c a b - 2 * Sz1 c a b - Del c a b - ∑ p ∈ range (an c), (SM c 0 p a p b + (XXt c p a p b + 3 * SM c 1 p a p b) / 2 - 2 * SM c 3 p a p b + SM c 3 p a b p - 2 * SM c 3 a p b p + SM c 3 a p p b)|) + s4 (an c) fun p q r s => |Sc2 c p q r s + Sc2 c q p s r + Sc2 c r s p q + Sc2 c s r q p|
  rw [← s2_add, ESos, ← add_assoc (Sz0 c)]; refine congrArg₂ _ (congrArg _ (rcong fun p a => rcong fun q b => ?_)) (rcong fun p a => rcong fun q b => ?_) <;> rw [SR, if_pos ⟨a, b⟩]
  --> p : ℕ;  a : p < an c;  q : ℕ;  b : q < an c
  --> ⊢ (if 0 = 0 then Sr1 c p q else Sr3 c p q) = (fun a b => …) p q
  · rfl
  --> p : ℕ;  a : p < an c;  q : ℕ;  b : q < an c
  --> ⊢ (if 1 = 0 then Sr1 c p q else Sr3 c p q) = ∑ r ∈ range (an c), ∑ s ∈ range (an c), (fun p q r s => …) p q r s
  rw [if_neg one_ne_zero, Sr3_e]; have := (fAct c hc).1
  --> this : am c ≤ an c  ⊢ Sr2 c p q = …
  refine scong fun r => sum_subset (range_subset_range.2 (by unfold slim; split_ifs <;> omega)) fun s u v => ?_
  --> r s : ℕ;  u : s ∈ range (an c);  v : s ∉ range (slim c (act c p + act c q + act c r))
  --> ⊢ |Sc2 c p q r s + Sc2 c q p s r + Sc2 c r s p q + Sc2 c s r q p| = 0
  have : act c p + act c q + act c r + act c s < 2 := by rw [mem_range] at u v; rw [act.eq_1 c s]; unfold slim at v; /-> u : s < an c;  v : ¬s < if act c p + act c q + act c r = 0 then 0 else if act c p + act c q + act c r = 1 then am c else an c  ⊢ (act c p + act c q + act c r + if s < am c then 1 else 0) < 2 -/ split_ifs at v ⊢ <;> omega
  iterate 4 rw [Sc2_zero (by omega)]
  --> ⊢ |0 + 0 + 0 + 0| = 0
  simp
def fmd (c k r : ℕ) (x : Space) : ℝ := mdn c r x * gq c (aS k) x
def pbf (c b : ℕ) : R1 := ∑ k ∈ range (nK c), ∑ r ∈ range 20, WR c k r • ∑ d ∈ range (alim c b), XA c k r d b • RS.mul (fmd c k r) (phi c d)
def ggf (c i j : ℕ) : R2 := msk c i j • RS.mul (kf c 0) (tp (phi c i) (phi c j))
def Wsp (c : ℕ) (p : S2) : ℝ := ∑ k ∈ range (nK c), ∑ r ∈ range 20, WR c k r * (fmd c k r p.1 * fmd c k r p.2)
def Wrs (c : ℕ) (p : S2) : ℝ := ∑ k ∈ range (nK c), ck c k * Wk c k p * (env2 c p)⁻¹
lemma Wcl_eq (c) : Wcl c = fun p => Wsp c p + Wrs c p := by
  ext p; rw [Wsp, Wrs, ← sum_add_distrib]; refine scong fun k => ?_
  --> p : S2;  k : ℕ
  --> ⊢ ck c k * (Real.exp (-aS k * ‖p.1 - p.2‖ ^ 2) * clu (aS k) (tk c k) (envk c) (p.1 - RC c) (p.2 - RC c)) = ∑ r ∈ range 20, WR c k r * (fmd c k r p.1 * fmd c k r p.2) + ck c k * Wk c k p * (env2 c p)⁻¹
  have e : inner ℝ (p.1 - RC c) (p.2 - RC c) = dt c p.1 p.2 := by simp [PiLp.inner_apply, Fin.sum_univ_three, RC, dt]; /-> ⊢ (p.2.ofLp 0 - XC c) * (p.1.ofLp 0 - XC c) + p.2.ofLp 1 * p.1.ofLp 1 + p.2.ofLp 2 * p.1.ofLp 2 = (p.1.ofLp 0 - XC c) * (p.2.ofLp 0 - XC c) + p.1.ofLp 1 * p.2.ofLp 1 + p.1.ofLp 2 * p.2.ofLp 2 -/ ring
  have f : ∑ r ∈ range 20, WR c k r * (fmd c k r p.1 * fmd c k r p.2) = ck c k * tk c k * gq c (aS k) p.1 * gq c (aS k) p.2 * ∑ r ∈ range 20, Mw k r * (mdn c r p.1 * mdn c r p.2) := by simp only [WR, fmd]; /-> ⊢ ∑ r ∈ range 20, ck c k * tk c k * Mw k r * (mdn c r p.1 * gq c (aS k) p.1 * (mdn c r p.2 * gq c (aS k) p.2)) = … -/ sr
  have := Wk_eq c k p
  --> this : Wk c k p = gq c (aS k) p.1 * gq c (aS k) p.2 * (Real.exp (2 * aS k * dt c p.1 p.2) - tk c k * ∑ r ∈ range 20, Mw k r * (mdn c r p.1 * mdn c r p.2))
  simp only [Wk, kg_same c, kg] at this ⊢; simp only [clu, e, f, RC_sq, env2, qq]; /-> this : gq c (aS k) p.1 * gq c (aS k) p.2 * Real.exp (2 * aS k * dt c p.1 p.2) * (1 - tk c k * tay (2 * aS k * dt c p.1 p.2)) = …  ⊢ (long) -/ linear_combination -ck c k * this
lemma msk_comm (c i j) : msk c i j = msk c j i := by simp only [msk, or_comm]
variable [HF] {c : ℕ} (hc : c < 3)
include hc
lemma k_ok {k} (h : k ∈ range (nK c)) : k < 11 ∧ 0 < aS k ∧ 0 ≤ ck c k ∧ 0 ≤ be c k ∧ (∀ r, Bd (fmd c k r)) ∧ Bd (Wk c k) ∧ ∀ p, 0 ≤ Wk c k p := by
  rw [mem_range] at h; have l := h.trans_le (fC c hc).1; obtain ⟨a, b⟩ := fK k l; obtain ⟨d, e, f⟩ := (fC c hc).2.2.2.2.2 k l
  --> h : k < nK c;  l : k < 11;  a : 0 < aS k;  b : 0 ≤ cS k;  d : 0 ≤ lam c k;  e : 0 ≤ tk c k
  --> f : tk c k ≤ 1
  have B : ∀ r, Bd (fmd c k r) := fun r => (mn_dr _ _ _ _ a).bd
  refine ⟨l, a, mul_nonneg b d, (fAct c hc).2.2.2.1 k h, B, ?_, fun p => mul_nonneg (Real.exp_pos _).le (by nlinarith [tay_one (2 * aS k * dt c p.1 p.2)])⟩
  --> ⊢ Bd (Wk c k)
  convert (ker_bd a.le).sub (Bd.sum (range 20) fun r _ => (((B r).comp measurable_fst).mul ((B r).comp measurable_snd)).cmul (tk c k * Mw k r)) using 1
  --> ⊢ Wk c k = fun x => Real.exp (-aS k * ‖x.1 - x.2‖ ^ 2) - ∑ i ∈ range 20, tk c k * Mw k i * (fmd c k i x.1 * fmd c k i x.2)
  ext p; rw [Wk_eq, kg_same c, mul_sub]; refine congrArg _ ?_; simp only [fmd]; /-> p : S2  ⊢ gq c (aS k) p.1 * gq c (aS k) p.2 * (tk c k * ∑ r ∈ range 20, Mw k r * (mdn c r p.1 * mdn c r p.2)) = ∑ i ∈ range 20, tk c k * Mw k i * (mdn c i p.1 * gq c (aS k) p.1 * (mdn c i p.2 * gq c (aS k) p.2)) -/ sr
lemma fm2_bd {k} (h : k ∈ range (nK c)) (r) : Bd fun p : S2 => WR c k r * (fmd c k r p.1 * fmd c k r p.2) :=
  have B := (k_ok hc h).2.2.2.2.1 r; ((B.comp measurable_fst).mul (B.comp measurable_snd)).cmul _
lemma Wsp_bd : Bd (Wsp c) := Bd.sum _ fun _ h => Bd.sum _ fun r _ => fm2_bd hc h r
lemma env2_one (p) : 1 ≤ env2 c p := enve_one (fC c hc).2.1 _
lemma Wrs_bd : Bd (Wrs c) := Bd.sum _ fun _ h => ((k_ok hc h).2.2.2.2.2.1.cmul _).mul (Bd.mk (by unfold env2 enve qq; fun_prop) 1 fun p => by
  --> ⊢ |(env2 c p)⁻¹| ≤ 1
  rw [abs_inv]; /-> ⊢ |env2 c p|⁻¹ ≤ 1 -/ exact inv_le_one_of_one_le₀ ((env2_one hc p).trans (le_abs_self _)))
lemma Wcl_bd : Bd (Wcl c) := Wcl_eq c ▸ (Wsp_bd hc).add (Wrs_bd hc)
lemma ggf_ap (i j p) : ggf c i j p = msk c i j * (kf c 0 p * (phi c i p.1 * phi c j p.2)) := by
  refine congrArg (msk c i j * ·) (RS.mul_apply ?_ _ p)
  --> ⊢ Bd (kf c 0)
  rw [funext fun p => (kf_eq c p).1]; refine Bd.sum _ fun k h => ?_
  --> k : ℕ;  h : k ∈ range (nK c)  ⊢ Bd fun p => ck c k * thf c k p * Wk c k p
  obtain ⟨-, -, -, b, -, w, -⟩ := k_ok hc h; have g := Bd.gr b b (XC c); rw [gr_gq] at g
  --> b : 0 ≤ be c k;  w : Bd (Wk c k);  g : Bd (gq c (be c k))
  exact ((((g.comp measurable_fst).cmul _).mul (g.comp measurable_snd)).cmul _).mul w
lemma ucl_eq : ucl c = fun x => ∑ k ∈ range (nK c), ∑ r ∈ range 20, -WR c k r * (1 / 2 * (fmd c k r x * fmd c k r x) + -tt c k r * fmd c k r x) := by
  ext x; refine scong fun k => ?_
  --> x : Space;  k : ℕ
  --> ⊢ ck c k * tk c k * ((tc c k 0 + tc c k 1 * 2 * aS k ^ 2 * qq c x) * gq c (aS k) x - tay (2 * aS k * qq c x) / 2) = …
  have a : tc c k 0 + tc c k 1 * 2 * aS k ^ 2 * qq c x = ∑ r ∈ range 20, Mw k r * tt c k r * mdn c r x := by
    norm_num [sum_range_succ, tt]; norm_num [Mw, Md, MM, FC_e, mdn, mn, qq]; /-> ⊢ tc c k 0 + tc c k 1 * 2 * aS k ^ 2 * ((x.ofLp 0 - XC c) ^ 2 + x.ofLp 1 ^ 2 + x.ofLp 2 ^ 2) = tc c k 0 + (2 * aS k) ^ 2 / 2 * tc c k 1 * (x.ofLp 0 - XC c) ^ 2 + (2 * aS k) ^ 2 / 2 * tc c k 1 * x.ofLp 1 ^ 2 + (2 * aS k) ^ 2 / 2 * tc c k 1 * x.ofLp 2 ^ 2 -/ ring
  have b : qq c x = dt c x x := by simp only [qq, dt]; /-> ⊢ (x.ofLp 0 - XC c) ^ 2 + x.ofLp 1 ^ 2 + x.ofLp 2 ^ 2 = (x.ofLp 0 - XC c) * (x.ofLp 0 - XC c) + x.ofLp 1 * x.ofLp 1 + x.ofLp 2 * x.ofLp 2 -/ ring
  have d : (Real.exp (2 * aS k * dt c x x))⁻¹ = gq c (aS k) x * gq c (aS k) x := by rw [← gq_add, gq, b, ← Real.exp_neg]; congr 1; /-> ⊢ -(2 * aS k * dt c x x) = -(aS k + aS k) * dt c x x -/ ring
  rw [a, b, tay_modes, d]; simp only [sum_mul, mul_sum, sum_div, ← sum_sub_distrib, WR, fmd]; /-> ⊢ ∑ i ∈ range 20, ck c k * tk c k * (Mw k i * tt c k i * mdn c i x * gq c (aS k) x - gq c (aS k) x * gq c (aS k) x * (Mw k i * (mdn c i x * mdn c i x)) / 2) = ∑ r ∈ range 20, -(ck c k * tk c k * Mw k r) * (1 / 2 * (mdn c r x * gq c (aS k) x * (mdn c r x * gq c (aS k) x)) + -tt c k r * (mdn c r x * gq c (aS k) x)) -/ sr
lemma um_bd {k} (h : k ∈ range (nK c)) (r) : Bd fun x => -WR c k r * (1 / 2 * (fmd c k r x * fmd c k r x) + -tt c k r * fmd c k r x) :=
  have B := (k_ok hc h).2.2.2.2.1 r; (((B.mul B).cmul _).add (B.cmul _)).cmul _
lemma ucl_bd : Bd (ucl c) := ucl_eq hc ▸ Bd.sum _ fun _ h => Bd.sum _ fun r _ => um_bd hc h r
variable (C : Ctx) (en : C.n = an c) (eφ : C.φ = phi c)
include en eφ
lemma glem_ok : ∑ b ∈ range (an c), C.gm (pbf c b) (phi c b) - s4 (an c) (fun p q r s => XXt c p q r s * C.G1 p q r s) / 2 ≤
    pr C.Ψ (Wsp c) / 2 - rho C.Ψ (ucl c) + ∑ k ∈ range (nK c), ∑ r ∈ range 20, WR c k r * (tt c k r ^ 2 / 2) := by
  have g1 : ∀ n (f : ℕ → R1) g, C.gm (∑ i ∈ range n, f i) g = ∑ i ∈ range n, C.gm (f i) g := fun n f g => by simp only [Ctx.gm, map_sum, LinearMap.sum_apply, sum_inner]; /-> n : ℕ;  f : ℕ → R1;  g : R1  ⊢ ∑ x, ∑ i ∈ range n, inner ℝ (((C.P.a x) (f i)) C.Ψ) (((C.P.a x) g) C.Ψ) = ∑ i ∈ range n, ∑ σ, inner ℝ (((C.P.a σ) (f i)) C.Ψ) (((C.P.a σ) g) C.Ψ) -/ exact sum_comm
  have g2 : ∀ (a : ℝ) f g, C.gm (a • f) g = a * C.gm f g := fun a f g => by simp only [Ctx.gm, LinearMap.map_smul, LinearMap.smul_apply, real_inner_smul_left, mul_sum]
  rw [ucl_eq hc, rho_sum _ _ fun k h => Bd.sum _ fun r _ => um_bd hc h r]; unfold Wsp; rw [pr_sum _ _ fun k h => Bd.sum _ fun r _ => fm2_bd hc h r]
  --> ⊢ … ≤ ((∑ i ∈ range (nK c), pr C.Ψ fun x => ∑ i_1 ∈ range 20, WR c i i_1 * (fmd c i i_1 x.1 * fmd c i i_1 x.2)) / 2 - ∑ i ∈ range (nK c), rho C.Ψ fun x => ∑ i_1 ∈ range 20, -WR c i i_1 * (1 / 2 * (fmd c i i_1 x * fmd c i i_1 x) + -tt c i i_1 * fmd c i i_1 x)) + …
  simp only [pbf, g1 (nK c), g1 20, g2, XX_e, sum_mul, s4_sum]; rw [sum_comm]; simp only [sum_div, ← sum_sub_distrib, ← sum_add_distrib]
  refine sum_le_sum fun k h => ?_
  --> k : ℕ;  h : k ∈ range (nK c)  ⊢ (long)
  rw [rho_sum _ _ fun r _ => um_bd hc h r, pr_sum _ _ fun r _ => fm2_bd hc h r, sum_comm]; simp only [sum_div, ← sum_sub_distrib, ← sum_add_distrib]
  refine sum_le_sum fun r _ => ?_
  --> r : ℕ;  x✝ : r ∈ range 20
  --> ⊢ ∑ x ∈ range (an c), WR c k r * C.gm (∑ d ∈ range (alim c x), XA c k r d x • RS.mul (fmd c k r) (phi c d)) (phi c x) - (s4 (an c) fun p q r_1 s => WR c k r * (XA c k r p q * XA c k r r_1 s) * C.G1 p q r_1 s) / 2 ≤ ((pr C.Ψ fun p => WR c k r * (fmd c k r p.1 * fmd c k r p.2)) / 2 - rho C.Ψ fun x => -WR c k r * (1 / 2 * (fmd c k r x * fmd c k r x) + -tt c k r * fmd c k r x)) + WR c k r * (tt c k r ^ 2 / 2)
  obtain ⟨l, a, b, -, B, -⟩ := k_ok hc h; have t := ((fC c hc).2.2.2.2.2 k l).2.1
  --> l : k < 11;  a : 0 < aS k;  b : 0 ≤ ck c k;  B : ∀ (r : ℕ), Bd (fmd c k r);  t : 0 ≤ tk c k
  have := mul_le_mul_of_nonneg_left (C.Glem (B r) (tt c k r) (XA c k r) fun a b => by
    --> a b : ℕ  ⊢ XA c k r a b = -XA c k r b a
    simp only [XA, zsk, max_comm a, min_comm a, Xs]; split_ifs <;> first | omega | ring) (show 0 ≤ WR c k r by simp only [WR, Mw, FC_e]; /-> ⊢ 0 ≤ ck c k * tk c k * ((2 * aS k) ^ Md r / (↑(MM r 0).factorial * ↑(MM r 1).factorial * ↑(MM r 2).factorial)) -/ positivity)
  --> this : WR c k r * (∑ b ∈ range C.n, C.gm (∑ a ∈ range C.n, XA c k r a b • RS.mul (fmd c k r) (C.φ a)) (C.φ b) - (s4 C.n fun p q r_1 s => XA c k r p q * XA c k r r_1 s * C.G1 p q r_1 s) / 2) ≤ WR c k r * (((pr C.Ψ fun p => fmd c k r p.1 * fmd c k r p.2) / 2 + rho C.Ψ fun x => 1 / 2 * (fmd c k r x * fmd c k r x) + -tt c k r * fmd c k r x) + tt c k r ^ 2 / 2)
  have e : ∀ b, ∑ d ∈ range (alim c b), XA c k r d b • RS.mul (fmd c k r) (phi c d) = ∑ d ∈ range (an c), XA c k r d b • RS.mul (fmd c k r) (phi c d) := fun b => by
    --> b : ℕ
    --> ⊢ ∑ d ∈ range (alim c b), XA c k r d b • RS.mul (fmd c k r) (phi c d) = ∑ d ∈ range (an c), XA c k r d b • RS.mul (fmd c k r) (phi c d)
    unfold alim; split_ifs with p; /-> p : b < am c  ⊢ ∑ x ∈ range (an c), XA c k r x b • RS.mul (fmd c k r) (phi c x) = ∑ x ∈ range (an c), XA c k r x b • RS.mul (fmd c k r) (phi c x) -/ rfl
    --> p : ¬b < am c
    --> ⊢ ∑ x ∈ range (am c), XA c k r x b • RS.mul (fmd c k r) (phi c x) = ∑ x ∈ range (an c), XA c k r x b • RS.mul (fmd c k r) (phi c x)
    exact sum_subset (range_subset_range.2 (fAct c hc).1) fun d _ q => by rw [mem_range] at q; /-> d : ℕ;  x✝ : d ∈ range (an c);  q : ¬d < am c  ⊢ XA c k r d b • RS.mul (fmd c k r) (phi c d) = 0 -/ simp [XA, Xs, p, q]
  rw [en, eφ] at this; simp only [e, ← mul_sum, mul_assoc (WR c k r), ← s4_mul _ (WR c k r), pr_cmul, rho_cmul]; linarith
lemma tl2_ok {i j} (a : i < an c) (b : j < an c) : (∀ p < an c, ∀ q < an c, inner ℝ (tp (phi c p) (phi c q)) (ggf c i j) = msk c i j * I2 c 0 i j p q) ∧ ∀ x, C.tl2 (ggf c i j) x = msk c i j * tl0 c i j x := by
  have k : ∀ p < an c, ∀ q < an c, inner ℝ (tp (phi c p) (phi c q)) (ggf c i j) = msk c i j * I2 c 0 i j p q := fun p u q v =>
    (RS.inner_def _ _).trans (((I2_ok hc (n := 0) (by omega) u v a b).cmul (msk c i j)).congr (fun x => by simp only [ggf_ap hc, tp_apply]; ring) rfl).2
  refine ⟨k, fun x => ?_⟩
  --> x : S2
  simp +contextual only [Ctx.tl2, en, eφ, RS.sub_apply, RS.sum_apply, RS.smul_apply, tl0, mul_sub, sum_product, mul_sum, ggf_ap hc]
  --> ⊢ msk c i j * (kf c 0 x * (↑(phi c i) x.1 * ↑(phi c j) x.2)) - ∑ i_1 ∈ range (an c), ∑ i_2 ∈ range (an c), inner ℝ (tp (phi c i_1) (phi c i_2)) (ggf c i j) * ↑(tp (phi c i_1) (phi c i_2)) x = msk c i j * (kf c 0 x * ↑(tp (phi c i) (phi c j)) x) - ∑ x_1 ∈ range (an c), ∑ i_1 ∈ range (an c), msk c i j * (I2 c 0 i j x_1 i_1 * ↑(tp (phi c x_1) (phi c i_1)) x)
  exact congrArg _ (rcong fun p u => rcong fun q v => by rw [k p u q v, mul_assoc])
lemma sing_ok (b) : pbf c b + (if b < am c then C.sg (am c) (ggf c) b else 0) = ∑ j ∈ range (jN c b), RS.of (JF c b j) := by
  ext x; rw [RS.sum_apply, rcong fun j h => RS.of_apply (JN_ok hc b (j := j) (by unfold jN at h; split_ifs at h <;> omega)).1 x, JF_sum hc, jN, sum_range_succ', add_comm, RS.add_apply]
  --> x : Space
  --> ⊢ ↑(if b < am c then C.sg (am c) (ggf c) b else 0) x + ↑(pbf c b) x = ∑ k ∈ range (if b < am c then nA c * nA c else 0), JF0 c b (k + 1) x + JF0 c b 0 x
  refine congrArg₂ _ ?_ ?_; swap
  --> ⊢ ↑(pbf c b) x = JF0 c b 0 x
  · simp only [JF0_zero hc, pbf, RS.sum_apply, RS.smul_apply]; /-> ⊢ ∑ x_1 ∈ range (nK c), ∑ i ∈ range 20, WR c x_1 i * ∑ i_1 ∈ range (alim c b), XA c x_1 i i_1 b * ↑(RS.mul (fmd c x_1 i) (phi c i_1)) x = ∑ k ∈ range (nK c), ∑ r ∈ range 20, WR c k r * ∑ d ∈ range (alim c b), XA c k r d b * (mdn c r x * gq c (aS k) x * ↑(phi c d) x) -/ exact sum_congr rfl fun k h => by simp only [RS.mul_apply ((k_ok hc h).2.2.2.2.1 _), fmd]
  --> ⊢ ↑(if b < am c then C.sg (am c) (ggf c) b else 0) x = ∑ k ∈ range (if b < am c then nA c * nA c else 0), JF0 c b (k + 1) x
  split_ifs with h; swap; /-> h : ¬b < am c  ⊢ ↑0 x = ∑ x_1 ∈ range 0, JF0 c b (x_1 + 1) x -/ rfl
  --> h : b < am c  ⊢ ↑(C.sg (am c) (ggf c) b) x = ∑ x_1 ∈ range (nA c * nA c), JF0 c b (x_1 + 1) x
  have k : ∀ i m n, con (phi c m) (ggf c i n) x = msk c i n * ∫ y, phi c m y * phi c n y * kf c 0 (x, y) * phi c i x := fun i m n => by
    --> i m n : ℕ
    --> ⊢ ↑(con (phi c m) (ggf c i n)) x = msk c i n * ∫ (y : Space), ↑(phi c m) y * ↑(phi c n) y * kf c 0 (x, y) * ↑(phi c i) x
    rw [con_apply, RS.inner_def, ← integral_const_mul]; refine congrArg _ (funext fun y => ?_); simp only [sec_apply, ggf_ap hc]; /-> y : Space  ⊢ ↑(phi c m) y * (msk c i n * (kf c 0 (x, y) * (↑(phi c i) x * ↑(phi c n) y))) = msk c i n * (… * ↑(phi c i) x) -/ ring
  simp only [Ctx.sg, eφ, RS.sum_apply, RS.sub_apply, RS.smul_apply, k, JF0, jT, jS, jc, Nat.add_one_ne_zero, if_false, zsk, Sp_sum, Sp_mul, Sp_sub, sum_mul]
  --> ⊢ ∑ i ∈ range (am c), (4 * (msk c b i * ∫ (y : Space), ↑(phi c i) y * ↑(phi c i) y * kf c 0 (x, y) * ↑(phi c b) x) - 2 * (msk c i b * ∫ (y : Space), ↑(phi c i) y * ↑(phi c b) y * kf c 0 (x, y) * ↑(phi c i) x)) = ∑ x_1 ∈ range (nA c * nA c), ∑ x_2 ∈ range (nK c * 2 * nA c), ∑ i ∈ range (am c), msk c b i * (4 * Sp c 35 (Zd c (x_1 + 1) x_2 b i i) x - 2 * Sp c 35 (Zd c (x_1 + 1) x_2 i i b) x) * gq c (jA c (x_1 + 1) x_2) x
  refine Eq.trans ?_ (sum_comm.trans (scong fun _ => sum_comm)); refine rcong fun m l => ?_
  --> m : ℕ;  l : m < am c
  --> ⊢ 4 * (msk c b m * ∫ (y : Space), ↑(phi c m) y * ↑(phi c m) y * kf c 0 (x, y) * ↑(phi c b) x) - 2 * (msk c m b * ∫ (y : Space), ↑(phi c m) y * ↑(phi c b) y * kf c 0 (x, y) * ↑(phi c m) x) = ∑ y ∈ range (nA c * nA c), ∑ y_1 ∈ range (nK c * 2 * nA c), msk c b m * (4 * Sp c 35 (Zd c (y + 1) y_1 b m m) x - 2 * Sp c 35 (Zd c (y + 1) y_1 m m b) x) * gq c (jA c (y + 1) y_1) x
  rw [Zd_ok hc h l l, Zd_ok hc l l h, msk_comm c m]; simp only [mul_sum, ← sum_sub_distrib]; /-> ⊢ ∑ x_1 ∈ range (nA c * nA c), ∑ x_2 ∈ range (nK c * 2 * nA c), (4 * (msk c b m * (Sp c 35 (Zd c (x_1 + 1) x_2 b m m) x * gq c (jA c (x_1 + 1) x_2) x)) - 2 * (msk c b m * (Sp c 35 (Zd c (x_1 + 1) x_2 m m b) x * gq c (jA c (x_1 + 1) x_2) x))) = … -/ sr
set_option maxHeartbeats 600000 in
lemma atom_ok {Λ : Space → ℝ} (bΛ : Bd Λ) (hΛ : ∀ x, 1 ≤ omg c x * (Λ x - 1 / 1000000000)) :
    s2 (an c) (fun a b => Del c a b * C.g a b) - C.Res Λ - EAt c + rho C.Ψ (ucl c) ≤ pr C.Ψ (Wcl c) / 2 := by
  obtain ⟨le, -, ep, -⟩ := fAct c hc
  --> le : am c ≤ an c;  ep : 0 < eps c
  have l1 : ∀ x, 1 / 1000000000 < Λ x := fun x => sub_pos.1 (pos_of_mul_pos_right (one_pos.trans_le (hΛ x)) (omg_pos hc x).le)
  have l0 : ∀ x, 0 < Λ x := fun x => by linarith [l1 x]
  have l2 : ∀ x, (Λ x)⁻¹ ≤ omg c x := fun x => (inv_le_iff_one_le_mul₀ (l0 x)).2 (by linarith [hΛ x, omg_pos hc x])
  have T := C.tails (m := am c) (by omega) (ggf c) (pbf c) (ω := fun x => (Λ x)⁻¹) bΛ (Bd.mk bΛ.meas.inv (1 / 1000000000)⁻¹ fun x => by rw [abs_of_pos (inv_pos.2 (l0 x))]; /-> x : Space  ⊢ (Λ x)⁻¹ ≤ (1 / 1000000000)⁻¹ -/ exact inv_anti₀ (by norm_num) (l1 x).le)
    (fun x => inv_pos.2 (l0 x)) (fun x => mul_inv_cancel₀ (l0 x).ne') (tb c) (fun l => Real.exp (heta c l)) (fun _ _ => Real.sqrt_pos.2 (add_pos_of_nonneg_of_pos (abs_nonneg _) (by norm_num))) (fun _ => Real.exp_pos _) ep (tsb c)
    (fun I a J b => by
      --> I : ℕ;  a : I < am c * 2;  J : ℕ;  b : J < am c * 2
      --> ⊢ ∫ (q : S2), (Λ q.1)⁻¹ * (↑(C.ag (ggf c) I J) q * ↑(C.ag (ggf c) I J) q) ≤ tb c I J ^ 2
      have i : I / 2 < an c := by omega
      have j : J / 2 < an c := by omega
      have H := (((((TN_ok hc i j i j).cmul ((I % 2 : ℕ) ^ 2)).add ((TN_ok hc i j j i).cmul (-2 * (I % 2 : ℕ) * (J % 2 : ℕ)))).add ((TN_ok hc j i j i).cmul ((J % 2 : ℕ) ^ 2))).cmul (msk c (I / 2) (J / 2) ^ 2)).congr
        (g := fun q => omg c q.1 * (C.ag (ggf c) I J q * C.ag (ggf c) I J q)) (fun q => by
          --> q : S2
          --> ⊢ msk c (I / 2) (J / 2) ^ 2 * (↑(I % 2) ^ 2 * (omg c q.1 * (tl0 c (I / 2) (J / 2) q * tl0 c (I / 2) (J / 2) q)) + -2 * ↑(I % 2) * ↑(J % 2) * (omg c q.1 * (tl0 c (I / 2) (J / 2) q * tl0 c (J / 2) (I / 2) q)) + ↑(J % 2) ^ 2 * (omg c q.1 * (tl0 c (J / 2) (I / 2) q * tl0 c (J / 2) (I / 2) q))) = omg c q.1 * …
          simp only [Ctx.ag, RS.sub_apply, RS.smul_apply, (tl2_ok hc C en eφ i j).2, (tl2_ok hc C en eφ j i).2, msk_comm c (J / 2)]; ring) rfl
      --> H : HI (fun q => omg c q.1 * (↑(C.ag (ggf c) I J) q * ↑(C.ag (ggf c) I J) q)) (msk c (I / 2) (J / 2) ^ 2 * (↑(I % 2) ^ 2 * TN c (I / 2) (J / 2) (I / 2) (J / 2) + -2 * ↑(I % 2) * ↑(J % 2) * TN c (I / 2) (J / 2) (J / 2) (I / 2) + ↑(J % 2) ^ 2 * TN c (J / 2) (I / 2) (J / 2) (I / 2)))
      refine (integral_mono_of_nonneg (ae_of_all _ fun q => mul_nonneg (inv_pos.2 (l0 _)).le (mul_self_nonneg _)) H.1 (ae_of_all _ fun q => mul_le_mul_of_nonneg_right (l2 _) (mul_self_nonneg _))).trans ?_
      --> ⊢ ∫ (a : S2), omg c a.1 * (↑(C.ag (ggf c) I J) a * ↑(C.ag (ggf c) I J) a) ≤ tb c I J ^ 2
      rw [H.2, tb, Real.sq_sqrt (add_nonneg (abs_nonneg _) (by norm_num))]; refine le_add_of_le_of_nonneg (le_of_eq_of_le ?_ (le_abs_self _)) (by norm_num)
      --> ⊢ msk c (I / 2) (J / 2) ^ 2 * (↑(I % 2) ^ 2 * TN c (I / 2) (J / 2) (I / 2) (J / 2) + -2 * ↑(I % 2) * ↑(J % 2) * TN c (I / 2) (J / 2) (J / 2) (I / 2) + ↑(J % 2) ^ 2 * TN c (J / 2) (I / 2) (J / 2) (I / 2)) = ↑(I % 2) ^ 2 * TM c (I / 2) (J / 2) 0 - 2 * ↑(I % 2) * ↑(J % 2) * TM c (I / 2) (J / 2) 1 + ↑(J % 2) ^ 2 * TM c (J / 2) (I / 2) 0
      simp only [TM, zsk, show I / 2 < am c by omega, show J / 2 < am c by omega, and_self, if_true, one_ne_zero, if_false, msk_comm c (J / 2)]; /-> ⊢ … = ↑(I % 2) ^ 2 * (msk c (I / 2) (J / 2) * (msk c (I / 2) (J / 2) * TN c (I / 2) (J / 2) (I / 2) (J / 2))) - 2 * ↑(I % 2) * ↑(J % 2) * (msk c (I / 2) (J / 2) * (msk c (I / 2) (J / 2) * TN c (I / 2) (J / 2) (J / 2) (I / 2))) + ↑(J % 2) ^ 2 * (msk c (I / 2) (J / 2) * (msk c (I / 2) (J / 2) * TN c (J / 2) (I / 2) (J / 2) (I / 2))) -/ ring)
    (fun b hb => by
      --> b : ℕ;  hb : b < C.n
      --> ⊢ ∫ (x : Space), (Λ x)⁻¹ * ↑(C.tl (pbf c b + if b < am c then C.sg (am c) (ggf c) b else 0)) x ^ 2 ≤ tsb c b
      have J := fun j (h : j < jN c b) => JN_ok hc b (j := j) (by unfold jN at h; /-> j : ℕ;  h : j < (if b < am c then nA c * nA c else 0) + 1  ⊢ j < nA c * nA c + 1 -/ split_ifs at h <;> omega)
      --> J : ∀ j < jN c b, Dr (JF c b j) ∧ HI (fun x => omg c x * (JF c b j x - ∑ p ∈ range (an c), ((∫ (y : Space), ↑(phi c p) y * JF c b j y) + hDD c b j p) * ↑(phi c p) x) ^ 2) (JN c b j)
      have H := (HI.sum _ fun j h => (J j h).2.cmul (jw c b j)⁻¹).cmul (∑ j ∈ range (jN c b), jw c b j)
      --> H : HI (fun x => (∑ j ∈ range (jN c b), jw c b j) * ∑ i ∈ range (jN c b), (jw c b i)⁻¹ * (omg c x * (JF c b i x - ∑ p ∈ range (an c), ((∫ (y : Space), ↑(phi c p) y * JF c b i y) + hDD c b i p) * ↑(phi c p) x) ^ 2)) ((∑ j ∈ range (jN c b), jw c b j) * ∑ i ∈ range (jN c b), (jw c b i)⁻¹ * JN c b i)
      refine (integral_mono_of_nonneg (ae_of_all _ fun q => mul_nonneg (inv_pos.2 (l0 _)).le (sq_nonneg _)) H.1 (ae_of_all _ fun x => ?_)).trans_eq (H.2.trans (congrArg _ (scong fun _ => inv_mul_eq_div _ _)))
      --> x : Space
      --> ⊢ (fun q => (Λ q)⁻¹ * … q ^ 2) x ≤ (fun x => (∑ j ∈ range (jN c b), jw c b j) * ∑ i ∈ range (jN c b), (jw c b i)⁻¹ * (omg c x * (JF c b i x - ∑ p ∈ range (an c), ((∫ (y : Space), ↑(phi c p) y * JF c b i y) + hDD c b i p) * ↑(phi c p) x) ^ 2)) x
      beta_reduce; rw [sing_ok hc C en eφ, C.tl_eq, map_sum, RS.sum_apply]
      --> ⊢ (Λ x)⁻¹ * (∑ i ∈ range (jN c b), ↑(C.tlL (RS.of (JF c b i))) x) ^ 2 ≤ …
      have := wcs (range (jN c b)) (fun j => C.tlL (RS.of (JF c b j)) x - ∑ p ∈ range (an c), hDD c b j p * phi c p x) 1 (jw c b) fun _ _ => add_pos_of_nonneg_of_pos (Real.sqrt_nonneg _) (by norm_num)
      --> this : (∑ i ∈ range (jN c b), (↑(C.tlL (RS.of (JF c b i))) x - ∑ p ∈ range (an c), hDD c b i p * ↑(phi c p) x) * 1 i) ^ 2 ≤ (∑ i ∈ range (jN c b), (↑(C.tlL (RS.of (JF c b i))) x - ∑ p ∈ range (an c), hDD c b i p * ↑(phi c p) x) ^ 2 / jw c b i) * ∑ i ∈ range (jN c b), jw c b i * 1 i ^ 2
      simp only [Pi.one_apply, one_pow, mul_one] at this
      --> this : (∑ x_1 ∈ range (jN c b), (↑(C.tlL (RS.of (JF c b x_1))) x - ∑ p ∈ range (an c), hDD c b x_1 p * ↑(phi c p) x)) ^ 2 ≤ … * ∑ x ∈ range (jN c b), jw c b x
      have z : ∑ j ∈ range (jN c b), ∑ p ∈ range (an c), hDD c b j p * phi c p x = 0 := sum_comm.trans (sum_eq_zero fun p h => by rw [← sum_mul, fHD c hc b (by simpa only [en, mem_range] using hb) p (mem_range.1 h), zero_mul])
      rw [sum_sub_distrib, z, sub_zero] at this
      --> this : (∑ x_1 ∈ range (jN c b), ↑(C.tlL (RS.of (JF c b x_1))) x) ^ 2 ≤ …
      refine (mul_le_mul (l2 x) this (sq_nonneg _) (omg_pos hc x).le).trans_eq ?_
      --> ⊢ omg c x * ((∑ i ∈ range (jN c b), (↑(C.tlL (RS.of (JF c b i))) x - ∑ p ∈ range (an c), hDD c b i p * ↑(phi c p) x) ^ 2 / jw c b i) * ∑ x ∈ range (jN c b), jw c b x) = …
      rw [← mul_assoc, mul_comm]; refine congrArg _ ?_; rw [mul_sum]; refine rcong fun j h => ?_
      --> j : ℕ;  h : j < jN c b
      --> ⊢ omg c x * ((↑(C.tlL (RS.of (JF c b j))) x - ∑ p ∈ range (an c), hDD c b j p * ↑(phi c p) x) ^ 2 / jw c b j) = (jw c b j)⁻¹ * (omg c x * (JF c b j x - ∑ p ∈ range (an c), ((∫ (y : Space), ↑(phi c p) y * JF c b j y) + hDD c b j p) * ↑(phi c p) x) ^ 2)
      simp only [← C.tl_eq, Ctx.tl, en, eφ, RS.sub_apply, RS.sum_apply, RS.smul_apply, RS.inner_def, RS.of_apply (J j h).1, add_mul, sum_add_distrib]; /-> ⊢ omg c x * ((JF c b j x - ∑ i ∈ range (an c), (∫ (x : Space), ↑(phi c i) x * JF c b j x) * ↑(phi c i) x - …) ^ 2 / jw c b j) = (jw c b j)⁻¹ * (omg c x * (JF c b j x - (∑ x_1 ∈ range (an c), (∫ (y : Space), ↑(phi c x_1) y * JF c b j y) * ↑(phi c x_1) x + ∑ x_1 ∈ range (an c), hDD c b j x_1 * ↑(phi c x_1) x)) ^ 2) -/ ring)
  --> T : ((s2 C.n fun a b => inner ℝ (C.φ a) (pbf c b) * C.g a b) - C.Res Λ - (1 + eps c) * s2 (am c * 2) fun I J => tb c I J ^ 2) - (1 + eps c) / 4 * ∑ K ∈ range (am c * 2), kap (am c * 2) (tb c) (fun l => Real.exp (heta c l)) K * (2 - C.g (K / 2) (K / 2)) - (1 + 1 / eps c) / 2 * ∑ i ∈ range C.n, tsb c i ≤ ∑ b ∈ range C.n, C.gm (pbf c b) (C.φ b) + ∑ σ, ∫ (x : Space), inner ℝ (C.pq σ x) (C.tau (am c) (ggf c) σ x)
  have P := C.Plem (R := kf c 0) (K := kf c 2) (m := am c) (Wrs_bd hc) (fun a _ b _ i _ j _ => eφ ▸ (I2_ok hc (by omega) (by omega) (by omega) (by omega) (by omega)).1)
    (fun p u v => by
      --> p : S2;  u v : FS  ⊢ 2 * kf c 0 p * inner ℝ u v ≤ Wrs c p * ‖u‖ ^ 2 + kf c 2 p * ‖v‖ ^ 2
      rw [(kf_eq c p).1, (kf_eq c p).2.2.2, Wrs]; simp only [mul_sum, sum_mul, ← sum_add_distrib]; refine sum_le_sum fun k h => ?_
      --> k : ℕ;  h : k ∈ range (nK c)
      --> ⊢ 2 * (ck c k * thf c k p * Wk c k p) * inner ℝ u v ≤ ck c k * Wk c k p * (env2 c p)⁻¹ * ‖u‖ ^ 2 + ck c k * thf c k p * Wk c k p * (thf c k p * env2 c p) * ‖v‖ ^ 2
      obtain ⟨-, -, a, -, -, -, b⟩ := k_ok hc h; have e := one_pos.trans_le (env2_one hc p)
      --> a : 0 ≤ ck c k;  b : ∀ (p : S2), 0 ≤ Wk c k p;  e : 0 < env2 c p
      refine le_of_sub_nonneg ((mul_nonneg (div_nonneg (mul_nonneg a (b p)) e.le) (sq_nonneg ‖u - (thf c k p * env2 c p) • v‖)).trans_eq ?_)
      --> ⊢ ck c k * Wk c k p / env2 c p * ‖u - (thf c k p * env2 c p) • v‖ ^ 2 = … - 2 * (ck c k * thf c k p * Wk c k p) * inner ℝ u v
      rw [norm_sub_sq_real, real_inner_smul_right, norm_smul, mul_pow, Real.norm_eq_abs, sq_abs]; field_simp; /-> ⊢ ck c k * Wk c k p * (‖u‖ ^ 2 - env2 c p * 2 * thf c k p * inner ℝ u v + env2 c p ^ 2 * thf c k p ^ 2 * ‖v‖ ^ 2) = ck c k * Wk c k p * (‖u‖ ^ 2 + env2 c p ^ 2 * thf c k p ^ 2 * ‖v‖ ^ 2 - env2 c p * 2 * thf c k p * inner ℝ u v) -/ ring)
    (fun p => by
      --> p : S2  ⊢ kf c 0 (Prod.swap p) = kf c 0 p
      have : dt c p.2 p.1 = dt c p.1 p.2 := by simp only [dt]; ring
      simp only [(kf_eq c _).1, thf, Wk, Prod.fst_swap, Prod.snd_swap, this, norm_sub_rev p.2]; sr) (msk c) (msk_comm c) (ggf c) (eφ ▸ ggf_ap hc)
  --> P : (s2 (am c) fun i j => s2 C.n fun a b => inner ℝ (tp (C.φ a) (C.φ b)) (ggf c i j) * C.D a b i j) + ∑ σ, ∫ (x : Space), inner ℝ (C.pq σ x) (C.tau (am c) (ggf c) σ x) ≤ pr C.Ψ (Wrs c) / 2 + (s4 (am c) fun a b i j => (msk c a b * msk c i j * ∫ (p : S2), kf c 2 p * (↑(tp (C.φ a) (C.φ b)) p * ↑(tp (C.φ i) (C.φ j)) p)) * C.D a b i j) / 2
  have G := glem_ok hc C en eφ; have S := sos_ok hc C en
  --> G : ∑ b ∈ range (an c), C.gm (pbf c b) (phi c b) - (s4 (an c) fun p q r s => XXt c p q r s * C.G1 p q r s) / 2 ≤ pr C.Ψ (Wsp c) / 2 - rho C.Ψ (ucl c) + ∑ k ∈ range (nK c), ∑ r ∈ range 20, WR c k r * (tt c k r ^ 2 / 2)
  --> S : (s2 (an c) fun a b => Del c a b * C.g a b) - ESos c ≤ (s4 (an c) fun p q r s => Scc c p q r s * C.D p q r s) - (s4 (an c) fun p q r s => XXt c p q r s * C.G1 p q r s) / 2 + s2 (an c) fun a b => Sc1 c a b * C.g a b
  rw [en, eφ] at T P
  --> T : ((s2 (an c) fun a b => inner ℝ (phi c a) (pbf c b) * C.g a b) - C.Res Λ - …) - … - (1 + 1 / eps c) / 2 * ∑ i ∈ range (an c), tsb c i ≤ ∑ b ∈ range (an c), C.gm (pbf c b) (phi c b) + …
  --> P : (s2 (am c) fun i j => s2 (an c) fun a b => inner ℝ (tp (phi c a) (phi c b)) (ggf c i j) * C.D a b i j) + … ≤ pr C.Ψ (Wrs c) / 2 + (s4 (am c) fun a b i j => (msk c a b * msk c i j * ∫ (p : S2), kf c 2 p * (↑(tp (phi c a) (phi c b)) p * ↑(tp (phi c i) (phi c j)) p)) * C.D a b i j) / 2
  have e1 : s4 (an c) (fun p q r s => Scc c p q r s * C.D p q r s) = s2 (am c) (fun i j => s2 (an c) fun a b => inner ℝ (tp (phi c a) (phi c b)) (ggf c i j) * C.D a b i j) -
      (s4 (am c) fun a b i j => msk c a b * msk c i j * (∫ p, kf c 2 p * (tp (phi c a) (phi c b) p * tp (phi c i) (phi c j) p)) * C.D a b i j) / 2 := by
    have sw : ∀ n f, s4 n f = s4 n fun p q r s => f r s p q := fun n f => by rw [s4_23, s4_12, s4_34, s4_23]
    rw [sw (an c), sw (am c)]; simp only [s4, s2, Scc, ite_mul, zero_mul, sum_ite_irrel, sum_const_zero, s2_lt le, sum_div, ← sum_sub_distrib]
    refine rcong fun i a => rcong fun j b => ?_
    --> i : ℕ;  a : i < am c;  j : ℕ;  b : j < am c  ⊢ (long)
    rw [← s2_lt le]; simp only [← sum_sub_distrib]; refine rcong fun p u => rcong fun q v => ?_
    --> p : ℕ;  u : p < an c;  q : ℕ;  v : q < an c
    --> ⊢ msk c i j * (I2 c 0 i j p q - if p < am c ∧ q < am c then msk c p q * I2 c 2 i j p q / 2 else 0) * C.D p q i j = inner ℝ (tp (phi c p) (phi c q)) (ggf c i j) * C.D p q i j - if p < am c ∧ q < am c then (msk c p q * msk c i j * ∫ (p_1 : S2), kf c 2 p_1 * (↑(tp (phi c p) (phi c q)) p_1 * ↑(tp (phi c i) (phi c j)) p_1)) * C.D p q i j / 2 else 0
    rw [(tl2_ok hc C en eφ (by omega) (by omega)).1 p u q v, (I2_ok hc (by omega) u v (by omega) (by omega)).2]; /-> ⊢ … = msk c i j * I2 c 0 i j p q * C.D p q i j - if p < am c ∧ q < am c then msk c p q * msk c i j * I2 c 2 i j p q * C.D p q i j / 2 else 0 -/ split_ifs <;> ring
  have e2 : s2 (an c) (fun a b => Sc1 c a b * C.g a b) = s2 (an c) (fun a b => inner ℝ (phi c a) (pbf c b) * C.g a b) + (1 + eps c) / 4 * ∑ k ∈ range (am c * 2), Kap c k * C.g (k / 2) (k / 2) := by
    simp only [Sc1, add_mul, ← s2_add, sum_mul, s2_sum, mul_sum]; refine congrArg₂ _ (s2_congr fun a u b _ => congrArg (· * _) ?_) (rcong fun k h => by simp [s2, ite_and, show k / 2 < an c by omega, mul_assoc])
    --> a : ℕ;  u : a < an c;  b : ℕ;  x✝ : b < an c  ⊢ PB c a b = inner ℝ (phi c a) (pbf c b)
    simp only [PB, zsk, pbf, inner_sum, real_inner_smul_right, mul_sum]; refine sum_congr rfl fun k h => scong fun r => rcong fun d l => ?_
    --> k : ℕ;  h : k ∈ range (nK c);  r d : ℕ;  l : d < alim c b
    --> ⊢ XA c k r d b * (WR c k r * O1 c k r a d) = WR c k r * (XA c k r d b * inner ℝ (phi c a) (RS.mul (fmd c k r) (phi c d)))
    obtain ⟨p, q, -, -, B, -⟩ := k_ok hc h; have e : xe k = aS k := if_pos p
    --> p : k < 11;  q : 0 < aS k;  B : ∀ (r : ℕ), Bd (fmd c k r)
    rw [mul_left_comm, ← (O1_ok hc u (q := d) (by unfold alim at l; split_ifs at l <;> omega) k r (by linarith)).2, RS.inner_def]
    --> ⊢ WR c k r * (XA c k r d b * ∫ (x : Space), (fun x => mdn c r x * gq c (xe k) x * (↑(phi c a) x * ↑(phi c d) x)) x) = WR c k r * (XA c k r d b * ∫ (x : Space), ↑(phi c a) x * ↑(RS.mul (fmd c k r) (phi c d)) x)
    simp only [RS.mul_apply (B r), e, fmd, mul_left_comm (phi c a _)]
  rw [show kap (am c * 2) (tb c) (fun l => Real.exp (heta c l)) = Kap c from rfl] at T
  --> T : … - (1 + eps c) / 4 * ∑ K ∈ range (am c * 2), Kap c K * (2 - C.g (K / 2) (K / 2)) - … ≤ …
  simp only [mul_sub, sum_sub_distrib, ← sum_mul, s2.eq_1 (am c * 2)] at T
  --> T : … - (1 + eps c) * ∑ p ∈ range (am c * 2), ∑ q ∈ range (am c * 2), tb c p q ^ 2 - ((1 + eps c) / 4 * ((∑ i ∈ range (am c * 2), Kap c i) * 2) - (1 + eps c) / 4 * ∑ x ∈ range (am c * 2), Kap c x * C.g (x / 2) (x / 2)) - … ≤ …
  rw [Wcl_eq, pr_add _ (Wsp_bd hc) (Wrs_bd hc), EAt]; /-> ⊢ … - (∑ k ∈ range (nK c), ∑ r ∈ range 20, WR c k r * (tt c k r ^ 2 / 2) + (1 + eps c) * ∑ i ∈ range (am c * 2), ∑ j ∈ range (am c * 2), tb c i j ^ 2 + (1 + eps c) / 2 * ∑ k ∈ range (am c * 2), Kap c k + (1 + 1 / eps c) / 2 * ∑ b ∈ range (an c), tsb c b + ESos c) + rho C.Ψ (ucl c) ≤ (pr C.Ψ (Wsp c) + pr C.Ψ (Wrs c)) / 2 -/ linarith
end
end PartA2
section PartCar
open Finset
noncomputable section
def dlm (m p q : ℕ) : ℝ := if p = q ∧ p < m then 1 else 0
lemma dlm_comm (m p q) : dlm m p q = dlm m q p := if_congr (by omega) rfl rfl
lemma dlm_lt {m p} (h : p < m) (q) : dlm m p q = dl p q := if_congr (by omega) rfl rfl
structure CAR (ι : Type) [Fintype ι] (m : ℕ) where
  b : ℕ → (ι → ℝ) →ₗ[ℝ] ι → ℝ
  c : ℕ → (ι → ℝ) →ₗ[ℝ] ι → ℝ
  adj : ∀ p u v, c p u ⬝ᵥ v = u ⬝ᵥ b p v
  bb : ∀ p q v, b p (b q v) = -b q (b p v)
  bc : ∀ p q v, b p (c q v) = dlm m p q • v - c q (b p v)
open Matrix in
lemma car_mat (m) : ∃ (ι : Type) (_ : Fintype ι) (_ : DecidableEq ι) (b : ℕ → Matrix ι ι ℝ) (Ω : ι → ℝ), Ω ⬝ᵥ Ω = 1 ∧ (∀ p, b p *ᵥ Ω = 0) ∧ (∀ p q, b p * b q = -(b q * b p)) ∧ ∀ p q, b p * (b q)ᵀ = dlm m p q • 1 - (b q)ᵀ * b p := by
  induction m with
  --> ⊢ ∃ ι x x_1 b Ω, Ω ⬝ᵥ Ω = 1 ∧ (∀ (p : ℕ), b p *ᵥ Ω = 0) ∧ … ∧ ∀ (p q : ℕ), b p * (b q)ᵀ = dlm 0 p q • 1 - (b q)ᵀ * b p
  | zero => exact ⟨Unit, inferInstance, inferInstance, 0, 1, by simp [dlm]⟩
  | succ m ih =>
    --> ih : ∃ ι x x_1 b Ω, Ω ⬝ᵥ Ω = 1 ∧ (∀ (p : ℕ), b p *ᵥ Ω = 0) ∧ (∀ (p q : ℕ), b p * b q = -(b q * b p)) ∧ ∀ (p q : ℕ), b p * (b q)ᵀ = dlm m p q • 1 - (b q)ᵀ * b p
    --> ⊢ ∃ ι x x_1 b Ω, Ω ⬝ᵥ Ω = 1 ∧ (∀ (p : ℕ), b p *ᵥ Ω = 0) ∧ … ∧ ∀ (p q : ℕ), b p * (b q)ᵀ = dlm (m + 1) p q • 1 - (b q)ᵀ * b p
    obtain ⟨ι, _, _, b, Ω, n, z, bb, bc⟩ := ih
    --> ι : Type;  w✝¹ : Fintype ι;  w✝ : DecidableEq ι;  b : ℕ → Matrix ι ι ℝ;  Ω : ι → ℝ;  n : Ω ⬝ᵥ Ω = 1
    --> z : ∀ (p : ℕ), b p *ᵥ Ω = 0;  bb : ∀ (p q : ℕ), b p * b q = -(b q * b p)
    --> bc : ∀ (p q : ℕ), b p * (b q)ᵀ = dlm m p q • 1 - (b q)ᵀ * b p
    refine ⟨ι ⊕ ι, inferInstance, inferInstance, fun p => fromBlocks (b p) (dl p m • 1) 0 (-b p), Sum.elim Ω 0, by simp [n], fun p => by simp [fromBlocks_mulVec, z], fun p q => ?_, fun p q => ?_⟩
    --> p q : ℕ
    --> ⊢ (fun p => fromBlocks (b p) (dl p m • 1) 0 (-b p)) p * (fun p => fromBlocks (b p) (dl p m • 1) 0 (-b p)) q = -((fun p => fromBlocks (b p) (dl p m • 1) 0 (-b p)) q * (fun p => fromBlocks (b p) (dl p m • 1) 0 (-b p)) p)
    · simp [fromBlocks_multiply, fromBlocks_neg, bb p q]
    --> p q : ℕ
    --> ⊢ (fun p => fromBlocks (b p) (dl p m • 1) 0 (-b p)) p * ((fun p => fromBlocks (b p) (dl p m • 1) 0 (-b p)) q)ᵀ = dlm (m + 1) p q • 1 - ((fun p => fromBlocks (b p) (dl p m • 1) 0 (-b p)) q)ᵀ * (fun p => fromBlocks (b p) (dl p m • 1) 0 (-b p)) p
    · have : dlm (m + 1) p q = dlm m p q + dl p m * dl q m := by unfold dlm dl; /-> ⊢ (if p = q ∧ p < m + 1 then 1 else 0) = (if p = q ∧ p < m then 1 else 0) + (if p = m then 1 else 0) * if q = m then 1 else 0 -/ split_ifs <;> first | omega | simp
      rw [eq_sub_iff_add_eq, ← fromBlocks_one]; simp only [fromBlocks_transpose, fromBlocks_multiply, fromBlocks_add, fromBlocks_smul, fromBlocks_inj, this]
      refine ⟨?_, ?_, ?_, ?_⟩ <;> simp [bc] <;> module
open Matrix in
lemma car_ex (m) : ∃ (ι : Type) (_ : Fintype ι) (C : CAR ι m) (Ω : ι → ℝ), Ω ⬝ᵥ Ω = 1 ∧ ∀ p, C.b p Ω = 0 := by
  obtain ⟨ι, f, _, b, Ω, n, z, bb, bc⟩ := car_mat m
  --> ι : Type;  f : Fintype ι;  w✝ : DecidableEq ι;  b : ℕ → Matrix ι ι ℝ;  Ω : ι → ℝ;  n : Ω ⬝ᵥ Ω = 1
  --> z : ∀ (p : ℕ), b p *ᵥ Ω = 0;  bb : ∀ (p q : ℕ), b p * b q = -(b q * b p)
  --> bc : ∀ (p q : ℕ), b p * (b q)ᵀ = dlm m p q • 1 - (b q)ᵀ * b p
  refine ⟨ι, f, ⟨fun p => (b p).mulVecLin, fun p => (b p)ᵀ.mulVecLin, fun p u v => ?_, fun p q v => ?_, fun p q v => ?_⟩, Ω, n, z⟩ <;> simp only [mulVecLin_apply, mulVec_mulVec]
  --> p : ℕ;  u v : ι → ℝ  ⊢ (b p)ᵀ *ᵥ u ⬝ᵥ v = u ⬝ᵥ b p *ᵥ v
  · rw [dotProduct_mulVec, mulVec_transpose]
  --> p q : ℕ;  v : ι → ℝ  ⊢ (b p * b q) *ᵥ v = -((b q * b p) *ᵥ v)
  · rw [bb, neg_mulVec]
  --> p q : ℕ;  v : ι → ℝ  ⊢ (b p * (b q)ᵀ) *ᵥ v = dlm m p q • v - ((b q)ᵀ * b p) *ᵥ v
  · rw [bc, sub_mulVec, smul_mulVec, one_mulVec]
namespace CAR
variable {ι : Type} [Fintype ι] {m : ℕ} (C : CAR ι m)
lemma adj' (p u v) : C.b p u ⬝ᵥ v = u ⬝ᵥ C.c p v := by rw [dotProduct_comm, ← C.adj, dotProduct_comm]
lemma cc (p q v) : C.c p (C.c q v) = -C.c q (C.c p v) := dotProduct_eq _ _ fun u => by simp only [neg_dotProduct, C.adj, C.bb q p, dotProduct_neg]
def flip (o : ℕ → ℕ) : CAR ι m where
  b p := if o p = 0 then C.b p else C.c p
  c p := if o p = 0 then C.c p else C.b p
  adj p u v := by split_ifs; exact C.adj ..; /-> h✝ : ¬o p = 0  ⊢ (C.b p) u ⬝ᵥ v = u ⬝ᵥ (C.c p) v -/ exact C.adj' ..
  bb p q v := by
    --> ⊢ (if o p = 0 then C.b p else C.c p) ((if o q = 0 then C.b q else C.c q) v) = -(if o q = 0 then C.b q else C.c q) ((if o p = 0 then C.b p else C.c p) v)
    split_ifs with a b b; /-> a : o p = 0;  b : o q = 0  ⊢ (C.b p) ((C.b q) v) = -(C.b q) ((C.b p) v) -/ exact C.bb ..
    --> a : o p = 0;  b : ¬o q = 0  ⊢ (C.b p) ((C.c q) v) = -(C.c q) ((C.b p) v)
    · rw [C.bc, dlm, if_neg (by rintro ⟨rfl, _⟩; contradiction)]; /-> ⊢ 0 • v - (C.c q) ((C.b p) v) = -(C.c q) ((C.b p) v) -/ simp
    --> a : ¬o p = 0;  b : o q = 0  ⊢ (C.c p) ((C.b q) v) = -(C.b q) ((C.c p) v)
    · rw [C.bc, dlm, if_neg (by rintro ⟨rfl, _⟩; contradiction)]; /-> ⊢ (C.c p) ((C.b q) v) = -(0 • v - (C.c p) ((C.b q) v)) -/ simp
    --> a : ¬o p = 0;  b : ¬o q = 0  ⊢ (C.c p) ((C.c q) v) = -(C.c q) ((C.c p) v)
    exact C.cc ..
  bc p q v := by
    --> ⊢ (if o p = 0 then C.b p else C.c p) ((if o q = 0 then C.c q else C.b q) v) = dlm m p q • v - (if o q = 0 then C.c q else C.b q) ((if o p = 0 then C.b p else C.c p) v)
    split_ifs with a b b; /-> a : o p = 0;  b : o q = 0  ⊢ (C.b p) ((C.c q) v) = dlm m p q • v - (C.c q) ((C.b p) v) -/ exact C.bc ..
    --> a : o p = 0;  b : ¬o q = 0  ⊢ (C.b p) ((C.b q) v) = dlm m p q • v - (C.b q) ((C.b p) v)
    · rw [C.bb, dlm, if_neg (by rintro ⟨rfl, _⟩; contradiction)]; /-> ⊢ -(C.b q) ((C.b p) v) = 0 • v - (C.b q) ((C.b p) v) -/ simp
    --> a : ¬o p = 0;  b : o q = 0  ⊢ (C.c p) ((C.c q) v) = dlm m p q • v - (C.c q) ((C.c p) v)
    · rw [C.cc, dlm, if_neg (by rintro ⟨rfl, _⟩; contradiction)]; /-> ⊢ -(C.c q) ((C.c p) v) = 0 • v - (C.c q) ((C.c p) v) -/ simp
    --> a : ¬o p = 0;  b : ¬o q = 0  ⊢ (C.c p) ((C.b q) v) = dlm m p q • v - (C.b q) ((C.c p) v)
    rw [C.bc, dlm_comm]; /-> ⊢ (C.c p) ((C.b q) v) = dlm m q p • v - (dlm m q p • v - (C.c p) ((C.b q) v)) -/ simp
def Eig (w : ℕ → ℝ) (l : ℝ) (v : ι → ℝ) : Prop := ∑ p ∈ range m, w p • C.c p (C.b p v) = l • v
def up (n : ℝ) (u : ℕ → ι → ℝ) : ι → ℝ := n⁻¹ • ∑ p ∈ range m, C.c p (u p)
variable {C} {w : ℕ → ℝ} {l k : ℝ} {u v : ι → ℝ} {p : ℕ}
lemma Eig.b (h : C.Eig w l v) (a : p < m) (e : l - w p = k := by norm_num) : C.Eig w k (C.b p v) := by
  rw [Eig, ← e, sub_smul, ← map_smul, ← h, map_sum]; simp only [map_smul, C.bc, dlm_lt a]
  --> ⊢ ∑ p_1 ∈ range m, w p_1 • (C.c p_1) ((C.b p_1) ((C.b p) v)) = ∑ x ∈ range m, w x • (dl p x • (C.b x) v - (C.c x) ((C.b p) ((C.b x) v))) - w p • (C.b p) v
  rw [scong fun q => by rw [C.bb q p]]; /-> ⊢ ∑ i ∈ range m, w i • (C.c i) (-(C.b p) ((C.b i) v)) = … -/ simp [dl, smul_sub, a]
lemma Eig.c (h : C.Eig w l v) (a : p < m) (e : l + w p = k := by norm_num) : C.Eig w k (C.c p v) := by
  rw [Eig, ← e, add_smul, ← map_smul, ← h, map_sum]; simp only [map_smul, map_sub, C.bc, dlm_comm m _ p, dlm_lt a]
  --> ⊢ ∑ x ∈ range m, w x • (dl p x • (C.c x) v - (C.c x) ((C.c p) ((C.b x) v))) = ∑ x ∈ range m, w x • (C.c p) ((C.c x) ((C.b x) v)) + w p • (C.c p) v
  rw [scong fun q => by rw [C.cc q p]]; /-> ⊢ ∑ i ∈ range m, w i • (dl p i • (C.c i) v - -(C.c p) ((C.c i) ((C.b i) v))) = … -/ simp [dl, sum_add_distrib, a, add_comm]
lemma Eig.smul (h : C.Eig w l v) (a : ℝ) : C.Eig w l (a • v) := by rw [Eig, smul_comm, ← h, smul_sum]; /-> ⊢ ∑ p ∈ range m, w p • (C.c p) ((C.b p) (a • v)) = ∑ x ∈ range m, a • w x • (C.c x) ((C.b x) v) -/ simp only [map_smul, smul_comm a]
lemma Eig.add (h : C.Eig w l v) (g : C.Eig w l u) : C.Eig w l (v + u) := by rw [Eig, smul_add, ← h, ← g]; /-> ⊢ ∑ p ∈ range m, w p • (C.c p) ((C.b p) (v + u)) = ∑ p ∈ range m, w p • (C.c p) ((C.b p) v) + ∑ p ∈ range m, w p • (C.c p) ((C.b p) u) -/ simp [sum_add_distrib]
lemma Eig.zero : C.Eig w l 0 := by simp [Eig]
lemma Eig.up {A : CAR ι m} {u : ℕ → ι → ℝ} {n} (h : ∀ p < m, A.Eig w l (C.c p (u p))) : A.Eig w l (C.up n u) :=
  (sum_induction _ (A.Eig w l) (fun _ _ => Eig.add) Eig.zero fun p k => h p (mem_range.1 k)).smul _
lemma Eig.ip (h : C.Eig w l v) (u) : ∑ p ∈ range m, w p * (C.b p u ⬝ᵥ C.b p v) = l * (u ⬝ᵥ v) := by
  simpa only [dotProduct_sum, dotProduct_smul, smul_eq_mul, C.adj'] using congrArg (u ⬝ᵥ ·) h
lemma Eig.orth (h : C.Eig w l u) (g : C.Eig w k v) (e : l ≠ k := by norm_num) : u ⬝ᵥ v = 0 := by
  have a := h.ip v; rw [scong fun _ => by rw [dotProduct_comm], g.ip u, dotProduct_comm v] at a; /-> a : k * u ⬝ᵥ v = l * u ⬝ᵥ v -/ exact (mul_eq_mul_right_iff.1 a).resolve_left e.symm
lemma b_up {u : ℕ → ι → ℝ} (a : p < m) (h : C.Eig 1 l (u p)) (s : ∀ q < m, C.b p (u q) = -C.b q (u p)) (e : k = 1 + l ∧ k ≠ 0 := by norm_num) : C.b p (C.up k u) = u p := by
  rw [up, map_smul, inv_smul_eq_iff₀ e.2, map_sum, rcong fun q k => by rw [C.bc, s q k, dlm_lt a], e.1, add_smul, ← h]; /-> ⊢ ∑ i ∈ range m, (dl p i • u i - (C.c i) (-(C.b i) (u p))) = 1 • u p + ∑ p_1 ∈ range m, 1 p_1 • (C.c p_1) ((C.b p_1) (u p)) -/ simp [dl, sum_add_distrib, a]
end CAR
abbrev Bfm (ι : Type) := (ι → ℝ) → (ι → ℝ) → ℂ
def ipc {ι : Type} [Fintype ι] (u v : ι → ℝ) : ℂ := (u ⬝ᵥ v : ℝ)
namespace CAR
variable {ι : Type} [Fintype ι] {M : ℕ} (A : CAR ι (M * 2))
def Num (n : ℕ → ℝ) (v : ι → ℝ) : Prop := ∀ s < 2, A.Eig (fun p => dl (p % 2) s) (n s) v
def DD (Ψ : ι → ℝ) (p r q s : ℕ) : ℝ := ∑ a ∈ range 2, ∑ b ∈ range 2, A.b (q * 2 + b) (A.b (p * 2 + a) Ψ) ⬝ᵥ A.b (s * 2 + b) (A.b (r * 2 + a) Ψ)
lemma DD_sw (Ψ p r q s) : A.DD Ψ p r q s = A.DD Ψ q s p r := sum_comm.trans (scong fun b => scong fun a => by rw [A.bb, A.bb (s * 2 + b), neg_dotProduct_neg])
lemma DD_tr (Ψ p r q s) : A.DD Ψ p r q s = A.DD Ψ r p s q := scong fun _ => scong fun _ => dotProduct_comm _ _
end CAR
end
end PartCar
section PartCi
open MeasureTheory ComplexConjugate Finset Equiv
noncomputable section
def tsl {N M} (C : (Fin N → Fin M) → ℝ) (f : Fin N → ℕ → SW) (x : Cf N) : ℂ := ∑ p, C p * ∏ j, f j (p j) (x j)
lemma tsl_int {N M} (C : (Fin N → Fin M) → ℝ) (f g) : (Integrable fun x => conj (tsl C f x) * tsl C g x) ∧ ∫ x, conj (tsl C f x) * tsl C g x = ∑ p, ∑ q, C p * C q * ∏ j, inner ℂ (f j (p j)) (g j (q j)) := by
  have i := fun p q : Fin N → Fin M => (Integrable.fintype_prod fun j => SW.int (f j (p j)) (g j (q j))).const_mul ((C p : ℂ) * C q)
  --> i : ∀ (p q : Fin N → Fin M), Integrable (fun x => ↑(C p) * ↑(C q) * ∏ i, (starRingEnd ℂ) (↑(f i ↑(p i)) (x i)) * ↑(g i ↑(q i)) (x i)) (Measure.pi fun j => volume)
  simp only [← volume_pi] at i
  --> i : ∀ (p q : Fin N → Fin M), Integrable … volume
  simp only [tsl, map_sum, sum_mul_sum, map_mul, map_prod, Complex.conj_ofReal, mul_mul_mul_comm _ (Finset.prod _ _), ← prod_mul_distrib]
  --> ⊢ Integrable (fun x => ∑ x_1, ∑ x_2, ↑(C x_1) * ↑(C x_2) * ∏ x_3, (starRingEnd ℂ) (↑(f x_3 ↑(x_1 x_3)) (x x_3)) * ↑(g x_3 ↑(x_2 x_3)) (x x_3)) volume ∧ ∫ (x : Cf N), ∑ x_1, ∑ x_2, ↑(C x_1) * ↑(C x_2) * ∏ x_3, (starRingEnd ℂ) (↑(f x_3 ↑(x_1 x_3)) (x x_3)) * ↑(g x_3 ↑(x_2 x_3)) (x x_3) = …
  have j := fun p (_ : p ∈ univ) => integrable_finset_sum univ fun q _ => i p q
  --> j : ∀ p ∈ univ, Integrable (fun a => ∑ i, ↑(C p) * ↑(C i) * ∏ i_1, (starRingEnd ℂ) (↑(f i_1 ↑(p i_1)) (a i_1)) * ↑(g i_1 ↑(i i_1)) (a i_1)) volume
  refine ⟨integrable_finset_sum _ j, ?_⟩
  --> ⊢ ∫ (x : Cf N), ∑ x_1, ∑ x_2, ↑(C x_1) * ↑(C x_2) * ∏ x_3, (starRingEnd ℂ) (↑(f x_3 ↑(x_1 x_3)) (x x_3)) * ↑(g x_3 ↑(x_2 x_3)) (x x_3) = ∑ p, ∑ q, ↑(C p) * ↑(C q) * ∏ j, inner ℂ (f j ↑(p j)) (g j ↑(q j))
  rw [integral_finset_sum _ j]
  --> ⊢ ∑ i, ∫ (a : Fin N → Space), ∑ i_1, ↑(C i) * ↑(C i_1) * ∏ i_2, (starRingEnd ℂ) (↑(f i_2 ↑(i i_2)) (a i_2)) * ↑(g i_2 ↑(i_1 i_2)) (a i_2) ∂volume = …
  simp only [integral_finset_sum _ fun q _ => i _ q, integral_const_mul, SW.inner_def, ← integral_fintype_prod_volume_eq_prod]
lemma tsl_sm {N M} (C : (Fin N → Fin M) → ℝ) (f) : ContDiff ℝ (⊤ : ℕ∞) (tsl C f) := ContDiff.sum fun _ _ => contDiff_const.mul (contDiff_prod fun j _ => (f _ _).sw.smooth.comp (contDiff_apply ℝ Space j))
lemma tsl_i2 {N M} (C : (Fin N → Fin M) → ℝ) (f) : Integrable fun x => ‖tsl C f x‖ ^ 2 := by simpa [sq] using (tsl_int C f f).1.norm
lemma tsl_pn {N M} (C : (Fin N → Fin M) → ℝ) (φ : ℕ → SW) (i k x) : PN (tsl C fun _ => φ) i k x = tsl C (fun j => if j = i then fun l => Pm k (φ l) else φ) x := by
  have d : HD (dir i k) (tsl C fun _ => φ) _ := HD.sum univ fun π : Fin N → Fin M => HD.cmul (C π : ℂ)
    (show HD (dir i k) (fun x => ∏ j, φ (π j) (x j)) (fun x => Do k (φ (π i)) (x i) * ∏ j ∈ univ.erase i, φ (π j) (x j)) from fun x => by
      --> π : Fin N → Fin M
      --> ⊢ HasDerivAt (fun t => (fun x => ∏ j, ↑(φ ↑(π j)) (x j)) (x + t • dir i k)) ((fun x => ↑((Do k) (φ ↑(π i))) (x i) * ∏ j ∈ univ.erase i, ↑(φ ↑(π j)) (x j)) x) 0
      refine (((φ (π i)).hd k (x i)).mul_const _).congr_of_eventuallyEq (.of_forall fun t => ?_)
      --> t : ℝ  ⊢ … t = (fun y => ↑(φ ↑(π i)) (x i + y • ee k) * …) t
      beta_reduce; rw [← mul_prod_erase _ _ (mem_univ i)]
      --> ⊢ ↑(φ ↑(π i)) ((x + t • dir i k) i) * ∏ x_1 ∈ univ.erase i, ↑(φ ↑(π x_1)) ((x + t • dir i k) x_1) = ↑(φ ↑(π i)) (x i + t • ee k) * …
      exact congrArg₂ _ (by simp [dir]) (prod_congr rfl fun j e => by simp [dir, ne_of_mem_erase e]))
  --> d : HD (dir i k) (tsl C fun x => φ) fun x => ∑ i_1, ↑(C i_1) * (↑((Do k) (φ ↑(i_1 i))) (x i) * ∏ j ∈ univ.erase i, ↑(φ ↑(i_1 j)) (x j))
  rw [PN, (HD.fd ((tsl_sm C _).differentiable (by simp)) _).eq d]
  --> ⊢ ∑ i_1, ↑(C i_1) * (↑((Do k) (φ ↑(i_1 i))) (x i) * ∏ j ∈ univ.erase i, ↑(φ ↑(i_1 j)) (x j)) + Complex.I * ↑(Av (x i) k) * tsl C (fun x => φ) x = …
  simp only [tsl, mul_sum, ← sum_add_distrib, ← mul_prod_erase _ _ (mem_univ i), if_true, Pm_apply]
  --> ⊢ ∑ x_1, (↑(C x_1) * (↑((Do k) (φ ↑(x_1 i))) (x i) * ∏ j ∈ univ.erase i, ↑(φ ↑(x_1 j)) (x j)) + Complex.I * ↑(Av (x i) k) * (↑(C x_1) * (↑(φ ↑(x_1 i)) (x i) * ∏ j ∈ univ.erase i, ↑(φ ↑(x_1 j)) (x j)))) = ∑ x_1, ↑(C x_1) * ((↑((Do k) (φ ↑(x_1 i))) (x i) + Complex.I * ↑(Av (x i) k) * ↑(φ ↑(x_1 i)) (x i)) * ∏ x_2 ∈ univ.erase i, ↑((if x_2 = i then fun l => (Pm k) (φ l) else φ) ↑(x_1 x_2)) (x x_2))
  refine sum_congr rfl fun π _ => ?_
  --> π : Fin N → Fin M;  x✝ : π ∈ univ
  --> ⊢ ↑(C π) * (↑((Do k) (φ ↑(π i))) (x i) * ∏ j ∈ univ.erase i, ↑(φ ↑(π j)) (x j)) + Complex.I * ↑(Av (x i) k) * (↑(C π) * (↑(φ ↑(π i)) (x i) * ∏ j ∈ univ.erase i, ↑(φ ↑(π j)) (x j))) = ↑(C π) * ((↑((Do k) (φ ↑(π i))) (x i) + Complex.I * ↑(Av (x i) k) * ↑(φ ↑(π i)) (x i)) * ∏ x_1 ∈ univ.erase i, ↑((if x_1 = i then fun l => (Pm k) (φ l) else φ) ↑(π x_1)) (x x_1))
  conv_rhs => rw [prod_congr rfl fun j e => by rw [if_neg (ne_of_mem_erase e)]]
  --> ⊢ … = ↑(C π) * (… * ∏ j ∈ univ.erase i, ↑(φ ↑(π j)) (x j))
  ring
lemma cutoff2 {ι : Type} [Fintype ι] {N up : ℕ} {ψ : ι → Cf N → ℂ} (sm : ∀ e, ContDiff ℝ (⊤ : ℕ∞) (ψ e))
    (an : ∀ e, ∀ i j : Fin N, i ≠ j → (i.val < up ↔ j.val < up) → ∀ x, ψ e (x ∘ swap i j) = -ψ e x)
    (i2 : ∀ e, Integrable fun x => ‖ψ e x‖ ^ 2) (ik : ∀ e i k, Integrable fun x => ‖PN (ψ e) i k x‖ ^ 2) {U : Cf N → ℝ} (hU : Bd U) {L t : ℝ}
    (h : ∀ ψ : Cf N → ℂ, St up ψ → L ≤ t * (∑ i, ∫ x, kin ψ i x) + ∫ x, U x * ‖ψ x‖ ^ 2) :
    L * ∑ e, ∫ x, ‖ψ e x‖ ^ 2 ≤ t * (∑ k, (∑ i, ∑ e, ∫ x, ‖PN (ψ e) i k x‖ ^ 2) / 2) + ∫ x, U x * ∑ e, ‖ψ e x‖ ^ 2 := by
  rw [mul_sum]; refine (sum_le_sum (g := fun e => t * (∑ i, ∑ k, (∫ x, ‖PN (ψ e) i k x‖ ^ 2) / 2) + ∫ x, U x * ‖ψ e x‖ ^ 2) fun e _ => ?_).trans_eq ?_
  --> e : ι;  x✝ : e ∈ univ
  --> ⊢ L * ∫ (x : Cf N), ‖ψ e x‖ ^ 2 ≤ t * ∑ i, ∑ k, (∫ (x : Cf N), ‖PN (ψ e) i k x‖ ^ 2) / 2 + ∫ (x : Cf N), U x * ‖ψ e x‖ ^ 2
  · by_cases z : ψ e = 0; /-> z : ψ e = 0 -/ simp [z, PN]
    --> z : ¬ψ e = 0
    obtain ⟨x, z⟩ := Function.ne_iff.1 z
    --> x : Cf N;  z : ψ e x ≠ 0 x
    exact cutoff (sm e) (an e) (integral_pos_of_integrable_nonneg_nonzero (x := x) ((sm e).continuous.norm.pow 2) (i2 e) (fun _ => sq_nonneg _) (by simpa using z)) (ik e) hU h
  --> ⊢ ∑ i, (t * ∑ i_1, ∑ k, (∫ (x : Cf N), ‖PN (ψ i) i_1 k x‖ ^ 2) / 2 + ∫ (x : Cf N), U x * ‖ψ i x‖ ^ 2) = …
  rw [sum_add_distrib, ← mul_sum, ← integral_finset_sum _ fun e _ => hU.imul (i2 e)]; simp only [mul_sum _ _ (U _), sum_div]
  --> ⊢ t * ∑ i, … + ∫ (a : Cf N), ∑ i, U a * ‖ψ i a‖ ^ 2 ∂volume = t * ∑ x, ∑ x_1, ∑ i, (∫ (x_2 : Cf N), ‖PN (ψ i) x_1 x x_2‖ ^ 2) / 2 + ∫ (x : Cf N), ∑ i, U x * ‖ψ i x‖ ^ 2
  rw [sum_comm, sum_congr rfl fun _ _ => sum_comm, sum_comm]
lemma pair_ft {N} {ρ : Cf N → ℝ} (i2 : Integrable ρ) {W : Space → ℝ} {w : Space → ℂ} (iw : Integrable w) (fw : ∀ d, ∫ k, w k * pw k d = W d) :
    ∫ x, (∑ p ∈ univ.offDiag, W (x p.1 - x p.2)) * ρ x = (∫ k, w k * ∑ p ∈ univ.offDiag, ∫ x : Cf N, pw k (x p.1 - x p.2) * ρ x).re := by
  refine (Complex.ofReal_re _).symm.trans (congrArg _ (integral_complex_ofReal.symm.trans ?_))
  --> ⊢ ∫ (x : Cf N), ↑(… * ρ x) = ∫ (k : Space), …
  have i3 : Integrable fun x => (ρ x : ℂ) := i2.ofReal
  have i : ∀ p ∈ (univ : Finset (Fin N)).offDiag, Integrable (fun q : Cf N × Space => pw q.2 (q.1 p.1 - q.1 p.2) * ((ρ q.1 : ℂ) * w q.2)) (volume.prod volume) := fun p _ => pw_int (cprod_int i3 iw) measurable_snd (by fun_prop)
  refine Eq.trans ?_ ((integral_integral_swap (f := fun x k => ∑ p ∈ univ.offDiag, pw k (x p.1 - x p.2) * (ρ x * w k)) (by rw [Function.uncurry_def]; exact integrable_finset_sum _ i)).trans ?_)
  --> ⊢ … = ∫ (x : Cf N), ∫ (y : Space), ∑ p ∈ univ.offDiag, pw y (x p.1 - x p.2) * (↑(ρ x) * w y) ∂volume ∂volume
  · congr 1; ext x
    --> x : Cf N
    --> ⊢ ↑((∑ p ∈ univ.offDiag, W (x p.1 - x p.2)) * ρ x) = ∫ (y : Space), ∑ p ∈ univ.offDiag, pw y (x p.1 - x p.2) * (↑(ρ x) * w y) ∂volume
    rw [integral_finset_sum _ fun p _ => pw_int (iw.const_mul _) measurable_id' measurable_const]
    --> ⊢ … = ∑ i ∈ univ.offDiag, ∫ (a : Space), pw a (x i.1 - x i.2) * (↑(ρ x) * w a)
    simp only [Complex.ofReal_mul, Complex.ofReal_sum, sum_mul, ← fw, ← integral_mul_const]; congr! 3; /-> x✝¹ : Fin N × Fin N;  a✝ : x✝¹ ∈ univ.offDiag;  x✝ : Space  ⊢ w x✝ * pw x✝ (x x✝¹.1 - x x✝¹.2) * ↑(ρ x) = pw x✝ (x x✝¹.1 - x x✝¹.2) * (↑(ρ x) * w x✝) -/ ring
  --> ⊢ ∫ (y : Space), ∫ (x : Cf N), ∑ p ∈ univ.offDiag, pw y (x p.1 - x p.2) * (↑(ρ x) * w y) ∂volume ∂volume = …
  congr 1; ext k
  --> k : Space  ⊢ ∫ (x : Cf N), ∑ p ∈ univ.offDiag, pw k (x p.1 - x p.2) * (↑(ρ x) * w k) ∂volume = …
  rw [integral_finset_sum _ fun p _ => pw_int (b := fun x : Cf N => x (Prod.fst p) - x p.2) (i3.mul_const _) measurable_const (by fun_prop), mul_comm, sum_mul]
  --> ⊢ ∑ i ∈ univ.offDiag, ∫ (a : Cf N), pw k (a i.1 - a i.2) * (↑(ρ a) * w k) = ∑ i ∈ univ.offDiag, (∫ (x : Cf N), pw k (x i.1 - x i.2) * ↑(ρ x)) * w k
  simp only [← mul_assoc, integral_mul_const]
namespace CAR
variable {ι : Type} [Fintype ι] {M : ℕ} (A : CAR ι (M * 2))
def ten : (N : ℕ) → (Fin N → ℕ) → (ι → ℝ) →ₗ[ℝ] ι → ℝ
  | 0, _ => LinearMap.id
  | N + 1, P => ten N (fun j => P j.succ) ∘ₗ A.b (P 0)
lemma ten_succ (N P v) : A.ten (N + 1) P v = A.ten N (fun j => P j.succ) (A.b (P 0) v) := rfl
lemma ten_x {N} (j : Fin N) (P Q : Fin N → ℕ) (h : ∀ k ≠ j, Q k = P k) (v) : A.ten N Q (A.b (P j) v) = -A.ten N P (A.b (Q j) v) := by
  induction N generalizing v with
  --> j : Fin 0;  P Q : Fin 0 → ℕ;  h : ∀ (k : Fin 0), k ≠ j → Q k = P k
  --> ⊢ (A.ten 0 Q) ((A.b (P j)) v) = -(A.ten 0 P) ((A.b (Q j)) v)
  | zero => exact j.elim0
  | succ N ih =>
    --> ih : ∀ (j : Fin N) (P Q : Fin N → ℕ), (∀ (k : Fin N), k ≠ j → Q k = P k) → ∀ (v : ι → ℝ), (A.ten N Q) ((A.b (P j)) v) = -(A.ten N P) ((A.b (Q j)) v)
    --> j : Fin (N + 1);  P Q : Fin (N + 1) → ℕ;  h : ∀ (k : Fin (N + 1)), k ≠ j → Q k = P k
    --> ⊢ (A.ten (N + 1) Q) ((A.b (P j)) v) = -(A.ten (N + 1) P) ((A.b (Q j)) v)
    rw [ten_succ, ten_succ]; cases j using Fin.cases with
    --> h : ∀ (k : Fin (N + 1)), k ≠ 0 → Q k = P k
    --> ⊢ (A.ten N fun j => Q j.succ) ((A.b (Q 0)) ((A.b (P 0)) v)) = -(A.ten N fun j => P j.succ) ((A.b (P 0)) ((A.b (Q 0)) v))
    | zero => rw [A.bb, map_neg, funext fun k => h (Fin.succ k) (Fin.succ_ne_zero k)]
    --> j : Fin N;  h : ∀ (k : Fin (N + 1)), k ≠ j.succ → Q k = P k
    --> ⊢ (A.ten N fun j => Q j.succ) ((A.b (Q 0)) ((A.b (P j.succ)) v)) = -(A.ten N fun j => P j.succ) ((A.b (P 0)) ((A.b (Q j.succ)) v))
    | succ j => rw [A.bb, map_neg, ih j (fun k => P k.succ) (fun k => Q k.succ) fun k e => h _ (by simpa), h 0 (Fin.succ_ne_zero j).symm, A.bb (P 0), map_neg]
lemma ten_sw {N} (i j : Fin N) (n : i ≠ j) (P Q : Fin N → ℕ) (a : Q i = P j) (b : Q j = P i) (h : ∀ k ≠ i, k ≠ j → Q k = P k) (v) : A.ten N Q v = -A.ten N P v := by
  induction N generalizing v with
  --> i j : Fin 0;  P Q : Fin 0 → ℕ;  h : ∀ (k : Fin 0), k ≠ i → k ≠ j → Q k = P k
  --> ⊢ (A.ten 0 Q) v = -(A.ten 0 P) v
  | zero => exact j.elim0
  | succ N ih =>
    --> ih : ∀ (i j : Fin N), i ≠ j → ∀ (P Q : Fin N → ℕ), Q i = P j → Q j = P i → (∀ (k : Fin N), k ≠ i → k ≠ j → Q k = P k) → ∀ (v : ι → ℝ), (A.ten N Q) v = -(A.ten N P) v
    --> i j : Fin (N + 1);  P Q : Fin (N + 1) → ℕ;  h : ∀ (k : Fin (N + 1)), k ≠ i → k ≠ j → Q k = P k
    --> ⊢ (A.ten (N + 1) Q) v = -(A.ten (N + 1) P) v
    rw [ten_succ, ten_succ]; rcases i.eq_zero_or_eq_succ with rfl | ⟨i, rfl⟩ <;> rcases j.eq_zero_or_eq_succ with rfl | ⟨j, rfl⟩
    --> n : 0 ≠ 0;  a b : Q 0 = P 0;  h : ∀ (k : Fin (N + 1)), k ≠ 0 → k ≠ 0 → Q k = P k
    --> ⊢ (A.ten N fun j => Q j.succ) ((A.b (Q 0)) v) = -(A.ten N fun j => P j.succ) ((A.b (P 0)) v)
    · exact (n rfl).elim
    --> j : Fin N;  n : 0 ≠ j.succ;  a : Q 0 = P j.succ;  b : Q j.succ = P 0
    --> h : ∀ (k : Fin (N + 1)), k ≠ 0 → k ≠ j.succ → Q k = P k
    --> ⊢ (A.ten N fun j => Q j.succ) ((A.b (Q 0)) v) = -(A.ten N fun j => P j.succ) ((A.b (P 0)) v)
    · rw [a, ← b]; /-> ⊢ (A.ten N fun j => Q j.succ) ((A.b (P j.succ)) v) = -(A.ten N fun j => P j.succ) ((A.b (Q j.succ)) v) -/ exact A.ten_x j (fun k => P k.succ) (fun k => Q k.succ) (fun k e => h _ (Fin.succ_ne_zero k) (by simpa)) v
    --> i : Fin N;  n : i.succ ≠ 0;  a : Q i.succ = P 0;  b : Q 0 = P i.succ
    --> h : ∀ (k : Fin (N + 1)), k ≠ i.succ → k ≠ 0 → Q k = P k
    --> ⊢ (A.ten N fun j => Q j.succ) ((A.b (Q 0)) v) = -(A.ten N fun j => P j.succ) ((A.b (P 0)) v)
    · rw [b, ← a]; /-> ⊢ (A.ten N fun j => Q j.succ) ((A.b (P i.succ)) v) = -(A.ten N fun j => P j.succ) ((A.b (Q i.succ)) v) -/ exact A.ten_x i (fun k => P k.succ) (fun k => Q k.succ) (fun k e => h _ (by simpa) (Fin.succ_ne_zero k)) v
    --> i j : Fin N;  n : i.succ ≠ j.succ;  a : Q i.succ = P j.succ;  b : Q j.succ = P i.succ
    --> h : ∀ (k : Fin (N + 1)), k ≠ i.succ → k ≠ j.succ → Q k = P k
    --> ⊢ (A.ten N fun j => Q j.succ) ((A.b (Q 0)) v) = -(A.ten N fun j => P j.succ) ((A.b (P 0)) v)
    · rw [h 0 (Fin.succ_ne_zero i).symm (Fin.succ_ne_zero j).symm]; /-> ⊢ (A.ten N fun j => Q j.succ) ((A.b (P 0)) v) = -(A.ten N fun j => P j.succ) ((A.b (P 0)) v) -/ exact ih i j (by simpa using n) _ _ a b (fun k e f => h _ (by simpa) (by simpa)) _
def Su (s : ℕ) (K : ℕ → ℕ → ℂ) (f : Bfm ι) (u v : ι → ℝ) : ℂ := ∑ p ∈ range M, ∑ q ∈ range M, K p q * f (A.b (p * 2 + s) u) (A.b (q * 2 + s) v)
def BF {N} (σ : Fin N → ℕ) (K : Fin N → ℕ → ℕ → ℂ) (u v : ι → ℝ) : ℂ := ∑ p : Fin N → Fin M, ∑ q : Fin N → Fin M,
  ipc (A.ten N (fun j => p j * 2 + σ j) u) (A.ten N (fun j => q j * 2 + σ j) v) * ∏ j, K j (p j) (q j)
lemma BF_succ {N} (σ : Fin (N + 1) → ℕ) (K u v) : A.BF σ K u v = A.Su (σ 0) (K 0) (A.BF (fun j : Fin N => σ j.succ) fun j => K j.succ) u v := by
  have e : ∀ f : (Fin (N + 1) → Fin M) → ℂ, ∑ p, f p = ∑ a, ∑ p, f (Fin.cons a p) := fun f => ((Fin.consEquiv fun _ => Fin M).sum_comp f).symm.trans (Fintype.sum_prod_type _)
  simp only [BF, Su, e, sum_range, ten_succ, Fin.prod_univ_succ, Fin.cons_zero, Fin.cons_succ, mul_sum]
  exact sum_congr rfl fun _ _ => sum_comm.trans (sum_congr rfl fun _ _ => sum_congr rfl fun _ _ => sum_congr rfl fun _ _ => mul_left_comm ..)
lemma Su_comm {f : Bfm ι} (h : ∀ u v, f (-u) (-v) = f u v) (s t K L u v) : A.Su s K (A.Su t L f) u v = A.Su t L (A.Su s K f) u v := by
  simp only [Su, mul_sum]; refine (scong fun _ => sum_comm.trans (scong fun _ => sum_comm)).trans (sum_comm.trans (scong fun _ => sum_comm.trans ?_)); sc
  --> ⊢ K x✝¹ x✝ * (L x✝³ x✝² * f ((A.b (x✝³ * 2 + t)) ((A.b (x✝¹ * 2 + s)) u)) ((A.b (x✝² * 2 + t)) ((A.b (x✝ * 2 + s)) v))) = L x✝³ x✝² * (K x✝¹ x✝ * f ((A.b (x✝¹ * 2 + s)) ((A.b (x✝³ * 2 + t)) u)) ((A.b (x✝ * 2 + s)) ((A.b (x✝² * 2 + t)) v)))
  rw [← h, ← A.bb, ← A.bb, mul_left_comm]
lemma Su_sum {N} (s K) (f : Fin N → Bfm ι) (u v) : ∑ i, A.Su s K (f i) u v = A.Su s K (fun u v => ∑ i, f i u v) u v := by
  simp only [Su, mul_sum]; /-> ⊢ ∑ i, ∑ p ∈ range M, ∑ q ∈ range M, K p q * f i ((A.b (p * 2 + s)) u) ((A.b (q * 2 + s)) v) = ∑ x ∈ range M, ∑ x_1 ∈ range M, ∑ i, K x x_1 * f i ((A.b (x * 2 + s)) u) ((A.b (x_1 * 2 + s)) v) -/ exact sum_comm.trans (scong fun _ => sum_comm)
lemma Su_ite (s K f u v) (c : Prop) [Decidable c] : (if c then 0 else A.Su s K f u v) = A.Su s K (fun u v => if c then 0 else f u v) u v := by split_ifs <;> simp [Su]
lemma Su_mul (s K c) (f : Bfm ι) (u v) : A.Su s K (fun u v => c * f u v) u v = c * A.Su s K f u v := by unfold Su; /-> ⊢ ∑ p ∈ range M, ∑ q ∈ range M, K p q * (fun u v => c * f u v) ((A.b (p * 2 + s)) u) ((A.b (q * 2 + s)) v) = c * ∑ p ∈ range M, ∑ q ∈ range M, K p q * f ((A.b (p * 2 + s)) u) ((A.b (q * 2 + s)) v) -/ sr
lemma Su_add (s K) (f g : Bfm ι) (u v) : A.Su s K (fun u v => f u v + g u v) u v = A.Su s K f u v + A.Su s K g u v := by simp only [Su, mul_add, sum_add_distrib]
def Good (I : ℕ → ℕ → ℂ) (f : Bfm ι) (d : ℕ → ℝ) : Prop := (∀ u v, f (-u) (-v) = f u v) ∧ ∀ s < 2, ∀ n u v, A.Num n v → A.Su s I f u v = (n s - d s : ℝ) * f u v
def O1 (K : ℕ → ℕ → ℂ) (v : ι → ℝ) : ℂ := ∑ s ∈ range 2, A.Su s K ipc v v
def O2 (K L : ℕ → ℕ → ℂ) (v : ι → ℝ) : ℂ := ∑ s ∈ range 2, ∑ t ∈ range 2, A.Su s K (A.Su t L ipc) v v
lemma O2_eq (K L v) : A.O2 K L v = ∑ p ∈ range M, ∑ r ∈ range M, ∑ q ∈ range M, ∑ s ∈ range M, A.DD v p r q s * (K p r * L q s) := by
  simp only [O2, DD, Su, ipc, sum_range_succ _ 1, sum_range_one, mul_sum, ← sum_add_distrib]; push_cast; sr
variable {A} {I : ℕ → ℕ → ℂ}
lemma Num.su {n v s} (h : A.Num n v) (k : s < 2) {f g : Bfm ι} (e : ∀ u v, A.Num (fun t => n t - dl s t) v → f u v = g u v) (K u) : A.Su s K f u v = A.Su s K g u v :=
  scong fun p => rcong fun q l => congrArg _ (e _ _ fun t z => (h t z).b (by omega) (by rw [show (q * 2 + s) % 2 = s by omega]))
lemma good0 (h : ∀ p < M, ∀ q < M, I p q = if p = q then 1 else 0) : A.Good I ipc 0 := ⟨by simp [ipc], fun s k n u v e => by
  --> ⊢ A.Su s I ipc u v = ↑(n s - 0 s) * ipc u v
  rw [Pi.zero_apply, sub_zero, ipc, ← Complex.ofReal_mul, ← (e s k).ip, dm_eq (f := fun p t => dl t s * (A.b (p * 2 + t) u ⬝ᵥ A.b (p * 2 + t) v)) fun _ => by rw [Nat.div_add_mod'], Complex.ofReal_sum]
  --> ⊢ A.Su s I ipc u v = ∑ i ∈ range M, ↑(∑ j ∈ range 2, dl j s * (A.b (i * 2 + j)) u ⬝ᵥ (A.b (i * 2 + j)) v)
  refine rcong fun p a => ?_; rw [rcong fun q b => by rw [h p a q b]]; /-> p : ℕ;  a : p < M  ⊢ ∑ i ∈ range M, (if p = i then 1 else 0) * ipc ((A.b (p * 2 + s)) u) ((A.b (i * 2 + s)) v) = ↑(∑ j ∈ range 2, dl j s * (A.b (p * 2 + j)) u ⬝ᵥ (A.b (p * 2 + j)) v) -/ simp only [dl, ite_mul, one_mul, zero_mul, sum_ite_eq, sum_ite_eq', mem_range, a, k, if_true, ipc]⟩
lemma Good.su {f d} (h : A.Good I f d) {t} (k : t < 2) (K) : A.Good I (A.Su t K f) fun s => dl t s + d s := ⟨by simp [Su, h.1], fun s l n u v e => by
  --> ⊢ A.Su s I (A.Su t K f) u v = ↑(n s - (fun s => dl t s + d s) s) * A.Su t K f u v
  rw [A.Su_comm h.1, e.su k (h.2 s l _), Su_mul, sub_sub]⟩
lemma BF_all (g : A.Good I ipc 0) {N} (σ : Fin N → ℕ) (hσ : ∀ j, σ j < 2) : ∃ F : ℝ, 0 < F ∧ (∀ u v, A.Num (fun s => ∑ j, dl (σ j) s) v → A.BF σ (fun _ => I) u v = F * ipc u v) ∧
    (∀ K u v, A.Num (fun s => ∑ j, dl (σ j) s) v → ∑ i, A.BF σ (fun j => if j = i then K else I) u v = F * ∑ s ∈ range 2, A.Su s K ipc u v) ∧
    ∀ K L u v, A.Num (fun s => ∑ j, dl (σ j) s) v → ∑ i, ∑ k, (if i = k then 0 else A.BF σ (fun j => if j = i then K else if j = k then L else I) u v) = F * ∑ s ∈ range 2, ∑ t ∈ range 2, A.Su s K (A.Su t L ipc) u v := by
  simp only [sum_range_succ _ 1, sum_range_one]
  --> ⊢ ∃ F, 0 < F ∧ … ∧ (∀ (K : ℕ → ℕ → ℂ) (u v : ι → ℝ), A.Num (fun s => ∑ j, dl (σ j) s) v → … = ↑F * (A.Su 0 K ipc u v + A.Su 1 K ipc u v)) ∧ ∀ (K L : ℕ → ℕ → ℂ) (u v : ι → ℝ), A.Num (fun s => ∑ j, dl (σ j) s) v → … = ↑F * (A.Su 0 K (A.Su 0 L ipc) u v + A.Su 0 K (A.Su 1 L ipc) u v + (A.Su 1 K (A.Su 0 L ipc) u v + A.Su 1 K (A.Su 1 L ipc) u v))
  induction N with
  | zero =>
    --> σ : Fin 0 → ℕ;  hσ : ∀ (j : Fin 0), σ j < 2
    have z : ∀ v, A.Num (fun s => ∑ j, dl (σ j) s) v → ∀ s < 2, ∀ K (f : Bfm ι) u, (∀ u, f u 0 = 0) → A.Su s K f u v = 0 := fun v h s k K f u e => sum_eq_zero fun p _ => sum_eq_zero fun q l => by
      --> v : ι → ℝ;  h : A.Num (fun s => ∑ j, dl (σ j) s) v;  s : ℕ;  k : s < 2;  K : ℕ → ℕ → ℂ;  f : Bfm ι
      --> u : ι → ℝ;  e : ∀ (u : ι → ℝ), f u 0 = 0;  p : ℕ;  x✝ : p ∈ range M;  q : ℕ;  l : q ∈ range M
      --> ⊢ K p q * f ((A.b (p * 2 + s)) u) ((A.b (q * 2 + s)) v) = 0
      have := (sum_eq_zero_iff_of_nonneg fun p _ => mul_nonneg (by unfold dl; positivity) (sum_nonneg fun _ _ => mul_self_nonneg _)).1 (((h s k).ip v).trans (zero_mul _)) (q * 2 + s) (by rw [mem_range] at *; /-> x✝ : p < M;  l : q < M  ⊢ q * 2 + s < M * 2 -/ omega)
      --> this : dl ((q * 2 + s) % 2) s * (A.b (q * 2 + s)) v ⬝ᵥ (A.b (q * 2 + s)) v = 0
      rw [dl, if_pos (by omega), one_mul] at this; /-> this : (A.b (q * 2 + s)) v ⬝ᵥ (A.b (q * 2 + s)) v = 0 -/ rw [dotProduct_self_eq_zero.1 this, e, mul_zero]
    refine ⟨1, one_pos, fun u v _ => by simp [BF, ten], fun K u v h => ?_, fun K L u v h => ?_⟩
    --> K : ℕ → ℕ → ℂ;  u v : ι → ℝ;  h : A.Num (fun s => ∑ j, dl (σ j) s) v
    --> ⊢ ∑ i, A.BF σ (fun j => if j = i then K else I) u v = ↑1 * (A.Su 0 K ipc u v + A.Su 1 K ipc u v)
    · simp [z v h _ _ K ipc u (by simp [ipc])]
    --> K L : ℕ → ℕ → ℂ;  u v : ι → ℝ;  h : A.Num (fun s => ∑ j, dl (σ j) s) v
    --> ⊢ (∑ i, ∑ k, if i = k then 0 else A.BF σ (fun j => if j = i then K else if j = k then L else I) u v) = ↑1 * (A.Su 0 K (A.Su 0 L ipc) u v + A.Su 0 K (A.Su 1 L ipc) u v + (A.Su 1 K (A.Su 0 L ipc) u v + A.Su 1 K (A.Su 1 L ipc) u v))
    · simp [fun t s k => z v h s k K (A.Su t L ipc) u (by simp [Su, ipc])]
  | succ N ih =>
    --> σ : Fin (N + 1) → ℕ;  hσ : ∀ (j : Fin (N + 1)), σ j < 2
    obtain ⟨F, pF, f0, f1, f2⟩ := ih (fun j => σ j.succ) fun _ => hσ _
    --> F : ℝ;  pF : 0 < F
    --> f0 : ∀ (u v : ι → ℝ), A.Num (fun s => ∑ j, dl (σ j.succ) s) v → A.BF (fun j => σ j.succ) (fun x => I) u v = ↑F * ipc u v
    --> f1 : ∀ (K : ℕ → ℕ → ℂ) (u v : ι → ℝ), A.Num (fun s => ∑ j, dl (σ j.succ) s) v → ∑ i, A.BF (fun j => σ j.succ) (fun j => if j = i then K else I) u v = ↑F * (A.Su 0 K ipc u v + A.Su 1 K ipc u v)
    --> f2 : ∀ (K L : ℕ → ℕ → ℂ) (u v : ι → ℝ), A.Num (fun s => ∑ j, dl (σ j.succ) s) v → (∑ i, ∑ k, if i = k then 0 else A.BF (fun j => σ j.succ) (fun j => if j = i then K else if j = k then L else I) u v) = ↑F * (A.Su 0 K (A.Su 0 L ipc) u v + A.Su 0 K (A.Su 1 L ipc) u v + (A.Su 1 K (A.Su 0 L ipc) u v + A.Su 1 K (A.Su 1 L ipc) u v))
    have su : ∀ {v}, A.Num (fun s => ∑ j, dl (σ j) s) v → ∀ {f g : Bfm ι}, (∀ u v, A.Num (fun s => ∑ j : Fin N, dl (σ j.succ) s) v → f u v = g u v) → ∀ K u, A.Su (σ 0) K f u v = A.Su (σ 0) K g u v :=
      fun h _ _ e => h.su (hσ 0) (by simpa only [Fin.sum_univ_succ, add_sub_cancel_left] using e)
    obtain ⟨n, hn⟩ : ∃ n, ∑ j, dl (σ j) (σ 0) = n := ⟨_, rfl⟩
    refine ⟨F * n, mul_pos pF (by rw [← hn, Fin.sum_univ_succ]; unfold dl; rw [if_pos rfl]; positivity), fun u v h => ?_, fun K u v h => ?_, fun K L u v h => ?_⟩
    --> u v : ι → ℝ;  h : A.Num (fun s => ∑ j, dl (σ j) s) v  ⊢ A.BF σ (fun x => I) u v = ↑(F * n) * ipc u v
    all_goals simp only [Fin.sum_univ_succ, BF_succ, Fin.succ_ne_zero, (Fin.succ_ne_zero _).symm, Fin.succ_inj, if_true, if_false, sum_add_distrib, zero_add]
    --> ⊢ A.Su (σ 0) I (A.BF (fun j => σ j.succ) fun j => I) u v = ↑(F * n) * ipc u v
    · rw [su h f0, Su_mul, g.2 _ (hσ 0) _ u v h, hn]; simp; /-> ⊢ ↑F * (↑n * ipc u v) = ↑F * ↑n * ipc u v -/ ring
    --> K : ℕ → ℕ → ℂ
    --> ⊢ A.Su (σ 0) K (A.BF (fun j => σ j.succ) fun j => I) u v + ∑ x, A.Su (σ 0) I (A.BF (fun j => σ j.succ) fun j => if j = x then K else I) u v = ↑(F * n) * (A.Su 0 K ipc u v + A.Su 1 K ipc u v)
    · rw [su h f0, Su_sum, su h (f1 K), Su_mul, Su_mul, Su_add, (g.su two_pos K).2 _ (hσ 0) _ u v h, (g.su one_lt_two K).2 _ (hσ 0) _ u v h, hn]
      --> ⊢ ↑F * A.Su (σ 0) K ipc u v + ↑F * (↑(n - (fun s => dl 0 s + 0 s) (σ 0)) * A.Su 0 K ipc u v + ↑(n - (fun s => dl 1 s + 0 s) (σ 0)) * A.Su 1 K ipc u v) = …
      have := hσ 0; generalize σ 0 = s at this; /-> s : ℕ;  this : s < 2  ⊢ ↑F * A.Su s K ipc u v + ↑F * (↑(n - (fun s => dl 0 s + 0 s) s) * A.Su 0 K ipc u v + ↑(n - (fun s => dl 1 s + 0 s) s) * A.Su 1 K ipc u v) = … -/ interval_cases s <;> simp [dl] <;> ring
    --> K L : ℕ → ℕ → ℂ  ⊢ (long)
    · simp only [Su_ite, Su_sum]; rw [su h (f1 L), su h (f1 K), su h (f2 K L)]
      have G := fun {s t} (a : s < 2) (b : t < 2) => ((g.su b L).su a K).2 _ (hσ 0) _ u v h
      --> G : ∀ {s t : ℕ}, s < 2 → t < 2 → A.Su (σ 0) I (A.Su s K (A.Su t L ipc)) u v = ↑(∑ j, dl (σ j) (σ 0) - (fun s_1 => dl s s_1 + (dl t s_1 + 0 s_1)) (σ 0)) * A.Su s K (A.Su t L ipc) u v
      --> ⊢ (long)
      simp only [Su_mul, Su_add]; rw [G two_pos two_pos, G two_pos one_lt_two, G one_lt_two two_pos, G one_lt_two one_lt_two, hn, A.Su_comm g.1 _ 0 L K, A.Su_comm g.1 _ 1 L K]
      have := hσ 0; generalize σ 0 = s at this; /-> s : ℕ;  this : s < 2  ⊢ (long) -/ interval_cases s <;> simp [dl] <;> ring
variable (A)
set_option maxHeartbeats 400000 in
theorem ci {N up} {φ : ℕ → SW} {Ψ} (on : ∀ p < M, ∀ q < M, inner ℂ (φ p) (φ q) = if p = q then 1 else 0) (nu : A.Num (fun s => ∑ j : Fin N, dl (if j.val < up then 0 else 1) s) Ψ)
    {V W : Space → ℝ} {w : Space → ℂ} (bV : Bd V) (mV : Mu V) (bW : Bd W) (iw : Integrable w) (fw : ∀ d, ∫ k, w k * pw k d = W d) {L t : ℝ}
    (lb : ∀ ψ : Cf N → ℂ, St up ψ → L ≤ t * (∑ i, ∫ x, kin ψ i x) + ∫ x, (∑ i, V (x i) + ∑ p ∈ univ.offDiag, W (x p.1 - x p.2)) * ‖ψ x‖ ^ 2) :
    L * (Ψ ⬝ᵥ Ψ) ≤ t * ∑ k, (A.O1 (fun p q => inner ℂ (Pm k (φ p)) (Pm k (φ q))) Ψ).re / 2 + ((A.O1 (fun p q => inner ℂ (φ p) (mu V (φ q))) Ψ).re +
      (∫ k, w k * A.O2 (fun p q => inner ℂ (φ p) (pwo k (φ q))) (fun p q => inner ℂ (φ p) (pwo (-k) (φ q))) Ψ).re) := by
  let σ := fun j : Fin N => if j.val < up then 0 else 1
  obtain ⟨F, pF, f0, f1, f2⟩ := BF_all (A := A) (good0 on) σ fun j => by simp only [σ]; /-> j : Fin N  ⊢ (if ↑j < up then 0 else 1) < 2 -/ split_ifs <;> omega
  --> F : ℝ;  pF : 0 < F
  --> f0 : ∀ (u v : ι → ℝ), A.Num (fun s => ∑ j, dl (σ j) s) v → A.BF σ (fun x p q => inner ℂ (φ p) (φ q)) u v = ↑F * ipc u v
  --> f1 : ∀ (K : ℕ → ℕ → ℂ) (u v : ι → ℝ), A.Num (fun s => ∑ j, dl (σ j) s) v → ∑ i, A.BF σ (fun j => if j = i then K else fun p q => inner ℂ (φ p) (φ q)) u v = ↑F * ∑ s ∈ range 2, A.Su s K ipc u v
  --> f2 : ∀ (K L : ℕ → ℕ → ℂ) (u v : ι → ℝ), A.Num (fun s => ∑ j, dl (σ j) s) v → (∑ i, ∑ k, if i = k then 0 else A.BF σ (fun j => if j = i then K else if j = k then L else fun p q => inner ℂ (φ p) (φ q)) u v) = ↑F * ∑ s ∈ range 2, ∑ t ∈ range 2, A.Su s K (A.Su t L ipc) u v
  let C := fun (e : ι) (p : Fin N → Fin M) => A.ten N (fun j => p j * 2 + σ j) Ψ e
  have b1 := Bd.sum univ fun (i : Fin N) _ => bV.comp (measurable_pi_apply i)
  --> b1 : Bd fun x => ∑ i, V (x i)
  have b2 := Bd.sum univ.offDiag fun (p : Fin N × Fin N) _ => bW.comp (k := fun x : Cf N => x p.1 - x p.2) (by fun_prop)
  --> b2 : Bd fun x => ∑ i ∈ univ.offDiag, W (x i.1 - x i.2)
  have H := cutoff2 (ψ := fun e => tsl (C e) fun _ => φ) (fun _ => tsl_sm _ _) (fun e i j u v x => by
    --> e : ι;  i j : Fin N;  u : i ≠ j;  v : ↑i < up ↔ ↑j < up;  x : Fin N → Space
    --> ⊢ tsl (C e) (fun x => φ) (x ∘ ⇑(swap i j)) = -tsl (C e) (fun x => φ) x
    simp only [tsl, ← sum_neg_distrib]
    --> ⊢ ∑ x_1, ↑(C e x_1) * ∏ x_2, ↑(φ ↑(x_1 x_2)) ((x ∘ ⇑(swap i j)) x_2) = ∑ x_1, -(↑(C e x_1) * ∏ x_2, ↑(φ ↑(x_1 x_2)) (x x_2))
    refine Fintype.sum_bijective (· ∘ swap i j) (swap i j).bijective.comp_right _ _ fun p => ?_
    --> p : Fin N → Fin M
    --> ⊢ ↑(C e p) * ∏ x_1, ↑(φ ↑(p x_1)) ((x ∘ ⇑(swap i j)) x_1) = -(↑(C e (p ∘ ⇑(swap i j))) * ∏ x_1, ↑(φ ↑((p ∘ ⇑(swap i j)) x_1)) (x x_1))
    rw [← Equiv.prod_comp (swap i j)]; simp only [C]
    --> ⊢ ↑((A.ten N fun j => ↑(p j) * 2 + σ j) Ψ e) * ∏ i_1, ↑(φ ↑(p ((swap i j) i_1))) ((x ∘ ⇑(swap i j)) ((swap i j) i_1)) = -(↑((A.ten N fun j_1 => ↑((p ∘ ⇑(swap i j)) j_1) * 2 + σ j_1) Ψ e) * …)
    rw [A.ten_sw i j u (fun j => p j * 2 + σ j) (fun k => (p ∘ swap i j) k * 2 + σ k) (by simp [σ, v]) (by simp [σ, v]) fun k a b => by simp [swap_apply_of_ne_of_ne a b]]; /-> ⊢ … = -(↑((-(A.ten N fun j => ↑(p j) * 2 + σ j) Ψ) e) * …) -/ simp)
    (fun _ => tsl_i2 _ _) (fun e i k => by simp only [tsl_pn]; exact tsl_i2 _ _) (b1.add b2) lb
  --> H : L * ∑ e, ∫ (x : Cf N), ‖tsl (C e) (fun x => φ) x‖ ^ 2 ≤ t * ∑ k, (∑ i, ∑ e, ∫ (x : Cf N), ‖PN (tsl (C e) fun x => φ) i k x‖ ^ 2) / 2 + ∫ (x : Cf N), (∑ i, V (x i) + ∑ i ∈ univ.offDiag, W (x i.1 - x i.2)) * ∑ e, ‖tsl (C e) (fun x => φ) x‖ ^ 2
  have key : ∀ f g K, (∀ j p q, inner ℂ (f j p) (g j q) = K j p q) → ∑ e, ∫ x, conj (tsl (C e) f x) * tsl (C e) g x = A.BF σ K Ψ Ψ := fun f g K h => by
    --> f g : Fin N → ℕ → SW;  K : Fin N → ℕ → ℕ → ℂ
    --> h : ∀ (j : Fin N) (p q : ℕ), inner ℂ (f j p) (g j q) = K j p q
    --> ⊢ ∑ e, ∫ (x : Cf N), (starRingEnd ℂ) (tsl (C e) f x) * tsl (C e) g x = A.BF σ K Ψ Ψ
    simp only [(tsl_int ..).2, h, BF, ipc, dotProduct, Complex.ofReal_sum, Complex.ofReal_mul, sum_mul]; /-> ⊢ ∑ x, ∑ x_1, ∑ x_2, ↑(C x x_1) * ↑(C x x_2) * ∏ x, K x ↑(x_1 x) ↑(x_2 x) = ∑ x, ∑ x_1, ∑ i, ↑((A.ten N fun j => ↑(x j) * 2 + σ j) Ψ i) * ↑((A.ten N fun j => ↑(x_1 j) * 2 + σ j) Ψ i) * ∏ j, K j ↑(x j) ↑(x_1 j) -/ exact sum_comm.trans (sum_congr rfl fun _ _ => sum_comm)
  have k2 : ∀ f K, (∀ j p q, inner ℂ (f j p) (f j q) = K j p q) → ∑ e, ∫ x, ‖tsl (C e) f x‖ ^ 2 = (A.BF σ K Ψ Ψ).re := fun f K h => by
    --> f : Fin N → ℕ → SW;  K : Fin N → ℕ → ℕ → ℂ
    --> h : ∀ (j : Fin N) (p q : ℕ), inner ℂ (f j p) (f j q) = K j p q
    --> ⊢ ∑ e, ∫ (x : Cf N), ‖tsl (C e) f x‖ ^ 2 = (A.BF σ K Ψ Ψ).re
    rw [← key f f K h]; /-> ⊢ … = (∑ e, ∫ (x : Cf N), (starRingEnd ℂ) (tsl (C e) f x) * tsl (C e) f x).re -/ simp only [Complex.conj_mul', ← Complex.ofReal_pow, integral_complex_ofReal, Complex.re_sum, Complex.ofReal_re]
  let ρ := fun x => ∑ e, ‖tsl (C e) (fun _ => φ) x‖ ^ 2
  have i2 : Integrable ρ := integrable_finset_sum _ fun _ _ => tsl_i2 _ _
  have ml : ∀ (g : Fin N → ℕ → SW) (m : Fin N → Space → ℂ) K, (∀ j i x, g j i x = m j x * φ i x) → (∀ j p q, inner ℂ (φ p) (g j q) = K j p q) → ∫ x : Cf N, (∏ j, m j (x j)) * ρ x = A.BF σ K Ψ Ψ := fun g m K e h => by
    --> g : Fin N → ℕ → SW;  m : Fin N → Space → ℂ;  K : Fin N → ℕ → ℕ → ℂ
    --> e : ∀ (j : Fin N) (i : ℕ) (x : Space), ↑(g j i) x = m j x * ↑(φ i) x
    --> h : ∀ (j : Fin N) (p q : ℕ), inner ℂ (φ p) (g j q) = K j p q
    --> ⊢ ∫ (x : Cf N), (∏ j, m j (x j)) * ↑(ρ x) = A.BF σ K Ψ Ψ
    rw [← key (fun _ => φ) g K h, ← integral_finset_sum _ fun _ _ => (tsl_int ..).1]; refine congrArg _ (funext fun x => ?_)
    --> x : Cf N
    --> ⊢ (∏ j, m j (x j)) * ↑(ρ x) = ∑ i, (starRingEnd ℂ) (tsl (C i) (fun x => φ) x) * tsl (C i) g x
    rw [Complex.ofReal_sum, mul_sum]; refine sum_congr rfl fun _ _ => ?_
    --> x✝¹ : ι;  x✝ : x✝¹ ∈ univ
    --> ⊢ (∏ j, m j (x j)) * ↑(‖tsl (C x✝¹) (fun x => φ) x‖ ^ 2) = (starRingEnd ℂ) (tsl (C x✝¹) (fun x => φ) x) * tsl (C x✝¹) g x
    rw [Complex.ofReal_pow, ← Complex.conj_mul', mul_left_comm]; refine congrArg _ ?_
    --> ⊢ (∏ j, m j (x j)) * tsl (C x✝¹) (fun x => φ) x = tsl (C x✝¹) g x
    simp only [tsl, e, prod_mul_distrib, mul_sum, mul_left_comm]
  have ki : ∀ k, ∑ i, ∑ e, ∫ x, ‖PN (tsl (C e) fun _ => φ) i k x‖ ^ 2 = F * (A.O1 (fun p q => inner ℂ (Pm k (φ p)) (Pm k (φ q))) Ψ).re := fun k => by
    --> k : Fin 3  ⊢ ∑ i, ∑ e, ∫ (x : Cf N), ‖PN (tsl (C e) fun x => φ) i k x‖ ^ 2 = F * …
    rw [← Complex.re_ofReal_mul, O1, ← f1 _ Ψ Ψ nu, Complex.re_sum]; simp only [tsl_pn]; /-> ⊢ ∑ x, ∑ x_1, ∫ (x_2 : Cf N), ‖tsl (C x_1) (fun j => if j = x then fun l => (Pm k) (φ l) else φ) x_2‖ ^ 2 = ∑ i, (A.BF σ (fun j => if j = i then fun p q => … else fun p q => inner ℂ (φ p) (φ q)) Ψ Ψ).re -/ exact sum_congr rfl fun i _ => k2 _ _ fun j p q => by split_ifs <;> rfl
  --> ki : ∀ (k : Fin 3), ∑ i, ∑ e, ∫ (x : Cf N), ‖PN (tsl (C e) fun x => φ) i k x‖ ^ 2 = F * (A.O1 (fun p q => inner ℂ ((Pm k) (φ p)) ((Pm k) (φ q))) Ψ).re
  have vi : ∫ x : Cf N, (∑ i, V (x i)) * ρ x = F * (A.O1 (fun p q => inner ℂ (φ p) (mu V (φ q))) Ψ).re := by
    rw [← Complex.re_ofReal_mul, O1, ← f1 _ Ψ Ψ nu, Complex.re_sum]; simp only [sum_mul]
    --> ⊢ ∫ (x : Cf N), ∑ i, V (x i) * ρ x = ∑ i, (A.BF σ (fun j => if j = i then fun p q => inner ℂ (φ p) (mu V (φ q)) else fun p q => inner ℂ (φ p) (φ q)) Ψ Ψ).re
    rw [integral_finset_sum _ fun i _ => (bV.comp (measurable_pi_apply i)).imul i2]; refine sum_congr rfl fun i _ => ?_
    --> i : Fin N;  x✝ : i ∈ univ  ⊢ ∫ (a : Cf N), V (a i) * ρ a = …
    rw [← ml (fun j => if j = i then fun l => mu V (φ l) else φ) (fun j x => if j = i then V x else 1) _ (fun j l x => by split_ifs <;> simp [mV.ap]) fun j p q => by split_ifs <;> rfl]
    --> ⊢ ∫ (a : Cf N), V (a i) * ρ a = (∫ (x : Cf N), (∏ j, if j = i then ↑(V (x j)) else 1) * ↑(ρ x)).re
    simp only [prod_ite_eq', mem_univ, if_true, ← Complex.ofReal_mul, integral_complex_ofReal, Complex.ofReal_re]
  have wi : ∀ k, ∑ p ∈ univ.offDiag, ∫ x : Cf N, pw k (x p.1 - x p.2) * ρ x = F * A.O2 (fun p q => inner ℂ (φ p) (pwo k (φ q))) (fun p q => inner ℂ (φ p) (pwo (-k) (φ q))) Ψ := fun k => by
    --> k : Space  ⊢ ∑ p ∈ univ.offDiag, ∫ (x : Cf N), pw k (x p.1 - x p.2) * ↑(ρ x) = ↑F * …
    rw [O2, ← f2 _ _ Ψ Ψ nu, ← Fintype.sum_prod_type', show univ.offDiag = univ.filter fun p : Fin N × Fin N => ¬p.1 = p.2 by ext; simp, sum_filter]; refine sum_congr rfl fun p _ => ?_
    --> p : Fin N × Fin N;  x✝ : p ∈ univ
    --> ⊢ (if ¬p.1 = p.2 then … else 0) = if p.1 = p.2 then 0 else A.BF σ (fun j => if j = p.1 then fun p q => inner ℂ (φ p) (pwo k (φ q)) else if j = p.2 then fun p q => inner ℂ (φ p) (pwo (-k) (φ q)) else fun p q => inner ℂ (φ p) (φ q)) Ψ Ψ
    by_cases e : p.1 = p.2; /-> e : p.1 = p.2 -/ rw [if_pos e, if_neg (not_not.2 e)]
    --> e : ¬p.1 = p.2
    rw [if_pos e, if_neg e, ← ml (fun j => if j = p.1 then fun l => pwo k (φ l) else if j = p.2 then fun l => pwo (-k) (φ l) else φ) (fun j x => (if j = p.1 then pw k x else 1) * if j = p.2 then pw (-k) x else 1) _
      (fun j l x => by split_ifs with a b <;> first | exact (e (a.symm.trans b)).elim | simp only [pwo_ap, mul_one, one_mul]) fun j p q => by split_ifs <;> rfl]
    --> ⊢ … = ∫ (x : Cf N), (∏ j, (if j = p.1 then pw k (x j) else 1) * if j = p.2 then pw (-k) (x j) else 1) * ↑(ρ x)
    have m : ∀ x y, pw k x * pw (-k) y = pw k (x - y) := fun x y => by simp [pw, ← Complex.exp_add, inner_sub_right]; ring_nf
    simp only [prod_mul_distrib, prod_ite_eq', mem_univ, if_true, m]
  simp only [add_mul, ki] at H
  --> H : … ≤ t * ∑ x, F * (A.O1 (fun p q => inner ℂ ((Pm x) (φ p)) ((Pm x) (φ q))) Ψ).re / 2 + ∫ (x : Cf N), (∑ i, V (x i)) * ∑ e, ‖tsl (C e) (fun x => φ) x‖ ^ 2 + (∑ i ∈ univ.offDiag, W (x i.1 - x i.2)) * ∑ e, ‖tsl (C e) (fun x => φ) x‖ ^ 2
  rw [integral_add (b1.imul i2) (b2.imul i2), vi, pair_ft i2 iw fw, k2 _ _ fun _ _ _ => rfl, f0 Ψ Ψ nu] at H
  --> H : L * (↑F * ipc Ψ Ψ).re ≤ … + (F * (A.O1 (fun p q => inner ℂ (φ p) (mu V (φ q))) Ψ).re + (∫ (k : Space), w k * ∑ p ∈ univ.offDiag, ∫ (x : Cf N), pw k (x p.1 - x p.2) * ↑(ρ x)).re)
  simp only [wi, mul_left_comm (w _), integral_const_mul, Complex.re_ofReal_mul, ipc, Complex.ofReal_re, mul_div_assoc, ← mul_sum] at H
  --> H : L * (F * Ψ ⬝ᵥ Ψ) ≤ t * (F * ∑ i, (A.O1 (fun p q => inner ℂ ((Pm i) (φ p)) ((Pm i) (φ q))) Ψ).re / 2) + (… + F * (∫ (a : Space), w a * A.O2 (fun p q => inner ℂ (φ p) (pwo a (φ q))) (fun p q => inner ℂ (φ p) (pwo (-a) (φ q))) Ψ).re)
  exact le_of_mul_le_mul_left (by linarith only [H]) pF
end CAR
end
end PartCi
section PartCid
open Finset Numerics
noncomputable section
lemma s4_sw (n f) : s4 n f = s4 n fun p q r s => f r s p q := by rw [s4_23, s4_12, s4_34, s4_23]
def tr4 (D : ℕ → ℕ → ℕ → ℕ → ℝ) (u v w z : ℕ) : ℝ := s4 uO fun p r q s => D p r q s * (UC p u * UC r v * UC q w * UC s z)
lemma UD_dir (k a l b u v w z) : UD k a u v * UD l b w z = tr4 (fun p r q s => cD k a p r * cD l b q s) u v w z := by simp only [UD, UH, tr4, s4]; /-> ⊢ (∑ p ∈ range uO, UC p u * ∑ r ∈ range uO, UC r v * cD k a p r) * ∑ p ∈ range uO, UC p w * ∑ r ∈ range uO, UC r z * cD l b p r = ∑ x ∈ range uO, ∑ x_1 ∈ range uO, ∑ x_2 ∈ range uO, ∑ x_3 ∈ range uO, cD k a x x_1 * cD l b x_2 x_3 * (UC x u * UC x_1 v * UC x_2 w * UC x_3 z) -/ sr
lemma UD_ex (k a l b u v w z) : UD k a u z * UD l b w v = tr4 (fun p r q s => cD k a p s * cD l b q r) u v w z := by
  rw [UD_dir, tr4, s4_23, s4_34, s4_23]; /-> ⊢ (s4 uO fun p q r s => cD k a p s * cD l b r q * (UC p u * UC s z * UC r w * UC q v)) = … -/ exact s4_congr fun _ _ _ _ _ _ _ _ => by ring
lemma wick {ι : Type} [Fintype ι] {m} (C : CAR ι m) {Ψ} (n : Ψ ⬝ᵥ Ψ = cZn) (m1 : ∀ {p r}, p < m → r < m → C.b p Ψ ⬝ᵥ C.b r Ψ = cM1 p r ∧ Ψ ⬝ᵥ C.b r (C.b p Ψ) = 0)
    (m2 : ∀ {p q r s}, p < m → q < m → r < m → s < m → C.b q (C.b p Ψ) ⬝ᵥ C.b s (C.b r Ψ) = cM2 p q r s ∧ Ψ ⬝ᵥ C.b s (C.b r (C.b q (C.b p Ψ))) = cT p q r s ∧ C.b s Ψ ⬝ᵥ C.b r (C.b q (C.b p Ψ)) = 0)
    {p r} (a : p < m) (c : r < m) : (C.flip uOc).b p Ψ ⬝ᵥ (C.flip uOc).b r Ψ = cG p r + cZn * cN p r / 2 ∧ ∀ q < m, ∀ s < m, (C.flip uOc).b q ((C.flip uOc).b p Ψ) ⬝ᵥ (C.flip uOc).b s ((C.flip uOc).b r Ψ) =
      cNO p q r s + (cN p r * cG q s + cG p r * cN q s - cN p s * cG q r - cG p s * cN q r) := by
  have z1 := fun {p r} a b => (dotProduct_comm _ _).trans (@m1 p r a b).2
  --> z1 : ∀ {p r : ℕ}, p < m → r < m → (C.b r) ((C.b p) Ψ) ⬝ᵥ Ψ = 0
  have z2 := fun {p q r s} a b c d => (dotProduct_comm _ _).trans (@m2 p q r s a b c d).2.1
  --> z2 : ∀ {p q r s : ℕ}, p < m → q < m → r < m → s < m → (C.b s) ((C.b r) ((C.b q) ((C.b p) Ψ))) ⬝ᵥ Ψ = cT p q r s
  have z3 := fun {p q r s} a b c d => (dotProduct_comm _ _).trans (@m2 p q r s a b c d).2.2
  --> z3 : ∀ {p q r s : ℕ}, p < m → q < m → r < m → s < m → (C.b r) ((C.b q) ((C.b p) Ψ)) ⬝ᵥ (C.b s) Ψ = 0
  have d1 : ∀ {p q}, uOc p = 0 → ¬uOc q = 0 → dl p q = 0 := fun a b => if_neg (by rintro rfl; /-> a : uOc p✝ = 0;  b : ¬uOc p✝ = 0  ⊢ False -/ contradiction)
  have d2 : ∀ {p q}, ¬uOc p = 0 → uOc q = 0 → dl p q = 0 := fun a b => if_neg (by rintro rfl; /-> a : ¬uOc p✝ = 0;  b : uOc p✝ = 0  ⊢ False -/ contradiction)
  have e : ∀ p r, cN p r = if uOc p = 0 ∨ uOc r = 0 then 0 else dl p r := fun _ _ => rfl
  simp only [C.adj'] at m1 m2 z1 z2 z3; simp only [CAR.flip, cNO, cNv, cNo, cG, e]; refine ⟨?_, fun q b s d => ?_⟩
  --> m1 : ∀ {p r : ℕ}, p < m → r < m → Ψ ⬝ᵥ (C.c p) ((C.b r) Ψ) = cM1 p r ∧ Ψ ⬝ᵥ (C.b r) ((C.b p) Ψ) = 0
  --> m2 : ∀ {p q r s : ℕ}, p < m → q < m → r < m → s < m → Ψ ⬝ᵥ (C.c p) ((C.c q) ((C.b s) ((C.b r) Ψ))) = cM2 p q r s ∧ … ∧ Ψ ⬝ᵥ (C.c s) ((C.b r) ((C.b q) ((C.b p) Ψ))) = 0
  --> z1 : ∀ {p r : ℕ}, p < m → r < m → Ψ ⬝ᵥ (C.c p) ((C.c r) Ψ) = 0
  --> z2 : ∀ {p q r s : ℕ}, p < m → q < m → r < m → s < m → Ψ ⬝ᵥ (C.c p) ((C.c q) ((C.c r) ((C.c s) Ψ))) = cT p q r s
  --> z3 : ∀ {p q r s : ℕ}, p < m → q < m → r < m → s < m → Ψ ⬝ᵥ (C.c p) ((C.c q) ((C.c r) ((C.b s) Ψ))) = 0
  --> ⊢ (if uOc p = 0 then C.b p else C.c p) Ψ ⬝ᵥ (if uOc r = 0 then C.b r else C.c r) Ψ = (if uOc p = 0 then if uOc r = 0 then cM1 p r else 0 else if uOc r = 0 then 0 else -cM1 r p) + (cZn * if uOc p = 0 ∨ uOc r = 0 then 0 else dl p r) / 2 + (cZn * if uOc p = 0 ∨ uOc r = 0 then 0 else dl p r) / 2
  · by_cases P : uOc p = 0 <;> by_cases R : uOc r = 0 <;>
      simp only [P, R, if_true, if_false, or_true, or_false, C.adj, C.adj', C.bc, dotProduct_sub, dotProduct_smul, smul_eq_mul, dlm_lt, a, c, m1, z1, n] <;> ring
  --> m1 : ∀ {p r : ℕ}, p < m → r < m → Ψ ⬝ᵥ (C.c p) ((C.b r) Ψ) = cM1 p r ∧ Ψ ⬝ᵥ (C.b r) ((C.b p) Ψ) = 0
  --> m2 : ∀ {p q r s : ℕ}, p < m → q < m → r < m → s < m → Ψ ⬝ᵥ (C.c p) ((C.c q) ((C.b s) ((C.b r) Ψ))) = cM2 p q r s ∧ … ∧ Ψ ⬝ᵥ (C.c s) ((C.b r) ((C.b q) ((C.b p) Ψ))) = 0
  --> z1 : ∀ {p r : ℕ}, p < m → r < m → Ψ ⬝ᵥ (C.c p) ((C.c r) Ψ) = 0
  --> z2 : ∀ {p q r s : ℕ}, p < m → q < m → r < m → s < m → Ψ ⬝ᵥ (C.c p) ((C.c q) ((C.c r) ((C.c s) Ψ))) = cT p q r s
  --> z3 : ∀ {p q r s : ℕ}, p < m → q < m → r < m → s < m → Ψ ⬝ᵥ (C.c p) ((C.c q) ((C.c r) ((C.b s) Ψ))) = 0
  --> q : ℕ;  b : q < m;  s : ℕ;  d : s < m  ⊢ (long)
  by_cases P : uOc p = 0 <;> by_cases Q : uOc q = 0 <;> by_cases R : uOc r = 0 <;> by_cases S : uOc s = 0 <;>
    simp only [P, Q, R, S, if_true, if_false, or_true, or_false, C.adj, C.adj'] <;>
    simp only [C.bc, map_sub, map_smul, dotProduct_sub, dotProduct_smul, smul_eq_mul, dlm_lt, a, b, c, d, m1, m2, z1, z2, z3, n, d1, d2, P, Q, R, S, not_false_eq_true] <;> ring
variable [HF]
lemma cT_f {p q r s} (h : cT p q r s ≠ 0) : cT p q r s = -cT q p r s ∧ cT p q r s = -cT p r q s ∧ cT p q r s = -cT p q s r ∧ (∀ t < 2, cQ t p + cQ t q + cQ t r + cQ t s = 0) ∧
    ∑ k ∈ range (tN p q), (if tL p q k = r * (uO * 2) + s then 1 else 0 : ℝ) = 1 := by
  have a : cI p q r s ≠ 0 := fun e => h (if_pos e); obtain ⟨b, c, d, e⟩ := (ite_ne_right_iff.1 a).1; /-> b : p < uA * 2;  c : q < uA * 2;  d : r < uA * 2;  e : s < uA * 2 -/ exact (fCT p b q c r d s e).resolve_left a
lemma cT_a (p q r s) : cT p q r s = -cT q p r s ∧ cT p q r s = -cT p r q s ∧ cT p q r s = -cT p q s r := by
  have k : ∀ {a b : ℝ}, (a ≠ 0 → a = -b) → (b ≠ 0 → b = -a) → a = -b := by grind
  exact ⟨k (cT_f · |>.1) (cT_f · |>.1), k (cT_f · |>.2.1) (cT_f · |>.2.1), k (cT_f · |>.2.2.1) (cT_f · |>.2.2.1)⟩
lemma cM2_e {p q} (a : p < uO * 2) (b : q < uO * 2) (r s) : cM2 p q r s = (∑ u ∈ range (uO * 2), ∑ v ∈ range (uO * 2), cT p q u v * cT r s u v) / 2 := by
  rw [← sum_dm, ← sparse _ (fCU.1 p a q b) fun k _ => or_iff_not_imp_left.2 fun h => by simpa only [Nat.div_add_mod'] using (cT_f (left_ne_zero_of_mul h)).2.2.2.2]; /-> ⊢ cM2 p q r s = (∑ k ∈ range (tN p q), cT p q (tL p q k / (uO * 2)) (tL p q k % (uO * 2)) * cT r s (tL p q k / (uO * 2)) (tL p q k % (uO * 2))) / 2 -/ rfl
lemma cL4_e (u v w z) : cL4 u v w z = tr4 cL0 u v w z := by
  have k : ∀ u (f : ℕ → ℝ), (∀ p < uO, ¬p < uA → f p = 0) → ∑ k ∈ range (SN u), UC (SI u k) u * f (SI u k) = ∑ p ∈ range uO, UC p u * f p := fun u f e => by
    --> f : ℕ → ℝ;  e : ∀ p < uO, ¬p < uA → f p = 0
    --> ⊢ ∑ k ∈ range (SN u), UC (SI u k) u * f (SI u k) = ∑ p ∈ range uO, UC p u * f p
    unfold SN SI; split_ifs with h; swap; /-> h : ¬u < uT  ⊢ ∑ x ∈ range uO, UC x u * f x = ∑ x ∈ range uO, UC x u * f x -/ rfl
    --> h : u < uT  ⊢ ∑ x ∈ range (sN u), UC (sI u x) u * f (sI u x) = ∑ p ∈ range uO, UC p u * f p
    refine sparse (fun p => UC p u * f p) (fCS u h).1 fun p l => ?_; by_cases a : p < uA
    --> p : ℕ;  l : p < uO;  a : p < uA
    --> ⊢ UC p u * f p = 0 ∨ (∑ k ∈ range (sN u), if sI u k = p then 1 else 0) = 1
    · exact ((fCS u h).2 p a).symm.imp_left (mul_eq_zero_of_left · _)
    --> p : ℕ;  l : p < uO;  a : ¬p < uA
    --> ⊢ UC p u * f p = 0 ∨ (∑ k ∈ range (sN u), if sI u k = p then 1 else 0) = 1
    · exact .inl (mul_eq_zero_of_right _ (e p l a))
  have o : ∀ {u} {f : ℕ → ℝ}, (∀ p < uO, f p = 0) → ∑ k ∈ range (SN u), UC (SI u k) u * f (SI u k) = 0 := fun {u f} e => (k u f fun p l _ => e p l).trans (sum_eq_zero fun p l => mul_eq_zero_of_right _ (e p (mem_range.1 l)))
  refine Eq.trans (b := ∑ k ∈ range (SN u), UC (SI u k) u * cL3 v w z (SI u k)) (ite_eq_right_iff.2 (by rintro (e | e | e) <;> simp [cL3, cL2, cL1, e])) ?_
  --> ⊢ ∑ k ∈ range (SN u), UC (SI u k) u * cL3 v w z (SI u k) = tr4 cL0 u v w z
  refine (k u (cL3 v w z) fun p a n => o fun r b => o fun q c => o fun s d => (fCL p a r b q c s d).resolve_left (by omega)).trans (rcong fun p a => ?_)
  --> p : ℕ;  a : p < uO
  --> ⊢ UC p u * cL3 v w z p = ∑ q ∈ range uO, ∑ r ∈ range uO, ∑ s ∈ range uO, (fun p r q s => cL0 p r q s * (UC p u * UC r v * UC q w * UC s z)) p q r s
  rw [cL3, k v (cL2 w z p) fun r b n => o fun q c => o fun s d => (fCL p a r b q c s d).resolve_left (by omega), mul_sum]; refine rcong fun r b => ?_
  --> r : ℕ;  b : r < uO  ⊢ UC p u * (UC r v * cL2 w z p r) = ∑ r_1 ∈ range uO, ∑ s ∈ range uO, … p r r_1 s
  rw [cL2, k w (cL1 z p r) fun q c n => o fun s d => (fCL p a r b q c s d).resolve_left (by omega), mul_sum, mul_sum]; refine rcong fun q c => ?_
  --> q : ℕ;  c : q < uO  ⊢ UC p u * (UC r v * (UC q w * cL1 z p r q)) = ∑ s ∈ range uO, … p r q s
  rw [cL1, k z (cL0 p r q) fun s d n => (fCL p a r b q c s d).resolve_left (by omega)]; /-> ⊢ UC p u * (UC r v * (UC q w * ∑ p_1 ∈ range uO, UC p_1 z * cL0 p r q p_1)) = … -/ sr
open CAR in
lemma cid_state {ι : Type} [Fintype ι] (C : CAR ι (uO * 2)) {Ω} (z : ∀ p, C.b p Ω = 0) : ∃ χ, C.Eig 1 4 χ ∧ (C.flip uOc).Num (fun t => if t = 0 then 7 else 17) (Ω + χ) ∧
    ∀ {p q r s}, p < uO * 2 → q < uO * 2 → r < uO * 2 → s < uO * 2 → C.b s (C.b r (C.b q (C.b p χ))) = cT p q r s • Ω := by
  let X1 := fun p q r => C.up 1 fun s => cT p q r s • Ω; let X2 := fun p q => C.up 2 (X1 p q); let X3 := fun p => C.up 3 (X2 p)
  have e0 : C.Eig 1 0 Ω := by simp [Eig, z]
  have e1 : ∀ p q r, C.Eig 1 1 (X1 p q r) := fun _ _ _ => .up fun _ h => (e0.smul _).c h
  have e2 : ∀ p q, C.Eig 1 2 (X2 p q) := fun _ _ => .up fun _ h => (e1 ..).c h
  have e3 : ∀ p, C.Eig 1 3 (X3 p) := fun _ => .up fun _ h => (e2 ..).c h
  have ng : ∀ {n} {u v : ℕ → ι → ℝ}, (∀ p, u p = -v p) → C.up n u = -C.up n v := fun h => by simp [up, h]
  have b1 : ∀ p q r, ∀ s < uO * 2, C.b s (X1 p q r) = cT p q r s • Ω := fun p q r _ h => b_up (u := fun s => cT p q r s • Ω) h (e0.smul _) (by simp [z])
  have b2 : ∀ p q, ∀ r < uO * 2, C.b r (X2 p q) = X1 p q r := fun p q r h => b_up h (e1 p q r) fun s k => by rw [b1 _ _ _ _ h, b1 _ _ _ _ k, (cT_a ..).2.2, neg_smul]
  have b3 : ∀ p, ∀ q < uO * 2, C.b q (X3 p) = X2 p q := fun p q h => b_up h (e2 p q) fun s k => by rw [b2 _ _ _ h, b2 _ _ _ k]; /-> p q : ℕ;  h : q < uO * 2;  s : ℕ;  k : s < uO * 2  ⊢ X1 p s q = -X1 p q s -/ exact ng fun _ => by rw [(cT_a ..).2.1, neg_smul]
  have b4 : ∀ p < uO * 2, C.b p (C.up 4 X3) = X3 p := fun p h => b_up h (e3 p) fun s k => by rw [b3 _ _ h, b3 _ _ k]; /-> p : ℕ;  h : p < uO * 2;  s : ℕ;  k : s < uO * 2  ⊢ X2 s p = -X2 p s -/ exact ng fun _ => ng fun _ => by rw [(cT_a ..).1, neg_smul]
  refine ⟨C.up 4 X3, .up fun _ h => (e3 _).c h, fun t k => ?_, fun a b c d => by rw [b4 _ a, b3 _ _ b, b2 _ _ _ c, b1 _ _ _ _ d]⟩
  --> t : ℕ;  k : t < 2
  --> ⊢ (C.flip uOc).Eig (fun p => dl (p % 2) t) ((fun t => if t = 0 then 7 else 17) t) (Ω + C.up 4 X3)
  have o : (C.flip uOc).Eig (cW t) (if t = 0 then 7 else 17) Ω := by
    have := fCU.2 t k; push_cast at this; rw [Eig, ← this, sum_smul]; refine rcong fun p h => ?_; simp only [CAR.flip]; /-> this : (∑ p ∈ range (uO * 2), if uOc p = 0 then 0 else cW t p) = if t = 0 then 7 else 17;  p : ℕ;  h : p < uO * 2  ⊢ cW t p • (if uOc p = 0 then C.c p else C.b p) ((if uOc p = 0 then C.b p else C.c p) Ω) = (if uOc p = 0 then 0 else cW t p) • Ω -/ split_ifs <;> simp [z, C.bc, dlm, h]
  beta_reduce; generalize (if t = 0 then 7 else 17 : ℝ) = n at o ⊢
  --> n : ℝ;  o : (C.flip uOc).Eig (cW t) n Ω  ⊢ (C.flip uOc).Eig (fun p => dl (p % 2) t) n (Ω + C.up 4 X3)
  have u : ∀ {l n u}, (∀ p, (C.flip uOc).Eig (cW t) (l - cQ t p) (u p)) → (C.flip uOc).Eig (cW t) l (C.up n u) := fun {l n u} h => .up fun p a => by
    --> o : (C.flip uOc).Eig (cW t) n✝ Ω;  l : ℝ;  u : ℕ → ι → ℝ
    --> h : ∀ (p : ℕ), (C.flip uOc).Eig (cW t) (l - cQ t p) (u p);  p : ℕ;  a : p < uO * 2
    --> ⊢ (C.flip uOc).Eig (cW t) l ((C.c p) (u p))
    by_cases e : uOc p = 0
    --> e : uOc p = 0
    · rw [show C.c p = (C.flip uOc).c p from (if_pos e).symm]; /-> ⊢ (C.flip uOc).Eig (cW t) l (((C.flip uOc).c p) (u p)) -/ exact (h p).c a (by simp [cQ, e])
    --> e : ¬uOc p = 0
    · rw [show C.c p = (C.flip uOc).b p from (if_neg e).symm]; /-> ⊢ (C.flip uOc).Eig (cW t) l (((C.flip uOc).b p) (u p)) -/ exact (h p).b a (by simp [cQ, e])
  refine o.add (u fun p => u fun q => u fun r => u fun s => ?_); by_cases e : cT p q r s = 0
  --> p q r s : ℕ;  e : cT p q r s = 0
  --> ⊢ (C.flip uOc).Eig (cW t) (n - cQ t p - cQ t q - cQ t r - cQ t s) (cT p q r s • Ω)
  · rw [e, zero_smul]; /-> ⊢ (C.flip uOc).Eig (cW t) (n - cQ t p - cQ t q - cQ t r - cQ t s) 0 -/ exact .zero
  --> p q r s : ℕ;  e : ¬cT p q r s = 0
  --> ⊢ (C.flip uOc).Eig (cW t) (n - cQ t p - cQ t q - cQ t r - cQ t s) (cT p q r s • Ω)
  rw [show n - cQ t p - cQ t q - cQ t r - cQ t s = n by linarith [(cT_f e).2.2.2.1 t k]]; /-> ⊢ (C.flip uOc).Eig (cW t) n (cT p q r s • Ω) -/ exact o.smul _
open CAR in
theorem cid : ∃ (ι : Type) (_ : Fintype ι) (A : CAR ι (uO * 2)) (Ψ : ι → ℝ), A.Num (fun t => if t = 0 then 7 else 17) Ψ ∧ Ψ ⬝ᵥ Ψ = cZn ∧
    (∀ s < 2, ∀ p < uO, ∀ r < uO, A.b (p * 2 + s) Ψ ⬝ᵥ A.b (r * 2 + s) Ψ = cD 2 s p r) ∧ ∀ u v w z, Ga u v w z = tr4 (A.DD Ψ) u v w z := by
  obtain ⟨ι, f, C, Ω, n, z⟩ := car_ex (uO * 2); obtain ⟨χ, e4, nu, t⟩ := cid_state C z
  --> ι : Type;  f : Fintype ι;  C : CAR ι (uO * 2);  Ω : ι → ℝ;  n : Ω ⬝ᵥ Ω = 1
  --> z : ∀ (p : ℕ), (C.b p) Ω = 0;  χ : ι → ℝ;  e4 : C.Eig 1 4 χ
  --> nu : (C.flip uOc).Num (fun t => if t = 0 then 7 else 17) (Ω + χ)
  --> t : ∀ {p q r s : ℕ}, p < uO * 2 → q < uO * 2 → r < uO * 2 → s < uO * 2 → (C.b s) ((C.b r) ((C.b q) ((C.b p) χ))) = cT p q r s • Ω
  have e0 : C.Eig 1 0 Ω := by simp [Eig, z]
  have e3 := fun {p} (a : p < _) => e4.b (k := 3) a
  --> e3 : ∀ {p : ℕ}, p < uO * 2 → C.Eig 1 3 ((C.b p) χ)
  have e2 := fun {p q} (a : p < _) (b : q < _) => (e3 a).b (k := 2) b
  --> e2 : ∀ {p q : ℕ}, p < uO * 2 → q < uO * 2 → C.Eig 1 2 ((C.b q) ((C.b p) χ))
  have e1 := fun {p q r} (a : p < _) (b : q < _) (c : r < _) => (e2 a b).b (k := 1) c
  --> e1 : ∀ {p q r : ℕ}, p < uO * 2 → q < uO * 2 → r < uO * 2 → C.Eig 1 1 ((C.b r) ((C.b q) ((C.b p) χ)))
  have ip : ∀ {l u v} {f : ℕ → ℝ}, C.Eig 1 l v → l ≠ 0 → (∀ p < uO * 2, C.b p u ⬝ᵥ C.b p v = f p) → u ⬝ᵥ v = (∑ p ∈ range (uO * 2), f p) / l := fun h k e => by
    --> l✝ : ℝ;  f✝ : ℕ → ℝ;  h : C.Eig 1 l✝ v✝;  k : l✝ ≠ 0
    --> e : ∀ p < uO * 2, (C.b p) u✝ ⬝ᵥ (C.b p) v✝ = f✝ p  ⊢ u✝ ⬝ᵥ v✝ = (∑ p ∈ range (uO * 2), f✝ p) / l✝
    rw [eq_div_iff k, mul_comm, ← h.ip]; /-> ⊢ ∑ p ∈ range (uO * 2), 1 p * (C.b p) u✝ ⬝ᵥ (C.b p) v✝ = ∑ p ∈ range (uO * 2), f✝ p -/ exact rcong fun p a => (one_mul _).trans (e p a)
  have m2 : ∀ {p q r s}, p < uO * 2 → q < uO * 2 → r < uO * 2 → s < uO * 2 → C.b q (C.b p χ) ⬝ᵥ C.b s (C.b r χ) = cM2 p q r s := fun a b c d => by
    --> p✝ q✝ r✝ s✝ : ℕ;  a : p✝ < uO * 2;  b : q✝ < uO * 2;  c : r✝ < uO * 2;  d : s✝ < uO * 2
    --> ⊢ (C.b q✝) ((C.b p✝) χ) ⬝ᵥ (C.b s✝) ((C.b r✝) χ) = cM2 p✝ q✝ r✝ s✝
    rw [cM2_e a b]; /-> ⊢ … = (∑ u ∈ range (uO * 2), ∑ v ∈ range (uO * 2), cT p✝ q✝ u v * cT r✝ s✝ u v) / 2 -/ exact ip (e2 c d) two_ne_zero fun u e => (ip (e1 c d e) one_ne_zero fun v f => by simp [t a b e f, t c d e f, n, mul_comm]).trans (div_one _)
  have m1 : ∀ {p r}, p < uO * 2 → r < uO * 2 → C.b p χ ⬝ᵥ C.b r χ = cM1 p r := fun a c => ip (e3 c) three_ne_zero fun q b => m2 a b c b
  have m0 : (Ω + χ) ⬝ᵥ (Ω + χ) = cZn := by simp [cZn, n, e0.orth e4, e4.orth e0, ip e4 four_ne_zero fun p a => m1 a a]
  have w := @wick ι f _ C _ m0 (fun a c => by simp [z, m1 a c, e0.orth (e2 a c), e4.orth (e2 a c)]) fun a b c d => by simp [z, m2 a b c d, t a b c d, n, e4.orth e0, (e3 d).orth (e1 a b c)]
  --> w : ∀ {p r : ℕ}, p < uO * 2 → r < uO * 2 → ((C.flip uOc).b p) (Ω + χ) ⬝ᵥ ((C.flip uOc).b r) (Ω + χ) = cG p r + cZn * cN p r / 2 ∧ ∀ q < uO * 2, ∀ s < uO * 2, ((C.flip uOc).b q) (((C.flip uOc).b p) (Ω + χ)) ⬝ᵥ ((C.flip uOc).b s) (((C.flip uOc).b r) (Ω + χ)) = cNO p q r s + (cN p r * cG q s + cG p r * cN q s - cN p s * cG q r - cG p s * cN q r)
  refine ⟨ι, f, _, _, nu, m0, fun s k p a r b => (w (by omega) (by omega)).1, fun u v x y => ?_⟩
  --> u v x y : ℕ  ⊢ Ga u v x y = tr4 ((C.flip uOc).DD (Ω + χ)) u v x y
  simp only [Ga, UT, add_mul, mul_add, UD_dir _ _ _ _ u v x y, UD_ex _ _ _ _ u v x y, cL4_e, tr4, sub_eq_iff_eq_add, s4_add]; refine s4_congr fun p a r b q c s d => ?_
  --> p : ℕ;  a : p < uO;  r : ℕ;  b : r < uO;  q : ℕ;  c : q < uO;  s : ℕ;  d : s < uO  ⊢ (long)
  rw [DD, rcong fun i k => rcong fun j l => (w (p := p * 2 + i) (r := r * 2 + i) (by omega) (by omega)).2 (q * 2 + j) (by omega) (s * 2 + j) (by omega)]
  have o : ∀ p r, cN (p * 2 + 0) (r * 2 + 1) = 0 ∧ cN (p * 2 + 1) (r * 2 + 0) = 0 := fun p r => by unfold cN; /-> a : p✝ < uO;  b : r✝ < uO  ⊢ (if uOc (p * 2 + 0) = 0 ∨ uOc (r * 2 + 1) = 0 then 0 else if p * 2 + 0 = r * 2 + 1 then 1 else 0) = 0 ∧ (if uOc (p * 2 + 1) = 0 ∨ uOc (r * 2 + 0) = 0 then 0 else if p * 2 + 1 = r * 2 + 0 then 1 else 0) = 0 -/ constructor <;> split_ifs <;> first | rfl | omega
  simp only [cL0, cD, sum_range_succ _ 1, sum_range_one, o, if_true, one_ne_zero, if_false]; ring
end
end PartCid
section PartV1
open MeasureTheory ComplexConjugate Finset Numerics
noncomputable section
attribute [-simp] Complex.coe_smul
lemma HH_comm (u v s : ℂ) (p q) : HH u v s p q = HH v u s q p := by unfold HH; rw [min_comm]; /-> ⊢ ∑ k ∈ range (min q p + 1), ↑k.factorial * ↑(p.choose k) * ↑(q.choose k) * s ^ k * (u ^ (p - k) * v ^ (q - k)) = ∑ k ∈ range (min q p + 1), ↑k.factorial * ↑(q.choose k) * ↑(p.choose k) * s ^ k * (v ^ (q - k) * u ^ (p - k)) -/ sr
lemma HH_shift (a u v s : ℂ) {P N} (h : P < N) (Q) : HH (a + u) v s P Q = ∑ d ∈ range N, P.choose d * a ^ d * HH u v s (P - d) Q := by
  simp only [fun u p => HH_ext u v s p Q (Q + 1) (by omega), mul_sum]; refine Eq.trans (scong fun k => ?_) sum_comm
  --> k : ℕ
  --> ⊢ ↑k.factorial * ↑(P.choose k) * ↑(Q.choose k) * s ^ k * ((a + u) ^ (P - k) * v ^ (Q - k)) = ∑ y ∈ range N, ↑(P.choose y) * a ^ y * (↑k.factorial * ↑((P - y).choose k) * ↑(Q.choose k) * s ^ k * (u ^ (P - y - k) * v ^ (Q - k)))
  have e : ∀ d, (P.choose d * (P - d).choose k : ℂ) = P.choose k * (P - k).choose d := fun d => by
    --> d : ℕ  ⊢ ↑(P.choose d) * ↑((P - d).choose k) = ↑(P.choose k) * ↑((P - k).choose d)
    have a := Nat.choose_mul (n := P) (Nat.le_add_right d k); have b := Nat.choose_mul (n := P) (Nat.le_add_left k d)
    --> a : P.choose (d + k) * (d + k).choose d = P.choose d * (P - d).choose (d + k - d)
    --> b : P.choose (d + k) * (d + k).choose k = P.choose k * (P - k).choose (d + k - k)
    rw [Nat.add_sub_cancel_left, Nat.choose_symm_add, b, Nat.add_sub_cancel] at a; /-> a : P.choose k * (P - k).choose d = P.choose d * (P - d).choose k -/ exact_mod_cast a.symm
  rw [add_pow, sum_subset (range_subset_range.2 (show P - k + 1 ≤ N by omega)) fun d _ l => by rw [Nat.choose_eq_zero_of_lt (by simpa using l)]; /-> d : ℕ;  x✝ : d ∈ range N;  l : d ∉ range (P - k + 1)  ⊢ a ^ d * u ^ (P - k - d) * ↑0 = 0 -/ simp]
  --> ⊢ … * ((∑ x ∈ range N, a ^ x * u ^ (P - k - x) * ↑((P - k).choose x)) * v ^ (Q - k)) = …
  sx; refine scong fun d => ?_; rw [Nat.sub_right_comm]; /-> d : ℕ  ⊢ ↑k.factorial * (↑(P.choose k) * (↑(Q.choose k) * (s ^ k * (a ^ d * (u ^ (P - d - k) * (↑((P - k).choose d) * v ^ (Q - k))))))) = ↑(P.choose d) * (a ^ d * (↑k.factorial * (↑((P - d).choose k) * (↑(Q.choose k) * (s ^ k * (u ^ (P - d - k) * v ^ (Q - k))))))) -/ linear_combination -(k.factorial * Q.choose k * s ^ k * a ^ d * u ^ (P - d - k) * v ^ (Q - k)) * e d
def kmon (m n l : ℕ) (k : Space) : ℂ := (Complex.I / 2 * ww k) ^ m * (Complex.I / 2 * wb k) ^ n * (Complex.I * k 2) ^ l
def kgp (a c u v : ℝ) : GP := ⟨a, c, Complex.I / 2 * v, Complex.I / 2 * u, 0, 0⟩
def kq (s r : ℕ) : GP := kgp (1 / pA s r / 4) (1 / pZ s r / 4) (hB2 s r) (hB1 s r)
lemma GP.Pos.hc {g : GP} (h : g.Pos) (X p q v) : HC (fun x => mon X p q v x * g.f x) (∫ x, mon X p q v x * g.f x) := ⟨by simpa only [h.ap] using (pg g X p q v).int1, rfl⟩
lemma pw_gp (g : GP) (k x) : pw k x * g.f x = GP.f ⟨g.a, g.c, Complex.I / 2 * wb k + g.b1, Complex.I / 2 * ww k + g.b2, Complex.I * k 2 + g.b3, g.e⟩ x := by
  simp only [pw, GP.f, ← Complex.exp_add]; refine congrArg _ ?_; simp [PiLp.inner_apply, Fin.sum_univ_three, ww, wb]; linear_combination Complex.I * k 1 * x 1 * Complex.I_sq
lemma k_sq (k : Space) : (k 0 : ℂ) ^ 2 + (k 1 : ℂ) ^ 2 = -(Complex.I ^ 2 * (ww k * wb k)) ∧ (k 2 : ℂ) ^ 2 = -(Complex.I * k 2) ^ 2 := by simp [ww_wb, mul_pow]
lemma mon_ft {s r} (h : (crs s r).Pos) {P Q M N} (p : P < M) (q : Q < N) (V k) : HC (fun x => mon (sX s) P Q V x * (pw k x * (crs s r).f x))
    (∑ d ∈ range M, ∑ e ∈ range N, ∑ j ∈ range (V + 1), hXY s r P Q d e * hZZ s r V j * (kmon d e (V - j) k * (kq s r).f k)) := by
  simp only [pw_gp]; refine (GP.Pos.hc (by exact h) _ P Q V).congr (fun _ => rfl) ?_
  --> ⊢ ∫ (x : Space), mon (↑(sX s)) P Q V x * { a := (crs s r).a, c := (crs s r).c, b1 := Complex.I / 2 * wb k + (crs s r).b1, b2 := Complex.I / 2 * ww k + (crs s r).b2, b3 := Complex.I * ↑(k.ofLp 2) + (crs s r).b3, e := (crs s r).e }.f x = ∑ d ∈ range M, …
  rw [GP.Pos.int (by exact h)]; simp only [crs, add_zero]
  rw [show Complex.exp _ = Complex.exp (pB s r * (pB s r + pD s r) / pA s r - pE s r) * (kq s r).f k by
    rw [GP.f, ← Complex.exp_add, (k_sq k).1, (k_sq k).2]; refine congrArg _ ?_; simp only [kq, kgp, hB1, hB2]; push_cast; /-> ⊢ … - ↑(pE s r) = … - ↑(pE s r) + (Complex.I / 2 * (↑(pB s r) / ↑(pA s r)) * ww k + Complex.I / 2 * ((↑(pB s r) + ↑(pD s r)) / ↑(pA s r)) * wb k + 0 * ↑(k.ofLp 2) - 1 / ↑(pA s r) / 4 * -(Complex.I ^ 2 * (ww k * wb k)) - 1 / ↑(pZ s r) / 4 * -(Complex.I * ↑(k.ofLp 2)) ^ 2 - 0) -/ ring]
  --> ⊢ HH ((Complex.I / 2 * ww k + (↑(pB s r) + ↑(pD s r))) / ↑(pA s r) - ↑(sX s)) ((Complex.I / 2 * wb k + ↑(pB s r)) / ↑(pA s r) - ↑(sX s)) (1 / ↑(pA s r)) P Q * He (Complex.I * ↑(k.ofLp 2) / (2 * ↑(pZ s r))) (1 / (2 * ↑(pZ s r))) V * (↑(Real.pi / pA s r * √(Real.pi / pZ s r)) * (Complex.exp (↑(pB s r) * (↑(pB s r) + ↑(pD s r)) / ↑(pA s r) - ↑(pE s r)) * (kq s r).f k)) = …
  simp only [add_div (Complex.I / 2 * _), add_sub_assoc, HH_shift _ _ _ _ p, HH_comm _ (Complex.I / 2 * wb k / _ + _), HH_shift _ _ _ _ q, HH_comm (pB s r / pA s r - sX s : ℂ)]
  --> ⊢ (∑ x ∈ range M, ↑(P.choose x) * (Complex.I / 2 * ww k / ↑(pA s r)) ^ x * ∑ x_1 ∈ range N, ↑(Q.choose x_1) * (Complex.I / 2 * wb k / ↑(pA s r)) ^ x_1 * HH ((↑(pB s r) + ↑(pD s r)) / ↑(pA s r) - ↑(sX s)) (↑(pB s r) / ↑(pA s r) - ↑(sX s)) (1 / ↑(pA s r)) (P - x) (Q - x_1)) * … * … = …
  have e : ∀ u v s p q, (NHH u v s p q : ℂ) = HH (u : ℂ) v s p q := by simp [NHH, HH, FC_e, CH_e]
  simp only [He, hXY, hZZ, hPf, hB1, hB2, CH_e, DF_e, kmon]; push_cast [e]
  generalize Complex.I / 2 * ww k = a; generalize Complex.I / 2 * wb k = b; generalize (2 * pZ s r : ℂ) = c; /-> a b c : ℂ  ⊢ (long) -/ sr
lemma k_int {a c : ℝ} (ha : 0 < a) (hc : 0 < c) (u v : ℝ) (M N L) : HC (fun k => kmon M N L k * (kgp (a / 4) (c / 4) u v).f k)
    (DF L * ∑ j ∈ range (min M N + 1), FC j * CH M j * CH N j * (u ^ (M - j) * v ^ (N - j)) *
      (Real.pi / (a / 4) * √(Real.pi / (c / 4)) * Real.exp (u * v * (-1 / a)) * (-1 / a) ^ (j + (M - j) + (N - j)) * (-2 / c) ^ (L / 2)) : ℝ) := by
  have h : (kgp (a / 4) (c / 4) u v).Pos := ⟨div_pos ha four_pos, div_pos hc four_pos⟩
  refine ((h.hc 0 M N L).cmul ((Complex.I / 2) ^ M * (Complex.I / 2) ^ N * Complex.I ^ L)).congr (fun k => by simp only [kmon, mon, mul_pow, sub_zero]; ring) ?_
  --> ⊢ (Complex.I / 2) ^ M * (Complex.I / 2) ^ N * Complex.I ^ L * ∫ (x : Space), mon 0 M N L x * (kgp (a / 4) (c / 4) u v).f x = …
  rw [h.int]; simp only [kgp, zero_div, He_zero, DF_e, FC_e, CH_e, HH, sub_zero]
  rcases Nat.even_or_odd' L with ⟨l, rfl | rfl⟩; swap; rw [df_odd (by omega)]; /-> l : ℕ  ⊢ (long) -/ simp
  --> l : ℕ  ⊢ (long)
  push_cast
  rw [Nat.mul_div_cancel_left _ two_pos, show (-1 / a : ℂ) = (Complex.I / 2) ^ 2 / (a / 4) by rw [div_pow, Complex.I_sq]; ring, show (-2 / c : ℂ) = Complex.I ^ 2 / (2 * (c / 4)) by rw [Complex.I_sq]; /-> ⊢ -2 / ↑c = -1 / (2 * (↑c / 4)) -/ ring]
  generalize Complex.I / 2 = i; generalize (a / 4 : ℂ) = A; generalize (2 * (c / 4) : ℂ) = C
  --> i A C : ℂ  ⊢ (long)
  rw [show i * v * (i * u) / A + 0 ^ 2 / (4 * (c / 4)) = u * v * (i ^ 2 / A) by ring]
  sx; refine rcong fun j l => ?_
  --> j : ℕ;  l : j < min M N + 1  ⊢ (long)
  obtain ⟨m, rfl⟩ := Nat.exists_eq_add_of_le (show j ≤ M by omega); obtain ⟨n, rfl⟩ := Nat.exists_eq_add_of_le (show j ≤ N by omega)
  --> m n : ℕ;  l : j < min (j + m) (j + n) + 1  ⊢ (long)
  simp only [Nat.add_sub_cancel_left]; ring
def uP (a x : ℕ) : SW := prim (uS a) (uM a x 0) (uM a x 1) (uM a x 2)
def ulin (v : ℕ → ℕ → ℝ) : SW := ∑ a ∈ range uN, ∑ x ∈ range (uK a), (v a x : ℂ) • uP a x
lemma ulin_inner (A : SW →ₗ[ℂ] SW) (u v) : inner ℂ (ulin u) (A (ulin v)) = ∑ a ∈ range uN, ∑ b ∈ range uN, ∑ x ∈ range (uK a), ∑ y ∈ range (uK b), u a x * v b y * inner ℂ (uP a x) (A (uP b y)) := by
  rw [ulin, sum_inner]; refine scong fun a => ?_; rw [ulin, map_sum, inner_sum]; refine scong fun b => ?_; rw [sum_inner]
  --> a b : ℕ
  --> ⊢ ∑ i ∈ range (uK a), inner ℂ (↑(u a i) • uP a i) (A (∑ x ∈ range (uK b), ↑(v b x) • uP b x)) = …
  simp only [map_sum, map_smul, inner_sum, inner_smul_left, inner_smul_right, Complex.conj_ofReal]; /-> ⊢ ∑ x ∈ range (uK a), ∑ x_1 ∈ range (uK b), ↑(v b x_1) * (↑(u a x) * inner ℂ (uP a x) (A (uP b x_1))) = … -/ sr
def uF (a b x y : ℕ) (k : Space) : ℂ := inner ℂ (uP a x) (pwo k (uP b y))
def uwk (k : Space) : ℂ := ∑ t ∈ range uW, uWn t * (kgp (uWi t / 4) (uWi t / 4) 0 0).f k
def uX (a b c d : ℕ) (k : Space) : ℂ := ∑ x ∈ range (uK a), ∑ y ∈ range (uK b), ∑ z ∈ range (uK c), ∑ w ∈ range (uK d), Gam a b c d x y z w * (uF a b x y k * uF c d z w (-k))
lemma iio_sum {N} (F : Fin N → Fin N → ℝ) (h : ∀ i j, F i j = F j i) : ∑ i, ∑ j, (if i = j then 0 else F i j) = 2 * ∑ i, ∑ j ∈ Iio i, F i j := by
  simp only [← filter_gt_eq_Iio, sum_filter]; rw [two_mul]; conv_rhs => arg 1; rw [sum_comm]
  simp only [← sum_add_distrib]; refine sum_congr rfl fun i _ => sum_congr rfl fun j _ => ?_; rw [h j i]; split_ifs <;> first | omega | simp
variable [HF]
lemma uF_eq {a b} (p : a < uN) (q : b < uN) (x y k) : uF a b x y k = ∑ h ∈ range (hNo a b x y), hC a b x y h * (kmon (hM a b x y h) (hO a b x y h) (hW a b x y h) k * (kq (uS a) (uS b)).f k) ∨ ¬(x < uK a ∧ y < uK b) := by
  refine or_iff_not_imp_right.2 fun xy => ?_; rw [not_not] at xy
  --> xy : x < uK a ∧ y < uK b
  --> ⊢ uF a b x y k = ∑ h ∈ range (hNo a b x y), ↑(hC a b x y h) * (kmon (hM a b x y h) (hO a b x y h) (hW a b x y h) k * (kq (uS a) (uS b)).f k)
  have s := (fU.1 a p).1; have r := (fU.1 b q).1
  --> s : uS a < ns;  r : uS b < ns
  rw [uF, SW.inner_def]
  --> ⊢ ∫ (x_1 : Space), (starRingEnd ℂ) (↑(uP a x) x_1) * ↑(pwo k (uP b y)) x_1 = …
  refine ((HC.sum (rng (uS a) (uS b) (uM b y 0)) fun i _ => (HC.sum (rng (uS a) (uS b) (uM b y 1)) fun j _ => (mon_ft (crs_pos s r) (P := uM a x 1 + (uM b y 0 - i)) (Q := uM a x 0 + (uM b y 1 - j)) (M := hP a b x y) (N := hQ a b x y)
    (by unfold hP; omega) (by unfold hQ; omega) (hV a b x y) k).cmul (bs (sC (uS a)) (sC (uS b)) (uM b y 1) j)).cmul (bs (sC (uS a)) (sC (uS b)) (uM b y 0) i)).congr (fun x => ?_) ?_).2
  --> xy : x✝ < uK a ∧ y < uK b;  x : Space
  --> ⊢ ∑ i ∈ range (rng (uS a) (uS b) (uM b y 0)), ↑(bs (sC (uS a)) (sC (uS b)) (uM b y 0) i) * ∑ i_1 ∈ range (rng (uS a) (uS b) (uM b y 1)), ↑(bs (sC (uS a)) (sC (uS b)) (uM b y 1) i_1) * (mon (↑(sX (uS a))) (uM a x✝ 1 + (uM b y 0 - i)) (uM a x✝ 0 + (uM b y 1 - i_1)) (hV a b x✝ y) x * (pw k x * (crs (uS a) (uS b)).f x)) = (starRingEnd ℂ) (↑(uP a x✝) x) * ↑(pwo k (uP b y)) x
  · rw [pwo_ap, mul_left_comm, uP, uP, prim_mul s r, hV]; sr
  rw [rcong fun h (l : h < hNo a b x y) => by rw [hC, if_pos ⟨xy.1, xy.2, l⟩]]
  simp only [hCf]; push_cast; sx
  refine Eq.trans ?_ sum_comm; refine scong fun i => Eq.trans (scong fun j => ?_) sum_comm
  --> i j : ℕ  ⊢ (long)
  rw [← sum_dm (hP a b x y)]; exact (dm_eq fun _ => rfl).symm
lemma uWi_pos {t} (h : t < uW) : 0 < uWi t := one_div_pos.2 (fUW.2.2 t h)
lemma Qd_ok {a b c d} (ha : a < uN) (hb : b < uN) (hc : c < uN) (hd : d < uN) : HC (fun k => uwk k * uX a b c d k) (Qd a b c d) := by
  obtain ⟨p1, p2⟩ := crs_pos (fU.1 a ha).1 (fU.1 b hb).1; obtain ⟨p3, p4⟩ := crs_pos (fU.1 c hc).1 (fU.1 d hd).1
  --> p1 : 0 < pA (uS a) (uS b);  p2 : 0 < pZ (uS a) (uS b);  p3 : 0 < pA (uS c) (uS d)
  --> p4 : 0 < pZ (uS c) (uS d)
  unfold Qd; extract_lets u v e f ss zz pf mm nn ll ps pz bo rq tq one
  --> u v e f : ℝ;  ss zz pf : ℕ → ℝ;  mm nn ll : ℕ;  ps pz bo : ℕ → ℕ → ℝ;  rq : ℕ → ℕ → ℕ → ℝ
  --> tq : ℕ → ℕ → ℕ → ℕ → ℕ → ℝ;  one : ℕ → ℕ → ℕ → ℕ → ℝ → ℝ
  --> ⊢ HC (fun k => uwk k * uX a b c d k) ↑(∑ x ∈ range (uK a), ∑ y ∈ range (uK b), ∑ z ∈ range (uK c), ∑ w ∈ range (uK d), one x y z w (Gam a b c d x y z w))
  have key : ∀ m n l, HC (fun k => uwk k * (kmon m n l k * ((kq (uS a) (uS b)).f k * (kq (uS c) (uS d)).f (-k)))) (rq m n l) := fun m n l => by
    --> m n l : ℕ
    --> ⊢ HC (fun k => uwk k * (kmon m n l k * ((kq (uS a) (uS b)).f k * (kq (uS c) (uS d)).f (-k)))) ↑(rq m n l)
    refine (HC.sum uW fun t h => have := uWi_pos h; (k_int (a := e + uWi t) (c := f + uWi t) (by positivity) (by positivity) u v m n l).cmul (uWn t)).congr (fun k => ?_) ?_
    --> k : Space
    --> ⊢ ∑ i ∈ range uW, ↑(uWn i) * (kmon m n l k * (kgp ((e + uWi i) / 4) ((f + uWi i) / 4) u v).f k) = …
    · rw [uwk, sum_mul]; refine scong fun t => ?_; rw [mul_assoc, mul_left_comm (GP.f _ _)]; refine congrArg _ (congrArg _ ?_)
      --> t : ℕ
      --> ⊢ (kgp ((e + uWi t) / 4) ((f + uWi t) / 4) u v).f k = (kgp (uWi t / 4) (uWi t / 4) 0 0).f k * …
      simp only [GP.f, ← Complex.exp_add, kq, kgp, u, v, e, f, ww, wb, PiLp.neg_apply]; refine congrArg _ ?_; push_cast; ring
    --> ⊢ ∑ i ∈ range uW, ↑(uWn i) * ↑(DF l * ∑ j ∈ range (min m n + 1), FC j * CH m j * CH n j * (u ^ (m - j) * v ^ (n - j)) * (Real.pi / ((e + uWi i) / 4) * √(Real.pi / ((f + uWi i) / 4)) * Real.exp (u * v * (-1 / (e + uWi i))) * (-1 / (e + uWi i)) ^ (j + (m - j) + (n - j)) * (-2 / (f + uWi i)) ^ (l / 2))) = ↑(rq m n l)
    · simp only [← Complex.ofReal_mul, ← Complex.ofReal_sum]; refine congrArg _ ?_
      --> ⊢ ∑ i ∈ range uW, uWn i * … = rq m n l
      simp only [rq, bo, ps, pz, pf, ss, zz, zsk]; simp only [mul_sum]; rw [sum_comm]; sr
  refine (HC.sum (uK a) fun x _ => HC.sum (uK b) fun y _ => HC.sum (uK c) fun z _ => HC.sum (uK d) fun w _ => HC.sum (hNo c d z w) fun g _ => HC.sum (hNo a b x y) fun h _ =>
    (key (hM a b x y h + hM c d z w g) (hO a b x y h + hO c d z w g) (hW a b x y h + hW c d z w g)).cmul
    (Gam a b c d x y z w * hC c d z w g * (-1) ^ (hM c d z w g + hO c d z w g + hW c d z w g) * hC a b x y h)).congr (fun k => ?_) (by simp only [one, tq, zsk]; push_cast; sr)
  --> k : Space  ⊢ (long)
  simp only [uX, mul_sum]; refine rcong fun x p => rcong fun y q => rcong fun z r => rcong fun w s => ?_
  --> x : ℕ;  p : x < uK a;  y : ℕ;  q : y < uK b;  z : ℕ;  r : z < uK c;  w : ℕ;  s : w < uK d
  --> ⊢ ∑ i ∈ range (hNo c d z w), ∑ i_1 ∈ range (hNo a b x y), ↑(Gam a b c d x y z w) * ↑(hC c d z w i) * (-1) ^ (hM c d z w i + hO c d z w i + hW c d z w i) * ↑(hC a b x y i_1) * (uwk k * (kmon (hM a b x y i_1 + hM c d z w i) (hO a b x y i_1 + hO c d z w i) (hW a b x y i_1 + hW c d z w i) k * ((kq (uS a) (uS b)).f k * (kq (uS c) (uS d)).f (-k)))) = uwk k * (↑(Gam a b c d x y z w) * (uF a b x y k * uF c d z w (-k)))
  rw [mul_comm (uF a b x y k), (uF_eq ha hb x y k).resolve_right (· ⟨p, q⟩), (uF_eq hc hd z w _).resolve_right (· ⟨r, s⟩)]
  --> ⊢ … = uwk k * (↑(Gam a b c d x y z w) * ((∑ h ∈ range (hNo c d z w), ↑(hC c d z w h) * (kmon (hM c d z w h) (hO c d z w h) (hW c d z w h) (-k) * (kq (uS c) (uS d)).f (-k))) * ∑ h ∈ range (hNo a b x y), ↑(hC a b x y h) * (kmon (hM a b x y h) (hO a b x y h) (hW a b x y h) k * (kq (uS a) (uS b)).f k)))
  have : ∀ m n l, kmon m n l (-k) = (-1) ^ (m + n + l) * kmon m n l k := fun m n l => by
    --> m n l : ℕ  ⊢ kmon m n l (-k) = (-1) ^ (m + n + l) * kmon m n l k
    rw [kmon, show ww (-k) = -1 * ww k by simp [ww]; ring, show wb (-k) = -1 * wb k by simp [wb]; ring, show ((-k) 2 : ℂ) = -1 * k 2 by simp]; simp only [kmon, mul_pow, pow_add]; /-> ⊢ (Complex.I / 2) ^ m * ((-1) ^ m * ww k ^ m) * ((Complex.I / 2) ^ n * ((-1) ^ n * wb k ^ n)) * (Complex.I ^ l * ((-1) ^ l * ↑(k.ofLp 2) ^ l)) = (-1) ^ m * (-1) ^ n * (-1) ^ l * ((Complex.I / 2) ^ m * ww k ^ m * ((Complex.I / 2) ^ n * wb k ^ n) * (Complex.I ^ l * ↑(k.ofLp 2) ^ l)) -/ ring
  simp only [this]; simp only [kmon]; generalize Complex.I / 2 = i; /-> i : ℂ  ⊢ (long) -/ sr
lemma one_e {w} {A : SW →ₗ[ℂ] SW} (h : w = 0 ∧ A = 1 ∨ w = 1 ∧ A = (ptn_mu (p := 6) (by omega)).L ∨ w = 2 ∧ A = To) (u v) : inner ℂ (ulin u) (A (ulin v)) =
    (∑ a ∈ range uN, ∑ b ∈ range uN, ∑ x ∈ range (uK a), ∑ y ∈ range (uK b), u a x * v b y * UI w a b x y : ℝ) := by
  rw [ulin_inner]; push_cast; refine rcong fun a p => rcong fun b q => rcong fun x r => rcong fun y s => congrArg _ ?_
  --> a : ℕ;  p : a < uN;  b : ℕ;  q : b < uN;  x : ℕ;  r : x < uK a;  y : ℕ;  s : y < uK b
  --> ⊢ inner ℂ (uP a x) (A (uP b y)) = ↑(UI w a b x y)
  have w0 : ∀ u, mu (wgt 0) u = u := fun u => by ext x; rw [(wgt_mu (by omega)).ap]; /-> r : x✝ < uK a;  u : SW;  x : Space  ⊢ ↑(wgt 0 x) * ↑u x = ↑u x -/ simp [wgt, fU.2, ptn_zero]
  have w6 : wgt 6 = ptn 6 := by ext x; /-> r : x✝ < uK a;  x : Space  ⊢ wgt 6 x = ptn 6 x -/ simp [wgt, fU.2, ptn_zero]
  have i0 := I1_ok (w := 0) (by omega) (fU.1 a p).1 (fU.1 b q).1; have i6 := I1_ok (w := 6) (by omega) (fU.1 a p).1 (fU.1 b q).1
  --> i0 : ∀ (p q v m n l : ℕ), inner ℂ (prim (uS a) p q v) (mu (wgt 0) (prim (uS b) m n l)) = ↑(I1 0 (uS a) p q v (uS b) m n l)
  --> i6 : ∀ (p q v m n l : ℕ), inner ℂ (prim (uS a) p q v) (mu (wgt 6) (prim (uS b) m n l)) = ↑(I1 6 (uS a) p q v (uS b) m n l)
  simp only [w0, w6] at i0 i6; rw [UI, if_pos ⟨r, s⟩]
  --> i0 : ∀ (p q v m n l : ℕ), inner ℂ (prim (uS a) p q v) (prim (uS b) m n l) = ↑(I1 0 (uS a) p q v (uS b) m n l)
  --> i6 : ∀ (p q v m n l : ℕ), inner ℂ (prim (uS a) p q v) (mu (ptn 6) (prim (uS b) m n l)) = ↑(I1 6 (uS a) p q v (uS b) m n l)
  --> ⊢ inner ℂ (uP a x) (A (uP b y)) = ↑(if w = 0 then UJ 0 a b x y 0 else if w = 1 then UJ 6 a b x y 0 else ∑ t ∈ range 5, Tc (uS b) (uM b y 0) (uM b y 1) (uM b y 2) t * UJ 0 a b x y t)
  rcases h with ⟨rfl, rfl⟩ | ⟨rfl, rfl⟩ | ⟨rfl, rfl⟩; exact i0 ..; /-> ⊢ inner ℂ (uP a x) (⋯.L (uP b y)) = ↑(if 1 = 0 then UJ 0 a b x y 0 else if 1 = 1 then UJ 6 a b x y 0 else …) -/ exact i6 ..
  --> ⊢ inner ℂ (uP a x) (To (uP b y)) = ↑(if 2 = 0 then UJ 0 a b x y 0 else if 2 = 1 then UJ 6 a b x y 0 else …)
  simp only [uP, To_prim (fU.1 b q).1 (fU.1 b q).2, inner_sum, inner_smul_right, i0, Nat.reduceEqDiff, if_false, UJ]; push_cast; /-> ⊢ ∑ x_1 ∈ range 5, ↑(Tc (uS b) (uM b y 0) (uM b y 1) (uM b y 2) x_1) * ↑(I1 0 (uS a) (uM a x 0) (uM a x 1) (uM a x 2) (uS b) (Tp (uM b y 0) x_1) (Tp (uM b y 1) x_1) (Tv (uM b y 2) x_1)) = ∑ x_1 ∈ range 5, ↑(Tc (uS b) (uM b y 0) (uM b y 1) (uM b y 2) x_1) * ↑(I1 0 (uS a) (uM a x 0) (uM a x 1) (uM a x 2) (uS b) (Tp (uM b y 0) x_1) (Tp (uM b y 1) x_1) (Tv (uM b y 2) x_1)) -/ rfl
lemma int_const {N up} {ψ : Cf N → ℂ} (h : St up ψ) {U} (b : Bd U) (c : ℝ) : ∫ x, (U x + c) * ‖ψ x‖ ^ 2 = (∫ x, U x * ‖ψ x‖ ^ 2) + c := by
  simp only [add_mul]; /-> ⊢ ∫ (x : Cf N), U x * ‖ψ x‖ ^ 2 + c * ‖ψ x‖ ^ 2 = (∫ (x : Cf N), U x * ‖ψ x‖ ^ 2) + c -/ rw [integral_add (b.imul h.1.i2) (h.1.i2.const_mul c), integral_const_mul, h.2.2, mul_one]
end
end PartV1
section PartV2
open MeasureTheory ComplexConjugate Finset Numerics
noncomputable section
attribute [-simp] Complex.coe_smul
def uorb (n : ℕ) : SW := ulin fun a x => UC n (UX a x)
lemma lin_ex {A B : Type} [AddCommGroup A] [Module ℝ A] [AddCommGroup B] [Module ℝ B] {f : A → B} (h : ∀ a b, f (a + b) = f a + f b) (k : ∀ (c : ℝ) a, f (c • a) = c • f a) : ∃ L : A →ₗ[ℝ] B, ∀ g, L g = f g := ⟨⟨⟨f, h⟩, k⟩, fun _ => rfl⟩
lemma xc_eq {D : ℕ → ℕ → ℕ → ℕ → ℝ} (h : ∀ u v w z, Ga u v w z = tr4 D u v w z) (k) : ∑ p ∈ range uO, ∑ r ∈ range uO, ∑ q ∈ range uO, ∑ s ∈ range uO,
    D p r q s * (inner ℂ (uorb p) (pwo k (uorb r)) * inner ℂ (uorb q) (pwo (-k) (uorb s))) = ∑ p ∈ range (uN * uN), ∑ q ∈ range (uN * uN), uX (p / uN) (p % uN) (q / uN) (q % uN) k := by
  obtain ⟨L, hL⟩ : ∃ L : (ℕ → ℕ → ℕ → ℕ → ℝ) →ₗ[ℝ] ℂ, ∀ g, L g = ∑ p ∈ range (uN * uN), ∑ q ∈ range (uN * uN), ∑ x ∈ range (uK (p / uN)), ∑ y ∈ range (uK (p % uN)),
      ∑ z ∈ range (uK (q / uN)), ∑ w ∈ range (uK (q % uN)), g (UX (p / uN) x) (UX (p % uN) y) (UX (q / uN) z) (UX (q % uN) w) * (uF (p / uN) (p % uN) x y k * uF (q / uN) (q % uN) z w (-k)) :=
    lin_ex (fun a b => by simp only [Pi.add_apply, Complex.ofReal_add, add_mul, sum_add_distrib]) fun c a => by simp only [Pi.smul_apply, smul_eq_mul, Complex.real_smul, Complex.ofReal_mul, mul_assoc, mul_sum]
  have f : ∀ k u v, inner ℂ (ulin u) (pwo k (ulin v)) = ∑ p ∈ range (uN * uN), ∑ x ∈ range (uK (p / uN)), ∑ y ∈ range (uK (p % uN)), u (p / uN) x * v (p % uN) y * uF (p / uN) (p % uN) x y k := fun k u v =>
    (ulin_inner ⟨⟨pwo k, fun _ _ => by ext; simp [pwo_ap, mul_add]⟩, fun _ _ => by ext; simp [pwo_ap]; ring⟩ u v).trans (dm_eq fun _ => rfl).symm
  have e : ∀ p r q s, inner ℂ (uorb p) (pwo k (uorb r)) * inner ℂ (uorb q) (pwo (-k) (uorb s)) = L fun u v w z => UC p u * UC r v * UC q w * UC s z := fun u v s t => by
    --> u v s t : ℕ
    --> ⊢ inner ℂ (uorb u) (pwo k (uorb v)) * inner ℂ (uorb s) (pwo (-k) (uorb t)) = L fun u_1 v_1 w z => UC u u_1 * UC v v_1 * UC s w * UC t z
    unfold uorb; rw [f, f, hL, sum_mul_sum]; refine scong fun _ => scong fun _ => ?_; push_cast; sr
  refine Eq.trans ?_ (hL Ga)
  --> ⊢ ∑ p ∈ range uO, ∑ r ∈ range uO, ∑ q ∈ range uO, ∑ s ∈ range uO, ↑(D p r q s) * (inner ℂ (uorb p) (pwo k (uorb r)) * inner ℂ (uorb q) (pwo (-k) (uorb s))) = L Ga
  simp only [e, ← Complex.real_smul, ← map_smul L, ← map_sum L]; refine congrArg _ ?_
  --> ⊢ (∑ x ∈ range uO, ∑ x_1 ∈ range uO, ∑ x_2 ∈ range uO, ∑ x_3 ∈ range uO, D x x_1 x_2 x_3 • fun u v w z => UC x u * UC x_1 v * UC x_2 w * UC x_3 z) = Ga
  ext u v w z; /-> u v w z : ℕ  ⊢ … u v w z = Ga u v w z -/ simp only [Finset.sum_apply, Pi.smul_apply, smul_eq_mul, h, tr4, s4]
lemma orb_sum (w) : ∑ p ∈ range uO, ∑ r ∈ range uO, (cD 2 0 p r + cD 2 1 p r) * ∑ a ∈ range uN, ∑ b ∈ range uN, ∑ x ∈ range (uK a), ∑ y ∈ range (uK b), UC p (UX a x) * UC r (UX b y) * UI w a b x y = UE w := by
  obtain ⟨L, hL⟩ : ∃ L : (ℕ → ℕ → ℝ) →ₗ[ℝ] ℝ, ∀ g, L g = ∑ a ∈ range uN, ∑ b ∈ range uN, ∑ x ∈ range (uK a), ∑ y ∈ range (uK b), g (UX a x) (UX b y) * UI w a b x y :=
    lin_ex (fun a b => by simp only [Pi.add_apply, add_mul, sum_add_distrib]) fun c a => by simp only [Pi.smul_apply, smul_eq_mul, mul_assoc, mul_sum]
  refine Eq.trans (b := L (∑ p ∈ range uO, ∑ r ∈ range uO, (cD 2 0 p r + cD 2 1 p r) • fun u v => UC p u * UC r v)) (by simp only [map_sum, map_smul]; simp only [hL, smul_eq_mul]) (Eq.trans (congrArg _ ?_) (hL (UT 2)))
  --> ⊢ (∑ p ∈ range uO, ∑ r ∈ range uO, (cD 2 0 p r + cD 2 1 p r) • fun u v => UC p u * UC r v) = UT 2
  ext u v; simp only [Finset.sum_apply, Pi.smul_apply, smul_eq_mul, UT, UD, UH, mul_sum, ← sum_add_distrib]; /-> u v : ℕ  ⊢ ∑ x ∈ range uO, ∑ x_1 ∈ range uO, (cD 2 0 x x_1 + cD 2 1 x x_1) * (UC x u * UC x_1 v) = ∑ x ∈ range uO, ∑ x_1 ∈ range uO, (UC x u * (UC x_1 v * cD 2 0 x x_1) + UC x u * (UC x_1 v * cD 2 1 x x_1)) -/ sr
lemma uF_conj (a b x y k) : conj (uF a b x y k) = uF b a y x (-k) := by
  simp only [uF, SW.inner_def, ← integral_conj, pwo_ap, pw, map_mul, Complex.conj_conj, ← Complex.exp_conj, Complex.conj_ofReal, Complex.conj_I, inner_neg_left, Complex.ofReal_neg, neg_mul, mul_neg]
  --> ⊢ ∫ (x_1 : Space), ↑(uP a x) x_1 * (Complex.exp (-(↑(inner ℝ k x_1) * Complex.I)) * (starRingEnd ℂ) (↑(uP b y) x_1)) = ∫ (x_1 : Space), (starRingEnd ℂ) (↑(uP b y) x_1) * (Complex.exp (-(↑(inner ℝ k x_1) * Complex.I)) * ↑(uP a x) x_1)
  exact congrArg _ (funext fun _ => by ring)
lemma uwk_neg (k) : uwk (-k) = uwk k := by simp [uwk, GP.f, kgp]
lemma uwk_conj (k) : conj (uwk k) = uwk k := by simp [uwk, GP.f, kgp, ← Complex.exp_conj, map_ofNat]
variable [HF]
lemma orb_on {n m} (a : n < uO) (b : m < uO) : inner ℂ (uorb n) (uorb m) = if n = m then 1 else 0 := by
  have g : ∀ i j, inner ℂ (ulin fun a x => uC i (UX a x)) (ulin fun a x => uC j (UX a x)) = UGr i j := fun i j => one_e (.inl ⟨rfl, rfl⟩) _ _
  have e : ∀ n, uorb n = ∑ j ∈ range uO, (UU n j : ℂ) • ulin fun a x => uC j (UX a x) := fun n => by
    --> a : n✝ < uO  ⊢ uorb n = ∑ j ∈ range uO, ↑(UU n j) • ulin fun a x => uC j (UX a x)
    simp only [uorb, ulin, UC, Complex.ofReal_sum, Complex.ofReal_mul, sum_smul, smul_sum, mul_smul]; /-> ⊢ ∑ x ∈ range uN, ∑ x_1 ∈ range (uK x), ∑ x_2 ∈ range uO, ↑(UU n x_2) • ↑(uC x_2 (UX x x_1)) • uP x x_1 = ∑ x ∈ range uO, ∑ x_1 ∈ range uN, ∑ x_2 ∈ range (uK x_1), ↑(UU n x) • ↑(uC x (UX x_1 x_2)) • uP x_1 x_2 -/ exact (scong fun _ => sum_comm).trans sum_comm
  have := gram_s (G := UGr) (T := UGs) (D := UGn) (fun i _ j _ => Complex.ofReal_injective (by rw [← g, ← inner_conj_symm, g, Complex.conj_ofReal])) (fun _ => rfl)
    (fun n h e => by rw [UGs]; simp only [zsk]; exact congrArg _ (scong fun _ => mul_comm _ _)) fUN.2 a b
  --> this : ∑ f ∈ range uO, ∑ g ∈ range uO, UGs n f / √(UGn n) * (UGs m g / √(UGn m)) * UGr f g = dl n m
  refine Eq.trans (b := (dl n m : ℂ)) ?_ (by unfold dl; /-> ⊢ ↑(if n = m then 1 else 0) = if n = m then 1 else 0 -/ split_ifs <;> simp)
  --> ⊢ inner ℂ (uorb n) (uorb m) = ↑(dl n m)
  rw [← this, e, e, sum_inner]; simp only [inner_sum, inner_smul_left, inner_smul_right, Complex.conj_ofReal, g, UU]; push_cast; /-> ⊢ ∑ x ∈ range uO, ∑ x_1 ∈ range uO, ↑(UGs m x_1) / ↑√(UGn m) * (↑(UGs n x) / ↑√(UGn n) * ↑(UGr x x_1)) = ∑ x ∈ range uO, ∑ x_1 ∈ range uO, ↑(UGs n x) / ↑√(UGn n) * (↑(UGs m x_1) / ↑√(UGn m)) * ↑(UGr x x_1) -/ sr
lemma Qd_sum (g1 : ∀ u v w z, Ga u v w z = Ga w z u v) (g2 : ∀ u v w z, Ga u v w z = Ga v u z w) : s4 uN Qd = ∑ a ∈ range uN, ∑ b ∈ range uN, Qrow a b := by
  have s1 : ∀ {a b c d}, a < uN → b < uN → c < uN → d < uN → Qd a b c d = Qd c d a b := fun p q r s => by
    --> a✝ b✝ c✝ d✝ : ℕ;  p : a✝ < uN;  q : b✝ < uN;  r : c✝ < uN;  s : d✝ < uN
    --> ⊢ Qd a✝ b✝ c✝ d✝ = Qd c✝ d✝ a✝ b✝
    refine Complex.ofReal_injective ((Qd_ok p q r s).2.symm.trans (Eq.trans ?_ (Qd_ok r s p q).2))
    --> ⊢ ∫ (x : Space), (fun k => uwk k * uX a✝ b✝ c✝ d✝ k) x = ∫ (x : Space), (fun k => uwk k * uX c✝ d✝ a✝ b✝ k) x
    rw [← integral_neg_eq_self]; refine congrArg _ (funext fun k => congrArg₂ _ (uwk_neg k) ?_)
    --> k : Space  ⊢ uX a✝ b✝ c✝ d✝ (-k) = uX c✝ d✝ a✝ b✝ k
    simp only [uX, neg_neg, Gam]
    --> ⊢ ∑ x ∈ range (uK a✝), ∑ x_1 ∈ range (uK b✝), ∑ x_2 ∈ range (uK c✝), ∑ w ∈ range (uK d✝), ↑(Ga (UX a✝ x) (UX b✝ x_1) (UX c✝ x_2) (UX d✝ w)) * (uF a✝ b✝ x x_1 (-k) * uF c✝ d✝ x_2 w k) = ∑ x ∈ range (uK c✝), ∑ y ∈ range (uK d✝), ∑ z ∈ range (uK a✝), ∑ w ∈ range (uK b✝), ↑(Ga (UX c✝ x) (UX d✝ y) (UX a✝ z) (UX b✝ w)) * (uF c✝ d✝ x y k * uF a✝ b✝ z w (-k))
    refine (scong fun _ => sum_comm.trans (scong fun _ => sum_comm)).trans (sum_comm.trans (scong fun _ => sum_comm.trans ?_)); sc
    --> ⊢ ↑(Ga (UX a✝ x✝¹) (UX b✝ x✝) (UX c✝ x✝³) (UX d✝ x✝²)) * (uF a✝ b✝ x✝¹ x✝ (-k) * uF c✝ d✝ x✝³ x✝² k) = ↑(Ga (UX c✝ x✝³) (UX d✝ x✝²) (UX a✝ x✝¹) (UX b✝ x✝)) * (uF c✝ d✝ x✝³ x✝² k * uF a✝ b✝ x✝¹ x✝ (-k))
    rw [g1]; /-> ⊢ … * (uF a✝ b✝ x✝¹ x✝ (-k) * uF c✝ d✝ x✝³ x✝² k) = ↑(Ga (UX c✝ x✝³) (UX d✝ x✝²) (UX a✝ x✝¹) (UX b✝ x✝)) * … -/ ring
  have s2 : ∀ {a b c d}, a < uN → b < uN → c < uN → d < uN → Qd a b c d = Qd b a d c := fun p q r s => by
    --> a✝ b✝ c✝ d✝ : ℕ;  p : a✝ < uN;  q : b✝ < uN;  r : c✝ < uN;  s : d✝ < uN
    --> ⊢ Qd a✝ b✝ c✝ d✝ = Qd b✝ a✝ d✝ c✝
    refine Complex.ofReal_injective ((Complex.conj_ofReal _).symm.trans (Eq.trans ?_ (Qd_ok q p s r).2))
    --> ⊢ (starRingEnd ℂ) ↑(Qd a✝ b✝ c✝ d✝) = ∫ (x : Space), (fun k => uwk k * uX b✝ a✝ d✝ c✝ k) x
    rw [← (Qd_ok p q r s).2, ← integral_conj, ← integral_neg_eq_self]; refine congrArg _ (funext fun k => ?_)
    --> k : Space  ⊢ (starRingEnd ℂ) (uwk (-k) * uX a✝ b✝ c✝ d✝ (-k)) = (fun k => uwk k * uX b✝ a✝ d✝ c✝ k) k
    simp only [uX, neg_neg, Gam, map_mul, map_sum, uF_conj, uwk_neg, uwk_conj, Complex.conj_ofReal]
    --> ⊢ uwk k * ∑ x ∈ range (uK a✝), ∑ x_1 ∈ range (uK b✝), ∑ x_2 ∈ range (uK c✝), ∑ x_3 ∈ range (uK d✝), ↑(Ga (UX a✝ x) (UX b✝ x_1) (UX c✝ x_2) (UX d✝ x_3)) * (uF b✝ a✝ x_1 x k * uF d✝ c✝ x_3 x_2 (-k)) = uwk k * ∑ x ∈ range (uK b✝), ∑ y ∈ range (uK a✝), ∑ z ∈ range (uK d✝), ∑ w ∈ range (uK c✝), ↑(Ga (UX b✝ x) (UX a✝ y) (UX d✝ z) (UX c✝ w)) * (uF b✝ a✝ x y k * uF d✝ c✝ z w (-k))
    refine congrArg _ (sum_comm.trans (scong fun _ => scong fun _ => sum_comm.trans ?_)); sc; /-> ⊢ ↑(Ga (UX a✝ x✝²) (UX b✝ x✝³) (UX c✝ x✝) (UX d✝ x✝¹)) * (uF b✝ a✝ x✝³ x✝² k * uF d✝ c✝ x✝¹ x✝ (-k)) = ↑(Ga (UX b✝ x✝³) (UX a✝ x✝²) (UX d✝ x✝¹) (UX c✝ x✝)) * (uF b✝ a✝ x✝³ x✝² k * uF d✝ c✝ x✝¹ x✝ (-k)) -/ rw [g2]
  let F := fun a b c d => uQ a b c d * Qd a b c d
  have e : s4 uN F + s4 uN (fun a b c d => F c d a b) + s4 uN (fun a b c d => F b a d c) + s4 uN (fun a b c d => F d c b a) = 4 * s4 uN Qd := by
    rw [s4_add, s4_add, s4_add, s4_mul]; refine s4_congr fun a p b q c r d s => ?_
    --> a : ℕ;  p : a < uN;  b : ℕ;  q : b < uN;  c : ℕ;  r : c < uN;  d : ℕ;  s : d < uN
    --> ⊢ F a b c d + F c d a b + F b a d c + F d c b a = 4 * Qd a b c d
    have : (uQ a b c d + uQ c d a b + uQ b a d c + uQ d c b a : ℝ) = 4 := by exact_mod_cast fUQ.2 a p b q c r d s
    simp only [F]; rw [s2 s r q p, s1 r s p q, s2 q p s r, ← this]; /-> ⊢ ↑(uQ a b c d) * Qd a b c d + ↑(uQ c d a b) * Qd a b c d + ↑(uQ b a d c) * Qd a b c d + ↑(uQ d c b a) * Qd a b c d = (↑(uQ a b c d) + ↑(uQ c d a b) + ↑(uQ b a d c) + ↑(uQ d c b a)) * Qd a b c d -/ ring
  have a := s4_sw uN F; have b := (s4_12 uN F).trans (s4_34 _ _); have c := b.trans (s4_sw _ _)
  --> a : s4 uN F = s4 uN fun p q r s => F r s p q;  b : s4 uN F = s4 uN fun p q r s => F q p s r
  --> c : s4 uN F = s4 uN fun p q r s => F s r q p
  simp only [Qrow, zsk]; change _ = s4 uN F; /-> ⊢ s4 uN Qd = s4 uN F -/ linarith
lemma upper {L : ℝ} (h : ∀ ψ : Cf 24 → ℂ, St 7 ψ → L ≤ En ψ) : L - 13 / 2 ≤ EUp := by
  let W := fun d : Space => ∑ t ∈ range uW, uWc t / 2 * gr (uWa t) (uWa t) 0 d
  have bW : Bd W := Bd.sum _ fun t k => have := (fUW.2.2 t (mem_range.1 k)).le; (Bd.gr this this _).cmul _
  have bV := ptn_bd (p := 6) (by omega); have mV := ptn_mu (p := 6) (by omega)
  --> bV : Bd (ptn 6);  mV : Mu (ptn 6)
  have fw : ∀ d, HC (fun k => uwk k * pw k d) (W d) := fun d => by
    --> d : Space  ⊢ HC (fun k => uwk k * pw k d) ↑(W d)
    simp only [uwk, W, sum_mul, Complex.ofReal_sum]; refine HC.sum _ fun t k => ?_
    --> t : ℕ;  k : t < uW
    --> ⊢ HC (fun k => ↑(uWn t) * (kgp (uWi t / 4) (uWi t / 4) 0 0).f k * pw k d) ↑(uWc t / 2 * gr (uWa t) (uWa t) 0 d)
    have p := div_pos (uWi_pos k) four_pos
    --> p : 0 < uWi t / 4
    simp only [mul_assoc, mul_comm (GP.f _ _), show ∀ k, pw k d = pw d k from fun k => by rw [pw, real_inner_comm]; rfl, pw_gp]
    --> ⊢ HC (fun k => ↑(uWn t) * { a := (kgp (uWi t / 4) (uWi t / 4) 0 0).a, c := (kgp (uWi t / 4) (uWi t / 4) 0 0).c, b1 := Complex.I / 2 * wb d + (kgp (uWi t / 4) (uWi t / 4) 0 0).b1, b2 := Complex.I / 2 * ww d + (kgp (uWi t / 4) (uWi t / 4) 0 0).b2, b3 := Complex.I * ↑(d.ofLp 2) + (kgp (uWi t / 4) (uWi t / 4) 0 0).b3, e := (kgp (uWi t / 4) (uWi t / 4) 0 0).e }.f k) …
    refine ((GP.Pos.hc (g := ⟨uWi t / 4, uWi t / 4, Complex.I / 2 * wb d, Complex.I / 2 * ww d, Complex.I * d 2, 0⟩) ⟨p, p⟩ 0 0 0 0).cmul (uWn t)).congr (fun _ => by simp [mon, kgp]) ?_
    --> ⊢ ↑(uWn t) * ∫ (x : Space), mon 0 0 0 0 x * { a := uWi t / 4, c := uWi t / 4, b1 := Complex.I / 2 * wb d, b2 := Complex.I / 2 * ww d, b3 := Complex.I * ↑(d.ofLp 2), e := 0 }.f x = …
    rw [GP.Pos.int (by exact ⟨p, p⟩), show Complex.exp _ = gr (uWa t) (uWa t) 0 d by
      rw [gr_eq, GP.f, (k_sq d).1, (k_sq d).2]; refine congrArg _ ?_; simp only [kgp, uWi]; push_cast; simp only [div_eq_mul_inv, mul_inv, inv_inv]; /-> ⊢ Complex.I * 2⁻¹ * wb d * (Complex.I * 2⁻¹ * ww d) * (1⁻¹ * ↑(uWa t) * 4) + (Complex.I * ↑(d.ofLp 2)) ^ 2 * (4⁻¹ * (1⁻¹ * ↑(uWa t) * 4)) - 0 = ↑(uWa t) * 0 * ww d + ↑(uWa t) * 0 * wb d + 0 * ↑(d.ofLp 2) - ↑(uWa t) * -(Complex.I ^ 2 * (ww d * wb d)) - ↑(uWa t) * -(Complex.I * ↑(d.ofLp 2)) ^ 2 - ↑(uWa t) * 0 ^ 2 -/ ring]
    simp only [HH_zero, He, kgp, zero_add, sum_range_one, df, Nat.choose_self, Nat.zero_div, Nat.sub_self, pow_zero, Nat.cast_one, one_mul, ← mul_assoc, ← Complex.ofReal_mul]
    --> ⊢ ↑(uWn t * (Real.pi / (uWi t / 4)) * √(Real.pi / (uWi t / 4)) * gr (uWa t) (uWa t) 0 d) = …
    refine congrArg _ (congrArg (· * _) ?_); rw [mul_assoc]; /-> ⊢ uWn t * (Real.pi / (uWi t / 4) * √(Real.pi / (uWi t / 4))) = uWc t / 2 -/ exact div_mul_cancel₀ _ (show Real.pi / (uWi t / 4) * √(Real.pi / (uWi t / 4)) ≠ 0 by positivity)
  obtain ⟨ι, _, A, Ψ, nu, nz, d1, d2⟩ := cid
  --> ι : Type;  w✝ : Fintype ι;  A : CAR ι (uO * 2);  Ψ : ι → ℝ
  --> nu : A.Num (fun t => if t = 0 then 7 else 17) Ψ;  nz : Ψ ⬝ᵥ Ψ = cZn
  --> d1 : ∀ s < 2, ∀ p < uO, ∀ r < uO, (A.b (p * 2 + s)) Ψ ⬝ᵥ (A.b (r * 2 + s)) Ψ = cD 2 s p r
  --> d2 : ∀ (u v w z : ℕ), Ga u v w z = tr4 (A.DD Ψ) u v w z
  have := A.ci (N := 24) (up := 7) (φ := uorb) (Ψ := Ψ) (fun _ a _ b => orb_on a b) (fun s k => by
    --> s : ℕ;  k : s < 2
    --> ⊢ A.Eig (fun p => dl (p % 2) s) ((fun s => ∑ j, dl (if ↑j < 7 then 0 else 1) s) s) Ψ
    convert nu s k; interval_cases s <;> simp only [Fin.sum_univ_eq_sum_range fun j => dl (if j < 7 then 0 else 1) _, sum_range_succ] <;> norm_num [dl] <;> norm_cast) bV mV bW (w := uwk)
    (by simpa [pw] using (fw 0).1) (fun d => (fw d).2) (L := L - (276 * uW0 + ENN)) (t := TAUU) fun ψ s => by
      --> ψ : Cf 24 → ℂ;  s : St 7 ψ
      --> ⊢ L - (276 * uW0 + ENN) ≤ (TAUU * ∑ i, ∫ (x : Cf 24), kin ψ i x) + ∫ (x : Cf 24), (∑ i, ptn 6 (x i) + ∑ p ∈ univ.offDiag, W (x p.1 - x p.2)) * ‖ψ x‖ ^ 2
      have b := (Bd.sum univ fun (i : Fin 24) _ => bV.comp (measurable_pi_apply i)).add (Bd.sum univ.offDiag fun (p : Fin 24 × Fin 24) _ => bW.comp (k := fun x : Cf 24 => x p.1 - x p.2) (by fun_prop))
      --> b : Bd fun x => ∑ i, ptn 6 (x i) + ∑ i ∈ univ.offDiag, W (x i.1 - x i.2)
      have := s.1.en le_rfl fUW.2.1 (b.add (Bd.const (276 * uW0 + ENN))) (-1) fun x g => by
        --> x : Cf 24;  g : Gen x
        --> ⊢ -1 * (∑ i, ptn 6 (x i) + ∑ i ∈ univ.offDiag, W (x i.1 - x i.2) + (276 * uW0 + ENN) - pot x) ≤ hdy 0 uWb x
        have eW : ∀ d, W d = (∑ t ∈ range uW, uWc t * Real.exp (-uWa t * ‖d‖ ^ 2)) / 2 := fun d => by simp only [W, sum_div, gr, nsq]; sc; /-> d : Space;  x✝ : ℕ  ⊢ uWc x✝ / 2 * Real.exp (-(uWa x✝ * ((d.ofLp 0 - 0) ^ 2 + d.ofLp 1 ^ 2) + uWa x✝ * d.ofLp 2 ^ 2)) = uWc x✝ * Real.exp (-uWa x✝ * (d.ofLp 0 ^ 2 + d.ofLp 1 ^ 2 + d.ofLp 2 ^ 2)) / 2 -/ ring_nf
        have e : ∑ p ∈ univ.offDiag, W (x p.1 - x p.2) = 2 * ∑ i, ∑ j ∈ Iio i, W (x i - x j) := by
          rw [← iio_sum _ fun i j => by rw [eW, eW, norm_sub_rev], ← Fintype.sum_prod_type', show univ.offDiag = univ.filter fun p : Fin 24 × Fin 24 => ¬p.1 = p.2 by ext; simp, sum_filter]; /-> ⊢ (∑ a, if ¬a.1 = a.2 then W (x a.1 - x a.2) else 0) = ∑ x_1, if x_1.1 = x_1.2 then 0 else W (x x_1.1 - x x_1.2) -/ simp only [ite_not]
        have a := sum_le_sum (s := univ) fun i _ => sum_le_sum (s := Iio i) fun j k => ckUK (norm_pos_iff.2 (g.1 i j (mem_Iio.1 k).ne'))
        --> a : ∑ i, ∑ i_1 < i, 1 / ‖x i - x i_1‖ ≤ ∑ i, ∑ i_1 < i, (uWb / ‖x i - x i_1‖ ^ 2 + uW0 + ∑ k ∈ range uW, uWc k * Real.exp (-uWa k * ‖x i - x i_1‖ ^ 2))
        have c := sum_le_sum (s := univ) fun i _ => rle fun c k => ckUV k (x i) (g.2 i c)
        --> c : ∑ i, ∑ i_1 ∈ range 3, -rpt 6 i_1 (x i) ≤ ∑ i, ∑ i_1 ∈ range 3, ZC i_1 / ‖x i - RC i_1‖
        have n : ∑ i : Fin 24, ∑ _j ∈ Iio i, uW0 = 276 * uW0 := by simp only [sum_const, ← sum_smul, Fin.card_Iio]; rw [show ∑ i : Fin 24, i.val = 276 by decide +kernel]; /-> ⊢ 276 • uW0 = 276 * uW0 -/ simp
        rw [e]; simp only [pot, hdy, eW, ← sum_div, sum_add_distrib, sum_sub_distrib, sum_neg_distrib, zero_div, sum_const_zero, ptn_rp (p := 6) (by omega) (by omega)] at a c ⊢; linarith
      --> this : -1 * (((∑ i, ∫ (x : Cf 24), kin ψ i x) + ∫ (x : Cf 24), (∑ i, ptn 6 (x i) + ∑ i ∈ univ.offDiag, W (x i.1 - x i.2) + (276 * uW0 + ENN)) * ‖ψ x‖ ^ 2) - En ψ) ≤ (24 * 0 + 8 * ↑24 * uWb) * ∑ i, ∫ (x : Cf 24), kin ψ i x
      rw [int_const s b] at this; rw [TAUU]; push_cast at this; /-> this : -1 * ((∑ i, ∫ (x : Cf 24), kin ψ i x) + ((∫ (x : Cf 24), (∑ i, ptn 6 (x i) + …) * ‖ψ x‖ ^ 2) + (276 * uW0 + ENN)) - En ψ) ≤ (24 * 0 + 8 * 24 * uWb) * ∑ i, ∫ (x : Cf 24), kin ψ i x  ⊢ L - (276 * uW0 + ENN) ≤ ((1 + 192 * uWb) * ∑ i, ∫ (x : Cf 24), kin ψ i x) + … -/ linarith [h ψ s]
  --> this : (L - (276 * uW0 + ENN)) * Ψ ⬝ᵥ Ψ ≤ TAUU * ∑ k, (A.O1 (fun p q => inner ℂ ((Pm k) (uorb p)) ((Pm k) (uorb q))) Ψ).re / 2 + ((A.O1 (fun p q => inner ℂ (uorb p) (mu (ptn 6) (uorb q))) Ψ).re + (∫ (k : Space), uwk k * A.O2 (fun p q => inner ℂ (uorb p) (pwo k (uorb q))) (fun p q => inner ℂ (uorb p) (pwo (-k) (uorb q))) Ψ).re)
  have dv : ∀ {p}, p < uN * uN → p / uN < uN ∧ p % uN < uN := fun h => ⟨Nat.div_lt_of_lt_mul h, Nat.mod_lt _ (Nat.pos_of_lt_mul_left h)⟩
  have Q := fun p (a : p < uN * uN) q (b : q < uN * uN) => Qd_ok (dv a).1 (dv a).2 (dv b).1 (dv b).2
  --> Q : ∀ p < uN * uN, ∀ q < uN * uN, HC (fun k => uwk k * uX (p / uN) (p % uN) (q / uN) (q % uN) k) ↑(Qd (p / uN) (p % uN) (q / uN) (q % uN))
  have e := (HC.sum _ fun p a => HC.sum _ (Q p a)).2
  --> e : ∫ (x : Space), (fun x => ∑ i ∈ range (uN * uN), ∑ i_1 ∈ range (uN * uN), uwk x * uX (i / uN) (i % uN) (i_1 / uN) (i_1 % uN) x) x = ∑ i ∈ range (uN * uN), ∑ i_1 ∈ range (uN * uN), ↑(Qd (i / uN) (i % uN) (i_1 / uN) (i_1 % uN))
  simp only [← mul_sum, ← xc_eq d2, ← Complex.ofReal_sum] at e
  --> e : ∫ (x : Space), uwk x * ∑ p ∈ range uO, ∑ r ∈ range uO, ∑ q ∈ range uO, ∑ s ∈ range uO, ↑(A.DD Ψ p r q s) * (inner ℂ (uorb p) (pwo x (uorb r)) * inner ℂ (uorb q) (pwo (-x) (uorb s))) = ↑(∑ i ∈ range (uN * uN), ∑ i_1 ∈ range (uN * uN), Qd (i / uN) (i % uN) (i_1 / uN) (i_1 % uN))
  have o1 : ∀ K, (A.O1 K Ψ).re = ∑ p ∈ range uO, ∑ r ∈ range uO, (cD 2 0 p r + cD 2 1 p r) * (K p r).re := fun K => by
    --> K : ℕ → ℕ → ℂ
    --> ⊢ (A.O1 K Ψ).re = ∑ p ∈ range uO, ∑ r ∈ range uO, (cD 2 0 p r + cD 2 1 p r) * (K p r).re
    simp only [CAR.O1, sum_range_succ _ 1, sum_range_one, CAR.Su, ← sum_add_distrib, Complex.re_sum]; refine rcong fun p a => rcong fun r b => ?_
    --> p : ℕ;  a : p < uO;  r : ℕ;  b : r < uO
    --> ⊢ (K p r * ipc ((A.b (p * 2 + 0)) Ψ) ((A.b (r * 2 + 0)) Ψ) + K p r * ipc ((A.b (p * 2 + 1)) Ψ) ((A.b (r * 2 + 1)) Ψ)).re = …
    rw [ipc, ipc, d1 0 two_pos p a r b, d1 1 one_lt_two p a r b]; simp; /-> ⊢ (K p r).re * cD 2 0 p r + (K p r).re * cD 2 1 p r = (cD 2 0 p r + cD 2 1 p r) * (K p r).re -/ ring
  have kT : ∑ k, (A.O1 (fun p q => inner ℂ (Pm k (uorb p)) (Pm k (uorb q))) Ψ).re / 2 = UE 2 := by
    simp only [o1, ← orb_sum, sum_div]; refine sum_comm.trans (scong fun p => sum_comm.trans (scong fun r => ?_))
    --> p r : ℕ
    --> ⊢ ∑ x, (cD 2 0 p r + cD 2 1 p r) * (inner ℂ ((Pm x) (uorb p)) ((Pm x) (uorb r))).re / 2 = (cD 2 0 p r + cD 2 1 p r) * ∑ a ∈ range uN, ∑ b ∈ range uN, ∑ x ∈ range (uK a), ∑ y ∈ range (uK b), UC p (UX a x) * UC r (UX b y) * UI 2 a b x y
    rw [← Complex.ofReal_re (∑ a ∈ range uN, _), ← one_e (.inr (.inr ⟨rfl, rfl⟩)), ← SW.rinner, rinner_To, sum_div, mul_sum]; /-> ⊢ … = ∑ i, (cD 2 0 p r + cD 2 1 p r) * (inner ℝ ((Pm i) (ulin fun a x => UC p (UX a x))) ((Pm i) (ulin fun b y => UC r (UX b y))) / 2) -/ exact sum_congr rfl fun _ _ => mul_div_assoc ..
  have kV : (A.O1 (fun p q => inner ℂ (uorb p) (mu (ptn 6) (uorb q))) Ψ).re = UE 1 := by
    rw [o1, ← orb_sum]; /-> ⊢ ∑ p ∈ range uO, ∑ r ∈ range uO, (cD 2 0 p r + cD 2 1 p r) * (inner ℂ (uorb p) (mu (ptn 6) (uorb r))).re = ∑ p ∈ range uO, ∑ r ∈ range uO, (cD 2 0 p r + cD 2 1 p r) * ∑ a ∈ range uN, ∑ b ∈ range uN, ∑ x ∈ range (uK a), ∑ y ∈ range (uK b), UC p (UX a x) * UC r (UX b y) * UI 1 a b x y -/ exact scong fun p => scong fun r => congrArg _ (congrArg Complex.re (one_e (.inr (.inl ⟨rfl, rfl⟩)) (fun a x => UC p (UX a x)) fun a x => UC r (UX a x)))
  have kW := Qd_sum (fun u v w z => by rw [d2, d2, tr4, s4_sw]; /-> u v w z : ℕ  ⊢ (s4 uO fun p q r s => A.DD Ψ r s p q * (UC r u * UC s v * UC p w * UC q z)) = tr4 (A.DD Ψ) w z u v -/ exact s4_congr fun _ _ _ _ _ _ _ _ => by rw [A.DD_sw]; /-> x✝⁶ : x✝⁷ < uO;  x✝⁴ : x✝⁵ < uO;  x✝² : x✝³ < uO;  x✝ : x✝¹ < uO  ⊢ A.DD Ψ x✝⁷ x✝⁵ x✝³ x✝¹ * (UC x✝³ u * UC x✝¹ v * UC x✝⁷ w * UC x✝⁵ z) = A.DD Ψ x✝⁷ x✝⁵ x✝³ x✝¹ * (UC x✝⁷ w * UC x✝⁵ z * UC x✝³ u * UC x✝¹ v) -/ ring)
    fun u v w z => by rw [d2, d2, tr4, s4_12, s4_34]; /-> u v w z : ℕ  ⊢ (s4 uO fun p q r s => A.DD Ψ q p s r * (UC q u * UC p v * UC s w * UC r z)) = tr4 (A.DD Ψ) v u z w -/ exact s4_congr fun _ _ _ _ _ _ _ _ => by rw [A.DD_tr]; /-> x✝⁶ : x✝⁷ < uO;  x✝⁴ : x✝⁵ < uO;  x✝² : x✝³ < uO;  x✝ : x✝¹ < uO  ⊢ A.DD Ψ x✝⁷ x✝⁵ x✝³ x✝¹ * (UC x✝⁵ u * UC x✝⁷ v * UC x✝¹ w * UC x✝³ z) = A.DD Ψ x✝⁷ x✝⁵ x✝³ x✝¹ * (UC x✝⁷ v * UC x✝⁵ u * UC x✝³ z * UC x✝¹ w) -/ ring
  --> kW : s4 uN Qd = ∑ a ∈ range uN, ∑ b ∈ range uN, Qrow a b
  simp only [CAR.O2_eq] at this
  --> this : (L - (276 * uW0 + ENN)) * Ψ ⬝ᵥ Ψ ≤ … + (… + (∫ (k : Space), uwk k * ∑ p ∈ range uO, ∑ r ∈ range uO, ∑ q ∈ range uO, ∑ s ∈ range uO, ↑(A.DD Ψ p r q s) * (inner ℂ (uorb p) (pwo k (uorb r)) * inner ℂ (uorb q) (pwo (-k) (uorb s)))).re)
  rw [e, Complex.ofReal_re, kT, kV, nz, scong fun p => sum_dm uN uN (Qd (p / uN) (p % uN)), sum_dm uN uN fun a b => ∑ c ∈ range uN, ∑ d ∈ range uN, Qd a b c d, ← s4, kW, ← le_div_iff₀ fUQ.1, ← add_assoc (TAUU * _)] at this
  --> this : L - (276 * uW0 + ENN) ≤ (TAUU * UE 2 + UE 1 + ∑ a ∈ range uN, ∑ b ∈ range uN, Qrow a b) / cZn
  unfold ENN at this; simp only [EUp]; /-> this : L - (276 * uW0 + (20 / 3.369 + 64 / 6.399 + 80 / 3.03)) ≤ …  ⊢ L - 13 / 2 ≤ (TAUU * UE 2 + UE 1 + ∑ a ∈ range uN, ∑ b ∈ range uN, Qrow a b) / cZn + 276 * uW0 + (20 / 3.369 + 64 / 6.399 + 80 / 3.03) - 13 / 2 -/ linarith
end
end PartV2
section PartM
open MeasureTheory ComplexConjugate Finset Numerics
noncomputable section
lemma off_sum {N} (F : Fin N → Fin N → ℝ) : ∑ i, ∑ j, (if i = j then 0 else F i j) = ∑ i, ∑ j, F i j - ∑ i, F i i := by
  rw [← sum_sub_distrib]; refine sum_congr rfl fun i _ => ?_; /-> i : Fin N;  x✝ : i ∈ univ  ⊢ (∑ j, if i = j then 0 else F i j) = ∑ j, F i j - F i i -/ simp [sum_ite, filter_ne]
section
variable [HF]
lemma pair_le (x y : Space) (h : x - y ≠ 0) : ∑ c ∈ range 3, Wcl c (x, y) + ∑ k ∈ range nL, cL k * Real.exp (-aL k * ‖x - y‖ ^ 2) - ∑ k ∈ range 11, cS k * epsK k ≤ 1 / ‖x - y‖ := by
  suffices ∑ c ∈ range 3, Wcl c (x, y) ≤ ∑ k ∈ range 11, (cS k * Real.exp (-aS k * ‖x - y‖ ^ 2) + cS k * epsK k) by rw [sum_add_distrib] at this; /-> this : ∑ c ∈ range 3, Wcl c (x, y) ≤ ∑ x_1 ∈ range 11, cS x_1 * Real.exp (-aS x_1 * ‖x - y‖ ^ 2) + ∑ x ∈ range 11, cS x * epsK x -/ linarith [ckKer (norm_pos_iff.2 h)]
  rw [rcong fun c (k : c < 3) => by rw [Wcl, ← Ctx.sum_lt (fC c k).1], sum_comm]; refine rle fun k l => ?_
  --> k : ℕ;  l : k < 11
  --> ⊢ (∑ x_1 ∈ range 3, if k < nK x_1 then ck x_1 k * (Real.exp (-aS k * ‖(x, y).1 - (x, y).2‖ ^ 2) * clu (aS k) (tk x_1 k) (envk x_1) ((x, y).1 - RC x_1) ((x, y).2 - RC x_1)) else 0) ≤ … + cS k * epsK k
  obtain ⟨a, b⟩ := fK k l; obtain ⟨i, p, j, q, e, u⟩ := clu_le a x y; obtain ⟨e0, o⟩ := fOv k l; have o := o i p j q
  --> a : 0 < aS k;  b : 0 ≤ cS k;  i : ℕ;  p : i < 401;  j : ℕ;  q : j < 151
  --> e : Real.exp (-aS k * ‖x - y‖ ^ 2) ≤ Real.exp (-(3 * ↑j / 25))
  --> u : ∀ (t κ X : ℝ), 0 ≤ t → t ≤ 1 → 0 ≤ κ → -5 ≤ X → X ≤ 2 → clu (aS k) t κ (x - !₂[X, 0, 0]) (y - !₂[X, 0, 0]) ≤ cluB (aS k) t κ X i j
  --> e0 : 0 ≤ epsK k
  --> o✝ : ∀ i < 401, ∀ j < 151, Real.exp (-(3 * ↑j / 25)) * ((∑ c ∈ range 3, if k < nK c then lam c k * Nclu (aS k) (tk c k) (envk c) (Xn c) i j else 0) - 1) ≤ epsK k
  --> o : Real.exp (-(3 * ↑j / 25)) * ((∑ c ∈ range 3, if k < nK c then lam c k * Nclu (aS k) (tk c k) (envk c) (Xn c) i j else 0) - 1) ≤ epsK k
  have z := (Real.exp_pos (-aS k * ‖x - y‖ ^ 2)).le
  --> z : 0 ≤ Real.exp (-aS k * ‖x - y‖ ^ 2)
  trans cS k * Real.exp (-aS k * ‖x - y‖ ^ 2) * ∑ c ∈ range 3, if k < nK c then lam c k * Nclu (aS k) (tk c k) (envk c) (Xn c) i j else 0
  --> ⊢ … ≤ … * ∑ c ∈ range 3, if k < nK c then lam c k * Nclu (aS k) (tk c k) (envk c) (Xn c) i j else 0
  · rw [mul_sum]; refine rle fun c hc => ?_; split_ifs; swap; /-> c : ℕ;  hc : c < 3;  h✝ : ¬k < nK c  ⊢ 0 ≤ cS k * Real.exp (-aS k * ‖x - y‖ ^ 2) * 0 -/ simp
    --> c : ℕ;  hc : c < 3;  h✝ : k < nK c
    --> ⊢ ck c k * (… * clu (aS k) (tk c k) (envk c) ((x, y).1 - RC c) ((x, y).2 - RC c)) ≤ … * (lam c k * …)
    obtain ⟨l0, t0, t1⟩ := (fC c hc).2.2.2.2.2 k l
    --> l0 : 0 ≤ lam c k;  t0 : 0 ≤ tk c k;  t1 : tk c k ≤ 1
    have : clu (aS k) (tk c k) (envk c) (x - RC c) (y - RC c) ≤ Nclu (aS k) (tk c k) (envk c) (Xn c) i j := u _ _ (XC c) t0 t1 (fC c hc).2.1 (by unfold XC; split_ifs <;> norm_num) (by unfold XC; /-> ⊢ (if c = 0 then 1.63 else if c = 1 then -1.4 else -4.769) ≤ 2 -/ split_ifs <;> norm_num)
    have := mul_le_mul_of_nonneg_left this (mul_nonneg (mul_nonneg b l0) z); rw [ck]; /-> this : cS k * lam c k * Real.exp (-aS k * ‖x - y‖ ^ 2) * … ≤ cS k * lam c k * Real.exp (-aS k * ‖x - y‖ ^ 2) * …  ⊢ cS k * lam c k * … ≤ … -/ linarith
  --> ⊢ (… * ∑ c ∈ range 3, if k < nK c then lam c k * Nclu (aS k) (tk c k) (envk c) (Xn c) i j else 0) ≤ cS k * Real.exp (-aS k * ‖x - y‖ ^ 2) + cS k * epsK k
  generalize (∑ c ∈ range 3, if k < nK c then lam c k * Nclu (aS k) (tk c k) (envk c) (Xn c) i j else 0) = s at *
  --> s : ℝ;  o : Real.exp (-(3 * ↑j / 25)) * (s - 1) ≤ epsK k
  --> ⊢ cS k * Real.exp (-aS k * ‖x - y‖ ^ 2) * s ≤ cS k * Real.exp (-aS k * ‖x - y‖ ^ 2) + cS k * epsK k
  rw [mul_assoc, ← mul_add]; refine mul_le_mul_of_nonneg_left ?_ b
  --> ⊢ Real.exp (-aS k * ‖x - y‖ ^ 2) * s ≤ Real.exp (-aS k * ‖x - y‖ ^ 2) + epsK k
  rcases le_total s 1 with h | h <;> nlinarith
lemma site_le (x : Space) (h : ∀ c, x - RC c ≠ 0) : ptn 1 x + -1 * ∑ c ∈ range 3, ucl c x + chem ≤ ∑ k ∈ range nL, ∑ m ∈ range (gn 1 * 3), vk k m * gr (oA k m) (oZ k m) (oX m) x +
    ∑ c ∈ range 3, (1 / 1000000 / ‖x - RC c‖ ^ 2 - ZC c / ‖x - RC c‖) := by
  have a := rle fun c k => ckV k x (h c)
  --> a : ∑ i ∈ range 3, (∑ g ∈ range (gR 1), vn g i * gq i (ga 1 g) x + chem / 3 - ucl i x) ≤ ∑ i ∈ range 3, (1 / 1000000 / ‖x - RC i‖ ^ 2 - ZC i / ‖x - RC i‖)
  have e : ∑ c ∈ range 3, ∑ g ∈ range (gR 1), vn g c * gq c (ga 1 g) x = ptn 1 x - ∑ k ∈ range nL, ∑ m ∈ range (gn 1 * 3), vk k m * gr (oA k m) (oZ k m) (oX m) x := by
    rw [sum_comm (s := range nL), dm_eq (f := fun g s => (∑ k ∈ range nL, vk k (g * 3 + s)) * gr (ga 1 g) (gz 1 g) (gX 1 g s) x) fun m => by
      --> m : ℕ
      --> ⊢ ∑ x_1 ∈ range nL, vk x_1 m * gr (oA x_1 m) (oZ x_1 m) (oX m) x = (∑ k ∈ range nL, vk k (m / 3 * 3 + m % 3)) * gr (ga 1 (m / 3)) (gz 1 (m / 3)) (gX 1 (m / 3) (m % 3)) x
      rw [Nat.div_add_mod', sum_mul]; refine scong fun k => ?_; /-> k : ℕ  ⊢ vk k m * gr (oA k m) (oZ k m) (oX m) x = vk k m * gr (ga 1 (m / 3)) (gz 1 (m / 3)) (gX 1 (m / 3) (m % 3)) x -/ by_cases z : vk k m = 0 <;> simp [oA, oZ, oX, z]]
    --> ⊢ … = ptn 1 x - ∑ i ∈ range (gn 1), ∑ j ∈ range 3, (∑ k ∈ range nL, vk k (i * 3 + j)) * gr (ga 1 i) (gz 1 i) (gX 1 i j) x
    simp only [ptn, ← sum_sub_distrib, ← sub_mul]; refine Eq.trans (rcong fun c k => ?_) sum_comm
    --> c : ℕ;  k : c < 3
    --> ⊢ … = ∑ y ∈ range (gn 1), (gc 1 y c - ∑ k ∈ range nL, vk k (y * 3 + c)) * gr (ga 1 y) (gz 1 y) (gX 1 y c) x
    refine Eq.trans (rcong fun g l => by rw [iso_gr (by omega) (by omega) l k]; rfl) (sum_subset (range_subset_range.2 (show gR 1 ≤ gn 1 from fIso.1)) fun g u v => ?_)
    --> g : ℕ;  u : g ∈ range (gn 1);  v : g ∉ range (gR 1)
    --> ⊢ (gc 1 g c - ∑ k ∈ range nL, vk k (g * 3 + c)) * gr (ga 1 g) (gz 1 g) (gX 1 g c) x = 0
    exact mul_eq_zero_of_left ((fOns.2 g (mem_range.1 u) c k).resolve_left (mt mem_range.2 v)) _
  rw [sum_sub_distrib, sum_add_distrib, e, sum_const, card_range, nsmul_eq_mul] at a; push_cast at a; /-> a : ptn 1 x - ∑ k ∈ range nL, ∑ m ∈ range (gn 1 * 3), vk k m * gr (oA k m) (oZ k m) (oX m) x + 3 * (chem / 3) - ∑ x_1 ∈ range 3, ucl x_1 x ≤ … -/ linarith
lemma lower {up} {ψ : Cf 24 → ℂ} (s : St up ψ) (hu : up ≤ 24) : ELo ≤ En ψ + 1.3 * (up - 12) := by
  have bu := fun c (h : c ∈ range 3) => ucl_bd (mem_range.1 h); have bw := fun c (h : c ∈ range 3) => Wcl_bd (mem_range.1 h)
  --> bu : ∀ c ∈ range 3, Bd (ucl c);  bw : ∀ c ∈ range 3, Bd (Wcl c)
  have b1 := ptn_bd (p := 1) (by omega); obtain ⟨V', W', K', bV', bW', o', q'⟩ := gl_all
  --> b1 : Bd (ptn 1);  V' : Space → ℝ;  W' : S2 → ℝ;  K' : ℝ;  bV' : Bd V';  bW' : Bd W'
  --> o' : ∀ (x : Cf 24), ∑ k ∈ range nL, (∑ i, ∑ m ∈ range (gn 1 * 3), vk k m * gr (oA k m) (oZ k m) (oX m) (x i) - Nons k) + (∑ i, V' (x i) + (∑ i, ∑ j, W' (x i, x j) - ∑ i, W' (x i, x i)) / 2 + K') ≤ ∑ k ∈ range nL, (∑ i, ∑ j, cL k * Real.exp (-aL k * ‖x i - x j‖ ^ 2)) / 2
  --> q' : ∀ (Ψ : FS), ‖Ψ‖ = 1 → ∑ m ∈ range nv, ∑ n ∈ range nv, glDm m n * inner ℝ (((ann 0) (Fs 2 (vi m)).o) Ψ) (((ann 0) (Fs 2 (vi n)).o) Ψ) - EGl ≤ pr Ψ W' / 2 + rho Ψ V' + K'
  have bV := (b1.add ((Bd.sum _ bu).cmul (-1))).add bV'; have bW := (Bd.sum _ bw).add bW'
  --> bV : Bd fun x => ptn 1 x + -1 * ∑ i ∈ range 3, ucl i x + V' x
  --> bW : Bd fun x => ∑ i ∈ range 3, Wcl i x + W' x
  have B1 := Bd.sum univ fun (i : Fin 24) _ => bV.comp (measurable_pi_apply i)
  --> B1 : Bd fun x => ∑ i, (ptn 1 (x i) + -1 * ∑ i_1 ∈ range 3, ucl i_1 (x i) + V' (x i))
  have B2 : Bd fun x : Cf 24 => ∑ i, ∑ j, if i = j then 0 else ∑ c ∈ range 3, Wcl c (x i, x j) + W' (x i, x j) := Bd.sum _ fun i _ => Bd.sum _ fun j _ => by
    --> i : Fin 24;  x✝¹ : i ∈ univ;  j : Fin 24;  x✝ : j ∈ univ
    --> ⊢ Bd fun x => if i = j then 0 else ∑ c ∈ range 3, Wcl c (x i, x j) + W' (x i, x j)
    split_ifs; exact Bd.const 0; /-> h✝ : ¬i = j  ⊢ Bd fun x => ∑ c ∈ range 3, Wcl c (x i, x j) + W' (x i, x j) -/ exact bW.comp (k := fun x : Cf 24 => (x i, x j)) (by fun_prop)
  have E := s.1.en (a := 1 / 1000000) (by norm_num) le_rfl ((B1.add (B2.cmul (1 / 2))).add (Bd.const (ENN + 24 * chem - ELong + K'))) 1 fun x g => by
    --> x : Cf 24;  g : Gen x
    --> ⊢ 1 * ((∑ i, (ptn 1 (x i) + -1 * ∑ i_1 ∈ range 3, ucl i_1 (x i) + V' (x i)) + 1 / 2 * ∑ i, ∑ j, if i = j then 0 else ∑ c ∈ range 3, Wcl c (x i, x j) + W' (x i, x j)) + (ENN + 24 * chem - ELong + K') - pot x) ≤ hdy (1 / 1000000) 0 x
    have a := sum_le_sum (s := univ) fun i _ => site_le (x i) (g.2 i)
    --> a : ∑ i, (ptn 1 (x i) + -1 * ∑ c ∈ range 3, ucl c (x i) + chem) ≤ ∑ i, (∑ k ∈ range nL, ∑ m ∈ range (gn 1 * 3), vk k m * gr (oA k m) (oZ k m) (oX m) (x i) + ∑ c ∈ range 3, (1 / 1000000 / ‖x i - RC c‖ ^ 2 - ZC c / ‖x i - RC c‖))
    have b := sum_le_sum (s := univ) fun i _ => sum_le_sum (s := univ) fun j _ => show (if i = j then 0 else ∑ c ∈ range 3, Wcl c (x i, x j) + ∑ k ∈ range nL, cL k * Real.exp (-aL k * ‖x i - x j‖ ^ 2) - ∑ k ∈ range 11, cS k * epsK k) ≤
      if i = j then 0 else 1 / ‖x i - x j‖ by split_ifs with e; rfl; /-> e : ¬i = j  ⊢ … ≤ 1 / ‖x i - x j‖ -/ exact pair_le _ _ (g.1 i j e)
    --> b : (∑ i, ∑ i_1, if i = i_1 then 0 else ∑ c ∈ range 3, Wcl c (x i, x i_1) + ∑ k ∈ range nL, cL k * Real.exp (-aL k * ‖x i - x i_1‖ ^ 2) - ∑ k ∈ range 11, cS k * epsK k) ≤ ∑ i, ∑ i_1, if i = i_1 then 0 else 1 / ‖x i - x i_1‖
    have o := o' x
    --> o : ∑ k ∈ range nL, (∑ i, ∑ m ∈ range (gn 1 * 3), vk k m * gr (oA k m) (oZ k m) (oX m) (x i) - Nons k) + (∑ i, V' (x i) + (∑ i, ∑ j, W' (x i, x j) - ∑ i, W' (x i, x i)) / 2 + K') ≤ ∑ k ∈ range nL, (∑ i, ∑ j, cL k * Real.exp (-aL k * ‖x i - x j‖ ^ 2)) / 2
    rw [iio_sum (fun i j => 1 / ‖x i - x j‖) fun i j => by rw [norm_sub_rev]] at b
    --> b : … ≤ 2 * ∑ i, ∑ j < i, 1 / ‖x i - x j‖
    simp only [off_sum, pot, hdy, ELong, sum_add_distrib, sum_sub_distrib, ← sum_div, zero_div, sum_const_zero, sub_self, norm_zero, sq (0 : ℝ), mul_zero, Real.exp_zero, mul_one,
      sum_comm (s := range nL) (t := (univ : Finset (Fin 24))), sum_const, card_univ, Fintype.card_fin, nsmul_eq_mul, ← mul_sum, Nat.cast_ofNat] at a b o ⊢
    --> a : ∑ x_1, ptn 1 (x x_1) + -1 * ∑ i, ∑ c ∈ range 3, ucl c (x i) + 24 * chem ≤ ∑ x_1, ∑ k ∈ range nL, ∑ m ∈ range (gn 1 * 3), vk k m * gr (oA k m) (oZ k m) (oX m) (x x_1) + (∑ x_1, ∑ x_2 ∈ range 3, 1 / 1000000 / ‖x x_1 - RC x_2‖ ^ 2 - ∑ x_1, ∑ x_2 ∈ range 3, ZC x_2 / ‖x x_1 - RC x_2‖)
    --> b : ∑ x_1, ∑ x_2, ∑ c ∈ range 3, Wcl c (x x_1, x x_2) + ∑ x_1, ∑ x_2, ∑ k ∈ range nL, cL k * Real.exp (-aL k * ‖x x_1 - x x_2‖ ^ 2) - 24 * (24 * ∑ k ∈ range 11, cS k * epsK k) - (∑ x_1, ∑ c ∈ range 3, Wcl c (x x_1, x x_1) + 24 * ∑ x ∈ range nL, cL x - 24 * ∑ k ∈ range 11, cS k * epsK k) ≤ 2 * ∑ i, ∑ j < i, 1 / ‖x i - x j‖
    --> o : ∑ y, ∑ x_1 ∈ range nL, ∑ m ∈ range (gn 1 * 3), vk x_1 m * gr (oA x_1 m) (oZ x_1 m) (oX m) (x y) - ∑ x ∈ range nL, Nons x + … ≤ (∑ i ∈ range nL, cL i * ∑ i_1, ∑ i_2, Real.exp (-aL i * ‖x i_1 - x i_2‖ ^ 2)) / 2
    --> ⊢ (long)
    have z : ∑ i, ∑ j, ∑ k ∈ range nL, cL k * Real.exp (-aL k * ‖x i - x j‖ ^ 2) = ∑ k ∈ range nL, cL k * ∑ i, ∑ j, Real.exp (-aL k * ‖x i - x j‖ ^ 2) := by
      simp only [mul_sum]; /-> ⊢ … = ∑ x_1 ∈ range nL, ∑ x_2, ∑ i, cL x_1 * Real.exp (-aL x_1 * ‖x x_2 - x i‖ ^ 2) -/ exact (sum_congr rfl fun _ _ => sum_comm).trans sum_comm
    linarith
  --> E : 1 * (((∑ i, ∫ (x : Cf 24), kin ψ i x) + ∫ (x : Cf 24), ((∑ i, (ptn 1 (x i) + -1 * ∑ i_1 ∈ range 3, ucl i_1 (x i) + V' (x i)) + 1 / 2 * ∑ i, ∑ j, if i = j then 0 else ∑ c ∈ range 3, Wcl c (x i, x j) + W' (x i, x j)) + (ENN + 24 * chem - ELong + K')) * ‖ψ x‖ ^ 2) - En ψ) ≤ (24 * (1 / 1000000) + 8 * ↑24 * 0) * ∑ i, ∫ (x : Cf 24), kin ψ i x
  obtain ⟨Ψ, n, r, u, p, t, k, D⟩ := reduce (n := 22) s hu
  --> Ψ : FS;  n : ‖Ψ‖ = 1
  --> r : ∀ (V : Space → ℝ), Bd V → rho Ψ V = ∫ (x : Cf (22 + 2)), (∑ i, V (x i)) * ‖ψ x‖ ^ 2
  --> u : ∫ (x : Space), ‖(pt 1 x) Ψ‖ ^ 2 = ↑up
  --> p : ∀ (W : S2 → ℝ), Bd W → pr Ψ W = ∫ (x : Cf (22 + 2)), (∑ i, ∑ j, if i = j then 0 else W (x i, x j)) * ‖ψ x‖ ^ 2
  --> t : Fin 2 → ℝ;  k : ∑ σ, t σ = ∑ i, ∫ (x : Cf (22 + 2)), kin ψ i x
  --> D : ∀ (σ : Fin 2), ∃ Ex, Dens Ψ σ Ex ∧ Ex Tq (t σ)
  rw [int_const s (B1.add (B2.cmul _))] at E; simp only [add_mul _ _ (‖ψ _‖ ^ 2)] at E
  --> E : 1 * ((∑ i, ∫ (x : Cf 24), kin ψ i x) + ((∫ (x : Cf 24), (∑ i, …) * ‖ψ x‖ ^ 2 + (1 / 2 * …) * ‖ψ x‖ ^ 2) + (ENN + 24 * chem - ELong + K')) - En ψ) ≤ …
  rw [integral_add (B1.imul s.1.i2) ((B2.cmul _).imul s.1.i2)] at E; simp only [mul_assoc (1 / 2 : ℝ), integral_const_mul] at E
  --> E : 1 * ((∑ i, ∫ (x : Cf 24), kin ψ i x) + (∫ (a : Fin 24 → Space), (∑ i, (ptn 1 (a i) + -1 * ∑ i_1 ∈ range 3, ucl i_1 (a i) + V' (a i))) * ‖ψ a‖ ^ 2 ∂volume + 1 / 2 * ∫ (a : Fin 24 → Space), (∑ i, ∑ j, if i = j then 0 else ∑ c ∈ range 3, Wcl c (a i, a j) + W' (a i, a j)) * ‖ψ a‖ ^ 2 ∂volume + (ENN + 24 * chem - ELong + K')) - En ψ) ≤ …
  rw [← r _ bV, ← p _ bW, ← k, rho_add _ (b1.add ((Bd.sum _ bu).cmul (-1))) bV', pr_add _ (Bd.sum _ bw) bW', rho_add _ b1 ((Bd.sum _ bu).cmul (-1)), rho_cmul, rho_sum _ _ bu, pr_sum _ _ bw, rho, Fin.sum_univ_two, Fin.sum_univ_two] at E
  --> E : 1 * (t 0 + t 1 + (((∫ (x : Space), ptn 1 x * ‖(pt 0 x) Ψ‖ ^ 2) + ∫ (x : Space), ptn 1 x * ‖(pt 1 x) Ψ‖ ^ 2) + -1 * ∑ i ∈ range 3, rho Ψ (ucl i) + rho Ψ V' + 1 / 2 * (∑ i ∈ range 3, pr Ψ (Wcl i) + pr Ψ W') + (ENN + 24 * chem - ELong + K')) - En ψ) ≤ (24 * (1 / 1000000) + 8 * ↑24 * 0) * (t 0 + t 1)
  obtain ⟨_, d0, t0⟩ := D 0; obtain ⟨_, d1, t1⟩ := D 1
  --> w✝¹ : (SW → ℝ) → ℝ → Prop;  d0 : Dens Ψ 0 w✝¹;  t0 : w✝¹ Tq (t 0);  w✝ : (SW → ℝ) → ℝ → Prop
  --> d1 : Dens Ψ 1 w✝;  t1 : w✝ Tq (t 1)
  have s0 := one_spin d0 n t0 le_rfl zero_le_one; have s1 := one_spin d1 n t1 zero_le_one le_rfl
  have A := rle fun c (h : c < 3) => show s2 (an c) (fun a b => Del c a b * ∑ σ, inner ℝ ((phs c).a σ (phi c a) Ψ) ((phs c).a σ (phi c b) Ψ)) -
    (∑ σ, ∫ x, ptn (3 + c) x * ‖(phs c).p σ x Ψ - ∑ b ∈ range (an c), phi c b x • (phs c).a σ (phi c b) Ψ‖ ^ 2) - EAt c + rho Ψ (ucl c) ≤ pr Ψ (Wcl c) / 2 from atom_ok h (ctx h Ψ n) rfl rfl (ptn_bd (by omega)) (ckLam h)
  --> A : ∑ i ∈ range 3, (((s2 (an i) fun a b => Del i a b * ∑ σ, inner ℝ ((((phs i).a σ) (phi i a)) Ψ) ((((phs i).a σ) (phi i b)) Ψ)) - ∑ σ, ∫ (x : Space), ptn (3 + i) x * ‖(phs i).p σ x Ψ - ∑ b ∈ range (an i), ↑(phi i b) x • (((phs i).a σ) (phi i b)) Ψ‖ ^ 2) - EAt i + rho Ψ (ucl i)) ≤ ∑ i ∈ range 3, pr Ψ (Wcl i) / 2
  have e : ∀ c σ x, ‖(phs c).p σ x Ψ - ∑ b ∈ range (an c), phi c b x • (phs c).a σ (phi c b) Ψ‖ = ‖pt σ x Ψ - ∑ b ∈ range (an c), chi c b x • ann σ (chi c b) Ψ‖ := fun c σ x => by
    --> c : ℕ;  σ : Fin 2;  x : Space
    --> ⊢ ‖(phs c).p σ x Ψ - ∑ b ∈ range (an c), ↑(phi c b) x • (((phs c).a σ) (phi c b)) Ψ‖ = ‖(pt σ x) Ψ - ∑ b ∈ range (an c), ↑(chi c b) x • ((ann σ) (chi c b)) Ψ‖
    rw [← one_mul ‖_‖, ← (phs c).n x, ← norm_smul, smul_sub, Ph.p, smul_smul, Complex.mul_conj', (phs c).n, smul_sum]
    --> ⊢ ‖↑1 ^ 2 • (pt σ x) Ψ - ∑ x_1 ∈ range (an c), (phs c).f x • ↑(phi c x_1) x • (((phs c).a σ) (phi c x_1)) Ψ‖ = …
    simp only [Complex.ofReal_one, one_pow, one_smul, FS.rsmul, smul_smul, chi, Ph.o_apply, Ph.a_def]
  simp only [e] at A; rw [integral_const_mul, u] at s1
  --> A : ∑ x ∈ range 3, (((s2 (an x) fun a b => Del x a b * ∑ σ, inner ℝ ((((phs x).a σ) (phi x a)) Ψ) ((((phs x).a σ) (phi x b)) Ψ)) - ∑ x_1, ∫ (x_2 : Space), ptn (3 + x) x_2 * ‖(pt x_1 x_2) Ψ - ∑ b ∈ range (an x), ↑(chi x b) x_2 • ((ann x_1) (chi x b)) Ψ‖ ^ 2) - EAt x + rho Ψ (ucl x)) ≤ ∑ i ∈ range 3, pr Ψ (Wcl i) / 2
  simp only [Ph.a_def, s2, Fin.sum_univ_two, mul_add, sum_add_distrib, sum_sub_distrib, ← sum_div] at A
  simp only [ELo, EOne, chi, sum_add_distrib, sub_mul, sum_sub_distrib, mul_assoc, ← mul_sum _ _ (-1 : ℝ), ← mul_sum _ _ (2 : ℝ), zero_mul, one_mul, sum_const_zero] at s0 s1 ⊢
  --> ⊢ 20 / 3.369 + 64 / 6.399 + 80 / 3.03 + 24 * chem - ELong - (2 * ∑ i ∈ range nv, vD i * VG i i - ∑ x ∈ range nv, vT x * VG x x) - EGl - ∑ c ∈ range 3, EAt c - 78 / 5 ≤ En ψ + 1.3 * (↑up - 12)
  unfold ENN at E; simp only [chi] at A; unfold TAU at s0 s1; push_cast at E; /-> E : 1 * (t 0 + t 1 + (… + (20 / 3.369 + 64 / 6.399 + 80 / 3.03 + 24 * chem - ELong + K')) - En ψ) ≤ (24 * (1 / 1000000) + 8 * 24 * 0) * (t 0 + t 1) -/ linarith [q' Ψ n]
lemma bounds {lo hi : ℝ} (a : lo ≤ ELo) (b : EUp < hi) (z : lo ≤ -100) : Claim lo ∧ ¬Claim hi := by
  constructor
  --> ⊢ Claim lo
  · refine le_ciInf fun up => ?_; rw [field_eq, ← sub_le_iff_le_add]
    --> up : Fin 25  ⊢ lo - 1.3 * (↑↑up - 12) ≤ sInf {E | ∃ ψ, St (↑up) ψ ∧ E = En ψ}
    refine Real.le_sInf ?_ (by linarith [up.val.cast_nonneg (α := ℝ)])
    --> ⊢ ∀ x ∈ {E | ∃ ψ, St (↑up) ψ ∧ E = En ψ}, lo - 1.3 * (↑↑up - 12) ≤ x
    rintro _ ⟨ψ, s, rfl⟩; /-> ψ : Cf 24 → ℂ;  s : St (↑up) ψ  ⊢ lo - 1.3 * (↑↑up - 12) ≤ En ψ -/ linarith [lower s (by omega)]
  --> ⊢ ¬Claim hi
  intro h
  --> h : Claim hi  ⊢ False
  have k : hi ≤ energyInField 1.3 24 7 nuclei := le_trans h (ciInf_le (Finite.bddBelow_range _) (7 : Fin 25))
  rw [field_eq] at k
  --> k : hi ≤ sInf {E | ∃ ψ, St 7 ψ ∧ E = En ψ} + 1.3 * (↑7 - 12)
  linarith [upper (L := hi + 13 / 2) fun ψ s => by
    --> ψ : Cf 24 → ℂ;  s : St 7 ψ  ⊢ hi + 13 / 2 ≤ En ψ
    have := csInf_le (s := {E | ∃ ψ : Cf 24 → ℂ, St 7 ψ ∧ E = En ψ}) ⟨ELo, by rintro _ ⟨ψ, s, rfl⟩; have := lower s (by omega); push_cast at this; linarith⟩ ⟨ψ, s, rfl⟩
    --> this : sInf {E | ∃ ψ, St 7 ψ ∧ E = En ψ} ≤ En ψ
    push_cast at k; /-> k : hi ≤ sInf {E | ∃ ψ, St 7 ψ ∧ E = En ψ} + 1.3 * (7 - 12) -/ linarith]
end
end
end PartM
theorem main : Facts → Claim (-445.6059) ∧ ¬Claim (-440.7687) :=
  fun h => haveI : HF := ⟨h⟩; bounds (le_trans (by norm_num) fFin.1) (fFin.2.trans_le (by norm_num)) (by norm_num)
```
